# Unrestricted Hartree-Fock energy of LiMgHF: bounds proved in Lean

## Problem

I want rigorous lower and upper bounds on the unrestricted Hartree-Fock energy of a model transition state for passing a hydrogen atom from HF to LiMg, in hartree. I mean the global infimum over 13 spin-up and 12 spin-down real orbitals, orthonormal within each spin, with no spatial symmetry imposed. The model is nonrelativistic, with no basis set. The nuclei are fixed points, and the energy includes their repulsion. The Lean file below gives their positions in bohr.

## Result

The exact value is between -52942.0 and -307.0658757. The bounds differ by 99% of the size of the lower one.

## The claim in Lean 4

```lean
import Mathlib

open MeasureTheory

abbrev Space := EuclideanSpace ℝ (Fin 3)

/-- `N` quantum particles: their masses, their potential energy, and a condition on their wave function. -/
structure Particles (N : ℕ) where
  mass : Fin N → ℝ
  potential : (Fin N → Space) → ℝ
  Allowed : ((Fin N → Space) → ℝ) → Prop

def Particles.IsState {N : ℕ} (S : Particles N) (ψ : (Fin N → Space) → ℝ) : Prop :=
  ContDiff ℝ (⊤ : ℕ∞) ψ ∧ HasCompactSupport ψ ∧ S.Allowed ψ ∧ ∫ x, ψ x ^ 2 = 1

noncomputable def kinetic {N : ℕ} (mass : Fin N → ℝ) (ψ : (Fin N → Space) → ℝ)
    (x : Fin N → Space) : ℝ :=
  ∑ i, ∑ k, fderiv ℝ ψ x (Pi.single i (EuclideanSpace.single k 1)) ^ 2 / (2 * mass i)

noncomputable def Particles.energy {N : ℕ} (S : Particles N) (ψ : (Fin N → Space) → ℝ) : ℝ :=
  ∫ x, (kinetic S.mass ψ x + S.potential x * ψ x ^ 2)

noncomputable def Particles.groundEnergy {N : ℕ} (S : Particles N) : ℝ :=
  sInf (S.energy '' {ψ | S.IsState ψ})

/-- The Pauli principle for electrons, of which the first `up` have spin up and the rest spin down. -/
def Pauli {N : ℕ} (up : ℕ) (ψ : (Fin N → Space) → ℝ) : Prop :=
  ∀ i j : Fin N, i ≠ j → (i.val < up ↔ j.val < up) → ∀ x, ψ (x ∘ Equiv.swap i j) = -ψ x

/-- The Coulomb energy of electrons at `x`, among nuclei given as (charge, position). -/
noncomputable def coulomb {N : ℕ} (nuclei : List (ℝ × Space)) (x : Fin N → Space) : ℝ :=
  ∑ i, ((∑ j ∈ Finset.Iio i, 1 / ‖x i - x j‖) - (nuclei.map fun n => n.1 / ‖x i - n.2‖).sum)

/-- The Coulomb repulsion of the nuclei, with each pair counted once. -/
noncomputable def nuclearRepulsion : List (ℝ × Space) → ℝ
  | [] => 0
  | n :: rest => (rest.map fun m => n.1 * m.1 / ‖n.2 - m.2‖).sum + nuclearRepulsion rest

/-- `N` electrons, `up` of them with spin up, among fixed nuclei. -/
noncomputable def molecule (N up : ℕ) (nuclei : List (ℝ × Space)) : Particles N where
  mass _ := 1
  potential x := coulomb nuclei x + nuclearRepulsion nuclei
  Allowed := Pauli up

/-- The same particles, with a further condition on their wave function. -/
def Particles.restrict {N : ℕ} (S : Particles N) (P : ((Fin N → Space) → ℝ) → Prop) : Particles N :=
  { S with Allowed := fun ψ => S.Allowed ψ ∧ P ψ }

/-- The same particles, with `V` added to their potential energy. -/
def Particles.perturb {N : ℕ} (S : Particles N) (V : (Fin N → Space) → ℝ) : Particles N :=
  { S with potential := fun x => S.potential x + V x }

/-- The energy levels, by the min-max principle. They are counted from 0, with multiplicity. -/
noncomputable def Particles.level {N : ℕ} (S : Particles N) (k : ℕ) : ℝ :=
  sInf {E | ∃ ψ : Fin (k + 1) → (Fin N → Space) → ℝ, ∀ c : Fin (k + 1) → ℝ, ∑ a, c a ^ 2 = 1 →
    S.IsState (∑ a, c a • ψ a) ∧ S.energy (∑ a, c a • ψ a) ≤ E}

noncomputable def mean {N : ℕ} (f ψ : (Fin N → Space) → ℝ) : ℝ :=
  ∫ x, f x * ψ x ^ 2

/-- The value of `A` in the ground state, or its least value if there are several: the lower limit of
`A ψ` as the energy of `ψ` tends to the lowest. -/
noncomputable def Particles.groundValue {N : ℕ} (S : Particles N) (A : ((Fin N → Space) → ℝ) → ℝ) : ℝ :=
  sSup {a | ∃ ε > 0, ∀ ψ, S.IsState ψ → S.energy ψ ≤ S.groundEnergy + ε → a ≤ A ψ}

noncomputable def gradientEnergy (φ : Space → ℝ) : ℝ :=
  ∫ r, ∑ k, fderiv ℝ φ r (EuclideanSpace.single k 1) ^ 2 / 2

noncomputable def selfRepulsion (ρ : Space → ℝ) : ℝ :=
  (∫ r, ∫ r', ρ r * ρ r' / ‖r - r'‖) / 2

/-- The classical Coulomb energy of the nuclei and of electrons with the density `ρ`. -/
noncomputable def electrostatic (nuclei : List (ℝ × Space)) (ρ : Space → ℝ) : ℝ :=
  nuclearRepulsion nuclei + selfRepulsion ρ - ∫ r, (nuclei.map fun n => n.1 / ‖r - n.2‖).sum * ρ r

def AreOrbitals {n : ℕ} (φ : Fin n → Space → ℝ) : Prop :=
  (∀ i, ContDiff ℝ (⊤ : ℕ∞) (φ i) ∧ HasCompactSupport (φ i)) ∧
    ∀ i j, ∫ r, φ i r * φ j r = if i = j then 1 else 0

/-- The kinetic and exchange energy of the electrons of one spin. -/
noncomputable def oneSpin {n : ℕ} (φ : Fin n → Space → ℝ) : ℝ :=
  (∑ i, gradientEnergy (φ i)) - ∑ i, ∑ j, selfRepulsion (φ i * φ j)

/-- The energy of the Slater determinant with the spin-up orbitals `α` and the spin-down orbitals `β`. -/
noncomputable def hartreeFock {n m : ℕ} (nuclei : List (ℝ × Space)) (α : Fin n → Space → ℝ)
    (β : Fin m → Space → ℝ) : ℝ :=
  oneSpin α + oneSpin β + electrostatic nuclei fun r => (∑ i, α i r ^ 2) + ∑ i, β i r ^ 2

noncomputable def nuclei : List (ℝ × Space) :=
  [(9, !₂[0, 0, -4.49]), (1, !₂[0, 0, -2.31]), (3, !₂[0, 0, 7.03]),
   (12, !₂[0, 0, 1.802])]

noncomputable def quantity : ℝ :=
  sInf {E | ∃ (α : Fin 13 → Space → ℝ) (β : Fin 12 → Space → ℝ),
    AreOrbitals α ∧ AreOrbitals β ∧ E = hartreeFock nuclei α β}

def Claim (bound : ℝ) : Prop :=
  bound ≤ quantity
```

## Numerical facts

These assertions were checked in ball arithmetic. The proof assumes them, as the proposition `Facts` about exact real numbers, with their definitions in the namespace `Numerics`. A body of `...` stands for an array in the certificate.

```python
# Left out here: 88 repetitive lines, which define qm_gauss_derivative, qm_gauss_coefficient, qm_boys_down, qm_hermite_coulomb, qm_expansion, qm_product, qm_overlap, qm_slopes, qm_triple, qm_cell, qm_below_gaussian, qm_below_shell and more.

def mstep(k: Nat, j: Nat, x: Real, y: Real, w: Real, h: Real) -> Real:
    return x if k == 0 else y if k == 1 else mstep(k - 1, j + 1, y, w * y + real(j + 1) * h * x, w, h)
def mtwo(i: Nat, j: Nat, k: Nat, u: Real, v: Real, w: Real, h: Real) -> Real:
    return (mstep(k, 0, 1, w, w, h) if j == 0 else mtwo(i, j - 1, k + 1, u, v, w, h) + v * mtwo(i, j - 1, k, u, v, w, h)) if i == 0 else mtwo(i - 1, j, k + 1, u, v, w, h) + u * mtwo(i - 1, j, k, u, v, w, h)
def triw(a: Real, A: Real, b: Real, B: Real, c: Real, C: Real, l: Real) -> Real:
    return (l - a * (C - A) - b * (C - B)) / (a + b + c)
def trik(a: Real, A: Real, b: Real, B: Real, c: Real, C: Real, l: Real) -> Real:
    return exp((l * (l - 2 * (a * (C - A) + b * (C - B))) - a * b * (A - B) ** 2 - c * (a * (C - A) ** 2 + b * (C - B) ** 2)) / (a + b + c)) * sqrt(PI / (a + b + c))
# The integral of (x-A)^i (x-B)^j (x-C)^k exp(-a (x-A)^2 - b (x-B)^2 - c (x-C)^2 + 2 l (x-C)).
def tri(a: Real, A: Real, i: Nat, b: Real, B: Real, j: Nat, c: Real, C: Real, k: Nat, l: Real) -> Real:
    return trik(a, A, b, B, c, C, l) * mtwo(i, j, k, C - A, C - B, triw(a, A, b, B, c, C, l), 1 / (2 * (a + b + c)))
# The integral of x^n exp(-p x^2) over the half line, and from 0 to x.
def hm(n: Nat, p: Real) -> Real:
    return sqrt(PI / p) / 2 if n == 0 else 1 / (2 * p) if n == 1 else real(n - 1) / (2 * p) * hm(n - 2, p)
def cm(n: Nat, h: Real, x: Real, e: Real, f: Real) -> Real:
    return f if n == 0 else -h * e if n == 1 else h * (real(n - 1) * cm(n - 2, h, x, e, f) - x ** (n - 1) * e)
def cm0(p: Real, x: Real) -> Real:
    return sqrt(PI / p) / 2 * erf(sqrt(p) * x)
def wtri(kap: Nat, a: Real, A: Real, i: Nat, b: Real, B: Real, j: Nat, c: Real, C: Real, k: Nat) -> Real:
    return tri(a, A, i, b, B, j, c, C, k, 0) if kap == 0 else hm(i + j + k + 1, a + b + c)
# The kinetic energy operator on (x-A)^n exp(-a (x-A)^2) has three terms.
def kc(kap: Nat, m: Nat, a: Real, n: Nat, w: Nat) -> Real:
    return (real(m * m) - real(n * (n + kap - 1))) / 2 if w == 0 else a * real(2 * n + 1 + kap) if w == 1 else -2 * a * a
def kn(n: Nat, w: Nat) -> Nat:
    return n + 2 * w - 2
# The product of two such functions.
def pco(a: Real, A: Real, i: Nat, b: Real, B: Real, j: Nat, n: Nat) -> Real:
    return exp(-(a * b / (a + b)) * (A - B) ** 2) * sum((b * (B - A) / (a + b)) ** (i - k) * choose(i, k) * ((a * (A - B) / (a + b)) ** (j - l) * choose(j, l)) if k + l == n else 0 for k in range(i + 1) for l in range(j + 1))
def pce(a: Real, A: Real, b: Real, B: Real) -> Real:
    return A + b * (B - A) / (a + b)
def dmin(lo: Real, hi: Real, c: Real) -> Real:
    return max(max(lo - c, c - hi), 0)
def dmax(lo: Real, hi: Real, c: Real) -> Real:
    return max(hi - c, c - lo)
def nucz(c: Nat) -> Real:
    return -4.49 if c == 0 else -2.31 if c == 1 else 7.03 if c == 2 else 1.802
def nucq(c: Nat) -> Real:
    return 9 if c == 0 else 1 if c == 1 else 3 if c == 2 else 12
def cend(c: Nat) -> Real: ...
@table(200)
def cen(c: Nat) -> Real:
    return nucz(c) if c < 4 else cend(c)

def tau() -> Real: ...
def peps() -> Real: ...
def nU() -> Nat: ...
def nUG() -> Nat: ...
def uga(g: Nat) -> Real: ...
def ugr(t: Nat) -> Nat: ...
def uza(t: Nat) -> Real: ...
def uzc(t: Nat) -> Nat: ...
def ulam(t: Nat) -> Real: ...
def unuc(t: Nat) -> Real: ...
def uhar(t: Nat) -> Real: ...
def ubet(t: Nat) -> Real: ...
def uloc(t: Nat) -> Real: ...
@table(nU())
def uco(t: Nat) -> Real:
    return uhar(t) - unuc(t) - ubet(t) / 2 - uloc(t)
def nH() -> Nat: ...
def hsa(h: Nat) -> Real: ...
def hsb(h: Nat) -> Real: ...
def hsc(h: Nat) -> Nat: ...
def hsN(h: Nat) -> Nat: ...
def znc() -> Nat: ...
def rnc() -> Nat:
    return 1
def kdl(a: Nat, b: Nat) -> Real:
    return 1.0 if a == b else 0.0
def zm(b: Nat) -> Nat:
    return 0
def rm(b: Nat) -> Nat:
    return b
def zZ(c: Nat) -> Real:
    return cen(c)
def rZ(c: Nat) -> Real:
    return 0
def znu() -> Nat:
    return nU()
def rnu() -> Nat:
    return nUG()
def zua(t: Nat) -> Real:
    return uza(t)
def rua(t: Nat) -> Real:
    return uga(t)
def zcl(c: Nat) -> Nat:
    return c
def rcl(c: Nat) -> Nat:
    return 0
def zuc(t: Nat) -> Nat:
    return uzc(t)
def ruc(t: Nat) -> Nat:
    return 0
def zgr(t: Nat) -> Nat:
    return ugr(t)
def rgr(t: Nat) -> Nat:
    return t
@table(4, nU())
def zcu(k: Nat, t: Nat) -> Real:
    return uco(t) if k < 2 else -uco(t) if k == 2 else -(uco(t) ** 2 / ulam(t))
@table(4, nU())
def zcr(k: Nat, t: Nat) -> Real:
    return -(uco(t) ** 2 / ulam(t)) if k == 2 else 0
def rcu(k: Nat, t: Nat) -> Real:
    return real(1) if k < 3 else real(0)
def rcr(k: Nat, t: Nat) -> Real:
    return real(0) if k < 3 else real(1)
assert 0 < tau() and 0 <= peps() and peps() <= 1 and 0 < nU() and 4 <= znc()
assert all(0 < hsa(h) and 0 < hsb(h) and hsc(h) < 4 and hsN(h) <= 62 for h in range(nH()))
def zn(b: Nat) -> Nat: ...
def znm() -> Nat: ...
def znf(b: Nat) -> Nat: ...
def zfmx() -> Nat: ...
def zf(b: Nat, a: Nat) -> Nat: ...
def zk(b: Nat, a: Nat) -> Nat: ...
def zfa(b: Nat, f: Nat) -> Real: ...
def zfc(b: Nat, f: Nat) -> Nat: ...
def zfk(b: Nat, f: Nat) -> Nat: ...
def zC0(b: Nat, i: Nat, a: Nat) -> Real: ...
def zN(b: Nat) -> Nat: ...
def zNm() -> Nat: ...
def zX(b: Nat, i: Nat) -> Real: ...
def zth(b: Nat, i: Nat) -> Real: ...
def zLam(b: Nat, a: Nat, c: Nat) -> Real: ...
def zH(b: Nat, s: Nat, a: Nat, c: Nat) -> Real: ...
def zw0(b: Nat, c: Nat) -> Real: ...
def zw1(b: Nat, c: Nat) -> Real: ...
def zT(b: Nat, a: Nat, c: Nat) -> Real: ...
def za(b: Nat, a: Nat) -> Real:
    return zfa(b, zf(b, a))
def zA(b: Nat, a: Nat) -> Real:
    return zZ(zfc(b, zf(b, a)))
assert all(zf(b, a) < znf(b) and 0 < za(b, a) and zk(b, a) + 2 <= zfk(b, zf(b, a)) and (0 == 0 or zk(b, a) == zm(b) or zk(b, a) == zm(b) + 2) for b in range(2) for a in range(zn(b)))
def zpv(b: Nat, a: Nat, p: Real, P: Real, n: Nat) -> Real:
    return wtri(0, za(b, a), zA(b, a), zk(b, a), p, P, n, 0, 0, 0)
@table(2, znm(), znm())
def zS0(b: Nat, a: Nat, c: Nat) -> Real:
    return zpv(b, a, za(b, c), zA(b, c), zk(b, c)) if a < zn(b) and c < zn(b) else 0
@table(2, znm(), znm())
def zS1(b: Nat, j: Nat, a: Nat) -> Real:
    return sum(zC0(b, j, c) * zS0(b, a, c) for c in range(zn(b)))
@table(2, znm(), znm())
def zS2(b: Nat, i: Nat, j: Nat) -> Real:
    return sum(zC0(b, i, a) * zS1(b, j, a) for a in range(zn(b)))
@table(2, znm(), znm())
def zL(b: Nat, i: Nat, j: Nat) -> Real:
    return ((zS2(b, i, j) - sum(zL(b, i, k) * zL(b, j, k) for k in range(j))) / zL(b, j, j) if j < i else sqrt(zS2(b, i, j) - sum(zL(b, i, k) * zL(b, i, k) for k in range(j)))) if i < zn(b) and j <= i else 0
assert all(0 < zL(b, i, i) for b in range(2) for i in range(zn(b)))
@table(2, znm(), znm())
def zC(b: Nat, i: Nat, a: Nat) -> Real:
    return (zC0(b, i, a) - sum(zL(b, i, k) * zC(b, k, a) for k in range(i))) / zL(b, i, i) if i < zn(b) and a < zn(b) else 0
@table(2, zNm() + 1)
def zmu(b: Nat, i: Nat) -> Real:
    return (zX(b, i + 1) ** (0 + 1) - zX(b, i) ** (0 + 1)) / (0 + 1)
@table(2, zNm() + 1)
def zq(b: Nat, i: Nat) -> Real:
    return (0 if zm(b) == 0 else real(zm(b)) ** 2 / (2 * zX(b, i + 1) ** 2)) + 2 * tau() - zth(b, i)
def zw(b: Nat, i: Nat) -> Real:
    return zq(b, i) + peps() / (zX(b, i + 1) - zX(b, i)) ** 2
assert all(zX(b, i) < zX(b, i + 1) and (0 == 0 or 0 <= zX(b, i)) and 0 < zw(b, i) and 0 < zth(b, i) for b in range(2) for i in range(zN(b) + 1))
@table(2, 1, zNm() + 1)
def zww(b: Nat, k: Nat, i: Nat) -> Real:
    return (1 / zw(b, i) if k == 0 else 1 / zth(b, i)) - 1 / tau()
@table(2, zfmx(), zfmx())
def zP(b: Nat, f: Nat, g: Nat) -> Real:
    return pce(zfa(b, f), zZ(zfc(b, f)), zfa(b, g), zZ(zfc(b, g)))
@table(2, zfmx(), zfmx(), zNm() + 2)
def zE0(b: Nat, f: Nat, g: Nat, i: Nat) -> Real:
    return cm0(zfa(b, f) + zfa(b, g), zX(b, i) - zP(b, f, g)) if g <= f and f < znf(b) and i < zN(b) + 2 else 0
@table(2, zfmx(), zfmx(), zNm() + 2)
def zE1(b: Nat, f: Nat, g: Nat, i: Nat) -> Real:
    return exp(-(zfa(b, f) + zfa(b, g)) * (zX(b, i) - zP(b, f, g)) ** 2) if g <= f and f < znf(b) and i < zN(b) + 2 else 0
@table(2, 1, zfmx(), zfmx(), 31)
def zMw(b: Nat, k: Nat, f: Nat, g: Nat, n: Nat) -> Real:
    h = 1 / (2 * (zfa(b, f) + zfa(b, g)))
    @table(zN(b) + 2 if g <= f and f < znf(b) and n <= zfk(b, f) + zfk(b, g) else 0)
    def cu(i: Nat) -> Real:
        return cm(n + 0, h, zX(b, i) - zP(b, f, g), zE1(b, f, g, i), zE0(b, f, g, i))
    return sum(zww(b, k, i) * (cu(i + 1) - cu(i)) for i in range(zN(b) + 1)) if g <= f and f < znf(b) and n <= zfk(b, f) + zfk(b, g) else 0
def zG0(b: Nat, k: Nat, a: Nat, i: Nat, c: Nat, j: Nat) -> Real:
    return 1 / tau() * wtri(0, za(b, a), zA(b, a), i, za(b, c), zA(b, c), j, 0, 0, 0) + sum(pco(za(b, a), zA(b, a), i, za(b, c), zA(b, c), j, n) * zMw(b, k, zf(b, a), zf(b, c), n) for n in range(i + j + 1))
def zG(b: Nat, k: Nat, a: Nat, i: Nat, c: Nat, j: Nat) -> Real:
    return zG0(b, k, a, i, c, j) if zf(b, c) <= zf(b, a) else zG0(b, k, c, j, a, i)
def zkw(b: Nat, s: Nat, a: Nat, w: Nat) -> Real:
    return 1 if s == 0 else kc(0, zm(b), za(b, a), zk(b, a), w)
def zkp(b: Nat, s: Nat, a: Nat, w: Nat) -> Nat:
    return zk(b, a) if s == 0 else kn(zk(b, a), w)
@table(2, 2, 2, znm(), znm())
def zM0(b: Nat, s: Nat, t: Nat, a: Nat, c: Nat) -> Real:
    return sum(zkw(b, s, a, w) * sum(zkw(b, t, c, v) * zG(b, 0, a, zkp(b, s, a, w), c, zkp(b, t, c, v)) for v in range(2 * t + 1)) for w in range(2 * s + 1)) if a < zn(b) and c < zn(b) else 0
@table(2, 2, 2, znm(), znm())
def zM1(b: Nat, s: Nat, t: Nat, j: Nat, a: Nat) -> Real:
    return sum(zC(b, j, c) * zM0(b, s, t, a, c) for c in range(zn(b)))
def zcum(p: Real, P: Real, n: Nat, x: Real) -> Real:
    return cm(n, 1 / (2 * p), x - P, exp(-p * (x - P) ** 2), cm0(p, x - P))
@table(2, 2, zNm() + 1, znm())
def zB0(b: Nat, s: Nat, i: Nat, a: Nat) -> Real:
    return sum(zkw(b, s, a, w) * (zcum(za(b, a), zA(b, a), zkp(b, s, a, w) + 0, zX(b, i + 1)) - zcum(za(b, a), zA(b, a), zkp(b, s, a, w) + 0, zX(b, i))) for w in range(2 * s + 1)) if a < zn(b) else 0
@table(2, 2, znm(), zNm() + 1)
def zB(b: Nat, s: Nat, j: Nat, i: Nat) -> Real:
    return sum(zC(b, j, a) * zB0(b, s, i, a) for a in range(zn(b)))
@table(2, zNm() + 1)
def zmw(b: Nat, i: Nat) -> Real:
    return 1 / (zmu(b, i) * zw(b, i))
@table(2, 2, 2, znm(), znm())
def zD(b: Nat, s: Nat, t: Nat, a: Nat, c: Nat) -> Real:
    return sum(zC(b, a, d) * zM1(b, s, t, c, d) for d in range(zn(b))) - sum(zmw(b, i) * (zB(b, s, a, i) * zB(b, t, c, i)) for i in range(zN(b) + 1))
@table(2, zNm() + 1, znm())
def zZZ(b: Nat, i: Nat, a: Nat) -> Real:
    return sum(zLam(b, a, c) * zB(b, 0, c, i) for c in range(zn(b)))
@table(2, zNm() + 1, znm())
def zZD(b: Nat, i: Nat, c: Nat) -> Real:
    return 2 * zB(b, 0, c, i) - sum(zZZ(b, i, a) * zD(b, 0, 0, a, c) for a in range(zn(b)))
@table(2, 2, znm(), znm())
def zDH(b: Nat, s: Nat, d: Nat, a: Nat) -> Real:
    return sum(zH(b, t, a, c) * zD(b, s, t, d, c) for t in range(2) for c in range(zn(b)))
@table(2, znm(), znm())
def zNN(b: Nat, a: Nat, d: Nat) -> Real:
    return kdl(a, d) - zH(b, 1, a, d)
@table(2, zNm() + 1, znm())
def zWW(b: Nat, i: Nat, a: Nat) -> Real:
    return sum(zZZ(b, i, d) * zDH(b, 0, d, a) for d in range(zn(b))) + sum(zZZ(b, i, d) * zNN(b, a, d) for d in range(zn(b))) - sum(zH(b, s, a, d) * zB(b, s, d, i) for s in range(2) for d in range(zn(b)))
@table(2, znm(), znm())
def zCM(b: Nat, a: Nat, p: Nat) -> Real:
    return sum(zH(b, 1, a, d) * zC(b, d, p) for d in range(zn(b)))
@table(2, znm(), znm())
def zT0(b: Nat, a: Nat, c: Nat) -> Real:
    return sum(kc(0, zm(b), za(b, a), zk(b, a), w) * zpv(b, c, za(b, a), zA(b, a), kn(zk(b, a), w)) for w in range(3))
@table(2, znm(), znm())
def zTM(b: Nat, c: Nat, a: Nat) -> Real:
    return sum(zCM(b, c, d) * zT0(b, a, d) for d in range(zn(b)))
def zQQ(b: Nat, a: Nat, c: Nat) -> Real:
    return sum(zCM(b, a, d) * zTM(b, c, d) for d in range(zn(b))) + 2 * tau() * (zH(b, 1, a, c) + sum(zH(b, 1, a, d) * zNN(b, c, d) for d in range(zn(b)))) - 2 * sum(zH(b, 0, a, d) * zNN(b, c, d) for d in range(zn(b))) - sum(zH(b, s, a, d) * zDH(b, s, d, c) for s in range(2) for d in range(zn(b))) - zT(b, a, c)
assert all(psd(zN(b) + 1 + zn(b), lambda i, j: ((1 - peps()) * (sum((zX(b, k + 1) ** 0) ** 2 / (zmu(b, k) + zmu(b, k + 1)) * ((kdl(k + 1, i) - kdl(k, i)) * (kdl(k + 1, j) - kdl(k, j))) if k <= i and i <= k + 1 else 0 for k in range(zN(b))) if i <= j + 1 and j <= i + 1 else 0) + (zq(b, i) * zmu(b, i) if i == j else 0) + sum(zZZ(b, j, c) * zZD(b, i, c) for c in range(zn(b))) if j < zN(b) + 1 else zWW(b, i, j - (zN(b) + 1))) if i < zN(b) + 1 else (zWW(b, j, i - (zN(b) + 1)) if j < zN(b) + 1 else zQQ(b, i - (zN(b) + 1), j - (zN(b) + 1)))) and psd(zn(b), lambda i, j: zT(b, i, j)) for b in range(2))
def zdm(b: Nat, i: Nat, c: Real) -> Real:
    return max(max(0 if i == 0 else zX(b, i - 1) - c, 0 if zN(b) + 1 < i else c - zX(b, i)), 0) ** 2
def zTh(b: Nat, i: Nat) -> Real:
    return tau() if i == 0 or zN(b) + 1 < i else zth(b, i - 1)
@table(2, zNm() + 3, znu())
def zhi(b: Nat, i: Nat, t: Nat) -> Real:
    return exp(-min(zua(t) * zdm(b, i, zZ(zuc(t))), 100))
@table(2, zNm() + 3, znu())
def zlo(b: Nat, i: Nat, t: Nat) -> Real:
    return 0 if i == 0 or zN(b) + 1 < i else exp(-zua(t) * dmax(zX(b, i - 1), zX(b, i), zZ(zuc(t))) ** 2)
assert all(0 <= zw1(b, c) and all((0 == 1 and i == 0 and zX(b, 0) <= 0) or 1 <= (zw0(b, c) + zw1(b, c) * zdm(b, i, zZ(c))) * zTh(b, i) for i in range(zN(b) + 3)) for b in range(2) for c in range(znc()))
def zW(b: Nat, c: Nat, p: Real, P: Real, i: Nat, q: Real, Q: Real, j: Nat, u: Real) -> Real:
    return zw0(b, c) * wtri(0, p, P, i, q, Q, j, u, zZ(c), 0) + zw1(b, c) * wtri(0, p, P, i, q, Q, j, u, zZ(c), 2)
def zWp(b: Nat, c: Nat, a: Nat, d: Nat, u: Real) -> Real:
    return zW(b, c, za(b, a), zA(b, a), zk(b, a), za(b, d), zA(b, d), zk(b, d), u) if a < zn(b) and d < zn(b) else 0
@table(2, znc(), znm(), znm())
def zW0(b: Nat, c: Nat, a: Nat, d: Nat) -> Real:
    return zWp(b, c, a, d, 0)
@table(2, znc(), znm(), znm())
def zW1(b: Nat, c: Nat, j: Nat, a: Nat) -> Real:
    return sum(zC(b, j, d) * zW0(b, c, a, d) for d in range(zn(b)))
@table(2, znc(), znm(), znm())
def zWg(b: Nat, c: Nat, i: Nat, j: Nat) -> Real:
    return sum(zC(b, i, a) * zW1(b, c, j, a) for a in range(zn(b)))
@table(2, znu(), znm(), znm())
def zU1(b: Nat, t: Nat, a: Nat, d: Nat) -> Real:
    return zWp(b, zuc(t), a, d, zua(t))
@table(2, znu(), znm(), znm())
def zUU(b: Nat, t: Nat, i: Nat, j: Nat) -> Real:
    return wtri(0, za(b, i), zA(b, i), zk(b, i), za(b, j), zA(b, j), zk(b, j), zua(t), zZ(zuc(t)), 0) if i < zn(b) and j < zn(b) else 0
@table(2, znu(), znm(), znm())
def zUV(b: Nat, t: Nat, a: Nat, i: Nat) -> Real:
    return sum(zC(b, i, d) * zUU(b, t, a, d) for d in range(zn(b))) if a < zn(b) and i < zn(b) else 0
@table(2, znu(), znm(), znm())
def zUH(b: Nat, t: Nat, a: Nat, i: Nat) -> Real:
    return sum(zC(b, i, d) * zU1(b, t, a, d) for d in range(zn(b))) - sum(zUV(b, t, a, j) * zWg(b, zuc(t), i, j) for j in range(zn(b))) / 2 if a < zn(b) and i < zn(b) else 0
def zUR(b: Nat, t: Nat, i: Nat, j: Nat) -> Real:
    return zWp(b, zuc(t), i, j, zua(t) + zua(t)) - sum(zUV(b, t, i, a) * zUH(b, t, j, a) + zUV(b, t, j, a) * zUH(b, t, i, a) for a in range(zn(b)))
@table(2, 4, nUG(), znm(), znm())
def zV0(b: Nat, k: Nat, g: Nat, i: Nat, j: Nat) -> Real:
    return sum(zcu(k, t) * zUU(b, t, i, j) + (0 if zcr(k, t) == 0.0 else zcr(k, t) * zUR(b, t, i, j)) if zgr(t) == g else 0 for t in range(znu())) if i < zn(b) and j <= i else 0
@table(2, 4, nUG(), znm(), znm())
def zV1(b: Nat, k: Nat, g: Nat, j: Nat, a: Nat) -> Real:
    return sum((zC(b, j, c) if k == 0 else zCM(b, j, c)) * zV0(b, k, g, max(a, c), min(a, c)) for c in range(zn(b))) if a < zn(b) and j < zn(b) else 0
@table(2, znm(), znm(), 4, nUG())
def zV(b: Nat, i: Nat, j: Nat, k: Nat, g: Nat) -> Real:
    return sum((zC(b, i, a) if k == 1 else zCM(b, i, a)) * zV1(b, k, g, j, a) for a in range(zn(b))) if i < zn(b) and j < zn(b) else 0
@table(nH(), 132)
def zFN(h: Nat, n: Nat) -> Real:
    return wtri(0, hsa(h) + hsb(h), zZ(hsc(h)), 0, hsa(h) + hsb(h), zZ(hsc(h)), 0, 0, zZ(hsc(h)), n)
@table(2, nH(), 66, znm())
def zFP(b: Nat, h: Nat, n: Nat, a: Nat) -> Real:
    return wtri(0, za(b, a), zA(b, a), zk(b, a), hsa(h) + hsb(h), zZ(hsc(h)), 0, 0, zZ(hsc(h)), n) if n < hsN(h) + 4 and a < zn(b) else 0
@table(2, nH(), znm(), 64)
def zFV(b: Nat, h: Nat, i: Nat, n: Nat) -> Real:
    return sum(zC(b, i, a) * zFP(b, h, n, a) for a in range(zn(b))) if n < hsN(h) + 2 and i < zn(b) else 0
@table(2, nH(), 64)
def zFE(b: Nat, h: Nat, n: Nat) -> Real:
    @table(zn(b))
    def M(a: Nat) -> Real:
        return zw0(b, zcl(hsc(h))) * zFP(b, h, n, a) + zw1(b, zcl(hsc(h))) * zFP(b, h, n + 2, a)
    return zw0(b, zcl(hsc(h))) * zFN(h, n + n) + zw1(b, zcl(hsc(h))) * zFN(h, n + n + 2) - 2 * sum(zFV(b, h, i, n) * (sum(zC(b, i, a) * M(a) for a in range(zn(b))) - sum(zFV(b, h, j, n) * zWg(b, zcl(hsc(h)), i, j) for j in range(zn(b))) / 2) for i in range(zn(b))) if n < hsN(h) + 2 else 0
assert all(0 < zua(t) and zuc(t) < znc() and zgr(t) < nUG() for t in range(znu()))
def rn(b: Nat) -> Nat: ...
def rnm() -> Nat: ...
def rnf(b: Nat) -> Nat: ...
def rfmx() -> Nat: ...
def rf(b: Nat, a: Nat) -> Nat: ...
def rk(b: Nat, a: Nat) -> Nat: ...
def rfa(b: Nat, f: Nat) -> Real: ...
def rfc(b: Nat, f: Nat) -> Nat: ...
def rfk(b: Nat, f: Nat) -> Nat: ...
def rC0(b: Nat, i: Nat, a: Nat) -> Real: ...
def rN(b: Nat) -> Nat: ...
def rNm() -> Nat: ...
def rX(b: Nat, i: Nat) -> Real: ...
def rth(b: Nat, i: Nat) -> Real: ...
def rLam(b: Nat, a: Nat, c: Nat) -> Real: ...
def rH(b: Nat, s: Nat, a: Nat, c: Nat) -> Real: ...
def rw0(b: Nat, c: Nat) -> Real: ...
def rw1(b: Nat, c: Nat) -> Real: ...
def rT(b: Nat, a: Nat, c: Nat) -> Real: ...
def ra(b: Nat, a: Nat) -> Real:
    return rfa(b, rf(b, a))
def rA(b: Nat, a: Nat) -> Real:
    return rZ(rfc(b, rf(b, a)))
assert all(rf(b, a) < rnf(b) and 0 < ra(b, a) and rk(b, a) + 2 <= rfk(b, rf(b, a)) and (1 == 0 or rk(b, a) == rm(b) or rk(b, a) == rm(b) + 2) for b in range(12) for a in range(rn(b)))
def rpv(b: Nat, a: Nat, p: Real, P: Real, n: Nat) -> Real:
    return wtri(1, ra(b, a), rA(b, a), rk(b, a), p, P, n, 0, 0, 0)
@table(12, rnm(), rnm())
def rS0(b: Nat, a: Nat, c: Nat) -> Real:
    return rpv(b, a, ra(b, c), rA(b, c), rk(b, c)) if a < rn(b) and c < rn(b) else 0
@table(12, rnm(), rnm())
def rS1(b: Nat, j: Nat, a: Nat) -> Real:
    return sum(rC0(b, j, c) * rS0(b, a, c) for c in range(rn(b)))
@table(12, rnm(), rnm())
def rS2(b: Nat, i: Nat, j: Nat) -> Real:
    return sum(rC0(b, i, a) * rS1(b, j, a) for a in range(rn(b)))
@table(12, rnm(), rnm())
def rL(b: Nat, i: Nat, j: Nat) -> Real:
    return ((rS2(b, i, j) - sum(rL(b, i, k) * rL(b, j, k) for k in range(j))) / rL(b, j, j) if j < i else sqrt(rS2(b, i, j) - sum(rL(b, i, k) * rL(b, i, k) for k in range(j)))) if i < rn(b) and j <= i else 0
assert all(0 < rL(b, i, i) for b in range(12) for i in range(rn(b)))
@table(12, rnm(), rnm())
def rC(b: Nat, i: Nat, a: Nat) -> Real:
    return (rC0(b, i, a) - sum(rL(b, i, k) * rC(b, k, a) for k in range(i))) / rL(b, i, i) if i < rn(b) and a < rn(b) else 0
@table(12, rNm() + 1)
def rmu(b: Nat, i: Nat) -> Real:
    return (rX(b, i + 1) ** (1 + 1) - rX(b, i) ** (1 + 1)) / (1 + 1)
@table(12, rNm() + 1)
def rq(b: Nat, i: Nat) -> Real:
    return (0 if rm(b) == 0 else real(rm(b)) ** 2 / (2 * rX(b, i + 1) ** 2)) + 2 * tau() - rth(b, i)
def rw(b: Nat, i: Nat) -> Real:
    return rq(b, i) + peps() / (rX(b, i + 1) - rX(b, i)) ** 2
assert all(rX(b, i) < rX(b, i + 1) and (1 == 0 or 0 <= rX(b, i)) and 0 < rw(b, i) and 0 < rth(b, i) for b in range(12) for i in range(rN(b) + 1))
@table(12, 1, rNm() + 1)
def rww(b: Nat, k: Nat, i: Nat) -> Real:
    return (1 / rw(b, i) if k == 0 else 1 / rth(b, i)) - 1 / tau()
@table(12, rfmx(), rfmx())
def rP(b: Nat, f: Nat, g: Nat) -> Real:
    return pce(rfa(b, f), rZ(rfc(b, f)), rfa(b, g), rZ(rfc(b, g)))
@table(12, rfmx(), rfmx(), rNm() + 2)
def rE0(b: Nat, f: Nat, g: Nat, i: Nat) -> Real:
    return cm0(rfa(b, f) + rfa(b, g), rX(b, i) - rP(b, f, g)) if g <= f and f < rnf(b) and i < rN(b) + 2 else 0
@table(12, rfmx(), rfmx(), rNm() + 2)
def rE1(b: Nat, f: Nat, g: Nat, i: Nat) -> Real:
    return exp(-(rfa(b, f) + rfa(b, g)) * (rX(b, i) - rP(b, f, g)) ** 2) if g <= f and f < rnf(b) and i < rN(b) + 2 else 0
@table(12, 1, rfmx(), rfmx(), 31)
def rMw(b: Nat, k: Nat, f: Nat, g: Nat, n: Nat) -> Real:
    h = 1 / (2 * (rfa(b, f) + rfa(b, g)))
    @table(rN(b) + 2 if g <= f and f < rnf(b) and n <= rfk(b, f) + rfk(b, g) else 0)
    def cu(i: Nat) -> Real:
        return cm(n + 1, h, rX(b, i) - rP(b, f, g), rE1(b, f, g, i), rE0(b, f, g, i))
    return sum(rww(b, k, i) * (cu(i + 1) - cu(i)) for i in range(rN(b) + 1)) if g <= f and f < rnf(b) and n <= rfk(b, f) + rfk(b, g) else 0
def rG0(b: Nat, k: Nat, a: Nat, i: Nat, c: Nat, j: Nat) -> Real:
    return 1 / tau() * wtri(1, ra(b, a), rA(b, a), i, ra(b, c), rA(b, c), j, 0, 0, 0) + sum(pco(ra(b, a), rA(b, a), i, ra(b, c), rA(b, c), j, n) * rMw(b, k, rf(b, a), rf(b, c), n) for n in range(i + j + 1))
def rG(b: Nat, k: Nat, a: Nat, i: Nat, c: Nat, j: Nat) -> Real:
    return rG0(b, k, a, i, c, j) if rf(b, c) <= rf(b, a) else rG0(b, k, c, j, a, i)
def rkw(b: Nat, s: Nat, a: Nat, w: Nat) -> Real:
    return 1 if s == 0 else kc(1, rm(b), ra(b, a), rk(b, a), w)
def rkp(b: Nat, s: Nat, a: Nat, w: Nat) -> Nat:
    return rk(b, a) if s == 0 else kn(rk(b, a), w)
@table(12, 2, 2, rnm(), rnm())
def rM0(b: Nat, s: Nat, t: Nat, a: Nat, c: Nat) -> Real:
    return sum(rkw(b, s, a, w) * sum(rkw(b, t, c, v) * rG(b, 0, a, rkp(b, s, a, w), c, rkp(b, t, c, v)) for v in range(2 * t + 1)) for w in range(2 * s + 1)) if a < rn(b) and c < rn(b) else 0
@table(12, 2, 2, rnm(), rnm())
def rM1(b: Nat, s: Nat, t: Nat, j: Nat, a: Nat) -> Real:
    return sum(rC(b, j, c) * rM0(b, s, t, a, c) for c in range(rn(b)))
def rcum(p: Real, P: Real, n: Nat, x: Real) -> Real:
    return cm(n, 1 / (2 * p), x - P, exp(-p * (x - P) ** 2), cm0(p, x - P))
@table(12, 2, rNm() + 1, rnm())
def rB0(b: Nat, s: Nat, i: Nat, a: Nat) -> Real:
    return sum(rkw(b, s, a, w) * (rcum(ra(b, a), rA(b, a), rkp(b, s, a, w) + 1, rX(b, i + 1)) - rcum(ra(b, a), rA(b, a), rkp(b, s, a, w) + 1, rX(b, i))) for w in range(2 * s + 1)) if a < rn(b) else 0
@table(12, 2, rnm(), rNm() + 1)
def rB(b: Nat, s: Nat, j: Nat, i: Nat) -> Real:
    return sum(rC(b, j, a) * rB0(b, s, i, a) for a in range(rn(b)))
@table(12, rNm() + 1)
def rmw(b: Nat, i: Nat) -> Real:
    return 1 / (rmu(b, i) * rw(b, i))
@table(12, 2, 2, rnm(), rnm())
def rD(b: Nat, s: Nat, t: Nat, a: Nat, c: Nat) -> Real:
    return sum(rC(b, a, d) * rM1(b, s, t, c, d) for d in range(rn(b))) - sum(rmw(b, i) * (rB(b, s, a, i) * rB(b, t, c, i)) for i in range(rN(b) + 1))
@table(12, rNm() + 1, rnm())
def rZZ(b: Nat, i: Nat, a: Nat) -> Real:
    return sum(rLam(b, a, c) * rB(b, 0, c, i) for c in range(rn(b)))
@table(12, rNm() + 1, rnm())
def rZD(b: Nat, i: Nat, c: Nat) -> Real:
    return 2 * rB(b, 0, c, i) - sum(rZZ(b, i, a) * rD(b, 0, 0, a, c) for a in range(rn(b)))
@table(12, 2, rnm(), rnm())
def rDH(b: Nat, s: Nat, d: Nat, a: Nat) -> Real:
    return sum(rH(b, t, a, c) * rD(b, s, t, d, c) for t in range(2) for c in range(rn(b)))
@table(12, rnm(), rnm())
def rNN(b: Nat, a: Nat, d: Nat) -> Real:
    return kdl(a, d) - rH(b, 1, a, d)
@table(12, rNm() + 1, rnm())
def rWW(b: Nat, i: Nat, a: Nat) -> Real:
    return sum(rZZ(b, i, d) * rDH(b, 0, d, a) for d in range(rn(b))) + sum(rZZ(b, i, d) * rNN(b, a, d) for d in range(rn(b))) - sum(rH(b, s, a, d) * rB(b, s, d, i) for s in range(2) for d in range(rn(b)))
@table(12, rnm(), rnm())
def rCM(b: Nat, a: Nat, p: Nat) -> Real:
    return sum(rH(b, 1, a, d) * rC(b, d, p) for d in range(rn(b)))
@table(12, rnm(), rnm())
def rT0(b: Nat, a: Nat, c: Nat) -> Real:
    return sum(kc(1, rm(b), ra(b, a), rk(b, a), w) * rpv(b, c, ra(b, a), rA(b, a), kn(rk(b, a), w)) for w in range(3))
@table(12, rnm(), rnm())
def rTM(b: Nat, c: Nat, a: Nat) -> Real:
    return sum(rCM(b, c, d) * rT0(b, a, d) for d in range(rn(b)))
def rQQ(b: Nat, a: Nat, c: Nat) -> Real:
    return sum(rCM(b, a, d) * rTM(b, c, d) for d in range(rn(b))) + 2 * tau() * (rH(b, 1, a, c) + sum(rH(b, 1, a, d) * rNN(b, c, d) for d in range(rn(b)))) - 2 * sum(rH(b, 0, a, d) * rNN(b, c, d) for d in range(rn(b))) - sum(rH(b, s, a, d) * rDH(b, s, d, c) for s in range(2) for d in range(rn(b))) - rT(b, a, c)
assert all(psd(rN(b) + 1 + rn(b), lambda i, j: ((1 - peps()) * (sum((rX(b, k + 1) ** 1) ** 2 / (rmu(b, k) + rmu(b, k + 1)) * ((kdl(k + 1, i) - kdl(k, i)) * (kdl(k + 1, j) - kdl(k, j))) if k <= i and i <= k + 1 else 0 for k in range(rN(b))) if i <= j + 1 and j <= i + 1 else 0) + (rq(b, i) * rmu(b, i) if i == j else 0) + sum(rZZ(b, j, c) * rZD(b, i, c) for c in range(rn(b))) if j < rN(b) + 1 else rWW(b, i, j - (rN(b) + 1))) if i < rN(b) + 1 else (rWW(b, j, i - (rN(b) + 1)) if j < rN(b) + 1 else rQQ(b, i - (rN(b) + 1), j - (rN(b) + 1)))) and psd(rn(b), lambda i, j: rT(b, i, j)) for b in range(12))
def rdm(b: Nat, i: Nat, c: Real) -> Real:
    return max(max(0 if i == 0 else rX(b, i - 1) - c, 0 if rN(b) + 1 < i else c - rX(b, i)), 0) ** 2
def rTh(b: Nat, i: Nat) -> Real:
    return tau() if i == 0 or rN(b) + 1 < i else rth(b, i - 1)
@table(12, rNm() + 3, rnu())
def rhi(b: Nat, i: Nat, t: Nat) -> Real:
    return exp(-min(rua(t) * rdm(b, i, rZ(ruc(t))), 100))
@table(12, rNm() + 3, rnu())
def rlo(b: Nat, i: Nat, t: Nat) -> Real:
    return 0 if i == 0 or rN(b) + 1 < i else exp(-rua(t) * dmax(rX(b, i - 1), rX(b, i), rZ(ruc(t))) ** 2)
assert all(0 <= rw1(b, c) and all((1 == 1 and i == 0 and rX(b, 0) <= 0) or 1 <= (rw0(b, c) + rw1(b, c) * rdm(b, i, rZ(c))) * rTh(b, i) for i in range(rN(b) + 3)) for b in range(12) for c in range(rnc()))
def rW(b: Nat, c: Nat, p: Real, P: Real, i: Nat, q: Real, Q: Real, j: Nat, u: Real) -> Real:
    return rw0(b, c) * wtri(1, p, P, i, q, Q, j, u, rZ(c), 0) + rw1(b, c) * wtri(1, p, P, i, q, Q, j, u, rZ(c), 2)
def rWp(b: Nat, c: Nat, a: Nat, d: Nat, u: Real) -> Real:
    return rW(b, c, ra(b, a), rA(b, a), rk(b, a), ra(b, d), rA(b, d), rk(b, d), u) if a < rn(b) and d < rn(b) else 0
@table(12, rnc(), rnm(), rnm())
def rW0(b: Nat, c: Nat, a: Nat, d: Nat) -> Real:
    return rWp(b, c, a, d, 0)
@table(12, rnc(), rnm(), rnm())
def rW1(b: Nat, c: Nat, j: Nat, a: Nat) -> Real:
    return sum(rC(b, j, d) * rW0(b, c, a, d) for d in range(rn(b)))
@table(12, rnc(), rnm(), rnm())
def rWg(b: Nat, c: Nat, i: Nat, j: Nat) -> Real:
    return sum(rC(b, i, a) * rW1(b, c, j, a) for a in range(rn(b)))
@table(12, rnu(), rnm(), rnm())
def rU1(b: Nat, t: Nat, a: Nat, d: Nat) -> Real:
    return rWp(b, ruc(t), a, d, rua(t))
@table(12, rnu(), rnm(), rnm())
def rUU(b: Nat, t: Nat, i: Nat, j: Nat) -> Real:
    return wtri(1, ra(b, i), rA(b, i), rk(b, i), ra(b, j), rA(b, j), rk(b, j), rua(t), rZ(ruc(t)), 0) if i < rn(b) and j < rn(b) else 0
@table(12, rnu(), rnm(), rnm())
def rUV(b: Nat, t: Nat, a: Nat, i: Nat) -> Real:
    return sum(rC(b, i, d) * rUU(b, t, a, d) for d in range(rn(b))) if a < rn(b) and i < rn(b) else 0
@table(12, rnu(), rnm(), rnm())
def rUH(b: Nat, t: Nat, a: Nat, i: Nat) -> Real:
    return sum(rC(b, i, d) * rU1(b, t, a, d) for d in range(rn(b))) - sum(rUV(b, t, a, j) * rWg(b, ruc(t), i, j) for j in range(rn(b))) / 2 if a < rn(b) and i < rn(b) else 0
def rUR(b: Nat, t: Nat, i: Nat, j: Nat) -> Real:
    return rWp(b, ruc(t), i, j, rua(t) + rua(t)) - sum(rUV(b, t, i, a) * rUH(b, t, j, a) + rUV(b, t, j, a) * rUH(b, t, i, a) for a in range(rn(b)))
@table(12, 4, nUG(), rnm(), rnm())
def rV0(b: Nat, k: Nat, g: Nat, i: Nat, j: Nat) -> Real:
    return sum(rcu(k, t) * rUU(b, t, i, j) + (0 if rcr(k, t) == 0.0 else rcr(k, t) * rUR(b, t, i, j)) if rgr(t) == g else 0 for t in range(rnu())) if i < rn(b) and j <= i else 0
@table(12, 4, nUG(), rnm(), rnm())
def rV1(b: Nat, k: Nat, g: Nat, j: Nat, a: Nat) -> Real:
    return sum((rC(b, j, c) if k == 0 else rCM(b, j, c)) * rV0(b, k, g, max(a, c), min(a, c)) for c in range(rn(b))) if a < rn(b) and j < rn(b) else 0
@table(12, rnm(), rnm(), 4, nUG())
def rV(b: Nat, i: Nat, j: Nat, k: Nat, g: Nat) -> Real:
    return sum((rC(b, i, a) if k == 1 else rCM(b, i, a)) * rV1(b, k, g, j, a) for a in range(rn(b))) if i < rn(b) and j < rn(b) else 0
@table(nH(), 132)
def rFN(h: Nat, n: Nat) -> Real:
    return wtri(1, hsa(h) + hsb(h), rZ(hsc(h)), 0, hsa(h) + hsb(h), rZ(hsc(h)), 0, 0, rZ(hsc(h)), n)
@table(12, nH(), 66, rnm())
def rFP(b: Nat, h: Nat, n: Nat, a: Nat) -> Real:
    return wtri(1, ra(b, a), rA(b, a), rk(b, a), hsa(h) + hsb(h), rZ(hsc(h)), 0, 0, rZ(hsc(h)), n) if n < hsN(h) + 4 and a < rn(b) else 0
@table(12, nH(), rnm(), 64)
def rFV(b: Nat, h: Nat, i: Nat, n: Nat) -> Real:
    return sum(rC(b, i, a) * rFP(b, h, n, a) for a in range(rn(b))) if n < hsN(h) + 2 and i < rn(b) else 0
@table(12, nH(), 64)
def rFE(b: Nat, h: Nat, n: Nat) -> Real:
    @table(rn(b))
    def M(a: Nat) -> Real:
        return rw0(b, rcl(hsc(h))) * rFP(b, h, n, a) + rw1(b, rcl(hsc(h))) * rFP(b, h, n + 2, a)
    return rw0(b, rcl(hsc(h))) * rFN(h, n + n) + rw1(b, rcl(hsc(h))) * rFN(h, n + n + 2) - 2 * sum(rFV(b, h, i, n) * (sum(rC(b, i, a) * M(a) for a in range(rn(b))) - sum(rFV(b, h, j, n) * rWg(b, rcl(hsc(h)), i, j) for j in range(rn(b))) / 2) for i in range(rn(b))) if n < hsN(h) + 2 else 0
assert all(0 < rua(t) and ruc(t) < rnc() and rgr(t) < nUG() for t in range(rnu()))


def wa() -> Real: ...
def wB() -> Real: ...
def wb0() -> Real: ...
def xo(p: Nat, q: Nat) -> Nat:
    return (p + q) % 2 + 2 * ((p // 2 + q // 2) % 2)
# Integrals on a line, with the kinetic energy operator on neither side, the right side or both.
def li(d: Nat, a: Real, A: Real, i: Nat, b: Real, B: Real, j: Nat, C: Real, w: Real, h: Real) -> Real:
    return mtwo(i, j, 0, C - A, C - B, w, h) if d == 0 else sum(0 if v == 0 and j < 2 else kc(0, 0, b, j, v) * mtwo(i, kn(j, v), 0, C - A, C - B, w, h) for v in range(3)) if d == 1 else sum(kc(0, 0, a, i, u) * sum(kc(0, 0, b, j, v) * mtwo(kn(i, u), kn(j, v), 0, C - A, C - B, w, h) for v in range(3)) for u in range(3))
def lin(d: Nat, a: Real, A: Real, i: Nat, b: Real, B: Real, j: Nat, c: Real, C: Real, l: Real) -> Real:
    return trik(a, A, b, B, c, C, l) * li(d, a, A, i, b, B, j, C, triw(a, A, b, B, c, C, l), 1 / (2 * (a + b + c)))
def bnG() -> Nat: ...
def bnT() -> Nat: ...
def bnR() -> Nat: ...
def bnF() -> Nat: ...
def bra(r: Nat) -> Real: ...
def brd(r: Nat) -> Nat: ...
def bro(r: Nat) -> Nat: ...
def brc(r: Nat) -> Nat: ...
def bgr(G: Nat) -> Nat: ...
def bgf(G: Nat) -> Nat: ...
def bgz(G: Nat) -> Nat: ...
def bgo(G: Nat) -> Nat: ...
def bfa(f: Nat) -> Real: ...
def bfc(f: Nat) -> Nat: ...
def bfz(f: Nat) -> Nat: ...
def btg(t: Nat) -> Nat: ...
def bpy(t: Nat) -> Nat: ...
def bA(t: Nat) -> Real:
    return bra(bgr(btg(t)))
def bB(t: Nat) -> Real:
    return bfa(bgf(btg(t)))
def bC(t: Nat) -> Real:
    return cen(bfc(bgf(btg(t))))
def bpx(t: Nat) -> Nat:
    return brd(bgr(btg(t))) - bpy(t)
def bpz(t: Nat) -> Nat:
    return bgz(btg(t))
@table(bnT())
def bpar(t: Nat) -> Nat:
    return bpx(t) % 2 + 2 * (bpy(t) % 2)
assert bro(0) == 0 and bro(bnR()) == bnG() and bgo(0) == 0 and bgo(bnG()) == bnT()
assert all(bro(r + 1) == bro(r) + brc(r) and 0 < bra(r) and all(bgr(bro(r) + u) == r for u in range(brc(r))) for r in range(bnR()))
assert all(bgo(G + 1) == bgo(G) + (brd(bgr(G)) + 1) and 0 < bra(bgr(G)) and 0 < bfa(bgf(G)) and bgz(G) <= bfz(bgf(G)) and bfc(bgf(G)) < znc() and brd(bgr(G)) <= 5 and all(btg(bgo(G) + e) == G and bpy(bgo(G) + e) == e for e in range(brd(bgr(G)) + 1)) for G in range(bnG()))
assert all(0 < bA(t) and 0 < bB(t) for t in range(bnT()))
def bX(d: Nat, t: Nat, u: Nat) -> Real:
    return lin(d, bA(t), 0, bpx(t), bA(u), 0, bpx(u), 0, 0, 0)
def bY(d: Nat, t: Nat, u: Nat) -> Real:
    return lin(d, bA(t), 0, bpy(t), bA(u), 0, bpy(u), 0, 0, 0)
def bZ(d: Nat, t: Nat, u: Nat) -> Real:
    return lin(d, bB(t), bC(t), bpz(t), bB(u), bC(u), bpz(u), 0, bC(u), 0)
def xnG() -> Nat: ...
def xnT() -> Nat: ...
def xnR() -> Nat: ...
def xnF() -> Nat: ...
def xra(r: Nat) -> Real: ...
def xrd(r: Nat) -> Nat: ...
def xro(r: Nat) -> Nat: ...
def xrc(r: Nat) -> Nat: ...
def xgr(G: Nat) -> Nat: ...
def xgf(G: Nat) -> Nat: ...
def xgz(G: Nat) -> Nat: ...
def xgo(G: Nat) -> Nat: ...
def xfa(f: Nat) -> Real: ...
def xfc(f: Nat) -> Nat: ...
def xfz(f: Nat) -> Nat: ...
def xtg(t: Nat) -> Nat: ...
def xpy(t: Nat) -> Nat: ...
def xA(t: Nat) -> Real:
    return xra(xgr(xtg(t)))
def xB(t: Nat) -> Real:
    return xfa(xgf(xtg(t)))
def xC(t: Nat) -> Real:
    return cen(xfc(xgf(xtg(t))))
def xpx(t: Nat) -> Nat:
    return xrd(xgr(xtg(t))) - xpy(t)
def xpz(t: Nat) -> Nat:
    return xgz(xtg(t))
@table(xnT())
def xpar(t: Nat) -> Nat:
    return xpx(t) % 2 + 2 * (xpy(t) % 2)
assert xro(0) == 0 and xro(xnR()) == xnG() and xgo(0) == 0 and xgo(xnG()) == xnT()
assert all(xro(r + 1) == xro(r) + xrc(r) and 0 < xra(r) and all(xgr(xro(r) + u) == r for u in range(xrc(r))) for r in range(xnR()))
assert all(xgo(G + 1) == xgo(G) + (xrd(xgr(G)) + 1) and 0 < xra(xgr(G)) and 0 < xfa(xgf(G)) and xgz(G) <= xfz(xgf(G)) and xfc(xgf(G)) < znc() and xrd(xgr(G)) <= 5 and all(xtg(xgo(G) + e) == G and xpy(xgo(G) + e) == e for e in range(xrd(xgr(G)) + 1)) for G in range(xnG()))
assert all(0 < xA(t) and 0 < xB(t) for t in range(xnT()))
def xX(d: Nat, t: Nat, u: Nat) -> Real:
    return lin(d, xA(t), 0, xpx(t), xA(u), 0, xpx(u), 0, 0, 0)
def xY(d: Nat, t: Nat, u: Nat) -> Real:
    return lin(d, xA(t), 0, xpy(t), xA(u), 0, xpy(u), 0, 0, 0)
def xZ(d: Nat, t: Nat, u: Nat) -> Real:
    return lin(d, xB(t), xC(t), xpz(t), xB(u), xC(u), xpz(u), 0, xC(u), 0)
@table(bnT(), bnT())
def bS(t: Nat, u: Nat) -> Real:
    return bX(0, t, u) * bY(0, t, u) * bZ(0, t, u)
@table(xnT(), xnT())
def xT(t: Nat, u: Nat) -> Real:
    return xX(1, t, u) * xY(0, t, u) * xZ(0, t, u) + xX(0, t, u) * xY(1, t, u) * xZ(0, t, u) + xX(0, t, u) * xY(0, t, u) * xZ(1, t, u)
def nS() -> Nat: ...
def n1() -> Nat: ...
def kid(t: Nat, k: Nat, w: Nat) -> Nat: ...
assert nS() <= n1() and n1() <= bnT() and all(bB(t) == bA(t) for t in range(nS()))
assert all(kid(t, k, w) < bnT() and bA(kid(t, k, w)) == bA(t) and bgf(btg(kid(t, k, w))) == bgf(btg(t)) and bpx(kid(t, k, w)) == (kn(bpx(t), w) if k == 0 else bpx(t)) and bpy(kid(t, k, w)) == (kn(bpy(t), w) if k == 1 else bpy(t)) and bpz(kid(t, k, w)) == (kn(bpz(t), w) if k == 2 else bpz(t)) for t in range(n1()) for k in range(3) for w in range(3))
@table(n1(), bnT())
def KM(t: Nat, u: Nat) -> Real:
    return sum((kc(0, 0, bA(t), bpx(t), w) if k == 0 else kc(0, 0, bA(t), bpy(t), w) if k == 1 else kc(0, 0, bB(t), bpz(t), w)) if kid(t, k, w) == u else 0 for k in range(3) for w in range(3))
# The functionals of finite rank in W.
def cn(m: Nat) -> Nat: ...
def crho(m: Nat) -> Nat: ...
def cg(m: Nat, u: Nat) -> Nat: ...
def cL(m: Nat, k: Nat, u: Nat) -> Real: ...
@table(4, 2, 4)
def hco(m: Nat, e: Nat, q: Nat) -> Real:
    return choose(m, q) * (-1) ** (q // 2) if q % 2 == e else 0
assert all(cg(m, u) < bnG() and brd(bgr(cg(m, u))) == m and bgo(cg(m, u)) + m < n1() for m in range(4) for u in range(cn(m)))
@table(4, 2, crho(0), bnT())
def Fc(m: Nat, e: Nat, k: Nat, t: Nat) -> Real:
    return sum(cL(m, k, u) * sum(hco(m, e, q) * (wa() * KM(bgo(cg(m, u)) + q, t) + (wB() if bgo(cg(m, u)) + q == t else 0)) for q in range(m + 1)) for u in range(cn(m)))
@table(4, 2, crho(0), bnT())
def FS(m: Nat, e: Nat, k: Nat, u: Nat) -> Real:
    return sum(Fc(m, e, k, t) * bS(t, u) for t in range(bnT()))
# Repulsion integrals.
def nP() -> Nat: ...
def nQ() -> Nat: ...
def nPw() -> Nat: ...
def pa(p: Nat) -> Nat: ...
def pb(p: Nat) -> Nat: ...
def pq(p: Nat) -> Nat: ...
def pcs(p: Nat) -> Nat: ...
def pcn(p: Nat) -> Nat: ...
def pid(a: Nat, b: Nat) -> Nat: ...
def qa(Q: Nat) -> Nat: ...
def qb(Q: Nat) -> Nat: ...
assert all(pa(pid(a, b)) == max(a, b) and pb(pid(a, b)) == min(a, b) and qa(pq(pid(a, b))) == bgf(btg(pa(pid(a, b)))) and qb(pq(pid(a, b))) == bgf(btg(pb(pid(a, b)))) for a in range(nS()) for b in range(nS()))
@table(nQ())
def qp(Q: Nat) -> Real:
    return bfa(qa(Q)) + bfa(qb(Q))
@table(nQ())
def qP(Q: Nat) -> Real:
    return (bfa(qa(Q)) * cen(bfc(qa(Q))) + bfa(qb(Q)) * cen(bfc(qb(Q)))) / qp(Q)
def qr(Q: Nat, R: Nat) -> Real:
    return qp(Q) * qp(R) / (qp(Q) + qp(R))
@table(nQ(), nQ(), 4)
def qB(Q: Nat, R: Nat, k: Nat) -> Real:
    return 0 if Q < R else boys(8, qr(Q, R) * (qP(Q) - qP(R)) ** 2) if k == 0 else exp(-(qr(Q, R) * (qP(Q) - qP(R)) ** 2)) if k == 1 else 2 * PI ** 2 * sqrt(PI / (qp(Q) + qp(R))) / (qp(Q) * qp(R)) if k == 2 else qr(Q, R) * (qP(Q) - qP(R)) ** 2
@table(nQ(), nQ(), 9)
def qF(Q: Nat, R: Nat, n: Nat) -> Real:
    return 0 if Q < R else (-2 * qr(Q, R)) ** n * (qm_boys_down(n, 8 - n, qB(Q, R, 3), qB(Q, R, 1), qB(Q, R, 0)) if n <= 8 else boys(n, qB(Q, R, 3)))
@table(nP(), 3, 5)
def pE(p: Nat, k: Nat, t: Nat) -> Real:
    return qm_product(bB(pa(p)), 0, bpx(pa(p)), bB(pb(p)), 0, bpx(pb(p)), t) if k == 0 else qm_product(bB(pa(p)), 0, bpy(pa(p)), bB(pb(p)), 0, bpy(pb(p)), t) if k == 1 else qm_product(bB(pa(p)), bC(pa(p)), bpz(pa(p)), bB(pb(p)), bC(pb(p)), bpz(pb(p)), t)
@table(nP(), 3)
def pL(p: Nat, k: Nat) -> Nat:
    return (bpx(pa(p)) + bpx(pb(p)) if k == 0 else bpy(pa(p)) + bpy(pb(p)) if k == 1 else bpz(pa(p)) + bpz(pb(p))) + 1
@table(13, 9, 9)
def cxy(s: Nat, t: Nat, u: Nat) -> Real:
    return (-1) ** s * (qm_gauss_coefficient(t, t // 2, 0) * qm_gauss_coefficient(u, u // 2, 0))
def eri0(p: Nat, q: Nat) -> Real:
    Q = pq(p)
    R = pq(q)
    Z = qP(Q) - qP(R)
    def leaf(s: Nat, t: Nat, u: Nat, v: Nat) -> Real:
        return cxy(s, t, u) * (qF(Q, R, t // 2 + u // 2) if v == 0 else Z * qF(Q, R, t // 2 + u // 2 + 1) if v == 1 else sum(qm_gauss_coefficient(v, k, Z) * qF(Q, R, t // 2 + u // 2 + k) for k in range(v + 1)))
    def ket(t: Nat, u: Nat, v: Nat) -> Real:
        return sum(0 if pE(q, 0, i) == 0.0 else pE(q, 0, i) * sum(0 if pE(q, 1, j) == 0.0 else pE(q, 1, j) * sum(pE(q, 2, k) * leaf(i + j + k, t + i, u + j, v + k) for k in range(pL(q, 2))) for j in range(pL(q, 1))) for i in range(pL(q, 0)))
    return qB(Q, R, 2) * sum(0 if pE(p, 0, i) == 0.0 else pE(p, 0, i) * sum(0 if pE(p, 1, j) == 0.0 else pE(p, 1, j) * sum(pE(p, 2, k) * ket(i, j, k) for k in range(pL(p, 2))) for j in range(pL(p, 1))) for i in range(pL(p, 0)))
def eri1(p: Nat, q: Nat) -> Real:
    return eri0(q, p) if pq(p) < pq(q) else eri0(p, q)
def part(p: Nat, d: Nat) -> Nat:
    return pcs(p) + (p - pcs(p) + d) % pcn(p)
@table(nP(), nPw())
def ERI(p: Nat, d: Nat) -> Real:
    return eri1(p, part(p, d)) if 2 * d <= pcn(p) else 0
def eri2(p: Nat, q: Nat) -> Real:
    d = (q + pcn(p) - p) % pcn(p)
    e = pcn(p) - d
    return ERI(p, d) if 2 * d <= pcn(p) and part(p, d) == q else ERI(q, e) if 2 * e <= pcn(q) and part(q, e) == p else eri1(p, q)
# Orbitals: 0 and 1 are for the upper bound, and 2 is the reference for the lower bound.
def nI() -> Nat: ...
def nO(s: Nat) -> Nat: ...
def opar(s: Nat, j: Nat) -> Nat: ...
def ipar(i: Nat) -> Nat: ...
def phi(i: Nat, t: Nat) -> Real: ...
def Cg(j: Nat, i: Nat) -> Real: ...
def uC0(s: Nat, j: Nat, t: Nat) -> Real: ...
@table(2, 13, 13)
def uS(s: Nat, i: Nat, j: Nat) -> Real:
    return sum(uC0(s, i, a) * sum(uC0(s, j, c) * bS(a, c) for c in range(nS())) for a in range(nS()))
@table(2, 13, 13)
def uL(b: Nat, i: Nat, j: Nat) -> Real:
    return ((uS(b, i, j) - sum(uL(b, i, k) * uL(b, j, k) for k in range(j))) / uL(b, j, j) if j < i else sqrt(uS(b, i, j) - sum(uL(b, i, k) * uL(b, i, k) for k in range(j)))) if i < nO(b) and j <= i else 0
assert nO(0) == 13 and nO(1) == 12 and all(0 < uL(b, i, i) for b in range(2) for i in range(nO(b)))
@table(2, 13, nS())
def uC(b: Nat, i: Nat, a: Nat) -> Real:
    return (uC0(b, i, a) - sum(uL(b, i, k) * uC(b, k, a) for k in range(i))) / uL(b, i, i) if i < nO(b) else 0
@table(3, nO(2), nS())
def oc(s: Nat, j: Nat, t: Nat) -> Real:
    return sum(Cg(j, i) * phi(i, t) for i in range(nI())) if s == 2 else uC(s, j, t) if j < 13 else 0
assert all(xo(opar(s, j), bpar(t)) == 0 or oc(s, j, t) == 0 for s in range(3) for j in range(nO(s)) for t in range(nS()))
assert all(xo(ipar(i), bpar(t)) == 0 or phi(i, t) == 0 for i in range(nI()) for t in range(nS()))
@table(3, nS(), nS())
def dens(s: Nat, a: Nat, b: Nat) -> Real:
    return sum(oc(s, j, a) * oc(s, j, b) for j in range(nO(s)))
@table(3, nS(), nS())
def Kml(s: Nat, a: Nat, b: Nat) -> Real:
    return sum(dens(s, c, d) * eri2(pid(c, a), pid(d, b)) if bpar(c) == bpar(d) else 0 for c in range(nS()) for d in range(nS())) if b <= a and xo(bpar(a), bpar(b)) == 0 else 0
@table(nS(), nS())
def Jml(a: Nat, b: Nat) -> Real:
    return sum((dens(0, c, d) + dens(1, c, d)) * eri2(pid(a, b), pid(c, d)) if bpar(c) == bpar(d) else 0 for c in range(nS()) for d in range(nS())) if b <= a and xo(bpar(a), bpar(b)) == 0 else 0
def Km(s: Nat, a: Nat, b: Nat) -> Real:
    return Kml(s, max(a, b), min(a, b))
@table(nP())
def pV(p: Nat) -> Real:
    return sum(nucq(c) * (2 * PI / qp(pq(p)) * sum(pE(p, 0, i) * sum(pE(p, 1, j) * sum(pE(p, 2, k) * qm_hermite_coulomb(qp(pq(p)), i, j, k, 0, 0, qP(pq(p)) - nucz(c)) for k in range(pL(p, 2))) for j in range(pL(p, 1))) for i in range(pL(p, 0)))) for c in range(4))
enuc = 9 / 2.18 + 27 / 11.52 + 108 / 6.292 + 3 / 9.34 + 12 / 4.112 + 36 / 5.228
@table(nS(), nS())
def hcore(a: Nat, b: Nat) -> Real:
    return sum(KM(a, t) * bS(t, b) for t in range(bnT())) - pV(pid(a, b))
def eone(s: Nat) -> Real:
    return sum(dens(s, a, b) * (hcore(a, b) - 1 / 2 * Km(s, a, b)) for a in range(nS()) for b in range(nS()))
eupper = show(eone(0) + eone(1) + sum((dens(0, a, b) + dens(1, a, b)) * Jml(max(a, b), min(a, b)) for a in range(nS()) for b in range(nS())) / 2 + enuc)

def wap() -> Real: ...
def nCl() -> Nat: ...
def nCol() -> Nat: ...
def nRow() -> Nat: ...
def nNd() -> Nat: ...
def cols(c: Nat) -> Real: ...
def colc(c: Nat) -> Nat: ...
def rowz(r: Nat) -> Real: ...
def rowc(r: Nat) -> Nat: ...
def rowo(r: Nat) -> Nat: ...
def rown(r: Nat) -> Nat: ...
def ndc(j: Nat) -> Nat: ...
def ndr(j: Nat) -> Nat: ...
def ndb(j: Nat) -> Real: ...
def UA(b: Nat) -> Real: ...
def UC(b: Nat) -> Real: ...
def QC(b: Nat) -> Real: ...
def epsU() -> Real: ...
def epsQ() -> Real: ...
def pal(c: Nat) -> Real: ...
def pa2(c: Nat) -> Real: ...
def pep(c: Nat) -> Real: ...
def fnx(c: Nat) -> Real: ...
def fnz(c: Nat) -> Real: ...
def fk(b: Nat) -> Real: ...
def fC(c: Nat, b: Nat) -> Real: ...
def fcc(c: Nat) -> Real: ...
def fD1(c: Nat) -> Real: ...
def fK0(c: Nat) -> Real: ...
def fK2(c: Nat) -> Real: ...
def nNear() -> Nat: ...
def bal(c: Nat, b: Nat) -> Real:
    return (UA(b) if b < 14 else 0 if b == 14 else pal(c) if b == 15 else 0.8 * pal(c)) if c < nNear() else 0
def bll(c: Nat, b: Nat) -> Real:
    return 0 if c < nNear() or b == 14 else fk(b) / 2
@table(nCl(), 14)
def bcu(c: Nat, b: Nat) -> Real:
    return UC(b) if c < nNear() else fcc(c) if b == 0 else 0
def bc0(c: Nat, b: Nat, D: Real) -> Real:
    return (UC(b) + QC(b) / D if b < 14 else pep(c) + epsQ() / D if b == 14 else -(pa2(c) * (pal(c) * 5 / 2)) if b == 15 else pa2(c) * (pal(c) * 5 / 2)) if c < nNear() else fC(c, b) if b < 14 else fcc(c) ** 2 / D if b == 14 else fK0(c) if b == 15 else 0
def bc1(c: Nat) -> Real:
    return pa2(c) if c < nNear() else 0
def ndD(c: Nat, j: Nat) -> Real:
    return ndb(j) - 1 / (2 * (wa() - wap())) - epsU() if c < nNear() else ndb(j) - 1 / (2 * wa()) - fD1(c)
# The trial functions. Some move with the node.
def tn(e: Nat) -> Nat: ...
def txy(a: Nat) -> Nat: ...
def tzi(a: Nat) -> Nat: ...
def tnx() -> Nat: ...
def tnz() -> Nat: ...
def txf(x: Nat) -> Nat: ...
def txm(x: Nat) -> Nat: ...
def tzf(z: Nat) -> Nat: ...
def tzk(z: Nat) -> Nat: ...
def tnxf() -> Nat: ...
def tnzf() -> Nat: ...
def txa(f: Nat) -> Real: ...
def txv(f: Nat) -> Nat: ...
def txk(f: Nat) -> Nat: ...
def tza(f: Nat) -> Real: ...
def tzc(f: Nat) -> Nat: ...
def txA(f: Nat, s: Real) -> Real:
    return 0 if txv(f) == 0 else s
def tzA(f: Nat, z: Real) -> Real:
    return cen(tzc(f)) if tzc(f) < 4 else z
def cof(m: Nat) -> Nat: ...
def kof(u: Nat) -> Nat: ...
def kmm(k: Nat) -> Nat: ...
def kkk(k: Nat) -> Nat: ...
assert all(0 < UA(b) and 0 <= UC(b) for b in range(14)) and all(0 < pal(c) and 0 <= pa2(c) and 0 <= pep(c) for c in range(nNear()))
assert all(0 < txa(txf(txy(a))) and 0 < tza(tzf(tzi(a))) and txm(txy(a)) <= txk(txf(txy(a))) for e in range(2) for a in range(tn(e)))
assert all(txm(txy(cof(m) + u)) == m and txv(txf(txy(cof(m) + u))) == 0 and txa(txf(txy(cof(m) + u))) == bra(bgr(cg(m, u))) and tzk(tzi(cof(m) + u)) == bgz(cg(m, u)) and tza(tzf(tzi(cof(m) + u))) == bfa(bgf(cg(m, u))) and tzc(tzf(tzi(cof(m) + u))) == bfc(bgf(cg(m, u))) and bfc(bgf(cg(m, u))) < 4 for m in range(4) for u in range(cn(m)))
assert all(kmm(k) < 4 and cof(kmm(k)) + cn(kmm(k)) <= tn(e) for e in range(2) for k in range(kof(4 - e)))
assert kof(0) == 0 and all(kof(u + 1) == kof(u) + crho(3 - u) and all(kmm(kof(u) + k) == 3 - u and kkk(kof(u) + k) == k for k in range(crho(3 - u))) for u in range(4)) and all(kof(4 - e) <= 56 for e in range(2))
@table(nCol(), 17, tnxf(), tnxf(), 3)
def XK(c: Nat, b: Nat, f: Nat, g: Nat, k: Nat) -> Real:
    return trik(txa(f), txA(f, cols(c)), txa(g), txA(g, cols(c)), bal(colc(c), b), cols(c), bll(colc(c), b) * fnx(colc(c))) if k == 0 else triw(txa(f), txA(f, cols(c)), txa(g), txA(g, cols(c)), bal(colc(c), b), cols(c), bll(colc(c), b) * fnx(colc(c))) if k == 1 else 1 / (2 * (txa(f) + txa(g) + bal(colc(c), b)))
def XL0(d: Nat, c: Nat, b: Nat, f: Nat, i: Nat, g: Nat, j: Nat) -> Real:
    return XK(c, b, f, g, 0) * li(d, txa(f), txA(f, cols(c)), i, txa(g), txA(g, cols(c)), j, cols(c), XK(c, b, f, g, 1), XK(c, b, f, g, 2))
@table(3, nCl(), 17, tnxf(), 4, tnxf(), 4)
def YL(d: Nat, c: Nat, b: Nat, f: Nat, i: Nat, g: Nat, j: Nat) -> Real:
    return lin(d, txa(f), 0, i, txa(g), 0, j, bal(c, b), 0, 0) if i <= txk(f) and j <= txk(g) else 0
def XY0(d: Nat, e: Nat, c: Nat, x: Nat, y: Nat, b: Nat) -> Real:
    f = txf(x)
    g = txf(y)
    def t(q: Nat, p: Nat) -> Real:
        i = txm(x) - q
        j = txm(y) - p
        return XL0(0, c, b, f, i, g, j) * YL(0, colc(c), b, f, q, g, p) if d == 0 else XL0(d, c, b, f, i, g, j) * YL(0, colc(c), b, f, q, g, p) + XL0(0, c, b, f, i, g, j) * YL(d, colc(c), b, f, q, g, p) + (0 if d == 1 else XL0(1, c, b, f, i, g, j) * YL(1, colc(c), b, g, p, f, q) + XL0(1, c, b, g, j, f, i) * YL(1, colc(c), b, f, q, g, p))
    return sum(hco(txm(x), e, q) * t(q, p) * hco(txm(y), e, p) if q % 2 == e and p % 2 == e else 0 for q in range(txm(x) + 1) for p in range(txm(y) + 1))
@table(2, 2, nCol(), tnx(), tnx(), 17)
def XY(d: Nat, e: Nat, c: Nat, x: Nat, y: Nat, b: Nat) -> Real:
    return XY0(d, e, c, x, y, b)
@table(2, nCol(), tnx(), tnx(), 2)
def XY2(e: Nat, c: Nat, x: Nat, y: Nat, b: Nat) -> Real:
    return XY0(2, e, c, x, y, 14 + b)
@table(2, kof(4), kof(4))
def FF(e: Nat, k: Nat, l: Nat) -> Real:
    return sum(Fc(kmm(l), e, kkk(l), t) * FS(kmm(k), e, kkk(k), t) for t in range(bnT()))
# The trial coefficients are stored in compressed form.
def nMd() -> Nat: ...
def ndg(j: Nat) -> Nat: ...
def ndw(e: Nat, j: Nat, r: Nat) -> Real: ...
def mdo(g: Nat) -> Nat: ...
def md0(r: Nat, a: Nat, k: Nat) -> Real: ...
def md1(r: Nat, a: Nat, k: Nat) -> Real: ...
def mds(e: Nat, r: Nat) -> Real: ...
def mda(e: Nat, a: Nat) -> Real: ...
def rowbad(r: Nat) -> Nat:
    c = rowc(r)
    @table(17, tnzf(), tnzf(), 3)
    def ZK(b: Nat, f: Nat, g: Nat, k: Nat) -> Real:
        return trik(tza(f), tzA(f, rowz(r)), tza(g), tzA(g, rowz(r)), bal(c, b), rowz(r), bll(c, b) * fnz(c)) if k == 0 else triw(tza(f), tzA(f, rowz(r)), tza(g), tzA(g, rowz(r)), bal(c, b), rowz(r), bll(c, b) * fnz(c)) if k == 1 else 1 / (2 * (tza(f) + tza(g) + bal(c, b)))
    def Z0(d: Nat, x: Nat, y: Nat, b: Nat) -> Real:
        return ZK(b, tzf(x), tzf(y), 0) * li(d, tza(tzf(x)), tzA(tzf(x), rowz(r)), tzk(x), tza(tzf(y)), tzA(tzf(y), rowz(r)), tzk(y), rowz(r), ZK(b, tzf(x), tzf(y), 1), ZK(b, tzf(x), tzf(y), 2))
    @table(2, tnz(), tnz(), 17)
    def Z(d: Nat, x: Nat, y: Nat, b: Nat) -> Real:
        return Z0(d, x, y, b)
    @table(tnz(), tnz(), 2)
    def Z2(x: Nat, y: Nat, b: Nat) -> Real:
        return 0 if b == 1 and c < nNear() else Z0(2, x, y, 14 + b)
    def bad(e: Nat, j: Nat) -> Nat:
        s = ndc(j)
        n = kof(4 - e)
        D = ndD(c, j)
        @table(17)
        def c0(b: Nat) -> Real:
            return bc0(c, b, D)
        def K0(x: Nat, y: Nat, b: Nat) -> Real:
            return XY(0, e, s, txy(x), txy(y), b) * Z(0, tzi(x), tzi(y), b)
        def K1(x: Nat, y: Nat, b: Nat) -> Real:
            return XY(1, e, s, txy(x), txy(y), b) * Z(0, tzi(x), tzi(y), b) + XY(0, e, s, txy(x), txy(y), b) * Z(1, tzi(x), tzi(y), b)
        def K2(x: Nat, y: Nat, b: Nat) -> Real:
            return XY2(e, s, txy(x), txy(y), b) * Z(0, tzi(x), tzi(y), 14 + b) + XY(0, e, s, txy(x), txy(y), 14 + b) * Z2(tzi(x), tzi(y), b) + XY(1, e, s, txy(x), txy(y), 14 + b) * Z(1, tzi(y), tzi(x), 14 + b) + XY(1, e, s, txy(y), txy(x), 14 + b) * Z(1, tzi(x), tzi(y), 14 + b)
        @table(3, tnx(), tnx(), 17)
        def XU(d: Nat, x: Nat, y: Nat, b: Nat) -> Real:
            return c0(b) * XY(0, e, s, x, y, b) if d == 2 else bcu(c, b) * XY(d, e, s, x, y, b) if b < 14 else 0
        @table(tn(e), tn(e))
        def U0(x: Nat, y: Nat) -> Real:
            return sum(XU(0, txy(x), txy(y), b) * Z(0, tzi(x), tzi(y), b) for b in range(14)) if y <= x else 0
        @table(tn(e), tn(e))
        def NK(x: Nat, y: Nat) -> Real:
            return ndb(j) * K1(x, y, 14) - sum(XU(1, txy(x), txy(y), b) * Z(0, tzi(x), tzi(y), b) + XU(0, txy(x), txy(y), b) * Z(1, tzi(x), tzi(y), b) for b in range(14))
        @table(tn(e), tn(e))
        def Q(x: Nat, y: Nat) -> Real:
            return (2.0 if y < x else 1.0) * ((wa() * (wa() * K2(x, y, 0) + NK(x, y) + NK(y, x)) + ndb(j) * (ndb(j) * K0(x, y, 14) - 2 * U0(x, y))) / D - (wa() * K1(x, y, 14) + ndb(j) * K0(x, y, 14)) + sum(XU(2, txy(x), txy(y), b) * Z(0, tzi(x), tzi(y), b) for b in range(17)) + (pa2(c) * (K1(x, y, 15) + K1(y, x, 15)) / 2 if c < nNear() else fK2(c) * K2(x, y, 1))) if y <= x else 0
        @table(tn(e), tn(e))
        def G(x: Nat, y: Nat) -> Real:
            return wa() * K1(x, y, 14) + wB() * K0(x, y, 14) - (wa() * (wa() * K2(x, y, 0) + NK(x, y)) + wB() * (wa() * K1(x, y, 14) + ndb(j) * K0(x, y, 14) - U0(max(x, y), min(x, y)))) / D
        @table(mdo(ndg(j) + 1) - mdo(ndg(j)))
        def mw(q: Nat) -> Real:
            return ndw(e, j, q) * mds(e, mdo(ndg(j)) + q)
        @table(n, tn(e))
        def X(k: Nat, x: Nat) -> Real:
            return mda(e, x) * sum(mw(q) * (md0(mdo(ndg(j)) + q, x, k) if e == 0 else md1(mdo(ndg(j)) + q, x, k)) for q in range(mdo(ndg(j) + 1) - mdo(ndg(j))))
        @table(n, tn(e))
        def P(k: Nat, x: Nat) -> Real:
            return sum(X(k, y) * Q(x, y) for y in range(x + 1)) + 2 * sum(cL(kmm(k), kkk(k), u) * G(x, cof(kmm(k)) + u) for u in range(cn(kmm(k))))
        @table(n, n)
        def M(k: Nat, l: Nat) -> Real:
            return kdl(k, l) - FF(e, k, l) / D - sum(X(k, x) * P(l, x) for x in range(tn(e)))
        @table(n, n)
        def A0(k: Nat, l: Nat) -> Real:
            return M(k, l) + M(l, k)
        @table(n - 1, n - 1)
        def A1(k: Nat, l: Nat) -> Real:
            return A0(k + 1, l + 1) - A0(k + 1, 0) * A0(l + 1, 0) / A0(0, 0)
        @table(n - 2, n - 2)
        def A2(k: Nat, l: Nat) -> Real:
            return A1(k + 1, l + 1) - A1(k + 1, 0) * A1(l + 1, 0) / A1(0, 0)
        @table(n - 3, n - 3)
        def A3(k: Nat, l: Nat) -> Real:
            return A2(k + 1, l + 1) - A2(k + 1, 0) * A2(l + 1, 0) / A2(0, 0)
        @table(n - 4, n - 4)
        def A4(k: Nat, l: Nat) -> Real:
            return A3(k + 1, l + 1) - A3(k + 1, 0) * A3(l + 1, 0) / A3(0, 0)
        … (155 more lines like those above)
            return A55(k + 1, l + 1) - A55(k + 1, 0) * A55(l + 1, 0) / A55(0, 0)
        return (0 if n <= 0 or 0 < A0(0, 0) else 1) + ((0 if n <= 1 or 0 < A1(0, 0) else 1) + ((0 if n <= 2 or 0 < A2(0, 0) else 1) + ((0 if n <= 3 or 0 < A3(0, 0) else 1) + ((0 if n <= 4 or 0 < A4(0, 0) else 1) + ((0 if n <= 5 or 0 < A5(0, 0) else 1) + ((0 if n <= 6 or 0 < A6(0, 0) else 1) + ((0 if n <= 7 or 0 < A7(0, 0) else 1) + ((0 if n <= 8 or 0 < A8(0, 0) else 1) + ((0 if n <= 9 or 0 < A9(0, 0) else 1) + ((0 if n <= 10 or 0 < A10(0, 0) else 1) + ((0 if n <= 11 or 0 < A11(0, 0) else 1) + ((0 if n <= 12 or 0 < A12(0, 0) else 1) + ((0 if n <= 13 or 0 < A13(0, 0) else 1) + ((0 if n <= 14 or 0 < A14(0, 0) else 1) + ((0 if n <= 15 or 0 < A15(0, 0) else 1) + ((0 if n <= 16 or 0 < A16(0, 0) else 1) + ((0 if n <= 17 or 0 < A17(0, 0) else 1) + ((0 if n <= 18 or 0 < A18(0, 0) else 1) + ((0 if n <= 19 or 0 < A19(0, 0) else 1) + ((0 if n <= 20 or 0 < A20(0, 0) else 1) + ((0 if n <= 21 or 0 < A21(0, 0) else 1) + ((0 if n <= 22 or 0 < A22(0, 0) else 1) + ((0 if n <= 23 or 0 < A23(0, 0) else 1) + ((0 if n <= 24 or 0 < A24(0, 0) else 1) + ((0 if n <= 25 or 0 < A25(0, 0) else 1) + ((0 if n <= 26 or 0 < A26(0, 0) else 1) + ((0 if n <= 27 or 0 < A27(0, 0) else 1) + ((0 if n <= 28 or 0 < A28(0, 0) else 1) + ((0 if n <= 29 or 0 < A29(0, 0) else 1) + ((0 if n <= 30 or 0 < A30(0, 0) else 1) + ((0 if n <= 31 or 0 < A31(0, 0) else 1) + ((0 if n <= 32 or 0 < A32(0, 0) else 1) + ((0 if n <= 33 or 0 < A33(0, 0) else 1) + ((0 if n <= 34 or 0 < A34(0, 0) else 1) + ((0 if n <= 35 or 0 < A35(0, 0) else 1) + ((0 if n <= 36 or 0 < A36(0, 0) else 1) + ((0 if n <= 37 or 0 < A37(0, 0) else 1) + ((0 if n <= 38 or 0 < A38(0, 0) else 1) + ((0 if n <= 39 or 0 < A39(0, 0) else 1) + ((0 if n <= 40 or 0 < A40(0, 0) else 1) + ((0 if n <= 41 or 0 < A41(0, 0) else 1) + ((0 if n <= 42 or 0 < A42(0, 0) else 1) + ((0 if n <= 43 or 0 < A43(0, 0) else 1) + ((0 if n <= 44 or 0 < A44(0, 0) else 1) + ((0 if n <= 45 or 0 < A45(0, 0) else 1) + ((0 if n <= 46 or 0 < A46(0, 0) else 1) + ((0 if n <= 47 or 0 < A47(0, 0) else 1) + ((0 if n <= 48 or 0 < A48(0, 0) else 1) + ((0 if n <= 49 or 0 < A49(0, 0) else 1) + ((0 if n <= 50 or 0 < A50(0, 0) else 1) + ((0 if n <= 51 or 0 < A51(0, 0) else 1) + ((0 if n <= 52 or 0 < A52(0, 0) else 1) + ((0 if n <= 53 or 0 < A53(0, 0) else 1) + ((0 if n <= 54 or 0 < A54(0, 0) else 1) + ((0 if n <= 55 or 0 < A55(0, 0) else 1) + (0))))))))))))))))))))))))))))))))))))))))))))))))))))))))
    return sum(bad(e, rowo(r) + u) for e in range(2) for u in range(rown(r)))
assert all(rowbad(r) == 0 for r in range(nRow()))
assert all(ndr(j) < nRow() and rowo(ndr(j)) <= j and j < rowo(ndr(j)) + rown(ndr(j)) and colc(ndc(j)) == rowc(ndr(j)) and rowc(ndr(j)) < nCl() and 0 < ndD(rowc(ndr(j)), j) for j in range(nNd()))

def cut(k: Nat, x: Real) -> Real:
    return x if k == 0 else min(0, x)
def msh(r: Real, q: Real, n: Nat, i: Nat) -> Real:
    return 0 if i == 0 or n < i else r * q ** i

def epsV() -> Real: ...
def psig(c: Nat) -> Real: ...
def pb1(c: Nat) -> Real: ...
def pb2(c: Nat) -> Real: ...
def fH() -> Real: ...
def fG(i: Nat) -> Real: ...
assert 0 < wap() and wap() < wa() and 0 <= epsV() and all(0 <= psig(c) and 0 < pb1(c) and 0 < pb2(c) for c in range(nNear()))
assert all(-epsU() <= sum(cut(k, qm_below_poles(0, 1, 6, msh(0.001, 1.004, 3560, i), msh(0.001, 1.004, 3560, i + 1), k) + sum(qm_below_gaussian(-UC(j), UA(j), 6, msh(0.001, 1.004, 3560, i), msh(0.001, 1.004, 3560, i + 1), k) for j in range(14)) + sum(qm_below_soft(0, 0, 6, msh(0.001, 1.004, 3560, i), msh(0.001, 1.004, 3560, i + 1), k) for j in range(0))) for k in range(7)) for i in range(3560 + 1))
assert all(-epsQ() <= sum(cut(k, qm_below_poles(0, 0, 6, msh(0.001, 1.004, 3560, i), msh(0.001, 1.004, 3560, i + 1), k) + sum(qm_below_gaussian(QC(j // 15) if j % 15 == 14 else -(UC(j // 15) * UC(j % 15)), UA(j // 15) + (0 if j % 15 == 14 else UA(j % 15)), 6, msh(0.001, 1.004, 3560, i), msh(0.001, 1.004, 3560, i + 1), k) for j in range(14 * 15)) + sum(qm_below_soft(0, 0, 6, msh(0.001, 1.004, 3560, i), msh(0.001, 1.004, 3560, i + 1), k) for j in range(0))) for k in range(7)) for i in range(3560 + 1))
def Usq(x: Real) -> Real:
    return sum(UC(b) * exp(-UA(b) * x) for b in range(14))
def pnr(i: Nat) -> Real:
    return 0.05 * (1.0001 ** i - 1)
def pnn() -> Nat: ...
def pnf(c: Nat, r: Real, R: Real) -> Real:
    P = pa2(c) * (pb2(c) / (1 + pb2(c) * R) ** 2 * exp(-pal(c) * (R + 2 * psig(c)) ** 2)) + pep(c) * r
    u = wap() * (pb1(c) / (1 + pb1(c) * R) ** 2)
    return P * u - (1 - r * (Usq(R ** 2 + psig(c) ** 2) + epsV())) * (P + u)
assert 0 < pnn() and 1 <= pnr(pnn()) * epsV() and all(0 <= pnf(c, pnr(i), pnr(i + 1)) for c in range(nNear()) for i in range(pnn()))
def fE(c: Nat, t: Real) -> Real:
    return sum(fC(c, b) * exp(fk(b) * t) for b in range(14))
def fphi(c: Nat, x: Real) -> Real:
    return x + (x - fcc(c)) ** 2 / fD1(c)
assert fk(0) == 0 and 0 <= fH() and all(0 <= fk(b) for b in range(16)) and all(0 < fG(i) for i in range(700))
assert all(c < nNear() or 0 < fD1(c) and 0 <= fnx(c) and fnx(c) ** 2 + fnz(c) ** 2 <= 1 and fH() * (4 + fk(15) ** 2) <= fK0(c) and 4 * fH() <= fK2(c) and 2 / fD1(c) <= fH() * exp(fk(15) * -fG(0)) and (fcc(c) ** 2 + (fD1(c) / 2 - fcc(c)) ** 2) / fD1(c) <= fE(c, -fG(0)) and fphi(c, 0) <= fC(c, 0) and all(0 <= fC(c, b) for b in range(14)) and all(fphi(c, 1 / fG(i)) <= (fE(c, -fG(i + 1)) if i < 699 else fC(c, 0)) for i in range(700)) for c in range(nCl()))
def nCe() -> Nat: ...
def cnd(c: Nat, i: Nat) -> Nat: ...
def nds(j: Nat) -> Real:
    return cols(ndc(j))
def ndz(j: Nat) -> Real:
    return rowz(ndr(j))
def uQ(t: Nat, s: Real, z: Real) -> Real:
    return uga(ugr(t)) * s ** 2 + uza(t) * (z - cen(uzc(t))) ** 2
def bterm(t: Nat, s: Real, z: Real, s0: Real, s1: Real, z0: Real, z1: Real) -> Real:
    return 0 if ubet(t) == 0.0 else ubet(t) * (exp(-uQ(t, (s0 + s1) / 2, (z0 + z1) / 2)) * (1 + uQ(t, (s0 + s1) / 2, (z0 + z1) / 2) - uQ(t, s, z)) if 0 < ubet(t) else exp((uga(ugr(t)) * (s1 - s0) ** 2 + uza(t) * (z1 - z0) ** 2) / 4 - uQ(t, s, z)))
assert all(rowc(ndr(cnd(c, 0))) < nNear() and (nds(cnd(c, 3)) - nds(cnd(c, 0))) ** 2 + (ndz(cnd(c, 3)) - ndz(cnd(c, 0))) ** 2 <= 4 * psig(rowc(ndr(cnd(c, 0)))) ** 2 and all(cnd(c, i) < nNd() and rowc(ndr(cnd(c, i))) == rowc(ndr(cnd(c, 0))) and nds(cnd(c, i)) == nds(cnd(c, i % 2 * 3)) and ndz(cnd(c, i)) == ndz(cnd(c, i // 2 * 3)) and ndb(cnd(c, i)) + epsV() <= wb0() + sum(bterm(t, nds(cnd(c, i)), ndz(cnd(c, i)), nds(cnd(c, 0)), nds(cnd(c, 3)), ndz(cnd(c, 0)), ndz(cnd(c, 3))) for t in range(nU())) for i in range(4)) for c in range(nCe()))
def gN(d: Nat) -> Nat: ...
def gX(d: Nat, i: Nat) -> Real: ...
def gown(i: Nat, k: Nat) -> Nat: ...
def gbd(d: Nat, i: Nat, a: Real, c: Real, C: Real) -> Real:
    return (exp(-a * dmax(gX(d, i), gX(d, i + 1), c) ** 2) if (0 < i or d == 0) and i < gN(d) else 0) if 0 <= C else exp(-a * max(max(gX(d, i) - c if 0 < i else 0, c - gX(d, i + 1) if i < gN(d) else 0), 0) ** 2)
@table(gN(0) + 1, nU())
def gbs(i: Nat, t: Nat) -> Real:
    return gbd(0, i, uga(ugr(t)), 0, ubet(t))
@table(gN(1) + 1, nU())
def gbz(i: Nat, t: Nat) -> Real:
    return gbd(1, i, uza(t), cen(uzc(t)), ubet(t))
def gfar(i: Nat, k: Nat) -> Nat:
    return gown(i, k) - nCe()
def gside(j: Nat, s: Real, z: Real) -> Real:
    return fnx(rowc(ndr(j))) * (s - nds(j)) + fnz(rowc(ndr(j))) * (z - ndz(j))
assert gX(0, 0) == 0 and all(gown(i, k) < nCe() and i < gN(0) and 0 < k and k < gN(1) and nds(cnd(gown(i, k), 0)) <= gX(0, i) and gX(0, i + 1) <= nds(cnd(gown(i, k), 3)) and ndz(cnd(gown(i, k), 0)) <= gX(1, k) and gX(1, k + 1) <= ndz(cnd(gown(i, k), 3)) or gfar(i, k) < nNd() and nNear() <= rowc(ndr(gfar(i, k))) and ndb(gfar(i, k)) <= wb0() + sum(ubet(t) * (gbs(i, t) * gbz(k, t)) for t in range(nU())) and (0 <= fnz(rowc(ndr(gfar(i, k)))) and (0 < k or fnz(rowc(ndr(gfar(i, k)))) == 0) and 0 <= gside(gfar(i, k), gX(0, i), gX(1, k)) or fnz(rowc(ndr(gfar(i, k)))) <= 0 and k < gN(1) and 0 <= gside(gfar(i, k), gX(0, i), gX(1, k + 1))) for i in range(gN(0) + 1) for k in range(gN(1) + 1))

def wm(j: Nat) -> Nat:
    return (j + 1) // 2
def we(j: Nat) -> Nat:
    return 1 if 0 < j and j % 2 == 0 else 0
@table(7, 12, 12)
def hwv(j: Nat, d: Nat, q: Nat) -> Real:
    return sum(choose((d - wm(j)) // 2, r) * choose(wm(j), q - 2 * r) * (-1) ** ((q - 2 * r) // 2) if 2 * r <= q and q % 2 == we(j) else 0 for r in range(3))

def nSR() -> Nat: ...
def nSG() -> Nat: ...
def nSF() -> Nat: ...
def sfz(f: Nat) -> Nat: ...
def nid(m: Nat) -> Nat: ...
def io(j: Nat) -> Nat: ...
def ni(m: Nat) -> Nat:
    return nid(m) if m < 3 else 0
def ncr(m: Nat) -> Nat:
    return crho(m) if m < 4 else 0
def zb(m: Nat) -> Nat:
    return min(m, 1)
def dim(m: Nat) -> Nat:
    return rn(m) * zn(zb(m))
def anu(m: Nat) -> Real:
    return 2 * PI if m == 0 else PI
assert bro(nSR()) == nSG() and bgo(nSG()) == nS() and nSR() <= bnR() and nSG() <= bnG() and all(bgz(G) <= sfz(bgf(G)) for G in range(nSG()))
def zbp(x: Nat, y: Nat) -> Real:
    return bfa(bgf(x))
def zbP(x: Nat, y: Nat) -> Real:
    return cen(bfc(bgf(x)))
def zbn(x: Nat, y: Nat, n: Nat) -> Nat:
    return bgz(x)
def zbc(x: Nat, y: Nat) -> Nat:
    return bfc(bgf(x))
def rbp(x: Nat, y: Nat) -> Real:
    return bra(bgr(x))
def rbn(x: Nat, y: Nat, n: Nat) -> Nat:
    return brd(bgr(x))
def zxp(x: Nat, y: Nat) -> Real:
    return xfa(x) + bfa(y)
def zxP(x: Nat, y: Nat) -> Real:
    return pce(xfa(x), cen(xfc(x)), bfa(y), cen(bfc(y)))
def zxn(x: Nat, y: Nat, n: Nat) -> Nat:
    return n
def zxc(x: Nat, y: Nat) -> Nat:
    return xfc(x) if bfa(y) < xfa(x) else bfc(y)
def zxk(x: Nat, y: Nat) -> Nat:
    return xfz(x) + sfz(y) + 1
def rxp(x: Nat, y: Nat) -> Real:
    return xra(x) + bra(y)
def rxn(x: Nat, y: Nat, n: Nat) -> Nat:
    return xrd(x) + brd(y)
def rbP(x: Nat, y: Nat) -> Real:
    return 0
def rbc(x: Nat, y: Nat) -> Nat:
    return 0
def rxP(x: Nat, y: Nat) -> Real:
    return 0
def rxc(x: Nat, y: Nat) -> Nat:
    return 0
def zbk(x: Nat, y: Nat) -> Nat:
    return 1
def rbk(x: Nat, y: Nat) -> Nat:
    return 1
def rxk(x: Nat, y: Nat) -> Nat:
    return 1
@table(2, bnG(), 1, 1, znm())
def zbS(b: Nat, x: Nat, y: Nat, n: Nat, a: Nat) -> Real:
    return zpv(b, a, zbp(x, y), zbP(x, y), zbn(x, y, n)) if n < zbk(x, y) and a < zn(b) else 0
@table(2, bnG(), 1, 1, znm())
def zbV(b: Nat, x: Nat, y: Nat, n: Nat, i: Nat) -> Real:
    return sum(zC(b, i, a) * zbS(b, x, y, n, a) for a in range(zn(b))) if n < zbk(x, y) and i < zn(b) else 0
@table(bnG(), 1, 1)
def zbN(x: Nat, y: Nat, n: Nat) -> Real:
    return wtri(0, zbp(x, y), zbP(x, y), zbn(x, y, n), zbp(x, y), zbP(x, y), zbn(x, y, n), 0, 0, 0)
@table(2, bnG(), 1, 1)
def zbE(b: Nat, x: Nat, y: Nat, n: Nat) -> Real:
    c = zbc(x, y)
    @table(zn(b) if n < zbk(x, y) else 0)
    def M(a: Nat) -> Real:
        return zW(b, c, za(b, a), zA(b, a), zk(b, a), zbp(x, y), zbP(x, y), zbn(x, y, n), 0)
    return zW(b, c, zbp(x, y), zbP(x, y), zbn(x, y, n), zbp(x, y), zbP(x, y), zbn(x, y, n), 0) - 2 * sum(zbV(b, x, y, n, i) * (sum(zC(b, i, a) * M(a) for a in range(zn(b))) - sum(zbV(b, x, y, n, j) * zWg(b, c, i, j) for j in range(zn(b))) / 2) for i in range(zn(b))) if n < zbk(x, y) else 0
@table(4, bnG(), 1, 1, rnm())
def rbS(b: Nat, x: Nat, y: Nat, n: Nat, a: Nat) -> Real:
    return rpv(b, a, rbp(x, y), rbP(x, y), rbn(x, y, n)) if n < rbk(x, y) and a < rn(b) else 0
@table(4, bnG(), 1, 1, rnm())
def rbV(b: Nat, x: Nat, y: Nat, n: Nat, i: Nat) -> Real:
    return sum(rC(b, i, a) * rbS(b, x, y, n, a) for a in range(rn(b))) if n < rbk(x, y) and i < rn(b) else 0
@table(bnG(), 1, 1)
def rbN(x: Nat, y: Nat, n: Nat) -> Real:
    return wtri(1, rbp(x, y), rbP(x, y), rbn(x, y, n), rbp(x, y), rbP(x, y), rbn(x, y, n), 0, 0, 0)
@table(4, bnG(), 1, 1)
def rbE(b: Nat, x: Nat, y: Nat, n: Nat) -> Real:
    c = rbc(x, y)
    @table(rn(b) if n < rbk(x, y) else 0)
    def M(a: Nat) -> Real:
        return rW(b, c, ra(b, a), rA(b, a), rk(b, a), rbp(x, y), rbP(x, y), rbn(x, y, n), 0)
    return rW(b, c, rbp(x, y), rbP(x, y), rbn(x, y, n), rbp(x, y), rbP(x, y), rbn(x, y, n), 0) - 2 * sum(rbV(b, x, y, n, i) * (sum(rC(b, i, a) * M(a) for a in range(rn(b))) - sum(rbV(b, x, y, n, j) * rWg(b, c, i, j) for j in range(rn(b))) / 2) for i in range(rn(b))) if n < rbk(x, y) else 0
@table(2, xnF(), nSF(), 6, znm())
def zxS(b: Nat, x: Nat, y: Nat, n: Nat, a: Nat) -> Real:
    return zpv(b, a, zxp(x, y), zxP(x, y), zxn(x, y, n)) if n < zxk(x, y) and a < zn(b) else 0
@table(2, xnF(), nSF(), 6, znm())
def zxV(b: Nat, x: Nat, y: Nat, n: Nat, i: Nat) -> Real:
    return sum(zC(b, i, a) * zxS(b, x, y, n, a) for a in range(zn(b))) if n < zxk(x, y) and i < zn(b) else 0
@table(xnF(), nSF(), 6)
def zxN(x: Nat, y: Nat, n: Nat) -> Real:
    return wtri(0, zxp(x, y), zxP(x, y), zxn(x, y, n), zxp(x, y), zxP(x, y), zxn(x, y, n), 0, 0, 0)
@table(2, xnF(), nSF(), 6)
def zxE(b: Nat, x: Nat, y: Nat, n: Nat) -> Real:
    c = zxc(x, y)
    @table(zn(b) if n < zxk(x, y) else 0)
    def M(a: Nat) -> Real:
        return zW(b, c, za(b, a), zA(b, a), zk(b, a), zxp(x, y), zxP(x, y), zxn(x, y, n), 0)
    return zW(b, c, zxp(x, y), zxP(x, y), zxn(x, y, n), zxp(x, y), zxP(x, y), zxn(x, y, n), 0) - 2 * sum(zxV(b, x, y, n, i) * (sum(zC(b, i, a) * M(a) for a in range(zn(b))) - sum(zxV(b, x, y, n, j) * zWg(b, c, i, j) for j in range(zn(b))) / 2) for i in range(zn(b))) if n < zxk(x, y) else 0
@table(3, xnR(), nSR(), 1, rnm())
def rxS(b: Nat, x: Nat, y: Nat, n: Nat, a: Nat) -> Real:
    return rpv(b, a, rxp(x, y), rxP(x, y), rxn(x, y, n)) if n < rxk(x, y) and a < rn(b) else 0
@table(3, xnR(), nSR(), 1, rnm())
def rxV(b: Nat, x: Nat, y: Nat, n: Nat, i: Nat) -> Real:
    return sum(rC(b, i, a) * rxS(b, x, y, n, a) for a in range(rn(b))) if n < rxk(x, y) and i < rn(b) else 0
@table(xnR(), nSR(), 1)
def rxN(x: Nat, y: Nat, n: Nat) -> Real:
    return wtri(1, rxp(x, y), rxP(x, y), rxn(x, y, n), rxp(x, y), rxP(x, y), rxn(x, y, n), 0, 0, 0)
@table(3, xnR(), nSR(), 1)
def rxE(b: Nat, x: Nat, y: Nat, n: Nat) -> Real:
    c = rxc(x, y)
    @table(rn(b) if n < rxk(x, y) else 0)
    def M(a: Nat) -> Real:
        return rW(b, c, ra(b, a), rA(b, a), rk(b, a), rxp(x, y), rxP(x, y), rxn(x, y, n), 0)
    return rW(b, c, rxp(x, y), rxP(x, y), rxn(x, y, n), rxp(x, y), rxP(x, y), rxn(x, y, n), 0) - 2 * sum(rxV(b, x, y, n, i) * (sum(rC(b, i, a) * M(a) for a in range(rn(b))) - sum(rxV(b, x, y, n, j) * rWg(b, c, i, j) for j in range(rn(b))) / 2) for i in range(rn(b))) if n < rxk(x, y) else 0
@table(nI(), nS())
def gph(I: Nat, a: Nat) -> Real:
    return sum(Cg(j, I) * oc(2, j, a) for j in range(nO(2)))
def bcn(k: Nat, m: Nat) -> Nat:
    return ncr(m) if k == 2 else ni(m)
def bco(k: Nat, j: Nat, i: Nat, t: Nat) -> Real:
    return Fc(wm(j), we(j), i, t) if k == 2 else sum(gph(io(j) + i, a) * KM(a, t) for a in range(nS())) if k == 1 else (phi(io(j) + i, t) if k == 0 else gph(io(j) + i, t)) if t < nS() else 0
assert all((bco(k, 2 * wm(j) - 1, i, bgo(G)) == 0 or wm(j) <= brd(bgr(G)) and brd(bgr(G)) <= 5 and (brd(bgr(G)) - wm(j)) % 2 == 0) and all(bco(k, j, i, bgo(G) + q) == bco(k, 2 * wm(j) - 1, i, bgo(G)) * hwv(j, brd(bgr(G)), q) for q in range(brd(bgr(G)) + 1)) for k in range(4) for j in range(7) for i in range(bcn(k, wm(j))) for G in range(bnG()))
@table(4, 4, ni(0), bnG())
def BW(k: Nat, m: Nat, i: Nat, G: Nat) -> Real:
    return sqrt(anu(m)) * bco(k, 2 * m - 1, i, bgo(G)) if i < bcn(k, m) else 0
@table(4, 4, dim(0), ni(0))
def BV(k: Nat, m: Nat, x: Nat, i: Nat) -> Real:
    return sum(0 if BW(k, m, i, G) == 0.0 else BW(k, m, i, G) * (rbV(m, G, 0, 0, x // zn(zb(m))) * zbV(zb(m), G, 0, 0, x % zn(zb(m)))) for G in range(bnG())) if i < bcn(k, m) and x < dim(m) else 0
@table(4, 4, ni(0))
def BE(k: Nat, m: Nat, i: Nat) -> Real:
    return sum(abs(BW(k, m, i, G)) * sqrt(rbN(G, 0, 0) * zbE(zb(m), G, 0, 0) + rbE(m, G, 0, 0) * zbN(G, 0, 0)) for G in range(bnG()))
def ut(t: Nat) -> Nat: ...
def fit(j: Nat, I: Nat, t: Nat) -> Real: ...
def uxc(k: Nat, t: Nat) -> Real:
    return ubet(t) if k == 0 else uloc(t)
@table(2, xnT())
def ux(k: Nat, x: Nat) -> Real:
    return sum(uxc(k, t) if ut(t) == x else 0 for t in range(nU()))
@table(nI(), xnT(), nS())
def yc(I: Nat, t: Nat, a: Nat) -> Real:
    return ux(0, t) * gph(I, a) + 2 * (ux(1, t) * phi(I, a)) - 2 * sum(fit(j, I, t) * oc(2, j, a) for j in range(nO(2)))
assert all((yc(io(2 * wm(j) - 1) + i, xgo(G), bgo(H)) == 0 or wm(j) <= xrd(xgr(G)) + brd(bgr(H)) and xrd(xgr(G)) + brd(bgr(H)) <= 5 and (xrd(xgr(G)) + brd(bgr(H)) - wm(j)) % 2 == 0) and all(sum(yc(io(j) + i, xgo(G) + a, bgo(H) + b) if a + b == q else 0 for a in range(xrd(xgr(G)) + 1) for b in range(brd(bgr(H)) + 1)) == yc(io(2 * wm(j) - 1) + i, xgo(G), bgo(H)) * hwv(j, xrd(xgr(G)) + brd(bgr(H)), q) for q in range(xrd(xgr(G)) + brd(bgr(H)) + 1)) for j in range(7) for i in range(ni(wm(j))) for G in range(xnG()) for H in range(nSG()))
@table(3, ni(0), xnG(), nSG())
def YW(m: Nat, i: Nat, G: Nat, H: Nat) -> Real:
    return sqrt(anu(m)) * yc(io(2 * m - 1) + i, xgo(G), bgo(H)) if i < ni(m) else 0
@table(xnG(), nSG(), 6)
def PC(G: Nat, H: Nat, n: Nat) -> Real:
    return pco(xfa(xgf(G)), cen(xfc(xgf(G))), xgz(G), bfa(bgf(H)), cen(bfc(bgf(H))), bgz(H), n)
@table(2, znm(), xnG(), nSG())
def PZ(b: Nat, z: Nat, G: Nat, H: Nat) -> Real:
    return sum(PC(G, H, n) * zxV(b, xgf(G), bgf(H), n, z) for n in range(xgz(G) + bgz(H) + 1))
@table(3, xnG(), nSG())
def PE(m: Nat, G: Nat, H: Nat) -> Real:
    return sum(abs(PC(G, H, n)) * sqrt(rxN(xgr(G), bgr(H), 0) * zxE(zb(m), xgf(G), bgf(H), n) + rxE(m, xgr(G), bgr(H), 0) * zxN(xgf(G), bgf(H), n)) for n in range(xgz(G) + bgz(H) + 1))
@table(ni(0), zn(zb(0)), xnR(), nSR())
def Ya(i: Nat, z: Nat, r: Nat, s: Nat) -> Real:
    return sum(YW(0, i, xro(r) + u, bro(s) + v) * PZ(zb(0), z, xro(r) + u, bro(s) + v) for u in range(xrc(r)) for v in range(brc(s)))
@table(ni(1), zn(zb(1)), xnR(), nSR())
def Yb(i: Nat, z: Nat, r: Nat, s: Nat) -> Real:
    return sum(YW(1, i, xro(r) + u, bro(s) + v) * PZ(zb(1), z, xro(r) + u, bro(s) + v) for u in range(xrc(r)) for v in range(brc(s)))
@table(ni(2), zn(zb(2)), xnR(), nSR())
def Yc(i: Nat, z: Nat, r: Nat, s: Nat) -> Real:
    return sum(YW(2, i, xro(r) + u, bro(s) + v) * PZ(zb(2), z, xro(r) + u, bro(s) + v) for u in range(xrc(r)) for v in range(brc(s)))
@table(3, ni(0), znm(), rnm())
def YV(m: Nat, i: Nat, z: Nat, a: Nat) -> Real:
    return sum(rxV(m, r, s, 0, a) * (Ya(i, z, r, s) if m == 0 else Yb(i, z, r, s) if m == 1 else Yc(i, z, r, s)) for r in range(xnR()) for s in range(nSR())) if i < ni(m) and z < zn(zb(m)) and a < rn(m) else 0
# The part of finite rank in the bound on the exchange with each shell.
def nSh() -> Nat: ...
def shl(g: Nat) -> Nat: ...
def shn(g: Nat) -> Nat: ...
def sho(g: Nat) -> Nat: ...
def shlam(g: Nat) -> Real: ...
def hsk(h: Nat) -> Real: ...
def nKy() -> Nat: ...
def kgr(h: Nat, k: Nat) -> Nat: ...
def kyh(y: Nat) -> Nat: ...
def kyk(y: Nat) -> Nat: ...
def keta() -> Real: ...
assert all(shl(g) <= 2 and 0 <= shlam(g) and all(sho(g) + i < nH() and 0 <= hsk(sho(g) + i) and all(kgr(sho(g) + i, k) < nKy() and kyk(kgr(sho(g) + i, k)) == k and kyh(kgr(sho(g) + i, k)) < nH() and hsa(kyh(kgr(sho(g) + i, k))) == hsa(sho(g) + i) and hsb(kyh(kgr(sho(g) + i, k))) == hsb(sho(g) + i) and hsN(kyh(kgr(sho(g) + i, k))) == hsN(sho(g) + i) for k in range(shl(g) + 1)) for i in range(shn(g))) for g in range(nSh()))
@table(nH(), 64)
def ktw(h: Nat, n: Nat) -> Real:
    return (2 * hsb(h)) ** n / factorial(n)
@table(65, 66)
def kcw(m: Nat, n: Nat) -> Real:
    return anu(m) * sum(choose(n, p) / real(2) ** n if (2 * p - n) + (n - 2 * p) == m else 0 for p in range(n + 1))
def kwt(g: Nat, i: Nat, k: Nat) -> Real:
    return shlam(g) * (hsk(sho(g) + i) * choose(shl(g), k))
@table(2, nH(), znm() + nSG(), 64)
def zFX(b: Nat, h: Nat, a: Nat, n: Nat) -> Real:
    return zFV(b, h, a, n) if a < zn(b) else wtri(0, zbp(a - zn(b), 0), zbP(a - zn(b), 0), zbn(a - zn(b), 0, 0), hsa(h) + hsb(h), zZ(hsc(h)), 0, 0, zZ(hsc(h)), n) if b < 3 and n < hsN(h) + 2 else 0
def znx(b: Nat) -> Nat:
    return zn(b) + (nSG() if b < 3 else 0)
@table(12, nH(), rnm() + nSG(), 64)
def rFX(b: Nat, h: Nat, a: Nat, n: Nat) -> Real:
    return rFV(b, h, a, n) if a < rn(b) else wtri(1, rbp(a - rn(b), 0), rbP(a - rn(b), 0), rbn(a - rn(b), 0, 0), hsa(h) + hsb(h), rZ(hsc(h)), 0, 0, rZ(hsc(h)), n) if b < 3 and n < hsN(h) + 2 else 0
def rnx(b: Nat) -> Nat:
    return rn(b) + (nSG() if b < 3 else 0)
@table(12, rnx(0), rnx(0), nKy())
def KR(m: Nat, a: Nat, c: Nat, y: Nat) -> Real:
    return sum(ktw(kyh(y), n) * kcw(m, n + kyk(y)) * (rFX(m, kyh(y), a, n + kyk(y)) * rFX(m, kyh(y), c, n + kyk(y))) for n in range(hsN(kyh(y)))) if a < rnx(m) and c < rnx(m) else 0
@table(2, znx(0), znx(0), nKy())
def KZ(b: Nat, a: Nat, c: Nat, y: Nat) -> Real:
    return sum(kwt(g, i, k) * sum(ktw(sho(g) + i, n) * (zFX(b, sho(g) + i, a, n + (shl(g) - k)) * zFX(b, sho(g) + i, c, n + (shl(g) - k))) for n in range(hsN(sho(g) + i))) if kgr(sho(g) + i, k) == y else 0 for g in range(nSh()) for i in range(shn(g)) for k in range(shl(g) + 1)) if a < znx(b) and c <= a else 0
def KK(m: Nat, a: Nat, b: Nat, c: Nat, d: Nat) -> Real:
    return sum(KR(m, a, c, y) * KZ(zb(m), max(b, d), min(b, d), y) for y in range(nKy()))
@table(12)
def KTail(m: Nat) -> Real:
    return sum(kwt(g, i, k) * sum(ktw(sho(g) + i, n) * kcw(m, n + k) * sum(ktw(sho(g) + i, p) * (rFN(sho(g) + i, n + k + (n + k)) * zFE(zb(m), sho(g) + i, p + (shl(g) - k)) + rFE(m, sho(g) + i, n + k) * zFN(sho(g) + i, p + (shl(g) - k) + (p + (shl(g) - k)))) for p in range(hsN(sho(g) + i))) for n in range(hsN(sho(g) + i))) for g in range(nSh()) for i in range(shn(g)) for k in range(shl(g) + 1))
@table(65)
def KTr(m: Nat) -> Real:
    return sum(kwt(g, i, k) * sum(ktw(sho(g) + i, n) * kcw(m, n + k) * sum(ktw(sho(g) + i, p) * (rFN(sho(g) + i, n + k + (n + k)) * zFN(sho(g) + i, p + (shl(g) - k) + (p + (shl(g) - k)))) for p in range(hsN(sho(g) + i))) for n in range(hsN(sho(g) + i))) for g in range(nSh()) for i in range(shn(g)) for k in range(shl(g) + 1))
assert all(G < nSG() or BW(0, m, i, G) == 0 for m in range(3) for i in range(ni(m)) for G in range(bnG()))
@table(3, dim(0), nSG())
def KB(m: Nat, x: Nat, G: Nat) -> Real:
    return KK(m, rn(m) + G, zn(zb(m)) + G, x // zn(zb(m)), x % zn(zb(m))) if x < dim(m) else 0
@table(3, nSG(), nSG())
def KBB(m: Nat, G: Nat, H: Nat) -> Real:
    return KK(m, rn(m) + G, zn(zb(m)) + G, rn(m) + H, zn(zb(m)) + H)
def EE(m: Nat, i: Nat, j: Nat) -> Real: ...
@table(3, ni(0), ni(0))
def KS(m: Nat, i: Nat, j: Nat) -> Real:
    return EE(m, i, j) + (1 + keta()) * sum(BW(0, m, i, G) * sum(BW(0, m, j, H) * KBB(m, G, H) for H in range(nSG())) for G in range(nSG()))
@table(3, ni(0), crho(0))
def FGp(m: Nat, i: Nat, k: Nat) -> Real:
    return sum(gph(io(2 * m - 1) + i, a) * FS(m, 0, k, a) for a in range(nS())) if i < ni(m) else 0
@table(3, dim(0), ni(0))
def YY(m: Nat, x: Nat, i: Nat) -> Real:
    return YV(m, i, x % zn(zb(m)), x // zn(zb(m))) + wa() * BV(1, m, x, i) + wb0() * BV(3, m, x, i) - sum(FGp(m, i, k) * BV(2, m, x, k) for k in range(ncr(m))) - sum(KS(m, i, j) * BV(0, m, x, j) for j in range(ni(m))) + 2 * (1 + keta()) * sum(BW(0, m, i, G) * KB(m, x, G) for G in range(nSG())) if i < ni(m) and x < dim(m) else 0
@table(3, ni(0))
def YE(m: Nat, i: Nat) -> Real:
    return sum(abs(YW(m, i, G, H)) * PE(m, G, H) for G in range(xnG()) for H in range(nSG())) + abs(wa()) * BE(1, m, i) + abs(wb0()) * BE(3, m, i) + sum(abs(FGp(m, i, k)) * BE(2, m, k) for k in range(ncr(m))) + sum(abs(KS(m, i, j)) * BE(0, m, j) for j in range(ni(m)))
# The inequality for each angular momentum.
def gam() -> Real: ...
def shf() -> Real: ...
def thm(m: Nat) -> Real: ...
def ow0(m: Nat) -> Real: ...
def owc(m: Nat, g: Nat) -> Real: ...
def amw(k: Nat, m: Nat, i: Nat) -> Real: ...
def nzv(m: Nat) -> Nat: ...
def zvec(m: Nat, x: Nat, n: Nat) -> Real: ...
ktrace = show(sum(KTr(wm(23 + j)) for j in range(106)))
assert 0 <= gam() and 0 < keta() and 4 * gam() * tau() <= shf() and all(0 < ulam(t) for t in range(nU())) and all(zT(b, i, j) == zT(b, j, i) for b in range(2) for i in range(zn(b)) for j in range(zn(b))) and all(rT(b, i, j) == rT(b, j, i) for b in range(12) for i in range(rn(b)) for j in range(rn(b)))
assert all(0 < thm(m) and 0 <= ow0(m) and all(0 <= owc(m, g) for g in range(nUG())) and all(0 < amw(k, m, i) for k in range(3) for i in range(bcn(k, m))) and psd(rn(m), lambda a, b: kdl(a, b) - (ow0(m) * sum(rH(m, 1, a, d) * rH(m, 1, b, d) for d in range(rn(m))) + sum(owc(m, g) * rV(m, a, b, 2, g) for g in range(nUG())))) for m in range(12))
@table(2, zNm() + 3, 2, nUG())
def Uzc(b: Nat, i: Nat, k: Nat, g: Nat) -> Real:
    return sum((max(uco(t), 0) * zlo(b, i, t) if k == 0 else min(uco(t), 0) * zhi(b, i, t)) if ugr(t) == g else 0 for t in range(nU()))
def Ulow(m: Nat, i: Nat, k: Nat) -> Real:
    return sum(rlo(m, i, g) * Uzc(zb(m), k, 0, g) for g in range(nUG())) + sum(rhi(m, i, g) * Uzc(zb(m), k, 1, g) for g in range(nUG()))
@table(12, rNm() + 3)
def owl(m: Nat, i: Nat) -> Real:
    return ow0(m) + sum(owc(m, g) * rlo(m, i, g) for g in range(nUG()))
assert all(i == 0 and rX(m, 0) <= 0 or -Ulow(m, i, k) * (thm(m) * (owl(m, i) * zTh(zb(m), k)) + thm(m) * rTh(m, i)) <= thm(m) * (owl(m, i) * zTh(zb(m), k)) * (thm(m) * rTh(m, i)) for m in range(12) for i in range(rN(m) + 3) for k in range(zN(zb(m)) + 3))
assert all(i == 0 and rX(11, 0) <= 0 or ktrace <= gam() * (72 / rX(11, i) ** 2 if i <= rN(11) + 1 else 0) + Ulow(11, i, k) + shf() for i in range(rN(11) + 3) for k in range(zN(zb(11)) + 3))
assert all(sum(amw(0, m, i) + amw(1, m, i) + BE(0, m, i) * YE(m, i) for i in range(ni(m))) + sum(amw(2, m, k) + BE(2, m, k) ** 2 / 2 for k in range(ncr(m))) + (1 + 1 / keta()) * KTail(m) <= gam() - thm(m) - sum(ulam(t) for t in range(nU())) for m in range(12))
@table(3, 4, dim(0), ni(0))
def BU(k: Nat, m: Nat, x: Nat, i: Nat) -> Real:
    return (YY(m, x, i) / 2 - YE(m, i) ** 2 / (4 * amw(0, m, i)) * BV(0, m, x, i) if k == 0 else BV(0, m, x, i) / 2 - BE(0, m, i) ** 2 / (4 * amw(1, m, i)) * YY(m, x, i) if k == 1 else (1 / 2 - BE(2, m, i) ** 2 / (4 * amw(2, m, i))) * BV(2, m, x, i)) if i < bcn(k, m) else 0
def HV(m: Nat, a: Nat, b: Nat, c: Nat, d: Nat) -> Real:
    return gam() * (rT(m, a, c) * kdl(b, d) + kdl(a, c) * zT(zb(m), b, d)) + sum(rV(m, a, c, k, g) * zV(zb(m), b, d, k, g) for k in range(4) for g in range(nUG()))
def HM(m: Nat, x: Nat, y: Nat) -> Real:
    return HV(m, x // zn(zb(m)), x % zn(zb(m)), y // zn(zb(m)), y % zn(zb(m))) - (1 + keta()) * KK(m, x // zn(zb(m)), x % zn(zb(m)), y // zn(zb(m)), y % zn(zb(m))) + sum(BV(0, m, x, i) * BU(0, m, y, i) + YY(m, x, i) * BU(1, m, y, i) for i in range(ni(m))) + sum(BV(2, m, x, k) * BU(2, m, y, k) for k in range(ncr(m))) + sum(zvec(m, x, n) * zvec(m, y, n) for n in range(nzv(m))) + (shf() - 4 * gam() * tau()) * kdl(x, y)
assert all(psd(dim(4 * a + b), lambda x, y: 2 * HM(4 * a + b, x, y) if y < x else HM(4 * a + b, x, y) if y == x else 0) for a in range(3) for b in range(4))

def kkap() -> Real: ...
assert 0 < kkap() and io(0) == 0 and io(23) == nI() and all(io(j + 1) == io(j) + ni(wm(j)) for j in range(23))
assert all(ut(t) < xnT() and xA(ut(t)) == uga(ugr(t)) and xB(ut(t)) == uza(t) and xfc(xgf(xtg(ut(t)))) == uzc(t) and xpx(ut(t)) == 0 and xpy(ut(t)) == 0 and xpz(ut(t)) == 0 for t in range(nU()))
# The exchange with each shell.
def sha(g: Nat) -> Real: ...
def shc(g: Nat) -> Nat: ...
def she(g: Nat) -> Real: ...
def shth(g: Nat) -> Real: ...
def shd(g: Nat) -> Real: ...
def shY(g: Nat) -> Real: ...
def shr(g: Nat) -> Real: ...
def sheps() -> Real: ...
def hst(h: Nat) -> Real: ...
def shb(g: Nat, k: Nat, j: Nat) -> Nat: ...
def shu(g: Nat, i: Nat) -> Nat: ...
def shw(g: Nat, i: Nat) -> Real: ...
def shs(g: Nat, i: Nat) -> Real: ...
def kenv(g: Nat) -> Real:
    return (real(shl(g)) / (2 * she(g) * exp(1))) ** shl(g)
def vol(a: Real) -> Real:
    return sqrt(PI / a) ** 3
assert all(0 < sha(g) and 0 < she(g) and 0 < shth(g) and 0 <= sheps() and 0 < 2 * (sha(g) - she(g)) - shth(g) and 0 <= shd(g) and 0 <= shY(g) and all(hsa(sho(g) + i) == sha(g) and hsc(sho(g) + i) == shc(g) and 1 <= hst(sho(g) + i) and 0 < sha(g) - she(g) - (hst(sho(g) + i) - 1) * hsb(sho(g) + i) for i in range(shn(g))) for g in range(nSh()))
assert all(all(-sheps() <= sum(cut(k, qm_below_poles(0, 1, 6, msh(shr(g), 1.01, 1200, i), msh(shr(g), 1.01, 1200, i + 1), k) + sum(qm_below_gaussian(-hsk(sho(g) + j), hsb(sho(g) + j), 6, msh(shr(g), 1.01, 1200, i), msh(shr(g), 1.01, 1200, i + 1), k) for j in range(shn(g))) + sum(qm_below_soft(0, 0, 6, msh(shr(g), 1.01, 1200, i), msh(shr(g), 1.01, 1200, i + 1), k) for j in range(0))) for k in range(7)) for i in range(1200 + 1)) for g in range(nSh()))
assert all(all(2 * sheps() * vol(shth(g)) - 11 * shY(g) <= sum(cut(k, qm_below_poles(0, 0, 6, msh(shr(g), 1.04, 300, i), msh(shr(g), 1.04, 300, i + 1), k) + sum(qm_below_gaussian(hsk(sho(g) + j) * vol(shth(g) + hsb(sho(g) + j)) if j < shn(g) else -(10 * shY(g)), shth(g) * hsb(sho(g) + j) / (shth(g) + hsb(sho(g) + j)) if j < shn(g) else shd(g) / 10, 6, msh(shr(g), 1.04, 300, i), msh(shr(g), 1.04, 300, i + 1), k) for j in range(shn(g) + 1)) + sum(qm_below_soft(-vol(shth(g)), sqrt(shth(g)), 6, msh(shr(g), 1.04, 300, i), msh(shr(g), 1.04, 300, i + 1), k) for j in range(1))) for k in range(7)) for i in range(300 + 1)) for g in range(nSh()))
assert all(sum(shw(g, i) for i in range(2)) == 1 and 0 <= sum(shw(g, i) * shs(g, i) for i in range(2)) and sum(shw(g, i) * uza(shu(g, i)) for i in range(2)) <= 2 * (sha(g) - she(g)) - shth(g) - shd(g) and all(0 <= shw(g, i) and shu(g, i) < nU() and uga(ugr(shu(g, i))) == uza(shu(g, i)) and uzc(shu(g, i)) == shc(g) for i in range(2)) for g in range(nSh()))
def shp(g: Nat, i: Nat) -> Real:
    return kenv(g) * shY(g) * (shw(g, i) * exp(shs(g, i)))
assert all(sum(shlam(g) * shp(g, i) if shu(g, i) == t else 0 for g in range(nSh()) for i in range(2)) <= uloc(t) for t in range(nU()))
assert all(shb(g, k, j) < nS() and bA(shb(g, k, j)) == sha(g) and bB(shb(g, k, j)) == sha(g) and bfc(bgf(btg(shb(g, k, j)))) == shc(g) and bpx(shb(g, k, j)) == k - j and bpy(shb(g, k, j)) == j and bpz(shb(g, k, j)) == shl(g) - k for g in range(nSh()) for k in range(shl(g) + 1) for j in range(k + 1))
assert psd(nS(), lambda a, b: (sum(shlam(g) * (choose(shl(g), k) * choose(k, j)) if shb(g, k, j) == a else 0 for g in range(nSh()) for k in range(shl(g) + 1) for j in range(k + 1)) if a == b else 0) - (1 + kkap()) * dens(2, a, b))
def shq(g: Nat) -> Real:
    return sum(hsk(sho(g) + i) * (2 / hst(sho(g) + i) ** hsN(sho(g) + i) * kenv(g) * vol(2 * (sha(g) - she(g) - (hst(sho(g) + i) - 1) * hsb(sho(g) + i)))) for i in range(shn(g)))
kcq = show(sum(shlam(g) * shq(g) for g in range(nSh())))
@table(xnT(), nS(), nS())
def XBl(t: Nat, a: Nat, b: Nat) -> Real:
    return tri(bA(a), 0, bpx(a), bA(b), 0, bpx(b), xA(t), 0, xpx(t), 0) * tri(bA(a), 0, bpy(a), bA(b), 0, bpy(b), xA(t), 0, xpy(t), 0) * tri(bB(a), bC(a), bpz(a), bB(b), bC(b), bpz(b), xB(t), xC(t), xpz(t), 0) if b <= a and xo(xpar(t), xo(bpar(a), bpar(b))) == 0 else 0
@table(xnT(), nI(), nS())
def XB1(t: Nat, I: Nat, a: Nat) -> Real:
    return sum(phi(I, b) * XBl(t, max(a, b), min(a, b)) for b in range(nS()))
@table(nO(2), nI(), xnT())
def XTT(j: Nat, I: Nat, t: Nat) -> Real:
    return 1 / (2 * PI * kkap()) * sum(fit(j, I, u) * xT(t, u) for u in range(xnT())) - 2 * (1 + 1 / kkap()) * sum(oc(2, j, a) * XB1(t, I, a) for a in range(nS()))
@table(2, nS(), nS())
def Umx(k: Nat, a: Nat, b: Nat) -> Real:
    return sum(ux(k, t) * XBl(t, max(a, b), min(a, b)) for t in range(xnT()))
@table(nI(), nS())
def QE1(I: Nat, a: Nat) -> Real:
    return sum(phi(I, b) * ((1 + 1 / kkap()) * Km(2, a, b) + Umx(1, a, b) + kcq * bS(a, b)) for b in range(nS()))
@table(nI(), nI())
def QE(I: Nat, K: Nat) -> Real:
    return sum(phi(I, a) * QE1(K, a) for a in range(nS())) + sum(fit(j, I, t) * XTT(j, K, t) for j in range(nO(2)) for t in range(xnT())) - 2 * kcq * kdl(I, K)
assert psd(nI(), lambda I, K: sum(EE(wm(j), a, b) * (kdl(io(j) + a, I) * kdl(io(j) + b, K)) for j in range(23) for a in range(ni(wm(j))) for b in range(ni(wm(j)))) - QE(I, K))
# The nuclei and the Hartree energy.
def nqa(k: Nat) -> Real: ...
def nqq(c: Nat, k: Nat) -> Real: ...
def nYH(c: Nat) -> Real: ...
def nBB() -> Real: ...
assert gam() + wa() / 2 + 8 * sum(nYH(c) for c in range(4)) <= 1 and all(0 < nqa(k) for k in range(11)) and all(unuc(t) == 0 or uzc(t) < 4 and uga(ugr(t)) == uza(t) for t in range(nU())) and all(0 < nYH(c) and all(-nBB() <= sum(cut(k, qm_below_poles(nYH(c), -nucq(c), 6, msh(0.000000001, 1.008, 4500, i), msh(0.000000001, 1.008, 4500, i + 1), k) + sum(qm_below_gaussian(unuc(j) if uzc(j) == c else 0, uza(j), 6, msh(0.000000001, 1.008, 4500, i), msh(0.000000001, 1.008, 4500, i + 1), k) for j in range(nU())) + sum(qm_below_soft(nqq(c, j) * vol(nqa(j)), sqrt(nqa(j)), 6, msh(0.000000001, 1.008, 4500, i), msh(0.000000001, 1.008, 4500, i + 1), k) for j in range(11))) for k in range(7)) for i in range(4500 + 1)) for c in range(4))
def nhc(c: Nat, k: Nat, d: Nat, l: Nat) -> Real:
    return vol(nqa(k)) * vol(nqa(l)) * (2 * sqrt(nqa(k) * nqa(l) / (nqa(k) + nqa(l))) / sqrt(PI) * boys(0, sqrt(nqa(k) * nqa(l) / (nqa(k) + nqa(l))) ** 2 * (nucz(c) - nucz(d)) ** 2))
ehart = sum(nqq(c, k) * (sum(nqq(d, l) * nhc(c, k, d, l) for d in range(4) for l in range(11)) + 2 * sum(uhar(t) * (tri(nqa(k), 0, 0, uga(ugr(t)), 0, 0, 0, 0, 0, 0) * tri(nqa(k), 0, 0, uga(ugr(t)), 0, 0, 0, 0, 0, 0) * tri(nqa(k), nucz(c), 0, uza(t), cen(uzc(t)), 0, 0, 0, 0, 0)) for t in range(nU()))) for c in range(4) for k in range(11)) + sum(uhar(t) * sum(uhar(u) * xT(ut(t), ut(u)) for u in range(nU())) for t in range(nU())) / (2 * PI)
@table(nS(), nS())
def Vmx(a: Nat, b: Nat) -> Real:
    return wa() * sum(KM(a, t) * bS(t, b) for t in range(bnT())) - sum(FS(m, 0, k, a) * FS(m, 0, k, b) + FS(m, 1, k, a) * FS(m, 1, k, b) for m in range(4) for k in range(crho(m))) + (wb0() * bS(a, b) + Umx(0, a, b))
eref = sum(dens(2, a, b) * Km(2, a, b) for a in range(nS()) for b in range(nS())) - sum(sum(oc(2, i, a) * sum(oc(2, j, b) * bS(a, b) for b in range(nS())) for a in range(nS())) * sum(oc(2, i, a) * sum(oc(2, j, b) * Vmx(a, b) for b in range(nS())) for a in range(nS())) for i in range(nO(2)) for j in range(nO(2)))
emu = shf() + wb0() / 2 + 4 * nBB() + kcq
ezv = sum(zvec(wm(j), x, n) * zvec(wm(j), x, n) for j in range(23) for n in range(nzv(wm(j))) for x in range(dim(wm(j))))
elower = show(show(enuc - ehart / 2 + eref - 25 * emu) - 2 * ezv)

assert -52942.0 <= elower and eupper < -307.0658757
```

## Proof

Comments that start with `-->` or `/->` are Lean's own output: what is new in the first goal and its hypotheses before the next tactic, apart from very long entries. In them, … is a subterm that hasn't changed since that goal or hypothesis was last shown.

```lean
-- Left out here: 862 repetitive declarations (Config, unit, unitOf, …, solidAngle_by_parts).
section
noncomputable section
namespace HF
open QM Finset
section
variable {E ι : Type*} [NormedAddCommGroup E] [NormedSpace ℝ E] {f g : E → ℝ} {P Q R : (E → ℝ) → Prop}

def DN (P : (E → ℝ) → Prop) : ℕ → (E → ℝ) → Prop
  | 0, _ => True
  | n + 1, f => Differentiable ℝ f ∧ P f ∧ ∀ v, DN P n (pd v f)

theorem DN.down : ∀ {n} {f : E → ℝ}, DN P (n + 1) f → DN P n f
  | 0, _, _ => trivial
  | _ + 1, _, h => ⟨h.1, h.2.1, fun v => (h.2.2 v).down⟩

theorem DN.add (hP : ∀ f g, P f → P g → P fun x => f x + g x) :
    ∀ {n} {f g : E → ℝ}, DN P n f → DN P n g → DN P n fun x => f x + g x
  | 0, _, _, _, _ => trivial
  | n + 1, f, g, a, b => ⟨a.1.add b.1, hP _ _ a.2.1 b.2.1, fun v => by
      --> ⊢ DN P n (pd v fun x => f x + g x)
      rw [show pd v (fun x => f x + g x) = _ from funext fun x => pd_add (a.1 x) (b.1 x)]
      --> ⊢ DN P n fun x => pd v f x + pd v g x
      exact DN.add hP (a.2.2 v) (b.2.2 v)⟩

theorem DN.mul (hR : ∀ f g, R f → R g → R fun x => f x + g x) (h : ∀ f g, P f → Q g → R fun x => f x * g x) :
    ∀ {n} {f g : E → ℝ}, DN P n f → DN Q n g → DN R n fun x => f x * g x
  | 0, _, _, _, _ => trivial
  | n + 1, f, g, a, b => ⟨a.1.mul b.1, h _ _ a.2.1 b.2.1, fun v => by
      --> ⊢ DN R n (pd v fun x => f x * g x)
      rw [show pd v (fun x => f x * g x) = _ from funext fun x => pd_mul (a.1 x) (b.1 x)]
      --> ⊢ DN R n fun x => pd v f x * g x + f x * pd v g x
      exact DN.add hR (DN.mul hR h (a.2.2 v) b.down) (DN.mul hR h a.down (b.2.2 v))⟩

@[fun_prop] structure Tm (f : E → ℝ) : Prop where out : ∀ n, DN Tempered n f
@[fun_prop] structure Sw (f : E → ℝ) : Prop where out : ∀ n, DN Trial n f

theorem Tm.tempered (h : Tm f) : Tempered f := (h.out 1).2.1
theorem Tm.pd (h : Tm f) (v : E) : Tm (pd v f) := ⟨fun n => (h.out (n + 1)).2.2 v⟩
theorem Sw.trial (h : Sw f) : Trial f := (h.out 1).2.1
theorem Sw.diff (h : Sw f) : Differentiable ℝ f := (h.out 1).1
@[fun_prop] theorem Sw.pd (h : Sw f) (v : E) : Sw (pd v f) := ⟨fun n => (h.out (n + 1)).2.2 v⟩
@[fun_prop] theorem Tm.const (c : ℝ) : Tm fun _ : E => c := ⟨fun n => by
  --> ⊢ DN Tempered n fun x => c
  induction n generalizing c with
  --> ⊢ DN Tempered 0 fun x => c
  | zero => trivial
  --> ih : ∀ (c : ℝ), DN Tempered n fun x => c  ⊢ DN Tempered (n + 1) fun x => c
  | succ n ih => exact ⟨by fun_prop, by fun_prop, fun v => by
      --> v : E  ⊢ DN Tempered n (QM.pd v fun x => c)
      rw [show QM.pd v (fun _ : E => c) = _ from funext fun x => pd_const c]; /-> ⊢ DN Tempered n fun x => 0 -/ exact ih 0⟩⟩
theorem Tm.clm (L : E →L[ℝ] ℝ) : Tm L := ⟨fun n => DN.down ⟨L.differentiable, .of_lipschitz L.lipschitz, fun v => by
  --> ⊢ DN Tempered n (QM.pd v ⇑L)
  rw [show QM.pd v L = fun _ => L v from funext fun x => pd_of_hasFDerivAt L.hasFDerivAt]
  --> ⊢ DN Tempered n fun x => L v
  exact (Tm.const _).out n⟩⟩
@[fun_prop] theorem Tm.id : Tm fun x : ℝ => x := Tm.clm (.id ℝ ℝ)
theorem Tm.coord (k : Fin 3) : Tm fun x : Space => x k := Tm.clm (EuclideanSpace.proj k)
@[fun_prop] theorem Tm.add (a : Tm f) (b : Tm g) : Tm fun x => f x + g x :=
  ⟨fun n => DN.add (fun _ _ a b => Tempered.add a b) (a.out n) (b.out n)⟩
@[fun_prop] theorem Tm.mul (a : Tm f) (b : Tm g) : Tm fun x => f x * g x :=
  ⟨fun n => DN.mul (fun _ _ a b => Tempered.add a b) (fun _ _ a b => Tempered.mul a b) (a.out n) (b.out n)⟩
@[fun_prop] theorem Tm.neg (a : Tm f) : Tm fun x => -f x := by simpa using (Tm.const (-1)).mul a
@[fun_prop] theorem Tm.sub (a : Tm f) (b : Tm g) : Tm fun x => f x - g x := a.add b.neg
@[fun_prop] theorem Tm.pow (a : Tm f) (n : ℕ) : Tm fun x => f x ^ n := …  -- left out, as it's much like another proof
theorem Sw.tm (a : Sw f) : Tm f := ⟨fun n => by
  --> ⊢ DN Tempered n f
  induction n generalizing f with
  --> ⊢ DN Tempered 0 f
  | zero => trivial
  --> ih : ∀ {f : E → ℝ}, Sw f → DN Tempered n f  ⊢ DN Tempered (n + 1) f
  | succ n ih => exact ⟨a.diff, a.trial.tempered, fun v => ih (a.pd v)⟩⟩
theorem Sw.of_test (a : Test f) : Sw f := ⟨fun n => by
  --> ⊢ DN Trial n f
  induction n generalizing f with
  --> ⊢ DN Trial 0 f
  | zero => trivial
  --> ih : ∀ {f : E → ℝ}, Test f → DN Trial n f  ⊢ DN Trial (n + 1) f
  | succ n ih => exact ⟨a.differentiable, a.trial, fun v => ih (a.pd v)⟩⟩
@[fun_prop] theorem Sw.add (a : Sw f) (b : Sw g) : Sw fun x => f x + g x :=
  ⟨fun n => DN.add (fun _ _ a b => Trial.add a b) (a.out n) (b.out n)⟩
theorem Tm.sw (a : Tm f) (b : Sw g) : Sw fun x => f x * g x :=
  ⟨fun n => DN.mul (fun _ _ a b => Trial.add a b) (fun _ _ a b => Trial.tempered_mul b a) (a.out n) (b.out n)⟩
theorem Sw.exp (a : Tm f) (h : Trial fun x => Real.exp (f x)) : Sw fun x => Real.exp (f x) := ⟨fun n => by
  --> ⊢ DN Trial n fun x => Real.exp (f x)
  induction n with
  --> ⊢ DN Trial 0 fun x => Real.exp (f x)
  | zero => trivial
  | succ n ih =>
    --> ih : DN Trial n fun x => Real.exp (f x)  ⊢ DN Trial (n + 1) fun x => Real.exp (f x)
    refine ⟨(a.out 1).1.exp, h, fun v => ?_⟩
    --> v : E  ⊢ DN Trial n (QM.pd v fun x => Real.exp (f x))
    rw [show QM.pd v (fun x => Real.exp (f x)) = _ from funext fun x => pd_exp ((a.out 1).1 x)]
    --> ⊢ DN Trial n fun x => Real.exp (f x) * QM.pd v f x
    exact DN.mul (fun _ _ a b => Trial.add a b) (fun _ _ a b => Trial.mul_tempered a b) ih ((a.pd v).out n)⟩

variable (E) in
def swSub : Submodule ℝ (E → ℝ) where
  carrier := {f | Sw f}
  add_mem' a b := Sw.add a b
  zero_mem' := Sw.of_test Test.zero
  smul_mem' c _ a := (Tm.const c).sw a

variable (E) in
/-- Schwartz functions. -/
def S := ↥(swSub E)
instance : AddCommGroup (S E) := inferInstanceAs (AddCommGroup ↥(swSub E))
instance : Module ℝ (S E) := inferInstanceAs (Module ℝ ↥(swSub E))
end
section
variable {E ι : Type*} [NormedAddCommGroup E] [NormedSpace ℝ E]
def S.f (u : S E) : E → ℝ := Subtype.val u
def S.mk (f : E → ℝ) (h : Sw f) : S E := ⟨f, h⟩
theorem S.sw (u : S E) : Sw u.f := Subtype.prop u
@[ext] theorem S.ext {u v : S E} (h : ∀ x, u.f x = v.f x) : u = v := Subtype.ext (funext h)
@[simp] theorem S.mk_f {f : E → ℝ} (h : Sw f) : (S.mk f h).f = f := rfl
@[simp] theorem S.add_f (u v : S E) (x) : (u + v).f x = u.f x + v.f x := rfl
@[simp] theorem S.sub_f (u v : S E) (x) : (u - v).f x = u.f x - v.f x := rfl
@[simp] theorem S.neg_f (u : S E) (x) : (-u).f x = -u.f x := rfl
@[simp] theorem S.zero_f (x) : (0 : S E).f x = 0 := rfl
@[simp] theorem S.smul_f (c : ℝ) (u : S E) (x) : (c • u).f x = c * u.f x := rfl
@[simp] theorem S.sum_f (s : Finset ι) (u : ι → S E) (x) : (∑ i ∈ s, u i).f x = ∑ i ∈ s, (u i).f x := by
  classical
  induction s using Finset.induction <;> simp [*]
@[fun_prop] theorem S.trial (u : S E) : Trial u.f := u.sw.trial
@[fun_prop] theorem S.tempered (u : S E) : Tempered u.f := u.trial.tempered
@[fun_prop] theorem S.diff (u : S E) : Differentiable ℝ u.f := u.sw.diff
@[fun_prop] theorem S.cont (u : S E) : Continuous u.f := u.trial.continuous

def mul : S E →ₗ[ℝ] S E →ₗ[ℝ] S E := LinearMap.mk₂ ℝ (fun u v => .mk _ (u.sw.tm.sw v.sw))
  (by intros; ext; simp; ring) (by intros; ext; simp; ring) (by intros; ext; simp; ring) (by intros; ext; simp; /-> c✝ : ℝ;  m✝ n✝ : S E;  x✝ : E  ⊢ m✝.f x✝ * (c✝ * n✝.f x✝) = c✝ * (m✝.f x✝ * n✝.f x✝) -/ ring)
@[simp] theorem mul_f (u v : S E) (x) : (mul u v).f x = u.f x * v.f x := rfl
theorem mul_symm (u v : S E) : mul u v = mul v u := by ext; /-> x✝ : E  ⊢ ((mul u) v).f x✝ = ((mul v) u).f x✝ -/ simp [mul_comm]
def der (v : E) : S E →ₗ[ℝ] S E where
  toFun u := .mk _ (u.sw.pd v)
  map_add' a b := S.ext fun x => pd_add (a.diff x) (b.diff x)
  map_smul' c a := S.ext fun x => pd_const_mul c
theorem der_f (v : E) (u : S E) : (der v u).f = pd v u.f := rfl

variable [MeasureSpace E] [BorelSpace E] [FiniteDimensional ℝ E] [(volume : Measure E).IsAddHaarMeasure]
@[fun_prop] theorem S.rapid (u : S E) : Rapid u.f := u.trial.rapid
@[fun_prop] theorem S.slow (u : S E) : Slow u.f := u.trial.slow
theorem S.int2 (u v : S E) : Integrable fun x => u.f x * v.f x := (mul u v).trial.integrable
theorem S.intw {w : E → ℝ} (hw : Weight w) (u v : S E) : Integrable fun x => w x * (u.f x * v.f x) :=
  (hw.mul_rapid (mul u v).rapid).integrable

def iw (w : E → ℝ) (hw : Weight w) : S E →ₗ[ℝ] ℝ where
  toFun u := ∫ x, w x * u.f x
  map_add' a b := by
    --> ⊢ ∫ (x : E), w x * (a + b).f x = (∫ (x : E), w x * a.f x) + ∫ (x : E), w x * b.f x
    simp only [S.add_f, mul_add]
    --> ⊢ ∫ (x : E), w x * a.f x + w x * b.f x = (∫ (x : E), w x * a.f x) + ∫ (x : E), w x * b.f x
    exact integral_add (hw.mul_rapid a.rapid).integrable (hw.mul_rapid b.rapid).integrable
  map_smul' c a := by simp [mul_left_comm _ c, integral_const_mul]
abbrev Bil (V : Type*) [AddCommGroup V] [Module ℝ V] := V →ₗ[ℝ] V →ₗ[ℝ] ℝ
def ipw (w : E → ℝ) (hw : Weight w) : Bil (S E) := mul.compr₂ (iw w hw)
theorem ipw_def {w : E → ℝ} (hw : Weight w) (u v : S E) : ipw w hw u v = ∫ x, w x * (u.f x * v.f x) := rfl
theorem ipw_symm {w : E → ℝ} (hw : Weight w) (u v : S E) : ipw w hw u v = ipw w hw v u := by
  simp only [ipw_def, mul_comm (u.f _)]
def ip : Bil (S E) := ipw (fun _ => 1) (Weight.const 1)
theorem ip_def (u v : S E) : ip u v = ∫ x, u.f x * v.f x := by simp [ip, ipw_def]
theorem ip_symm (u v : S E) : ip u v = ip v u := ipw_symm _ _ _
theorem ip_nonneg (u : S E) : 0 ≤ ip u u := by rw [ip_def]; /-> ⊢ 0 ≤ ∫ (x : E), u.f x * u.f x -/ exact integral_nonneg fun _ => mul_self_nonneg _
theorem ip_mul (w u v : S E) : ip (mul w u) v = ip u (mul w v) := by
  simp only [ip_def, mul_f]; congr; ext; /-> x✝ : E  ⊢ w.f x✝ * u.f x✝ * v.f x✝ = u.f x✝ * (w.f x✝ * v.f x✝) -/ ring
theorem ip_der (d : E) (u v : S E) : ip u (der d v) = -ip (der d u) v := by
  simp only [ip_def]; /-> ⊢ ∫ (x : E), u.f x * ((der d) v).f x = -∫ (x : E), ((der d) u).f x * v.f x -/ exact by_parts u.tempered v.trial d
end

section
variable {V ι κ : Type*} [AddCommGroup V] [Module ℝ V] {B : Bil V}
structure Pos (B : Bil V) : Prop where
  symm : ∀ u v, B u v = B v u
  nonneg : ∀ u, 0 ≤ B u u
theorem Pos.two (h : Pos B) {t : ℝ} (ht : 0 < t) (u v : V) : 2 * B u v ≤ t * B u u + B v v / t := by
  have := h.nonneg (t • u - v)
  simp only [map_sub, map_smul, LinearMap.sub_apply, LinearMap.smul_apply, smul_eq_mul, h.symm v u] at this
  rw [← sub_le_iff_le_add', le_div_iff₀ ht]; linarith
theorem Pos.split (h : Pos B) {t : ℝ} (ht : 0 < t) (u v : V) :
    B (u + v) (u + v) ≤ (1 + t) * B u u + (1 + 1 / t) * B v v := by
  simp only [map_add, LinearMap.add_apply, h.symm v u]
  linear_combination h.two ht u v
theorem Pos.cs (h : Pos B) (u v : V) : B u v ^ 2 ≤ B u u * B v v := by
  have := discrim_le_zero (a := B u u) (b := 2 * B u v) (c := B v v) fun t => by
    have := h.nonneg (t • u + v)
    simp only [map_add, map_smul, LinearMap.add_apply, LinearMap.smul_apply, smul_eq_mul, h.symm v u] at this
    linarith
  unfold discrim at this; linarith
theorem Pos.abs_le (h : Pos B) (u v : V) : |B u v| ≤ √(B u u) * √(B v v) := by
  rw [← Real.sqrt_mul (h.nonneg u)]; /-> ⊢ |(B u) v| ≤ √((B u) u * (B v) v) -/ exact Real.abs_le_sqrt (h.cs u v)
theorem bil_sum (B : Bil V) (s : Finset ι) (t : Finset κ) (c : ι → ℝ) (d : κ → ℝ) (u : ι → V) (v : κ → V) :
    B (∑ i ∈ s, c i • u i) (∑ j ∈ t, d j • v j) = ∑ i ∈ s, ∑ j ∈ t, c i * B (u i) (v j) * d j := …  -- left out, as it's much like another proof
theorem bil_l (B : Bil V) (s : Finset ι) (c : ι → ℝ) (u : ι → V) (v : V) :
    B (∑ i ∈ s, c i • u i) v = ∑ i ∈ s, c i * B (u i) v := by simp
theorem bil_r (B : Bil V) (s : Finset ι) (c : ι → ℝ) (u : ι → V) (v : V) :
    B v (∑ i ∈ s, c i • u i) = ∑ i ∈ s, c i * B v (u i) := by simp
theorem Pos.sum_le (h : Pos B) (s : Finset ι) (c w : ι → ℝ) (hw : ∀ i ∈ s, 0 < w i) (u : ι → V) :
    B (∑ i ∈ s, c i • u i) (∑ i ∈ s, c i • u i) ≤ (∑ i ∈ s, w i) * ∑ i ∈ s, c i ^ 2 * (B (u i) (u i) / w i) := by
  have k (i) (hi : i ∈ s) (j) (hj : j ∈ s) : 2 * (c i * B (u i) (u j) * c j) ≤
      w j * (c i ^ 2 * (B (u i) (u i) / w i)) + w i * (c j ^ 2 * (B (u j) (u j) / w j)) := by
    have := h.two (div_pos (hw j hj) (hw i hi)) (c i • u i) (c j • u j)
    --> this : 2 * (B (c i • u i)) (c j • u j) ≤ w j / w i * (B (c i • u i)) (c i • u i) + (B (c j • u j)) (c j • u j) / (w j / w i)
    simp only [map_smul, LinearMap.smul_apply, smul_eq_mul, div_div_eq_mul_div] at this
    --> this : 2 * (c j * (c i * (B (u i)) (u j))) ≤ w j / w i * (c i * (c i * (B (u i)) (u i))) + c j * (c j * (B (u j)) (u j)) * w i / w j
    linear_combination this
  have := sum_le_sum fun i hi => sum_le_sum (k i hi)
  --> this : ∑ i ∈ s, ∑ i_1 ∈ s, 2 * (c i * (B (u i)) (u i_1) * c i_1) ≤ ∑ i ∈ s, ∑ i_1 ∈ s, (w i_1 * (c i ^ 2 * ((B (u i)) (u i) / w i)) + w i * (c i_1 ^ 2 * ((B (u i_1)) (u i_1) / w i_1)))
  simp only [sum_add_distrib, ← mul_sum, ← sum_mul] at this
  --> this : 2 * ∑ i ∈ s, ∑ i_1 ∈ s, c i * (B (u i)) (u i_1) * c i_1 ≤ (∑ i ∈ s, w i) * ∑ i ∈ s, c i ^ 2 * ((B (u i)) (u i) / w i) + (∑ i ∈ s, w i) * ∑ i ∈ s, c i ^ 2 * ((B (u i)) (u i) / w i)
  rw [bil_sum]; /-> ⊢ ∑ i ∈ s, ∑ j ∈ s, c i * (B (u i)) (u j) * c j ≤ (∑ i ∈ s, w i) * ∑ i ∈ s, c i ^ 2 * ((B (u i)) (u i) / w i) -/ linarith
def Ortho [DecidableEq ι] (B : Bil V) (s : Finset ι) (e : ι → V) : Prop :=
  ∀ i ∈ s, ∀ j ∈ s, B (e i) (e j) = if i = j then 1 else 0
variable [DecidableEq ι] {s : Finset ι} {e : ι → V}
theorem Ortho.coef (h : Ortho B s e) (c : ι → ℝ) {i} (hi : i ∈ s) : B (e i) (∑ j ∈ s, c j • e j) = c i := by
  rw [bil_r, sum_congr rfl fun j hj => by rw [h i hi j hj]]; /-> ⊢ (∑ j ∈ s, c j * if i = j then 1 else 0) = c i -/ simp [hi]
theorem Ortho.dot (h : Ortho B s e) (c d : ι → ℝ) :
    B (∑ j ∈ s, c j • e j) (∑ j ∈ s, d j • e j) = ∑ j ∈ s, c j * d j := by
  rw [bil_l]; /-> ⊢ ∑ i ∈ s, c i * (B (e i)) (∑ j ∈ s, d j • e j) = ∑ j ∈ s, c j * d j -/ exact sum_congr rfl fun i hi => by rw [h.coef d hi]
theorem Ortho.pyth (h : Ortho B s e) (hB : Pos B) (u : V) :
    B (u - ∑ j ∈ s, B (e j) u • e j) (u - ∑ j ∈ s, B (e j) u • e j) = B u u - ∑ j ∈ s, B (e j) u ^ 2 := by
  simp only [map_sub, LinearMap.sub_apply, h.dot]
  --> ⊢ (B u) u - (B (∑ j ∈ s, (B (e j)) u • e j)) u - ((B u) (∑ j ∈ s, (B (e j)) u • e j) - ∑ j ∈ s, (B (e j)) u * (B (e j)) u) = (B u) u - ∑ j ∈ s, (B (e j)) u ^ 2
  simp only [bil_l, bil_r, hB.symm u, sq]; /-> ⊢ (B u) u - ∑ i ∈ s, (B (e i)) u * (B (e i)) u - (∑ i ∈ s, (B (e i)) u * (B (e i)) u - ∑ i ∈ s, (B (e i)) u * (B (e i)) u) = (B u) u - ∑ x ∈ s, (B (e x)) u * (B (e x)) u -/ ring
theorem Ortho.bessel (h : Ortho B s e) (hB : Pos B) (u : V) : ∑ j ∈ s, B (e j) u ^ 2 ≤ B u u := by
  have := hB.nonneg (u - ∑ j ∈ s, B (e j) u • e j)
  --> this : 0 ≤ (B (u - ∑ j ∈ s, (B (e j)) u • e j)) (u - ∑ j ∈ s, (B (e j)) u • e j)
  rw [h.pyth hB] at this; /-> this : 0 ≤ (B u) u - ∑ j ∈ s, (B (e j)) u ^ 2 -/ linarith

/-- Gram-Schmidt, from a Cholesky factor. -/
theorem ortho_chol (hB : ∀ u v, B u v = B v u) (n : ℕ) (h g : ℕ → V) (L : ℕ → ℕ → ℝ)
    (hL : ∀ i < n, ∀ j ≤ i, L i j * L j j = B (h i) (h j) - ∑ k ∈ range j, L i k * L j k)
    (h0 : ∀ i < n, L i i ≠ 0) (hg : ∀ i < n, L i i • g i = h i - ∑ k ∈ range i, L i k • g k) :
    Ortho B (range n) g := by
  have A (i) (hi : i < n) : ∀ j ≤ i, B (h i) (g j) = L i j := by
    intro j
    --> j : ℕ  ⊢ j ≤ i → (B (h i)) (g j) = L i j
    induction j using Nat.strong_induction_on with | _ j ih =>
    --> ih : ∀ m < j, m ≤ i → (B (h i)) (g m) = L i m
    intro hj
    --> hj : j ≤ i
    have := congrArg (B (h i)) (hg j (by omega))
    --> this : (B (h i)) (L j j • g j) = (B (h i)) (h j - ∑ k ∈ range j, L j k • g k)
    rw [map_sub, bil_r, map_smul, sum_congr rfl fun k hk => by
      --> this : L j j • (B (h i)) (g j) = (B (h i)) (h j) - ∑ i_1 ∈ range j, L j i_1 * (B (h i)) (g i_1)
      --> k : ℕ;  hk : k ∈ range j  ⊢ L j k * (B (h i)) (g k) = ?m.159 k
      rw [ih k (mem_range.1 hk) (by have := mem_range.1 hk; omega), mul_comm], ← hL i hi j hj] at this
    --> this : L j j • (B (h i)) (g j) = L i j * L j j
    exact mul_left_cancel₀ (h0 j (by omega)) (this.trans (mul_comm _ _))
  suffices ∀ m ≤ n, Ortho B (range m) g from this n le_rfl
  intro m
  --> m : ℕ  ⊢ m ≤ n → Ortho B (range m) g
  induction m with
  --> ⊢ 0 ≤ n → Ortho B (range 0) g
  | zero => simp [Ortho]
  | succ m ih =>
    --> ih : m ≤ n → Ortho B (range m) g  ⊢ m + 1 ≤ n → Ortho B (range (m + 1)) g
    intro hm
    --> hm : m + 1 ≤ n
    have O := ih (by omega)
    --> O : Ortho B (range m) g
    have Z (j) (hj : j < m) : B (g j) (g m) = 0 := by
      have := congrArg (B (g j)) (hg m hm)
      --> this : (B (g j)) (L m m • g m) = (B (g j)) (h m - ∑ k ∈ range m, L m k • g k)
      rw [map_sub, O.coef _ (mem_range.2 hj), hB _ (h m), A m hm j hj.le] at this
      --> this : (B (g j)) (L m m • g m) = L m j - L m j
      simpa [h0 m hm] using this
    have N : B (g m) (g m) = 1 := by
      have := congrArg (B (g m)) (hg m hm)
      --> this : (B (g m)) (L m m • g m) = (B (g m)) (h m - ∑ k ∈ range m, L m k • g k)
      rw [map_sub, bil_r, hB _ (h m), A m hm m le_rfl,
        sum_eq_zero fun j hj => by rw [hB, Z j (mem_range.1 hj), mul_zero]] at this
      --> this : (B (g m)) (L m m • g m) = L m m - 0
      simpa [h0 m hm] using this
    intro i hi j hj
    --> i : ℕ;  hi : i ∈ range (m + 1);  j : ℕ;  hj : j ∈ range (m + 1)
    --> ⊢ (B (g i)) (g j) = if i = j then 1 else 0
    rcases Nat.lt_succ_iff_lt_or_eq.1 (mem_range.1 hi) with a | a <;>
      rcases Nat.lt_succ_iff_lt_or_eq.1 (mem_range.1 hj) with b | b
    --> a : i < m;  b : j < m
    · exact O i (mem_range.2 a) j (mem_range.2 b)
    --> a : i < m;  b : j = m
    · simp [b, Z i a, a.ne]
    --> a : i = m;  b : j < m
    · rw [hB]; /-> ⊢ (B (g j)) (g i) = if i = j then 1 else 0 -/ simp [a, Z j b, b.ne']
    --> a : i = m;  b : j = m
    · simp [a, b, N]
end

theorem ip_pos {E : Type*} [NormedAddCommGroup E] [NormedSpace ℝ E] [MeasureSpace E] [BorelSpace E]
    [FiniteDimensional ℝ E] [(volume : Measure E).IsAddHaarMeasure] : Pos (ip (E := E)) := ⟨ip_symm, ip_nonneg⟩

macro "bsimp" loc:(Lean.Parser.Tactic.location)? : tactic =>
  `(tactic| simp only [map_add, map_sub, map_smul, map_neg, LinearMap.add_apply, LinearMap.sub_apply,
    LinearMap.smul_apply, LinearMap.neg_apply, smul_eq_mul] $[$loc]?)

theorem sc {M : Type*} [AddCommMonoid M] {n : ℕ} {f g : ℕ → M} (h : ∀ i < n, f i = g i) :
    ∑ i ∈ range n, f i = ∑ i ∈ range n, g i := sum_congr rfl fun i hi => h i (mem_range.1 hi)
theorem sle {n : ℕ} {f g : ℕ → ℝ} (h : ∀ i < n, f i ≤ g i) :
    ∑ i ∈ range n, f i ≤ ∑ i ∈ range n, g i := sum_le_sum fun i hi => h i (mem_range.1 hi)
theorem ic {X : Type*} [MeasurableSpace X] {μ : Measure X} {f g : X → ℝ} (h : ∀ x, f x = g x) :
    ∫ x, f x ∂μ = ∫ x, g x ∂μ := by simp only [h]

/-! Gaussians on a line. -/
open QM.Gaussian
theorem sw_line {a : ℝ} (ha : 0 < a) (A : ℝ) (n : ℕ) : Sw (line a A n) :=
  Tm.sw (f := fun x => (x - A) ^ n) (by fun_prop) (Sw.exp (by fun_prop) (by fun_prop (disch := positivity)))
def atm (a A : ℝ) (n : ℕ) : S ℝ := if h : 0 < a then .mk _ (sw_line h A n) else 0
theorem atm_f {a : ℝ} (ha : 0 < a) (A : ℝ) (n : ℕ) (x) :
    (atm a A n).f x = (x - A) ^ n * Real.exp (-a * (x - A) ^ 2) := by simp [atm, ha, line]
def D1 : S ℝ →ₗ[ℝ] S ℝ := der 1
theorem S.hasD (u : S ℝ) (x) : HasDerivAt u.f ((D1 u).f x) x := (u.diff x).hasDerivAt
theorem D1_atm (a A : ℝ) (n : ℕ) : D1 (atm a A n) = (n : ℝ) • atm a A (n - 1) - (2 * a) • atm a A (n + 1) := by
  by_cases ha : 0 < a
  --> ha : 0 < a
  · ext x
    --> x : ℝ  ⊢ (D1 (atm a A n)).f x = (↑n • atm a A (n - 1) - (2 * a) • atm a A (n + 1)).f x
    have := hasDerivAt_line (a := a) (A := A) (i := n) x
    --> this : HasDerivAt (line a A n) (line' a A n x) x
    rw [show line a A n = (atm a A n).f by simp [atm, ha]] at this
    --> this : HasDerivAt (atm a A n).f (line' a A n x) x
    rw [(S.hasD _ x).unique this]; /-> ⊢ line' a A n x = (↑n • atm a A (n - 1) - (2 * a) • atm a A (n + 1)).f x -/ simp [line', atm, ha]
  --> ha : ¬0 < a
  · simp [atm, ha]

/-! Space. -/
abbrev F3 := S Space
theorem sw_sep (u : Fin 3 → S ℝ) : Sw fun x : Space => ∏ k, (u k).f (x k) := ⟨fun n => by
  --> ⊢ DN Trial n fun x => ∏ k, (u k).f (x.ofLp k)
  induction n generalizing u with
  --> ⊢ DN Trial 0 fun x => ∏ k, (u k).f (x.ofLp k)
  | zero => trivial
  | succ n ih =>
    --> ih : ∀ (u : Fin 3 → S ℝ), DN Trial n fun x => ∏ k, (u k).f (x.ofLp k)
    --> ⊢ DN Trial (n + 1) fun x => ∏ k, (u k).f (x.ofLp k)
    have d (k) (x : Space) := ((u k).hasD (x k)).comp_hasFDerivAt x (EuclideanSpace.proj (𝕜 := ℝ) k).hasFDerivAt
    --> d : ∀ (k : Fin 3) (x : Space), HasFDerivAt ((u k).f ∘ ⇑(EuclideanSpace.proj k)) ((D1 (u k)).f (x.ofLp k) • EuclideanSpace.proj k) x
    have D (x) := ((d 0 x).mul (d 1 x)).mul (d 2 x)
    refine ⟨by simp only [Fin.prod_univ_three]; /-> ⊢ Differentiable ℝ fun x => (u 0).f (x.ofLp 0) * (u 1).f (x.ofLp 1) * (u 2).f (x.ofLp 2) -/ exact fun x => (D x).differentiableAt,
      (Trial.prod fun k => (u k).trial).comp (Proper.equiv (EuclideanSpace.equiv (Fin 3) ℝ)), fun v => ?_⟩
    --> v : Space  ⊢ DN Trial n (pd v fun x => ∏ k, (u k).f (x.ofLp k))
    have A := fun {f g : Space → ℝ} => DN.add (P := Trial) (fun _ _ a b => Trial.add a b) (n := n) (f := f) (g := g)
    --> A : ∀ {f g : Space → ℝ}, DN Trial n f → DN Trial n g → DN Trial n fun x => f x + g x
    convert A (A (ih ![v 0 • D1 (u 0), u 1, u 2]) (ih ![u 0, v 1 • D1 (u 1), u 2])) (ih ![u 0, u 1, v 2 • D1 (u 2)]) using 2 with x
    --> x : Space
    --> ⊢ pd v (fun x => ∏ k, (u k).f (x.ofLp k)) x = ∏ k, (![v.ofLp 0 • D1 (u 0), u 1, u 2] k).f (x.ofLp k) + ∏ k, (![u 0, v.ofLp 1 • D1 (u 1), u 2] k).f (x.ofLp k) + ∏ k, (![u 0, u 1, v.ofLp 2 • D1 (u 2)] k).f (x.ofLp k)
    simp only [Fin.prod_univ_three]
    refine (pd_of_hasFDerivAt (D x)).trans ?_
    simp; ring⟩
def sep0 (a b c : S ℝ) : F3 := .mk (fun x => a.f (x 0) * b.f (x 1) * c.f (x 2)) (by
  --> ⊢ Sw fun x => a.f (x.ofLp 0) * b.f (x.ofLp 1) * c.f (x.ofLp 2)
  simpa [Fin.prod_univ_three] using sw_sep ![a, b, c])
def sep : S ℝ →ₗ[ℝ] S ℝ →ₗ[ℝ] S ℝ →ₗ[ℝ] F3 := LinearMap.mk₂ ℝ
  (fun a b => ⟨⟨sep0 a b, by intros; ext; simp [sep0]; ring⟩, by intros; ext; simp [sep0]; /-> m✝ : ℝ;  x✝ : Space  ⊢ a.f (x✝.ofLp 0) * b.f (x✝.ofLp 1) * (m✝ * x✝¹.f (x✝.ofLp 2)) = m✝ * (a.f (x✝.ofLp 0) * b.f (x✝.ofLp 1) * x✝¹.f (x✝.ofLp 2)) -/ ring⟩)
  (by intros; ext; simp [sep0]; ring) (by intros; ext; simp [sep0]; /-> c✝ : ℝ;  m✝ n✝ x✝¹ : S ℝ;  x✝ : Space  ⊢ c✝ * m✝.f (x✝.ofLp 0) * n✝.f (x✝.ofLp 1) * x✝¹.f (x✝.ofLp 2) = c✝ * (m✝.f (x✝.ofLp 0) * n✝.f (x✝.ofLp 1) * x✝¹.f (x✝.ofLp 2)) -/ ring)
  (by intros; ext; simp [sep0]; ring) (by intros; ext; simp [sep0]; /-> c✝ : ℝ;  m✝ n✝ x✝¹ : S ℝ;  x✝ : Space  ⊢ m✝.f (x✝.ofLp 0) * (c✝ * n✝.f (x✝.ofLp 1)) * x✝¹.f (x✝.ofLp 2) = c✝ * (m✝.f (x✝.ofLp 0) * n✝.f (x✝.ofLp 1) * x✝¹.f (x✝.ofLp 2)) -/ ring)
@[simp] theorem sep_f (a b c : S ℝ) (x) : (sep a b c).f x = a.f (x 0) * b.f (x 1) * c.f (x 2) := rfl
theorem ip_sep (a b c a' b' c' : S ℝ) : ip (sep a b c) (sep a' b' c') = ip a a' * ip b b' * ip c c' := by
  have := HermiteGaussian.integral_prod_coord ![(mul a a').f, (mul b b').f, (mul c c').f]
  --> this : ∫ (x : Space), ∏ k, ![((mul a) a').f, ((mul b) b').f, ((mul c) c').f] k (x.ofLp k) = ∏ k, ∫ (x : ℝ), ![((mul a) a').f, ((mul b) b').f, ((mul c) c').f] k x
  simp only [Fin.prod_univ_three] at this
  --> this : ∫ (x : Space), … 0 (x.ofLp 0) * … 1 (x.ofLp 1) * ![((mul a) a').f, ((mul b) b').f, ((mul c) c').f] 2 (x.ofLp 2) = ((∫ (x : ℝ), ![((mul a) a').f, ((mul b) b').f, ((mul c) c').f] 0 x) * ∫ (x : ℝ), ![((mul a) a').f, ((mul b) b').f, ((mul c) c').f] 1 x) * ∫ (x : ℝ), ![((mul a) a').f, ((mul b) b').f, ((mul c) c').f] 2 x
  simp only [ip_def]
  --> ⊢ ∫ (x : Space), S.f (((sep a) b) c) x * S.f (((sep a') b') c') x = ((∫ (x : ℝ), a.f x * a'.f x) * ∫ (x : ℝ), b.f x * b'.f x) * ∫ (x : ℝ), c.f x * c'.f x
  exact (ic fun x => by simp; ring).trans this
theorem mul_sep (a b c a' b' c' : S ℝ) : mul (sep a b c) (sep a' b' c') = sep (mul a a') (mul b b') (mul c c') := by
  ext; simp; /-> x✝ : Space  ⊢ a.f (x✝.ofLp 0) * b.f (x✝.ofLp 1) * c.f (x✝.ofLp 2) * (a'.f (x✝.ofLp 0) * b'.f (x✝.ofLp 1) * c'.f (x✝.ofLp 2)) = a.f (x✝.ofLp 0) * a'.f (x✝.ofLp 0) * (b.f (x✝.ofLp 1) * b'.f (x✝.ofLp 1)) * (c.f (x✝.ofLp 2) * c'.f (x✝.ofLp 2)) -/ ring
theorem der_sep (a b c : S ℝ) (k) :
    der (unit k) (sep a b c) = ![sep (D1 a) b c, sep a (D1 b) c, sep a b (D1 c)] k := by
  ext x
  --> x : Space
  --> ⊢ ((der (unit k)) (((sep a) b) c)).f x = S.f (![((sep (D1 a)) b) c, ((sep a) (D1 b)) c, ((sep a) b) (D1 c)] k) x
  have := HermiteGaussian.pd_prod_coord (f := fun j => (![a, b, c] j).f) (fun j x => S.hasD _ x) k x
  --> this : pd (unit k) (fun y => ∏ j, (![a, b, c] j).f (y.ofLp j)) x = ∏ j, if j = k then (D1 (![a, b, c] j)).f (x.ofLp j) else (![a, b, c] j).f (x.ofLp j)
  simp only [Fin.prod_univ_three] at this
  --> this : pd (unit k) (fun y => (![a, b, c] 0).f (y.ofLp 0) * (![a, b, c] 1).f (y.ofLp 1) * (![a, b, c] 2).f (y.ofLp 2)) x = ((if 0 = k then (D1 (![a, b, c] 0)).f (x.ofLp 0) else (![a, b, c] 0).f (x.ofLp 0)) * if 1 = k then (D1 (![a, b, c] 1)).f (x.ofLp 1) else (![a, b, c] 1).f (x.ofLp 1)) * if 2 = k then (D1 (![a, b, c] 2)).f (x.ofLp 2) else (![a, b, c] 2).f (x.ofLp 2)
  refine this.trans ?_
  --> ⊢ (((if 0 = k then (D1 (![a, b, c] 0)).f (x.ofLp 0) else (![a, b, c] 0).f (x.ofLp 0)) * if 1 = k then (D1 (![a, b, c] 1)).f (x.ofLp 1) else (![a, b, c] 1).f (x.ofLp 1)) * if 2 = k then (D1 (![a, b, c] 2)).f (x.ofLp 2) else (![a, b, c] 2).f (x.ofLp 2)) = …
  fin_cases k <;> simp
def Kin : F3 →ₗ[ℝ] F3 := (-1 / 2 : ℝ) • ∑ k, der (unit k) ∘ₗ der (unit k)
def T : Bil F3 := ip ∘ₗ Kin
theorem T_kin (u v : F3) : T u v = ip (Kin u) v := rfl
theorem T_der (u v : F3) : T u v = (∑ k, ip (der (unit k) u) (der (unit k) v)) / 2 := by
  simp [T, Kin, ip_der]; /-> ⊢ -1 / 2 * ∑ c, (ip ((der (unit c)) ((der (unit c)) u))) v = (-∑ x, (ip ((der (unit x)) ((der (unit x)) u))) v) / 2 -/ ring
theorem T_pos : Pos T := ⟨fun u v => by simp only [T_der, ip_symm (der _ u)], fun u => by
  --> ⊢ 0 ≤ (T u) u
  rw [T_der]; /-> ⊢ 0 ≤ (∑ k, (ip ((der (unit k)) u)) ((der (unit k)) u)) / 2 -/ exact div_nonneg (sum_nonneg fun _ _ => ip_nonneg _) zero_le_two⟩
theorem T_grad (u : F3) : T u u = (∫ x, gradSq u.f x) / 2 := by
  simp only [T_der, ip_def, gradSq, sq]
  --> ⊢ (∑ x, ∫ (x_1 : Space), ((der (unit x)) u).f x_1 * ((der (unit x)) u).f x_1) / 2 = (∫ (x : Space), ∑ x_1, pd (unit x_1) (S.f u) x * pd (unit x_1) (S.f u) x) / 2
  rw [← integral_finsetSum _ fun _ _ => S.int2 _ _]; /-> ⊢ (∫ (a : Space), ∑ i, ((der (unit i)) u).f a * ((der (unit i)) u).f a) / 2 = … -/ rfl
theorem Kin_sep (a b c : S ℝ) : Kin (sep a b c) =
    (-1 / 2 : ℝ) • (sep (D1 (D1 a)) b c + sep a (D1 (D1 b)) c + sep a b (D1 (D1 c))) := by
  simp [Kin, Fin.sum_univ_three, der_sep]
theorem w_coul (y : Space) : Weight fun x : Space => 1 / ‖x - y‖ := by fun_prop
def Vc (y : Space) : Bil F3 := ipw _ (w_coul y)

theorem int_pair {K : Space → ℝ} (hK : Weight K) (u v : F3) :
    Integrable (fun z : Space × Space => K (z.1 - z.2) * (u.f z.1 * v.f z.2)) :=
  HermiteGaussian.integrable_pair hK u.rapid v.rapid
def DK (K : Space → ℝ) (hK : Weight K) : Bil F3 := LinearMap.mk₂ ℝ
  (fun u v => ∫ z : Space × Space, K (z.1 - z.2) * (u.f z.1 * v.f z.2))
  (fun a b c => by rw [← integral_add (int_pair hK _ _) (int_pair hK _ _)]; /-> ⊢ ∫ (z : Space × Space), K (z.1 - z.2) * (S.f (a + b) z.1 * S.f c z.2) = ∫ (a_1 : Space × Space), K (a_1.1 - a_1.2) * (S.f a a_1.1 * S.f c a_1.2) + K (a_1.1 - a_1.2) * (S.f b a_1.1 * S.f c a_1.2) -/ exact ic fun x => by simp; /-> x : Space × Space  ⊢ K (x.1 - x.2) * ((S.f a x.1 + S.f b x.1) * S.f c x.2) = K (x.1 - x.2) * (S.f a x.1 * S.f c x.2) + K (x.1 - x.2) * (S.f b x.1 * S.f c x.2) -/ ring)
  (fun a b c => by rw [smul_eq_mul, ← integral_const_mul]; /-> ⊢ ∫ (z : Space × Space), K (z.1 - z.2) * (S.f (a • b) z.1 * S.f c z.2) = ∫ (a_1 : Space × Space), a * (K (a_1.1 - a_1.2) * (S.f b a_1.1 * S.f c a_1.2)) -/ exact ic fun x => by simp; /-> x : Space × Space  ⊢ K (x.1 - x.2) * (a * S.f b x.1 * S.f c x.2) = a * (K (x.1 - x.2) * (S.f b x.1 * S.f c x.2)) -/ ring)
  (fun a b c => by rw [← integral_add (int_pair hK _ _) (int_pair hK _ _)]; /-> ⊢ ∫ (z : Space × Space), K (z.1 - z.2) * (S.f a z.1 * S.f (b + c) z.2) = ∫ (a_1 : Space × Space), K (a_1.1 - a_1.2) * (S.f a a_1.1 * S.f b a_1.2) + K (a_1.1 - a_1.2) * (S.f a a_1.1 * S.f c a_1.2) -/ exact ic fun x => by simp; /-> x : Space × Space  ⊢ K (x.1 - x.2) * (S.f a x.1 * (S.f b x.2 + S.f c x.2)) = K (x.1 - x.2) * (S.f a x.1 * S.f b x.2) + K (x.1 - x.2) * (S.f a x.1 * S.f c x.2) -/ ring)
  (fun a b c => by rw [smul_eq_mul, ← integral_const_mul]; /-> ⊢ ∫ (z : Space × Space), K (z.1 - z.2) * (S.f b z.1 * S.f (a • c) z.2) = ∫ (a_1 : Space × Space), a * (K (a_1.1 - a_1.2) * (S.f b a_1.1 * S.f c a_1.2)) -/ exact ic fun x => by simp; /-> x : Space × Space  ⊢ K (x.1 - x.2) * (S.f b x.1 * (a * S.f c x.2)) = a * (K (x.1 - x.2) * (S.f b x.1 * S.f c x.2)) -/ ring)
theorem DK_def {K : Space → ℝ} (hK : Weight K) (u v : F3) :
    DK K hK u v = ∫ z : Space × Space, K (z.1 - z.2) * (u.f z.1 * v.f z.2) := rfl
def DC : Bil F3 := DK _ HermiteGaussian.weight_coulomb
theorem DC_def (u v : F3) : DC u v = ∫ x, ∫ y, u.f x * v.f y / ‖x - y‖ := by
  refine (integral_prod _ (int_pair HermiteGaussian.weight_coulomb u v)).trans ?_
  --> ⊢ ∫ (x : Space) (y : Space), 1 / ‖(x, y).1 - (x, y).2‖ * (S.f u (x, y).1 * S.f v (x, y).2) = …
  exact ic fun x => ic fun y => by simp only []; /-> x y : Space  ⊢ 1 / ‖x - y‖ * (S.f u x * S.f v y) = S.f u x * S.f v y / ‖x - y‖ -/ ring
theorem DC_pos : Pos DC := ⟨fun u v => by
  --> ⊢ (DC u) v = (DC v) u
  simp only [DC_def]; exact (posKernel_coulomb (u := S.f) S.rapid).symm u v, fun u => by
  --> ⊢ 0 ≤ (DC u) u
  rw [DC_def]; /-> ⊢ 0 ≤ ∫ (x : Space) (y : Space), S.f u x * S.f u y / ‖x - y‖ -/ exact coulomb_self_nonneg u.trial.integrable (Electrostatics.integrable u.rapid u.rapid)⟩
theorem DC_pot (u v : F3) : DC u v = ∫ y, u.f y * iw _ (w_coul y) v := by
  rw [DC_def]; refine ic fun y => ?_
  --> y : Space
  --> ⊢ ∫ (y_1 : Space), S.f u y * S.f v y_1 / ‖y - y_1‖ = S.f u y * (iw (fun x => 1 / ‖x - y‖) ⋯) v
  refine Eq.trans (ic fun x => ?_) (integral_const_mul _ _)
  --> x : Space  ⊢ S.f u y * S.f v x / ‖y - x‖ = S.f u y * ((fun x => 1 / ‖x - y‖) x * S.f v x)
  simp only [norm_sub_rev y]; /-> ⊢ S.f u y * S.f v x / ‖x - y‖ = S.f u y * (1 / ‖x - y‖ * S.f v x) -/ ring
theorem int_pot (u v : F3) : Integrable fun y => u.f y * iw _ (w_coul y) v := by
  refine (Electrostatics.integrable u.rapid v.rapid).integral_prod_left.congr (.of_forall fun y => ?_)
  --> y : Space
  --> ⊢ (fun x => ∫ (y : Space), S.f u (x, y).1 * S.f v (x, y).2 / ‖(x, y).1 - (x, y).2‖) y = … y
  refine Eq.trans (ic fun x => ?_) (integral_const_mul _ _)
  --> x : Space
  --> ⊢ S.f u (y, x).1 * S.f v (y, x).2 / ‖(y, x).1 - (y, x).2‖ = S.f u y * ((fun x => 1 / ‖x - y‖) x * S.f v x)
  simp only [norm_sub_rev y]; ring

/-- Inequalities extend from test functions. -/
theorem extend {w : Space → ℝ} (hw : Weight w) (a : ℝ)
    (h : ∀ u, Test u → ∫ x, w x * u x ^ 2 ≤ a * ((∫ x, gradSq u x) / 2)) (u : F3) : ipw w hw u u ≤ a * T u u := by
  obtain ⟨F, hF⟩ := u.trial.exists_approximates
  --> F : ℕ → Space → ℝ;  hF : Approximates F (S.f u)
  simp only [T_grad, ipw_def, ← sq]
  --> ⊢ ∫ (x : Space), w x * S.f u x ^ 2 ≤ a * ((∫ (x : Space), gradSq (S.f u) x) / 2)
  exact le_of_tendsto_of_tendsto' (hF.value.sq.integral_mul hw)
    ((hF.gradSq.integral.div_const 2).const_mul a) fun n => h _ (hF.test n)
end HF
end
end

-- Module JJ
section
noncomputable section
namespace HF
open QM Finset Filter Topology

section
variable {E : Type*} [NormedAddCommGroup E] [NormedSpace ℝ E] [MeasureSpace E] [BorelSpace E]
  [FiniteDimensional ℝ E] [(volume : Measure E).IsAddHaarMeasure] {W W' : E → ℝ}
open Classical in
def J (W : E → ℝ) : Bil (S E) := if h : Weight W then ipw W h else 0
theorem J_ipw (h : Weight W) : J W = ipw W h := dif_pos h
theorem J_def (h : Weight W) (u v : S E) : J W u v = ∫ x, W x * (u.f x * v.f x) := by rw [J_ipw h]; /-> ⊢ ((ipw W h) u) v = ∫ (x : E), W x * (u.f x * v.f x) -/ rfl
theorem J_symm (W : E → ℝ) (u v : S E) : J W u v = J W v u := by
  unfold J; split_ifs
  --> h✝ : Weight W  ⊢ ((ipw W h✝) u) v = ((ipw W h✝) v) u
  exacts [ipw_symm _ _ _, rfl]
theorem J_pos (h : ∀ x, 0 ≤ W x) : Pos (J W) := ⟨J_symm W, fun u => by
  --> ⊢ 0 ≤ ((J W) u) u
  unfold J; split_ifs
  --> h✝ : Weight W  ⊢ 0 ≤ ((ipw W h✝) u) u
  exacts [integral_nonneg fun x => mul_nonneg (h x) (mul_self_nonneg _), le_rfl]⟩
theorem J_add (h : Weight W) (h' : Weight W') (u v : S E) : J (fun x => W x + W' x) u v = J W u v + J W' u v := by
  rw [J_def h, J_def h', J_def (h.add h'), ← integral_add (S.intw h _ _) (S.intw h' _ _)]; /-> ⊢ ∫ (x : E), (W x + W' x) * (u.f x * v.f x) = ∫ (a : E), W a * (u.f a * v.f a) + W' a * (u.f a * v.f a) -/ simp only [add_mul]
theorem J_sub (h : Weight W) (h' : Weight W') (u v : S E) : J (fun x => W x - W' x) u v = J W u v - J W' u v := by
  rw [J_def h, J_def h', J_def (h.sub h'), ← integral_sub (S.intw h _ _) (S.intw h' _ _)]; /-> ⊢ ∫ (x : E), (W x - W' x) * (u.f x * v.f x) = ∫ (a : E), W a * (u.f a * v.f a) - W' a * (u.f a * v.f a) -/ simp only [sub_mul]
theorem J_mul (h : Weight W) (c : ℝ) (u v : S E) : J (fun x => c * W x) u v = c * J W u v := by
  rw [J_def h, J_def (h.const_mul c), ← integral_const_mul]; /-> ⊢ ∫ (x : E), c * W x * (u.f x * v.f x) = ∫ (a : E), c * (W a * (u.f a * v.f a)) -/ simp only [mul_assoc]
theorem J_const (c : ℝ) (u v : S E) : J (fun _ => c) u v = c * ip u v := by
  rw [J_def (Weight.const c), ip_def, integral_const_mul]
theorem J_sum {ι : Type*} (s : Finset ι) {W : ι → E → ℝ} (h : ∀ i ∈ s, Weight (W i)) (u v : S E) :
    J (fun x => ∑ i ∈ s, W i x) u v = ∑ i ∈ s, J (W i) u v := by
  rw [J_def (Weight.sum s h), sum_congr rfl fun i hi => J_def (h i hi) u v,
    ← integral_finsetSum _ fun i hi => S.intw (h i hi) _ _]; /-> ⊢ ∫ (x : E), (∑ i ∈ s, W i x) * (u.f x * v.f x) = ∫ (a : E), ∑ i ∈ s, W i a * (u.f a * v.f a) -/ simp only [sum_mul]
theorem J_ae (h : Weight W) (h' : Weight W') (l : ∀ᵐ x, W x ≤ W' x) (u : S E) : J W u u ≤ J W' u u := by
  rw [J_def h, J_def h']
  --> ⊢ ∫ (x : E), W x * (u.f x * u.f x) ≤ ∫ (x : E), W' x * (u.f x * u.f x)
  exact integral_mono_ae (S.intw h _ _) (S.intw h' _ _) (l.mono fun x hx => mul_le_mul_of_nonneg_right hx (mul_self_nonneg _))
theorem J_mono (h : Weight W) (h' : Weight W') (l : ∀ x, W x ≤ W' x) (u : S E) : J W u u ≤ J W' u u :=
  J_ae h h' (.of_forall l) u
@[fun_prop] theorem S.weight (u : S E) : Weight u.f := u.trial.weight
theorem J_S (w u v : S E) : J w.f u v = ip (mul w u) v := by
  rw [J_def w.weight, ip_def]; /-> ⊢ ∫ (x : E), w.f x * (u.f x * v.f x) = ∫ (x : E), ((mul w) u).f x * v.f x -/ simp [mul_assoc]
theorem J_le2 {W₀ : E → ℝ} (h₀ : Weight W₀) (h : Weight W) (h' : Weight W') {a b u v : S E}
    (l : ∀ᵐ x, W₀ x * (a.f x * b.f x) ≤ W x * (u.f x * u.f x) + W' x * (v.f x * v.f x)) :
    J W₀ a b ≤ J W u u + J W' v v := by
  rw [J_def h, J_def h', J_def h₀, ← integral_add (S.intw h _ _) (S.intw h' _ _)]
  --> ⊢ ∫ (x : E), W₀ x * (a.f x * b.f x) ≤ ∫ (a : E), W a * (u.f a * u.f a) + W' a * (v.f a * v.f a)
  exact integral_mono_ae (S.intw h₀ _ _) ((S.intw h _ _).add (S.intw h' _ _)) l
end
theorem harm2 {e P u : ℝ} (hP : 0 ≤ P) (hu : 0 < u) (h : e * (P + u) ≤ P * u) (a b : ℝ) :
    e * ((a + b) * (a + b)) ≤ P * (a * a) + u * (b * b) := by
  refine le_of_mul_le_mul_right ?_ (show 0 < P + u by linarith)
  --> ⊢ e * ((a + b) * (a + b)) * (P + u) ≤ (P * (a * a) + u * (b * b)) * (P + u)
  nlinarith [sq_nonneg (P * a - u * b), mul_le_mul_of_nonneg_right h (mul_self_nonneg (a + b))]
theorem Vc_J (y : Space) : Vc y = J fun x => 1 / ‖x - y‖ := (J_ipw _).symm

def om (κ : ℕ) (x : ℝ) : ℝ := max x 0 ^ κ
theorem om_nn (κ x) : 0 ≤ om κ x := by unfold om; positivity
@[fun_prop] theorem om_slow (κ) : Slow (om κ) := by unfold om; /-> ⊢ Slow fun x => max x 0 ^ κ -/ fun_prop
@[fun_prop] theorem om_cont (κ) : Continuous (om κ) := by unfold om; fun_prop
theorem om_w (κ) : Weight (om κ) := (om_slow κ).weight
def I1 (κ : ℕ) : Bil (S ℝ) := J (om κ)
theorem I1_pos (κ) : Pos (I1 κ) := J_pos (om_nn κ)
theorem I1_def (κ u v) : I1 κ u v = ∫ x, om κ x * (u.f x * v.f x) := J_def (om_w κ) u v

theorem sum_off {M : Type*} [AddCommMonoid M] {o c : ℕ → ℕ} {n : ℕ} (h0 : o 0 = 0) (h : ∀ k < n, o (k + 1) = o k + c k) (f : ℕ → M) :
    ∑ t ∈ range (o n), f t = ∑ k ∈ range n, ∑ u ∈ range (c k), f (o k + u) := by
  induction n with
  | zero => simp [h0]
  | succ n ih => rw [h n (by omega), sum_range_add, sum_range_succ, ih fun k hk => h k (by omega)]
theorem off_lt {o c : ℕ → ℕ} {n : ℕ} (h : ∀ k < n, o (k + 1) = o k + c k) {k u} (hk : k < n) (hu : u < c k) : o k + u < o n := by
  induction n with
  | zero => omega
  | succ n ih =>
    rw [h n (by omega)]
    rcases Nat.lt_succ_iff_lt_or_eq.1 hk with a | rfl
    · have := ih (fun k hk => h k (by omega)) a; omega
    · omega
theorem symtab {n : ℕ} {L B : ℕ → ℕ → ℝ} (s : ∀ a b, B a b = B b a) (h : ∀ a < n, ∀ b < n, b ≤ a → L a b = B a b)
    {a b} (ha : a < n) (hb : b < n) : L (max a b) (min a b) = B a b := by
  rcases le_total a b with c | c
  · rw [max_eq_right c, min_eq_left c, s]; exact h b hb a ha c
  · rw [max_eq_left c, min_eq_right c]; exact h a ha b hb c
theorem quad_bil {V : Type*} [AddCommGroup V] [Module ℝ V] (B : Bil V) {n : ℕ} {A : ℕ → ℕ → ℝ} (u v : ℕ → V)
    (h : ∀ a < n, ∀ b < n, A a b = B (u a) (v b)) (c : ℕ → ℝ) :
    quad n A c = B (∑ a ∈ range n, c a • u a) (∑ a ∈ range n, c a • v a) := by
  rw [bil_sum]; /-> ⊢ quad n A c = ∑ i ∈ range n, ∑ j ∈ range n, c i * (B (u i)) (v j) * c j -/ exact sc fun a ha => sc fun b hb => by rw [h a ha b hb]
end HF
end
end

-- Module G1
section
noncomputable section
namespace HF
open QM Finset Numerics Real

theorem PI_eq : PI = π := rfl
def gs (a c x : ℝ) : ℝ := exp (-a * (x - c) ^ 2)
theorem gs_pos (a c x) : 0 < gs a c x := exp_pos _
theorem gs_le {a : ℝ} (h : 0 ≤ a) (c x) : gs a c x ≤ 1 := exp_le_one_iff.2 (by nlinarith [sq_nonneg (x - c)])
theorem gs_slow {a : ℝ} (h : 0 ≤ a) (c) : Slow (gs a c) :=
  .of_bounded (by unfold gs; fun_prop) 1 fun x => by rw [abs_of_pos (gs_pos ..)]; exact gs_le h ..

theorem mstep_eq (m : ℕ → ℝ) {w h : ℝ} (r : ∀ j : ℕ, m (j + 2) = w * m (j + 1) + (j + 1) * h * m j) (k j) :
    mstep k j (m j) (m (j + 1)) w h = m (j + k) := by
  induction k generalizing j with
  --> ⊢ mstep 0 j (m j) (m (j + 1)) w h = m (j + 0)
  | zero => rw [mstep]; /-> ⊢ (if 0 = 0 then m j else if 0 = 1 then m (j + 1) else mstep (0 - 1) (j + 1) (m (j + 1)) (w * m (j + 1) + ↑(j + 1) * h * m j) w h) = m (j + 0) -/ simp
  | succ k ih =>
    --> ih : ∀ (j : ℕ), mstep k j (m j) (m (j + 1)) w h = m (j + k)
    --> ⊢ mstep (k + 1) j (m j) (m (j + 1)) w h = m (j + (k + 1))
    rw [mstep]
    --> ⊢ (if k + 1 = 0 then m j else if k + 1 = 1 then m (j + 1) else mstep (k + 1 - 1) (j + 1) (m (j + 1)) (w * m (j + 1) + ↑(j + 1) * h * m j) w h) = m (j + (k + 1))
    by_cases c : k = 0
    --> c : k = 0
    · simp [c]
    --> c : ¬k = 0
    · simp only [Nat.succ_ne_zero, if_false, show ¬k + 1 = 1 by omega, Nat.add_sub_cancel]
      --> ⊢ mstep k (j + 1) (m (j + 1)) (w * m (j + 1) + ↑(j + 1) * h * m j) w h = m (j + (k + 1))
      push_cast; rw [← r, ih]; congr 1; /-> ⊢ j + 1 + k = j + (k + 1) -/ omega

theorem mtwo_eq {p : ℝ} (hp : 0 < p) (A B C P : ℝ) (i j k : ℕ) :
    ∫ x, (x - A) ^ i * (x - B) ^ j * (x - C) ^ k * (atm p P 0).f x =
      √(π / p) * mtwo i j k (C - A) (C - B) (P - C) (1 / (2 * p)) := by
  let u (i j k : ℕ) : S ℝ := .mk _ (Tm.sw (f := fun x => (x - A) ^ i * (x - B) ^ j * (x - C) ^ k) (by fun_prop) (atm p P 0).sw)
  have s : √(π / p) ≠ 0 := by positivity
  let L : S ℝ →ₗ[ℝ] ℝ := (√(π / p))⁻¹ • iw (fun _ => 1) (Weight.const 1)
  have Ld (v) : L v = (√(π / p))⁻¹ * ∫ x, v.f x := by simp only [L, iw, one_mul]; /-> ⊢ ((√(π / p))⁻¹ • { toFun := fun u => ∫ (x : ℝ), u.f x, map_add' := ⋯, map_smul' := ⋯ }) v = (√(π / p))⁻¹ * ∫ (x : ℝ), v.f x -/ rfl
  suffices L (u i j k) = mtwo i j k (C - A) (C - B) (P - C) (1 / (2 * p)) by rw [← this, Ld, mul_inv_cancel_left₀ s]; /-> this : L (u i j k) = mtwo i j k (C - A) (C - B) (P - C) (1 / (2 * p))  ⊢ ∫ (x : ℝ), (x - A) ^ i * (x - B) ^ j * (x - C) ^ k * (atm p P 0).f x = ∫ (x : ℝ), (u i j k).f x -/ rfl
  clear_value L
  have st (k : ℕ) : L (u 0 0 (k + 1)) = (P - C) * L (u 0 0 k) + k * (1 / (2 * p)) * L (u 0 0 (k - 1)) := by
    have z : L (D1 (u 0 0 k)) = 0 := by rw [Ld]; /-> ⊢ (√(π / p))⁻¹ * ∫ (x : ℝ), (D1 (u 0 0 k)).f x = 0 -/ exact mul_eq_zero_of_right _ (integral_pd (S.trial _) 1)
    have e : D1 (u 0 0 k) = (k : ℝ) • u 0 0 (k - 1) - (2 * p) • (u 0 0 (k + 1) - (P - C) • u 0 0 k) := by
      ext x
      --> x : ℝ
      --> ⊢ (D1 (u 0 0 k)).f x = (↑k • u 0 0 (k - 1) - (2 * p) • (u 0 0 (k + 1) - (P - C) • u 0 0 k)).f x
      have d := (((hasDerivAt_id' x).sub_const C).fun_pow k).fun_mul ((atm p P 0).hasD x)
      --> d : HasDerivAt (fun i => (i - C) ^ k * (atm p P 0).f i) (↑k * (x - C) ^ (k - 1) * 1 * (atm p P 0).f x + (x - C) ^ k * (D1 (atm p P 0)).f x) x
      have e : (u 0 0 k).f = fun x => (x - C) ^ k * (atm p P 0).f x := by simp [u]
      rw [← e] at d
      --> d : HasDerivAt (u 0 0 k).f (↑k * (x - C) ^ (k - 1) * 1 * (atm p P 0).f x + (x - C) ^ k * (D1 (atm p P 0)).f x) x
      rw [(S.hasD _ x).unique d, D1_atm]; simp [u, atm_f hp]; /-> ⊢ ↑k * (x - C) ^ (k - 1) * rexp (-(p * (x - P) ^ 2)) + -((x - C) ^ k * (2 * p * ((x - P) * rexp (-(p * (x - P) ^ 2))))) = ↑k * ((x - C) ^ (k - 1) * rexp (-(p * (x - P) ^ 2))) - 2 * p * ((x - C) ^ (k + 1) * rexp (-(p * (x - P) ^ 2)) - (P - C) * ((x - C) ^ k * rexp (-(p * (x - P) ^ 2)))) -/ ring
    rw [e] at z; bsimp at z; field_simp; /-> z : ↑k * L (u 0 0 (k - 1)) - 2 * p * (L (u 0 0 (k + 1)) - (P - C) * L (u 0 0 k)) = 0  ⊢ L (u 0 0 (k + 1)) * 2 * p = (P - C) * L (u 0 0 k) * 2 * p + ↑k * L (u 0 0 (k - 1)) -/ linarith
  have z : L (u 0 0 0) = 1 := by
    rw [Ld, inv_mul_eq_one₀ s, ← integral_gaussian, ← integral_sub_right_eq_self _ P]
    --> ⊢ ∫ (x : ℝ), rexp (-p * (x - P) ^ 2) ∂volume = ∫ (x : ℝ), (u 0 0 0).f x
    exact ic fun x => by simp [u, atm_f hp]
  induction i generalizing k with
  | zero =>
    --> ⊢ L (u 0 j k) = mtwo 0 j k (C - A) (C - B) (P - C) (1 / (2 * p))
    induction j generalizing k with
    | zero =>
      --> ⊢ L (u 0 0 k) = mtwo 0 0 k (C - A) (C - B) (P - C) (1 / (2 * p))
      have := mstep_eq (fun k => L (u 0 0 k)) (w := P - C) (h := 1 / (2 * p)) (fun j => by rw [st]; simp) k 0
      --> this : mstep k 0 (L (u 0 0 0)) (L (u 0 0 (0 + 1))) (P - C) (1 / (2 * p)) = L (u 0 0 (0 + k))
      rw [st, z] at this
      --> this : mstep k 0 1 ((P - C) * 1 + ↑0 * (1 / (2 * p)) * 1) (P - C) (1 / (2 * p)) = L (u 0 0 (0 + k))
      rw [mtwo]; /-> ⊢ L (u 0 0 k) = if 0 = 0 then if 0 = 0 then mstep k 0 1 (P - C) (P - C) (1 / (2 * p)) else mtwo 0 (0 - 1) (k + 1) (C - A) (C - B) (P - C) (1 / (2 * p)) + (C - B) * mtwo 0 (0 - 1) k (C - A) (C - B) (P - C) (1 / (2 * p)) else mtwo (0 - 1) 0 (k + 1) (C - A) (C - B) (P - C) (1 / (2 * p)) + (C - A) * mtwo (0 - 1) 0 k (C - A) (C - B) (P - C) (1 / (2 * p)) -/ simpa using this.symm
    | succ j ih =>
      --> ih : ∀ (k : ℕ), L (u 0 j k) = mtwo 0 j k (C - A) (C - B) (P - C) (1 / (2 * p))
      --> ⊢ L (u 0 (j + 1) k) = mtwo 0 (j + 1) k (C - A) (C - B) (P - C) (1 / (2 * p))
      have : u 0 (j + 1) k = u 0 j (k + 1) + (C - B) • u 0 j k := by ext; simp [u]; /-> ⊢ (x✝ - B) ^ (j + 1) * (x✝ - C) ^ k * (atm p P 0).f x✝ = (x✝ - B) ^ j * (x✝ - C) ^ (k + 1) * (atm p P 0).f x✝ + (C - B) * ((x✝ - B) ^ j * (x✝ - C) ^ k * (atm p P 0).f x✝) -/ ring
      rw [mtwo, this]; simp only [map_add, map_smul, ih]; simp
  | succ i ih =>
    --> ih : ∀ (k : ℕ), L (u i j k) = mtwo i j k (C - A) (C - B) (P - C) (1 / (2 * p))
    --> ⊢ L (u (i + 1) j k) = mtwo (i + 1) j k (C - A) (C - B) (P - C) (1 / (2 * p))
    have : u (i + 1) j k = u i j (k + 1) + (C - A) • u i j k := by ext; simp [u]; /-> ⊢ (x✝ - A) ^ (i + 1) * (x✝ - B) ^ j * (x✝ - C) ^ k * (atm p P 0).f x✝ = (x✝ - A) ^ i * (x✝ - B) ^ j * (x✝ - C) ^ (k + 1) * (atm p P 0).f x✝ + (C - A) * ((x✝ - A) ^ i * (x✝ - B) ^ j * (x✝ - C) ^ k * (atm p P 0).f x✝) -/ ring
    rw [mtwo, this]; simp only [map_add, map_smul, ih]; simp

theorem tri_eq {a b c : ℝ} (ha : 0 < a) (hb : 0 < b) (hc : 0 ≤ c) (A B C l : ℝ) (i j k : ℕ) :
    ∫ x, (x - C) ^ k * gs c C x * exp (2 * l * (x - C)) * ((atm a A i).f x * (atm b B j).f x) = tri a A i b B j c C k l := by
  have hp : 0 < a + b + c := by positivity
  have := mtwo_eq hp A B C (C + triw a A b B c C l) i j k
  --> this : ∫ (x : ℝ), (x - A) ^ i * (x - B) ^ j * (x - C) ^ k * (atm (a + b + c) (C + triw a A b B c C l) 0).f x = √(π / (a + b + c)) * mtwo i j k (C - A) (C - B) (C + triw a A b B c C l - C) (1 / (2 * (a + b + c)))
  rw [add_sub_cancel_left] at this
  --> this : … = √(π / (a + b + c)) * mtwo i j k (C - A) (C - B) (triw a A b B c C l) (1 / (2 * (a + b + c)))
  rw [tri, trik, PI_eq, mul_assoc (exp _), ← this, ← integral_const_mul]
  --> ⊢ … = ∫ (a_1 : ℝ), rexp ((l * (l - 2 * (a * (C - A) + b * (C - B))) - a * b * (A - B) ^ 2 - c * (a * (C - A) ^ 2 + b * (C - B) ^ 2)) / (a + b + c)) * ((a_1 - A) ^ i * (a_1 - B) ^ j * (a_1 - C) ^ k * (atm (a + b + c) (C + triw a A b B c C l) 0).f a_1)
  refine ic fun x => ?_
  --> x : ℝ  ⊢ … = … * ((x - A) ^ i * (x - B) ^ j * (x - C) ^ k * … x)
  simp only [atm_f ha, atm_f hb, atm_f hp, gs]
  --> ⊢ (x - C) ^ k * rexp (-c * (x - C) ^ 2) * rexp (2 * l * (x - C)) * ((x - A) ^ i * rexp (-a * (x - A) ^ 2) * ((x - B) ^ j * rexp (-b * (x - B) ^ 2))) = … * (… * ((x - (C + triw a A b B c C l)) ^ 0 * rexp (-(a + b + c) * (x - (C + triw a A b B c C l)) ^ 2)))
  have key (X Y Z s t u v w y : ℝ) (h : s + t + u + v = w + y) :
      Z * exp s * exp t * (X * exp u * (Y * exp v)) = exp w * (X * Y * Z * (1 * exp y)) := by
    have := congrArg exp h; simp only [exp_add] at this; /-> this : rexp s * rexp t * rexp u * rexp v = rexp w * rexp y -/ linear_combination X * Y * Z * this
  rw [pow_zero]; apply key
  --> ⊢ -c * (x - C) ^ 2 + 2 * l * (x - C) + -a * (x - A) ^ 2 + -b * (x - B) ^ 2 = … / (a + b + c) + -(a + b + c) * (x - (C + triw a A b B c C l)) ^ 2
  unfold triw; field_simp; /-> ⊢ ((x - C) * (-(c * (x - C)) + 2 * l) + -(a * (x - A) ^ 2) + -(b * (x - B) ^ 2)) * (a + b + c) = … - … + -(x * (a + b + c) - (C * (a + b + c) + (l - a * (C - A) - b * (C - B)))) ^ 2 -/ ring

theorem hm_eq {p : ℝ} (hp : 0 < p) (n : ℕ) : ∫ x in Set.Ioi 0, (atm p 0 n).f x = hm n p := by
  have I (u : S ℝ) : IntegrableOn u.f (Set.Ioi 0) := u.trial.integrable.integrableOn
  have st (n : ℕ) : (n : ℝ) * (∫ x in Set.Ioi 0, (atm p 0 (n - 1)).f x) - 2 * p * ∫ x in Set.Ioi 0, (atm p 0 (n + 1)).f x = -0 ^ n := by
    have := integral_Ioi_of_hasDerivAt_of_tendsto' (a := 0) (fun x _ => (atm p 0 n).hasD x) (I _)
      (tendsto_zero_of_hasDerivAt_of_integrableOn_Ioi (a := 0) (fun x _ => (atm p 0 n).hasD x) (I _) (I _))
    --> this : ∫ (x : ℝ) in Set.Ioi 0, (D1 (atm p 0 n)).f x = 0 - (atm p 0 n).f 0
    simp only [D1_atm, S.sub_f, S.smul_f] at this
    --> this : ∫ (x : ℝ) in Set.Ioi 0, ↑n * (atm p 0 (n - 1)).f x - 2 * p * (atm p 0 (n + 1)).f x = 0 - (atm p 0 n).f 0
    rw [integral_sub ((I _).const_mul _) ((I _).const_mul _), integral_const_mul, integral_const_mul] at this
    --> this : (↑n * ∫ (a : ℝ) in Set.Ioi 0, (atm p 0 (n - 1)).f a) - 2 * p * ∫ (a : ℝ) in Set.Ioi 0, (atm p 0 (n + 1)).f a = 0 - (atm p 0 n).f 0
    rw [this, atm_f hp]; /-> ⊢ 0 - (0 - 0) ^ n * rexp (-p * (0 - 0) ^ 2) = -0 ^ n -/ simp
  induction n using Nat.strong_induction_on with | _ n ih =>
  --> ih : ∀ m < n, ∫ (x : ℝ) in Set.Ioi 0, (atm p 0 m).f x = hm m p
  rw [hm]
  --> ⊢ … = if n = 0 then √(PI / p) / 2 else if n = 1 then 1 / (2 * p) else ↑(n - 1) / (2 * p) * hm (n - 2) p
  match n with
  --> ih : ∀ m < 0, ∫ (x : ℝ) in Set.Ioi 0, (atm p 0 m).f x = hm m p
  --> ⊢ ∫ (x : ℝ) in Set.Ioi 0, (atm p 0 0).f x = if 0 = 0 then √(PI / p) / 2 else if 0 = 1 then 1 / (2 * p) else ↑(0 - 1) / (2 * p) * hm (0 - 2) p
  | 0 => simpa [atm_f hp, PI_eq] using integral_gaussian_Ioi p
  --> ih : ∀ m < 1, ∫ (x : ℝ) in Set.Ioi 0, (atm p 0 m).f x = hm m p
  --> ⊢ ∫ (x : ℝ) in Set.Ioi 0, (atm p 0 1).f x = if 1 = 0 then √(PI / p) / 2 else if 1 = 1 then 1 / (2 * p) else ↑(1 - 1) / (2 * p) * hm (1 - 2) p
  | 1 => have := st 0; norm_num at this ⊢; field_simp; /-> this : 2 * p * ∫ (x : ℝ) in Set.Ioi 0, (atm p 0 1).f x = 1  ⊢ (∫ (x : ℝ) in Set.Ioi 0, (atm p 0 1).f x) * p * 2 = 1 -/ linarith
  | n + 2 =>
    --> ih : ∀ m < n + 2, ∫ (x : ℝ) in Set.Ioi 0, (atm p 0 m).f x = hm m p
    --> ⊢ ∫ (x : ℝ) in Set.Ioi 0, (atm p 0 (n + 2)).f x = if n + 2 = 0 then √(PI / p) / 2 else if n + 2 = 1 then 1 / (2 * p) else ↑(n + 2 - 1) / (2 * p) * hm (n + 2 - 2) p
    have := st (n + 1)
    --> this : (↑(n + 1) * ∫ (x : ℝ) in Set.Ioi 0, (atm p 0 (n + 1 - 1)).f x) - 2 * p * ∫ (x : ℝ) in Set.Ioi 0, (atm p 0 (n + 1 + 1)).f x = -0 ^ (n + 1)
    simp [ih n (by omega)] at this ⊢; field_simp; /-> this : (↑n + 1) * hm n p - 2 * p * ∫ (x : ℝ) in Set.Ioi 0, (atm p 0 (n + 1 + 1)).f x = 0  ⊢ (∫ (x : ℝ) in Set.Ioi 0, (atm p 0 (n + 2)).f x) * 2 * p = (↑n + 1) * hm n p -/ linarith

theorem om_int (f : ℝ → ℝ) : ∫ x, om 1 x * f x = ∫ x in Set.Ioi 0, x * f x := by
  rw [← integral_indicator measurableSet_Ioi]
  --> ⊢ ∫ (x : ℝ), om 1 x * f x = ∫ (x : ℝ), (Set.Ioi 0).indicator (fun x => x * f x) x
  refine ic fun x => ?_
  --> x : ℝ  ⊢ om 1 x * f x = (Set.Ioi 0).indicator (fun x => x * f x) x
  rcases lt_or_ge 0 x with h | h
  --> h : 0 < x
  · simp [om, h, h.le]
  --> h : x ≤ 0
  · simp [om, h, h.not_gt]

def wg (κ : ℕ) (c C : ℝ) (k : ℕ) (x : ℝ) : ℝ := om κ x * ((x - C) ^ k * gs c C x)
theorem wg_w (κ) {c : ℝ} (hc : 0 ≤ c) (C k) : Weight (wg κ c C k) :=
  ((om_slow κ).mul (Slow.mul (by fun_prop) (gs_slow hc C))).weight
theorem wtri_eq {κ : ℕ} {a b c A B C : ℝ} (ha : 0 < a) (hb : 0 < b) (hc : 0 ≤ c)
    (h : κ = 0 ∨ κ = 1 ∧ A = 0 ∧ B = 0 ∧ C = 0) (i j k : ℕ) :
    J (wg κ c C k) (atm a A i) (atm b B j) = wtri κ a A i b B j c C k := by
  rw [J_def (wg_w κ hc C k), wtri]
  --> ⊢ ∫ (x : ℝ), wg κ c C k x * ((atm a A i).f x * (atm b B j).f x) = if κ = 0 then tri a A i b B j c C k 0 else hm (i + j + k + 1) (a + b + c)
  rcases h with rfl | ⟨rfl, rfl, rfl, rfl⟩
  --> ⊢ ∫ (x : ℝ), wg 0 c C k x * ((atm a A i).f x * (atm b B j).f x) = if 0 = 0 then tri a A i b B j c C k 0 else hm (i + j + k + 1) (a + b + c)
  · rw [if_pos rfl, ← tri_eq ha hb hc]; /-> ⊢ … = ∫ (x : ℝ), (x - C) ^ k * gs c C x * rexp (2 * 0 * (x - C)) * ((atm a A i).f x * (atm b B j).f x) -/ exact ic fun x => by simp [wg, om]
  --> ⊢ ∫ (x : ℝ), wg 1 c 0 k x * ((atm a 0 i).f x * (atm b 0 j).f x) = if 1 = 0 then tri a 0 i b 0 j c 0 k 0 else hm (i + j + k + 1) (a + b + c)
  · have hp : 0 < a + b + c := by positivity
    rw [if_neg one_ne_zero, ← hm_eq hp]
    --> ⊢ … = ∫ (x : ℝ) in Set.Ioi 0, (atm (a + b + c) 0 (i + j + k + 1)).f x
    simp only [wg, mul_assoc, om_int]
    --> ⊢ ∫ (x : ℝ) in Set.Ioi 0, x * ((x - 0) ^ k * (gs c 0 x * ((atm a 0 i).f x * (atm b 0 j).f x))) = …
    refine ic fun x => ?_
    --> x : ℝ
    --> ⊢ x * ((x - 0) ^ k * (gs c 0 x * ((atm a 0 i).f x * (atm b 0 j).f x))) = (atm (a + b + c) 0 (i + j + k + 1)).f x
    simp only [atm_f ha, atm_f hb, atm_f hp, gs, neg_add, add_mul, exp_add, sub_zero]; /-> ⊢ x * (x ^ k * (rexp (-c * x ^ 2) * (x ^ i * rexp (-a * x ^ 2) * (x ^ j * rexp (-b * x ^ 2))))) = x ^ (i + j + k + 1) * (rexp (-a * x ^ 2) * rexp (-b * x ^ 2) * rexp (-c * x ^ 2)) -/ ring
theorem wg_zero (κ C) : wg κ 0 C 0 = om κ := by ext; /-> ⊢ wg κ 0 C 0 x✝ = om κ x✝ -/ simp [wg, gs]

theorem cm_der {p : ℝ} (hp : 0 < p) (n : ℕ) (x : ℝ) :
    HasDerivAt (fun x => cm n (1 / (2 * p)) x (exp (-p * x ^ 2)) (cm0 p x)) ((atm p 0 n).f x) x := by
  induction n using Nat.strong_induction_on with | _ n ih =>
  --> ih : ∀ m < n, HasDerivAt (fun x => cm m (1 / (2 * p)) x (rexp (-p * x ^ 2)) (cm0 p x)) ((atm p 0 m).f x) x
  match n with
  | 0 =>
    --> ih : ∀ m < 0, HasDerivAt (fun x => cm m (1 / (2 * p)) x (rexp (-p * x ^ 2)) (cm0 p x)) ((atm p 0 m).f x) x
    --> ⊢ HasDerivAt (fun x => cm 0 (1 / (2 * p)) x (rexp (-p * x ^ 2)) (cm0 p x)) ((atm p 0 0).f x) x
    have c : Continuous fun t : ℝ => exp (-t ^ 2) := by fun_prop
    have := ((((c.integral_hasStrictDerivAt 0 (√p * x)).hasDerivAt).comp x ((hasDerivAt_id' x).const_mul √p)).const_mul (2 / √π)).const_mul (√(π / p) / 2)
    --> this : HasDerivAt (fun y => √(π / p) / 2 * (2 / √π * ((fun u => ∫ (x : ℝ) in 0..u, rexp (-x ^ 2)) ∘ HMul.hMul √p) y)) (√(π / p) / 2 * (2 / √π * (rexp (-(√p * x) ^ 2) * (√p * 1)))) x
    refine (this.congr_deriv ?_).congr_of_eventuallyEq (.of_forall fun y => by beta_reduce; rw [cm]; /-> y : ℝ  ⊢ (if 0 = 0 then cm0 p y else if 0 = 1 then -(1 / (2 * p)) * rexp (-p * y ^ 2) else 1 / (2 * p) * (↑(0 - 1) * cm (0 - 2) (1 / (2 * p)) y (rexp (-p * y ^ 2)) (cm0 p y) - y ^ (0 - 1) * rexp (-p * y ^ 2))) = √(π / p) / 2 * (2 / √π * ((fun u => ∫ (x : ℝ) in 0..u, rexp (-x ^ 2)) ∘ HMul.hMul √p) y) -/ rfl)
    --> ⊢ √(π / p) / 2 * (2 / √π * (rexp (-(√p * x) ^ 2) * (√p * 1))) = (atm p 0 0).f x
    have := sqrt_pos.2 hp
    --> this : 0 < √p
    rw [atm_f hp, sqrt_div pi_pos.le, mul_pow, sq_sqrt hp.le]; simp; /-> ⊢ √π / √p / 2 * (2 / √π * (rexp (-(p * x ^ 2)) * √p)) = rexp (-(p * x ^ 2)) -/ field_simp
  | 1 =>
    --> ih : ∀ m < 1, HasDerivAt (fun x => cm m (1 / (2 * p)) x (rexp (-p * x ^ 2)) (cm0 p x)) ((atm p 0 m).f x) x
    --> ⊢ HasDerivAt (fun x => cm 1 (1 / (2 * p)) x (rexp (-p * x ^ 2)) (cm0 p x)) ((atm p 0 1).f x) x
    refine ((((atm p 0 0).hasD x).const_mul (-(1 / (2 * p)))).congr_deriv ?_).congr_of_eventuallyEq (.of_forall fun y => ?_)
    --> ⊢ -(1 / (2 * p)) * (D1 (atm p 0 0)).f x = (atm p 0 1).f x
    · simp [D1_atm]; /-> ⊢ p⁻¹ * 2⁻¹ * (2 * p * (atm p 0 1).f x) = (atm p 0 1).f x -/ field_simp
    --> y : ℝ  ⊢ … y = (fun y => -(1 / (2 * p)) * (atm p 0 0).f y) y
    · beta_reduce; rw [cm]; /-> ⊢ (if 1 = 0 then cm0 p y else if 1 = 1 then -(1 / (2 * p)) * rexp (-p * y ^ 2) else 1 / (2 * p) * (↑(1 - 1) * cm (1 - 2) (1 / (2 * p)) y (rexp (-p * y ^ 2)) (cm0 p y) - y ^ (1 - 1) * rexp (-p * y ^ 2))) = -(1 / (2 * p)) * (atm p 0 0).f y -/ simp [atm_f hp]
  | n + 2 =>
    --> ih : ∀ m < n + 2, HasDerivAt (fun x => cm m (1 / (2 * p)) x (rexp (-p * x ^ 2)) (cm0 p x)) ((atm p 0 m).f x) x
    --> ⊢ HasDerivAt (fun x => cm (n + 2) (1 / (2 * p)) x (rexp (-p * x ^ 2)) (cm0 p x)) ((atm p 0 (n + 2)).f x) x
    refine (((((ih n (by omega)).const_mul (n + 1 : ℝ)).fun_sub ((atm p 0 (n + 1)).hasD x)).const_mul (1 / (2 * p))).congr_deriv ?_).congr_of_eventuallyEq (.of_forall fun y => ?_)
    --> ⊢ 1 / (2 * p) * ((↑n + 1) * (atm p 0 n).f x - (D1 (atm p 0 (n + 1))).f x) = (atm p 0 (n + 2)).f x
    · simp [D1_atm]; /-> ⊢ p⁻¹ * 2⁻¹ * (2 * p * (atm p 0 (n + 1 + 1)).f x) = (atm p 0 (n + 2)).f x -/ field_simp
    --> y : ℝ
    --> ⊢ … y = (fun y => 1 / (2 * p) * ((↑n + 1) * cm n (1 / (2 * p)) y (rexp (-p * y ^ 2)) (cm0 p y) - (atm p 0 (n + 1)).f y)) y
    · beta_reduce; rw [cm]; /-> ⊢ (if n + 2 = 0 then cm0 p y else if n + 2 = 1 then -(1 / (2 * p)) * rexp (-p * y ^ 2) else 1 / (2 * p) * (↑(n + 2 - 1) * cm (n + 2 - 2) (1 / (2 * p)) y (rexp (-p * y ^ 2)) (cm0 p y) - y ^ (n + 2 - 1) * rexp (-p * y ^ 2))) = … -/ simp [atm_f hp]
def cum (p P : ℝ) (n : ℕ) (x : ℝ) : ℝ := cm n (1 / (2 * p)) (x - P) (exp (-p * (x - P) ^ 2)) (cm0 p (x - P))
theorem cell_atm {κ : ℕ} {p P a b : ℝ} (hp : 0 < p) (hab : a ≤ b) (h : κ = 0 ∨ κ = 1 ∧ P = 0 ∧ 0 ≤ a) (n : ℕ) :
    ∫ x in a..b, om κ x * (atm p P n).f x = cum p P (n + κ) b - cum p P (n + κ) a := by
  refine intervalIntegral.integral_eq_sub_of_hasDerivAt (fun x hx => ?_) (Continuous.intervalIntegrable (by fun_prop) _ _)
  --> x : ℝ;  hx : x ∈ Set.uIcc a b  ⊢ HasDerivAt (cum p P (n + κ)) (om κ x * (atm p P n).f x) x
  refine (HasDerivAt.comp_sub_const x P (cm_der hp (n + κ) (x - P))).congr_deriv ?_
  --> ⊢ (atm p 0 (n + κ)).f (x - P) = om κ x * (atm p P n).f x
  rw [Set.uIcc_of_le hab] at hx
  --> hx : x ∈ Set.Icc a b
  rcases h with rfl | ⟨rfl, rfl, h⟩
  --> ⊢ (atm p 0 (n + 0)).f (x - P) = om 0 x * (atm p P n).f x
  · simp [atm_f hp, om]
  --> h : 0 ≤ a  ⊢ (atm p 0 (n + 1)).f (x - 0) = om 1 x * (atm p 0 n).f x
  · simp [atm_f hp, om, h.trans hx.1]; /-> ⊢ x ^ (n + 1) * rexp (-(p * x ^ 2)) = x * (x ^ n * rexp (-(p * x ^ 2))) -/ ring

theorem mul_atm {a b : ℝ} (ha : 0 < a) (hb : 0 < b) (A B : ℝ) (i j : ℕ) :
    mul (atm a A i) (atm b B j) = ∑ n ∈ range (i + j + 1), pco a A i b B j n • atm (a + b) (pce a A b B) n := by
  ext x
  --> x : ℝ  ⊢ ((mul (atm a A i)) (atm b B j)).f x = (∑ n ∈ range (i + j + 1), …).f x
  have hp := add_pos ha hb
  --> hp : 0 < a + b
  have e : exp (-a * (x - A) ^ 2) * exp (-b * (x - B) ^ 2) =
      exp (-(a * b / (a + b)) * (A - B) ^ 2) * exp (-(a + b) * (x - pce a A b B) ^ 2) := by
    rw [← exp_add, ← exp_add, pce]; congr 1; field_simp; /-> ⊢ (-(a * (x - A) ^ 2) + -(b * (x - B) ^ 2)) * (a + b) = -(a * b * (A - B) ^ 2) + -(x * (a + b) - (A * (a + b) + b * (B - A))) ^ 2 -/ ring
  simp only [mul_f, S.sum_f, S.smul_f, atm_f ha, atm_f hb, atm_f hp, pco]
  --> ⊢ (x - A) ^ i * rexp (-a * (x - A) ^ 2) * ((x - B) ^ j * rexp (-b * (x - B) ^ 2)) = ∑ i_1 ∈ range (i + j + 1), (rexp (-(a * b / (a + b)) * (A - B) ^ 2) * ∑ k ∈ range (i + 1), ∑ l ∈ range (j + 1), if k + l = i_1 then (b * (B - A) / (a + b)) ^ (i - k) * ↑(i.choose k) * ((a * (A - B) / (a + b)) ^ (j - l) * ↑(j.choose l)) else 0) * ((x - pce a A b B) ^ i_1 * rexp (-(a + b) * (x - pce a A b B) ^ 2))
  rw [mul_mul_mul_comm, e, show x - A = x - pce a A b B + b * (B - A) / (a + b) by unfold pce; /-> ⊢ x - A = x - (A + b * (B - A) / (a + b)) + b * (B - A) / (a + b) -/ ring,
    show x - B = x - pce a A b B + a * (A - B) / (a + b) by unfold pce; field_simp; ring, add_pow, add_pow, sum_mul_sum]
  simp only [mul_sum, sum_mul]
  rw [sum_comm (s := range (i + j + 1))]; refine sc fun k hk => ?_
  --> k : ℕ;  hk : k < i + 1  ⊢ (long)
  rw [sum_comm]; refine sc fun l hl => ?_
  --> l : ℕ;  hl : l < j + 1  ⊢ (long)
  simp only [mul_ite, ite_mul, mul_zero, zero_mul, sum_ite_eq, mem_range, show k + l < i + j + 1 by omega, if_true, pow_add]
  --> ⊢ (x - pce a A b B) ^ k * (b * (B - A) / (a + b)) ^ (i - k) * ↑(i.choose k) * ((x - pce a A b B) ^ l * (a * (A - B) / (a + b)) ^ (j - l) * ↑(j.choose l)) * (… * …) = rexp (-(a * b / (a + b)) * (A - B) ^ 2) * ((b * (B - A) / (a + b)) ^ (i - k) * ↑(i.choose k) * ((a * (A - B) / (a + b)) ^ (j - l) * ↑(j.choose l))) * ((x - pce a A b B) ^ k * (x - pce a A b B) ^ l * rexp (-(a + b) * (x - pce a A b B) ^ 2))
  ac_rfl

def katm (κ m : ℕ) (a A : ℝ) (n : ℕ) : S ℝ := ∑ w ∈ range 3, kc κ m a n w • atm a A (kn n w)
theorem D2_atm (a A : ℝ) (n : ℕ) : D1 (D1 (atm a A n)) = (-2 : ℝ) • katm 0 0 a A n := by
  simp only [D1_atm, map_sub, map_smul, katm, sum_range_succ, sum_range_zero, kc, kn]
  rcases n with _ | _ | n
  all_goals simp; module
theorem Kin_atm (a b c A B C : ℝ) (i j k : ℕ) : Kin (sep (atm a A i) (atm b B j) (atm c C k)) =
    sep (katm 0 0 a A i) (atm b B j) (atm c C k) + sep (atm a A i) (katm 0 0 b B j) (atm c C k) +
    sep (atm a A i) (atm b B j) (katm 0 0 c C k) := by
  rw [Kin_sep, D2_atm, D2_atm, D2_atm]; bsimp; /-> ⊢ (-1 / 2) • (-2 • … + -2 • … + -2 • …) = ((sep (katm 0 0 a A i)) (atm b B j)) (atm c C k) + ((sep (atm a A i)) (katm 0 0 b B j)) (atm c C k) + ((sep (atm a A i)) (atm b B j)) (katm 0 0 c C k) -/ module

theorem dmin_le {lo hi x : ℝ} (a : lo ≤ x) (b : x ≤ hi) (c) : dmin lo hi c ^ 2 ≤ (x - c) ^ 2 := by
  rw [← sq_abs (x - c)]; unfold dmin; gcongr
  --> ⊢ max (max (lo - c) (c - hi)) 0 ≤ |x - c|
  have := le_abs_self (x - c); have := neg_le_abs (x - c)
  --> this✝ : x - c ≤ |x - c|;  this : -(x - c) ≤ |x - c|
  exact max_le (max_le (by linarith) (by linarith)) (abs_nonneg _)
theorem le_dmax {lo hi x : ℝ} (a : lo ≤ x) (b : x ≤ hi) (c) : (x - c) ^ 2 ≤ dmax lo hi c ^ 2 := by
  have := le_max_left (hi - c) (c - lo); have := le_max_right (hi - c) (c - lo)
  --> this✝ : hi - c ≤ max (hi - c) (c - lo);  this : c - lo ≤ max (hi - c) (c - lo)
  unfold dmax; /-> ⊢ (x - c) ^ 2 ≤ max (hi - c) (c - lo) ^ 2 -/ exact sq_le_sq' (by linarith) (by linarith)
theorem exp_anti {a s t : ℝ} (ha : 0 ≤ a) (h : s ≤ t) : exp (-a * t) ≤ exp (-a * s) := exp_le_exp.2 (by nlinarith)

def pt (s z : ℝ) : Space := !₂[s, 0, z]
@[simp] theorem pt0 (s z) : pt s z 0 = s := rfl
@[simp] theorem pt1 (s z) : pt s z 1 = 0 := rfl
@[simp] theorem pt2 (s z) : pt s z 2 = z := rfl
theorem nsq (x y : Space) : ‖x - y‖ ^ 2 = (x 0 - y 0) ^ 2 + (x 1 - y 1) ^ 2 + (x 2 - y 2) ^ 2 := by
  simp [EuclideanSpace.norm_sq_eq, Fin.sum_univ_three]
def gau (a : ℝ) (y : Space) : F3 := sep (atm a (y 0) 0) (atm a (y 1) 0) (atm a (y 2) 0)
theorem gau_f {a : ℝ} (ha : 0 < a) (y x) : (gau a y).f x = exp (-a * ‖x - y‖ ^ 2) := by
  simp only [gau, sep_f, atm_f ha, nsq, mul_add, exp_add, pow_zero, one_mul]
def g3 (a : ℝ) (y x : Space) : ℝ := exp (-a * ‖x - y‖ ^ 2)
theorem g3_slow {a : ℝ} (h : 0 ≤ a) (y) : Slow (g3 a y) :=
  .of_bounded (Continuous.measurable (by unfold g3; fun_prop)) 1 fun x => by
    rw [g3, abs_exp]; exact exp_le_one_iff.2 (by nlinarith [sq_nonneg ‖x - y‖])
end HF
end
end

-- Module OneD
section
noncomputable section
namespace HF
open QM Finset Numerics Real

theorem rapid_div {E : Type*} [NormedAddCommGroup E] [NormedSpace ℝ E] [MeasurableSpace E] [BorelSpace E]
    {f l : E → ℝ} (hf : Trial f) (hl : Measurable l) (h : ∀ x, ∃ y, f y = 0 ∧ dist x y ≤ |l x|) : Rapid fun x => f x / l x := by
  refine ⟨hf.continuous.measurable.div hl, fun n => ?_⟩
  --> n : ℕ  ⊢ ∃ C, ∀ (x : E), (1 + ‖x‖) ^ n * |f x / l x| ≤ C
  obtain ⟨K, hK⟩ := hf.weighted n
  --> K : NNReal;  hK : LipschitzWith K fun x => (1 + ‖x‖) ^ n * f x
  refine ⟨K, fun x => ?_⟩
  --> x : E  ⊢ (1 + ‖x‖) ^ n * |f x / l x| ≤ ↑K
  obtain ⟨y, a, b⟩ := h x
  --> y : E;  a : f y = 0;  b : dist x y ≤ |l x|
  have := (hK.dist_le_mul x y).trans (mul_le_mul_of_nonneg_left b K.2)
  --> this : dist ((1 + ‖x‖) ^ n * f x) ((1 + ‖y‖) ^ n * f y) ≤ ↑K * |l x|
  rw [a, mul_zero, Real.dist_eq, sub_zero, abs_mul, abs_of_nonneg (by positivity)] at this
  --> this : (1 + ‖x‖) ^ n * |f x| ≤ ↑K * |l x|
  rw [abs_div, ← mul_div_assoc]; /-> ⊢ (1 + ‖x‖) ^ n * |f x| / |l x| ≤ ↑K -/ exact div_le_of_le_mul₀ (abs_nonneg _) K.2 this

def dv (u : S ℝ) (x : ℝ) : ℝ := (u - u.f 0 • atm 1 0 0).f x / x
theorem dv_r (u) : Rapid (dv u) := rapid_div (S.trial _) measurable_id fun x => ⟨0, by simp [atm_f one_pos], by simp⟩
theorem dv_z {u : S ℝ} (h : u.f 0 = 0) (x) : dv u x = u.f x / x := by simp [dv, h]
theorem dv_i (κ u v) : Integrable fun x => om κ x * (dv u x * dv v x) :=
  ((om_w κ).mul_rapid ((dv_r u).mul_slow (dv_r v).slow)).integrable
def CF (κ : ℕ) : Bil (S ℝ) := LinearMap.mk₂ ℝ (fun u v => ∫ x, om κ x * (dv u x * dv v x))
  (fun a b c => by rw [← integral_add (dv_i ..) (dv_i ..)]; /-> ⊢ ∫ (x : ℝ), om κ x * (dv (a + b) x * dv c x) = ∫ (a_1 : ℝ), om κ a_1 * (dv a a_1 * dv c a_1) + om κ a_1 * (dv b a_1 * dv c a_1) -/ exact ic fun x => by simp [dv]; /-> x : ℝ  ⊢ om κ x * ((a.f x + b.f x - (a.f 0 + b.f 0) * (atm 1 0 0).f x) / x * ((c.f x - c.f 0 * (atm 1 0 0).f x) / x)) = om κ x * ((a.f x - a.f 0 * (atm 1 0 0).f x) / x * ((c.f x - c.f 0 * (atm 1 0 0).f x) / x)) + om κ x * ((b.f x - b.f 0 * (atm 1 0 0).f x) / x * ((c.f x - c.f 0 * (atm 1 0 0).f x) / x)) -/ ring)
  (fun a b c => by rw [smul_eq_mul, ← integral_const_mul]; /-> ⊢ ∫ (x : ℝ), om κ x * (dv (a • b) x * dv c x) = ∫ (a_1 : ℝ), a * (om κ a_1 * (dv b a_1 * dv c a_1)) -/ exact ic fun x => by simp [dv]; /-> x : ℝ  ⊢ om κ x * ((a * b.f x - a * b.f 0 * (atm 1 0 0).f x) / x * ((c.f x - c.f 0 * (atm 1 0 0).f x) / x)) = a * (om κ x * ((b.f x - b.f 0 * (atm 1 0 0).f x) / x * ((c.f x - c.f 0 * (atm 1 0 0).f x) / x))) -/ ring)
  (fun a b c => by rw [← integral_add (dv_i ..) (dv_i ..)]; /-> ⊢ ∫ (x : ℝ), om κ x * (dv a x * dv (b + c) x) = ∫ (a_1 : ℝ), om κ a_1 * (dv a a_1 * dv b a_1) + om κ a_1 * (dv a a_1 * dv c a_1) -/ exact ic fun x => by simp [dv]; /-> x : ℝ  ⊢ om κ x * ((a.f x - a.f 0 * (atm 1 0 0).f x) / x * ((b.f x + c.f x - (b.f 0 + c.f 0) * (atm 1 0 0).f x) / x)) = om κ x * ((a.f x - a.f 0 * (atm 1 0 0).f x) / x * ((b.f x - b.f 0 * (atm 1 0 0).f x) / x)) + om κ x * ((a.f x - a.f 0 * (atm 1 0 0).f x) / x * ((c.f x - c.f 0 * (atm 1 0 0).f x) / x)) -/ ring)
  (fun a b c => by rw [smul_eq_mul, ← integral_const_mul]; /-> ⊢ ∫ (x : ℝ), om κ x * (dv b x * dv (a • c) x) = ∫ (a_1 : ℝ), a * (om κ a_1 * (dv b a_1 * dv c a_1)) -/ exact ic fun x => by simp [dv]; /-> x : ℝ  ⊢ om κ x * ((b.f x - b.f 0 * (atm 1 0 0).f x) / x * ((a * c.f x - a * c.f 0 * (atm 1 0 0).f x) / x)) = a * (om κ x * ((b.f x - b.f 0 * (atm 1 0 0).f x) / x * ((c.f x - c.f 0 * (atm 1 0 0).f x) / x))) -/ ring)
theorem CF_def (κ u v) : CF κ u v = ∫ x, om κ x * (dv u x * dv v x) := rfl
def T1 (κ m : ℕ) : Bil (S ℝ) := (1 / 2 : ℝ) • ((I1 κ).compl₁₂ D1 D1 + ((m : ℝ) ^ 2) • CF κ)
theorem T1_def (κ m u v) : T1 κ m u v = (I1 κ (D1 u) (D1 v) + m ^ 2 * CF κ u v) / 2 := by simp [T1]; /-> ⊢ 2⁻¹ * ((I1 κ) (D1 u)) (D1 v) + 2⁻¹ * (↑m ^ 2 * ((CF κ) u) v) = … -/ ring
theorem T1_symm (κ m u v) : T1 κ m u v = T1 κ m v u := by
  simp only [T1_def, (I1_pos κ).symm (D1 u), CF_def, mul_comm (dv u _)]
theorem I1_zero : I1 0 = ip := by ext u v; /-> u v : S ℝ  ⊢ ((I1 0) u) v = (ip u) v -/ simp [I1_def, ip_def, om]

theorem T1_atm {κ m n : ℕ} {a A : ℝ} (ha : 0 < a) (h : κ = 0 ∧ m = 0 ∨ κ = 1 ∧ A = 0 ∧ (n = m ∨ n = m + 2))
    (u : S ℝ) (hu : m ≠ 0 → u.f 0 = 0) : T1 κ m (atm a A n) u = I1 κ (katm κ m a A n) u := by
  rcases h with ⟨rfl, rfl⟩ | ⟨rfl, rfl, h⟩
  --> hu : 0 ≠ 0 → u.f 0 = 0  ⊢ ((T1 0 0) (atm a A n)) u = ((I1 0) (katm 0 0 a A n)) u
  · rw [T1_def, I1_zero, show ∀ u v, ip u (D1 v) = -ip (D1 u) v from ip_der 1, D2_atm]; /-> ⊢ (-(ip (-2 • katm 0 0 a A n)) u + ↑0 ^ 2 * ((CF 0) (atm a A n)) u) / 2 = (ip (katm 0 0 a A n)) u -/ simp
  --> h : n = m ∨ n = m + 2  ⊢ ((T1 1 m) (atm a 0 n)) u = ((I1 1) (katm 1 m a 0 n)) u
  let q : S ℝ := (n : ℝ) • atm a 0 n - (2 * a) • atm a 0 (n + 2)
  have I (u : S ℝ) : IntegrableOn u.f (Set.Ioi 0) := u.trial.integrable.integrableOn
  have d (x) : HasDerivAt (mul q u).f ((mul (D1 q) u + mul q (D1 u)).f x) x := (q.hasD x).mul (u.hasD x)
  have z := integral_Ioi_of_hasDerivAt_of_tendsto' (a := 0) (fun x _ => d x) (I _)
      (tendsto_zero_of_hasDerivAt_of_integrableOn_Ioi (a := 0) (fun x _ => d x) (I _) (I _))
  --> z : ∫ (x : ℝ) in Set.Ioi 0, ((mul (D1 q)) u + (mul q) (D1 u)).f x = 0 - ((mul q) u).f 0
  rw [mul_f, show q.f 0 = 0 by cases n <;> simp [q, atm_f ha], zero_mul, sub_zero] at z
  --> z : ∫ (x : ℝ) in Set.Ioi 0, ((mul (D1 q)) u + (mul q) (D1 u)).f x = 0
  have i1 := S.intw (om_w 1) (D1 (atm a 0 n)) (D1 u)
  --> i1 : Integrable (fun x => om 1 x * ((D1 (atm a 0 n)).f x * (D1 u).f x)) volume
  have i2 := (dv_i 1 (atm a 0 n) u).const_mul ((m : ℝ) ^ 2)
  --> i2 : Integrable (fun x => ↑m ^ 2 * (om 1 x * (dv (atm a 0 n) x * dv u x))) volume
  have i3 := (S.intw (om_w 1) (katm 1 m a 0 n) u).const_mul 2
  --> i3 : Integrable (fun x => 2 * (om 1 x * ((katm 1 m a 0 n).f x * u.f x))) volume
  rw [T1_def, div_eq_iff two_ne_zero, mul_comm _ (2 : ℝ), ← sub_eq_zero, I1_def, I1_def, CF_def, ← integral_const_mul, ← integral_const_mul,
    ← integral_add i1 i2, ← integral_sub (by exact i1.add i2) i3]
  --> ⊢ ∫ (a_1 : ℝ), om 1 a_1 * ((D1 (atm a 0 n)).f a_1 * (D1 u).f a_1) + ↑m ^ 2 * (om 1 a_1 * (dv (atm a 0 n) a_1 * dv u a_1)) - 2 * (om 1 a_1 * ((katm 1 m a 0 n).f a_1 * u.f a_1)) = 0
  refine Eq.trans ?_ z
  --> ⊢ … = ∫ (x : ℝ) in Set.Ioi 0, ((mul (D1 q)) u + (mul q) (D1 u)).f x
  rw [← integral_indicator measurableSet_Ioi]
  --> ⊢ … = ∫ (x : ℝ), (Set.Ioi 0).indicator ((mul (D1 q)) u + (mul q) (D1 u)).f x
  refine ic fun x => ?_
  --> x : ℝ
  --> ⊢ om 1 x * ((D1 (atm a 0 n)).f x * (D1 u).f x) + ↑m ^ 2 * (om 1 x * (dv (atm a 0 n) x * dv u x)) - 2 * (om 1 x * ((katm 1 m a 0 n).f x * u.f x)) = …
  rcases le_or_gt x 0 with c | c
  --> c : x ≤ 0
  · simp [om, c, c.not_gt]
  --> c : 0 < x
  have e : (m : ℝ) ^ 2 * (om 1 x * (dv (atm a 0 n) x * dv u x)) = m ^ 2 * (om 1 x * ((atm a 0 n).f x / x * (u.f x / x))) := by
    by_cases k : m = 0
    --> k : m = 0
    · simp [k]
    --> k : ¬m = 0
    rw [dv_z (hu k), dv_z (by simp [atm_f ha]; /-> ⊢ ¬n = 0 -/ omega)]
  rw [e, Set.indicator_of_mem (show x ∈ Set.Ioi 0 from c)]
  --> ⊢ … + ↑m ^ 2 * (om 1 x * ((atm a 0 n).f x / x * (u.f x / x))) - … = ((mul (D1 q)) u + (mul q) (D1 u)).f x
  simp only [q, map_sub, map_smul, D1_atm, katm, sum_range_succ, kc, kn]
  clear z d i1 i2 i3 e q
  rcases n with _ | _ | n
  --> h : 0 = m ∨ 0 = m + 2  ⊢ (long)
  · obtain rfl : m = 0 := by omega
    simp [om, c.le, atm_f ha]; /-> ⊢ -(x * (2 * a * (x * rexp (-(a * x ^ 2))) * (D1 u).f x)) - 2 * (x * ((a * 2 * rexp (-(a * x ^ 2)) + -(2 * a * a * (x ^ 2 * rexp (-(a * x ^ 2))))) * u.f x)) = -(2 * a * (2 * (x * rexp (-(a * x ^ 2)) * u.f x) - 2 * a * (x ^ 3 * rexp (-(a * x ^ 2)) * u.f x))) + -(2 * a * (x ^ 2 * rexp (-(a * x ^ 2)) * (D1 u).f x)) -/ ring
  --> h : 0 + 1 = m ∨ 0 + 1 = m + 2  ⊢ (long)
  · obtain rfl : m = 1 := by omega
    simp [om, c.le, atm_f ha]; field_simp; /-> ⊢ x * (1 - x ^ 2 * a * 2) * (D1 u).f x + u.f x - x ^ 2 * a * 2 * u.f x * (4 + -(x ^ 2 * a * 2)) = u.f x * (1 - x ^ 2 * a * 2 - x ^ 2 * a * 2 * (3 - x ^ 2 * a * 2)) + x * (1 - x ^ 2 * a * 2) * (D1 u).f x -/ ring
  --> h : n + 1 + 1 = m ∨ n + 1 + 1 = m + 2  ⊢ (long)
  · simp [om, c.le, atm_f ha]; field_simp; ring

section cell
variable {κ : ℕ} {a b : ℝ}
def Dom (κ : ℕ) (a : ℝ) : Prop := κ = 0 ∨ κ = 1 ∧ 0 ≤ a
theorem om_mono (κ) : Monotone (om κ) := fun x y h => by unfold om; gcongr
theorem ile {f g F : ℝ → ℝ} (hab : a ≤ b) (hf : Continuous f) (hg : Continuous g) (d : ∀ x, HasDerivAt F (f x) x)
    (h : ∀ x, a ≤ x → x ≤ b → f x ≤ g x) : F b - F a ≤ ∫ x in a..b, g x := by
  rw [← intervalIntegral.integral_eq_sub_of_hasDerivAt (fun x _ => d x) (hf.intervalIntegrable _ _)]
  --> ⊢ ∫ (y : ℝ) in a..b, f y ≤ ∫ (x : ℝ) in a..b, g x
  exact intervalIntegral.integral_mono_on hab (hf.intervalIntegrable _ _) (hg.intervalIntegrable _ _) fun x hx => h x hx.1 hx.2
def C0 (κ : ℕ) (a b : ℝ) : ℝ := (b ^ (κ + 1) - a ^ (κ + 1)) / (κ + 1)
def C1 (κ : ℕ) (a b : ℝ) : S ℝ →ₗ[ℝ] ℝ where
  toFun u := ∫ x in a..b, om κ x * u.f x
  map_add' u v := by
    --> ⊢ ∫ (x : ℝ) in a..b, om κ x * (u + v).f x = (∫ (x : ℝ) in a..b, om κ x * u.f x) + ∫ (x : ℝ) in a..b, om κ x * v.f x
    simp only [S.add_f, mul_add]
    --> ⊢ ∫ (x : ℝ) in a..b, om κ x * u.f x + om κ x * v.f x = …
    exact intervalIntegral.integral_add (Continuous.intervalIntegrable (by fun_prop) _ _) (Continuous.intervalIntegrable (by fun_prop) _ _)
  map_smul' c u := by simp [mul_left_comm _ c]
theorem C1_def (u) : C1 κ a b u = ∫ x in a..b, om κ x * u.f x := rfl
theorem Dom.om (h : Dom κ a) {x} (hx : a ≤ x) : om κ x = x ^ κ := by
  rcases h with rfl | ⟨rfl, h⟩
  --> ⊢ HF.om 0 x = x ^ 0
  · simp [HF.om]
  --> h : 0 ≤ a  ⊢ HF.om 1 x = x ^ 1
  · simp [HF.om, h.trans hx]
theorem cell_int (h : Dom κ a) (hab : a ≤ b) (u : S ℝ) (c : ℝ) : ∫ x in a..b, om κ x * (u.f x + c) = C1 κ a b u + C0 κ a b * c := by
  simp only [mul_add]
  --> ⊢ ∫ (x : ℝ) in a..b, om κ x * u.f x + om κ x * c = (C1 κ a b) u + C0 κ a b * c
  rw [intervalIntegral.integral_add (Continuous.intervalIntegrable (by fun_prop) _ _) (Continuous.intervalIntegrable (by fun_prop) _ _),
    intervalIntegral.integral_mul_const, C1_def, C0, ← integral_pow]
  --> ⊢ (∫ (x : ℝ) in a..b, om κ x * u.f x) + (∫ (x : ℝ) in a..b, om κ x) * c = (∫ (x : ℝ) in a..b, om κ x * u.f x) + (∫ (x : ℝ) in a..b, x ^ κ) * c
  congr 2; /-> ⊢ ∫ (x : ℝ) in a..b, om κ x = ∫ (x : ℝ) in a..b, x ^ κ -/ exact intervalIntegral.integral_congr fun x hx => h.om (Set.uIcc_of_le hab ▸ hx).1
theorem C0_pos (h : Dom κ a) (hab : a < b) : 0 < C0 κ a b := by
  rcases h with rfl | ⟨rfl, h⟩ <;> simp [C0] <;> nlinarith

theorem cell_a (h : Dom κ a) (hab : a < b) (r : S ℝ) {v : ℝ} (hv : C1 κ a b r = C0 κ a b * v) :
    C1 κ a b (mul r r) - C0 κ a b * v ^ 2 ≤ (b - a) ^ 2 / 2 * C1 κ a b (mul (D1 r) (D1 r)) := by
  set E := C1 κ a b (mul (D1 r) (D1 r))
  --> ⊢ (C1 κ a b) ((mul r) r) - C0 κ a b * v ^ 2 ≤ (b - a) ^ 2 / 2 * E
  have k (x) (h1 : a ≤ x) (h2 : x ≤ b) : om κ x * (r.f b - r.f x) ^ 2 ≤ (b - x) * E := by
    rcases h2.eq_or_lt with rfl | l
    --> hab : a < x;  hv : (C1 κ a x) r = C0 κ a x * v;  h2 : x ≤ x
    --> ⊢ om κ x * (r.f x - r.f x) ^ 2 ≤ (x - x) * E
    · simp
    --> l : x < b
    obtain ⟨t, ht⟩ : ∃ t, r.f b - r.f x = t * (b - x) := ⟨_, (div_mul_cancel₀ _ (sub_pos.2 l).ne').symm⟩
    have A := ile h2 (g := fun y => om κ y * (mul (D1 r) (D1 r)).f y) (by fun_prop) (by fun_prop)
      (fun y => (((r.hasD y).const_mul (2 * t)).fun_sub ((hasDerivAt_id' y).const_mul (t ^ 2))).const_mul (om κ x))
      (fun y p q => (mul_le_mul_of_nonneg_left (show _ ≤ (D1 r).f y * (D1 r).f y by nlinarith [sq_nonneg ((D1 r).f y - t)]) (om_nn κ x)).trans
        (mul_le_mul_of_nonneg_right (om_mono κ p) (mul_self_nonneg ((D1 r).f y))))
    --> A : om κ x * (2 * t * r.f b - t ^ 2 * b) - om κ x * (2 * t * r.f x - t ^ 2 * x) ≤ ∫ (x : ℝ) in x..b, om κ x * ((mul (D1 r)) (D1 r)).f x
    have B : _ ≤ E := A.trans (intervalIntegral.integral_mono_interval h1 h2 le_rfl
      (.of_forall fun y => mul_nonneg (om_nn κ y) (mul_self_nonneg _)) (Continuous.intervalIntegrable (by fun_prop) _ _))
    --> B : om κ x * (2 * t * r.f b - t ^ 2 * b) - om κ x * (2 * t * r.f x - t ^ 2 * x) ≤ E
    refine le_of_eq_of_le ?_ (mul_le_mul_of_nonneg_left B (sub_nonneg.2 h2))
    --> ⊢ om κ x * (r.f b - r.f x) ^ 2 = (b - x) * (om κ x * (2 * t * r.f b - t ^ 2 * b) - om κ x * (2 * t * r.f x - t ^ 2 * x))
    rw [eq_add_of_sub_eq ht]; /-> ⊢ om κ x * (t * (b - x) + r.f x - r.f x) ^ 2 = (b - x) * (om κ x * (2 * t * (t * (b - x) + r.f x) - t ^ 2 * b) - …) -/ ring
  have := intervalIntegral.integral_mono_on (μ := volume) hab.le (f := fun x => om κ x * ((mul r r - (2 * r.f b) • r).f x + r.f b ^ 2))
    (g := fun x => (b - x) * E) (Continuous.intervalIntegrable (by fun_prop) _ _) (Continuous.intervalIntegrable (by fun_prop) _ _)
    fun x hx => le_of_eq_of_le (by simp only [S.sub_f, mul_f, S.smul_f]; ring) (k x hx.1 hx.2)
  --> this : ∫ (u : ℝ) in a..b, om κ u * (((mul r) r - (2 * r.f b) • r).f u + r.f b ^ 2) ≤ ∫ (u : ℝ) in a..b, (b - u) * E
  rw [cell_int h hab.le, intervalIntegral.integral_mul_const, intervalIntegral.integral_comp_sub_left (fun x => x), integral_id] at this
  --> this : (C1 κ a b) ((mul r) r - (2 * r.f b) • r) + C0 κ a b * r.f b ^ 2 ≤ ((b - a) ^ 2 - (b - b) ^ 2) / 2 * E
  bsimp at this; rw [hv] at this
  --> this : (C1 κ a b) ((mul r) r) - 2 * r.f b * (C0 κ a b * v) + C0 κ a b * r.f b ^ 2 ≤ ((b - a) ^ 2 - (b - b) ^ 2) / 2 * E
  nlinarith [mul_nonneg (C0_pos h hab).le (sq_nonneg (v - r.f b))]

theorem cell_b (h : Dom κ a) (hab : a < b) (r : S ℝ) {v : ℝ} (hv : C1 κ a b r = C0 κ a b * v) (p q : ℝ) :
    (a ^ κ) ^ 2 * (2 * p * (v - r.f a) - C0 κ a b * p ^ 2 / 2) + (b ^ κ) ^ 2 * (2 * q * (r.f b - v) - C0 κ a b * q ^ 2 / 2) ≤
      C1 κ a b (mul (D1 r) (D1 r)) := by
  have μ := C0_pos h hab
  --> μ : 0 < C0 κ a b
  let t (x) := C0 κ a x / C0 κ a b
  have dt (x) : HasDerivAt t (x ^ κ / C0 κ a b) x := by
    refine ((((hasDerivAt_pow (κ + 1) x).sub_const _).div_const _).div_const _).congr_deriv ?_
    --> ⊢ ↑(κ + 1) * x ^ (κ + 1 - 1) / (↑κ + 1) / C0 κ a b = x ^ κ / C0 κ a b
    simp; /-> ⊢ (↑κ + 1) * x ^ κ / (↑κ + 1) / C0 κ a b = x ^ κ / C0 κ a b -/ field_simp
  have ct : Continuous t := continuous_iff_continuousAt.2 fun x => (dt x).continuousAt
  have ta : t a = 0 := by simp [t, C0]
  have tb : t b = 1 := div_self μ.ne'
  have tx (x) (h1 : a ≤ x) (h2 : x ≤ b) : 0 ≤ t x ∧ t x ≤ 1 ∧ (x ^ κ) ^ 2 = (1 - t x) * (a ^ κ) ^ 2 + t x * (b ^ κ) ^ 2 := by
    refine ⟨div_nonneg ?_ μ.le, (div_le_one μ).2 ?_, ?_⟩
    --> ⊢ 0 ≤ C0 κ a x
    · rcases h with rfl | ⟨rfl, h⟩ <;> norm_num [C0] <;> nlinarith
    --> ⊢ C0 κ a x ≤ C0 κ a b
    · rcases h with rfl | ⟨rfl, h⟩ <;> norm_num [C0] <;> nlinarith
    --> ⊢ (x ^ κ) ^ 2 = (1 - t x) * (a ^ κ) ^ 2 + t x * (b ^ κ) ^ 2
    · simp only [t]; field_simp; /-> ⊢ (x ^ κ) ^ 2 * C0 κ a b = (C0 κ a b - C0 κ a x) * (a ^ κ) ^ 2 + C0 κ a x * (b ^ κ) ^ 2 -/ rcases h with rfl | ⟨rfl, h⟩ <;> simp only [C0] <;> ring
  clear_value t
  have hA := sq_nonneg (a ^ κ); have hB := sq_nonneg (b ^ κ)
  --> hA : 0 ≤ (a ^ κ) ^ 2;  hB : 0 ≤ (b ^ κ) ^ 2
  generalize (a ^ κ) ^ 2 = A at *; generalize (b ^ κ) ^ 2 = B at *
  --> A : ℝ;  hA : 0 ≤ A;  B : ℝ;  hB : 0 ≤ B
  --> tx : ∀ (x : ℝ), a ≤ x → x ≤ b → 0 ≤ t x ∧ t x ≤ 1 ∧ (x ^ κ) ^ 2 = (1 - t x) * A + t x * B
  --> ⊢ A * … + B * … ≤ (C1 κ a b) ((mul (D1 r)) (D1 r))
  have d (x) := (((((dt x).const_mul (B * q - A * p)).const_add (A * p)).fun_mul (r.hasD x)).const_mul 2).fun_sub
    ((((dt x).const_mul (A * p ^ 2)).fun_add (((dt x).fun_mul (dt x)).const_mul ((B * q ^ 2 - A * p ^ 2) / 2))).const_mul (C0 κ a b))
  --> d : ∀ (x : ℝ), HasDerivAt (fun i => 2 * ((A * p + (B * q - A * p) * t i) * r.f i) - C0 κ a b * (A * p ^ 2 * t i + (B * q ^ 2 - A * p ^ 2) / 2 * (t i * t i))) (2 * ((B * q - A * p) * (x ^ κ / C0 κ a b) * r.f x + (A * p + (B * q - A * p) * t x) * (D1 r).f x) - C0 κ a b * (A * p ^ 2 * (x ^ κ / C0 κ a b) + (B * q ^ 2 - A * p ^ 2) / 2 * (x ^ κ / C0 κ a b * t x + t x * (x ^ κ / C0 κ a b)))) x
  have := ile hab.le (g := fun x => om κ x * (mul (D1 r) (D1 r) + (2 * (B * q - A * p) / C0 κ a b) • r).f x) (by fun_prop) (by fun_prop) d fun x h1 h2 => by
    --> x : ℝ;  h1 : a ≤ x;  h2 : x ≤ b
    --> ⊢ 2 * ((B * q - A * p) * (x ^ κ / C0 κ a b) * r.f x + (A * p + (B * q - A * p) * t x) * (D1 r).f x) - C0 κ a b * (A * p ^ 2 * (x ^ κ / C0 κ a b) + (B * q ^ 2 - A * p ^ 2) / 2 * (x ^ κ / C0 κ a b * t x + t x * (x ^ κ / C0 κ a b))) ≤ om κ x * ((mul (D1 r)) (D1 r) + (2 * (B * q - A * p) / C0 κ a b) • r).f x
    obtain ⟨t0, t1, e⟩ := tx x h1 h2
    --> t0 : 0 ≤ t x;  t1 : t x ≤ 1;  e : (x ^ κ) ^ 2 = (1 - t x) * A + t x * B
    have w0 := om_nn κ x
    --> w0 : 0 ≤ om κ x
    rw [h.om h1] at w0 ⊢
    --> w0 : 0 ≤ x ^ κ
    --> ⊢ 2 * ((B * q - A * p) * (x ^ κ / C0 κ a b) * r.f x + (A * p + (B * q - A * p) * t x) * (D1 r).f x) - C0 κ a b * (A * p ^ 2 * (x ^ κ / C0 κ a b) + (B * q ^ 2 - A * p ^ 2) / 2 * (x ^ κ / C0 κ a b * t x + t x * (x ^ κ / C0 κ a b))) ≤ x ^ κ * ((mul (D1 r)) (D1 r) + (2 * (B * q - A * p) / C0 κ a b) • r).f x
    simp only [S.add_f, mul_f, S.smul_f]
    --> ⊢ … ≤ x ^ κ * ((D1 r).f x * (D1 r).f x + 2 * (B * q - A * p) / C0 κ a b * r.f x)
    generalize x ^ κ = w at *; generalize t x = s at *; generalize (D1 r).f x = D
    --> w : ℝ;  w0 : 0 ≤ w;  s : ℝ;  t0 : 0 ≤ s;  t1 : s ≤ 1;  e : w ^ 2 = (1 - s) * A + s * B;  D : ℝ
    --> ⊢ 2 * ((B * q - A * p) * (w / C0 κ a b) * r.f x + (A * p + (B * q - A * p) * s) * D) - C0 κ a b * (A * p ^ 2 * (w / C0 κ a b) + (B * q ^ 2 - A * p ^ 2) / 2 * (w / C0 κ a b * s + s * (w / C0 κ a b))) ≤ w * (D * D + …)
    have n1 := mul_nonneg (sub_nonneg.2 t1) hA; have n2 := mul_nonneg t0 hB
    --> n1 : 0 ≤ (1 - s) * A;  n2 : 0 ≤ s * B
    have K : 2 * ((1 - s) * A * p + s * B * q) * D ≤ w * (D ^ 2 + (1 - s) * A * p ^ 2 + s * B * q ^ 2) := by
      rcases w0.eq_or_lt with rfl | w0
      --> w0 : 0 ≤ 0;  e : 0 ^ 2 = (1 - s) * A + s * B
      --> ⊢ 2 * ((1 - s) * A * p + s * B * q) * D ≤ 0 * (D ^ 2 + (1 - s) * A * p ^ 2 + s * B * q ^ 2)
      · rw [show (1 - s) * A = 0 by linarith, show s * B = 0 by linarith]; /-> ⊢ 2 * (0 * p + 0 * q) * D ≤ 0 * (D ^ 2 + 0 * p ^ 2 + 0 * q ^ 2) -/ simp
      --> w0 : 0 < w
      refine le_of_mul_le_mul_left ?_ w0
      --> ⊢ w * (2 * ((1 - s) * A * p + s * B * q) * D) ≤ w * (w * (D ^ 2 + (1 - s) * A * p ^ 2 + s * B * q ^ 2))
      linear_combination mul_nonneg n1 (sq_nonneg (D - w * p)) + mul_nonneg n2 (sq_nonneg (D - w * q)) - D ^ 2 * e
    obtain ⟨w', rfl⟩ : ∃ w', w = w' * C0 κ a b := ⟨_, (div_mul_cancel₀ _ μ.ne').symm⟩
    --> ⊢ 2 * ((B * q - A * p) * (w' * C0 κ a b / C0 κ a b) * r.f x + (A * p + (B * q - A * p) * s) * D) - C0 κ a b * (A * p ^ 2 * (w' * C0 κ a b / C0 κ a b) + (B * q ^ 2 - A * p ^ 2) / 2 * (w' * C0 κ a b / C0 κ a b * s + s * (w' * C0 κ a b / C0 κ a b))) ≤ w' * C0 κ a b * …
    rw [mul_div_cancel_right₀ _ μ.ne']
    --> ⊢ 2 * ((B * q - A * p) * w' * r.f x + (A * p + (B * q - A * p) * s) * D) - C0 κ a b * (A * p ^ 2 * w' + (B * q ^ 2 - A * p ^ 2) / 2 * (w' * s + s * w')) ≤ …
    linear_combination K - w' * 2 * (B * q - A * p) * r.f x * mul_inv_cancel₀ μ.ne'
  --> this : 2 * ((A * p + (B * q - A * p) * t b) * r.f b) - C0 κ a b * (A * p ^ 2 * t b + (B * q ^ 2 - A * p ^ 2) / 2 * (t b * t b)) - (2 * ((A * p + (B * q - A * p) * t a) * r.f a) - C0 κ a b * (A * p ^ 2 * t a + (B * q ^ 2 - A * p ^ 2) / 2 * (t a * t a))) ≤ ∫ (x : ℝ) in a..b, om κ x * ((mul (D1 r)) (D1 r) + (2 * (B * q - A * p) / C0 κ a b) • r).f x
  rw [← C1_def] at this; bsimp at this
  --> this : … ≤ (C1 κ a b) ((mul (D1 r)) (D1 r)) + 2 * (B * q - A * p) / C0 κ a b * (C1 κ a b) r
  rw [hv, ta, tb, ← mul_assoc (_ / C0 κ a b), div_mul_cancel₀ _ μ.ne'] at this
  --> this : 2 * ((A * p + (B * q - A * p) * 1) * r.f b) - C0 κ a b * (A * p ^ 2 * 1 + (B * q ^ 2 - A * p ^ 2) / 2 * (1 * 1)) - (2 * ((A * p + (B * q - A * p) * 0) * r.f a) - C0 κ a b * (A * p ^ 2 * 0 + (B * q ^ 2 - A * p ^ 2) / 2 * (0 * 0))) ≤ (C1 κ a b) ((mul (D1 r)) (D1 r)) + 2 * (B * q - A * p) * v
  linarith

theorem cell_c (h : Dom κ a) (hab : a < b) (r G : S ℝ) {v w : ℝ} (hv : C1 κ a b r = C0 κ a b * v) (hw : 0 < w) :
    2 * v * C1 κ a b G ≤ 2 * C1 κ a b (mul G r) + w * (C1 κ a b (mul r r) - C0 κ a b * v ^ 2) +
      (C1 κ a b (mul G G) - C1 κ a b G ^ 2 / C0 κ a b) / w := by
  have μ := C0_pos h hab
  --> μ : 0 < C0 κ a b
  obtain ⟨g, hg⟩ : ∃ g, C1 κ a b G = g * C0 κ a b := ⟨_, (div_mul_cancel₀ _ μ.ne').symm⟩
  have := intervalIntegral.integral_nonneg (μ := volume) hab.le
    (f := fun x => om κ x * ((mul (w • r + G) (w • r + G) - (2 * (w * v + g)) • (w • r + G)).f x + (w * v + g) ^ 2))
    fun x _ => mul_nonneg (om_nn κ x) (by simp only [S.sub_f, mul_f, S.smul_f]; /-> x : ℝ;  x✝ : x ∈ Set.Icc a b  ⊢ 0 ≤ (w • r + G).f x * (w • r + G).f x - 2 * (w * v + g) * (w • r + G).f x + (w * v + g) ^ 2 -/ nlinarith [sq_nonneg ((w • r + G).f x - (w * v + g))])
  --> this : 0 ≤ ∫ (u : ℝ) in a..b, om κ u * (((mul (w • r + G)) (w • r + G) - (2 * (w * v + g)) • (w • r + G)).f u + (w * v + g) ^ 2)
  rw [cell_int h hab.le] at this; bsimp at this
  --> this : 0 ≤ w * (w * (C1 κ a b) ((mul r) r) + (C1 κ a b) ((mul G) r)) + (w * (C1 κ a b) ((mul r) G) + (C1 κ a b) ((mul G) G)) - 2 * (w * v + g) * (w * (C1 κ a b) r + (C1 κ a b) G) + C0 κ a b * (w * v + g) ^ 2
  rw [hv, hg, mul_symm r G] at this
  --> this : 0 ≤ … + (w * (C1 κ a b) ((mul G) r) + (C1 κ a b) ((mul G) G)) - 2 * (w * v + g) * (w * (C0 κ a b * v) + g * C0 κ a b) + C0 κ a b * (w * v + g) ^ 2
  rw [hg, show (g * C0 κ a b) ^ 2 / C0 κ a b = g ^ 2 * C0 κ a b by field_simp, ← sub_le_iff_le_add', le_div_iff₀ hw]
  --> ⊢ (2 * v * (g * C0 κ a b) - (2 * (C1 κ a b) ((mul G) r) + …)) * w ≤ (C1 κ a b) ((mul G) G) - g ^ 2 * C0 κ a b
  linarith
end cell

/-- A mesh, and step functions on it. -/
def stp (N : ℕ) (X : ℕ → ℝ) (c : ℝ) (w : ℕ → ℝ) (x : ℝ) : ℝ :=
  c + ∑ i ∈ range N, (w i - c) * (Set.Ioc (X i) (X (i + 1))).indicator (fun _ => 1) x
@[fun_prop] theorem stp_slow (N X c w) : Slow (stp N X c w) :=
  (Slow.const c).add (.sum _ fun _ _ => ((Slow.const 1).indicator measurableSet_Ioc).const_mul _)
theorem stp_cell {N : ℕ} {X : ℕ → ℝ} (hX : ∀ i < N, X i < X (i + 1)) (x : ℝ) : ∃ i < N + 2, (0 < i → X (i - 1) ≤ x) ∧ (i ≤ N → x ≤ X i) ∧
    ∀ c w, stp N X c w x = if i = 0 ∨ N < i then c else w (i - 1) := by
  suffices ∃ i < N + 2, (0 < i → X (i - 1) < x) ∧ (i ≤ N → x ≤ X i ∧ x ≤ X N) ∧ ∀ c w, stp N X c w x = if i = 0 ∨ N < i then c else w (i - 1) by
    --> this : ∃ i < N + 2, (0 < i → X (i - 1) < x) ∧ (i ≤ N → x ≤ X i ∧ x ≤ X N) ∧ ∀ (c : ℝ) (w : ℕ → ℝ), stp N X c w x = if i = 0 ∨ N < i then c else w (i - 1)
    obtain ⟨i, a, b, c, d⟩ := this; /-> i : ℕ;  a : i < N + 2;  b : 0 < i → X (i - 1) < x;  c : i ≤ N → x ≤ X i ∧ x ≤ X N;  d : ∀ (c : ℝ) (w : ℕ → ℝ), stp N X c w x = if i = 0 ∨ N < i then c else w (i - 1) -/ exact ⟨i, a, fun h => (b h).le, fun h => (c h).1, d⟩
  induction N with
  | zero =>
    --> hX : ∀ i < 0, X i < X (i + 1)
    --> ⊢ ∃ i < 0 + 2, (0 < i → X (i - 1) < x) ∧ (i ≤ 0 → x ≤ X i ∧ x ≤ X 0) ∧ ∀ (c : ℝ) (w : ℕ → ℝ), stp 0 X c w x = if i = 0 ∨ 0 < i then c else w (i - 1)
    rcases le_or_gt x (X 0) with h | h
    --> h : x ≤ X 0
    exacts [⟨0, by simp [stp, h]⟩, ⟨1, by simp [stp, h]⟩]
  | succ N ih =>
    --> ih : (∀ i < N, X i < X (i + 1)) → ∃ i < N + 2, (0 < i → X (i - 1) < x) ∧ (i ≤ N → x ≤ X i ∧ x ≤ X N) ∧ ∀ (c : ℝ) (w : ℕ → ℝ), stp N X c w x = if i = 0 ∨ N < i then c else w (i - 1)
    --> hX : ∀ i < N + 1, X i < X (i + 1)
    --> ⊢ ∃ i < N + 1 + 2, (0 < i → X (i - 1) < x) ∧ (i ≤ N + 1 → x ≤ X i ∧ x ≤ X (N + 1)) ∧ ∀ (c : ℝ) (w : ℕ → ℝ), stp (N + 1) X c w x = if i = 0 ∨ N + 1 < i then c else w (i - 1)
    obtain ⟨i, a, b, c, d⟩ := ih fun i hi => hX i (by omega)
    --> i : ℕ;  a : i < N + 2;  b : 0 < i → X (i - 1) < x;  c : i ≤ N → x ≤ X i ∧ x ≤ X N
    --> d : ∀ (c : ℝ) (w : ℕ → ℝ), stp N X c w x = if i = 0 ∨ N < i then c else w (i - 1)
    have e (c w) : stp (N + 1) X c w x = stp N X c w x + (w N - c) * (Set.Ioc (X N) (X (N + 1))).indicator (fun _ => 1) x := by
      simp only [stp, sum_range_succ, add_assoc]
    --> e : ∀ (c : ℝ) (w : ℕ → ℝ), stp (N + 1) X c w x = stp N X c w x + (w N - c) * (Set.Ioc (X N) (X (N + 1))).indicator (fun x => 1) x
    simp only [e, d]
    --> ⊢ ∃ i_1 < N + 1 + 2, (0 < i_1 → X (i_1 - 1) < x) ∧ (i_1 ≤ N + 1 → x ≤ X i_1 ∧ x ≤ X (N + 1)) ∧ ∀ (c : ℝ) (w : ℕ → ℝ), (if i = 0 ∨ N < i then c else w (i - 1)) + (w N - c) * (Set.Ioc (X N) (X (N + 1))).indicator (fun x => 1) x = if i_1 = 0 ∨ N + 1 < i_1 then c else w (i_1 - 1)
    by_cases k : i ≤ N
    --> k : i ≤ N
    · exact ⟨i, by omega, b, fun _ => ⟨(c k).1, (c k).2.trans (hX N (by omega)).le⟩, fun c' w => by
        --> c' : ℝ;  w : ℕ → ℝ
        --> ⊢ (if i = 0 ∨ N < i then c' else w (i - 1)) + (w N - c') * … = if i = 0 ∨ N + 1 < i then c' else w (i - 1)
        simp [(c k).2.not_gt, k.not_gt, show ¬N + 1 < i by omega]⟩
    --> k : ¬i ≤ N
    obtain rfl : i = N + 1 := by omega
    --> ⊢ ∃ i < N + 1 + 2, (0 < i → X (i - 1) < x) ∧ (i ≤ N + 1 → x ≤ X i ∧ x ≤ X (N + 1)) ∧ ∀ (c : ℝ) (w : ℕ → ℝ), (if N + 1 = 0 ∨ N < N + 1 then c else w (N + 1 - 1)) + … = if i = 0 ∨ N + 1 < i then c else w (i - 1)
    have b : X N < x := b (by omega)
    rcases le_or_gt x (X (N + 1)) with h | h
    --> h : x ≤ X (N + 1)
    exacts [⟨N + 1, by simp [h, b]⟩, ⟨N + 2, by simp [h]⟩]
theorem stp_int {N : ℕ} {X : ℕ → ℝ} (hX : ∀ i < N, X i < X (i + 1)) (κ c w) (u v : S ℝ) :
    J (fun x => om κ x * stp N X c w x) u v = c * I1 κ u v + ∑ i ∈ range N, (w i - c) * C1 κ (X i) (X (i + 1)) (mul u v) := by
  have W (i) : Weight fun x => om κ x * (Set.Ioc (X i) (X (i + 1))).indicator (fun _ => 1) x :=
    ((om_slow κ).mul ((Slow.const 1).indicator measurableSet_Ioc)).weight
  --> W : ∀ (i : ℕ), Weight fun x => om κ x * (Set.Ioc (X i) (X (i + 1))).indicator (fun x => 1) x
  simp only [stp, mul_add, mul_sum, mul_comm (om κ _) c, mul_left_comm (om κ _)]
  --> ⊢ ((J fun x => c * om κ x + ∑ x_1 ∈ range N, (w x_1 - c) * (om κ x * (Set.Ioc (X x_1) (X (x_1 + 1))).indicator (fun x => 1) x)) u) v = …
  rw [J_add ((om_w κ).const_mul c) (.sum _ fun i _ => (W i).const_mul _), J_mul (om_w κ), J_sum _ fun i _ => (W i).const_mul _]
  --> ⊢ c * ((J (om κ)) u) v + ∑ i ∈ range N, ((J fun x => (w i - c) * (om κ x * (Set.Ioc (X i) (X (i + 1))).indicator (fun x => 1) x)) u) v = …
  congr 1; refine sc fun i hi => ?_
  --> i : ℕ;  hi : i < N
  --> ⊢ ((J fun x => (w i - c) * (om κ x * (Set.Ioc (X i) (X (i + 1))).indicator (fun x => 1) x)) u) v = (w i - c) * (C1 κ (X i) (X (i + 1))) ((mul u) v)
  rw [J_mul (W i), J_def (W i), C1_def, intervalIntegral.integral_of_le (hX i hi).le, ← integral_indicator measurableSet_Ioc]
  --> ⊢ (w i - c) * ∫ (x : ℝ), om κ x * … * (u.f x * v.f x) = (w i - c) * ∫ (x : ℝ), (Set.Ioc (X i) (X (i + 1))).indicator (fun x => om κ x * ((mul u) v).f x) x ∂volume
  congr 1; refine ic fun x => ?_
  --> x : ℝ
  --> ⊢ om κ x * (Set.Ioc (X i) (X (i + 1))).indicator (fun x => 1) x * (u.f x * v.f x) = (Set.Ioc (X i) (X (i + 1))).indicator (fun x => om κ x * ((mul u) v).f x) x
  simp only [Set.indicator_apply]; /-> ⊢ (om κ x * if x ∈ Set.Ioc (X i) (X (i + 1)) then 1 else 0) * (u.f x * v.f x) = if x ∈ Set.Ioc (X i) (X (i + 1)) then om κ x * ((mul u) v).f x else 0 -/ split_ifs <;> simp

theorem poincare {κ m N : ℕ} {X θ q w : ℕ → ℝ} {τ ε : ℝ} (hX : ∀ i < N + 1, X i < X (i + 1)) (hD : ∀ i < N + 1, Dom κ (X i))
    (hm : m ≠ 0 → κ = 1) (hτ : 0 < τ) (e0 : 0 ≤ ε) (e1 : ε ≤ 1)
    (hq : ∀ i, q i = (if m = 0 then 0 else (m : ℝ) ^ 2 / (2 * X (i + 1) ^ 2)) + 2 * τ - θ i)
    (hw : ∀ i, w i = q i + ε / (X (i + 1) - X i) ^ 2) (w0 : ∀ i < N + 1, 0 < w i)
    (r G : S ℝ) (r0 : m ≠ 0 → r.f 0 = 0) (o : I1 κ G r = 0) (v : ℕ → ℝ)
    (hv : ∀ i < N + 1, C1 κ (X i) (X (i + 1)) r = C0 κ (X i) (X (i + 1)) * v i) :
    (1 - ε) * ∑ i ∈ range N, (X (i + 1) ^ κ) ^ 2 / (C0 κ (X i) (X (i + 1)) + C0 κ (X (i + 1)) (X (i + 1 + 1))) * (v (i + 1) - v i) ^ 2
      + ∑ i ∈ range (N + 1), q i * C0 κ (X i) (X (i + 1)) * v i ^ 2 + 2 * ∑ i ∈ range (N + 1), v i * C1 κ (X i) (X (i + 1)) G
      - (J (fun x => om κ x * stp (N + 1) X (1 / τ) (fun i => 1 / w i) x) G G
        - ∑ i ∈ range (N + 1), C1 κ (X i) (X (i + 1)) G ^ 2 / (C0 κ (X i) (X (i + 1)) * w i))
      + J (fun x => om κ x * stp (N + 1) X τ θ x) r r ≤ T1 κ m r r + 2 * τ * I1 κ r r := by
  have cell (x : ℝ) : (∀ c w, stp (N + 1) X c w x = c) ∨ ∃ i < N + 1, X i ≤ x ∧ x ≤ X (i + 1) ∧ ∀ c w, stp (N + 1) X c w x = w i := by
    obtain ⟨i, a, b, c, d⟩ := stp_cell hX x
    --> i : ℕ;  a : i < N + 1 + 2;  b : 0 < i → X (i - 1) ≤ x;  c : i ≤ N + 1 → x ≤ X i
    --> d : ∀ (c : ℝ) (w : ℕ → ℝ), stp (N + 1) X c w x = if i = 0 ∨ N + 1 < i then c else w (i - 1)
    by_cases k : i = 0 ∨ N + 1 < i
    --> k : i = 0 ∨ N + 1 < i
    · exact .inl fun c w => by rw [d, if_pos k]
    --> k : ¬(i = 0 ∨ N + 1 < i)
    · exact .inr ⟨i - 1, by omega, b (by omega), by rw [show i - 1 + 1 = i by omega]; exact c (by omega), fun c w => by rw [d, if_neg k]⟩
  have K : J (fun x => om κ x * stp (N + 1) X 0 (fun _ => 1) x) (D1 r) (D1 r) ≤ I1 κ (D1 r) (D1 r) :=
    J_mono ((om_slow κ).mul (stp_slow ..)).weight (om_w κ) (fun x => by
      --> x : ℝ  ⊢ om κ x * stp (N + 1) X 0 (fun x => 1) x ≤ om κ x
      rcases cell x with d | ⟨_, _, _, _, d⟩ <;> simp [d, om_nn]) _
  --> K : ((J fun x => om κ x * stp (N + 1) X 0 (fun x => 1) x) (D1 r)) (D1 r) ≤ ((I1 κ) (D1 r)) (D1 r)
  have O := (J_pos (W := fun x => om κ x * stp (N + 1) X (1 / τ) (fun _ => 0) x) fun x => mul_nonneg (om_nn _ _) (by
      --> x : ℝ  ⊢ 0 ≤ stp (N + 1) X (1 / τ) (fun x => 0) x
      rcases cell x with d | ⟨_, _, _, _, d⟩ <;> simp [d, hτ.le])).nonneg (τ • r + G)
  --> O : 0 ≤ ((J fun x => om κ x * stp (N + 1) X (1 / τ) (fun x => 0) x) (τ • r + G)) (τ • r + G)
  have C : J (fun x => om κ x * stp (N + 1) X 0 (fun i => q i - 2 * τ + θ i) x) r r ≤ m ^ 2 / 2 * CF κ r r := by
    have W := ((om_slow κ).mul (stp_slow (N + 1) X 0 (fun i => q i - 2 * τ + θ i))).weight
    --> W : Weight fun x => om κ x * stp (N + 1) X 0 (fun i => q i - 2 * τ + θ i) x
    rw [J_def W, CF_def, ← integral_const_mul]
    --> ⊢ ∫ (x : ℝ), … * (r.f x * r.f x) ≤ ∫ (a : ℝ), ↑m ^ 2 / 2 * (om κ a * (dv r a * dv r a))
    refine integral_mono (S.intw W _ _) ((dv_i ..).const_mul _) fun x => ?_
    --> x : ℝ  ⊢ … ≤ ↑m ^ 2 / 2 * (om κ x * (dv r x * dv r x))
    have := om_nn κ x; have := mul_self_nonneg (dv r x)
    --> this✝ : 0 ≤ om κ x;  this : 0 ≤ dv r x * dv r x
    rcases cell x with d | ⟨i, hi, a, b, d⟩ <;> simp only [d, hq]
    --> d : ∀ (c : ℝ) (w : ℕ → ℝ), stp (N + 1) X c w x = c
    --> ⊢ om κ x * 0 * (r.f x * r.f x) ≤ ↑m ^ 2 / 2 * (om κ x * (dv r x * dv r x))
    · simp only [mul_zero, zero_mul]; /-> ⊢ 0 ≤ ↑m ^ 2 / 2 * (om κ x * (dv r x * dv r x)) -/ positivity
    --> i : ℕ;  hi : i < N + 1;  a : X i ≤ x;  b : x ≤ X (i + 1)
    --> d : ∀ (c : ℝ) (w : ℕ → ℝ), stp (N + 1) X c w x = w i
    --> ⊢ om κ x * ((if m = 0 then 0 else ↑m ^ 2 / (2 * X (i + 1) ^ 2)) + 2 * τ - θ i - 2 * τ + θ i) * (r.f x * r.f x) ≤ …
    by_cases k : m = 0
    --> k : m = 0
    · simp [k]
    --> k : ¬m = 0
    have x0 : 0 ≤ x := ((hD i hi).resolve_left (by simp [hm k])).2.trans a
    rcases x0.eq_or_lt with rfl | x0
    --> this✝ : 0 ≤ om κ 0;  this : 0 ≤ dv r 0 * dv r 0;  a : X i ≤ 0;  b : 0 ≤ X (i + 1)
    --> d : ∀ (c : ℝ) (w : ℕ → ℝ), stp (N + 1) X c w 0 = w i;  x0 : 0 ≤ 0
    --> ⊢ om κ 0 * … * (r.f 0 * r.f 0) ≤ ↑m ^ 2 / 2 * (om κ 0 * (dv r 0 * dv r 0))
    · simp [om, hm k]
    --> x0 : 0 < x
    calc _ = om κ x * m ^ 2 * r.f x ^ 2 / (2 * X (i + 1) ^ 2) := by rw [if_neg k]; /-> ⊢ om κ x * (↑m ^ 2 / (2 * X (i + 1) ^ 2) + 2 * τ - θ i - 2 * τ + θ i) * (r.f x * r.f x) = … -/ ring
      _ ≤ om κ x * m ^ 2 * r.f x ^ 2 / (2 * x ^ 2) := by gcongr
      _ = _ := by rw [dv_z (r0 k)]; /-> ⊢ om κ x * ↑m ^ 2 * r.f x ^ 2 / (2 * x ^ 2) = ↑m ^ 2 / 2 * (om κ x * (r.f x / x * (r.f x / x))) -/ ring
  have F (n) (hn : n ≤ N) (p : ℝ) : 2 * ∑ i ∈ range n, (X (i + 1) ^ κ) ^ 2 / (C0 κ (X i) (X (i + 1)) + C0 κ (X (i + 1)) (X (i + 1 + 1))) * (v (i + 1) - v i) ^ 2
      + (X (n + 1) ^ κ) ^ 2 * (2 * p * (r.f (X (n + 1)) - v n) - C0 κ (X n) (X (n + 1)) * p ^ 2 / 2) ≤
      ∑ i ∈ range (n + 1), C1 κ (X i) (X (i + 1)) (mul (D1 r) (D1 r)) := by
    have B (i) (hi : i < N + 1) := cell_b (hD i hi) (hX i hi) r (hv i hi)
    --> B : ∀ i < N + 1, ∀ (p q : ℝ), (X i ^ κ) ^ 2 * (2 * p * (v i - r.f (X i)) - C0 κ (X i) (X (i + 1)) * p ^ 2 / 2) + (X (i + 1) ^ κ) ^ 2 * (2 * q * (r.f (X (i + 1)) - v i) - C0 κ (X i) (X (i + 1)) * q ^ 2 / 2) ≤ (C1 κ (X i) (X (i + 1))) ((mul (D1 r)) (D1 r))
    induction n generalizing p with
    --> hn : 0 ≤ N
    --> ⊢ 2 * ∑ i ∈ range 0, … + (X (0 + 1) ^ κ) ^ 2 * (2 * p * (r.f (X (0 + 1)) - v 0) - C0 κ (X 0) (X (0 + 1)) * p ^ 2 / 2) ≤ ∑ i ∈ range (0 + 1), …
    | zero => simpa using B 0 (by omega) 0 p
    | succ n ih =>
      --> ih : n ≤ N → ∀ (p : ℝ), 2 * ∑ i ∈ range n, (X (i + 1) ^ κ) ^ 2 / (C0 κ (X i) (X (i + 1)) + C0 κ (X (i + 1)) (X (i + 1 + 1))) * (v (i + 1) - v i) ^ 2 + (X (n + 1) ^ κ) ^ 2 * (2 * p * (r.f (X (n + 1)) - v n) - C0 κ (X n) (X (n + 1)) * p ^ 2 / 2) ≤ ∑ i ∈ range (n + 1), (C1 κ (X i) (X (i + 1))) ((mul (D1 r)) (D1 r))
      --> hn : n + 1 ≤ N
      --> ⊢ 2 * ∑ i ∈ range (n + 1), … + (X (n + 1 + 1) ^ κ) ^ 2 * (2 * p * (r.f (X (n + 1 + 1)) - v (n + 1)) - C0 κ (X (n + 1)) (X (n + 1 + 1)) * p ^ 2 / 2) ≤ ∑ i ∈ range (n + 1 + 1), …
      have μ := add_pos (C0_pos (hD n (by omega)) (hX n (by omega))) (C0_pos (hD (n + 1) (by omega)) (hX _ (by omega)))
      --> μ : 0 < C0 κ (X n) (X (n + 1)) + C0 κ (X (n + 1)) (X (n + 1 + 1))
      obtain ⟨s, hs⟩ : ∃ s, v (n + 1) - v n = s * _ := ⟨_, (div_mul_cancel₀ _ μ.ne').symm⟩
      --> s : ℝ;  hs : v (n + 1) - v n = s * (C0 κ (X n) (X (n + 1)) + C0 κ (X (n + 1)) (X (n + 1 + 1)))
      have a := ih (by omega) (2 * s); have b := B (n + 1) (by omega) (2 * s) p
      --> a : 2 * ∑ i ∈ range n, (X (i + 1) ^ κ) ^ 2 / (C0 κ (X i) (X (i + 1)) + C0 κ (X (i + 1)) (X (i + 1 + 1))) * (v (i + 1) - v i) ^ 2 + (X (n + 1) ^ κ) ^ 2 * (2 * (2 * s) * (r.f (X (n + 1)) - v n) - C0 κ (X n) (X (n + 1)) * (2 * s) ^ 2 / 2) ≤ ∑ i ∈ range (n + 1), (C1 κ (X i) (X (i + 1))) ((mul (D1 r)) (D1 r))
      --> b : (X (n + 1) ^ κ) ^ 2 * (2 * (2 * s) * (v (n + 1) - r.f (X (n + 1))) - C0 κ (X (n + 1)) (X (n + 1 + 1)) * (2 * s) ^ 2 / 2) + (X (n + 1 + 1) ^ κ) ^ 2 * (2 * p * (r.f (X (n + 1 + 1)) - v (n + 1)) - C0 κ (X (n + 1)) (X (n + 1 + 1)) * p ^ 2 / 2) ≤ (C1 κ (X (n + 1)) (X (n + 1 + 1))) ((mul (D1 r)) (D1 r))
      rw [sum_range_succ _ (n + 1), sum_range_succ _ n, hs, show ∀ A M : ℝ, A / M * (s * M) ^ 2 = A * s ^ 2 * M from
        fun A M => by by_cases M = 0 <;> [simp [*]; field_simp]]
      --> ⊢ 2 * (∑ x ∈ range n, (X (x + 1) ^ κ) ^ 2 / (C0 κ (X x) (X (x + 1)) + C0 κ (X (x + 1)) (X (x + 1 + 1))) * (v (x + 1) - v x) ^ 2 + (X (n + 1) ^ κ) ^ 2 * s ^ 2 * (C0 κ (X n) (X (n + 1)) + C0 κ (X (n + 1)) (X (n + 1 + 1)))) + … ≤ ∑ x ∈ range (n + 1), (C1 κ (X x) (X (x + 1))) ((mul (D1 r)) (D1 r)) + (C1 κ (X (n + 1)) (X (n + 1 + 1))) ((mul (D1 r)) (D1 r))
      linear_combination a + b - 4 * s * (X (n + 1) ^ κ) ^ 2 * hs
  have F := mul_le_mul_of_nonneg_left (F N le_rfl 0) (sub_nonneg.2 e1)
  --> F : (1 - ε) * (2 * ∑ i ∈ range N, … + (X (N + 1) ^ κ) ^ 2 * (2 * 0 * (r.f (X (N + 1)) - v N) - C0 κ (X N) (X (N + 1)) * 0 ^ 2 / 2)) ≤ (1 - ε) * ∑ i ∈ range (N + 1), …
  have L (i) (hi : i < N + 1) : q i * C0 κ (X i) (X (i + 1)) * v i ^ 2 + 2 * (v i * C1 κ (X i) (X (i + 1)) G)
      - (1 / w i - 1 / τ) * C1 κ (X i) (X (i + 1)) (mul G G) + C1 κ (X i) (X (i + 1)) G ^ 2 / (C0 κ (X i) (X (i + 1)) * w i)
      + (θ i - τ) * C1 κ (X i) (X (i + 1)) (mul r r) + (0 - 1 / τ) * C1 κ (X i) (X (i + 1)) (mul (τ • r + G) (τ • r + G)) ≤
      ε / 2 * C1 κ (X i) (X (i + 1)) (mul (D1 r) (D1 r)) + (q i - 2 * τ + θ i - 0) * C1 κ (X i) (X (i + 1)) (mul r r) := by
    have h := sub_pos.2 (hX i hi)
    --> h : 0 < X (i + 1) - X i
    have a := mul_le_mul_of_nonneg_left (cell_a (hD i hi) (hX i hi) r (hv i hi)) (show 0 ≤ ε / (X (i + 1) - X i) ^ 2 by positivity)
    --> a : ε / (X (i + 1) - X i) ^ 2 * ((C1 κ (X i) (X (i + 1))) ((mul r) r) - C0 κ (X i) (X (i + 1)) * v i ^ 2) ≤ ε / (X (i + 1) - X i) ^ 2 * ((X (i + 1) - X i) ^ 2 / 2 * (C1 κ (X i) (X (i + 1))) ((mul (D1 r)) (D1 r)))
    rw [← mul_assoc, show ε / (X (i + 1) - X i) ^ 2 * ((X (i + 1) - X i) ^ 2 / 2) = ε / 2 by field_simp, eq_sub_of_add_eq' (hw i).symm] at a
    --> a : (w i - q i) * … ≤ ε / 2 * …
    have c := cell_c (hD i hi) (hX i hi) r G (hv i hi) (w0 i hi)
    --> c : 2 * v i * (C1 κ (X i) (X (i + 1))) G ≤ 2 * (C1 κ (X i) (X (i + 1))) ((mul G) r) + w i * ((C1 κ (X i) (X (i + 1))) ((mul r) r) - C0 κ (X i) (X (i + 1)) * v i ^ 2) + ((C1 κ (X i) (X (i + 1))) ((mul G) G) - (C1 κ (X i) (X (i + 1))) G ^ 2 / C0 κ (X i) (X (i + 1))) / w i
    bsimp; rw [mul_symm r G]
    --> ⊢ … + (0 - 1 / τ) * (τ * (τ * … + (C1 κ (X i) (X (i + 1))) ((mul G) r)) + (τ * (C1 κ (X i) (X (i + 1))) ((mul G) r) + (C1 κ (X i) (X (i + 1))) ((mul G) G))) ≤ ε / 2 * (C1 κ (X i) (X (i + 1))) ((mul (D1 r)) (D1 r)) + (q i - 2 * τ + θ i - 0) * (C1 κ (X i) (X (i + 1))) ((mul r) r)
    linear_combination a + c - (τ * C1 κ (X i) (X (i + 1)) (mul r r) + 2 * C1 κ (X i) (X (i + 1)) (mul G r)) * mul_inv_cancel₀ hτ.ne'
  have L := sle L
  --> L : ∑ i ∈ range (N + 1), (… + …) ≤ ∑ i ∈ range (N + 1), (… + …)
  simp only [sum_add_distrib, sum_sub_distrib, ← mul_sum] at L
  simp only [stp_int hX] at K O C ⊢
  --> K : 0 * ((I1 κ) (D1 r)) (D1 r) + ∑ i ∈ range (N + 1), (1 - 0) * (C1 κ (X i) (X (i + 1))) ((mul (D1 r)) (D1 r)) ≤ ((I1 κ) (D1 r)) (D1 r)
  --> O : 0 ≤ 1 / τ * ((I1 κ) (τ • r + G)) (τ • r + G) + ∑ i ∈ range (N + 1), (0 - 1 / τ) * (C1 κ (X i) (X (i + 1))) ((mul (τ • r + G)) (τ • r + G))
  --> C : 0 * ((I1 κ) r) r + ∑ i ∈ range (N + 1), (q i - 2 * τ + θ i - 0) * (C1 κ (X i) (X (i + 1))) ((mul r) r) ≤ ↑m ^ 2 / 2 * ((CF κ) r) r
  --> ⊢ … - (1 / τ * ((I1 κ) G) G + ∑ i ∈ range (N + 1), (1 / w i - 1 / τ) * (C1 κ (X i) (X (i + 1))) ((mul G) G) - …) + (τ * ((I1 κ) r) r + ∑ i ∈ range (N + 1), (θ i - τ) * (C1 κ (X i) (X (i + 1))) ((mul r) r)) ≤ …
  rw [← mul_sum] at O
  --> O : 0 ≤ … + (0 - 1 / τ) * ∑ i ∈ range (N + 1), …
  have : 1 / τ * I1 κ (τ • r + G) (τ • r + G) = τ * I1 κ r r + 1 / τ * I1 κ G G := by
    bsimp; rw [(I1_pos κ).symm r G, o]; field_simp; /-> ⊢ τ * (τ * ((I1 κ) r) r + 0) + (τ * 0 + ((I1 κ) G) G) = τ ^ 2 * ((I1 κ) r) r + ((I1 κ) G) G -/ ring
  simp only [sub_zero, one_mul] at K
  --> K : 0 * ((I1 κ) (D1 r)) (D1 r) + ∑ x ∈ range (N + 1), (C1 κ (X x) (X (x + 1))) ((mul (D1 r)) (D1 r)) ≤ ((I1 κ) (D1 r)) (D1 r)
  rw [T1_def]; /-> ⊢ … ≤ (((I1 κ) (D1 r)) (D1 r) + ↑m ^ 2 * ((CF κ) r) r) / 2 + 2 * τ * ((I1 κ) r) r -/ linarith

def prj (κ n : ℕ) (g : ℕ → S ℝ) (u : S ℝ) : S ℝ := u - ∑ a ∈ range n, I1 κ (g a) u • g a
theorem prj_orth {κ n g} (h : Ortho (I1 κ) (range n) g) (u) {a} (ha : a < n) : I1 κ (g a) (prj κ n g u) = 0 := by
  rw [prj, map_sub, h.coef _ (mem_range.2 ha), sub_self]
theorem prj_orth' {κ n g} (h : Ortho (I1 κ) (range n) g) (u) (c : ℕ → ℝ) : I1 κ (∑ a ∈ range n, c a • g a) (prj κ n g u) = 0 := by
  rw [bil_l]; /-> ⊢ ∑ i ∈ range n, c i * ((I1 κ) (g i)) (prj κ n g u) = 0 -/ exact sum_eq_zero fun a ha => by rw [prj_orth h u (mem_range.1 ha), mul_zero]

/-- What the tensor product needs from each factor. -/
structure Fac (κ m n : ℕ) (g : ℕ → S ℝ) (Θ : ℝ → ℝ) (A : ℕ → ℕ → ℝ) (l τ : ℝ) : Prop where
  orth : Ortho (I1 κ) (range n) g
  slow : Slow Θ
  pos : ∀ x, 0 < Θ x
  main : ∀ u : S ℝ, (m ≠ 0 → u.f 0 = 0) → quad n A (fun a => I1 κ (g a) u) +
    (1 - l) * J (fun x => om κ x * Θ x) (prj κ n g u) (prj κ n g u) ≤ T1 κ m u u + τ * I1 κ (prj κ n g u) (prj κ n g u)

theorem amgm {w Θ t : ℝ} (hΘ : 0 < Θ) (h : 1 ≤ w * Θ) (ht : 0 < t) (x y : ℝ) : 2 * (x * y) ≤ w / t * (x * x) + t * Θ * (y * y) := by
  refine le_of_mul_le_mul_left ?_ (mul_pos ht hΘ)
  --> ⊢ t * Θ * (2 * (x * y)) ≤ t * Θ * (w / t * (x * x) + t * Θ * (y * y))
  have : t * Θ * (w / t * (x * x)) = w * Θ * (x * x) := by field_simp
  nlinarith [sq_nonneg (x - t * Θ * y), mul_le_mul_of_nonneg_right h (mul_self_nonneg x)]

theorem fac_of {κ m n : ℕ} {g L : ℕ → S ℝ} {Θ w : ℝ → ℝ} {A Y : ℕ → ℕ → ℝ} {l τ : ℝ} (o : Ortho (I1 κ) (range n) g) (s : Slow Θ) (sw : Slow w)
    (p : ∀ x, 0 < Θ x ∧ 1 ≤ w x * Θ x) (hl : 0 < l) (g0 : m ≠ 0 → ∀ a < n, (g a).f 0 = 0)
    (hL : ∀ a < n, ∀ u : S ℝ, (m ≠ 0 → u.f 0 = 0) → T1 κ m (g a) u = I1 κ (L a) u)
    (P : ∀ r : S ℝ, (m ≠ 0 → r.f 0 = 0) → (∀ a < n, I1 κ (g a) r = 0) → J (fun x => om κ x * Θ x) r r ≤ T1 κ m r r + τ * I1 κ r r)
    (hA : ∀ a < n, ∀ b < n, A a b = I1 κ (L a) (g b) - 1 / l * J (fun x => om κ x * w x) (L a - ∑ c ∈ range n, Y a c • g c) (L b - ∑ c ∈ range n, Y b c • g c)) :
    Fac κ m n g Θ A l τ := by
  refine ⟨o, s, fun x => (p x).1, fun u hu => ?_⟩
  --> u : S ℝ;  hu : m ≠ 0 → u.f 0 = 0
  --> ⊢ (quad n A fun a => ((I1 κ) (g a)) u) + (1 - l) * ((J fun x => om κ x * Θ x) (prj κ n g u)) (prj κ n g u) ≤ ((T1 κ m) u) u + τ * ((I1 κ) (prj κ n g u)) (prj κ n g u)
  set c := fun a => I1 κ (g a) u
  --> ⊢ quad n A c + … ≤ …
  have p0 (h : m ≠ 0) : (∑ a ∈ range n, c a • g a).f 0 = 0 := by
    rw [S.sum_f]; /-> ⊢ ∑ i ∈ range n, (c i • g i).f 0 = 0 -/ exact sum_eq_zero fun a ha => by simp [g0 h a (mem_range.1 ha)]
  have r0 (h : m ≠ 0) : (prj κ n g u).f 0 = 0 := by rw [prj, S.sub_f, p0 h, hu h, sub_self]
  have P := P _ r0 fun a ha => prj_orth o u ha
  --> P : ((J fun x => om κ x * Θ x) (prj κ n g u)) (prj κ n g u) ≤ ((T1 κ m) (prj κ n g u)) (prj κ n g u) + τ * ((I1 κ) (prj κ n g u)) (prj κ n g u)
  have e : u = ∑ a ∈ range n, c a • g a + prj κ n g u := by simp [prj, c]
  set X := ∑ a ∈ range n, c a • (L a - ∑ c ∈ range n, Y a c • g c) with hX
  have q : quad n A c = T1 κ m (∑ a ∈ range n, c a • g a) (∑ a ∈ range n, c a • g a) - 1 / l * J (fun x => om κ x * w x) X X := by
    rw [bil_sum, hX, bil_sum]; simp only [quad, mul_sum, ← sum_sub_distrib]
    --> ⊢ ∑ i ∈ range n, ∑ j ∈ range n, c i * A i j * c j = ∑ x ∈ range n, ∑ x_1 ∈ range n, (c x * ((T1 κ m) (g x)) (g x_1) * c x_1 - 1 / l * (c x * ((J fun x => om κ x * w x) (L x - ∑ c ∈ range n, Y x c • g c)) (L x_1 - ∑ c ∈ range n, Y x_1 c • g c) * c x_1))
    exact sc fun a ha => sc fun b hb => by rw [hA a ha b hb, hL a ha _ fun h => g0 h b hb]; /-> a : ℕ;  ha : a < n;  b : ℕ;  hb : b < n  ⊢ c a * (((I1 κ) (L a)) (g b) - 1 / l * ((J fun x => om κ x * w x) (L a - ∑ c ∈ range n, Y a c • g c)) (L b - ∑ c ∈ range n, Y b c • g c)) * c b = c a * ((I1 κ) (L a)) (g b) * c b - 1 / l * (c a * ((J fun x => om κ x * w x) (L a - ∑ c ∈ range n, Y a c • g c)) (L b - ∑ c ∈ range n, Y b c • g c) * c b) -/ ring
  have x : T1 κ m (∑ a ∈ range n, c a • g a) (prj κ n g u) = I1 κ X (prj κ n g u) := by
    rw [hX, bil_l, bil_l]; /-> ⊢ ∑ i ∈ range n, c i * ((T1 κ m) (g i)) (prj κ n g u) = ∑ i ∈ range n, c i * ((I1 κ) (L i - ∑ c ∈ range n, Y i c • g c)) (prj κ n g u) -/ exact sc fun a ha => by rw [hL a ha _ r0, LinearMap.map_sub₂, prj_orth' o, sub_zero]
  generalize prj κ n g u = r at *
  --> r : S ℝ;  r0 : m ≠ 0 → r.f 0 = 0
  --> P : ((J fun x => om κ x * Θ x) r) r ≤ ((T1 κ m) r) r + τ * ((I1 κ) r) r
  --> e : u = ∑ a ∈ range n, c a • g a + r;  x : ((T1 κ m) (∑ a ∈ range n, c a • g a)) r = ((I1 κ) X) r
  --> ⊢ quad n A c + (1 - l) * ((J fun x => om κ x * Θ x) r) r ≤ ((T1 κ m) u) u + τ * ((I1 κ) r) r
  have w1 := ((om_slow κ).mul sw).weight; have w2 := ((om_slow κ).mul s).weight
  --> w1 : Weight fun x => om κ x * w x;  w2 : Weight fun x => om κ x * Θ x
  have k := J_le2 ((om_w κ).const_mul (-2)) (w1.const_mul (1 / l)) (w2.const_mul l) (a := X) (b := r) (u := X) (v := r) (.of_forall fun x => by
    --> x : ℝ
    --> ⊢ -2 * om κ x * (X.f x * r.f x) ≤ 1 / l * (om κ x * w x) * (X.f x * X.f x) + l * (om κ x * Θ x) * (r.f x * r.f x)
    linear_combination mul_le_mul_of_nonneg_left (amgm (p x).1 (p x).2 hl (-X.f x) (r.f x)) (om_nn κ x))
  --> k : ((J fun x => -2 * om κ x) X) r ≤ ((J fun x => 1 / l * (om κ x * w x)) X) X + ((J fun x => l * (om κ x * Θ x)) r) r
  rw [J_mul (om_w κ), J_mul w1, J_mul w2, ← I1] at k
  --> k : -2 * ((I1 κ) X) r ≤ 1 / l * ((J fun x => om κ x * w x) X) X + l * ((J fun x => om κ x * Θ x) r) r
  have t := congrArg (fun u => T1 κ m u u) e
  --> t : ((T1 κ m) u) u = ((T1 κ m) (∑ a ∈ range n, c a • g a + r)) (∑ a ∈ range n, c a • g a + r)
  simp only [map_add, LinearMap.add_apply, T1_symm κ m r (∑ a ∈ _, _)] at t
  --> t : ((T1 κ m) u) u = ((T1 κ m) (∑ a ∈ range n, c a • g a)) (∑ a ∈ range n, c a • g a) + ((T1 κ m) (∑ a ∈ range n, c a • g a)) r + (((T1 κ m) (∑ a ∈ range n, c a • g a)) r + ((T1 κ m) r) r)
  linarith
end HF
end
end

-- Module Ang
section
noncomputable section
namespace HF
open QM Finset Numerics Real Filter Topology

section par
variable {E : Type} [NormedAddCommGroup E] [NormedSpace ℝ E] [FiniteDimensional ℝ E] {F : E × ℝ → ℝ} {k : ℝ → ℝ}
theorem par_cont (hF : Continuous F) (hk : Continuous k) (a b : ℝ) : Continuous fun x => ∫ t in a..b, k t * F (x, t) :=
  intervalIntegral.continuous_parametric_intervalIntegral_of_continuous' (f := fun x t => k t * F (x, t)) (by fun_prop) a b
theorem par_der (hF : ContDiff ℝ (⊤ : ℕ∞) F) (hk : Continuous k) (a b : ℝ) (x : E) :
    DifferentiableAt ℝ (fun x => ∫ t in a..b, k t * F (x, t)) x ∧
      ∀ v, pd v (fun x => ∫ t in a..b, k t * F (x, t)) x = ∫ t in a..b, k t * pd (v, 0) F (x, t) := by
  have c := hF.continuous
  --> c : Continuous[PseudoMetricSpace.toUniformSpace.toTopologicalSpace, _] F
  have c' := hF.continuous_fderiv (by simp)
  --> c' : Continuous[PseudoMetricSpace.toUniformSpace.toTopologicalSpace, _] (fderiv ℝ F)
  let G (p : E × ℝ) : E →L[ℝ] ℝ := k p.2 • (fderiv ℝ F p).comp (.inl ℝ E ℝ)
  have cG : Continuous G := by fun_prop
  obtain ⟨C, hC⟩ := ((isCompact_closedBall x 1).prod (isCompact_uIcc (a := a) (b := b))).exists_bound_of_continuousOn cG.continuousOn
  --> C : ℝ;  hC : ∀ x_1 ∈ Metric.closedBall x 1 ×ˢ Set.uIcc a b, ‖G x_1‖ ≤ C
  have := intervalIntegral.hasFDerivAt_integral_of_dominated_of_fderiv_le (μ := volume) (a := a) (b := b)
    (F := fun x t => k t * F (x, t)) (F' := fun x t => G (x, t)) (bound := fun _ => C) (Metric.closedBall_mem_nhds x one_pos)
    (.of_forall fun x => Continuous.aestronglyMeasurable (by fun_prop)) (Continuous.intervalIntegrable (by fun_prop) _ _)
    (Continuous.aestronglyMeasurable (by fun_prop)) (.of_forall fun t ht y hy => hC (y, t) ⟨hy, Set.uIoc_subset_uIcc ht⟩)
    intervalIntegrable_const (.of_forall fun t _ y _ =>
      (((hF.differentiable (by simp)) (y, t)).hasFDerivAt.comp y (hasFDerivAt_prodMk_left y t)).const_mul (k t))
  --> this : HasFDerivAt (fun x => ∫ (t : ℝ) in a..b, k t * F (x, t)) (∫ (t : ℝ) in a..b, G (x, t)) x
  refine ⟨this.differentiableAt, fun v => ?_⟩
  --> v : E
  rw [pd_of_hasFDerivAt this, ContinuousLinearMap.intervalIntegral_apply (Continuous.intervalIntegrable (by fun_prop) _ _)]; /-> ⊢ ∫ (x_1 : ℝ) in a..b, (G (x, x_1)) v = ∫ (t : ℝ) in a..b, k t * pd (v, 0) F (x, t) -/ rfl
theorem par_smooth (hF : ContDiff ℝ (⊤ : ℕ∞) F) (hk : Continuous k) (a b : ℝ) :
    ContDiff ℝ (⊤ : ℕ∞) fun x => ∫ t in a..b, k t * F (x, t) := contDiff_infty.2 fun n => by
  --> ⊢ ContDiff ℝ ↑n fun x => ∫ (t : ℝ) in a..b, k t * F (x, t)
  induction n generalizing F with
  --> ⊢ ContDiff ℝ ↑0 fun x => ∫ (t : ℝ) in a..b, k t * F (x, t)
  | zero => exact contDiff_zero.2 (par_cont hF.continuous hk a b)
  | succ n ih =>
    --> ih : ∀ {F : E × ℝ → ℝ}, ContDiff ℝ (↑⊤) F → ContDiff ℝ ↑n fun x => ∫ (t : ℝ) in a..b, k t * F (x, t)
    --> ⊢ ContDiff ℝ ↑(n + 1) fun x => ∫ (t : ℝ) in a..b, k t * F (x, t)
    push_cast
    --> ⊢ ContDiff ℝ (↑n + 1) fun x => ∫ (t : ℝ) in a..b, k t * F (x, t)
    refine contDiff_succ_iff_fderiv_apply.2 ⟨fun x => (par_der hF hk a b x).1, by simp, fun v => ?_⟩
    --> v : E  ⊢ ContDiff ℝ ↑n fun x => (fderiv ℝ (fun x => ∫ (t : ℝ) in a..b, k t * F (x, t)) x) v
    have := ih (Calculus.contDiff_pd hF (v, 0))
    --> this : ContDiff ℝ ↑n fun x => ∫ (t : ℝ) in a..b, k t * pd (v, 0) F (x, t)
    rwa [← funext fun x => (par_der hF hk a b x).2 v] at this
theorem test_far {f : E → ℝ} (h : Test f) : ∃ R, ∀ x, R ≤ ‖x‖ → f x = 0 := by
  obtain ⟨R, _, h⟩ := h.2.exists_pos_le_norm; /-> R : ℝ;  left✝ : 0 < R;  h : ∀ (x : E), R ≤ ‖x‖ → f x = 0 -/ exact ⟨R, h⟩
theorem far_test {f : E → ℝ} (h : ContDiff ℝ (⊤ : ℕ∞) f) (R) (z : ∀ x, R ≤ ‖x‖ → f x = 0) : Test f :=
  ⟨h, .intro (isCompact_closedBall 0 R) fun x hx => z x (le_of_lt (by simpa using hx))⟩
end par

/-! Fourier series. -/
def mj (j : ℕ) : ℕ := (j + 1) / 2
def yy (j : ℕ) (θ : ℝ) : ℝ := if j = 0 ∨ j % 2 = 1 then cos (mj j * θ) else sin (mj j * θ)
def nu (m : ℕ) : ℝ := if m = 0 then 2 * π else π
theorem nu_pos (m) : 0 < nu m := by unfold nu; split_ifs <;> positivity
def Y (j : ℕ) (θ : ℝ) : ℝ := (√(nu (mj j)))⁻¹ * yy j θ
theorem yy_Y (j θ) : yy j θ = √(nu (mj j)) * Y j θ := by rw [Y, mul_inv_cancel_left₀ (sqrt_pos.2 (nu_pos _)).ne']
@[fun_prop] theorem yy_cont (j) : Continuous (yy j) := by unfold yy; /-> ⊢ Continuous fun θ => if j = 0 ∨ j % 2 = 1 then cos (↑(mj j) * θ) else sin (↑(mj j) * θ) -/ split_ifs <;> fun_prop
@[fun_prop] theorem Y_cont (j) : Continuous (Y j) := by unfold Y; /-> ⊢ Continuous fun θ => (√(nu (mj j)))⁻¹ * yy j θ -/ fun_prop
theorem mj_odd (m) : mj (2 * m + 1) = m + 1 := by unfold mj; omega
theorem mj_even (m) : mj (2 * m + 2) = m + 1 := by unfold mj; /-> ⊢ (2 * m + 2 + 1) / 2 = m + 1 -/ omega
theorem yy_zero (θ) : yy 0 θ = 1 := by simp [yy, mj]
theorem yy_odd (m θ) : yy (2 * m + 1) θ = cos ((m + 1) * θ) := by simp [yy, mj_odd]
theorem yy_even (m θ) : yy (2 * m + 2) θ = sin ((m + 1) * θ) := by simp [yy, mj_even]
def av (f : ℝ → ℝ) : ℝ := ∫ θ in -π..π, f θ
theorem av_add {f g : ℝ → ℝ} (a : Continuous f) (b : Continuous g) : av (fun x => f x + g x) = av f + av g :=
  intervalIntegral.integral_add (a.intervalIntegrable _ _) (b.intervalIntegrable _ _)
theorem av_mul (c) (f : ℝ → ℝ) : av (fun x => c * f x) = c * av f := intervalIntegral.integral_const_mul _ _
theorem av_sum {ι : Type*} (s : Finset ι) {f : ι → ℝ → ℝ} (a : ∀ i, Continuous (f i)) : av (fun x => ∑ i ∈ s, f i x) = ∑ i ∈ s, av (f i) :=
  intervalIntegral.integral_finsetSum fun i _ => (a i).intervalIntegrable _ _
theorem avc {f g : ℝ → ℝ} (h : ∀ x, f x = g x) : av f = av g := congrArg av (funext h)
theorem av_cos (n : ℤ) : av (fun x => cos (n * x)) = if n = 0 then 2 * π else 0 := by
  split_ifs with h
  --> h : n = 0  ⊢ (av fun x => cos (↑n * x)) = 2 * π
  · simp [av, h]; /-> ⊢ π + π = 2 * π -/ ring
  --> h : ¬n = 0  ⊢ (av fun x => cos (↑n * x)) = 0
  · rw [av, intervalIntegral.integral_comp_mul_left cos (by simpa)]; /-> ⊢ (↑n)⁻¹ • ∫ (x : ℝ) in ↑n * -π..↑n * π, cos x = 0 -/ simp
theorem av_sin (n : ℤ) : av (fun x => sin (n * x)) = 0 := by
  by_cases h : n = 0
  --> h : n = 0
  · simp [av, h]
  --> h : ¬n = 0
  · rw [av, intervalIntegral.integral_comp_mul_left sin (by simpa)]; /-> ⊢ (↑n)⁻¹ • ∫ (x : ℝ) in ↑n * -π..↑n * π, sin x = 0 -/ simp
theorem av_YY (i j) : av (fun x => Y i x * Y j x) = if i = j then 1 else 0 := by
  have k (a b c d : ℝ) {f : ℝ → ℝ} (h : ∀ x, f x = a * cos (mj i * x - mj j * x) + b * cos (mj i * x + mj j * x) +
      c * sin (mj i * x - mj j * x) + d * sin (mj i * x + mj j * x)) :
      av f = a * (if (mj i - mj j : ℤ) = 0 then 2 * π else 0) + b * if (mj i + mj j : ℤ) = 0 then 2 * π else 0 := by
    have s1 := av_sin (mj i - mj j); have s2 := av_sin (mj i + mj j)
    --> s1 : (av fun x => sin (↑(↑(mj i) - ↑(mj j)) * x)) = 0
    --> s2 : (av fun x => sin (↑(↑(mj i) + ↑(mj j)) * x)) = 0
    rw [avc h, ← av_cos, ← av_cos]; push_cast [sub_mul, add_mul] at s1 s2 ⊢
    --> s1 : (av fun x => sin (↑(mj i) * x - ↑(mj j) * x)) = 0
    --> s2 : (av fun x => sin (↑(mj i) * x + ↑(mj j) * x)) = 0
    --> ⊢ (av fun x => a * cos (↑(mj i) * x - ↑(mj j) * x) + b * cos (↑(mj i) * x + ↑(mj j) * x) + c * sin (↑(mj i) * x - ↑(mj j) * x) + d * sin (↑(mj i) * x + ↑(mj j) * x)) = (a * av fun x => cos (↑(mj i) * x - ↑(mj j) * x)) + b * av fun x => cos (↑(mj i) * x + ↑(mj j) * x)
    simp (disch := fun_prop) only [av_add, av_mul, s1, s2]; /-> ⊢ (… + …) + c * 0 + d * 0 = (a * av fun x => cos (↑(mj i) * x - ↑(mj j) * x)) + b * av fun x => cos (↑(mj i) * x + ↑(mj j) * x) -/ ring
  have : av (fun x => yy i x * yy j x) = if i = j then nu (mj i) else 0 := by
    have e1 : mj i = (i + 1) / 2 := rfl
    have e2 : mj j = (j + 1) / 2 := rfl
    by_cases a : i = 0 ∨ i % 2 = 1 <;> by_cases b : j = 0 ∨ j % 2 = 1 <;> simp only [yy, a, b, if_true, if_false, nu]
    on_goal 4 => rw [k (1 / 2) (-1 / 2) 0 0 fun x => by rw [cos_sub, cos_add]; /-> a : ¬(i = 0 ∨ i % 2 = 1);  b : ¬(j = 0 ∨ j % 2 = 1);  x : ℝ  ⊢ sin (↑(mj i) * x) * sin (↑(mj j) * x) = 1 / 2 * (cos (↑(mj i) * x) * cos (↑(mj j) * x) + sin (↑(mj i) * x) * sin (↑(mj j) * x)) + -1 / 2 * (cos (↑(mj i) * x) * cos (↑(mj j) * x) - sin (↑(mj i) * x) * sin (↑(mj j) * x)) + 0 * sin (↑(mj i) * x - ↑(mj j) * x) + 0 * sin (↑(mj i) * x + ↑(mj j) * x) -/ ring]
    on_goal 3 => rw [k 0 0 (1 / 2) (1 / 2) fun x => by rw [sin_sub, sin_add]; /-> a : ¬(i = 0 ∨ i % 2 = 1);  b : j = 0 ∨ j % 2 = 1;  x : ℝ  ⊢ sin (↑(mj i) * x) * cos (↑(mj j) * x) = 0 * cos (↑(mj i) * x - ↑(mj j) * x) + 0 * cos (↑(mj i) * x + ↑(mj j) * x) + 1 / 2 * (sin (↑(mj i) * x) * cos (↑(mj j) * x) - cos (↑(mj i) * x) * sin (↑(mj j) * x)) + 1 / 2 * (sin (↑(mj i) * x) * cos (↑(mj j) * x) + cos (↑(mj i) * x) * sin (↑(mj j) * x)) -/ ring]
    on_goal 2 => rw [k 0 0 (-1 / 2) (1 / 2) fun x => by rw [sin_sub, sin_add]; /-> a : i = 0 ∨ i % 2 = 1;  b : ¬(j = 0 ∨ j % 2 = 1);  x : ℝ  ⊢ cos (↑(mj i) * x) * sin (↑(mj j) * x) = 0 * cos (↑(mj i) * x - ↑(mj j) * x) + 0 * cos (↑(mj i) * x + ↑(mj j) * x) + -1 / 2 * (sin (↑(mj i) * x) * cos (↑(mj j) * x) - cos (↑(mj i) * x) * sin (↑(mj j) * x)) + 1 / 2 * (sin (↑(mj i) * x) * cos (↑(mj j) * x) + cos (↑(mj i) * x) * sin (↑(mj j) * x)) -/ ring]
    --> a : i = 0 ∨ i % 2 = 1;  b : j = 0 ∨ j % 2 = 1
    --> ⊢ (av fun x => cos (↑(mj i) * x) * cos (↑(mj j) * x)) = if i = j then if mj i = 0 then 2 * π else π else 0
    on_goal 1 => rw [k (1 / 2) (1 / 2) 0 0 fun x => by rw [cos_sub, cos_add]; /-> x : ℝ  ⊢ … = 1 / 2 * (cos (↑(mj i) * x) * cos (↑(mj j) * x) + sin (↑(mj i) * x) * sin (↑(mj j) * x)) + 1 / 2 * (cos (↑(mj i) * x) * cos (↑(mj j) * x) - sin (↑(mj i) * x) * sin (↑(mj j) * x)) + 0 * sin (↑(mj i) * x - ↑(mj j) * x) + 0 * sin (↑(mj i) * x + ↑(mj j) * x) -/ ring]
    --> ⊢ ((1 / 2 * if ↑(mj i) - ↑(mj j) = 0 then 2 * π else 0) + 1 / 2 * if ↑(mj i) + ↑(mj j) = 0 then 2 * π else 0) = …
    all_goals split_ifs <;> first | omega | ring
  rw [avc (g := fun x => (√(nu (mj i)))⁻¹ * (√(nu (mj j)))⁻¹ * (yy i x * yy j x)) fun x => by unfold Y; ring, av_mul, this]
  --> ⊢ ((√(nu (mj i)))⁻¹ * (√(nu (mj j)))⁻¹ * if i = j then nu (mj i) else 0) = if i = j then 1 else 0
  split_ifs with h
  --> h : i = j  ⊢ (√(nu (mj i)))⁻¹ * (√(nu (mj j)))⁻¹ * nu (mj i) = 1
  · rw [← h, ← mul_inv, mul_self_sqrt (nu_pos _).le, inv_mul_cancel₀ (nu_pos _).ne']
  --> h : ¬i = j  ⊢ (√(nu (mj i)))⁻¹ * (√(nu (mj j)))⁻¹ * 0 = 0
  · simp
def fc (j : ℕ) (g : ℝ → ℝ) : ℝ := av fun θ => Y j θ * g θ
theorem fc_bessel {g : ℝ → ℝ} (hg : Continuous g) (n) : ∑ j ∈ range n, fc j g ^ 2 ≤ av fun x => g x * g x := by
  let B : Bil C(ℝ, ℝ) := LinearMap.mk₂ ℝ (fun u v => av fun x => u x * v x)
    (fun a b c => by rw [← av_add (by fun_prop) (by fun_prop)]; /-> a b c : C(ℝ, ℝ)  ⊢ (av fun x => (a + b) x * c x) = av fun x => a x * c x + b x * c x -/ exact avc fun x => by simp; /-> x : ℝ  ⊢ (a x + b x) * c x = a x * c x + b x * c x -/ ring)
    (fun a b c => by rw [smul_eq_mul, ← av_mul]; /-> a : ℝ;  b c : C(ℝ, ℝ)  ⊢ (av fun x => (a • b) x * c x) = av fun x => a * (b x * c x) -/ exact avc fun x => by simp; /-> x : ℝ  ⊢ a * b x * c x = a * (b x * c x) -/ ring)
    (fun a b c => by rw [← av_add (by fun_prop) (by fun_prop)]; /-> a b c : C(ℝ, ℝ)  ⊢ (av fun x => a x * (b + c) x) = av fun x => a x * b x + a x * c x -/ exact avc fun x => by simp; /-> x : ℝ  ⊢ a x * (b x + c x) = a x * b x + a x * c x -/ ring)
    (fun a b c => by rw [smul_eq_mul, ← av_mul]; /-> a : ℝ;  b c : C(ℝ, ℝ)  ⊢ (av fun x => b x * (a • c) x) = av fun x => a * (b x * c x) -/ exact avc fun x => by simp; /-> x : ℝ  ⊢ b x * (a * c x) = a * (b x * c x) -/ ring)
  exact Ortho.bessel (B := B) (e := fun j => ⟨Y j, Y_cont j⟩) (fun i _ j _ => av_YY i j)
    ⟨fun u v => avc fun x => mul_comm _ _, fun u => intervalIntegral.integral_nonneg (by linarith [pi_pos]) fun _ _ => mul_self_nonneg _⟩ ⟨g, hg⟩
theorem fc_sq (j g) : nu (mj j) * fc j g ^ 2 = av (fun θ => yy j θ * g θ) ^ 2 := by
  simp only [yy_Y, mul_assoc, av_mul, mul_pow, sq_sqrt (nu_pos _).le, fc]
def pow2 (t : ℝ) (g : ℝ → ℝ) : ℝ := av (fun θ => cos (t * θ) * g θ) ^ 2 + av (fun θ => sin (t * θ) * g θ) ^ 2
theorem fc_pair (m g) : fc (2 * m + 1) g ^ 2 + fc (2 * m + 2) g ^ 2 = pow2 (m + 1) g / π := by
  simp only [pow2, ← yy_odd, ← yy_even, ← fc_sq, mj_odd, mj_even, nu]; simp; /-> ⊢ fc (2 * m + 1) g ^ 2 + fc (2 * m + 2) g ^ 2 = (π * fc (2 * m + 1) g ^ 2 + π * fc (2 * m + 2) g ^ 2) / π -/ field_simp
theorem sum_pairs (f : ℕ → ℝ) (n) : ∑ j ∈ range (2 * n + 1), f j = f 0 + ∑ m ∈ range n, (f (2 * m + 1) + f (2 * m + 2)) := by
  induction n with
  | zero => simp
  | succ n ih => rw [show 2 * (n + 1) + 1 = 2 * n + 1 + 1 + 1 by ring, sum_range_succ, sum_range_succ, ih, sum_range_succ]; ring
theorem parseval {g : ℝ → ℝ} (hg : Continuous g) :
    HasSum (fun m : ℕ => pow2 (m + 1) g / π) ((av fun x => g x * g x) - fc 0 g ^ 2) := by
  have hab : -π < π := by linarith [pi_pos]
  have cg : Continuous fun x => (g x : ℂ) := by fun_prop
  have H := hasSum_sq_fourierCoeffOn hab ((memLp_two_iff_integrable_sq_norm cg.aestronglyMeasurable).2 (cg.norm.pow 2).integrableOn_Ioc)
  --> H : HasSum (fun i => ‖fourierCoeffOn hab (fun x => ↑(g x)) i‖ ^ 2) ((π - -π)⁻¹ • ∫ (x : ℝ) in -π..π, ‖↑(g x)‖ ^ 2)
  have c (n : ℤ) : ‖fourierCoeffOn hab (fun x => (g x : ℂ)) n‖ ^ 2 = pow2 n g / (2 * π) ^ 2 := by
    have e (x : ℝ) : fourier (-n) (x : AddCircle (π - -π)) • (g x : ℂ) = ((cos (n * x) * g x : ℝ) : ℂ) - ((sin (n * x) * g x : ℝ) : ℂ) * Complex.I := by
      rw [fourier_coe_apply, show 2 * (π : ℂ) * Complex.I * ((-n : ℤ) : ℂ) * x / ((π - -π : ℝ) : ℂ) = -(n * x) * Complex.I by
        push_cast; field_simp; ring, Complex.exp_mul_I]; simp; /-> ⊢ (Complex.cos (↑n * ↑x) + -(Complex.sin (↑n * ↑x) * Complex.I)) * ↑(g x) = Complex.cos (↑n * ↑x) * ↑(g x) - Complex.sin (↑n * ↑x) * ↑(g x) * Complex.I -/ ring
    simp only [fourierCoeffOn_eq_integral, e]
    --> ⊢ ‖(1 / (π - -π)) • ∫ (x : ℝ) in -π..π, ↑(cos (↑n * x) * g x) - ↑(sin (↑n * x) * g x) * Complex.I‖ ^ 2 = pow2 (↑n) g / (2 * π) ^ 2
    rw [intervalIntegral.integral_sub (Continuous.intervalIntegrable (by fun_prop) _ _) (Continuous.intervalIntegrable (by fun_prop) _ _),
      intervalIntegral.integral_mul_const, intervalIntegral.integral_ofReal, intervalIntegral.integral_ofReal, norm_smul, mul_pow,
      Complex.sq_norm, Complex.normSq_apply, norm_eq_abs, sq_abs]
    simp [pow2, av]; /-> ⊢ ((π + π) ^ 2)⁻¹ * (((∫ (x : ℝ) in -π..π, cos (↑n * x) * g x) * ∫ (x : ℝ) in -π..π, cos (↑n * x) * g x) + (∫ (x : ℝ) in -π..π, sin (↑n * x) * g x) * ∫ (x : ℝ) in -π..π, sin (↑n * x) * g x) = ((∫ (x : ℝ) in -π..π, cos (↑n * x) * g x) ^ 2 + (∫ (x : ℝ) in -π..π, sin (↑n * x) * g x) ^ 2) / (2 * π) ^ 2 -/ ring
  have ev (t : ℝ) : pow2 (-t) g = pow2 t g := by simp [pow2, av]
  have := ((hasSum_nat_add_iff' 1).2 H.nat_add_neg).mul_left (2 * π)
  --> this : HasSum (fun i => 2 * π * (‖fourierCoeffOn hab (fun x => ↑(g x)) ↑(i + 1)‖ ^ 2 + ‖fourierCoeffOn hab (fun x => ↑(g x)) (-↑(i + 1))‖ ^ 2)) (2 * π * (((π - -π)⁻¹ • ∫ (x : ℝ) in -π..π, ‖↑(g x)‖ ^ 2) + ‖fourierCoeffOn hab (fun x => ↑(g x)) 0‖ ^ 2 - ∑ i ∈ range 1, (‖fourierCoeffOn hab (fun x => ↑(g x)) ↑i‖ ^ 2 + ‖fourierCoeffOn hab (fun x => ↑(g x)) (-↑i)‖ ^ 2)))
  simp only [c, Int.cast_neg, ev] at this
  --> this : HasSum (fun i => 2 * π * (pow2 (↑↑(i + 1)) g / (2 * π) ^ 2 + pow2 (↑↑(i + 1)) g / (2 * π) ^ 2)) (2 * π * (… + pow2 (↑0) g / (2 * π) ^ 2 - ∑ x ∈ range 1, (pow2 (↑↑x) g / (2 * π) ^ 2 + pow2 (↑↑x) g / (2 * π) ^ 2)))
  have z := fc_sq 0 g
  --> z : nu (mj 0) * fc 0 g ^ 2 = (av fun θ => yy 0 θ * g θ) ^ 2
  have cv {f g : ℕ → ℝ} {a b : ℝ} (h : HasSum f a) (e : g = f) (e' : b = a) : HasSum g b := e ▸ e' ▸ h
  refine cv this ?_ ?_
  --> ⊢ (fun m => pow2 (↑m + 1) g / π) = fun i => 2 * π * (pow2 (↑↑(i + 1)) g / (2 * π) ^ 2 + pow2 (↑↑(i + 1)) g / (2 * π) ^ 2)
  · ext m; push_cast; field_simp; /-> m : ℕ  ⊢ pow2 (↑m + 1) g * 2 = pow2 (↑m + 1) g * (1 + 1) -/ ring
  --> ⊢ (av fun x => g x * g x) - fc 0 g ^ 2 = 2 * π * (((π - -π)⁻¹ • ∫ (x : ℝ) in -π..π, ‖↑(g x)‖ ^ 2) + pow2 (↑0) g / (2 * π) ^ 2 - ∑ x ∈ range 1, (pow2 (↑↑x) g / (2 * π) ^ 2 + pow2 (↑↑x) g / (2 * π) ^ 2))
  · simp [pow2, yy_zero, nu, mj, av, ← sq] at z ⊢; rw [← z]; field_simp; /-> z : 2 * π * fc 0 g ^ 2 = (∫ (θ : ℝ) in -π..π, g θ) ^ 2  ⊢ ((∫ (θ : ℝ) in -π..π, g θ ^ 2) - fc 0 g ^ 2) * (1 + 1) = (∫ (θ : ℝ) in -π..π, g θ ^ 2) * 2 - fc 0 g ^ 2 * (1 + 1) -/ ring
theorem wirtinger {g g' : ℝ → ℝ} (d : ∀ x, HasDerivAt g (g' x) x) (c : Continuous g') (p : g (-π) = g π) (n : ℕ) :
    ∑ j ∈ range (2 * n + 1), (mj j : ℝ) ^ 2 * fc j g ^ 2 +
      (n + 1) ^ 2 * ((av fun x => g x * g x) - ∑ j ∈ range (2 * n + 1), fc j g ^ 2) ≤ av fun x => g' x * g' x := by
  have hg : Continuous g := continuous_iff_continuousAt.2 fun x => (d x).continuousAt
  have k (m : ℕ) : pow2 m g' = m ^ 2 * pow2 m g := by
    have a := intervalIntegral.integral_mul_deriv_eq_deriv_mul (a := -π) (b := π) (fun x _ => ((hasDerivAt_id' x).const_mul (m : ℝ)).cos) (fun x _ => d x)
      (Continuous.intervalIntegrable (by fun_prop) _ _) (c.intervalIntegrable _ _)
    --> a : ∫ (x : ℝ) in -π..π, cos (↑m * x) * g' x = cos (↑m * π) * g π - cos (↑m * -π) * g (-π) - ∫ (x : ℝ) in -π..π, -sin (↑m * x) * (↑m * 1) * g x
    have b := intervalIntegral.integral_mul_deriv_eq_deriv_mul (a := -π) (b := π) (fun x _ => ((hasDerivAt_id' x).const_mul (m : ℝ)).sin) (fun x _ => d x)
      (Continuous.intervalIntegrable (by fun_prop) _ _) (c.intervalIntegrable _ _)
    --> b : ∫ (x : ℝ) in -π..π, sin (↑m * x) * g' x = sin (↑m * π) * g π - sin (↑m * -π) * g (-π) - ∫ (x : ℝ) in -π..π, cos (↑m * x) * (↑m * 1) * g x
    simp only [pow2, av, a, b]
    --> ⊢ (cos (↑m * π) * g π - cos (↑m * -π) * g (-π) - ∫ (x : ℝ) in -π..π, -sin (↑m * x) * (↑m * 1) * g x) ^ 2 + (sin (↑m * π) * g π - sin (↑m * -π) * g (-π) - ∫ (x : ℝ) in -π..π, cos (↑m * x) * (↑m * 1) * g x) ^ 2 = ↑m ^ 2 * ((∫ (θ : ℝ) in -π..π, cos (↑m * θ) * g θ) ^ 2 + (∫ (θ : ℝ) in -π..π, sin (↑m * θ) * g θ) ^ 2)
    simp [p, mul_right_comm _ (m : ℝ) (g _)]; /-> ⊢ ((∫ (x : ℝ) in -π..π, sin (↑m * x) * g x) * ↑m) ^ 2 + ((∫ (x : ℝ) in -π..π, cos (↑m * x) * g x) * ↑m) ^ 2 = … -/ ring
  have nn (t g) : 0 ≤ pow2 t g / π := by unfold pow2; /-> ⊢ 0 ≤ ((av fun θ => cos (t * θ) * g θ) ^ 2 + (av fun θ => sin (t * θ) * g θ) ^ 2) / π -/ positivity
  have := hasSum_le (fun m => ?_) (((hasSum_nat_add_iff' n).2 (parseval hg)).mul_left ((n + 1 : ℝ) ^ 2)) ((hasSum_nat_add_iff' n).2 (parseval c))
  --> this : (↑n + 1) ^ 2 * ((av fun x => g x * g x) - fc 0 g ^ 2 - ∑ i ∈ range n, pow2 (↑i + 1) g / π) ≤ (av fun x => g' x * g' x) - fc 0 g' ^ 2 - ∑ i ∈ range n, pow2 (↑i + 1) g' / π
  · have k' (m : ℕ) := k (m + 1)
    --> k' : ∀ (m : ℕ), pow2 (↑(m + 1)) g' = ↑(m + 1) ^ 2 * pow2 (↑(m + 1)) g
    push_cast at k'
    --> k' : ∀ (m : ℕ), pow2 (↑m + 1) g' = (↑m + 1) ^ 2 * pow2 (↑m + 1) g
    simp only [sum_pairs, mj_odd, mj_even, ← mul_add, fc_pair, show mj 0 = 0 from rfl]
    --> ⊢ ↑0 ^ 2 * fc 0 g ^ 2 + ∑ x ∈ range n, ↑(x + 1) ^ 2 * (pow2 (↑x + 1) g / π) + (↑n + 1) ^ 2 * ((av fun x => g x * g x) - (fc 0 g ^ 2 + ∑ x ∈ range n, pow2 (↑x + 1) g / π)) ≤ av fun x => g' x * g' x
    simp only [k', mul_div_assoc] at this
    --> this : … ≤ … - ∑ x ∈ range n, (↑x + 1) ^ 2 * (pow2 (↑x + 1) g / π)
    push_cast; /-> ⊢ 0 ^ 2 * fc 0 g ^ 2 + ∑ x ∈ range n, (↑x + 1) ^ 2 * (pow2 (↑x + 1) g / π) + … ≤ av fun x => g' x * g' x -/ nlinarith [sq_nonneg (fc 0 g')]
  --> m : ℕ  ⊢ (↑n + 1) ^ 2 * (pow2 (↑(m + n) + 1) g / π) ≤ pow2 (↑(m + n) + 1) g' / π
  · have k' := k (m + n + 1)
    --> k' : pow2 (↑(m + n + 1)) g' = ↑(m + n + 1) ^ 2 * pow2 (↑(m + n + 1)) g
    push_cast at k' ⊢; rw [k', mul_div_assoc]
    --> k' : pow2 (↑m + ↑n + 1) g' = (↑m + ↑n + 1) ^ 2 * pow2 (↑m + ↑n + 1) g
    --> ⊢ (↑n + 1) ^ 2 * (pow2 (↑m + ↑n + 1) g / π) ≤ (↑m + ↑n + 1) ^ 2 * (pow2 (↑m + ↑n + 1) g / π)
    exact mul_le_mul_of_nonneg_right (by gcongr; simp) (nn _ _)

/-! Cylindrical coordinates. -/
abbrev F2 := S (ℝ × ℝ)
def cyl (q : (ℝ × ℝ) × ℝ) : Space := (q.1.1 * cos q.2) • unit 0 + (q.1.1 * sin q.2) • unit 1 + q.1.2 • unit 2
@[simp] theorem cyl0 (q) : cyl q 0 = q.1.1 * cos q.2 := by simp [cyl, unit]
@[simp] theorem cyl1 (q) : cyl q 1 = q.1.1 * sin q.2 := by simp [cyl, unit]
@[simp] theorem cyl2 (q) : cyl q 2 = q.1.2 := by simp [cyl, unit]
theorem cyl_s (q) : cyl q 0 ^ 2 + cyl q 1 ^ 2 = q.1.1 ^ 2 := by simp [mul_pow, ← mul_add]
@[fun_prop] theorem cyl_smooth : ContDiff ℝ (⊤ : ℕ∞) cyl := by unfold cyl; /-> ⊢ ContDiff ℝ ↑⊤ fun q => (q.1.1 * cos q.2) • unit 0 + (q.1.1 * sin q.2) • unit 1 + q.1.2 • unit 2 -/ fun_prop
@[fun_prop] theorem cyl_cont : Continuous cyl := cyl_smooth.continuous

instance haar2 : (volume : Measure (ℝ × ℝ)).IsAddHaarMeasure := Coordinates.haar₂
theorem int_cyl {g : Space → ℝ} (hc : Continuous g) (hg : Integrable g) :
    Integrable (fun p : ℝ × ℝ => om 1 p.1 * av fun θ => g (cyl (p, θ))) ∧ ∫ x, g x = ∫ p : ℝ × ℝ, om 1 p.1 * av fun θ => g (cyl (p, θ)) := by
  have hm := hc.measurable
  --> hm : Measurable g
  have Tr : Transforms g (Set.univ ×ˢ Set.Ioo (-π) π) fun q : (ℝ × ℝ) × ℝ => om 1 q.1.1 * g (cyl q) := by
    refine Coordinates.of_lintegral hm (Continuous.measurable (by fun_prop)) fun σ => ?_
    --> σ : ℝ
    --> ⊢ ∫⁻ (x : Space), ENNReal.ofReal (σ * g x) = ∫⁻ (p : (ℝ × ℝ) × ℝ) in Set.univ ×ˢ Set.Ioo (-π) π, ENNReal.ofReal (σ * (om 1 p.1.1 * g (cyl p)))
    have flat : MeasurePreserving fun p : ℝ × ℝ × ℝ => (!₂[p.2.1, p.2.2, p.1] : Space) := by
      have := (PiLp.volume_preserving_toLp (Fin 3)).comp
        ((volume_preserving_piFinSuccAbove (fun _ : Fin 3 => ℝ) 2).symm.comp
          ((MeasurePreserving.id volume).prod (volume_preserving_finTwoArrow ℝ).symm))
      --> this : MeasurePreserving (WithLp.toLp 2 ∘ ⇑(MeasurableEquiv.piFinSuccAbove (fun x => ℝ) 2).symm ∘ Prod.map id ⇑MeasurableEquiv.finTwoArrow.symm) (volume.prod volume) volume
      refine this.congr (Continuous.measurable (by fun_prop)) (.of_forall fun p => ?_)
      --> p : ℝ × ℝ × ℝ
      --> ⊢ (WithLp.toLp 2 ∘ ⇑(MeasurableEquiv.piFinSuccAbove (fun x => ℝ) 2).symm ∘ Prod.map id ⇑MeasurableEquiv.finTwoArrow.symm) p = (fun p => !₂[p.2.1, p.2.2, p.1]) p
      ext i
      --> i : Fin 3  ⊢ (… p).ofLp i = ((fun p => !₂[p.2.1, p.2.2, p.1]) p).ofLp i
      fin_cases i <;> rfl
    have m : Measurable fun q : (ℝ × ℝ) × ℝ => ENNReal.ofReal (σ * (om 1 q.1.1 * g (cyl q))) :=
      Measurable.ennreal_ofReal (Continuous.measurable (by fun_prop))
    rw [Measure.volume_eq_prod (ℝ × ℝ), setLIntegral_prod _ m.aemeasurable, Measure.restrict_univ, Measure.volume_eq_prod ℝ ℝ,
      lintegral_prod_symm' _ m.lintegral_prod_right', ← flat.lintegral_comp (by fun_prop), Measure.volume_eq_prod,
      lintegral_prod _ (by exact ((hm.comp flat.measurable).const_mul σ).ennreal_ofReal.aemeasurable)]
    --> ⊢ ∫⁻ (x : ℝ) (y : ℝ × ℝ), ENNReal.ofReal (σ * g !₂[(x, y).2.1, (x, y).2.2, (x, y).1]) = ∫⁻ (y : ℝ), ∫⁻ (x : ℝ), ∫⁻ (y_1 : ℝ) in Set.Ioo (-π) π, ENNReal.ofReal (σ * (om 1 ((x, y), y_1).1.1 * g (cyl ((x, y), y_1)))) ∂volume ∂volume ∂volume
    refine lintegral_congr fun z => ?_
    --> z : ℝ
    --> ⊢ ∫⁻ (y : ℝ × ℝ), ENNReal.ofReal (σ * g !₂[(z, y).2.1, (z, y).2.2, (z, y).1]) = ∫⁻ (x : ℝ), ∫⁻ (y : ℝ) in Set.Ioo (-π) π, ENNReal.ofReal (σ * (om 1 ((x, z), y).1.1 * g (cyl ((x, z), y)))) ∂volume ∂volume
    rw [← lintegral_comp_polarCoord_symm]
    --> ⊢ ∫⁻ (p : ℝ × ℝ) in polarCoord.target, ENNReal.ofReal p.1 • ENNReal.ofReal (σ * g !₂[(z, ↑polarCoord.symm p).2.1, (z, ↑polarCoord.symm p).2.2, (z, ↑polarCoord.symm p).1]) = …
    simp only [polarCoord_target, polarCoord_symm_apply, smul_eq_mul]
    --> ⊢ ∫⁻ (p : ℝ × ℝ) in Set.Ioi 0 ×ˢ Set.Ioo (-π) π, ENNReal.ofReal p.1 * ENNReal.ofReal (σ * g !₂[p.1 * cos p.2, p.1 * sin p.2, z]) = ∫⁻ (x : ℝ), ∫⁻ (y : ℝ) in Set.Ioo (-π) π, ENNReal.ofReal (σ * (om 1 x * g (cyl ((x, z), y)))) ∂volume ∂volume
    rw [Coordinates.lintegral_box _ _ (by fun_prop), ← lintegral_indicator measurableSet_Ioi]
    --> ⊢ ∫⁻ (a : ℝ), (Set.Ioi 0).indicator (fun a => ∫⁻ (b : ℝ) in Set.Ioo (-π) π, ENNReal.ofReal (a, b).1 * ENNReal.ofReal (σ * g !₂[(a, b).1 * cos (a, b).2, (a, b).1 * sin (a, b).2, z])) a = …
    refine lintegral_congr fun s => ?_
    --> s : ℝ
    --> ⊢ (Set.Ioi 0).indicator … s = ∫⁻ (y : ℝ) in Set.Ioo (-π) π, ENNReal.ofReal (σ * (om 1 s * g (cyl ((s, z), y)))) ∂volume
    rcases le_or_gt s 0 with h | h
    --> h : s ≤ 0
    · simp [om, h, h.not_gt]
    --> h : 0 < s
    rw [Set.indicator_of_mem (show s ∈ Set.Ioi 0 from h)]
    --> ⊢ ∫⁻ (b : ℝ) in Set.Ioo (-π) π, ENNReal.ofReal (s, b).1 * ENNReal.ofReal (σ * g !₂[(s, b).1 * cos (s, b).2, (s, b).1 * sin (s, b).2, z]) = …
    refine lintegral_congr fun θ => ?_
    --> θ : ℝ
    --> ⊢ ENNReal.ofReal (s, θ).1 * ENNReal.ofReal (σ * g !₂[(s, θ).1 * cos (s, θ).2, (s, θ).1 * sin (s, θ).2, z]) = ENNReal.ofReal (σ * (om 1 s * g (cyl ((s, z), θ))))
    rw [← ENNReal.ofReal_mul h.le, show cyl ((s, z), θ) = !₂[s * cos θ, s * sin θ, z] by ext i; /-> i : Fin 3  ⊢ (cyl ((s, z), θ)).ofLp i = !₂[s * cos θ, s * sin θ, z].ofLp i -/ fin_cases i <;> simp]
    --> ⊢ ENNReal.ofReal (s * …) = ENNReal.ofReal (σ * (om 1 s * g !₂[s * cos θ, s * sin θ, z]))
    simp [om, h.le, mul_left_comm σ, -ENNReal.ofReal_mul]
  have I := Tr.integrable.1 hg
  --> I : IntegrableOn (fun q => om 1 q.1.1 * g (cyl q)) (Set.univ ×ˢ Set.Ioo (-π) π) volume
  have e (p : ℝ × ℝ) : om 1 p.1 * av (fun θ => g (cyl (p, θ))) = ∫ θ in Set.Ioo (-π) π, om 1 p.1 * g (cyl (p, θ)) := by
    rw [integral_const_mul, av, intervalIntegral.integral_of_le (by linarith [pi_pos]), integral_Ioc_eq_integral_Ioo]
  simp only [e]; rw [Tr.integral]
  --> ⊢ Integrable (fun p => ∫ (θ : ℝ) in Set.Ioo (-π) π, om 1 p.1 * g (cyl (p, θ))) volume ∧ ∫ (p : (ℝ × ℝ) × ℝ) in Set.univ ×ˢ Set.Ioo (-π) π, om 1 p.1.1 * g (cyl p) = ∫ (p : ℝ × ℝ), ∫ (θ : ℝ) in Set.Ioo (-π) π, om 1 p.1 * g (cyl (p, θ))
  rw [IntegrableOn] at I
  --> I : Integrable (fun q => om 1 q.1.1 * g (cyl q)) (volume.restrict (Set.univ ×ˢ Set.Ioo (-π) π))
  rw [Measure.volume_eq_prod (ℝ × ℝ), ← Measure.prod_restrict, Measure.restrict_univ] at I ⊢
  --> I : Integrable (fun q => om 1 q.1.1 * g (cyl q)) (volume.prod (volume.restrict (Set.Ioo (-π) π)))
  --> ⊢ … ∧ ∫ (p : (ℝ × ℝ) × ℝ), om 1 p.1.1 * g (cyl p) ∂volume.prod (volume.restrict (Set.Ioo (-π) π)) = …
  exact ⟨I.integral_prod_left, integral_prod _ I⟩

section
variable {X ι : Type*} [MeasureSpace X] {f g : X → ℝ} {a b : ℝ}
structure HI (f : X → ℝ) (a : ℝ) : Prop where
  i : Integrable f
  e : ∫ x, f x = a
theorem HI.add (h : HI f a) (k : HI g b) : HI (fun x => f x + g x) (a + b) := ⟨h.i.add k.i, by rw [integral_add h.i k.i, h.e, k.e]⟩
theorem HI.sub (h : HI f a) (k : HI g b) : HI (fun x => f x - g x) (a - b) := ⟨h.i.sub k.i, by rw [integral_sub h.i k.i, h.e, k.e]⟩
theorem HI.mul (h : HI f a) (c : ℝ) : HI (fun x => c * f x) (c * a) := ⟨h.i.const_mul c, by rw [integral_const_mul, h.e]⟩
theorem HI.sum (s : Finset ι) {f : ι → X → ℝ} {a : ι → ℝ} (h : ∀ i ∈ s, HI (f i) (a i)) : HI (fun x => ∑ i ∈ s, f i x) (∑ i ∈ s, a i) := …  -- left out, as it's much like another proof
theorem HI.ae (h : HI f a) (k : HI g b) (l : ∀ᵐ x, f x ≤ g x) : a ≤ b := h.e ▸ k.e ▸ integral_mono_ae h.i k.i l
theorem HI.le (h : HI f a) (k : HI g b) (l : ∀ x, f x ≤ g x) : a ≤ b := h.ae k (.of_forall l)
theorem HI.cg (h : HI f a) (l : ∀ x, g x = f x) (e : b = a) : HI g b := e ▸ funext l ▸ h
end
theorem HI.J {E : Type*} [NormedAddCommGroup E] [NormedSpace ℝ E] [MeasureSpace E] [BorelSpace E]
    [FiniteDimensional ℝ E] [(volume : Measure E).IsAddHaarMeasure] {W : E → ℝ} (h : Weight W) (u v : S E) :
    HI (fun x => W x * (u.f x * v.f x)) (J W u v) := ⟨S.intw h u v, (J_def h u v).symm⟩
theorem HI.cyl {g : Space → ℝ} {a : ℝ} (h : HI g a) (hc : Continuous g) : HI (fun p : ℝ × ℝ => om 1 p.1 * av fun θ => g (cyl (p, θ))) a :=
  ⟨(int_cyl hc h.i).1, (int_cyl hc h.i).2 ▸ h.e⟩

def pw (j : ℕ) (u : F3) (p : ℝ × ℝ) : ℝ := fc j fun θ => u.f (cyl (p, θ))
theorem pw_test {u : F3} (h : Test u.f) (j) : Test (pw j u) := by
  obtain ⟨R, hR⟩ := test_far h
  --> R : ℝ;  hR : ∀ (x : Space), R ≤ ‖x‖ → S.f u x = 0
  refine far_test (par_smooth (h.1.comp cyl_smooth) (Y_cont j) _ _) R fun p hp => ?_
  --> p : ℝ × ℝ;  hp : R ≤ ‖p‖  ⊢ pw j u p = 0
  have z (θ) : u.f (cyl (p, θ)) = 0 := hR _ (hp.trans (by
    --> θ : ℝ  ⊢ ‖p‖ ≤ ‖cyl (p, θ)‖
    have : ‖cyl (p, θ)‖ ^ 2 = p.1 ^ 2 + p.2 ^ 2 := by
      rw [← sub_zero (cyl _), nsq]; /-> ⊢ ((cyl (p, θ)).ofLp 0 - WithLp.ofLp 0 0) ^ 2 + ((cyl (p, θ)).ofLp 1 - WithLp.ofLp 0 1) ^ 2 + ((cyl (p, θ)).ofLp 2 - WithLp.ofLp 0 2) ^ 2 = p.1 ^ 2 + p.2 ^ 2 -/ simp only [PiLp.zero_apply, sub_zero, cyl_s, cyl2]
    exact max_le (abs_le_of_sq_le_sq (by nlinarith) (norm_nonneg _)) (abs_le_of_sq_le_sq (by nlinarith) (norm_nonneg _))))
  simp [pw, fc, av, z]
theorem pw_axis (u : F3) {j} (h : mj j ≠ 0) (z) : pw j u (0, z) = 0 := by
  have := av_YY j 0
  --> this : (av fun x => Y j x * Y 0 x) = if j = 0 then 1 else 0
  rw [if_neg (by rintro rfl; exact h rfl)] at this
  --> this : (av fun x => Y j x * Y 0 x) = 0
  refine Eq.trans ?_ (mul_eq_zero_of_right (u.f (z • unit 2) * √(nu (mj 0))) this)
  --> ⊢ pw j u (0, z) = S.f u (z • unit 2) * √(nu (mj 0)) * av fun x => Y j x * Y 0 x
  rw [← av_mul]
  --> ⊢ pw j u (0, z) = av fun x => S.f u (z • unit 2) * √(nu (mj 0)) * (Y j x * Y 0 x)
  refine avc fun θ => ?_
  --> θ : ℝ
  --> ⊢ Y j θ * (fun θ => S.f u (cyl ((0, z), θ))) θ = S.f u (z • unit 2) * √(nu (mj 0)) * (Y j θ * Y 0 θ)
  have := yy_Y 0 θ
  --> this : yy 0 θ = √(nu (mj 0)) * Y 0 θ
  rw [yy_zero] at this
  --> this : 1 = √(nu (mj 0)) * Y 0 θ
  simp [cyl]; /-> ⊢ Y j θ * S.f u (z • unit 2) = S.f u (z • unit 2) * √(nu (mj 0)) * (Y j θ * Y 0 θ) -/ linear_combination Y j θ * u.f (z • unit 2) * this
def tl (n : ℕ) (u : F3) (p : ℝ × ℝ) : ℝ := (av fun θ => u.f (cyl (p, θ)) * u.f (cyl (p, θ))) - ∑ j ∈ range n, pw j u p ^ 2
theorem tl_ge (u : F3) {n j} (h : n ≤ j) (p) : pw j u p ^ 2 ≤ tl n u p := by
  have := fc_bessel (g := fun θ => u.f (cyl (p, θ))) (by fun_prop) (j + 1)
  --> this : ∑ j ∈ range (j + 1), (fc j fun θ => S.f u (cyl (p, θ))) ^ 2 ≤ av fun x => S.f u (cyl (p, x)) * S.f u (cyl (p, x))
  rw [sum_range_succ] at this
  --> this : ∑ x ∈ range j, (fc x fun θ => S.f u (cyl (p, θ))) ^ 2 + … ≤ …
  have k := sum_le_sum_of_subset_of_nonneg (range_mono h) fun j _ _ => sq_nonneg (pw j u p)
  --> k : ∑ i ∈ range n, pw i u p ^ 2 ≤ ∑ i ∈ range j, pw i u p ^ 2
  unfold tl pw at *; /-> k : ∑ i ∈ range n, (fc i fun θ => S.f u (cyl (p, θ))) ^ 2 ≤ ∑ i ∈ range j, (fc i fun θ => S.f u (cyl (p, θ))) ^ 2  ⊢ (fc j fun θ => S.f u (cyl (p, θ))) ^ 2 ≤ (av fun θ => S.f u (cyl (p, θ)) * S.f u (cyl (p, θ))) - ∑ j ∈ range n, (fc j fun θ => S.f u (cyl (p, θ))) ^ 2 -/ linarith
def kd (m : ℕ) (f : ℝ × ℝ → ℝ) (p : ℝ × ℝ) : ℝ := pd (1, 0) f p ^ 2 + m ^ 2 * (f p / p.1) ^ 2 + pd (0, 1) f p ^ 2

theorem kin_pw {u : F3} (h : Test u.f) (n : ℕ) {p : ℝ × ℝ} (hp : 0 < p.1) :
    ∑ j ∈ range (2 * n + 1), kd (mj j) (pw j u) p + (n + 1) ^ 2 / p.1 ^ 2 * tl (2 * n + 1) u p ≤ av fun θ => gradSq u.f (cyl (p, θ)) := by
  let G (k) (θ : ℝ) := (der (unit k) u).f (cyl (p, θ))
  have cG (k) : Continuous (G k) := by fun_prop
  have sm := h.1.comp cyl_smooth
  --> sm : ContDiff ℝ (↑⊤) (S.f u ∘ cyl)
  have D (θ) (v : (ℝ × ℝ) × ℝ) : pd v (u.f ∘ cyl) (p, θ) = (v.1.1 * cos θ - p.1 * sin θ * v.2) * G 0 θ + (v.1.1 * sin θ + p.1 * cos θ * v.2) * G 1 θ + v.1.2 * G 2 θ := by
    have s := (hasFDerivAt_fst (𝕜 := ℝ) (p := (p, θ))).fst
    --> s : HasFDerivAt (fun x => x.1.1) (ContinuousLinearMap.fst ℝ ℝ ℝ ∘SL ContinuousLinearMap.fst ℝ (ℝ × ℝ) ℝ) (p, θ)
    have z := (hasFDerivAt_fst (𝕜 := ℝ) (p := (p, θ))).snd
    --> z : HasFDerivAt (fun x => x.1.2) (ContinuousLinearMap.snd ℝ ℝ ℝ ∘SL ContinuousLinearMap.fst ℝ (ℝ × ℝ) ℝ) (p, θ)
    have t := hasFDerivAt_snd (𝕜 := ℝ) (p := (p, θ))
    --> t : HasFDerivAt Prod.snd (ContinuousLinearMap.snd ℝ (ℝ × ℝ) ℝ) (p, θ)
    have c : HasFDerivAt cyl _ (p, θ) := (((s.mul t.cos).smul_const (unit 0)).add ((s.mul t.sin).smul_const (unit 1))).add (z.smul_const (unit 2))
    rw [pd_of_hasFDerivAt ((u.diff _).hasFDerivAt.comp _ c)]
    simp [G, der_f, pd]; /-> ⊢ (-(p.1 * (sin θ * v.2)) + cos θ * v.1.1) * (fderiv ℝ (S.f u) (cyl (p, θ))) (unit 0) + (p.1 * (cos θ * v.2) + sin θ * v.1.1) * (fderiv ℝ (S.f u) (cyl (p, θ))) (unit 1) = (v.1.1 * cos θ - p.1 * sin θ * v.2) * (fderiv ℝ (S.f u) (cyl (p, θ))) (unit 0) + (v.1.1 * sin θ + p.1 * cos θ * v.2) * (fderiv ℝ (S.f u) (cyl (p, θ))) (unit 1) -/ ring
  have P (j v) : pd v (pw j u) p = fc j fun θ => pd (v, 0) (u.f ∘ cyl) (p, θ) := (par_der sm (Y_cont j) _ _ p).2 v
  have cd (v) : Continuous fun θ => pd v (u.f ∘ cyl) (p, θ) := (Calculus.contDiff_pd sm v).continuous.comp (by fun_prop)
  have a := fc_bessel (cd ((1, 0), 0)) (2 * n + 1)
  --> a : ∑ j ∈ range (2 * n + 1), (fc j fun θ => pd ((1, 0), 0) (S.f u ∘ cyl) (p, θ)) ^ 2 ≤ av fun x => pd ((1, 0), 0) (S.f u ∘ cyl) (p, x) * pd ((1, 0), 0) (S.f u ∘ cyl) (p, x)
  have b := fc_bessel (cd ((0, 1), 0)) (2 * n + 1)
  --> b : ∑ j ∈ range (2 * n + 1), (fc j fun θ => pd ((0, 1), 0) (S.f u ∘ cyl) (p, θ)) ^ 2 ≤ av fun x => pd ((0, 1), 0) (S.f u ∘ cyl) (p, x) * pd ((0, 1), 0) (S.f u ∘ cyl) (p, x)
  have w := wirtinger (g := fun θ => u.f (cyl (p, θ))) (g' := fun θ => pd (0, 1) (u.f ∘ cyl) (p, θ)) (fun θ =>
    ((sm.differentiable (by simp)) (p, θ)).hasFDerivAt.comp_hasDerivAt θ ((hasDerivAt_const θ p).prodMk (hasDerivAt_id' θ))) (cd (0, 1)) (by simp [cyl]) n
  --> w : ∑ j ∈ range (2 * n + 1), ↑(mj j) ^ 2 * (fc j fun θ => S.f u (cyl (p, θ))) ^ 2 + (↑n + 1) ^ 2 * ((av fun x => S.f u (cyl (p, x)) * S.f u (cyl (p, x))) - ∑ j ∈ range (2 * n + 1), (fc j fun θ => S.f u (cyl (p, θ))) ^ 2) ≤ av fun x => pd (0, 1) (S.f u ∘ cyl) (p, x) * pd (0, 1) (S.f u ∘ cyl) (p, x)
  have w := mul_le_mul_of_nonneg_left w (show 0 ≤ 1 / p.1 ^ 2 by positivity)
  --> w : 1 / p.1 ^ 2 * (… + …) ≤ 1 / p.1 ^ 2 * …
  have := add_le_add (add_le_add a b) w
  rw [← av_mul _ fun x => pd (0, 1) (u.f ∘ cyl) (p, x) * _, ← av_add ((cd _).fun_mul (cd _)) ((cd _).fun_mul (cd _)),
    ← av_add (((cd _).fun_mul (cd _)).fun_add ((cd _).fun_mul (cd _))) (continuous_const.fun_mul ((cd _).fun_mul (cd _)))] at this
  refine le_trans (le_of_eq ?_) (this.trans_eq (avc fun θ => ?_))
  --> ⊢ … = ∑ j ∈ range (2 * n + 1), (fc j fun θ => pd ((1, 0), 0) (S.f u ∘ cyl) (p, θ)) ^ 2 + ∑ j ∈ range (2 * n + 1), (fc j fun θ => pd ((0, 1), 0) (S.f u ∘ cyl) (p, θ)) ^ 2 + 1 / p.1 ^ 2 * (∑ j ∈ range (2 * n + 1), ↑(mj j) ^ 2 * (fc j fun θ => S.f u (cyl (p, θ))) ^ 2 + (↑n + 1) ^ 2 * ((av fun x => S.f u (cyl (p, x)) * S.f u (cyl (p, x))) - ∑ j ∈ range (2 * n + 1), (fc j fun θ => S.f u (cyl (p, θ))) ^ 2))
  · simp only [kd, P, sum_add_distrib, div_pow, ← mul_div_assoc, ← sum_div, tl]; simp only [pw]; ring
  --> θ : ℝ
  --> ⊢ pd ((1, 0), 0) (S.f u ∘ cyl) (p, θ) * pd ((1, 0), 0) (S.f u ∘ cyl) (p, θ) + pd ((0, 1), 0) (S.f u ∘ cyl) (p, θ) * pd ((0, 1), 0) (S.f u ∘ cyl) (p, θ) + 1 / p.1 ^ 2 * (pd (0, 1) (S.f u ∘ cyl) (p, θ) * pd (0, 1) (S.f u ∘ cyl) (p, θ)) = gradSq (S.f u) (cyl (p, θ))
  · have : gradSq u.f (cyl (p, θ)) = (G 0 θ ^ 2 + G 1 θ ^ 2) * (sin θ ^ 2 + cos θ ^ 2) + G 2 θ ^ 2 := by
      simp [gradSq, Fin.sum_univ_three, G, der_f]
    simp only [D, this, Prod.fst_zero, Prod.snd_zero]; field_simp; /-> ⊢ p.1 ^ 2 * (((cos θ - p.1 * sin θ * 0) * G 0 θ + (sin θ + cos θ * p.1 * 0) * G 1 θ + 0 * G 2 θ) ^ 2 + (0 * (G 0 θ * (cos θ - p.1 * sin θ) + G 1 θ * (sin θ + cos θ * p.1)) + G 2 θ) ^ 2) + (G 0 θ * (cos θ * 0 - p.1 * sin θ) + G 1 θ * (sin θ * 0 + cos θ * p.1) + 0 * G 2 θ) ^ 2 = p.1 ^ 2 * ((G 0 θ ^ 2 + G 1 θ ^ 2) * (sin θ ^ 2 + cos θ ^ 2) + G 2 θ ^ 2) -/ ring
end HF
end
end

-- Module Two
section
noncomputable section
namespace HF
open QM Finset Numerics Real

theorem sw_tens (u v : S ℝ) : Sw fun p : ℝ × ℝ => u.f p.1 * v.f p.2 := ⟨fun n => by
  --> ⊢ DN Trial n fun p => u.f p.1 * v.f p.2
  induction n generalizing u v with
  --> ⊢ DN Trial 0 fun p => u.f p.1 * v.f p.2
  | zero => trivial
  | succ n ih =>
    --> ih : ∀ (u v : S ℝ), DN Trial n fun p => u.f p.1 * v.f p.2
    --> ⊢ DN Trial (n + 1) fun p => u.f p.1 * v.f p.2
    have D (p : ℝ × ℝ) := ((u.hasD p.1).comp_hasFDerivAt p (hasFDerivAt_fst (𝕜 := ℝ))).mul ((v.hasD p.2).comp_hasFDerivAt p (hasFDerivAt_snd (𝕜 := ℝ)))
    --> D : ∀ (p : ℝ × ℝ), HasFDerivAt (u.f ∘ Prod.fst * v.f ∘ Prod.snd) ((u.f ∘ Prod.fst) p • (D1 v).f p.2 • ContinuousLinearMap.snd ℝ ℝ ℝ + (v.f ∘ Prod.snd) p • (D1 u).f p.1 • ContinuousLinearMap.fst ℝ ℝ ℝ) p
    refine ⟨fun p => (D p).differentiableAt, u.trial.tensor v.trial, fun w => ?_⟩
    --> w : ℝ × ℝ  ⊢ DN Trial n (pd w fun p => u.f p.1 * v.f p.2)
    convert DN.add (P := Trial) (fun _ _ a b => Trial.add a b) (ih (w.1 • D1 u) v) (ih u (w.2 • D1 v)) using 2 with p
    --> p : ℝ × ℝ
    --> ⊢ pd w (fun p => u.f p.1 * v.f p.2) p = (w.1 • D1 u).f p.1 * v.f p.2 + u.f p.1 * (w.2 • D1 v).f p.2
    refine (pd_of_hasFDerivAt (D p)).trans ?_
    --> ⊢ ((u.f ∘ Prod.fst) p • (D1 v).f p.2 • ContinuousLinearMap.snd ℝ ℝ ℝ + (v.f ∘ Prod.snd) p • (D1 u).f p.1 • ContinuousLinearMap.fst ℝ ℝ ℝ) w = …
    simp; /-> ⊢ u.f p.1 * ((D1 v).f p.2 * w.2) + v.f p.2 * ((D1 u).f p.1 * w.1) = w.1 * (D1 u).f p.1 * v.f p.2 + u.f p.1 * (w.2 * (D1 v).f p.2) -/ ring⟩
def tens : S ℝ →ₗ[ℝ] S ℝ →ₗ[ℝ] F2 := LinearMap.mk₂ ℝ (fun u v => .mk _ (sw_tens u v))
  (by intros; ext; simp; ring) (by intros; ext; simp; ring) (by intros; ext; simp; ring) (by intros; ext; simp; /-> c✝ : ℝ;  m✝ n✝ : S ℝ;  x✝ : ℝ × ℝ  ⊢ m✝.f x✝.1 * (c✝ * n✝.f x✝.2) = c✝ * (m✝.f x✝.1 * n✝.f x✝.2) -/ ring)
@[simp] theorem tens_f (u v : S ℝ) (p) : (tens u v).f p = u.f p.1 * v.f p.2 := rfl
variable {w w' : ℝ → ℝ}
theorem w2 (h : Slow w) (h' : Slow w') : Weight fun p : ℝ × ℝ => om 1 p.1 * w p.1 * w' p.2 :=
  ((((om_slow 1).mul h).comp (A := Prod.fst) (by fun_prop)).mul (h'.comp (A := Prod.snd) (by fun_prop))).weight
def J2 (w w' : ℝ → ℝ) : Bil F2 := J fun p : ℝ × ℝ => om 1 p.1 * w p.1 * w' p.2
def J1 (κ : ℕ) (w : ℝ → ℝ) : Bil (S ℝ) := J fun x => om κ x * w x
def o1 (_ : ℝ) : ℝ := 1
theorem o1s : Slow o1 := Slow.const 1
theorem J1_one (κ) : J1 κ o1 = I1 κ := by simp [J1, I1, o1]
theorem J1_def (κ) (h : Slow w) (u v) : J1 κ w u v = ∫ x, om κ x * w x * (u.f x * v.f x) := J_def ((om_slow κ).mul h).weight u v
def I2 : Bil F2 := J2 o1 o1
theorem J2_pos (h : ∀ x, 0 ≤ w x) (h' : ∀ x, 0 ≤ w' x) : Pos (J2 w w') := J_pos fun _ => mul_nonneg (mul_nonneg (om_nn ..) (h _)) (h' _)
theorem I2_pos : Pos I2 := J2_pos (fun _ => zero_le_one) fun _ => zero_le_one
theorem J2_hi (h : Slow w) (h' : Slow w') (u v : F2) : HI (fun p : ℝ × ℝ => om 1 p.1 * w p.1 * w' p.2 * (u.f p * v.f p)) (J2 w w' u v) := HI.J (w2 h h') u v
theorem J2_tens (h : Slow w) (h' : Slow w') (a b c d : S ℝ) : J2 w w' (tens a b) (tens c d) = J1 1 w a c * J1 0 w' b d := by
  rw [← (J2_hi h h' _ _).e, J1_def _ h, J1_def _ h', ← integral_prod_mul]
  --> ⊢ ∫ (x : ℝ × ℝ), om 1 x.1 * w x.1 * w' x.2 * (S.f ((tens a) b) x * S.f ((tens c) d) x) = ∫ (z : ℝ × ℝ), om 1 z.1 * w z.1 * (a.f z.1 * c.f z.1) * (om 0 z.2 * w' z.2 * (b.f z.2 * d.f z.2)) ∂volume.prod volume
  exact ic fun p => by simp [om]; /-> p : ℝ × ℝ  ⊢ max p.1 0 * w p.1 * w' p.2 * (a.f p.1 * b.f p.2 * (c.f p.1 * d.f p.2)) = max p.1 0 * w p.1 * (a.f p.1 * c.f p.1) * (w' p.2 * (b.f p.2 * d.f p.2)) -/ ring
theorem I2_tens (a b c d : S ℝ) : I2 (tens a b) (tens c d) = I1 1 a c * I1 0 b d := by rw [I2, J2_tens o1s o1s, J1_one, J1_one]
theorem HI.fub {F : ℝ × ℝ → ℝ} {a} (h : HI F a) : HI (fun z => ∫ s, F (s, z)) a :=
  ⟨Integrable.integral_prod_right h.i, (integral_prod_symm _ h.i).symm.trans h.e⟩
theorem I0_hi (u v : S ℝ) : HI (fun x => u.f x * v.f x) (I1 0 u v) := ⟨S.int2 u v, by rw [I1_zero, ip_def]⟩

theorem slice_test {f : ℝ × ℝ → ℝ} (h : Test f) (z : ℝ) : Test fun s => f (s, z) := by
  obtain ⟨R, hR⟩ := test_far h
  --> R : ℝ;  hR : ∀ (x : ℝ × ℝ), R ≤ ‖x‖ → f x = 0
  exact far_test (h.1.comp (by fun_prop)) R fun s hs => hR _ (hs.trans (norm_fst_le (s, z)))
def sl {f : ℝ × ℝ → ℝ} (h : Test f) (z : ℝ) : S ℝ := .mk _ (.of_test (slice_test h z))
theorem coef_ex {f : ℝ × ℝ → ℝ} (h : Test f) (g : S ℝ) :
    ∃ c : S ℝ, (∀ z, c.f z = I1 1 g (sl h z)) ∧ ∀ z, (D1 c).f z = I1 1 g (sl (h.pd (0, 1)) z) := by
  obtain ⟨R1, h1⟩ := test_far h
  --> R1 : ℝ;  h1 : ∀ (x : ℝ × ℝ), R1 ≤ ‖x‖ → f x = 0
  obtain ⟨R2, h2⟩ := test_far (h.pd (0, 1))
  --> R2 : ℝ;  h2 : ∀ (x : ℝ × ℝ), R2 ≤ ‖x‖ → pd (0, 1) f x = 0
  obtain ⟨R, r1, r2⟩ := exists_ge_ge R1 R2
  --> R : ℝ;  r1 : R1 ≤ R;  r2 : R2 ≤ R
  have e {F} (hF : Test F) (hz : ∀ x, R ≤ ‖x‖ → F x = 0) (z) : ∫ s in -R..R, om 1 s * g.f s * F (s, z) = I1 1 g (sl hF z) := by
    rw [I1_def, intervalIntegral.integral_eq_integral_of_support_subset]
    --> ⊢ ∫ (x : ℝ), om 1 x * g.f x * F (x, z) ∂volume = ∫ (x : ℝ), om 1 x * (g.f x * (sl hF z).f x)
    · exact ic fun s => mul_assoc _ _ _
    --> ⊢ (Function.support fun s => om 1 s * g.f s * F (s, z)) ⊆ Set.Ioc (-R) R
    intro s hs
    --> s : ℝ;  hs : s ∈ Function.support fun s => om 1 s * g.f s * F (s, z)  ⊢ s ∈ Set.Ioc (-R) R
    have : |s| < R := not_le.1 fun c => hs (by simp [hz (s, z) (le_trans c (norm_fst_le (s, z)))])
    exact ⟨(abs_lt.1 this).1, (abs_lt.1 this).2.le⟩
  have sm : ContDiff ℝ (⊤ : ℕ∞) fun p : ℝ × ℝ => f (p.2, p.1) := h.1.comp (by fun_prop)
  have ck : Continuous fun s => om 1 s * g.f s := by fun_prop
  refine ⟨.mk _ (.of_test (far_test (par_smooth sm ck (-R) R) R1 fun z hz => ?_)), e h fun x hx => h1 x (r1.trans hx), fun z => ?_⟩
  --> z : ℝ;  hz : R1 ≤ ‖z‖  ⊢ ∫ (t : ℝ) in -R..R, om 1 t * g.f t * f ((z, t).2, (z, t).1) = 0
  · simp [fun s => h1 (s, z) (hz.trans (norm_snd_le (s, z)))]
  --> z : ℝ
  --> ⊢ (D1 (S.mk (fun x => ∫ (t : ℝ) in -R..R, om 1 t * g.f t * f ((x, t).2, (x, t).1)) ⋯)).f z = ((I1 1) g) (sl ⋯ z)
  rw [← e _ fun x hx => h2 x (r2.trans hx)]
  --> ⊢ … = ∫ (s : ℝ) in -R..R, om 1 s * g.f s * pd (0, 1) f (s, z)
  refine ((par_der sm ck (-R) R z).2 1).trans (intervalIntegral.integral_congr fun s _ => ?_)
  --> s : ℝ;  x✝ : s ∈ Set.uIcc (-R) R
  --> ⊢ om 1 s * g.f s * pd (1, 0) (fun p => f (p.2, p.1)) (z, s) = om 1 s * g.f s * pd (0, 1) f (s, z)
  congr 1
  --> ⊢ pd (1, 0) (fun p => f (p.2, p.1)) (z, s) = pd (0, 1) f (s, z)
  have sw := (hasFDerivAt_snd (𝕜 := ℝ) (p := (z, s))).prodMk (hasFDerivAt_fst (p := (z, s)))
  --> sw : HasFDerivAt (fun x => (x.2, x.1)) ((ContinuousLinearMap.snd ℝ ℝ ℝ).prod (ContinuousLinearMap.fst ℝ ℝ ℝ)) (z, s)
  exact pd_of_hasFDerivAt (HasFDerivAt.comp (g := f) (f := fun p : ℝ × ℝ => (p.2, p.1)) (z, s) (h.differentiable (s, z)).hasFDerivAt sw)

def T2 (m : ℕ) (f : F2) : ℝ := (∫ p : ℝ × ℝ, om 1 p.1 * kd m f.f p) / 2
theorem kd_int {m : ℕ} {f : F2} (h0 : m ≠ 0 → ∀ z, f.f (0, z) = 0) : Integrable fun p : ℝ × ℝ => om 1 p.1 * (m ^ 2 * (f.f p / p.1) ^ 2) := by
  by_cases k : m = 0
  --> k : m = 0
  · simp [k]
  --> k : ¬m = 0
  have := rapid_div f.trial measurable_fst fun p => ⟨(0, p.2), h0 k _, by simp [Prod.dist_eq]⟩
  --> this : Rapid fun x => S.f f x / x.1
  simpa [o1] using ((w2 o1s o1s).mul_rapid ((this.pow 2).const_mul (m ^ 2))).integrable
theorem T2_hi {m : ℕ} {f : F2} (h0 : m ≠ 0 → ∀ z, f.f (0, z) = 0) : HI (fun p : ℝ × ℝ => om 1 p.1 * kd m f.f p)
    (I2 (der (1, 0) f) (der (1, 0) f) + (∫ p : ℝ × ℝ, om 1 p.1 * (m ^ 2 * (f.f p / p.1) ^ 2)) + I2 (der (0, 1) f) (der (0, 1) f)) :=
  (((J2_hi o1s o1s _ _).add ⟨kd_int h0, rfl⟩).add (J2_hi o1s o1s _ _)).cg (fun p => by simp only [kd, o1, der_f]; ring) rfl

def kron (n : ℕ) (A B : ℕ → ℕ → ℝ) (i j : ℕ) : ℝ := A (i / n) (j / n) * B (i % n) (j % n)
def e2 (n : ℕ) (g h : ℕ → S ℝ) (i : ℕ) : F2 := tens (g (i / n)) (h (i % n))
def dl (a b : ℕ) : ℝ := if a = b then 1 else 0
theorem dm_lt {i a b : ℕ} (h : i < a * b) : i / b < a ∧ i % b < b :=
  ⟨Nat.div_lt_of_lt_mul (by rwa [mul_comm]), Nat.mod_lt _ (Nat.pos_of_lt_mul_left h)⟩
variable {m ns nz : ℕ} {g h : ℕ → S ℝ} {Θs Θz cf : ℝ → ℝ} {As Az : ℕ → ℕ → ℝ} {l τ : ℝ}
theorem kq (s : Slow w) (s' : Slow w') {A B : ℕ → ℕ → ℝ} (hA : ∀ a < ns, ∀ b < ns, A a b = J1 1 w (g a) (g b))
    (hB : ∀ a < nz, ∀ b < nz, B a b = J1 0 w' (h a) (h b)) (c) :
    quad (ns * nz) (kron nz A B) c = J2 w w' (∑ i ∈ range (ns * nz), c i • e2 nz g h i) (∑ i ∈ range (ns * nz), c i • e2 nz g h i) :=
  quad_bil _ _ _ (fun i hi j hj => by rw [kron, hA _ (dm_lt hi).1 _ (dm_lt hj).1, hB _ (dm_lt hi).2 _ (dm_lt hj).2, e2, e2, J2_tens s s']) c
theorem e2_orth (o : Ortho (I1 1) (range ns) g) (o' : Ortho (I1 0) (range nz) h) : Ortho I2 (range (ns * nz)) (e2 nz g h) := by
  simp only [Ortho, mem_range] at *
  --> o : ∀ i < ns, ∀ j < ns, ((I1 1) (g i)) (g j) = if i = j then 1 else 0
  --> o' : ∀ i < nz, ∀ j < nz, ((I1 0) (h i)) (h j) = if i = j then 1 else 0
  --> ⊢ ∀ i < ns * nz, ∀ j < ns * nz, (I2 (e2 nz g h i)) (e2 nz g h j) = if i = j then 1 else 0
  intro i hi j hj
  --> i : ℕ;  hi : i < ns * nz;  j : ℕ;  hj : j < ns * nz
  rw [e2, e2, I2_tens, o _ (dm_lt hi).1 _ (dm_lt hj).1, o' _ (dm_lt hi).2 _ (dm_lt hj).2, ite_zero_mul_ite_zero, mul_one]
  --> ⊢ (if i / nz = j / nz ∧ i % nz = j % nz then 1 else 0) = if i = j then 1 else 0
  exact if_congr (Nat.ext_div_mod_iff nz i j).symm rfl rfl

theorem split2 (Fs : Fac 1 m ns g Θs As l τ) (Fz : Fac 0 0 nz h Θz Az l τ) (scf : Slow cf)
    (P : psd ns fun a b => As a b + τ * dl a b - J1 1 cf (g a) (g b)) {f : F2} (hf : Test f.f) (h0 : m ≠ 0 → ∀ z, f.f (0, z) = 0) :
    ∃ A B : F2, I2 A B = 0 ∧ f = ∑ i ∈ range (ns * nz), I2 (e2 nz g h i) f • e2 nz g h i + (A + B) ∧
      (∀ w, Slow w → ∀ u, ∀ b < nz, J2 w o1 (tens u (h b)) A = 0) ∧ (∀ w, Slow w → ∀ u, ∀ a < ns, J2 o1 w (tens (g a) u) B = 0) ∧
      quad (ns * nz) (kron nz As dl) (fun i => I2 (e2 nz g h i) f) + quad (ns * nz) (kron nz dl Az) (fun i => I2 (e2 nz g h i) f) +
        (1 - l) * (J2 o1 Θz A A + J2 Θs o1 B B) + J2 cf o1 A A ≤ T2 m f + τ * (2 * I2 A A + I2 B B) := by
  choose ca h1 h2 using fun a => coef_ex hf (g a)
  --> ca : ℕ → S ℝ;  h1 : ∀ (a : ℕ) (z : ℝ), (ca a).f z = ((I1 1) (g a)) (sl hf z)
  --> h2 : ∀ (a : ℕ) (z : ℝ), (D1 (ca a)).f z = ((I1 1) (g a)) (sl ⋯ z)
  have key (w) (s : Slow w) (u a) : J2 o1 w (tens (g a) u) f = J1 0 w u (ca a) := by
    rw [← (J2_hi o1s s _ _).fub.e, J1_def _ s]; refine ic fun z => ?_
    --> z : ℝ
    --> ⊢ ∫ (s : ℝ), om 1 (s, z).1 * o1 (s, z).1 * w (s, z).2 * (S.f ((tens (g a)) u) (s, z) * S.f f (s, z)) = om 0 z * w z * (u.f z * (ca a).f z)
    rw [h1, I1_def, ← integral_const_mul, ← integral_const_mul]; /-> ⊢ … = ∫ (a_1 : ℝ), om 0 z * w z * (u.f z * (om 1 a_1 * ((g a).f a_1 * (sl hf z).f a_1))) -/ exact ic fun s => by simp [sl, o1, om]; /-> s : ℝ  ⊢ max s 0 * w z * ((g a).f s * u.f z * S.f f (s, z)) = w z * (u.f z * (max s 0 * ((g a).f s * S.f f (s, z)))) -/ ring
  have hc (a b) : I2 (tens (g a) (h b)) f = I1 0 (h b) (ca a) := by rw [I2, key _ o1s, J1_one]
  let r (a) := prj 0 nz h (ca a)
  let A := ∑ a ∈ range ns, tens (g a) (r a)
  let B := f - ∑ a ∈ range ns, tens (g a) (ca a)
  have AA {w w'} (s : Slow w) (s' : Slow w') : J2 w w' A A = ∑ a ∈ range ns, ∑ b ∈ range ns, J1 1 w (g a) (g b) * J1 0 w' (r a) (r b) := by
    rw [LinearMap.map_sum₂]; /-> ⊢ ∑ i ∈ range ns, ((J2 w w') ((tens (g i)) (r i))) A = … -/ simp only [A, map_sum, J2_tens s s']
  have A1 {w'} (s' : Slow w') : J2 o1 w' A A = ∑ a ∈ range ns, J1 0 w' (r a) (r a) := by
    rw [AA o1s s', J1_one]; refine sum_congr rfl fun a ha => ?_
    --> a : ℕ;  ha : a ∈ range ns
    --> ⊢ ∑ b ∈ range ns, ((I1 1) (g a)) (g b) * ((J1 0 w') (r a)) (r b) = ((J1 0 w') (r a)) (r a)
    rw [sum_congr rfl fun b hb => by rw [Fs.orth a ha b hb], sum_boole_mul, if_pos ha]
  have oB (w) (s : Slow w) (u a) (ha : a < ns) : J2 o1 w (tens (g a) u) B = 0 := by
    simp only [B, map_sub, map_sum, key w s, J2_tens o1s s, J1_one]
    --> ⊢ ((J1 0 w) u) (ca a) - ∑ x ∈ range ns, ((I1 1) (g a)) (g x) * ((J1 0 w) u) (ca x) = 0
    rw [sum_congr rfl fun b hb => by rw [Fs.orth a (mem_range.2 ha) b hb]]; /-> ⊢ ((J1 0 w) u) (ca a) - ∑ b ∈ range ns, (if a = b then 1 else 0) * ((J1 0 w) u) (ca b) = 0 -/ simp [ha]
  refine ⟨A, B, (LinearMap.map_sum₂ ..).trans (sum_eq_zero fun a ha => oB _ o1s _ a (mem_range.1 ha)), ?_, fun w s u b hb => ?_, oB, ?_⟩
  --> ⊢ f = ∑ i ∈ range (ns * nz), (I2 (e2 nz g h i)) f • e2 nz g h i + (A + B)
  · simp only [e2, hc]
    --> ⊢ f = ∑ i ∈ range (ns * nz), ((I1 0) (h (i % nz))) (ca (i / nz)) • (tens (g (i / nz))) (h (i % nz)) + (A + B)
    rw [sum_range_div_mod ns nz fun a b => I1 0 (h b) (ca a) • tens (g a) (h b)]
    --> ⊢ f = ∑ i ∈ range ns, ∑ j ∈ range nz, ((I1 0) (h j)) (ca i) • (tens (g i)) (h j) + (A + B)
    simp only [A, B, r, prj, map_sub, map_sum, map_smul, sum_sub_distrib]; /-> ⊢ f = … + (∑ x ∈ range ns, (tens (g x)) (ca x) - ∑ i ∈ range ns, ∑ j ∈ range nz, ((I1 0) (h j)) (ca i) • (tens (g i)) (h j) + (f - ∑ x ∈ range ns, (tens (g x)) (ca x))) -/ abel
  --> w : ℝ → ℝ;  s : Slow w;  u : S ℝ;  b : ℕ;  hb : b < nz  ⊢ ((J2 w o1) ((tens u) (h b))) A = 0
  · simp [A, J2_tens s o1s, J1_one, r, prj_orth Fz.orth _ hb]
  --> ⊢ ((quad (ns * nz) (kron nz As dl) fun i => (I2 (e2 nz g h i)) f) + quad (ns * nz) (kron nz dl Az) fun i => (I2 (e2 nz g h i)) f) + (1 - l) * (((J2 o1 Θz) A) A + ((J2 Θs o1) B) B) + ((J2 cf o1) A) A ≤ T2 m f + τ * (2 * (I2 A) A + (I2 B) B)
  have S1 := HI.le ((HI.sum (range ns) fun a _ => HI.sum (range ns) fun b _ => (I0_hi (ca a) (ca b)).mul (As a b)).add ((J2_hi Fs.slow o1s B B).fub.mul (1 - l)))
    ((((J2_hi o1s o1s (der (1, 0) f) (der (1, 0) f)).fub.add (HI.fub ⟨kd_int h0, rfl⟩)).mul (1 / 2)).add ((J2_hi o1s o1s B B).fub.mul τ)) fun z => by
      --> z : ℝ  ⊢ (long)
      have M := Fs.main (sl hf z) fun k => h0 k z
      --> M : (quad ns As fun a => ((I1 1) (g a)) (sl hf z)) + (1 - l) * ((J fun x => om 1 x * Θs x) (prj 1 ns g (sl hf z))) (prj 1 ns g (sl hf z)) ≤ ((T1 1 m) (sl hf z)) (sl hf z) + τ * ((I1 1) (prj 1 ns g (sl hf z))) (prj 1 ns g (sl hf z))
      --> ⊢ (long)
      have b (s) : (prj 1 ns g (sl hf z)).f s = B.f (s, z) := by simp [prj, B, h1, sl, mul_comm]
      have d (s) : (D1 (sl hf z)).f s = (der (1, 0) f).f (s, z) :=
        (S.hasD _ s).unique ((f.diff (s, z)).hasFDerivAt.comp_hasDerivAt s ((hasDerivAt_id' s).prodMk (hasDerivAt_const s z)))
      have c : (m : ℝ) ^ 2 * CF 1 (sl hf z) (sl hf z) = ∫ s, om 1 s * (m ^ 2 * (f.f (s, z) / s) ^ 2) := by
        by_cases k : m = 0
        --> k : m = 0
        · simp [k]
        --> k : ¬m = 0
        rw [CF_def, ← integral_const_mul]; /-> ⊢ ∫ (a : ℝ), ↑m ^ 2 * (om 1 a * (dv (sl hf z) a * dv (sl hf z) a)) = … -/ exact ic fun s => by rw [dv_z (u := sl hf z) (h0 k z)]; simp only [sl, S.mk_f]; /-> s : ℝ  ⊢ ↑m ^ 2 * (om 1 s * (S.f f (s, z) / s * (S.f f (s, z) / s))) = om 1 s * (↑m ^ 2 * (S.f f (s, z) / s) ^ 2) -/ ring
      rw [T1_def, c, ← J1, J1_def _ Fs.slow, I1_def 1 (D1 _), I1_def 1 (prj ..)] at M
      --> M : … + (1 - l) * ∫ (x : ℝ), om 1 x * Θs x * ((prj 1 ns g (sl hf z)).f x * (prj 1 ns g (sl hf z)).f x) ≤ ((∫ (x : ℝ), om 1 x * ((D1 (sl hf z)).f x * (D1 (sl hf z)).f x)) + ∫ (s : ℝ), om 1 s * (↑m ^ 2 * (S.f f (s, z) / s) ^ 2)) / 2 + τ * ∫ (x : ℝ), om 1 x * ((prj 1 ns g (sl hf z)).f x * (prj 1 ns g (sl hf z)).f x)
      --> ⊢ (long)
      simp only [b, d, ← h1, quad, fun a b => show (ca a).f z * As a b * (ca b).f z = As a b * ((ca a).f z * (ca b).f z) by ring] at M
      --> M : ∑ x ∈ range ns, ∑ x_1 ∈ range ns, As x x_1 * ((ca x).f z * (ca x_1).f z) + (1 - l) * ∫ (x : ℝ), om 1 x * Θs x * (S.f B (x, z) * S.f B (x, z)) ≤ ((∫ (x : ℝ), om 1 x * (((der (1, 0)) f).f (x, z) * ((der (1, 0)) f).f (x, z))) + …) / 2 + τ * ∫ (x : ℝ), om 1 x * (S.f B (x, z) * S.f B (x, z))
      --> ⊢ (long)
      simp only [o1, mul_one]; /-> ⊢ ∑ i ∈ range ns, ∑ i_1 ∈ range ns, As i i_1 * ((ca i).f z * (ca i_1).f z) + (1 - l) * ∫ (s : ℝ), om 1 s * Θs s * (S.f B (s, z) * S.f B (s, z)) ≤ 1 / 2 * ((∫ (s : ℝ), om 1 s * (((der (1, 0)) f).f (s, z) * ((der (1, 0)) f).f (s, z))) + ∫ (s : ℝ), om 1 s * (↑m ^ 2 * (S.f f (s, z) / s) ^ 2)) + τ * ∫ (s : ℝ), om 1 s * (S.f B (s, z) * S.f B (s, z)) -/ linarith
  --> S1 : ∑ i ∈ range ns, ∑ i_1 ∈ range ns, As i i_1 * ((I1 0) (ca i)) (ca i_1) + (1 - l) * ((J2 Θs o1) B) B ≤ 1 / 2 * (((J2 o1 o1) ((der (1, 0)) f)) ((der (1, 0)) f) + ∫ (x : ℝ × ℝ), om 1 x.1 * (↑m ^ 2 * (S.f f x / x.1) ^ 2)) + τ * ((J2 o1 o1) B) B
  have Z1 := HI.le (HI.sum (range ns) fun a _ => I0_hi (D1 (ca a)) (D1 (ca a))) (J2_hi o1s o1s (der (0, 1) f) (der (0, 1) f)).fub fun z => by
    --> z : ℝ
    --> ⊢ ∑ i ∈ range ns, (D1 (ca i)).f z * (D1 (ca i)).f z ≤ ∫ (s : ℝ), om 1 (s, z).1 * o1 (s, z).1 * o1 (s, z).2 * (((der (0, 1)) f).f (s, z) * ((der (0, 1)) f).f (s, z))
    have := Fs.orth.bessel (I1_pos 1) (sl (hf.pd (0, 1)) z)
    --> this : ∑ j ∈ range ns, ((I1 1) (g j)) (sl ⋯ z) ^ 2 ≤ ((I1 1) (sl ⋯ z)) (sl ⋯ z)
    rw [I1_def 1 (sl ..)] at this; simp only [← h2, sq] at this; /-> this : ∑ x ∈ range ns, (D1 (ca x)).f z * (D1 (ca x)).f z ≤ ∫ (x : ℝ), om 1 x * ((sl ⋯ z).f x * (sl ⋯ z).f x) -/ simpa only [o1, mul_one, sl, S.mk_f, der_f] using this
  --> Z1 : ∑ i ∈ range ns, ((I1 0) (D1 (ca i))) (D1 (ca i)) ≤ ((J2 o1 o1) ((der (0, 1)) f)) ((der (0, 1)) f)
  have Z2 := sle (n := ns) fun a _ => Fz.main (ca a) (by simp)
  --> Z2 : ∑ i ∈ range ns, ((quad nz Az fun a => ((I1 0) (h a)) (ca i)) + (1 - l) * ((J fun x => om 0 x * Θz x) (prj 0 nz h (ca i))) (prj 0 nz h (ca i))) ≤ ∑ i ∈ range ns, (((T1 0 0) (ca i)) (ca i) + τ * ((I1 0) (prj 0 nz h (ca i))) (prj 0 nz h (ca i)))
  simp only [T1_def, sum_add_distrib, ← mul_sum, ← sum_div] at Z2
  --> Z2 : (∑ x ∈ range ns, quad nz Az fun a => ((I1 0) (h a)) (ca x)) + (1 - l) * ∑ i ∈ range ns, … ≤ (∑ x ∈ range ns, ((I1 0) (D1 (ca x))) (D1 (ca x)) + ↑0 ^ 2 * ∑ i ∈ range ns, ((CF 0) (ca i)) (ca i)) / 2 + τ * ∑ i ∈ range ns, …
  have P1 := HI.le (X := ℝ) (f := fun _ => 0) (a := 0) ⟨by simp, by simp⟩
    (HI.sum (range ns) fun a _ => HI.sum (range ns) fun b _ => (I0_hi (r a) (r b)).mul (As a b + τ * dl a b - J1 1 cf (g a) (g b)))
    fun z => (P fun a => (r a).f z).trans_eq (sc fun a _ => sc fun b _ => by ring)
  --> P1 : 0 ≤ ∑ i ∈ range ns, ∑ i_1 ∈ range ns, (As i i_1 + τ * dl i i_1 - ((J1 1 cf) (g i)) (g i_1)) * ((I1 0) (r i)) (r i_1)
  have d1 : ∑ a ∈ range ns, ∑ b ∈ range ns, dl a b * I1 0 (r a) (r b) = ∑ a ∈ range ns, I1 0 (r a) (r a) := sc fun a ha => by simp [dl, ha]
  simp only [sub_mul, add_mul, sum_sub_distrib, sum_add_distrib, mul_assoc τ, ← mul_sum, d1] at P1
  --> P1 : 0 ≤ ∑ x ∈ range ns, ∑ x_1 ∈ range ns, As x x_1 * ((I1 0) (r x)) (r x_1) + τ * ∑ a ∈ range ns, ((I1 0) (r a)) (r a) - ∑ x ∈ range ns, ∑ x_1 ∈ range ns, ((J1 1 cf) (g x)) (g x_1) * ((I1 0) (r x)) (r x_1)
  have fl (X Y : ℕ → ℕ → ℝ) : quad (ns * nz) (kron nz X Y) (fun i => I2 (e2 nz g h i) f) =
      ∑ a ∈ range ns, ∑ a' ∈ range ns, X a a' * ∑ b ∈ range nz, ∑ b' ∈ range nz, I1 0 (h b) (ca a) * Y b b' * I1 0 (h b') (ca a') := by
    simp only [mul_sum]; rw [sum_congr rfl fun a _ => sum_comm, ← sum_range_div_mod]; refine sc fun i _ => ?_
    --> i : ℕ;  x✝ : i < ns * nz
    --> ⊢ ∑ j ∈ range (ns * nz), (fun i => (I2 (e2 nz g h i)) f) i * kron nz X Y i j * (fun i => (I2 (e2 nz g h i)) f) j = ∑ x ∈ range ns, ∑ i_1 ∈ range nz, X (i / nz) x * (((I1 0) (h (i % nz))) (ca (i / nz)) * Y (i % nz) i_1 * ((I1 0) (h i_1)) (ca x))
    rw [← sum_range_div_mod]; /-> ⊢ … = ∑ p ∈ range (ns * nz), X (i / nz) (p / nz) * (((I1 0) (h (i % nz))) (ca (i / nz)) * Y (i % nz) (p % nz) * ((I1 0) (h (p % nz))) (ca (p / nz))) -/ exact sc fun j _ => by simp only [e2, hc, kron]; /-> j : ℕ;  x✝ : j < ns * nz  ⊢ ((I1 0) (h (i % nz))) (ca (i / nz)) * (X (i / nz) (j / nz) * Y (i % nz) (j % nz)) * ((I1 0) (h (j % nz))) (ca (j / nz)) = X (i / nz) (j / nz) * (((I1 0) (h (i % nz))) (ca (i / nz)) * Y (i % nz) (j % nz) * ((I1 0) (h (j % nz))) (ca (j / nz))) -/ ring
  have q1 : quad (ns * nz) (kron nz As dl) (fun i => I2 (e2 nz g h i) f) =
      ∑ a ∈ range ns, ∑ b ∈ range ns, As a b * I1 0 (ca a) (ca b) - ∑ a ∈ range ns, ∑ b ∈ range ns, As a b * I1 0 (r a) (r b) := by
    simp only [fl, ← sum_sub_distrib, ← mul_sub]; refine sc fun a _ => sc fun a' _ => ?_
    --> a : ℕ;  x✝¹ : a < ns;  a' : ℕ;  x✝ : a' < ns
    --> ⊢ As a a' * ∑ b ∈ range nz, ∑ b' ∈ range nz, ((I1 0) (h b)) (ca a) * dl b b' * ((I1 0) (h b')) (ca a') = As a a' * (((I1 0) (ca a)) (ca a') - ((I1 0) (r a)) (r a'))
    congr 1
    --> ⊢ … = ((I1 0) (ca a)) (ca a') - ((I1 0) (r a)) (r a')
    rw [show r a = _ - _ from rfl, LinearMap.map_sub₂, prj_orth' Fz.orth, show r a' = _ - _ from rfl, map_sub, bil_r, sub_zero, sub_sub_cancel]
    --> ⊢ … = ∑ i ∈ range nz, ((I1 0) (h i)) (ca a') * ((I1 0) (ca a)) (h i)
    exact sc fun b hb => by simp [dl, hb, (I1_pos 0).symm (ca a), mul_comm]
  have q2 : quad (ns * nz) (kron nz dl Az) (fun i => I2 (e2 nz g h i) f) = ∑ a ∈ range ns, quad nz Az fun b => I1 0 (h b) (ca a) := by
    rw [fl]; /-> ⊢ ∑ a ∈ range ns, ∑ a' ∈ range ns, dl a a' * ∑ b ∈ range nz, ∑ b' ∈ range nz, ((I1 0) (h b)) (ca a) * Az b b' * ((I1 0) (h b')) (ca a') = … -/ exact sc fun a ha => by simp [dl, ha, quad]
  rw [q1, q2, T2, (T2_hi h0).e, AA scf o1s, A1 Fz.slow, I2, A1 o1s, J1_one]
  simp only [r, J1] at P1 ⊢; push_cast at Z2; /-> P1 : 0 ≤ ∑ x ∈ range ns, ∑ x_1 ∈ range ns, As x x_1 * ((I1 0) (prj 0 nz h (ca x))) (prj 0 nz h (ca x_1)) + τ * ∑ x ∈ range ns, ((I1 0) (prj 0 nz h (ca x))) (prj 0 nz h (ca x)) - ∑ x ∈ range ns, ∑ x_1 ∈ range ns, ((J fun x => om 1 x * cf x) (g x)) (g x_1) * ((I1 0) (prj 0 nz h (ca x))) (prj 0 nz h (ca x_1));  Z2 : … ≤ (… + 0 ^ 2 * …) / 2 + …  ⊢ (long) -/ linarith

def Res (κ n : ℕ) (g : ℕ → S ℝ) (w u : ℝ → ℝ) (R : ℕ → ℕ → ℝ) : Prop := ∃ (e : ℕ → S ℝ) (y : ℕ → ℕ → ℝ),
  (∀ a < n, ∀ x, u x * (g a).f x = (e a + ∑ c ∈ range n, y a c • g c).f x) ∧ ∀ a < n, ∀ b < n, R a b = J1 κ w (e a) (e b)

theorem om_le {s a b : ℝ} (h : 0 < s → a ≤ b) : om 1 s * a ≤ om 1 s * b := by
  rcases le_or_gt s 0 with c | c
  --> c : s ≤ 0
  · simp [om, c]
  --> c : 0 < s
  · exact mul_le_mul_of_nonneg_left (h c) (om_nn ..)
theorem amgm' {w Θ t u : ℝ} (hΘ : 0 < Θ) (h : 1 ≤ w * Θ) (ht : 0 < t) (hu : 0 ≤ u ∧ u ≤ 1) (C x y : ℝ) :
    -2 * C * u * (x * y) ≤ C ^ 2 / t * u * w * (x * x) + t * Θ * (y * y) := by
  linear_combination mul_le_mul_of_nonneg_left (amgm hΘ h ht (-C * x) y) hu.1 +
    mul_le_mul_of_nonneg_left hu.2 (mul_nonneg (mul_pos ht hΘ).le (mul_self_nonneg y))

theorem block (Fs : Fac 1 m ns g Θs As l τ) (Fz : Fac 0 0 nz h Θz Az l τ) (scf : Slow cf)
    (P : psd ns fun a b => As a b + τ * dl a b - J1 1 cf (g a) (g b)) {γ θ τ1 : ℝ} (hγ : 0 ≤ γ) (hθ : 0 < θ) (hτ : 0 ≤ τ)
    {nU : ℕ} {C lam : ℕ → ℝ} {us uz wz : ℕ → ℝ → ℝ} {ws : ℝ → ℝ} {Us Uz Rs Rz : ℕ → ℕ → ℕ → ℝ}
    (sws : Slow ws) (hws : ∀ s, 0 < s → 1 ≤ ws s * Θs s) (hl : ∀ t < nU, 0 < lam t)
    (hs : ∀ t < nU, Slow (us t) ∧ (∀ x, 0 ≤ us t x ∧ us t x ≤ 1) ∧ (∀ a < ns, ∀ b < ns, Us t a b = J1 1 (us t) (g a) (g b)) ∧ Res 1 ns g ws (us t) (Rs t))
    (hz : ∀ t < nU, Slow (uz t) ∧ (∀ x, 0 ≤ uz t x ∧ uz t x ≤ 1) ∧ (∀ a < nz, ∀ b < nz, Uz t a b = J1 0 (uz t) (h a) (h b)) ∧ Res 0 nz h (wz t) (uz t) (Rz t))
    (hwz : ∀ t < nU, Slow (wz t) ∧ ∀ z, 1 ≤ wz t z * Θz z)
    (pt : ∀ s, 0 < s → ∀ z, 0 ≤ θ * Θz z + γ * cf s ∧ (-∑ t ∈ range nU, C t * (us t s * uz t z) - τ1) * (θ * Θz z + γ * cf s + θ * Θs s) ≤ (θ * Θz z + γ * cf s) * (θ * Θs s))
    {f : F2} (hf : Test f.f) (h0 : m ≠ 0 → ∀ z, f.f (0, z) = 0) :
    ∃ (N : ℝ) (R : F2), 0 ≤ N ∧ f = ∑ i ∈ range (ns * nz), I2 (e2 nz g h i) f • e2 nz g h i + R ∧
      (∀ w, Slow w → (∀ z, 1 ≤ w z * Θz z) → ∀ (F G : S ℝ) (y y' : ℕ → ℝ), I2 (tens F G) R ^ 2 ≤
        (I1 1 F F * J1 0 w (G - ∑ b ∈ range nz, y' b • h b) (G - ∑ b ∈ range nz, y' b • h b) +
          J1 1 ws (F - ∑ a ∈ range ns, y a • g a) (F - ∑ a ∈ range ns, y a • g a) * I1 0 G G) * N) ∧
      quad (ns * nz) (fun i j => γ * (kron nz As dl i j + kron nz dl Az i j) + ∑ t ∈ range nU, (C t * kron nz (Us t) (Uz t) i j -
        C t ^ 2 / lam t * (kron nz (Us t) (Rz t) i j + kron nz (Rs t) (Uz t) i j))) (fun i => I2 (e2 nz g h i) f) +
        (γ * (1 - l) - θ - ∑ t ∈ range nU, lam t) * N - (2 * γ * τ + τ1) * I2 R R ≤ γ * T2 m f + ∑ t ∈ range nU, C t * J2 (us t) (uz t) f f := by
  obtain ⟨A, B, AB, e, oA, oB, K⟩ := split2 Fs Fz scf P hf h0
  --> A B : F2;  AB : (I2 A) B = 0
  --> e : f = ∑ i ∈ range (ns * nz), (I2 (e2 nz g h i)) f • e2 nz g h i + (A + B)
  --> oA : ∀ (w : ℝ → ℝ), Slow w → ∀ (u : S ℝ), ∀ b < nz, ((J2 w o1) ((tens u) (h b))) A = 0
  --> oB : ∀ (w : ℝ → ℝ), Slow w → ∀ (u : S ℝ), ∀ a < ns, ((J2 o1 w) ((tens (g a)) u)) B = 0
  --> K : ((quad (ns * nz) (kron nz As dl) fun i => (I2 (e2 nz g h i)) f) + quad (ns * nz) (kron nz dl Az) fun i => (I2 (e2 nz g h i)) f) + (1 - l) * (((J2 o1 Θz) A) A + ((J2 Θs o1) B) B) + ((J2 cf o1) A) A ≤ T2 m f + τ * (2 * (I2 A) A + (I2 B) B)
  have one : ∀ x, 0 ≤ o1 x ∧ o1 x ≤ 1 := fun _ => ⟨zero_le_one, le_rfl⟩
  have cA {u w} (su : Slow u) (hu : ∀ x, 0 ≤ u x ∧ u x ≤ 1) (sw : Slow w) (hw : ∀ z, 1 ≤ w z * Θz z) {t} (ht : 0 < t) (C X) :=
    HI.le ((J2_hi su o1s X A).mul (-2 * C)) (((J2_hi su sw X X).mul (C ^ 2 / t)).add ((J2_hi o1s Fz.slow A A).mul t)) fun p => by
      --> pt : ∀ (s : ℝ), 0 < s → ∀ (z : ℝ), 0 ≤ θ * Θz z + γ * cf s ∧ (-∑ t ∈ range nU, C✝ t * (us t s * uz t z) - τ1) * (θ * Θz z + γ * cf s + θ * Θs s) ≤ (θ * Θz z + γ * cf s) * (θ * Θs s)
      --> u w : ℝ → ℝ;  su : Slow u;  hu : ∀ (x : ℝ), 0 ≤ u x ∧ u x ≤ 1;  sw : Slow w
      --> hw : ∀ (z : ℝ), 1 ≤ w z * Θz z;  t : ℝ;  ht : 0 < t;  C : ℝ;  X : F2;  p : ℝ × ℝ
      --> ⊢ -2 * C * (om 1 p.1 * u p.1 * o1 p.2 * (S.f X p * S.f A p)) ≤ C ^ 2 / t * (om 1 p.1 * u p.1 * w p.2 * (S.f X p * S.f X p)) + t * (om 1 p.1 * o1 p.1 * Θz p.2 * (S.f A p * S.f A p))
      simp only [o1]; /-> ⊢ -2 * C * (om 1 p.1 * u p.1 * 1 * (S.f X p * S.f A p)) ≤ … + t * (om 1 p.1 * 1 * Θz p.2 * (S.f A p * S.f A p)) -/ linear_combination om_le (s := p.1) fun _ => amgm' (Fz.pos p.2) (hw _) ht (hu p.1) C (X.f p) (A.f p)
  --> cA : ∀ {u w : ℝ → ℝ}, Slow u → (∀ (x : ℝ), 0 ≤ u x ∧ u x ≤ 1) → Slow w → (∀ (z : ℝ), 1 ≤ w z * Θz z) → ∀ {t : ℝ}, 0 < t → ∀ (C : ℝ) (X : F2), -2 * C * ((J2 u o1) X) A ≤ C ^ 2 / t * ((J2 u w) X) X + t * ((J2 o1 Θz) A) A
  have cB {u} (su : Slow u) (hu : ∀ x, 0 ≤ u x ∧ u x ≤ 1) {t} (ht : 0 < t) (C X) :=
    HI.le ((J2_hi o1s su X B).mul (-2 * C)) (((J2_hi sws su X X).mul (C ^ 2 / t)).add ((J2_hi Fs.slow o1s B B).mul t)) fun p => by
      --> pt : ∀ (s : ℝ), 0 < s → ∀ (z : ℝ), 0 ≤ θ * Θz z + γ * cf s ∧ (-∑ t ∈ range nU, C✝ t * (us t s * uz t z) - τ1) * (θ * Θz z + γ * cf s + θ * Θs s) ≤ (θ * Θz z + γ * cf s) * (θ * Θs s)
      --> u : ℝ → ℝ;  su : Slow u;  hu : ∀ (x : ℝ), 0 ≤ u x ∧ u x ≤ 1;  t : ℝ;  ht : 0 < t;  C : ℝ;  X : F2
      --> p : ℝ × ℝ
      --> ⊢ -2 * C * (om 1 p.1 * o1 p.1 * u p.2 * (S.f X p * S.f B p)) ≤ C ^ 2 / t * (om 1 p.1 * ws p.1 * u p.2 * (S.f X p * S.f X p)) + t * (om 1 p.1 * Θs p.1 * o1 p.2 * (S.f B p * S.f B p))
      simp only [o1]; /-> ⊢ -2 * C * (om 1 p.1 * 1 * u p.2 * (S.f X p * S.f B p)) ≤ … + t * (om 1 p.1 * Θs p.1 * 1 * (S.f B p * S.f B p)) -/ linear_combination om_le (s := p.1) fun s => amgm' (Fs.pos p.1) (hws _ s) ht (hu p.2) C (X.f p) (B.f p)
  --> cB : ∀ {u : ℝ → ℝ}, Slow u → (∀ (x : ℝ), 0 ≤ u x ∧ u x ≤ 1) → ∀ {t : ℝ}, 0 < t → ∀ (C : ℝ) (X : F2), -2 * C * ((J2 o1 u) X) B ≤ C ^ 2 / t * ((J2 ws u) X) X + t * ((J2 Θs o1) B) B
  have N0 := add_nonneg ((J2_pos (fun x => (one x).1) fun x => (Fz.pos x).le).nonneg A) ((J2_pos (fun x => (Fs.pos x).le) fun x => (one x).1).nonneg B)
  --> N0 : 0 ≤ ((J2 o1 Θz) A) A + ((J2 Θs o1) B) B
  have oA' {w} (s : Slow w) (u) (y : ℕ → ℝ) : J2 w o1 (tens u (∑ b ∈ range nz, y b • h b)) A = 0 := by
    simp only [map_sum (tens u), map_smul (tens u), bil_l]; /-> ⊢ ∑ i ∈ range nz, y i * ((J2 w o1) ((tens u) (h i))) A = 0 -/ exact sum_eq_zero fun b hb => by rw [oA w s u b (mem_range.1 hb), mul_zero]
  have oB' {w} (s : Slow w) (u) (y : ℕ → ℝ) : J2 o1 w (tens (∑ b ∈ range ns, y b • g b) u) B = 0 := by
    simp only [LinearMap.map_sum₂ tens, LinearMap.map_smul₂ tens, bil_l]; /-> ⊢ ∑ i ∈ range ns, y i * ((J2 o1 w) ((tens (g i)) u)) B = 0 -/ exact sum_eq_zero fun b hb => by rw [oB w s u b (mem_range.1 hb), mul_zero]
  refine ⟨_, A + B, N0, e, fun w sw hw F G y y' => ?_, ?_⟩
  --> w : ℝ → ℝ;  sw : Slow w;  hw : ∀ (z : ℝ), 1 ≤ w z * Θz z;  F G : S ℝ;  y y' : ℕ → ℝ
  --> ⊢ (I2 ((tens F) G)) (A + B) ^ 2 ≤ … * (((J2 o1 Θz) A) A + ((J2 Θs o1) B) B)
  · have := discrim_le_zero (a := I1 1 F F * J1 0 w (G - ∑ b ∈ range nz, y' b • h b) (G - ∑ b ∈ range nz, y' b • h b) +
          J1 1 ws (F - ∑ a ∈ range ns, y a • g a) (F - ∑ a ∈ range ns, y a • g a) * I1 0 G G) (b := 2 * I2 (tens F G) (A + B))
        (c := J2 o1 Θz A A + J2 Θs o1 B B) fun C => by
      --> pt : ∀ (s : ℝ), 0 < s → ∀ (z : ℝ), 0 ≤ θ * Θz z + γ * cf s ∧ (-∑ t ∈ range nU, C✝ t * (us t s * uz t z) - τ1) * (θ * Θz z + γ * cf s + θ * Θs s) ≤ (θ * Θz z + γ * cf s) * (θ * Θs s)
      --> C : ℝ  ⊢ 0 ≤ … * (C * C) + 2 * (I2 ((tens F) G)) (A + B) * C + …
      have a := cA o1s one sw hw one_pos C (tens F (G - ∑ b ∈ range nz, y' b • h b))
      --> a : -2 * C * ((J2 o1 o1) ((tens F) (G - ∑ b ∈ range nz, y' b • h b))) A ≤ C ^ 2 / 1 * ((J2 o1 w) ((tens F) (G - ∑ b ∈ range nz, y' b • h b))) ((tens F) (G - ∑ b ∈ range nz, y' b • h b)) + 1 * ((J2 o1 Θz) A) A
      have b := cB o1s one one_pos C (tens (F - ∑ a ∈ range ns, y a • g a) G)
      --> b : -2 * C * ((J2 o1 o1) ((tens (F - ∑ a ∈ range ns, y a • g a)) G)) B ≤ C ^ 2 / 1 * ((J2 ws o1) ((tens (F - ∑ a ∈ range ns, y a • g a)) G)) ((tens (F - ∑ a ∈ range ns, y a • g a)) G) + 1 * ((J2 Θs o1) B) B
      rw [J2_tens o1s sw, J1_one, map_sub (tens F), LinearMap.map_sub₂ (J2 _ _), oA' o1s] at a
      --> a : -2 * C * (((J2 o1 o1) ((tens F) G)) A - 0) ≤ C ^ 2 / 1 * (((I1 1) F) F * ((J1 0 w) (G - ∑ b ∈ range nz, y' b • h b)) (G - ∑ b ∈ range nz, y' b • h b)) + 1 * ((J2 o1 Θz) A) A
      rw [J2_tens sws o1s, J1_one, LinearMap.map_sub₂ tens, LinearMap.map_sub₂ (J2 _ _), oB' o1s] at b
      --> b : -2 * C * (((J2 o1 o1) ((tens F) G)) B - 0) ≤ C ^ 2 / 1 * (((J1 1 ws) (F - ∑ a ∈ range ns, y a • g a)) (F - ∑ a ∈ range ns, y a • g a) * ((I1 0) G) G) + 1 * ((J2 Θs o1) B) B
      rw [map_add, I2]; /-> ⊢ 0 ≤ … + 2 * (((J2 o1 o1) ((tens F) G)) A + ((J2 o1 o1) ((tens F) G)) B) * C + … -/ linear_combination a + b
    --> this : discrim (((I1 1) F) F * ((J1 0 w) (G - ∑ b ∈ range nz, y' b • h b)) (G - ∑ b ∈ range nz, y' b • h b) + ((J1 1 ws) (F - ∑ a ∈ range ns, y a • g a)) (F - ∑ a ∈ range ns, y a • g a) * ((I1 0) G) G) (2 * (I2 ((tens F) G)) (A + B)) (((J2 o1 Θz) A) A + ((J2 Θs o1) B) B) ≤ 0
    unfold discrim at this; /-> this : (2 * (I2 ((tens F) G)) (A + B)) ^ 2 - 4 * … * … ≤ 0 -/ linarith
  --> ⊢ … + … * (((J2 o1 Θz) A) A + ((J2 Θs o1) B) B) - (2 * γ * τ + τ1) * (I2 (A + B)) (A + B) ≤ …
  set c := fun i => I2 (e2 nz g h i) f
  --> ⊢ quad (ns * nz) … c + … - … ≤ …
  change f = ∑ i ∈ range (ns * nz), c i • e2 nz g h i + (A + B) at e
  clear_value c
  have U (t) (ht : t < nU) : C t * quad (ns * nz) (kron nz (Us t) (Uz t)) c - C t ^ 2 / lam t * (quad (ns * nz) (kron nz (Us t) (Rz t)) c +
      quad (ns * nz) (kron nz (Rs t) (Uz t)) c) - lam t * (J2 o1 Θz A A + J2 Θs o1 B B) + C t * J2 (us t) (uz t) (A + B) (A + B) ≤ C t * J2 (us t) (uz t) f f := by
    obtain ⟨s1, b1, u1, es, ys, r1, m1⟩ := hs t ht
    --> s1 : Slow (us t);  b1 : ∀ (x : ℝ), 0 ≤ us t x ∧ us t x ≤ 1
    --> u1 : ∀ a < ns, ∀ b < ns, Us t a b = ((J1 1 (us t)) (g a)) (g b);  es : ℕ → S ℝ;  ys : ℕ → ℕ → ℝ
    --> r1 : ∀ a < ns, ∀ (x : ℝ), us t x * (g a).f x = (es a + ∑ c ∈ range ns, ys a c • g c).f x
    --> m1 : ∀ a < ns, ∀ b < ns, Rs t a b = ((J1 1 ws) (es a)) (es b)
    obtain ⟨s2, b2, u2, ez, yz, r2, m2⟩ := hz t ht
    --> s2 : Slow (uz t);  b2 : ∀ (x : ℝ), 0 ≤ uz t x ∧ uz t x ≤ 1
    --> u2 : ∀ a < nz, ∀ b < nz, Uz t a b = ((J1 0 (uz t)) (h a)) (h b);  ez : ℕ → S ℝ;  yz : ℕ → ℕ → ℝ
    --> r2 : ∀ a < nz, ∀ (x : ℝ), uz t x * (h a).f x = (ez a + ∑ c ∈ range nz, yz a c • h c).f x
    --> m2 : ∀ a < nz, ∀ b < nz, Rz t a b = ((J1 0 (wz t)) (ez a)) (ez b)
    have a := cA s1 b1 (hwz t ht).1 (hwz t ht).2 (hl t ht) (C t) (∑ i ∈ range (ns * nz), c i • e2 nz g ez i)
    --> a : -2 * C t * ((J2 (us t) o1) (∑ i ∈ range (ns * nz), c i • e2 nz g ez i)) A ≤ C t ^ 2 / lam t * ((J2 (us t) (wz t)) (∑ i ∈ range (ns * nz), c i • e2 nz g ez i)) (∑ i ∈ range (ns * nz), c i • e2 nz g ez i) + lam t * ((J2 o1 Θz) A) A
    have b := cB s2 b2 (hl t ht) (C t) (∑ i ∈ range (ns * nz), c i • e2 nz es h i)
    --> b : -2 * C t * ((J2 o1 (uz t)) (∑ i ∈ range (ns * nz), c i • e2 nz es h i)) B ≤ C t ^ 2 / lam t * ((J2 ws (uz t)) (∑ i ∈ range (ns * nz), c i • e2 nz es h i)) (∑ i ∈ range (ns * nz), c i • e2 nz es h i) + lam t * ((J2 Θs o1) B) B
    have ea : J2 (us t) (uz t) (∑ i ∈ range (ns * nz), c i • e2 nz g h i) A = J2 (us t) o1 (∑ i ∈ range (ns * nz), c i • e2 nz g ez i) A := by
      rw [bil_l, bil_l]; refine sc fun i hi => congrArg _ ?_
      --> i : ℕ;  hi : i < ns * nz  ⊢ ((J2 (us t) (uz t)) (e2 nz g h i)) A = ((J2 (us t) o1) (e2 nz g ez i)) A
      rw [← add_zero (J2 _ o1 _ _), ← oA' s1 (g (i / nz)) (yz (i % nz)), ← LinearMap.map_add₂, e2, e2, ← map_add, ← (J2_hi s1 s2 _ _).e, ← (J2_hi s1 o1s _ _).e]
      --> ⊢ ∫ (x : ℝ × ℝ), om 1 x.1 * us t x.1 * uz t x.2 * (S.f ((tens (g (i / nz))) (h (i % nz))) x * S.f A x) = ∫ (x : ℝ × ℝ), om 1 x.1 * us t x.1 * o1 x.2 * (S.f ((tens (g (i / nz))) (ez (i % nz) + ∑ b ∈ range nz, yz (i % nz) b • h b)) x * S.f A x)
      exact ic fun p => by simp only [tens_f, ← r2 _ (dm_lt hi).2, o1]; /-> p : ℝ × ℝ  ⊢ om 1 p.1 * us t p.1 * uz t p.2 * ((g (i / nz)).f p.1 * (h (i % nz)).f p.2 * S.f A p) = om 1 p.1 * us t p.1 * 1 * ((g (i / nz)).f p.1 * (uz t p.2 * (h (i % nz)).f p.2) * S.f A p) -/ ring
    have eb : J2 (us t) (uz t) (∑ i ∈ range (ns * nz), c i • e2 nz g h i) B = J2 o1 (uz t) (∑ i ∈ range (ns * nz), c i • e2 nz es h i) B := by
      rw [bil_l, bil_l]; refine sc fun i hi => congrArg _ ?_
      --> i : ℕ;  hi : i < ns * nz  ⊢ ((J2 (us t) (uz t)) (e2 nz g h i)) B = ((J2 o1 (uz t)) (e2 nz es h i)) B
      rw [← add_zero (J2 o1 _ _ _), ← oB' s2 (h (i % nz)) (ys (i / nz)), ← LinearMap.map_add₂, e2, e2, ← LinearMap.map_add₂, ← (J2_hi s1 s2 _ _).e, ← (J2_hi o1s s2 _ _).e]
      --> ⊢ ∫ (x : ℝ × ℝ), om 1 x.1 * us t x.1 * uz t x.2 * (S.f ((tens (g (i / nz))) (h (i % nz))) x * S.f B x) = ∫ (x : ℝ × ℝ), om 1 x.1 * o1 x.1 * uz t x.2 * (S.f ((tens (es (i / nz) + ∑ b ∈ range ns, ys (i / nz) b • g b)) (h (i % nz))) x * S.f B x)
      exact ic fun p => by simp only [tens_f, ← r1 _ (dm_lt hi).1, o1]; /-> p : ℝ × ℝ  ⊢ om 1 p.1 * us t p.1 * uz t p.2 * ((g (i / nz)).f p.1 * (h (i % nz)).f p.2 * S.f B p) = om 1 p.1 * 1 * uz t p.2 * (us t p.1 * (g (i / nz)).f p.1 * (h (i % nz)).f p.2 * S.f B p) -/ ring
    rw [kq s1 s2 u1 u2, kq s1 (hwz t ht).1 u1 m2, kq sws s2 m1 u2, e]
    generalize ∑ i ∈ range (ns * nz), c i • e2 nz g h i = p at *
    --> p : F2;  e : f = p + (A + B)
    --> ea : ((J2 (us t) (uz t)) p) A = ((J2 (us t) o1) (∑ i ∈ range (ns * nz), c i • e2 nz g ez i)) A
    --> eb : ((J2 (us t) (uz t)) p) B = ((J2 o1 (uz t)) (∑ i ∈ range (ns * nz), c i • e2 nz es h i)) B
    --> ⊢ C t * ((J2 (us t) (uz t)) p) p - C t ^ 2 / lam t * (((J2 (us t) (wz t)) (∑ i ∈ range (ns * nz), c i • e2 nz g ez i)) (∑ i ∈ range (ns * nz), c i • e2 nz g ez i) + ((J2 ws (uz t)) (∑ i ∈ range (ns * nz), c i • e2 nz es h i)) (∑ i ∈ range (ns * nz), c i • e2 nz es h i)) - … + … ≤ C t * ((J2 (us t) (uz t)) (p + (A + B))) (p + (A + B))
    simp only [map_add, LinearMap.add_apply]
    --> ⊢ … + C t * (((J2 (us t) (uz t)) A) A + ((J2 (us t) (uz t)) B) A + (((J2 (us t) (uz t)) A) B + ((J2 (us t) (uz t)) B) B)) ≤ C t * (((J2 (us t) (uz t)) p) p + (((J2 (us t) (uz t)) A) p + ((J2 (us t) (uz t)) B) p) + (((J2 (us t) (uz t)) p) A + (((J2 (us t) (uz t)) A) A + ((J2 (us t) (uz t)) B) A) + (((J2 (us t) (uz t)) p) B + (((J2 (us t) (uz t)) A) B + ((J2 (us t) (uz t)) B) B))))
    rw [← ea] at a; rw [← eb] at b
    --> b : -2 * C t * ((J2 (us t) (uz t)) p) B ≤ …;  a : -2 * C t * ((J2 (us t) (uz t)) p) A ≤ …
    have sy (X) : J2 (us t) (uz t) X p = J2 (us t) (uz t) p X := J_symm _ _ _
    simp only [sy A, sy B]; /-> ⊢ … ≤ C t * (((J2 (us t) (uz t)) p) p + (((J2 (us t) (uz t)) p) A + ((J2 (us t) (uz t)) p) B) + …) -/ linarith
  have U := sle U
  --> U : ∑ i ∈ range nU, (C i * quad (ns * nz) (kron nz (Us i) (Uz i)) c - C i ^ 2 / lam i * (quad (ns * nz) (kron nz (Us i) (Rz i)) c + quad (ns * nz) (kron nz (Rs i) (Uz i)) c) - lam i * … + C i * ((J2 (us i) (uz i)) (A + B)) (A + B)) ≤ ∑ i ∈ range nU, C i * ((J2 (us i) (uz i)) f) f
  have V := HI.le (((HI.sum (range nU) fun t ht => (J2_hi (hs t (mem_range.1 ht)).1 (hz t (mem_range.1 ht)).1 (A + B) (A + B)).mul (C t)).mul (-1)).sub
      ((J2_hi o1s o1s (A + B) (A + B)).mul τ1)) ((((J2_hi o1s Fz.slow A A).add (J2_hi Fs.slow o1s B B)).mul θ).add ((J2_hi scf o1s A A).mul γ)) fun p => by
    --> p : ℝ × ℝ
    --> ⊢ -1 * ∑ i ∈ range nU, C i * (om 1 p.1 * us i p.1 * uz i p.2 * (S.f (A + B) p * S.f (A + B) p)) - τ1 * (om 1 p.1 * o1 p.1 * o1 p.2 * (S.f (A + B) p * S.f (A + B) p)) ≤ θ * (om 1 p.1 * o1 p.1 * Θz p.2 * (S.f A p * S.f A p) + om 1 p.1 * Θs p.1 * o1 p.2 * (S.f B p * S.f B p)) + γ * (om 1 p.1 * cf p.1 * o1 p.2 * (S.f A p * S.f A p))
    rw [show ∑ t ∈ range nU, C t * (om 1 p.1 * us t p.1 * uz t p.2 * ((A + B).f p * (A + B).f p)) = om 1 p.1 * ((A + B).f p * (A + B).f p) * ∑ t ∈ range nU, C t * (us t p.1 * uz t p.2) by
      rw [mul_sum]; /-> ⊢ … = ∑ i ∈ range nU, … * (C i * (us i p.1 * uz i p.2)) -/ exact sc fun _ _ => by ring]
    --> ⊢ -1 * (om 1 p.1 * (S.f (A + B) p * S.f (A + B) p) * ∑ t ∈ range nU, C t * (us t p.1 * uz t p.2)) - … ≤ …
    simp only [o1, S.add_f]
    --> ⊢ -1 * (om 1 p.1 * ((S.f A p + S.f B p) * (S.f A p + S.f B p)) * …) - τ1 * (om 1 p.1 * 1 * 1 * ((S.f A p + S.f B p) * (S.f A p + S.f B p))) ≤ θ * (om 1 p.1 * 1 * Θz p.2 * (S.f A p * S.f A p) + om 1 p.1 * Θs p.1 * 1 * (S.f B p * S.f B p)) + γ * (om 1 p.1 * cf p.1 * 1 * (S.f A p * S.f A p))
    linear_combination om_le (s := p.1) fun s => harm2 (pt _ s p.2).1 (mul_pos hθ (Fs.pos _)) (pt _ s p.2).2 (A.f p) (B.f p)
  --> V : -1 * ∑ i ∈ range nU, C i * ((J2 (us i) (uz i)) (A + B)) (A + B) - τ1 * ((J2 o1 o1) (A + B)) (A + B) ≤ θ * (((J2 o1 Θz) A) A + ((J2 Θs o1) B) B) + γ * ((J2 cf o1) A) A
  rw [sum_add_distrib, sum_sub_distrib, ← sum_mul] at U
  --> U : ∑ x ∈ range nU, (C x * quad (ns * nz) (kron nz (Us x) (Uz x)) c - C x ^ 2 / lam x * (quad (ns * nz) (kron nz (Us x) (Rz x)) c + quad (ns * nz) (kron nz (Rs x) (Uz x)) c)) - (∑ i ∈ range nU, lam i) * … + ∑ x ∈ range nU, C x * ((J2 (us x) (uz x)) (A + B)) (A + B) ≤ …
  simp only [quad_add, quad_mul, quad_sum, quad_sub]
  --> ⊢ γ * (quad (ns * nz) (kron nz As dl) c + quad (ns * nz) (kron nz dl Az) c) + ∑ x ∈ range nU, (C x * quad (ns * nz) (kron nz (Us x) (Uz x)) c - C x ^ 2 / lam x * (quad (ns * nz) (kron nz (Us x) (Rz x)) c + quad (ns * nz) (kron nz (Rs x) (Uz x)) c)) + … - … ≤ …
  have K := mul_le_mul_of_nonneg_left K hγ
  --> K : γ * (… + ((J2 cf o1) A) A) ≤ γ * (T2 m f + τ * (2 * (I2 A) A + (I2 B) B))
  have := mul_nonneg (mul_nonneg hγ hτ) (I2_pos.nonneg B)
  --> this : 0 ≤ γ * τ * (I2 B) B
  have r : I2 (A + B) (A + B) = I2 A A + I2 B B := by bsimp; rw [I2_pos.symm B A, AB]; /-> ⊢ (I2 A) A + 0 + (0 + (I2 B) B) = (I2 A) A + (I2 B) B -/ ring
  rw [← I2, r] at V; rw [r]; /-> V : … - τ1 * ((I2 A) A + (I2 B) B) ≤ …  ⊢ … - (2 * γ * τ + τ1) * ((I2 A) A + (I2 B) B) ≤ … -/ linarith
end HF
end
end

-- Module Mx
section
noncomputable section
namespace HF
open QM Finset Numerics Real
variable {V : Type*} [AddCommGroup V] [Module ℝ V]
/-- A linear combination. -/
def lc (n : ℕ) (c : ℕ → ℝ) (u : ℕ → V) : V := ∑ a ∈ range n, c a • u a
theorem lc_l (B : Bil V) {n c} {u : ℕ → V} {v} {f : ℕ → ℝ} (h : ∀ a < n, f a = B (u a) v) : ∑ a ∈ range n, c a * f a = B (lc n c u) v := by
  rw [lc, bil_l]; /-> ⊢ ∑ a ∈ range n, c a * f a = ∑ i ∈ range n, c i * (B (u i)) v -/ exact sc fun a ha => by rw [h a ha]
theorem lc_r (B : Bil V) {n c} {u : ℕ → V} {v} {f : ℕ → ℝ} (h : ∀ a < n, f a = B v (u a)) : ∑ a ∈ range n, c a * f a = B v (lc n c u) := by
  rw [lc, bil_r]; /-> ⊢ ∑ a ∈ range n, c a * f a = ∑ i ∈ range n, c i * (B v) (u i) -/ exact sc fun a ha => by rw [h a ha]
theorem lc_lc (n m) (c : ℕ → ℝ) (d : ℕ → ℕ → ℝ) (u : ℕ → V) : lc n c (fun i => lc m (d i) u) = lc m (fun a => ∑ i ∈ range n, c i * d i a) u := by
  simp only [lc, smul_sum, sum_smul, mul_smul]; exact sum_comm
theorem lc_map {W : Type*} [AddCommGroup W] [Module ℝ W] (L : V →ₗ[ℝ] W) (n c) (u : ℕ → V) : L (lc n c u) = lc n c fun a => L (u a) := by simp [lc]
theorem lc_cg {n} {c d : ℕ → ℝ} {u v : ℕ → V} (h : ∀ a < n, c a = d a) (k : ∀ a < n, u a = v a) : lc n c u = lc n d v := sc fun a ha => by rw [h a ha, k a ha]
theorem lc_add (n) (c d : ℕ → ℝ) (u : ℕ → V) : lc n (fun a => c a + d a) u = lc n c u + lc n d u := by simp [lc, add_smul, sum_add_distrib]
theorem lc_sub (n) (c d : ℕ → ℝ) (u : ℕ → V) : lc n (fun a => c a - d a) u = lc n c u - lc n d u := by simp [lc, sub_smul]
theorem lc_mul (n) (k : ℝ) (d : ℕ → ℝ) (u : ℕ → V) : lc n (fun a => k * d a) u = k • lc n d u := by simp [lc, smul_sum, mul_smul]
theorem lc_sum (n m) (d : ℕ → ℕ → ℝ) (u : ℕ → V) : lc n (fun a => ∑ i ∈ range m, d i a) u = ∑ i ∈ range m, lc n (d i) u := by
  simp only [lc, sum_smul]; /-> ⊢ ∑ x ∈ range n, ∑ i ∈ range m, d i x • u x = ∑ i ∈ range m, ∑ a ∈ range n, d i a • u a -/ exact sum_comm
theorem lc_one {n i} (h : i < n) (k : ℝ) (u : ℕ → V) : lc n (fun a => if i = a then k else 0) u = k • u i := by simp [lc, h]

theorem chol_tab {B : Bil V} (hB : ∀ u v, B u v = B v u) {n m : ℕ} {u : ℕ → V} {C0 C L G : ℕ → ℕ → ℝ}
    (hG : ∀ i < n, ∀ j < n, G i j = B (lc m (C0 i) u) (lc m (C0 j) u))
    (hL : ∀ i < n, ∀ j ≤ i, L i j = if j < i then (G i j - ∑ k ∈ range j, L i k * L j k) / L j j else √(G i j - ∑ k ∈ range j, L i k * L i k))
    (h0 : ∀ i < n, 0 < L i i) (hC : ∀ i < n, ∀ a < m, C i a = (C0 i a - ∑ k ∈ range i, L i k * C k a) / L i i) :
    Ortho B (range n) fun i => lc m (C i) u := by
  refine ortho_chol hB n (fun i => lc m (C0 i) u) _ L (fun i hi j hj => ?_) (fun i hi => (h0 i hi).ne') fun i hi => ?_
  --> i : ℕ;  hi : i < n;  j : ℕ;  hj : j ≤ i
  --> ⊢ L i j * L j j = (B (lc m (C0 i) u)) (lc m (C0 j) u) - ∑ k ∈ range j, L i k * L j k
  · rw [← hG i hi j (by omega)]
    --> ⊢ L i j * L j j = G i j - ∑ k ∈ range j, L i k * L j k
    have e := hL i hi j hj
    --> e : L i j = if j < i then (G i j - ∑ k ∈ range j, L i k * L j k) / L j j else √(G i j - ∑ k ∈ range j, L i k * L i k)
    rcases hj.lt_or_eq with c | rfl
    --> c : j < i
    · rw [if_pos c] at e; /-> e : L i j = (G i j - ∑ k ∈ range j, L i k * L j k) / L j j -/ exact (eq_div_iff (h0 j (by omega)).ne').1 e
    --> hi : j < n;  hj : j ≤ j
    --> e : L j j = if j < j then (G j j - ∑ k ∈ range j, L j k * L j k) / L j j else √(G j j - ∑ k ∈ range j, L j k * L j k)
    --> ⊢ L j j * L j j = G j j - ∑ k ∈ range j, L j k * L j k
    · rw [if_neg (lt_irrefl _)] at e
      --> e : L j j = √(G j j - ∑ k ∈ range j, L j k * L j k)
      have := h0 j hi
      --> this : 0 < L j j
      rw [e] at this ⊢; /-> this : 0 < √(G j j - ∑ k ∈ range j, L j k * L j k)  ⊢ √(G j j - ∑ k ∈ range j, L j k * L j k) * √(G j j - ∑ k ∈ range j, L j k * L j k) = … -/ exact mul_self_sqrt (sqrt_pos.1 this).le
  --> i : ℕ;  hi : i < n  ⊢ L i i • lc m (C i) u = lc m (C0 i) u - ∑ k ∈ range i, L i k • lc m (C k) u
  · rw [← lc, lc_lc, ← lc_sub, ← lc_mul]
    --> ⊢ lc m (fun a => L i i * C i a) u = lc m (fun a => C0 i a - ∑ i_1 ∈ range i, L i i_1 * C i_1 a) u
    exact lc_cg (fun a ha => by rw [hC i hi a ha, mul_div_cancel₀ _ (h0 i hi).ne']) fun _ _ => rfl

def resid (B : Bil V) (n : ℕ) (p d : ℕ → V) (F : V) : V := F - lc n (fun a => B F (p a)) d
theorem resid_eq {B : Bil V} (hB : ∀ u v, B u v = B v u) {n : ℕ} {p d : ℕ → V} {Z X : ℕ → ℕ → ℝ} (hd : ∀ a < n, d a = lc n (Z a) p)
    (hX : ∀ a < n, ∀ c < n, X a c = Z a c + Z c a - B (d a) (d c)) (F G : V) :
    B (resid B n p d F) (resid B n p d G) = B F G - ∑ a ∈ range n, B F (p a) * ∑ c ∈ range n, X a c * B G (p c) := by
  have k (F G) : B G (lc n (fun a => B F (p a)) d) = ∑ a ∈ range n, ∑ c ∈ range n, B F (p a) * (Z a c * B G (p c)) := by
    rw [lc, bil_r]; /-> ⊢ ∑ i ∈ range n, (B F) (p i) * (B G) (d i) = ∑ a ∈ range n, ∑ c ∈ range n, (B F) (p a) * (Z a c * (B G) (p c)) -/ exact sc fun a ha => by rw [hd a ha, lc, bil_r, mul_sum]
  simp only [resid, map_sub, LinearMap.sub_apply]
  --> ⊢ (B F) G - (B (lc n (fun a => (B F) (p a)) d)) G - ((B F) (lc n (fun a => (B G) (p a)) d) - (B (lc n (fun a => (B F) (p a)) d)) (lc n (fun a => (B G) (p a)) d)) = …
  rw [hB (lc ..) G, k F G, k G F, lc, lc, bil_sum, sum_comm (f := fun a c => B G (p a) * _), sub_sub]
  --> ⊢ (B F) G - (∑ a ∈ range n, ∑ c ∈ range n, (B F) (p a) * (Z a c * (B G) (p c)) + (∑ y ∈ range n, ∑ x ∈ range n, (B G) (p x) * (Z x y * (B F) (p y)) - ∑ i ∈ range n, ∑ j ∈ range n, (B F) (p i) * (B (d i)) (d j) * (B G) (p j))) = …
  simp only [← sum_sub_distrib, ← sum_add_distrib, mul_sum]
  --> ⊢ (B F) G - ∑ x ∈ range n, ∑ x_1 ∈ range n, ((B F) (p x) * (Z x x_1 * (B G) (p x_1)) + ((B G) (p x_1) * (Z x_1 x * (B F) (p x)) - (B F) (p x) * (B (d x)) (d x_1) * (B G) (p x_1))) = (B F) G - ∑ x ∈ range n, ∑ i ∈ range n, (B F) (p x) * (X x i * (B G) (p i))
  congr 1; /-> ⊢ ∑ x ∈ range n, ∑ x_1 ∈ range n, ((B F) (p x) * (Z x x_1 * (B G) (p x_1)) + ((B G) (p x_1) * (Z x_1 x * (B F) (p x)) - (B F) (p x) * (B (d x)) (d x_1) * (B G) (p x_1))) = ∑ x ∈ range n, ∑ i ∈ range n, (B F) (p x) * (X x i * (B G) (p i)) -/ exact sc fun a ha => sc fun c hc => by rw [hX a ha c hc]; /-> a : ℕ;  ha : a < n;  c : ℕ;  hc : c < n  ⊢ (B F) (p a) * (Z a c * (B G) (p c)) + ((B G) (p c) * (Z c a * (B F) (p a)) - (B F) (p a) * (B (d a)) (d c) * (B G) (p c)) = (B F) (p a) * ((Z a c + Z c a - (B (d a)) (d c)) * (B G) (p c)) -/ ring

theorem poincare_psd {κ m N n : ℕ} {X θ q w μ : ℕ → ℝ} {τ ε : ℝ} {g : ℕ → S ℝ} {Bm D Z ZD : ℕ → ℕ → ℝ} (hX : ∀ i < N + 1, X i < X (i + 1)) (hD : ∀ i < N + 1, Dom κ (X i))
    (hm : m ≠ 0 → κ = 1) (hτ : 0 < τ) (e0 : 0 ≤ ε) (e1 : ε ≤ 1)
    (hq : ∀ i, q i = (if m = 0 then 0 else (m : ℝ) ^ 2 / (2 * X (i + 1) ^ 2)) + 2 * τ - θ i)
    (hw : ∀ i, w i = q i + ε / (X (i + 1) - X i) ^ 2) (w0 : ∀ i < N + 1, 0 < w i) (hμ : ∀ i, C0 κ (X i) (X (i + 1)) = μ i)
    (hB : ∀ a < n, ∀ i < N + 1, Bm a i = C1 κ (X i) (X (i + 1)) (g a))
    (hD' : ∀ a < n, ∀ c < n, D a c = J1 κ (stp (N + 1) X (1 / τ) fun i => 1 / w i) (g a) (g c) - ∑ i ∈ range (N + 1), 1 / (μ i * w i) * (Bm a i * Bm c i))
    (hZ : ∀ i < N + 1, ∀ c < n, ZD i c = 2 * Bm c i - ∑ a ∈ range n, Z i a * D a c)
    (P : psd (N + 1) fun i j => (1 - ε) * (if i ≤ j + 1 ∧ j ≤ i + 1 then ∑ k ∈ range N, if k ≤ i ∧ i ≤ k + 1 then (X (k + 1) ^ κ) ^ 2 / (μ k + μ (k + 1)) * ((dl (k + 1) i - dl k i) * (dl (k + 1) j - dl k j)) else 0 else 0)
      + (if i = j then q i * μ i else 0) + ∑ c ∈ range n, ZD i c * Z j c)
    (r : S ℝ) (r0 : m ≠ 0 → r.f 0 = 0) (o : ∀ a < n, I1 κ (g a) r = 0) : J1 κ (stp (N + 1) X τ θ) r r ≤ T1 κ m r r + 2 * τ * I1 κ r r := by
  obtain ⟨v, hv⟩ : ∃ v : ℕ → ℝ, ∀ i < N + 1, C1 κ (X i) (X (i + 1)) r = C0 κ (X i) (X (i + 1)) * v i :=
    ⟨fun i => C1 κ (X i) (X (i + 1)) r / C0 κ (X i) (X (i + 1)), fun i hi => (mul_div_cancel₀ _ (C0_pos (hD i hi) (hX i hi)).ne').symm⟩
  let y (a) := ∑ i ∈ range (N + 1), v i * Z i a
  have M := poincare hX hD hm hτ e0 e1 hq hw w0 r (lc n y g) r0 (by rw [← lc_l _ fun a ha => (o a ha).symm]; simp) v hv
  have P := psd_congr P (B := fun i j => (1 - ε) * ∑ k ∈ range N, (X (k + 1) ^ κ) ^ 2 / (μ k + μ (k + 1)) * ((dl (k + 1) i - dl k i) * (dl (k + 1) j - dl k j))
      + (if i = j then q i * μ i else 0) + ∑ c ∈ range n, ZD i c * Z j c) (fun i _ j _ => by
    --> i : ℕ;  x✝¹ : i < N + 1;  j : ℕ;  x✝ : j < N + 1  ⊢ (long)
    congr 3; split_ifs with h
    --> h : i ≤ j + 1 ∧ j ≤ i + 1
    --> ⊢ (∑ k ∈ range N, if k ≤ i ∧ i ≤ k + 1 then (X (k + 1) ^ κ) ^ 2 / (μ k + μ (k + 1)) * ((dl (k + 1) i - dl k i) * (dl (k + 1) j - dl k j)) else 0) = ∑ k ∈ range N, (X (k + 1) ^ κ) ^ 2 / (μ k + μ (k + 1)) * ((dl (k + 1) i - dl k i) * (dl (k + 1) j - dl k j))
    · refine sc fun k _ => ite_eq_left_iff.2 fun h => ?_
      --> k : ℕ;  x✝ : k < N;  h : ¬(k ≤ i ∧ i ≤ k + 1)
      --> ⊢ 0 = (X (k + 1) ^ κ) ^ 2 / (μ k + μ (k + 1)) * ((dl (k + 1) i - dl k i) * (dl (k + 1) j - dl k j))
      simp [dl, show k + 1 ≠ i by omega, show k ≠ i by omega]
    --> h : ¬(i ≤ j + 1 ∧ j ≤ i + 1)
    --> ⊢ 0 = ∑ k ∈ range N, (X (k + 1) ^ κ) ^ 2 / (μ k + μ (k + 1)) * ((dl (k + 1) i - dl k i) * (dl (k + 1) j - dl k j))
    · refine (sum_eq_zero fun k _ => ?_).symm
      --> k : ℕ;  x✝ : k ∈ range N
      --> ⊢ (X (k + 1) ^ κ) ^ 2 / (μ k + μ (k + 1)) * ((dl (k + 1) i - dl k i) * (dl (k + 1) j - dl k j)) = 0
      unfold dl; split_ifs <;> first | omega | simp) v
  have out (n) (a b x : ℕ → ℝ) : quad n (fun i j => a i * b j) x = (∑ i ∈ range n, x i * a i) * ∑ i ∈ range n, x i * b i := by
    rw [sum_mul_sum]; /-> ⊢ quad n (fun i j => a i * b j) x = ∑ i ∈ range n, ∑ j ∈ range n, x i * a i * (x j * b j) -/ exact sc fun _ _ => sc fun _ _ => by ring
  rw [← quad, quad_add, quad_add, quad_mul, quad_sum, quad_sum] at P
  --> P : 0 ≤ (1 - ε) * ∑ a ∈ range N, quad (N + 1) (fun i j => (X (a + 1) ^ κ) ^ 2 / (μ a + μ (a + 1)) * ((dl (a + 1) i - dl a i) * (dl (a + 1) j - dl a j))) v + quad (N + 1) (fun i j => if i = j then q i * μ i else 0) v + ∑ a ∈ range n, quad (N + 1) (fun i j => ZD i a * Z j a) v
  simp only [quad_mul] at P; simp only [out] at P
  --> P : 0 ≤ (1 - ε) * ∑ x ∈ range N, (X (x + 1) ^ κ) ^ 2 / (μ x + μ (x + 1)) * ((∑ i ∈ range (N + 1), v i * (dl (x + 1) i - dl x i)) * ∑ i ∈ range (N + 1), v i * (dl (x + 1) i - dl x i)) + … + ∑ x ∈ range n, (∑ i ∈ range (N + 1), v i * ZD i x) * ∑ i ∈ range (N + 1), v i * Z i x
  have cG (i) (hi : i < N + 1) : C1 κ (X i) (X (i + 1)) (lc n y g) = ∑ a ∈ range n, y a * Bm a i := by
    rw [lc_map]; /-> ⊢ (lc n y fun a => (C1 κ (X i) (X (i + 1))) (g a)) = ∑ a ∈ range n, y a * Bm a i -/ exact sc fun a ha => by rw [hB a ha i hi]; /-> a : ℕ;  ha : a < n  ⊢ y a • (fun a => (C1 κ (X i) (X (i + 1))) (g a)) a = y a * (C1 κ (X i) (X (i + 1))) (g a) -/ rfl
  have a : ∑ c ∈ range n, (∑ i ∈ range (N + 1), v i * ZD i c) * y c = 2 * ∑ i ∈ range (N + 1), v i * C1 κ (X i) (X (i + 1)) (lc n y g) - quad n D y := by
    rw [sc (n := N + 1) fun i hi => by rw [cG i hi, mul_sum], sum_comm, quad, sum_comm (f := fun i j => y i * D i j * y j), mul_sum, ← sum_sub_distrib]
    --> ⊢ … = ∑ x ∈ range n, (2 * ∑ x_1 ∈ range (N + 1), v x_1 * (y x * Bm x x_1) - ∑ x_1 ∈ range n, y x_1 * D x_1 x * y x)
    refine sc fun c hc => ?_
    --> c : ℕ;  hc : c < n
    --> ⊢ … = 2 * ∑ x ∈ range (N + 1), v x * (y c * Bm c x) - ∑ x ∈ range n, y x * D x c * y c
    rw [sc fun i hi => by rw [hZ i hi c hc]]
    --> ⊢ (∑ i ∈ range (N + 1), v i * (2 * Bm c i - ∑ a ∈ range n, Z i a * D a c)) * y c = …
    generalize y c = t
    --> t : ℝ  ⊢ … * t = 2 * ∑ x ∈ range (N + 1), v x * (t * Bm c x) - ∑ x ∈ range n, y x * D x c * t
    simp only [y, sum_mul]; rw [sum_comm, mul_sum, ← sum_sub_distrib]
    --> ⊢ ∑ i ∈ range (N + 1), … * t = ∑ x ∈ range (N + 1), (2 * (v x * (t * Bm c x)) - ∑ x_1 ∈ range n, v x * Z x x_1 * D x_1 c * t)
    refine sc fun i _ => ?_
    --> i : ℕ;  x✝ : i < N + 1  ⊢ … = 2 * (v i * (t * Bm c i)) - ∑ x ∈ range n, v i * Z i x * D x c * t
    simp only [mul_assoc (v i), ← sum_mul, ← mul_sum]; /-> ⊢ v i * (… * t) = 2 * (v i * (t * Bm c i)) - v i * ((∑ i_1 ∈ range n, Z i i_1 * D i_1 c) * t) -/ ring
  have b : quad n D y = J1 κ (stp (N + 1) X (1 / τ) fun i => 1 / w i) (lc n y g) (lc n y g) - ∑ i ∈ range (N + 1), C1 κ (X i) (X (i + 1)) (lc n y g) ^ 2 / (μ i * w i) := by
    rw [show quad n D y = quad n _ y from sc fun a ha => sc fun c hc => congrArg (y a * · * y c) (hD' a ha c hc), quad_sub, quad_bil _ g g fun _ _ _ _ => rfl, quad_sum]
    --> ⊢ (… (∑ a ∈ range n, y a • g a)) (∑ a ∈ range n, y a • g a) - ∑ a ∈ range (N + 1), quad n (fun a_1 c => 1 / (μ a * w a) * (Bm a_1 a * Bm c a)) y = ((J1 κ (stp (N + 1) X (1 / τ) fun i => 1 / w i)) (lc n y g)) (lc n y g) - …
    congr 1; /-> ⊢ ∑ a ∈ range (N + 1), quad n (fun a_1 c => 1 / (μ a * w a) * (Bm a_1 a * Bm c a)) y = ∑ i ∈ range (N + 1), (C1 κ (X i) (X (i + 1))) (lc n y g) ^ 2 / (μ i * w i) -/ exact sc fun i hi => by rw [quad_mul, out, cG i hi]; /-> i : ℕ;  hi : i < N + 1  ⊢ 1 / (μ i * w i) * ((∑ i_1 ∈ range n, y i_1 * Bm i_1 i) * ∑ i_1 ∈ range n, y i_1 * Bm i_1 i) = (∑ a ∈ range n, y a * Bm a i) ^ 2 / (μ i * w i) -/ ring
  have c : quad (N + 1) (fun i j => if i = j then q i * μ i else 0) v = ∑ i ∈ range (N + 1), q i * μ i * v i ^ 2 := sc fun i hi => by
    --> i : ℕ;  hi : i < N + 1
    --> ⊢ ∑ j ∈ range (N + 1), v i * (fun i j => if i = j then q i * μ i else 0) i j * v j = q i * μ i * v i ^ 2
    simp only [mul_ite, ite_mul, mul_zero, zero_mul, sum_ite_eq, mem_range, hi, if_true]; /-> ⊢ v i * (q i * μ i) * v i = q i * μ i * v i ^ 2 -/ ring
  have d (k) (hk : k < N) : ∑ i ∈ range (N + 1), v i * (dl (k + 1) i - dl k i) = v (k + 1) - v k := by simp [mul_sub, dl, hk, hk.le]
  rw [a, b, c, sc (n := N) fun k hk => by rw [d k hk, ← sq]] at P
  --> P : 0 ≤ (1 - ε) * ∑ i ∈ range N, (X (i + 1) ^ κ) ^ 2 / (μ i + μ (i + 1)) * (v (i + 1) - v i) ^ 2 + ∑ i ∈ range (N + 1), q i * μ i * v i ^ 2 + (2 * ∑ i ∈ range (N + 1), v i * (C1 κ (X i) (X (i + 1))) (lc n y g) - (((J1 κ (stp (N + 1) X (1 / τ) fun i => 1 / w i)) (lc n y g)) (lc n y g) - ∑ i ∈ range (N + 1), (C1 κ (X i) (X (i + 1))) (lc n y g) ^ 2 / (μ i * w i)))
  simp only [hμ] at M; unfold J1 at *; linarith

theorem gersh {n nl : ℕ} {A : ℕ → ℕ → ℝ} (s : ∀ i j, A i j = A j i) {ix lo : ℕ → ℕ} {w d : ℕ → ℝ} (hix : ∀ l < nl, ix l < n)
    (hlo : ∀ i < n, lo i = ∑ l ∈ range nl, if ix l = i then 1 else 0) (h : ∀ i < n, lo i ≤ 1 ∧ 0 < w i)
    (hd : ∀ i < n, d i = (∑ j ∈ range n, if i = j ∨ lo i * lo j = 1 then 0 else |A i j| * w j) / w i) (k : ℕ → ℝ)
    (hh : ∀ i < n, lo i = 1 ∨ d i + k i ≤ A i i) (c : ℕ → ℝ) :
    (∀ f : ℕ → ℝ, ∑ l ∈ range nl, f (ix l) = ∑ i ∈ range n, lo i * f i) ∧
    quad nl (fun l l' => A (ix l) (ix l') - if l = l' then d (ix l) + k (ix l) else 0) (fun l => c (ix l)) + ∑ i ∈ range n, k i * c i ^ 2 ≤ quad n A c := by
  have E (f : ℕ → ℝ) : ∑ l ∈ range nl, f (ix l) = ∑ i ∈ range n, lo i * f i := by
    rw [sc (n := n) fun i hi => by rw [hlo i hi]]; push_cast
    --> ⊢ ∑ l ∈ range nl, f (ix l) = ∑ x ∈ range n, (∑ x_1 ∈ range nl, if ix x_1 = x then 1 else 0) * f x
    simp only [sum_mul]; rw [sum_comm]; /-> ⊢ ∑ l ∈ range nl, f (ix l) = ∑ y ∈ range nl, ∑ x ∈ range n, (if ix y = x then 1 else 0) * f x -/ exact sc fun l hl => by simp [hix l hl]
  refine ⟨E, ?_⟩
  --> ⊢ (quad nl (fun l l' => A (ix l) (ix l') - if l = l' then d (ix l) + k (ix l) else 0) fun l => c (ix l)) + ∑ i ∈ range n, k i * c i ^ 2 ≤ quad n A c
  let B (i j) := if i = j ∨ lo i * lo j = 1 then 0 else |A i j| * w j
  have K (i) (hi : i < n) (j) (hj : j < n) : lo i * (lo j * (c i * A i j * c j)) + (if i = j then (1 - lo i) * A i i * c i ^ 2 else 0)
      - B i j * (c i ^ 2 / w i) / 2 - B j i * (c j ^ 2 / w j) / 2 ≤ c i * A i j * c j := by
    have a := h i hi; have b := h j hj
    --> a : lo i ≤ 1 ∧ 0 < w i;  b : lo j ≤ 1 ∧ 0 < w j
    have am : -(|A i j| * w j * (c i ^ 2 / w i) / 2) - |A i j| * w i * (c j ^ 2 / w j) / 2 ≤ c i * A i j * c j := by
      have := a.2; have := b.2
      --> this✝ : 0 < w i;  this : 0 < w j
      field_simp
      --> ⊢ |A i j| * (-(w j ^ 2 * c i ^ 2) - w i ^ 2 * c j ^ 2) ≤ w j * c i * w i * 2 * c j * A i j
      rcases abs_cases (A i j) with ⟨e, p⟩ | ⟨e, p⟩ <;> rw [e]
      --> e : |A i j| = A i j;  p : 0 ≤ A i j
      --> ⊢ A i j * (-(w j ^ 2 * c i ^ 2) - w i ^ 2 * c j ^ 2) ≤ w j * c i * w i * 2 * c j * A i j
      · nlinarith only [mul_nonneg p (sq_nonneg (w j * c i + w i * c j))]
      --> e : |A i j| = -A i j;  p : A i j < 0
      --> ⊢ -A i j * (-(w j ^ 2 * c i ^ 2) - w i ^ 2 * c j ^ 2) ≤ w j * c i * w i * 2 * c j * A i j
      · nlinarith only [mul_nonneg (neg_nonneg.2 p.le) (sq_nonneg (w j * c i - w i * c j))]
    by_cases e : i = j
    --> e : i = j
    · subst e; rcases Nat.le_one_iff_eq_zero_or_eq_one.1 a.1 with p | p <;> simp [B, p]; /-> hj : i < n;  b : lo i ≤ 1 ∧ 0 < w i;  am : -(|A i i| * w i * (c i ^ 2 / w i) / 2) - |A i i| * w i * (c i ^ 2 / w i) / 2 ≤ c i * A i i * c i;  p : lo i = 0  ⊢ A i i * c i ^ 2 ≤ c i * A i i * c i -/ linarith
    --> e : ¬i = j
    rcases Nat.le_one_iff_eq_zero_or_eq_one.1 a.1 with p | p <;> rcases Nat.le_one_iff_eq_zero_or_eq_one.1 b.1 with q | q <;>
      simp [B, p, q, e, Ne.symm e, s j i] <;> linarith
  refine le_trans ?_ (sle fun i hi => sle (K i hi))
  --> ⊢ … ≤ ∑ i ∈ range n, ∑ i_1 ∈ range n, ((↑(lo i) * (↑(lo i_1) * (c i * A i i_1 * c i_1)) + if i = i_1 then (1 - ↑(lo i)) * A i i * c i ^ 2 else 0) - B i i_1 * (c i ^ 2 / w i) / 2 - B i_1 i * (c i_1 ^ 2 / w i_1) / 2)
  rw [quad_sub, quad_diagonal]
  --> ⊢ (quad nl (fun l l' => A (ix l) (ix l')) fun l => c (ix l)) - ∑ i ∈ range nl, (d (ix i) + k (ix i)) * c (ix i) ^ 2 + ∑ i ∈ range n, k i * c i ^ 2 ≤ …
  simp only [sum_sub_distrib]; rw [sum_comm (f := fun i j => B j i * _ / 2), quad, E fun i => ∑ l ∈ range nl, c i * A i (ix l) * c (ix l), E fun i => (d i + k i) * c i ^ 2]
  --> ⊢ ∑ i ∈ range n, ↑(lo i) * ∑ l ∈ range nl, c i * A i (ix l) * c (ix l) - ∑ i ∈ range n, ↑(lo i) * ((d i + k i) * c i ^ 2) + ∑ i ∈ range n, k i * c i ^ 2 ≤ ∑ x ∈ range n, ∑ x_1 ∈ range n, (↑(lo x) * (↑(lo x_1) * (c x * A x x_1 * c x_1)) + if x = x_1 then (1 - ↑(lo x)) * A x x * c x ^ 2 else 0) - ∑ x ∈ range n, ∑ x_1 ∈ range n, B x x_1 * (c x ^ 2 / w x) / 2 - ∑ y ∈ range n, ∑ x ∈ range n, B y x * (c y ^ 2 / w y) / 2
  simp only [← sum_sub_distrib (s := range n) (f := fun i => ∑ j ∈ range n, _)]
  --> ⊢ … ≤ ∑ x ∈ range n, (∑ j ∈ range n, (↑(lo x) * (↑(lo j) * (c x * A x j * c j)) + if x = j then (1 - ↑(lo x)) * A x x * c x ^ 2 else 0) - …) - …
  rw [← sum_sub_distrib, ← sum_sub_distrib, ← sum_add_distrib]
  --> ⊢ ∑ x ∈ range n, (↑(lo x) * ∑ l ∈ range nl, c x * A x (ix l) * c (ix l) - ↑(lo x) * ((d x + k x) * c x ^ 2) + k x * c x ^ 2) ≤ ∑ x ∈ range n, (… - … - ∑ x_1 ∈ range n, B x x_1 * (c x ^ 2 / w x) / 2)
  refine sle fun i hi => ?_
  --> i : ℕ;  hi : i < n
  --> ⊢ ↑(lo i) * ∑ l ∈ range nl, c i * A i (ix l) * c (ix l) - ↑(lo i) * ((d i + k i) * c i ^ 2) + k i * c i ^ 2 ≤ ∑ j ∈ range n, (↑(lo i) * (↑(lo j) * (c i * A i j * c j)) + if i = j then (1 - ↑(lo i)) * A i i * c i ^ 2 else 0) - ∑ x ∈ range n, B i x * (c i ^ 2 / w i) / 2 - ∑ x ∈ range n, B i x * (c i ^ 2 / w i) / 2
  rw [E fun j => c i * A i j * c j, sum_add_distrib, ← mul_sum, sum_ite_eq, if_pos (mem_range.2 hi), ← sum_div, ← sum_mul,
    show (∑ j ∈ range n, B i j) * (c i ^ 2 / w i) = d i * c i ^ 2 by rw [hd i hi]; /-> ⊢ … = (∑ j ∈ range n, if i = j ∨ lo i * lo j = 1 then 0 else |A i j| * w j) / w i * c i ^ 2 -/ ring]
  --> ⊢ ↑(lo i) * ∑ i_1 ∈ range n, ↑(lo i_1) * (c i * A i i_1 * c i_1) - ↑(lo i) * ((d i + k i) * c i ^ 2) + k i * c i ^ 2 ≤ ↑(lo i) * ∑ i_1 ∈ range n, ↑(lo i_1) * (c i * A i i_1 * c i_1) + (1 - ↑(lo i)) * A i i * c i ^ 2 - d i * c i ^ 2 / 2 - d i * c i ^ 2 / 2
  rcases Nat.le_one_iff_eq_zero_or_eq_one.1 (h i hi).1 with p | p <;> rw [p] <;> push_cast
  --> p : lo i = 0
  --> ⊢ 0 * … - 0 * ((d i + k i) * c i ^ 2) + k i * c i ^ 2 ≤ 0 * … + (1 - 0) * A i i * c i ^ 2 - d i * c i ^ 2 / 2 - d i * c i ^ 2 / 2
  · linarith [mul_le_mul_of_nonneg_right ((hh i hi).resolve_left (by omega)) (sq_nonneg (c i))]
  --> p : lo i = 1
  --> ⊢ 1 * … - 1 * ((d i + k i) * c i ^ 2) + k i * c i ^ 2 ≤ 1 * … + (1 - 1) * A i i * c i ^ 2 - d i * c i ^ 2 / 2 - d i * c i ^ 2 / 2
  · linarith

/-- Extracts the assertions of a module. -/
macro "facts " ns:ident* " of " M:ident : command => do
  let mut out := #[]
  let mut t ← `(h)
  let h := t
  for n in ns do
    out := out.push (← `(def $n := fun $h : $M => And.left $t))
    t ← `(And.right $t)
  return ⟨Lean.mkNullNode out⟩
end HF
end
end

-- Module Tw
section
noncomputable section
namespace HF
open QM Finset Numerics Real
theorem poincare2 {κ m N : ℕ} {X θ q w : ℕ → ℝ} {τ ε : ℝ} (hX : ∀ i < N + 1, X i < X (i + 1)) (hD : ∀ i < N + 1, Dom κ (X i))
    (hm : m ≠ 0 → κ = 1) (hτ : 0 < τ) (e0 : 0 ≤ ε) (e1 : ε ≤ 1)
    (hq : ∀ i, q i = (if m = 0 then 0 else (m : ℝ) ^ 2 / (2 * X (i + 1) ^ 2)) + 2 * τ - θ i)
    (hw : ∀ i, w i = q i + ε / (X (i + 1) - X i) ^ 2) (w0 : ∀ i < N + 1, 0 < w i)
    (r G : S ℝ) (r0 : m ≠ 0 → r.f 0 = 0) (v : ℕ → ℝ)
    (hv : ∀ i < N + 1, C1 κ (X i) (X (i + 1)) r = C0 κ (X i) (X (i + 1)) * v i) :
    (1 - ε) * ∑ i ∈ range N, (X (i + 1) ^ κ) ^ 2 / (C0 κ (X i) (X (i + 1)) + C0 κ (X (i + 1)) (X (i + 1 + 1))) * (v (i + 1) - v i) ^ 2
      + ∑ i ∈ range (N + 1), q i * C0 κ (X i) (X (i + 1)) * v i ^ 2 + 2 * ∑ i ∈ range (N + 1), v i * C1 κ (X i) (X (i + 1)) G
      - (J (fun x => om κ x * stp (N + 1) X (1 / τ) (fun i => 1 / w i) x) G G
        - ∑ i ∈ range (N + 1), C1 κ (X i) (X (i + 1)) G ^ 2 / (C0 κ (X i) (X (i + 1)) * w i))
      + J (fun x => om κ x * stp (N + 1) X τ θ x) r r ≤ T1 κ m r r + 2 * τ * I1 κ r r + 2 * I1 κ G r := …  -- left out, as it's much like another proof


structure Fc2 (κ m n : ℕ) (g gm : ℕ → S ℝ) (Θ : ℝ → ℝ) (A : ℕ → ℕ → ℝ) (τ : ℝ) : Prop where
  orth : Ortho (I1 κ) (range n) g
  slow : Slow Θ
  pos : ∀ x, 0 < Θ x
  span : ∀ a u, I1 κ (gm a) (prj κ n g u) = 0
  main : ∀ u : S ℝ, (m ≠ 0 → u.f 0 = 0) → quad n A (fun a => I1 κ (g a) u) +
    J1 κ Θ (u - lc n (fun a => I1 κ (g a) u) gm) (u - lc n (fun a => I1 κ (g a) u) gm) ≤ T1 κ m u u + τ * I1 κ u u
section
variable {V : Type*} [AddCommGroup V] [Module ℝ V]
theorem lc_addv (n c) (u v : ℕ → V) : lc n c (fun a => u a + v a) = lc n c u + lc n c v := by simp [lc, sum_add_distrib]
theorem lc_subv (n c) (u v : ℕ → V) : lc n c (fun a => u a - v a) = lc n c u - lc n c v := by simp [lc, smul_sub]
theorem quad_lc (B : Bil V) (n) (u v : ℕ → V) (c) : quad n (fun a b => B (u a) (v b)) c = B (lc n c u) (lc n c v) := quad_bil B u v (fun _ _ _ _ => rfl) c
theorem lc_lin (L : V →ₗ[ℝ] ℝ) {n c} {u : ℕ → V} {f : ℕ → ℝ} (h : ∀ a < n, f a = L (u a)) : ∑ a ∈ range n, c a * f a = L (lc n c u) := by
  rw [lc_map]; exact sc fun a ha => by rw [h a ha]; rfl
def rk1 (L : V →ₗ[ℝ] ℝ) : Bil V := (LinearMap.mul ℝ ℝ).compl₁₂ L L
theorem rk1_eq (L : V →ₗ[ℝ] ℝ) (u v) : rk1 L u v = L u * L v := rfl
end
theorem quad_out (n) (a b x : ℕ → ℝ) : quad n (fun i j => a i * b j) x = (∑ i ∈ range n, x i * a i) * ∑ i ∈ range n, x i * b i := by
  rw [sum_mul_sum]; exact sc fun _ _ => sc fun _ _ => by ring
theorem quad_cg {n} {A B : ℕ → ℕ → ℝ} (h : ∀ a < n, ∀ b < n, A a b = B a b) (c) : quad n A c = quad n B c := sc fun a ha => sc fun b hb => by rw [h a ha b hb]
def Dv (κ N : ℕ) (X μ w : ℕ → ℝ) (τ : ℝ) : Bil (S ℝ) := J1 κ (stp (N + 1) X (1 / τ) fun i => 1 / w i) - ∑ i ∈ range (N + 1), (1 / (μ i * w i)) • rk1 (C1 κ (X i) (X (i + 1)))
theorem Dv_eq (κ N X μ w τ u v) : Dv κ N X μ w τ u v = J1 κ (stp (N + 1) X (1 / τ) fun i => 1 / w i) u v -
    ∑ i ∈ range (N + 1), 1 / (μ i * w i) * (C1 κ (X i) (X (i + 1)) u * C1 κ (X i) (X (i + 1)) v) := by
  simp only [Dv, LinearMap.sub_apply, LinearMap.sum_apply, LinearMap.smul_apply, rk1_eq, smul_eq_mul]
theorem fc2_of {κ m N n : ℕ} {X θ q w μ : ℕ → ℝ} {τ ε : ℝ} {g gm gn LM GY GZ H : ℕ → S ℝ} {A PV W Q : ℕ → ℕ → ℝ} (hX : ∀ i < N + 1, X i < X (i + 1)) (hD : ∀ i < N + 1, Dom κ (X i))
    (hm : m ≠ 0 → κ = 1) (hτ : 0 < τ) (e0 : 0 ≤ ε) (e1 : ε ≤ 1)
    (hq : ∀ i, q i = (if m = 0 then 0 else (m : ℝ) ^ 2 / (2 * X (i + 1) ^ 2)) + 2 * τ - θ i)
    (hw : ∀ i, w i = q i + ε / (X (i + 1) - X i) ^ 2) (w0 : ∀ i < N + 1, 0 < w i) (t0 : ∀ i < N + 1, 0 < θ i) (hμ : ∀ i, C0 κ (X i) (X (i + 1)) = μ i)
    (o : Ortho (I1 κ) (range n) g) (s1 : ∀ a u, I1 κ (gm a) (prj κ n g u) = 0) (s2 : ∀ a u, I1 κ (GY a) (prj κ n g u) = 0) (s3 : ∀ a u, I1 κ (GZ a) (prj κ n g u) = 0)
    (hn : ∀ a < n, gn a = g a - gm a) (hH : H = fun a => GY a + LM a) (g0 : m ≠ 0 → ∀ a, (gm a).f 0 = 0)
    (hL : ∀ a, ∀ u : S ℝ, (m ≠ 0 → u.f 0 = 0) → T1 κ m (gm a) u = I1 κ (LM a) u)
    (hV : ∀ i < N + 1, ∀ j < N + 1, PV i j = 2 * C1 κ (X i) (X (i + 1)) (GZ j) - Dv κ N X μ w τ (GZ i) (GZ j))
    (hW : ∀ i < N + 1, ∀ a < n, W i a = Dv κ N X μ w τ (GZ i) (H a) + I1 κ (GZ i) (gn a) - C1 κ (X i) (X (i + 1)) (H a))
    (hQ : ∀ a < n, ∀ b < n, Q a b = I1 κ (LM a) (gm b) + 2 * τ * (I1 κ (gm a) (g b) + I1 κ (gm a) (gn b)) - 2 * I1 κ (GY a) (gn b) - Dv κ N X μ w τ (H a) (H b) - A a b)
    (P : psd (N + 1 + n) fun i j => if i < N + 1 then (if j < N + 1 then (1 - ε) * (if i ≤ j + 1 ∧ j ≤ i + 1 then ∑ k ∈ range N, if k ≤ i ∧ i ≤ k + 1 then (X (k + 1) ^ κ) ^ 2 / (μ k + μ (k + 1)) * ((dl (k + 1) i - dl k i) * (dl (k + 1) j - dl k j)) else 0 else 0)
      + (if i = j then q i * μ i else 0) + PV i j else W i (j - (N + 1))) else (if j < N + 1 then W j (i - (N + 1)) else Q (i - (N + 1)) (j - (N + 1)))) :
    Fc2 κ m n g gm (stp (N + 1) X τ θ) A (2 * τ) := by
  refine ⟨o, stp_slow .., fun x => ?_, s1, fun u hu => ?_⟩
  --> x : ℝ  ⊢ 0 < stp (N + 1) X τ θ x
  · obtain ⟨i, _, _, _, d⟩ := stp_cell hX x
    --> i : ℕ;  left✝² : i < N + 1 + 2;  left✝¹ : 0 < i → X (i - 1) ≤ x;  left✝ : i ≤ N + 1 → x ≤ X i
    --> d : ∀ (c : ℝ) (w : ℕ → ℝ), stp (N + 1) X c w x = if i = 0 ∨ N + 1 < i then c else w (i - 1)
    rw [d]; split_ifs
    --> h✝ : i = 0 ∨ N + 1 < i  ⊢ 0 < τ
    exacts [hτ, t0 _ (by omega)]
  --> u : S ℝ;  hu : m ≠ 0 → u.f 0 = 0
  --> ⊢ (quad n A fun a => ((I1 κ) (g a)) u) + ((J1 κ (stp (N + 1) X τ θ)) (u - lc n (fun a => ((I1 κ) (g a)) u) gm)) (u - lc n (fun a => ((I1 κ) (g a)) u) gm) ≤ ((T1 κ m) u) u + 2 * τ * ((I1 κ) u) u
  set c := fun a => I1 κ (g a) u
  --> ⊢ quad n A c + ((J1 κ (stp (N + 1) X τ θ)) (u - lc n c gm)) (u - lc n c gm) ≤ …
  set r := u - lc n c gm with hr
  --> ⊢ quad n A c + ((J1 κ (stp (N + 1) X τ θ)) r) r ≤ ((T1 κ m) u) u + 2 * τ * ((I1 κ) u) u
  have p0 (h : m ≠ 0) : (lc n c gm).f 0 = 0 := by rw [lc, S.sum_f]; /-> ⊢ ∑ i ∈ range n, (c i • gm i).f 0 = 0 -/ exact sum_eq_zero fun a ha => by simp [g0 h a]
  have r0 (h : m ≠ 0) : r.f 0 = 0 := by rw [hr, S.sub_f, p0 h, hu h, sub_self]
  obtain ⟨v, hv⟩ : ∃ v : ℕ → ℝ, ∀ i < N + 1, C1 κ (X i) (X (i + 1)) r = C0 κ (X i) (X (i + 1)) * v i :=
    ⟨fun i => C1 κ (X i) (X (i + 1)) r / C0 κ (X i) (X (i + 1)), fun i hi => (mul_div_cancel₀ _ (C0_pos (hD i hi) (hX i hi)).ne').symm⟩
  have M := poincare2 hX hD hm hτ e0 e1 hq hw w0 r (lc (N + 1) v GZ + lc n c H) r0 v hv
  have P := psd_schur (C := W) (B := Q) P v c
  --> P : 2 * ∑ i ∈ range (N + 1), ∑ j ∈ range n, v i * W i j * c j ≤ quad (N + 1) (fun i j => …) v + quad n Q c
  rw [quad_cg (n := N + 1) (B := fun i j => (1 - ε) * ∑ k ∈ range N, (X (k + 1) ^ κ) ^ 2 / (μ k + μ (k + 1)) * ((dl (k + 1) i - dl k i) * (dl (k + 1) j - dl k j))
      + (if i = j then q i * μ i else 0) + PV i j) (fun i _ j _ => by
    --> i : ℕ;  x✝¹ : i < N + 1;  j : ℕ;  x✝ : j < N + 1
    --> ⊢ (((1 - ε) * if i ≤ j + 1 ∧ j ≤ i + 1 then ∑ k ∈ range N, if k ≤ i ∧ i ≤ k + 1 then (X (k + 1) ^ κ) ^ 2 / (μ k + μ (k + 1)) * ((dl (k + 1) i - dl k i) * (dl (k + 1) j - dl k j)) else 0 else 0) + if i = j then q i * μ i else 0) + PV i j = ((1 - ε) * ∑ k ∈ range N, (X (k + 1) ^ κ) ^ 2 / (μ k + μ (k + 1)) * ((dl (k + 1) i - dl k i) * (dl (k + 1) j - dl k j)) + if i = j then q i * μ i else 0) + PV i j
    congr 3; split_ifs with h
    --> h : i ≤ j + 1 ∧ j ≤ i + 1  ⊢ (∑ k ∈ range N, …) = …
    · refine sc fun k _ => ite_eq_left_iff.2 fun h => ?_
      --> k : ℕ;  x✝ : k < N;  h : ¬(k ≤ i ∧ i ≤ k + 1)
      --> ⊢ 0 = (X (k + 1) ^ κ) ^ 2 / (μ k + μ (k + 1)) * ((dl (k + 1) i - dl k i) * (dl (k + 1) j - dl k j))
      simp [dl, show k + 1 ≠ i by omega, show k ≠ i by omega]
    --> h : ¬(i ≤ j + 1 ∧ j ≤ i + 1)
    --> ⊢ 0 = ∑ k ∈ range N, (X (k + 1) ^ κ) ^ 2 / (μ k + μ (k + 1)) * ((dl (k + 1) i - dl k i) * (dl (k + 1) j - dl k j))
    · refine (sum_eq_zero fun k _ => ?_).symm
      --> k : ℕ;  x✝ : k ∈ range N
      --> ⊢ (X (k + 1) ^ κ) ^ 2 / (μ k + μ (k + 1)) * ((dl (k + 1) i - dl k i) * (dl (k + 1) j - dl k j)) = 0
      unfold dl; split_ifs <;> first | omega | simp), quad_add, quad_add, quad_mul, quad_sum, quad_cg hV, quad_cg hQ] at P
  simp only [quad_sub, quad_add, quad_mul, quad_lc] at P; simp only [quad_out] at P
  have a : quad (N + 1) (fun i j => C1 κ (X i) (X (i + 1)) (GZ j)) v = ∑ i ∈ range (N + 1), v i * C1 κ (X i) (X (i + 1)) (lc (N + 1) v GZ) :=
    sc fun i _ => by rw [← lc_lin _ fun _ _ => rfl, mul_sum]; /-> i : ℕ;  x✝ : i < N + 1  ⊢ ∑ j ∈ range (N + 1), v i * (fun i j => (C1 κ (X i) (X (i + 1))) (GZ j)) i j * v j = ∑ i_1 ∈ range (N + 1), v i * (v i_1 * (C1 κ (X i) (X (i + 1))) (GZ i_1)) -/ exact sc fun _ _ => by ring
  have b : ∑ i ∈ range (N + 1), ∑ j ∈ range n, v i * W i j * c j = Dv κ N X μ w τ (lc (N + 1) v GZ) (lc n c H) + I1 κ (lc (N + 1) v GZ) (lc n c gn) -
      ∑ i ∈ range (N + 1), v i * C1 κ (X i) (X (i + 1)) (lc n c H) := by
    simp only [lc, bil_sum]; simp only [map_sum, map_smul, smul_eq_mul, mul_sum, ← sum_add_distrib, ← sum_sub_distrib]
    --> ⊢ … = ∑ x ∈ range (N + 1), ∑ x_1 ∈ range n, (v x * ((Dv κ N X μ w τ) (GZ x)) (H x_1) * c x_1 + v x * ((I1 κ) (GZ x)) (gn x_1) * c x_1 - v x * (c x_1 * (C1 κ (X x) (X (x + 1))) (H x_1)))
    exact sc fun i hi => sc fun a ha => by rw [hW i hi a ha]; /-> i : ℕ;  hi : i < N + 1;  a : ℕ;  ha : a < n  ⊢ v i * (((Dv κ N X μ w τ) (GZ i)) (H a) + ((I1 κ) (GZ i)) (gn a) - (C1 κ (X i) (X (i + 1))) (H a)) * c a = v i * ((Dv κ N X μ w τ) (GZ i)) (H a) * c a + v i * ((I1 κ) (GZ i)) (gn a) * c a - v i * (c a * (C1 κ (X i) (X (i + 1))) (H a)) -/ ring
  have c' : quad (N + 1) (fun i j => if i = j then q i * μ i else 0) v = ∑ i ∈ range (N + 1), q i * μ i * v i ^ 2 := sc fun i hi => by
    --> i : ℕ;  hi : i < N + 1
    --> ⊢ ∑ j ∈ range (N + 1), v i * (fun i j => if i = j then q i * μ i else 0) i j * v j = q i * μ i * v i ^ 2
    simp only [mul_ite, ite_mul, mul_zero, zero_mul, sum_ite_eq, mem_range, hi, if_true]; ring
  have d (k) (hk : k < N) : ∑ i ∈ range (N + 1), v i * (dl (k + 1) i - dl k i) = v (k + 1) - v k := by simp [mul_sub, dl, hk, hk.le]
  rw [a, b, c', sc (n := N) fun k hk => by rw [d k hk, ← sq]] at P
  have D := Dv_eq κ N X μ w τ (lc (N + 1) v GZ + lc n c H) (lc (N + 1) v GZ + lc n c H)
  --> D : ((Dv κ N X μ w τ) (lc (N + 1) v GZ + lc n c H)) (lc (N + 1) v GZ + lc n c H) = ((J1 κ (stp (N + 1) X (1 / τ) fun i => 1 / w i)) (lc (N + 1) v GZ + lc n c H)) (lc (N + 1) v GZ + lc n c H) - ∑ i ∈ range (N + 1), 1 / (μ i * w i) * ((C1 κ (X i) (X (i + 1))) (lc (N + 1) v GZ + lc n c H) * (C1 κ (X i) (X (i + 1))) (lc (N + 1) v GZ + lc n c H))
  simp only [show ∀ a b : ℝ, 1 / a * (b * b) = b ^ 2 / a from fun _ _ => by ring] at D
  --> D : … = … - ∑ x ∈ range (N + 1), (C1 κ (X x) (X (x + 1))) (lc (N + 1) v GZ + lc n c H) ^ 2 / (μ x * w x)
  rw [LinearMap.map_add₂ (Dv ..), map_add (Dv κ N X μ w τ _), map_add (Dv κ N X μ w τ _), show Dv κ N X μ w τ (lc n c H) (lc (N + 1) v GZ) = Dv κ N X μ w τ (lc (N + 1) v GZ) (lc n c H) by
    rw [Dv_eq, Dv_eq, J1, J_symm]; simp only [mul_comm (C1 _ _ _ (lc n c H))]] at D
  --> D : ((Dv κ N X μ w τ) (lc (N + 1) v GZ)) (lc (N + 1) v GZ) + ((Dv κ N X μ w τ) (lc (N + 1) v GZ)) (lc n c H) + (((Dv κ N X μ w τ) (lc (N + 1) v GZ)) (lc n c H) + ((Dv κ N X μ w τ) (lc n c H)) (lc n c H)) = …
  simp only [hμ] at M
  rw [sc (f := fun i => v i * C1 κ (X i) (X (i + 1)) (_ + _)) fun i _ => by rw [map_add, mul_add], sum_add_distrib] at M
  have eg : lc n c gn = lc n c g - lc n c gm := by rw [← lc_subv]; /-> ⊢ lc n c gn = lc n c fun a => g a - gm a -/ exact lc_cg (fun _ _ => rfl) hn
  have sp {G : ℕ → S ℝ} (s : ∀ a u, I1 κ (G a) (prj κ n g u) = 0) (k x) : I1 κ (lc k x G) r = I1 κ (lc k x G) (lc n c gn) := by
    rw [← sub_eq_zero, ← map_sub, eg, hr, sub_sub_sub_cancel_right, ← lc_l (v := u - lc n c g) _ fun a _ => (s a u).symm]; /-> ⊢ ∑ a ∈ range k, x a * 0 = 0 -/ simp
  have L (x : S ℝ) (h : m ≠ 0 → x.f 0 = 0) : T1 κ m (lc n c gm) x = I1 κ (lc n c LM) x := by rw [lc, bil_l]; /-> ⊢ ∑ i ∈ range n, c i * ((T1 κ m) (gm i)) x = ((I1 κ) (lc n c LM)) x -/ exact lc_l _ fun a _ => hL a x h
  have eH : I1 κ (lc (N + 1) v GZ + lc n c H) r = I1 κ (lc (N + 1) v GZ) r + I1 κ (lc n c GY) r + I1 κ (lc n c LM) r := by rw [hH, lc_addv]; bsimp; /-> ⊢ ((I1 κ) (lc (N + 1) v GZ)) r + (((I1 κ) (lc n c GY)) r + ((I1 κ) (lc n c LM)) r) = … -/ ring
  have t := congrArg (fun u => T1 κ m u u + 2 * τ * I1 κ u u) (show u = lc n c gm + r by simp [r])
  --> t : ((T1 κ m) u) u + 2 * τ * ((I1 κ) u) u = ((T1 κ m) (lc n c gm + r)) (lc n c gm + r) + 2 * τ * ((I1 κ) (lc n c gm + r)) (lc n c gm + r)
  have eg' := congrArg (I1 κ (lc n c gm)) eg
  --> eg' : ((I1 κ) (lc n c gm)) (lc n c gn) = ((I1 κ) (lc n c gm)) (lc n c g - lc n c gm)
  rw [map_sub] at eg'
  --> eg' : ((I1 κ) (lc n c gm)) (lc n c gn) = ((I1 κ) (lc n c gm)) (lc n c g) - ((I1 κ) (lc n c gm)) (lc n c gm)
  simp only [map_add, LinearMap.add_apply, T1_symm κ m r (lc ..), (I1_pos κ).symm r (lc ..), sp s1, L _ r0, L _ p0] at t
  --> t : … = ((I1 κ) (lc n c LM)) (lc n c gm) + ((I1 κ) (lc n c LM)) r + (((I1 κ) (lc n c LM)) r + ((T1 κ m) r) r) + 2 * τ * (((I1 κ) (lc n c gm)) (lc n c gm) + ((I1 κ) (lc n c gm)) (lc n c gn) + (((I1 κ) (lc n c gm)) (lc n c gn) + ((I1 κ) r) r))
  rw [sp s2, sp s3] at eH; rw [eg'] at t P
  --> eH : … = ((I1 κ) (lc (N + 1) v GZ)) (lc n c gn) + ((I1 κ) (lc n c GY)) (lc n c gn) + ((I1 κ) (lc n c LM)) r
  --> t : … = … + 2 * τ * (((I1 κ) (lc n c gm)) (lc n c gm) + (((I1 κ) (lc n c gm)) (lc n c g) - ((I1 κ) (lc n c gm)) (lc n c gm)) + (((I1 κ) (lc n c gm)) (lc n c g) - ((I1 κ) (lc n c gm)) (lc n c gm) + ((I1 κ) r) r))
  unfold J1 at *; /-> D : … = ((J fun x => om κ x * stp (N + 1) X (1 / τ) (fun i => 1 / w i) x) (lc (N + 1) v GZ + lc n c H)) (lc (N + 1) v GZ + lc n c H) - …  ⊢ quad n A c + ((J fun x => om κ x * stp (N + 1) X τ θ x) r) r ≤ ((T1 κ m) u) u + 2 * τ * ((I1 κ) u) u -/ linarith

variable {m ns nz : ℕ} {g h gs hs : ℕ → S ℝ} {Θs Θz ω : ℝ → ℝ} {As Az : ℕ → ℕ → ℝ} {τ : ℝ}
theorem psd_int {P : ℕ → ℕ → ℝ} (p : psd ns P) {w} (s : Slow w) (h : ∀ x, 0 ≤ w x) (r : ℕ → S ℝ) : 0 ≤ ∑ a ∈ range ns, ∑ b ∈ range ns, P a b * J1 0 w (r a) (r b) :=
  psd_trace p (fun x => le_of_le_of_eq ((J_pos fun x => mul_nonneg (om_nn 0 x) (h x)).nonneg _) (quad_lc (J1 0 w) ns r r x).symm) fun _ _ _ _ => J_symm ..
theorem split3 (Fs : Fc2 1 m ns g gs Θs As τ) (Fz : Fc2 0 0 nz h hs Θz Az τ) (hτ : 0 ≤ τ) (sω : Slow ω) (P : psd ns As)
    (Pω : psd ns fun a b => dl a b - J1 1 ω (gs a) (gs b)) {f : F2} (hf : Test f.f) (h0 : m ≠ 0 → ∀ z, f.f (0, z) = 0) :
    ∃ A A' B : F2, J2 ω Θz A' A' ≤ J2 o1 Θz A A ∧ f = ∑ i ∈ range (ns * nz), I2 (e2 nz g h i) f • e2 nz gs hs i + (A' + B) ∧
      (∀ F G, I2 (tens F G) f = I2 (tens F G) (∑ i ∈ range (ns * nz), I2 (e2 nz g h i) f • e2 nz g h i) + I2 (tens F (prj 0 nz h G)) A + I2 (tens (prj 1 ns g F) G) B) ∧
      quad (ns * nz) (kron nz As dl) (fun i => I2 (e2 nz g h i) f) + quad (ns * nz) (kron nz dl Az) (fun i => I2 (e2 nz g h i) f) +
        (J2 o1 Θz A A + J2 Θs o1 B B) ≤ T2 m f + 2 * τ * I2 f f := by
  choose ca h1 h2 using fun a => coef_ex hf (g a)
  --> ca : ℕ → S ℝ;  h1 : ∀ (a : ℕ) (z : ℝ), (ca a).f z = ((I1 1) (g a)) (sl hf z)
  --> h2 : ∀ (a : ℕ) (z : ℝ), (D1 (ca a)).f z = ((I1 1) (g a)) (sl ⋯ z)
  have key (w) (s : Slow w) (u a) : J2 o1 w (tens (g a) u) f = J1 0 w u (ca a) := by
    rw [← (J2_hi o1s s _ _).fub.e, J1_def _ s]; refine ic fun z => ?_
    --> z : ℝ
    --> ⊢ ∫ (s : ℝ), om 1 (s, z).1 * o1 (s, z).1 * w (s, z).2 * (S.f ((tens (g a)) u) (s, z) * S.f f (s, z)) = om 0 z * w z * (u.f z * (ca a).f z)
    rw [h1, I1_def, ← integral_const_mul, ← integral_const_mul]; exact ic fun s => by simp [sl, o1, om]; ring
  have hc (a b) : I2 (tens (g a) (h b)) f = I1 0 (h b) (ca a) := by rw [I2, key _ o1s, J1_one]
  let r (a) := prj 0 nz h (ca a)
  let r' (a) := ca a - lc nz (fun b => I1 0 (h b) (ca a)) hs
  let A := ∑ a ∈ range ns, tens (g a) (r' a)
  let B := f - ∑ a ∈ range ns, tens (gs a) (ca a)
  have AA {w w'} (s : Slow w) (s' : Slow w') (g : ℕ → S ℝ) : J2 w w' (∑ a ∈ range ns, tens (g a) (r' a)) (∑ a ∈ range ns, tens (g a) (r' a)) = ∑ a ∈ range ns, ∑ b ∈ range ns, J1 1 w (g a) (g b) * J1 0 w' (r' a) (r' b) := by
    rw [LinearMap.map_sum₂]; /-> ⊢ ∑ i ∈ range ns, ((J2 w w') ((tens (g i)) (r' i))) … = … -/ simp only [map_sum, J2_tens s s']
  have A1 : J2 o1 Θz A A = ∑ a ∈ range ns, J1 0 Θz (r' a) (r' a) := by
    rw [AA o1s Fz.slow, J1_one]; refine sum_congr rfl fun a ha => ?_
    --> a : ℕ;  ha : a ∈ range ns
    --> ⊢ ∑ b ∈ range ns, ((I1 1) (g a)) (g b) * ((J1 0 Θz) (r' a)) (r' b) = ((J1 0 Θz) (r' a)) (r' a)
    rw [sum_congr rfl fun b hb => by rw [Fs.orth a ha b hb], sum_boole_mul, if_pos ha]
  refine ⟨A, ∑ a ∈ range ns, tens (gs a) (r' a), B, ?_, ?_, fun F G => ?_, ?_⟩
  --> ⊢ ((J2 ω Θz) (∑ a ∈ range ns, (tens (gs a)) (r' a))) (∑ a ∈ range ns, (tens (gs a)) (r' a)) ≤ ((J2 o1 Θz) A) A
  · have := psd_int Pω Fz.slow (fun x => (Fz.pos x).le) r'
    --> this : 0 ≤ ∑ a ∈ range ns, ∑ b ∈ range ns, (dl a b - ((J1 1 ω) (gs a)) (gs b)) * ((J1 0 Θz) (r' a)) (r' b)
    simp only [sub_mul, sum_sub_distrib, sub_nonneg] at this
    --> this : ∑ x ∈ range ns, ∑ x_1 ∈ range ns, ((J1 1 ω) (gs x)) (gs x_1) * ((J1 0 Θz) (r' x)) (r' x_1) ≤ ∑ x ∈ range ns, ∑ x_1 ∈ range ns, dl x x_1 * ((J1 0 Θz) (r' x)) (r' x_1)
    rw [A1, AA sω Fz.slow]; /-> ⊢ ∑ a ∈ range ns, ∑ b ∈ range ns, ((J1 1 ω) (gs a)) (gs b) * ((J1 0 Θz) (r' a)) (r' b) ≤ ∑ a ∈ range ns, ((J1 0 Θz) (r' a)) (r' a) -/ exact this.trans_eq (sc fun a ha => by simp [dl, ha])
  --> ⊢ f = ∑ i ∈ range (ns * nz), (I2 (e2 nz g h i)) f • e2 nz gs hs i + (∑ a ∈ range ns, (tens (gs a)) (r' a) + B)
  · simp only [e2, hc]
    --> ⊢ f = ∑ i ∈ range (ns * nz), ((I1 0) (h (i % nz))) (ca (i / nz)) • (tens (gs (i / nz))) (hs (i % nz)) + …
    rw [sum_range_div_mod ns nz fun a b => I1 0 (h b) (ca a) • tens (gs a) (hs b)]
    --> ⊢ f = ∑ i ∈ range ns, ∑ j ∈ range nz, ((I1 0) (h j)) (ca i) • (tens (gs i)) (hs j) + …
    simp only [B, r', lc, map_sub, map_sum, map_smul, sum_sub_distrib]; /-> ⊢ f = … + (∑ x ∈ range ns, (tens (gs x)) (ca x) - ∑ i ∈ range ns, ∑ j ∈ range nz, ((I1 0) (h j)) (ca i) • (tens (gs i)) (hs j) + (f - ∑ x ∈ range ns, (tens (gs x)) (ca x))) -/ abel
  --> F G : S ℝ
  --> ⊢ (I2 ((tens F) G)) f = (I2 ((tens F) G)) (∑ i ∈ range (ns * nz), (I2 (e2 nz g h i)) f • e2 nz g h i) + (I2 ((tens F) (prj 0 nz h G))) A + (I2 ((tens (prj 1 ns g F)) G)) B
  · have a (a) : I1 0 (prj 0 nz h G) (r' a) = I1 0 (prj 0 nz h G) (ca a) := by
      simp [r', lc, (I1_pos 0).symm _ (hs _), Fz.span]
    have b : I2 (tens (prj 1 ns g F) G) B = I2 (tens (prj 1 ns g F) G) f := by simp [B, I2_tens, (I1_pos 1).symm _ (gs _), Fs.span]
    have k (a) : I2 (tens (g a) G) f = I1 0 G (ca a) := by rw [I2, key _ o1s, J1_one]
    simp only [e2, hc]
    --> ⊢ (I2 ((tens F) G)) f = (I2 ((tens F) G)) (∑ i ∈ range (ns * nz), ((I1 0) (h (i % nz))) (ca (i / nz)) • (tens (g (i / nz))) (h (i % nz))) + (I2 ((tens F) (prj 0 nz h G))) A + (I2 ((tens (prj 1 ns g F)) G)) B
    rw [b, sum_range_div_mod ns nz fun a b => I1 0 (h b) (ca a) • tens (g a) (h b)]
    --> ⊢ (I2 ((tens F) G)) f = (I2 ((tens F) G)) (∑ i ∈ range ns, ∑ j ∈ range nz, ((I1 0) (h j)) (ca i) • (tens (g i)) (h j)) + (I2 ((tens F) (prj 0 nz h G))) A + (I2 ((tens (prj 1 ns g F)) G)) f
    simp only [A, map_sum, map_smul, I2_tens, a]
    --> ⊢ (I2 ((tens F) G)) f = ∑ x ∈ range ns, ∑ x_1 ∈ range nz, ((I1 0) (h x_1)) (ca x) • (((I1 1) F) (g x) * ((I1 0) G) (h x_1)) + ∑ x ∈ range ns, ((I1 1) F) (g x) * ((I1 0) (prj 0 nz h G)) (ca x) + (I2 ((tens (prj 1 ns g F)) G)) f
    simp only [prj, map_sub, map_sum, map_smul, LinearMap.sub_apply, LinearMap.sum_apply, LinearMap.smul_apply, smul_eq_mul, k]
    --> ⊢ (I2 ((tens F) G)) f = ∑ x ∈ range ns, ∑ x_1 ∈ range nz, ((I1 0) (h x_1)) (ca x) * … + ∑ x ∈ range ns, ((I1 1) F) (g x) * (((I1 0) G) (ca x) - ∑ x_1 ∈ range nz, ((I1 0) (h x_1)) G * ((I1 0) (h x_1)) (ca x)) + ((I2 ((tens F) G)) f - ∑ x ∈ range ns, ((I1 1) (g x)) F * ((I1 0) G) (ca x))
    rw [← sum_add_distrib, sc (g := fun a => I1 1 (g a) F * I1 0 G (ca a)) fun a _ => ?_]
    --> ⊢ (I2 ((tens F) G)) f = ∑ i ∈ range ns, ((I1 1) (g i)) F * ((I1 0) G) (ca i) + …
    · ring
    --> a : ℕ;  x✝ : a < ns
    --> ⊢ ∑ x ∈ range nz, ((I1 0) (h x)) (ca a) * (((I1 1) F) (g a) * ((I1 0) G) (h x)) + ((I1 1) F) (g a) * (((I1 0) G) (ca a) - ∑ x ∈ range nz, ((I1 0) (h x)) G * ((I1 0) (h x)) (ca a)) = ((I1 1) (g a)) F * ((I1 0) G) (ca a)
    rw [(I1_pos 1).symm F, mul_sub, mul_sum, sc (g := fun b => I1 1 (g a) F * (I1 0 (h b) G * I1 0 (h b) (ca a))) fun b _ => by rw [(I1_pos 0).symm G]; ring]; /-> ⊢ ∑ i ∈ range nz, ((I1 1) (g a)) F * (((I1 0) (h i)) G * ((I1 0) (h i)) (ca a)) + (… - ∑ i ∈ range nz, ((I1 1) (g a)) F * (((I1 0) (h i)) G * ((I1 0) (h i)) (ca a))) = ((I1 1) (g a)) F * ((I1 0) G) (ca a) -/ ring
  --> ⊢ ((quad (ns * nz) (kron nz As dl) fun i => (I2 (e2 nz g h i)) f) + quad (ns * nz) (kron nz dl Az) fun i => (I2 (e2 nz g h i)) f) + (((J2 o1 Θz) A) A + ((J2 Θs o1) B) B) ≤ T2 m f + 2 * τ * (I2 f) f
  have S1 := HI.le ((HI.sum (range ns) fun a _ => HI.sum (range ns) fun b _ => (I0_hi (ca a) (ca b)).mul (As a b)).add (J2_hi Fs.slow o1s B B).fub)
    ((((J2_hi o1s o1s (der (1, 0) f) (der (1, 0) f)).fub.add (HI.fub ⟨kd_int h0, rfl⟩)).mul (1 / 2)).add ((J2_hi o1s o1s f f).fub.mul τ)) fun z => by
      --> z : ℝ  ⊢ (long)
      have M := Fs.main (sl hf z) fun k => h0 k z
      --> M : (quad ns As fun a => ((I1 1) (g a)) (sl hf z)) + ((J1 1 Θs) (sl hf z - lc ns (fun a => ((I1 1) (g a)) (sl hf z)) gs)) (sl hf z - lc ns (fun a => ((I1 1) (g a)) (sl hf z)) gs) ≤ ((T1 1 m) (sl hf z)) (sl hf z) + τ * ((I1 1) (sl hf z)) (sl hf z)
      --> ⊢ (long)
      have b (s) : (sl hf z - lc ns (fun a => I1 1 (g a) (sl hf z)) gs).f s = B.f (s, z) := by simp [lc, B, h1, sl, mul_comm]
      have d (s) : (D1 (sl hf z)).f s = (der (1, 0) f).f (s, z) :=
        (S.hasD _ s).unique ((f.diff (s, z)).hasFDerivAt.comp_hasDerivAt s ((hasDerivAt_id' s).prodMk (hasDerivAt_const s z)))
      have c : (m : ℝ) ^ 2 * CF 1 (sl hf z) (sl hf z) = ∫ s, om 1 s * (m ^ 2 * (f.f (s, z) / s) ^ 2) := by
        by_cases k : m = 0
        --> k : m = 0
        · simp [k]
        --> k : ¬m = 0
        rw [CF_def, ← integral_const_mul]; exact ic fun s => by rw [dv_z (u := sl hf z) (h0 k z)]; simp only [sl, S.mk_f]; ring
      rw [T1_def, c, J1_def _ Fs.slow, I1_def 1 (D1 _), I1_def 1 (sl ..)] at M
      --> M : … + ∫ (x : ℝ), om 1 x * Θs x * (….f x * ….f x) ≤ ((∫ (x : ℝ), om 1 x * ((D1 (sl hf z)).f x * (D1 (sl hf z)).f x)) + ∫ (s : ℝ), om 1 s * (↑m ^ 2 * (S.f f (s, z) / s) ^ 2)) / 2 + τ * ∫ (x : ℝ), om 1 x * ((sl hf z).f x * (sl hf z).f x)
      --> ⊢ (long)
      simp only [b] at M
      --> M : … + ∫ (x : ℝ), om 1 x * Θs x * (S.f B (x, z) * S.f B (x, z)) ≤ …  ⊢ (long)
      simp only [show ∀ s, (sl hf z).f s = f.f (s, z) from fun _ => rfl, d, ← h1, quad, fun a b => show (ca a).f z * As a b * (ca b).f z = As a b * ((ca a).f z * (ca b).f z) by ring] at M
      --> M : ∑ x ∈ range ns, ∑ x_1 ∈ range ns, As x x_1 * ((ca x).f z * (ca x_1).f z) + … ≤ ((∫ (x : ℝ), om 1 x * (((der (1, 0)) f).f (x, z) * ((der (1, 0)) f).f (x, z))) + …) / 2 + τ * ∫ (x : ℝ), om 1 x * (S.f f (x, z) * S.f f (x, z))
      --> ⊢ (long)
      simp only [o1, mul_one]; /-> ⊢ ∑ i ∈ range ns, ∑ i_1 ∈ range ns, As i i_1 * ((ca i).f z * (ca i_1).f z) + ∫ (s : ℝ), om 1 s * Θs s * (S.f B (s, z) * S.f B (s, z)) ≤ 1 / 2 * ((∫ (s : ℝ), om 1 s * (((der (1, 0)) f).f (s, z) * ((der (1, 0)) f).f (s, z))) + ∫ (s : ℝ), om 1 s * (↑m ^ 2 * (S.f f (s, z) / s) ^ 2)) + τ * ∫ (s : ℝ), om 1 s * (S.f f (s, z) * S.f f (s, z)) -/ linarith
  --> S1 : ∑ i ∈ range ns, ∑ i_1 ∈ range ns, As i i_1 * ((I1 0) (ca i)) (ca i_1) + ((J2 Θs o1) B) B ≤ 1 / 2 * (((J2 o1 o1) ((der (1, 0)) f)) ((der (1, 0)) f) + ∫ (x : ℝ × ℝ), om 1 x.1 * (↑m ^ 2 * (S.f f x / x.1) ^ 2)) + τ * ((J2 o1 o1) f) f
  have Z1 := HI.le (HI.sum (range ns) fun a _ => I0_hi (D1 (ca a)) (D1 (ca a))) (J2_hi o1s o1s (der (0, 1) f) (der (0, 1) f)).fub fun z => by
    --> z : ℝ
    --> ⊢ ∑ i ∈ range ns, (D1 (ca i)).f z * (D1 (ca i)).f z ≤ ∫ (s : ℝ), om 1 (s, z).1 * o1 (s, z).1 * o1 (s, z).2 * (((der (0, 1)) f).f (s, z) * ((der (0, 1)) f).f (s, z))
    have := Fs.orth.bessel (I1_pos 1) (sl (hf.pd (0, 1)) z)
    --> this : ∑ j ∈ range ns, ((I1 1) (g j)) (sl ⋯ z) ^ 2 ≤ ((I1 1) (sl ⋯ z)) (sl ⋯ z)
    rw [I1_def 1 (sl ..)] at this; simp only [← h2, sq] at this; simpa only [o1, mul_one, sl, S.mk_f, der_f] using this
  --> Z1 : ∑ i ∈ range ns, ((I1 0) (D1 (ca i))) (D1 (ca i)) ≤ ((J2 o1 o1) ((der (0, 1)) f)) ((der (0, 1)) f)
  have Z2 := sle (n := ns) fun a _ => Fz.main (ca a) (by simp)
  --> Z2 : ∑ i ∈ range ns, ((quad nz Az fun a => ((I1 0) (h a)) (ca i)) + ((J1 0 Θz) (ca i - lc nz (fun a => ((I1 0) (h a)) (ca i)) hs)) (ca i - lc nz (fun a => ((I1 0) (h a)) (ca i)) hs)) ≤ ∑ i ∈ range ns, (((T1 0 0) (ca i)) (ca i) + τ * ((I1 0) (ca i)) (ca i))
  simp only [T1_def, sum_add_distrib, ← mul_sum, ← sum_div] at Z2
  --> Z2 : (∑ x ∈ range ns, quad nz Az fun a => ((I1 0) (h a)) (ca x)) + ∑ x ∈ range ns, ((J1 0 Θz) (ca x - lc nz (fun a => ((I1 0) (h a)) (ca x)) hs)) (ca x - lc nz (fun a => ((I1 0) (h a)) (ca x)) hs) ≤ (∑ x ∈ range ns, ((I1 0) (D1 (ca x))) (D1 (ca x)) + ↑0 ^ 2 * ∑ i ∈ range ns, ((CF 0) (ca i)) (ca i)) / 2 + τ * ∑ i ∈ range ns, ((I1 0) (ca i)) (ca i)
  have Z3 := HI.le (HI.sum (range ns) fun a _ => I0_hi (ca a) (ca a)) (J2_hi o1s o1s f f).fub fun z => by
    --> z : ℝ
    --> ⊢ ∑ i ∈ range ns, (ca i).f z * (ca i).f z ≤ ∫ (s : ℝ), om 1 (s, z).1 * o1 (s, z).1 * o1 (s, z).2 * (S.f f (s, z) * S.f f (s, z))
    have := Fs.orth.bessel (I1_pos 1) (sl hf z)
    --> this : ∑ j ∈ range ns, ((I1 1) (g j)) (sl hf z) ^ 2 ≤ ((I1 1) (sl hf z)) (sl hf z)
    rw [I1_def 1 (sl ..)] at this; simp only [← h1, sq] at this; /-> this : ∑ x ∈ range ns, (ca x).f z * (ca x).f z ≤ ∫ (x : ℝ), om 1 x * ((sl hf z).f x * (sl hf z).f x) -/ simpa only [o1, mul_one, sl, S.mk_f] using this
  --> Z3 : ∑ i ∈ range ns, ((I1 0) (ca i)) (ca i) ≤ ((J2 o1 o1) f) f
  have Z3 := mul_le_mul_of_nonneg_left Z3 hτ
  --> Z3 : τ * ∑ i ∈ range ns, ((I1 0) (ca i)) (ca i) ≤ τ * ((J2 o1 o1) f) f
  have P1 := psd_int P o1s (fun _ => zero_le_one) r
  --> P1 : 0 ≤ ∑ a ∈ range ns, ∑ b ∈ range ns, As a b * ((J1 0 o1) (r a)) (r b)
  rw [J1_one] at P1
  --> P1 : 0 ≤ ∑ a ∈ range ns, ∑ b ∈ range ns, As a b * ((I1 0) (r a)) (r b)
  have fl (X Y : ℕ → ℕ → ℝ) : quad (ns * nz) (kron nz X Y) (fun i => I2 (e2 nz g h i) f) =
      ∑ a ∈ range ns, ∑ a' ∈ range ns, X a a' * ∑ b ∈ range nz, ∑ b' ∈ range nz, I1 0 (h b) (ca a) * Y b b' * I1 0 (h b') (ca a') := by
    simp only [mul_sum]; rw [sum_congr rfl fun a _ => sum_comm, ← sum_range_div_mod]; refine sc fun i _ => ?_
    --> i : ℕ;  x✝ : i < ns * nz
    --> ⊢ ∑ j ∈ range (ns * nz), (fun i => (I2 (e2 nz g h i)) f) i * kron nz X Y i j * (fun i => (I2 (e2 nz g h i)) f) j = ∑ x ∈ range ns, ∑ i_1 ∈ range nz, X (i / nz) x * (((I1 0) (h (i % nz))) (ca (i / nz)) * Y (i % nz) i_1 * ((I1 0) (h i_1)) (ca x))
    rw [← sum_range_div_mod]; exact sc fun j _ => by simp only [e2, hc, kron]; ring
  have q1 : quad (ns * nz) (kron nz As dl) (fun i => I2 (e2 nz g h i) f) =
      ∑ a ∈ range ns, ∑ b ∈ range ns, As a b * I1 0 (ca a) (ca b) - ∑ a ∈ range ns, ∑ b ∈ range ns, As a b * I1 0 (r a) (r b) := by
    simp only [fl, ← sum_sub_distrib, ← mul_sub]; refine sc fun a _ => sc fun a' _ => ?_
    --> a : ℕ;  x✝¹ : a < ns;  a' : ℕ;  x✝ : a' < ns
    --> ⊢ As a a' * ∑ b ∈ range nz, ∑ b' ∈ range nz, ((I1 0) (h b)) (ca a) * dl b b' * ((I1 0) (h b')) (ca a') = As a a' * (((I1 0) (ca a)) (ca a') - ((I1 0) (r a)) (r a'))
    congr 1
    --> ⊢ … = ((I1 0) (ca a)) (ca a') - ((I1 0) (r a)) (r a')
    rw [show r a = _ - _ from rfl, LinearMap.map_sub₂, prj_orth' Fz.orth, show r a' = _ - _ from rfl, map_sub, bil_r, sub_zero, sub_sub_cancel]
    --> ⊢ … = ∑ i ∈ range nz, ((I1 0) (h i)) (ca a') * ((I1 0) (ca a)) (h i)
    exact sc fun b hb => by simp [dl, hb, (I1_pos 0).symm (ca a), mul_comm]
  have q2 : quad (ns * nz) (kron nz dl Az) (fun i => I2 (e2 nz g h i) f) = ∑ a ∈ range ns, quad nz Az fun b => I1 0 (h b) (ca a) := by
    rw [fl]; exact sc fun a ha => by simp [dl, ha, quad]
  rw [q1, q2, T2, (T2_hi h0).e, A1, I2]
  simp only [r']; push_cast at Z2; /-> Z2 : … ≤ (… + 0 ^ 2 * …) / 2 + …  ⊢ (long) -/ linarith

def um (κ n : ℕ) (g gs : ℕ → S ℝ) (w : ℝ → ℝ) (u : S ℝ) (p q : ℝ) (k a b : ℕ) : ℝ :=
  p * J1 κ u.f (if k = 1 then g a else gs a) (if k = 0 then g b else gs b) +
    q * J1 κ w (prj κ n g (mul u (if k = 1 then g a else gs a))) (prj κ n g (mul u (if k = 0 then g b else gs b)))
theorem J2_mul (u v F G : S ℝ) (X : F2) : J2 u.f v.f (tens F G) X = I2 (tens (mul u F) (mul v G)) X ∧ I2 (tens (mul u F) G) X = J2 u.f o1 (tens F G) X ∧ I2 (tens F (mul v G)) X = J2 o1 v.f (tens F G) X := by
  simp only [I2, ← (J2_hi u.slow v.slow _ _).e, ← (J2_hi o1s o1s _ _).e, ← (J2_hi u.slow o1s _ _).e, ← (J2_hi o1s v.slow _ _).e]
  refine ⟨?_, ?_, ?_⟩ <;> exact ic fun p => by simp only [tens_f, mul_f, o1]; ring
theorem block2 (Fs : Fc2 1 m ns g gs Θs As τ) (Fz : Fc2 0 0 nz h hs Θz Az τ) (hτ : 0 ≤ τ) (sω : Slow ω) (P : psd ns As)
    (Pω : psd ns fun a b => dl a b - J1 1 ω (gs a) (gs b)) {γ θ : ℝ} (hγ : 0 ≤ γ) (hθ : 0 < θ)
    {nU : ℕ} {C lam : ℕ → ℝ} {us uz : ℕ → S ℝ} {wz : ℕ → ℝ → ℝ} {ws : ℝ → ℝ}
    (sws : Slow ws) (hws : ∀ s, 0 < s → 1 ≤ ws s * Θs s) (hl : ∀ t < nU, 0 < lam t)
    (bs : ∀ t < nU, ∀ x, 0 ≤ (us t).f x ∧ (us t).f x ≤ 1) (bz : ∀ t < nU, ∀ x, 0 ≤ (uz t).f x ∧ (uz t).f x ≤ 1)
    (hwz : ∀ t < nU, Slow (wz t) ∧ ∀ z, 1 ≤ wz t z * Θz z)
    (pt : ∀ s, 0 < s → ∀ z, 0 ≤ θ * (ω s * Θz z) ∧ (-∑ t ∈ range nU, C t * ((us t).f s * (uz t).f z)) * (θ * (ω s * Θz z) + θ * Θs s) ≤ θ * (ω s * Θz z) * (θ * Θs s))
    {f : F2} (hf : Test f.f) (h0 : m ≠ 0 → ∀ z, f.f (0, z) = 0) :
    ∃ N : ℝ, 0 ≤ N ∧
      (∀ w, Slow w → (∀ z, 1 ≤ w z * Θz z) → ∀ F G : S ℝ, (I2 (tens F G) f - ∑ i ∈ range (ns * nz), I2 (e2 nz g h i) f * (I1 1 (g (i / nz)) F * I1 0 (h (i % nz)) G)) ^ 2 ≤
        (I1 1 F F * J1 0 w (prj 0 nz h G) (prj 0 nz h G) + J1 1 ws (prj 1 ns g F) (prj 1 ns g F) * I1 0 G G) * N) ∧
      quad (ns * nz) (fun i j => γ * (kron nz As dl i j + kron nz dl Az i j) + ∑ t ∈ range nU, ∑ k ∈ range 4,
        kron nz (um 1 ns g gs ws (us t) (if k < 3 then 1 else 0) (if k < 3 then 0 else 1) k)
          (um 0 nz h hs (wz t) (uz t) (if k < 2 then C t else if k = 2 then -C t else -(C t ^ 2 / lam t)) (if k = 2 then -(C t ^ 2 / lam t) else 0) k) i j) (fun i => I2 (e2 nz g h i) f) +
        (γ - θ - ∑ t ∈ range nU, lam t) * N ≤ γ * T2 m f + 2 * γ * τ * I2 f f + ∑ t ∈ range nU, C t * J2 (us t).f (uz t).f f f := by
  obtain ⟨A, A', B, AA, e, sp, K⟩ := split3 Fs Fz hτ sω P Pω hf h0
  --> A A' B : F2;  AA : ((J2 ω Θz) A') A' ≤ ((J2 o1 Θz) A) A
  --> e : f = ∑ i ∈ range (ns * nz), (I2 (e2 nz g h i)) f • e2 nz gs hs i + (A' + B)
  --> sp : ∀ (F G : S ℝ), (I2 ((tens F) G)) f = (I2 ((tens F) G)) (∑ i ∈ range (ns * nz), (I2 (e2 nz g h i)) f • e2 nz g h i) + (I2 ((tens F) (prj 0 nz h G))) A + (I2 ((tens (prj 1 ns g F)) G)) B
  --> K : ((quad (ns * nz) (kron nz As dl) fun i => (I2 (e2 nz g h i)) f) + quad (ns * nz) (kron nz dl Az) fun i => (I2 (e2 nz g h i)) f) + (((J2 o1 Θz) A) A + ((J2 Θs o1) B) B) ≤ T2 m f + 2 * τ * (I2 f) f
  have one : ∀ x, 0 ≤ o1 x ∧ o1 x ≤ 1 := fun _ => ⟨zero_le_one, le_rfl⟩
  have cA {u w} (su : Slow u) (hu : ∀ x, 0 ≤ u x ∧ u x ≤ 1) (sw : Slow w) (hw : ∀ z, 1 ≤ w z * Θz z) {t} (ht : 0 < t) (C X) :=
    HI.le ((J2_hi su o1s X A).mul (-2 * C)) (((J2_hi su sw X X).mul (C ^ 2 / t)).add ((J2_hi o1s Fz.slow A A).mul t)) fun p => by
      --> pt : ∀ (s : ℝ), 0 < s → ∀ (z : ℝ), 0 ≤ θ * (ω s * Θz z) ∧ (-∑ t ∈ range nU, C✝ t * ((us t).f s * (uz t).f z)) * (θ * (ω s * Θz z) + θ * Θs s) ≤ θ * (ω s * Θz z) * (θ * Θs s)
      --> u w : ℝ → ℝ;  su : Slow u;  hu : ∀ (x : ℝ), 0 ≤ u x ∧ u x ≤ 1;  sw : Slow w
      --> hw : ∀ (z : ℝ), 1 ≤ w z * Θz z;  t : ℝ;  ht : 0 < t;  C : ℝ;  X : F2;  p : ℝ × ℝ
      --> ⊢ -2 * C * (om 1 p.1 * u p.1 * o1 p.2 * (S.f X p * S.f A p)) ≤ C ^ 2 / t * (om 1 p.1 * u p.1 * w p.2 * (S.f X p * S.f X p)) + t * (om 1 p.1 * o1 p.1 * Θz p.2 * (S.f A p * S.f A p))
      simp only [o1]; linear_combination om_le (s := p.1) fun _ => amgm' (Fz.pos p.2) (hw _) ht (hu p.1) C (X.f p) (A.f p)
  --> cA : ∀ {u w : ℝ → ℝ}, Slow u → (∀ (x : ℝ), 0 ≤ u x ∧ u x ≤ 1) → Slow w → (∀ (z : ℝ), 1 ≤ w z * Θz z) → ∀ {t : ℝ}, 0 < t → ∀ (C : ℝ) (X : F2), -2 * C * ((J2 u o1) X) A ≤ C ^ 2 / t * ((J2 u w) X) X + t * ((J2 o1 Θz) A) A
  have cB {u} (su : Slow u) (hu : ∀ x, 0 ≤ u x ∧ u x ≤ 1) {t} (ht : 0 < t) (C X) :=
    HI.le ((J2_hi o1s su X B).mul (-2 * C)) (((J2_hi sws su X X).mul (C ^ 2 / t)).add ((J2_hi Fs.slow o1s B B).mul t)) fun p => by
      --> pt : ∀ (s : ℝ), 0 < s → ∀ (z : ℝ), 0 ≤ θ * (ω s * Θz z) ∧ (-∑ t ∈ range nU, C✝ t * ((us t).f s * (uz t).f z)) * (θ * (ω s * Θz z) + θ * Θs s) ≤ θ * (ω s * Θz z) * (θ * Θs s)
      --> u : ℝ → ℝ;  su : Slow u;  hu : ∀ (x : ℝ), 0 ≤ u x ∧ u x ≤ 1;  t : ℝ;  ht : 0 < t;  C : ℝ;  X : F2
      --> p : ℝ × ℝ
      --> ⊢ -2 * C * (om 1 p.1 * o1 p.1 * u p.2 * (S.f X p * S.f B p)) ≤ C ^ 2 / t * (om 1 p.1 * ws p.1 * u p.2 * (S.f X p * S.f X p)) + t * (om 1 p.1 * Θs p.1 * o1 p.2 * (S.f B p * S.f B p))
      simp only [o1]; linear_combination om_le (s := p.1) fun s => amgm' (Fs.pos p.1) (hws _ s) ht (hu p.2) C (X.f p) (B.f p)
  --> cB : ∀ {u : ℝ → ℝ}, Slow u → (∀ (x : ℝ), 0 ≤ u x ∧ u x ≤ 1) → ∀ {t : ℝ}, 0 < t → ∀ (C : ℝ) (X : F2), -2 * C * ((J2 o1 u) X) B ≤ C ^ 2 / t * ((J2 ws u) X) X + t * ((J2 Θs o1) B) B
  have N0 := add_nonneg ((J2_pos (fun x => (one x).1) fun x => (Fz.pos x).le).nonneg A) ((J2_pos (fun x => (Fs.pos x).le) fun x => (one x).1).nonneg B)
  --> N0 : 0 ≤ ((J2 o1 Θz) A) A + ((J2 Θs o1) B) B
  refine ⟨_, N0, fun w sw hw F G => ?_, ?_⟩
  --> w : ℝ → ℝ;  sw : Slow w;  hw : ∀ (z : ℝ), 1 ≤ w z * Θz z;  F G : S ℝ
  --> ⊢ … ≤ … * (((J2 o1 Θz) A) A + ((J2 Θs o1) B) B)
  · have := discrim_le_zero (a := I1 1 F F * J1 0 w (prj 0 nz h G) (prj 0 nz h G) + J1 1 ws (prj 1 ns g F) (prj 1 ns g F) * I1 0 G G)
        (b := 2 * (I2 (tens F (prj 0 nz h G)) A + I2 (tens (prj 1 ns g F) G) B)) (c := J2 o1 Θz A A + J2 Θs o1 B B) fun C => by
      --> pt : ∀ (s : ℝ), 0 < s → ∀ (z : ℝ), 0 ≤ θ * (ω s * Θz z) ∧ (-∑ t ∈ range nU, C✝ t * ((us t).f s * (uz t).f z)) * (θ * (ω s * Θz z) + θ * Θs s) ≤ θ * (ω s * Θz z) * (θ * Θs s)
      --> C : ℝ
      --> ⊢ 0 ≤ … * (C * C) + 2 * ((I2 ((tens F) (prj 0 nz h G))) A + (I2 ((tens (prj 1 ns g F)) G)) B) * C + …
      have a := cA o1s one sw hw one_pos C (tens F (prj 0 nz h G))
      --> a : -2 * C * ((J2 o1 o1) ((tens F) (prj 0 nz h G))) A ≤ C ^ 2 / 1 * ((J2 o1 w) ((tens F) (prj 0 nz h G))) ((tens F) (prj 0 nz h G)) + 1 * ((J2 o1 Θz) A) A
      have b := cB o1s one one_pos C (tens (prj 1 ns g F) G)
      --> b : -2 * C * ((J2 o1 o1) ((tens (prj 1 ns g F)) G)) B ≤ C ^ 2 / 1 * ((J2 ws o1) ((tens (prj 1 ns g F)) G)) ((tens (prj 1 ns g F)) G) + 1 * ((J2 Θs o1) B) B
      rw [J2_tens o1s sw, J1_one] at a
      --> a : … ≤ C ^ 2 / 1 * (((I1 1) F) F * ((J1 0 w) (prj 0 nz h G)) (prj 0 nz h G)) + 1 * ((J2 o1 Θz) A) A
      rw [J2_tens sws o1s, J1_one] at b
      --> b : … ≤ C ^ 2 / 1 * (((J1 1 ws) (prj 1 ns g F)) (prj 1 ns g F) * ((I1 0) G) G) + 1 * ((J2 Θs o1) B) B
      rw [I2]; /-> ⊢ 0 ≤ … + 2 * (((J2 o1 o1) ((tens F) (prj 0 nz h G))) A + ((J2 o1 o1) ((tens (prj 1 ns g F)) G)) B) * C + … -/ linear_combination a + b
    --> this : discrim (((I1 1) F) F * ((J1 0 w) (prj 0 nz h G)) (prj 0 nz h G) + ((J1 1 ws) (prj 1 ns g F)) (prj 1 ns g F) * ((I1 0) G) G) (2 * ((I2 ((tens F) (prj 0 nz h G))) A + (I2 ((tens (prj 1 ns g F)) G)) B)) (((J2 o1 Θz) A) A + ((J2 Θs o1) B) B) ≤ 0
    rw [sp F G, bil_r, sc (g := fun i => I2 (e2 nz g h i) f * (I1 1 (g (i / nz)) F * I1 0 (h (i % nz)) G)) fun i _ => by rw [I2_pos.symm (tens F G)]; exact congrArg _ (I2_tens ..), add_assoc, add_sub_cancel_left]
    --> ⊢ ((I2 ((tens F) (prj 0 nz h G))) A + (I2 ((tens (prj 1 ns g F)) G)) B) ^ 2 ≤ …
    unfold discrim at this; /-> this : … ^ 2 - 4 * (((I1 1) F) F * ((J1 0 w) (prj 0 nz h G)) (prj 0 nz h G) + ((J1 1 ws) (prj 1 ns g F)) (prj 1 ns g F) * ((I1 0) G) G) * … ≤ 0 -/ linarith
  --> ⊢ … + (γ - θ - ∑ t ∈ range nU, lam t) * (((J2 o1 Θz) A) A + ((J2 Θs o1) B) B) ≤ …
  obtain ⟨c, hc⟩ : ∃ c : ℕ → ℝ, ∀ i, I2 (e2 nz g h i) f = c i := ⟨_, fun _ => rfl⟩
  simp only [hc] at e sp K ⊢
  --> e : f = ∑ x ∈ range (ns * nz), c x • e2 nz gs hs x + (A' + B)
  --> sp : ∀ (F G : S ℝ), (I2 ((tens F) G)) f = (I2 ((tens F) G)) (∑ x ∈ range (ns * nz), c x • e2 nz g h x) + (I2 ((tens F) (prj 0 nz h G))) A + (I2 ((tens (prj 1 ns g F)) G)) B
  --> K : ((quad (ns * nz) (kron nz As dl) fun i => c i) + quad (ns * nz) (kron nz dl Az) fun i => c i) + … ≤ T2 m f + 2 * τ * (I2 f) f
  --> ⊢ (quad (ns * nz) … fun i => c i) + … ≤ …
  have U (t) (ht : t < nU) : quad (ns * nz) (fun i j => ∑ k ∈ range 4,
        kron nz (um 1 ns g gs ws (us t) (if k < 3 then 1 else 0) (if k < 3 then 0 else 1) k)
          (um 0 nz h hs (wz t) (uz t) (if k < 2 then C t else if k = 2 then -C t else -(C t ^ 2 / lam t)) (if k = 2 then -(C t ^ 2 / lam t) else 0) k) i j) c
       - lam t * (J2 o1 Θz A A + J2 Θs o1 B B) + C t * J2 (us t).f (uz t).f (A' + B) (A' + B) ≤ C t * J2 (us t).f (uz t).f f f := by
    have s1 := (us t).slow; have s2 := (uz t).slow
    --> s1 : Slow (us t).f;  s2 : Slow (uz t).f
    let ez (b) := prj 0 nz h (mul (uz t) (hs b))
    let es (b) := prj 1 ns g (mul (us t) (gs b))
    have a := cA s1 (bs t ht) (hwz t ht).1 (hwz t ht).2 (hl t ht) (C t) (∑ i ∈ range (ns * nz), c i • e2 nz gs ez i)
    --> a : -2 * C t * ((J2 (us t).f o1) (∑ i ∈ range (ns * nz), c i • e2 nz gs ez i)) A ≤ C t ^ 2 / lam t * ((J2 (us t).f (wz t)) (∑ i ∈ range (ns * nz), c i • e2 nz gs ez i)) (∑ i ∈ range (ns * nz), c i • e2 nz gs ez i) + lam t * ((J2 o1 Θz) A) A
    have b := cB s2 (bz t ht) (hl t ht) (C t) (∑ i ∈ range (ns * nz), c i • e2 nz es hs i)
    --> b : -2 * C t * ((J2 o1 (uz t).f) (∑ i ∈ range (ns * nz), c i • e2 nz es hs i)) B ≤ C t ^ 2 / lam t * ((J2 ws (uz t).f) (∑ i ∈ range (ns * nz), c i • e2 nz es hs i)) (∑ i ∈ range (ns * nz), c i • e2 nz es hs i) + lam t * ((J2 Θs o1) B) B
    have ea : J2 (us t).f (uz t).f (∑ i ∈ range (ns * nz), c i • e2 nz gs hs i) f = J2 (us t).f (uz t).f (∑ i ∈ range (ns * nz), c i • e2 nz gs hs i) (∑ i ∈ range (ns * nz), c i • e2 nz g h i) +
        J2 (us t).f o1 (∑ i ∈ range (ns * nz), c i • e2 nz gs ez i) A + J2 o1 (uz t).f (∑ i ∈ range (ns * nz), c i • e2 nz es hs i) B := by
      simp only [bil_l, ← sum_add_distrib, ← mul_add]; refine sc fun i hi => congrArg _ ?_
      --> i : ℕ;  hi : i < ns * nz
      --> ⊢ ((J2 (us t).f (uz t).f) (e2 nz gs hs i)) f = ((J2 (us t).f (uz t).f) (e2 nz gs hs i)) … + ((J2 (us t).f o1) (e2 nz gs ez i)) A + ((J2 o1 (uz t).f) (e2 nz es hs i)) B
      rw [e2, (J2_mul ..).1, (J2_mul ..).1, sp, (J2_mul _ (uz t) _ _ A).2.1, (J2_mul (us t) _ _ _ B).2.2]; /-> ⊢ (I2 ((tens ((mul (us t)) (gs (i / nz)))) ((mul (uz t)) (hs (i % nz))))) (∑ x ∈ range (ns * nz), c x • e2 nz g h x) + ((J2 (us t).f o1) ((tens (gs (i / nz))) (prj 0 nz h ((mul (uz t)) (hs (i % nz)))))) A + ((J2 o1 (uz t).f) ((tens (prj 1 ns g ((mul (us t)) (gs (i / nz))))) (hs (i % nz)))) B = (I2 ((tens ((mul (us t)) (gs (i / nz)))) ((mul (uz t)) (hs (i % nz))))) … + … + … -/ rfl
    rw [quad_cg (B := fun i j => C t * (J2 (us t).f (uz t).f (e2 nz gs hs i) (e2 nz g h j) + J2 (us t).f (uz t).f (e2 nz g h i) (e2 nz gs hs j) - J2 (us t).f (uz t).f (e2 nz gs hs i) (e2 nz gs hs j)) -
      C t ^ 2 / lam t * (J2 (us t).f (wz t) (e2 nz gs ez i) (e2 nz gs ez j) + J2 ws (uz t).f (e2 nz es hs i) (e2 nz es hs j))) fun i _ j _ => by
        --> i : ℕ;  x✝¹ : i < ns * nz;  j : ℕ;  x✝ : j < ns * nz
        --> ⊢ … = C t * (((J2 (us t).f (uz t).f) (e2 nz gs hs i)) (e2 nz g h j) + ((J2 (us t).f (uz t).f) (e2 nz g h i)) (e2 nz gs hs j) - ((J2 (us t).f (uz t).f) (e2 nz gs hs i)) (e2 nz gs hs j)) - C t ^ 2 / lam t * (((J2 (us t).f (wz t)) (e2 nz gs ez i)) (e2 nz gs ez j) + ((J2 ws (uz t).f) (e2 nz es hs i)) (e2 nz es hs j))
        simp only [e2, J2_tens s1 s2, J2_tens s1 (hwz t ht).1, J2_tens sws s2]; simp [sum_range_succ, kron, um, ez, es]; ring]
    --> ⊢ quad (ns * nz) (fun i j => C t * (((J2 (us t).f (uz t).f) (e2 nz gs hs i)) (e2 nz g h j) + ((J2 (us t).f (uz t).f) (e2 nz g h i)) (e2 nz gs hs j) - ((J2 (us t).f (uz t).f) (e2 nz gs hs i)) (e2 nz gs hs j)) - C t ^ 2 / lam t * (((J2 (us t).f (wz t)) (e2 nz gs ez i)) (e2 nz gs ez j) + ((J2 ws (uz t).f) (e2 nz es hs i)) (e2 nz es hs j))) c - … + … ≤ C t * ((J2 (us t).f (uz t).f) f) f
    simp only [quad_sub, quad_mul, quad_add, quad_lc, lc]
    rw [← sub_eq_of_eq_add' e]
    generalize ∑ i ∈ range (ns * nz), c i • e2 nz gs hs i = p at *
    --> p : F2;  e : f = p + (A' + B)
    --> ea : ((J2 (us t).f (uz t).f) p) f = ((J2 (us t).f (uz t).f) p) … + … + …  ⊢ (long)
    simp only [map_sub, LinearMap.sub_apply]
    have sy (X) : J2 (us t).f (uz t).f X p = J2 (us t).f (uz t).f p X := J_symm _ _ _
    rw [sy f, sy (∑ i ∈ _, _), ea]; linarith
  have U := sle U
  --> U : ∑ i ∈ range nU, (quad (ns * nz) (fun i_1 j => ∑ k ∈ range 4, kron nz (um 1 ns g gs ws (us i) (if k < 3 then 1 else 0) (if k < 3 then 0 else 1) k) (um 0 nz h hs (wz i) (uz i) (if k < 2 then C i else if k = 2 then -C i else -(C i ^ 2 / lam i)) (if k = 2 then -(C i ^ 2 / lam i) else 0) k) i_1 j) c - lam i * … + C i * ((J2 (us i).f (uz i).f) (A' + B)) (A' + B)) ≤ ∑ i ∈ range nU, C i * ((J2 (us i).f (uz i).f) f) f
  have V := HI.le ((HI.sum (range nU) fun t ht => (J2_hi (us t).slow (uz t).slow (A' + B) (A' + B)).mul (C t)).mul (-1))
      (((J2_hi sω Fz.slow A' A').add (J2_hi Fs.slow o1s B B)).mul θ) fun p => by
    --> p : ℝ × ℝ
    --> ⊢ -1 * ∑ i ∈ range nU, C i * (om 1 p.1 * (us i).f p.1 * (uz i).f p.2 * (S.f (A' + B) p * S.f (A' + B) p)) ≤ θ * (om 1 p.1 * ω p.1 * Θz p.2 * (S.f A' p * S.f A' p) + om 1 p.1 * Θs p.1 * o1 p.2 * (S.f B p * S.f B p))
    rw [show ∑ t ∈ range nU, C t * (om 1 p.1 * (us t).f p.1 * (uz t).f p.2 * ((A' + B).f p * (A' + B).f p)) = om 1 p.1 * ((A' + B).f p * (A' + B).f p) * ∑ t ∈ range nU, C t * ((us t).f p.1 * (uz t).f p.2) by
      rw [mul_sum]; /-> ⊢ … = ∑ i ∈ range nU, … * (C i * ((us i).f p.1 * (uz i).f p.2)) -/ exact sc fun _ _ => by ring]
    --> ⊢ -1 * (om 1 p.1 * (S.f (A' + B) p * S.f (A' + B) p) * ∑ t ∈ range nU, C t * ((us t).f p.1 * (uz t).f p.2)) ≤ …
    simp only [o1, S.add_f]
    --> ⊢ -1 * (om 1 p.1 * ((S.f A' p + S.f B p) * (S.f A' p + S.f B p)) * …) ≤ θ * (… + om 1 p.1 * Θs p.1 * 1 * (S.f B p * S.f B p))
    linear_combination om_le (s := p.1) fun s => harm2 (pt _ s p.2).1 (mul_pos hθ (Fs.pos _)) (pt _ s p.2).2 (A'.f p) (B.f p)
  --> V : -1 * ∑ i ∈ range nU, C i * ((J2 (us i).f (uz i).f) (A' + B)) (A' + B) ≤ θ * (((J2 ω Θz) A') A' + ((J2 Θs o1) B) B)
  rw [sum_add_distrib, sum_sub_distrib, ← sum_mul] at U
  --> U : ∑ x ∈ range nU, quad (ns * nz) (fun i j => ∑ k ∈ range 4, kron nz (um 1 ns g gs ws (us x) (if k < 3 then 1 else 0) (if k < 3 then 0 else 1) k) (um 0 nz h hs (wz x) (uz x) (if k < 2 then C x else if k = 2 then -C x else -(C x ^ 2 / lam x)) (if k = 2 then -(C x ^ 2 / lam x) else 0) k) i j) c - (∑ i ∈ range nU, lam i) * … + ∑ x ∈ range nU, C x * ((J2 (us x).f (uz x).f) (A' + B)) (A' + B) ≤ …
  rw [quad_add, quad_mul, quad_add, quad_sum]
  --> ⊢ (γ * ((quad (ns * nz) (kron nz As dl) fun i => c i) + quad (ns * nz) (kron nz dl Az) fun i => c i) + ∑ a ∈ range nU, quad (ns * nz) (fun i j => ∑ k ∈ range 4, kron nz (um 1 ns g gs ws (us a) (if k < 3 then 1 else 0) (if k < 3 then 0 else 1) k) (um 0 nz h hs (wz a) (uz a) (if k < 2 then C a else if k = 2 then -C a else -(C a ^ 2 / lam a)) (if k = 2 then -(C a ^ 2 / lam a) else 0) k) i j) fun i => c i) + … ≤ …
  have K := mul_le_mul_of_nonneg_left K hγ
  --> K : γ * (… + …) ≤ γ * (T2 m f + 2 * τ * (I2 f) f)
  have := mul_le_mul_of_nonneg_left AA hθ.le
  --> this : θ * ((J2 ω Θz) A') A' ≤ θ * ((J2 o1 Θz) A) A
  linarith
end HF
end
end

-- Module Fac
def Fac.Facts : Prop :=
  (((0 : ℝ) < (Numerics.«tau»)) ∧ (((0 : ℝ) ≤ (Numerics.«peps»)) ∧ (((Numerics.«peps») ≤ (1 : ℝ)) ∧ (((0 : ℕ) < (Numerics.«nU»)) ∧ ((4 : ℕ) ≤ (Numerics.«znc»)))))) ∧
  (∀ «h» : ℕ, «h» < (Numerics.«nH») → (((0 : ℝ) < (Numerics.«hsa» «h»)) ∧ (((0 : ℝ) < (Numerics.«hsb» «h»)) ∧ … (the rest restates the numerics in Lean)
section
noncomputable section
namespace HF
open QM Finset Numerics Real
facts aTau aH zaP zaL zaX zaPs zaW zaU raP raL raX raPs raW raU of Fac.Facts
theorem kdl_eq : kdl = dl := by ext; unfold kdl dl; norm_num
theorem J1_symm (κ w u v) : J1 κ w u v = J1 κ w v u := J_symm _ _ _
theorem skip0 (a b : ℝ) : (if a = 0.0 then 0 else a * b) = a * b := by split_ifs with h <;> norm_num [h]
theorem zcond (a b c) : 0 = 0 ∨ 0 = 1 ∧ a = (0 : ℝ) ∧ b = (0 : ℝ) ∧ c = (0 : ℝ) := .inl rfl
theorem wg_shift {a : ℝ} (ha : 0 < a) (κ C k n) (u : S ℝ) : J (wg κ 0 C k) u (atm a C n) = J (wg κ 0 C (n + k)) u (atm a C 0) := by
  rw [J_def (wg_w κ le_rfl ..), J_def (wg_w κ le_rfl ..)]; /-> ⊢ ∫ (x : ℝ), wg κ 0 C k x * (u.f x * (atm a C n).f x) = ∫ (x : ℝ), wg κ 0 C (n + k) x * (u.f x * (atm a C 0).f x) -/ exact ic fun x => by simp only [wg, atm_f ha]; /-> x : ℝ  ⊢ om κ x * ((x - C) ^ k * gs 0 C x) * (u.f x * ((x - C) ^ n * rexp (-a * (x - C) ^ 2))) = om κ x * ((x - C) ^ (n + k) * gs 0 C x) * (u.f x * ((x - C) ^ 0 * rexp (-a * (x - C) ^ 2))) -/ ring
def zp (b a : ℕ) : S ℝ := atm (za b a) (zA b a) (zk b a)
def zg (b i : ℕ) : S ℝ := lc (zn b) (zC b i) (zp b)
def zΘ (b : ℕ) : ℝ → ℝ := stp (zN b + 1) (zX b) tau (zth b)
def zwt (b c : ℕ) (x : ℝ) : ℝ := zw0 b c + zw1 b c * (x - zZ c) ^ 2
def zu (t : ℕ) : ℝ → ℝ := gs (zua t) (zZ (zuc t))
theorem zwt_slow (b c) : Slow (zwt b c) := by unfold zwt; /-> ⊢ Slow fun x => zw0 b c + zw1 b c * (x - zZ c) ^ 2 -/ fun_prop
def zgm (b a : ℕ) : S ℝ := lc (zn b) (zH b 1 a) (zg b)
def zus (t : ℕ) : S ℝ := atm (zua t) (zZ (zuc t)) 0
/-- The coefficients, the norm, and the distance from the basis in a weighted norm. -/
def zOk (b : ℕ) (G : S ℝ) (v : ℕ → ℝ) (N e : ℝ) : Prop := (∀ i < zn b, v i = I1 0 (zg b i) G) ∧ N = I1 0 G G ∧
  ∃ c < znc, e = J1 0 (zwt b c) (prj 0 (zn b) (zg b) G) (prj 0 (zn b) (zg b) G)
theorem zwt_split (b c) {u : ℝ} (hu : 0 ≤ u) (f g : S ℝ) : J1 0 (fun x => zwt b c x * gs u (zZ c) x) f g =
    zw0 b c * J (wg 0 u (zZ c) 0) f g + zw1 b c * J (wg 0 u (zZ c) 2) f g := by
  rw [← J_mul (wg_w _ hu ..), ← J_mul (wg_w _ hu ..), ← J_add ((wg_w _ hu ..).const_mul _) ((wg_w _ hu ..).const_mul _), J1]
  --> ⊢ ((J fun x => om 0 x * (zwt b c x * gs u (zZ c) x)) f) g = ((J fun x => zw0 b c * wg 0 u (zZ c) 0 x + zw1 b c * wg 0 u (zZ c) 2 x) f) g
  congr 3; ext x; simp only [wg, zwt]; /-> x : ℝ  ⊢ om 0 x * ((zw0 b c + zw1 b c * (x - zZ c) ^ 2) * gs u (zZ c) x) = zw0 b c * (om 0 x * ((x - zZ c) ^ 0 * gs u (zZ c) x)) + zw1 b c * (om 0 x * ((x - zZ c) ^ 2 * gs u (zZ c) x)) -/ ring
theorem zwt_zero (b c) : (fun x => zwt b c x * gs 0 (zZ c) x) = zwt b c := by simp [gs]
theorem zI_atm {p q P Q : ℝ} (hp : 0 < p) (hq : 0 < q) (h : 0 = 0 ∨ P = 0 ∧ Q = 0) (i j) : wtri 0 p P i q Q j 0 0 0 = I1 0 (atm p P i) (atm q Q j) := by
  rw [← wtri_eq hp hq le_rfl (by simpa using h), wg_zero, I1]
section
variable (F : Fac.Facts) {b : ℕ} (hb : b < 2)
include F hb
theorem za_pos {a} (ha : a < zn b) : 0 < za b a := (zaP F b hb a ha).2.1
theorem zpv_eq {a} (ha : a < zn b) {p P : ℝ} (hp : 0 < p) (hP : 0 = 0 ∨ P = 0) (n) : zpv b a p P n = I1 0 (zp b a) (atm p P n) :=
  zI_atm (za_pos F hb ha) hp (by simpa [zA, rZ] using hP) _ _
theorem zorth : Ortho (I1 0) (range (zn b)) (zg b) :=
  chol_tab (I1_pos _).symm (G := zS2 b) (L := zL b) (C0 := zC0 b) (fun i _ j _ => lc_l _ fun a ha => lc_r _ fun c hc => (if_pos ⟨ha, hc⟩).trans (zpv_eq F hb ha (za_pos F hb hc) (by simp [zA, rZ]) _))
    (fun i hi j hj => by rw [zL, if_pos ⟨hi, hj⟩]) (zaL F b hb) fun i hi a ha => by rw [zC, if_pos ⟨hi, ha⟩]
theorem zfac : Fc2 0 (zm b) (zn b) (zg b) (zgm b) (zΘ b) (zT b) (2 * tau) := by
  have hX := zaX F b hb
  --> hX : ∀ i < zN b + 1, zX b i < zX b (i + 1) ∧ (0 = 0 ∨ 0 ≤ zX b i) ∧ 0 < zw b i ∧ 0 < zth b i
  have X1 (i hi) := (hX i hi).1
  --> X1 : ∀ i < zN b + 1, zX b i < zX b (i + 1)
  have hP := zaP F b hb
  --> hP : ∀ a < zn b, zf b a < znf b ∧ 0 < za b a ∧ zk b a + 2 ≤ zfk b (zf b a) ∧ (0 = 0 ∨ zk b a = zm b ∨ zk b a = zm b + 2)
  obtain ⟨t0, e0, e1, l0, -⟩ := aTau F
  --> t0 : 0 < tau;  e0 : 0 ≤ peps;  e1 : peps ≤ 1;  l0 : 0 < nU
  let B (k : ℕ) := J1 0 (stp (zN b + 1) (zX b) (1 / tau) fun i => if k = 0 then 1 / zw b i else 1 / zth b i)
  have G0 (k) {a c i j} (ha : a < zn b) (hc : c < zn b) (hi : i ≤ zk b a + 2) (hj : j ≤ zk b c + 2) (h : zf b c ≤ zf b a) :
      zG0 b k a i c j = B k (atm (za b a) (zA b a) i) (atm (za b c) (zA b c) j) := by
    obtain ⟨a1, a2, a3, -⟩ := hP a ha; obtain ⟨c1, c2, c3, -⟩ := hP c hc
    --> a1 : zf b a < znf b;  a2 : 0 < za b a;  a3 : zk b a + 2 ≤ zfk b (zf b a);  c1 : zf b c < znf b
    --> c2 : 0 < za b c;  c3 : zk b c + 2 ≤ zfk b (zf b c)
    simp only [B, J1]; rw [stp_int X1, zG0, zI_atm a2 c2 (by simp [zA, rZ]), mul_atm a2 c2]
    simp only [map_sum, map_smul, mul_sum, smul_eq_mul]; rw [sum_comm]; congr 1
    --> ⊢ ∑ n ∈ range (i + j + 1), pco (za b a) (zA b a) i (za b c) (zA b c) j n * zMw b k (zf b a) (zf b c) n = ∑ y ∈ range (i + j + 1), ∑ x ∈ range (zN b + 1), ((if k = 0 then 1 / zw b x else 1 / zth b x) - 1 / tau) * (pco (za b a) (zA b a) i (za b c) (zA b c) j y * (C1 0 (zX b x) (zX b (x + 1))) (atm (za b a + za b c) (pce (za b a) (zA b a) (za b c) (zA b c)) y))
    refine sc fun n hn => ?_
    --> n : ℕ;  hn : n < i + j + 1
    --> ⊢ … = ∑ x ∈ range (zN b + 1), … * (pco (za b a) (zA b a) i (za b c) (zA b c) j n * (C1 0 (zX b x) (zX b (x + 1))) (atm (za b a + za b c) … n))
    simp only [zMw]; rw [if_pos ⟨h, a1, by omega⟩, mul_sum]; refine sc fun l hl => ?_
    --> l : ℕ;  hl : l < zN b + 1  ⊢ (long)
    rw [C1_def, cell_atm (add_pos a2 c2) (X1 l hl).le (by simpa [pce, zA, rZ] using (hX l hl).2.1), mul_left_comm]
    simp only [zE0, zE1, h, a1, show l < zN b + 2 by omega, show l + 1 < zN b + 2 by omega, and_self, if_true]; rfl
  have G (k) {a c i j} (ha : a < zn b) (hc : c < zn b) (hi : i ≤ zk b a + 2) (hj : j ≤ zk b c + 2) :
      zG b k a i c j = B k (atm (za b a) (zA b a) i) (atm (za b c) (zA b c) j) := by
    rw [zG]; split_ifs with h
    --> h : zf b c ≤ zf b a  ⊢ zG0 b k a i c j = ((B k) (atm (za b a) (zA b a) i)) (atm (za b c) (zA b c) j)
    exacts [G0 k ha hc hi hj h, (G0 k hc ha hj hi (by omega)).trans (J1_symm ..)]
  let K (a) := katm 0 (zm b) (za b a) (zA b a) (zk b a)
  let f0 (s a) := lc (2 * s + 1) (zkw b s a) fun w => atm (za b a) (zA b a) (zkp b s a w)
  let f (s i) := lc (zn b) (zC b i) (f0 s)
  have fg : f 0 = zg b := funext fun i => lc_cg (fun _ _ => rfl) fun a _ => by simp [f0, lc, zkw, zkp, zp]
  have kn' {s a w} (hs : s < 2) (h : w < 2 * s + 1) : zkp b s a w ≤ zk b a + 2 := by unfold zkp kn; /-> ⊢ (if s = 0 then zk b a else zk b a + 2 * w - 2) ≤ zk b a + 2 -/ split_ifs <;> omega
  have o := zorth F hb
  --> o : Ortho (I1 0) (range (zn b)) (zg b)
  have hB (s j) {i} (hi : i < zN b + 1) : zB b s j i = C1 0 (zX b i) (zX b (i + 1)) (f s j) := lc_lin _ fun a ha => (if_pos ha).trans <| lc_lin _ fun w _ =>
    (cell_atm (za_pos F hb ha) (X1 i hi).le (by simpa [zA, rZ] using (hX i hi).2.1) _).symm
  let D := Dv 0 (zN b) (zX b) (zmu b) (zw b) tau
  have hD {s t} (hs : s < 2) (ht : t < 2) (a c) : zD b s t a c = D (f s a) (f t c) := by
    rw [Dv_eq, zD]; refine congrArg₂ (· - ·) (lc_l (B 0) fun a ha => lc_r _ fun c hc => ?_) (sc fun i hi => by rw [hB _ _ hi, hB _ _ hi, zmw])
    --> ha : a < zn b;  hc : c < zn b  ⊢ zM0 b s t a c = ((B 0) (f0 s a)) (f0 t c)
    rw [zM0, if_pos ⟨ha, hc⟩]; /-> ⊢ ∑ w ∈ range (2 * s + 1), zkw b s a w * ∑ v ∈ range (2 * t + 1), zkw b t c v * zG b 0 a (zkp b s a w) c (zkp b t c v) = ((B 0) (f0 s a)) (f0 t c) -/ exact lc_l _ fun w hw => lc_r _ fun v hv => G 0 ha hc (kn' hs hw) (kn' ht hv)
  let H (a) := ∑ s ∈ range 2, lc (zn b) (zH b s a) (f s)
  have hH {s} (hs : s < 2) (d a) : zDH b s d a = D (f s d) (H a) := by rw [map_sum]; /-> ⊢ zDH b s d a = ∑ x ∈ range 2, (D (f s d)) (lc (zn b) (zH b x a) (f x)) -/ exact sc fun t ht => lc_r _ fun c _ => hD hs ht _ _
  have dot (x y) : ∑ d ∈ range (zn b), x d * y d = I1 0 (lc (zn b) x (zg b)) (lc (zn b) y (zg b)) := (o.dot x y).symm
  have gm (a) : zgm b a = lc (zn b) (zCM b a) (zp b) := lc_lc ..
  refine fc2_of (q := zq b) (w := zw b) (μ := zmu b) (gn := fun a => lc (zn b) (zNN b a) (zg b)) (LM := fun a => lc (zn b) (zCM b a) K)
    (GY := fun a => lc (zn b) (zH b 0 a) (zg b)) (GZ := fun i => lc (zn b) (zZZ b i) (zg b)) (H := H) (W := zWW b) (Q := zQQ b) (PV := fun i j => ∑ c ∈ range (zn b), zZZ b j c * zZD b i c)
    X1 (fun i hi => by simpa [Dom] using (hX i hi).2.1) (by simp [zm]) t0 e0 e1 (fun _ => rfl) (fun _ => rfl) (fun i hi => (hX i hi).2.2.1) (fun i hi => (hX i hi).2.2.2) (fun i => by norm_num [C0, zmu]) o
    (fun _ u => prj_orth' o u _) (fun _ u => prj_orth' o u _) (fun _ u => prj_orth' o u _) (fun a ha => ?_) (funext fun a => ?_) (fun m0 i => ?_) (fun i u hu => ?_) (fun i hi j _ => ?_) (fun i hi a _ => ?_) (fun a _ c hc => ?_) (kdl_eq ▸ (zaPs F b hb).1)
  --> a : ℕ;  ha : a < zn b  ⊢ lc (zn b) (zNN b a) (zg b) = zg b a - zgm b a
  · unfold zNN; rw [lc_sub, kdl_eq]; unfold dl; rw [lc_one ha, one_smul]; /-> ⊢ zg b a - lc (zn b) (zH b 1 a) (zg b) = zg b a - zgm b a -/ rfl
  --> a : ℕ  ⊢ H a = lc (zn b) (zH b 0 a) (zg b) + lc (zn b) (zCM b a) K
  · simp only [H, sum_range_succ, sum_range_zero, zero_add, fg]; /-> ⊢ lc (zn b) (zH b 0 a) (zg b) + lc (zn b) (zH b 1 a) (f 1) = lc (zn b) (zH b 0 a) (zg b) + lc (zn b) (zCM b a) K -/ exact congrArg _ (lc_lc ..)
  --> m0 : zm b ≠ 0;  i : ℕ  ⊢ (zgm b i).f 0 = 0
  · rw [gm, lc, S.sum_f]; refine sum_eq_zero fun a ha => ?_
    --> a : ℕ;  ha : a ∈ range (zn b)  ⊢ (zCM b i a • zp b a).f 0 = 0
    obtain ⟨-, a2, -, a4⟩ := hP a (mem_range.1 ha)
    --> a2 : 0 < za b a;  a4 : 0 = 0 ∨ zk b a = zm b ∨ zk b a = zm b + 2
    have : zA b a = 0 ∧ zk b a ≠ 0 := by first | exact absurd rfl m0 | exact ⟨rfl, by omega⟩
    simp [zp, atm_f a2, this]
  --> i : ℕ;  u : S ℝ;  hu : zm b ≠ 0 → u.f 0 = 0
  --> ⊢ ((T1 0 (zm b)) (zgm b i)) u = ((I1 0) (lc (zn b) (zCM b i) K)) u
  · rw [gm, lc, bil_l]; /-> ⊢ ∑ i_1 ∈ range (zn b), zCM b i i_1 * ((T1 0 (zm b)) (zp b i_1)) u = ((I1 0) (lc (zn b) (zCM b i) K)) u -/ exact lc_l _ fun a ha => T1_atm (za_pos F hb ha) (by simpa [zm, zA, rZ] using (hP a ha).2.2.2) u hu
  --> i : ℕ;  hi : i < zN b + 1;  j : ℕ;  x✝ : j < zN b + 1
  --> ⊢ ∑ c ∈ range (zn b), zZZ b j c * zZD b i c = 2 * (C1 0 (zX b i) (zX b (i + 1))) (lc (zn b) (zZZ b j) (zg b)) - ((Dv 0 (zN b) (zX b) (zmu b) (zw b) tau) (lc (zn b) (zZZ b i) (zg b))) (lc (zn b) (zZZ b j) (zg b))
  · refine lc_lin ((2 : ℝ) • C1 0 (zX b i) (zX b (i + 1)) - D (lc (zn b) (zZZ b i) (zg b))) fun c _ => ?_
    --> c : ℕ;  x✝ : c < zn b
    --> ⊢ zZD b i c = (2 • C1 0 (zX b i) (zX b (i + 1)) - D (lc (zn b) (zZZ b i) (zg b))) (zg b c)
    rw [zZD, hB _ _ hi, lc_l D fun a _ => hD two_pos two_pos a c, fg]; /-> ⊢ 2 * (C1 0 (zX b i) (zX b (i + 1))) (zg b c) - (D (lc (zn b) (zZZ b i) (zg b))) (zg b c) = … -/ rfl
  --> i : ℕ;  hi : i < zN b + 1;  a : ℕ;  x✝ : a < zn b
  --> ⊢ zWW b i a = ((Dv 0 (zN b) (zX b) (zmu b) (zw b) tau) (lc (zn b) (zZZ b i) (zg b))) (H a) + ((I1 0) (lc (zn b) (zZZ b i) (zg b))) (lc (zn b) (zNN b a) (zg b)) - (C1 0 (zX b i) (zX b (i + 1))) (H a)
  · rw [zWW, lc_l D fun d _ => hH two_pos d a, dot, fg, map_sum (C1 ..)]; /-> ⊢ (D (lc (zn b) (zZZ b i) (zg b))) (H a) + … - ∑ s ∈ range 2, ∑ d ∈ range (zn b), zH b s a d * zB b s d i = ((Dv 0 (zN b) (zX b) (zmu b) (zw b) tau) (lc (zn b) (zZZ b i) (zg b))) (H a) + ((I1 0) (lc (zn b) (zZZ b i) (zg b))) (lc (zn b) (zNN b a) (zg b)) - ∑ x ∈ range 2, (C1 0 (zX b i) (zX b (i + 1))) (lc (zn b) (zH b x a) (f x)) -/ exact congrArg _ (sc fun s _ => lc_lin _ fun d _ => hB _ _ hi)
  --> a : ℕ;  x✝ : a < zn b;  c : ℕ;  hc : c < zn b
  --> ⊢ zQQ b a c = ((I1 0) (lc (zn b) (zCM b a) K)) (zgm b c) + 2 * tau * (((I1 0) (zgm b a)) (zg b c) + ((I1 0) (zgm b a)) (lc (zn b) (zNN b c) (zg b))) - 2 * ((I1 0) (lc (zn b) (zH b 0 a) (zg b))) (lc (zn b) (zNN b c) (zg b)) - ((Dv 0 (zN b) (zX b) (zmu b) (zw b) tau) (H a)) (H c) - zT b a c
  · have e1 : ∑ s ∈ range 2, ∑ d ∈ range (zn b), zH b s a d * zDH b s d c = D (H a) (H c) := by
      rw [LinearMap.map_sum₂]; /-> ⊢ … = ∑ i ∈ range 2, (D (lc (zn b) (zH b i a) (f i))) (H c) -/ exact sc fun s hs => lc_l _ fun d _ => hH hs d c
    have e2 : ∑ d ∈ range (zn b), zCM b a d * zTM b c d = I1 0 (lc (zn b) (zCM b a) K) (zgm b c) := by
      rw [gm]; refine lc_l _ fun a ha => lc_r _ fun c hc => lc_l _ fun w _ => ?_
      --> x✝¹ : a✝ < zn b;  hc✝ : c✝ < zn b
      --> e1 : ∑ s ∈ range 2, ∑ d ∈ range (zn b), zH b s a✝ d * zDH b s d c✝ = (D (H a✝)) (H c✝);  ha : a < zn b
      --> w : ℕ;  x✝ : w < 3
      --> ⊢ zpv b c (za b a) (zA b a) (kn (zk b a) w) = ((I1 0) (atm (za b a) (zA b a) (kn (zk b a) w))) (zp b c)
      rw [zpv_eq F hb hc (za_pos F hb ha) (by simp [zA, rZ]), (I1_pos _).symm]
    rw [zQQ, e1, e2, dot, dot, (I1_pos _).symm _ (zg b c), show I1 0 (zg b c) (zgm b a) = _ from o.coef _ (mem_range.2 hc)]; /-> ⊢ … + 2 * tau * (zH b 1 a c + ((I1 0) (lc (zn b) (zH b 1 a) (zg b))) (lc (zn b) (zNN b c) (zg b))) - … - (D (H a)) (H c) - zT b a c = ((I1 0) (lc (zn b) (zCM b a) K)) (zgm b c) + 2 * tau * (zH b 1 a c + ((I1 0) (zgm b a)) (lc (zn b) (zNN b c) (zg b))) - 2 * ((I1 0) (lc (zn b) (zH b 0 a) (zg b))) (lc (zn b) (zNN b c) (zg b)) - … - zT b a c -/ rfl
theorem zcell (x : ℝ) : ∃ i < zN b + 3, zΘ b x = zTh b i ∧ (i ≤ zN b + 1 → x ≤ zX b i) ∧ (∀ c, zdm b i c ≤ (x - c) ^ 2) ∧
    ∀ t < znu, 0 ≤ zlo b i t ∧ zlo b i t ≤ zu t x ∧ zu t x ≤ zhi b i t := by
  obtain ⟨i, hi, lo, up, d⟩ := stp_cell (fun i hi => (zaX F b hb i hi).1) x
  --> i : ℕ;  hi : i < zN b + 1 + 2;  lo : 0 < i → zX b (i - 1) ≤ x;  up : i ≤ zN b + 1 → x ≤ zX b i
  --> d : ∀ (c : ℝ) (w : ℕ → ℝ), stp (zN b + 1) (zX b) c w x = if i = 0 ∨ zN b + 1 < i then c else w (i - 1)
  have D (c) : zdm b i c ≤ (x - c) ^ 2 := by
    rw [← sq_abs (x - c)]; unfold zdm; gcongr
    --> ⊢ max (max (if i = 0 then 0 else zX b (i - 1) - c) (if zN b + 1 < i then 0 else c - zX b i)) 0 ≤ |x - c|
    have := le_abs_self (x - c); have := neg_le_abs (x - c)
    --> this✝ : x - c ≤ |x - c|;  this : -(x - c) ≤ |x - c|
    refine max_le (max_le ?_ ?_) (abs_nonneg _) <;> split_ifs
    --> h✝ : i = 0  ⊢ 0 ≤ |x - c|
    exacts [abs_nonneg _, by linarith [lo (by omega)], abs_nonneg _, by linarith [up (by omega)]]
  refine ⟨i, hi, d _ _, up, D, fun t ht => ?_⟩
  --> t : ℕ;  ht : t < znu
  have p := (zaU F t ht).1.le
  --> p : 0 ≤ zua t
  refine ⟨by unfold zlo; positivity, ?_, exp_le_exp.2 ?_⟩
  --> ⊢ zlo b i t ≤ zu t x
  · unfold zlo; split_ifs
    --> h✝ : i = 0 ∨ zN b + 1 < i  ⊢ 0 ≤ zu t x
    exacts [(gs_pos ..).le, exp_anti p (le_dmax (lo (by omega)) (up (by omega)) _)]
  --> ⊢ -zua t * (x - zZ (zuc t)) ^ 2 ≤ -min (zua t * zdm b i (zZ (zuc t))) 100
  · rw [neg_mul]; /-> ⊢ -(zua t * (x - zZ (zuc t)) ^ 2) ≤ -min (zua t * zdm b i (zZ (zuc t))) 100 -/ exact neg_le_neg ((min_le_left ..).trans (mul_le_mul_of_nonneg_left (D _) p))
theorem zwt_ok {c} (hc : c < znc) (x : ℝ) (hx : 0 = 0 ∨ 0 < x) : 1 ≤ zwt b c x * zΘ b x := by
  obtain ⟨i, hi, e, up, D, -⟩ := zcell F hb x
  --> i : ℕ;  hi : i < zN b + 3;  e : zΘ b x = zTh b i;  up : i ≤ zN b + 1 → x ≤ zX b i
  --> D : ∀ (c : ℝ), zdm b i c ≤ (x - c) ^ 2
  obtain ⟨w, k⟩ := zaW F b hb c hc
  --> w : 0 ≤ zw1 b c
  --> k : ∀ i < zN b + 3, 0 = 1 ∧ i = 0 ∧ zX b 0 ≤ 0 ∨ 1 ≤ (zw0 b c + zw1 b c * zdm b i (zZ c)) * zTh b i
  rcases k i hi with ⟨a, rfl, z⟩ | k
  --> a : 0 = 1;  z : zX b 0 ≤ 0;  hi : 0 < zN b + 3;  e : zΘ b x = zTh b 0;  up : 0 ≤ zN b + 1 → x ≤ zX b 0
  --> D : ∀ (c : ℝ), zdm b 0 c ≤ (x - c) ^ 2
  · linarith [hx.resolve_left (by omega), up (by omega)]
  --> k : 1 ≤ (zw0 b c + zw1 b c * zdm b i (zZ c)) * zTh b i
  · rw [← e] at k; have := (zfac F hb).pos x
    --> k : 1 ≤ (zw0 b c + zw1 b c * zdm b i (zZ c)) * zΘ b x;  this : 0 < zΘ b x
    refine k.trans ?_; unfold zwt; gcongr; /-> ⊢ zdm b i (zZ c) ≤ (x - zZ c) ^ 2 -/ exact D _
omit F hb in
theorem zW_eq (c) {p q P Q u : ℝ} (hp : 0 < p) (hq : 0 < q) (hu : 0 ≤ u) (h : 0 = 0 ∨ P = 0 ∧ Q = 0) (i j) :
    zW b c p P i q Q j u = J1 0 (fun x => zwt b c x * gs u (zZ c) x) (atm p P i) (atm q Q j) := by
  rw [zwt_split _ _ hu, wtri_eq hp hq hu (by simpa [rZ] using h), wtri_eq hp hq hu (by simpa [rZ] using h), zW]
theorem zWp_eq (c) {a d} (ha : a < zn b) (hd : d < zn b) {u} (hu : 0 ≤ u) : zWp b c a d u = J1 0 (fun x => zwt b c x * gs u (zZ c) x) (zp b a) (zp b d) :=
  (if_pos ⟨ha, hd⟩).trans (zW_eq c (za_pos F hb ha) (za_pos F hb hd) hu (by simp [zA, rZ]) _ _)
theorem zres_eq (c) (f g : S ℝ) : J1 0 (zwt b c) (prj 0 (zn b) (zg b) f) (prj 0 (zn b) (zg b) g) = J1 0 (zwt b c) f g -
    ∑ i ∈ range (zn b), (I1 0 (zg b i) f * (J1 0 (zwt b c) (zg b i) g - (∑ j ∈ range (zn b), I1 0 (zg b j) g * zWg b c i j) / 2) +
      I1 0 (zg b i) g * (J1 0 (zwt b c) (zg b i) f - (∑ j ∈ range (zn b), I1 0 (zg b j) f * zWg b c i j) / 2)) := by
  have W (i j) : zWg b c i j = J1 0 (zwt b c) (zg b i) (zg b j) := lc_l _ fun a ha => lc_r _ fun d hd => by rw [zW0, zWp_eq F hb c ha hd le_rfl, zwt_zero]
  simp only [W, ← bil_r, mul_sub, sum_add_distrib, sum_sub_distrib, ← mul_div_assoc, ← sum_div, ← bil_l, prj, map_sub, LinearMap.sub_apply]
  rw [J1_symm _ _ f (∑ _ ∈ _, _), J1_symm _ _ (∑ i ∈ _, I1 0 (zg b i) g • zg b i) (∑ _ ∈ _, _)]; ring
theorem zok_of {c} (hc : c < znc) {G : S ℝ} {v M : ℕ → ℝ} {N W : ℝ} (hv : ∀ i < zn b, v i = I1 0 (zg b i) G) (hN : N = I1 0 G G) (hW : W = J1 0 (zwt b c) G G)
    (hM : ∀ a < zn b, M a = J1 0 (zwt b c) (zp b a) G) :
    zOk b G v N (W - 2 * ∑ i ∈ range (zn b), v i * (∑ a ∈ range (zn b), zC b i a * M a - (∑ j ∈ range (zn b), v j * zWg b c i j) / 2)) := by
  refine ⟨hv, hN, c, hc, ?_⟩
  --> ⊢ W - … = ((J1 0 (zwt b c)) (prj 0 (zn b) (zg b) G)) (prj 0 (zn b) (zg b) G)
  rw [zres_eq F hb, hW, mul_sum]; refine congrArg _ (sc fun i hi => ?_)
  --> i : ℕ;  hi : i < zn b
  --> ⊢ 2 * (v i * …) = ((I1 0) (zg b i)) G * (((J1 0 (zwt b c)) (zg b i)) G - (∑ j ∈ range (zn b), ((I1 0) (zg b j)) G * zWg b c i j) / 2) + ((I1 0) (zg b i)) G * (((J1 0 (zwt b c)) (zg b i)) G - (∑ j ∈ range (zn b), ((I1 0) (zg b j)) G * zWg b c i j) / 2)
  rw [lc_l _ hM, sc fun j hj => by rw [hv j hj], hv i hi, two_mul]; /-> ⊢ ((I1 0) (zg b i)) G * (((J1 0 (zwt b c)) (lc (zn b) (zC b i) (zp b))) G - (∑ i_1 ∈ range (zn b), ((I1 0) (zg b i_1)) G * zWg b c i i_1) / 2) + ((I1 0) (zg b i)) G * (((J1 0 (zwt b c)) (lc (zn b) (zC b i) (zp b))) G - (∑ i_1 ∈ range (zn b), ((I1 0) (zg b i_1)) G * zWg b c i i_1) / 2) = … -/ rfl
theorem zok_atm {c} (hc : c < znc) {p P : ℝ} (hp : 0 < p) (hP : 0 = 0 ∨ P = 0) (n) {v : ℕ → ℝ} (hv : ∀ i < zn b, v i = ∑ a ∈ range (zn b), zC b i a * zpv b a p P n) :
    zOk b (atm p P n) v (wtri 0 p P n p P n 0 0 0) (zW b c p P n p P n 0 - 2 * ∑ i ∈ range (zn b), v i * (∑ a ∈ range (zn b), zC b i a * zW b c (za b a) (zA b a) (zk b a) p P n 0 - (∑ j ∈ range (zn b), v j * zWg b c i j) / 2)) :=
  zok_of F hb hc (fun i hi => (hv i hi).trans (lc_l _ fun a ha => zpv_eq F hb ha hp hP n)) (zI_atm hp hp (by simpa using hP) _ _) (by rw [zW_eq c hp hp le_rfl (by simpa using hP), zwt_zero])
    fun a ha => by rw [zW_eq c (za_pos F hb ha) hp le_rfl (by simpa [zA, rZ] using hP), zwt_zero]; /-> ⊢ ((J1 0 (zwt b c)) (atm (za b a) (zA b a) (zk b a))) (atm p P n) = ((J1 0 (zwt b c)) (zp b a)) (atm p P n) -/ rfl
theorem zfeat {h n} (hh : h < nH) (hn : n < hsN h + 2) : zOk b (atm (hsa h + hsb h) (zZ (hsc h)) n) (zFV b h · n) (zFN h (n + n)) (zFE b h n) := by
  obtain ⟨a1, a2, a3, -⟩ := aH F h hh
  --> a1 : 0 < hsa h;  a2 : 0 < hsb h;  a3 : hsc h < 4
  have hp := add_pos a1 a2
  --> hp : 0 < hsa h + hsb h
  have P {a} (ha : a < zn b) (k) (hk : k ≤ 2) : J (wg 0 0 (zZ (hsc h)) k) (zp b a) (atm (hsa h + hsb h) (zZ (hsc h)) n) = zFP b h (n + k) a := by
    rw [wg_shift hp, zp, wtri_eq (za_pos F hb ha) hp le_rfl (by simp [zA, rZ]), zFP, if_pos ⟨by omega, ha⟩]
  have N (k) : J (wg 0 0 (zZ (hsc h)) k) (atm (hsa h + hsb h) (zZ (hsc h)) n) (atm (hsa h + hsb h) (zZ (hsc h)) n) = zFN h (n + n + k) := by
    rw [wg_shift hp, J_symm, wg_shift hp, wtri_eq hp hp le_rfl (by simp [rZ]), zFN, add_assoc n]
  have W (f g) := zwt_split b (zcl (hsc h)) le_rfl f g
  --> W : ∀ (f g : S ℝ), ((J1 0 fun x => zwt b (zcl (hsc h)) x * gs 0 (zZ (zcl (hsc h))) x) f) g = zw0 b (zcl (hsc h)) * ((J (wg 0 0 (zZ (zcl (hsc h))) 0)) f) g + zw1 b (zcl (hsc h)) * ((J (wg 0 0 (zZ (zcl (hsc h))) 2)) f) g
  rw [zwt_zero, show zZ (zcl (hsc h)) = zZ (hsc h) from rfl] at W
  --> W : ∀ (f g : S ℝ), ((J1 0 (zwt b (zcl (hsc h)))) f) g = zw0 b (zcl (hsc h)) * ((J (wg 0 0 (zZ (hsc h)) 0)) f) g + zw1 b (zcl (hsc h)) * ((J (wg 0 0 (zZ (hsc h)) 2)) f) g
  simp only [zFE, if_pos hn]
  --> ⊢ zOk b … (fun x => zFV b h x n) (zFN h (n + n)) (zw0 b (zcl (hsc h)) * zFN h (n + n) + zw1 b (zcl (hsc h)) * zFN h (n + n + 2) - 2 * ∑ x ∈ range (zn b), zFV b h x n * (∑ x_1 ∈ range (zn b), zC b x x_1 * (zw0 b (zcl (hsc h)) * zFP b h n x_1 + zw1 b (zcl (hsc h)) * zFP b h (n + 2) x_1) - (∑ j ∈ range (zn b), zFV b h j n * zWg b (zcl (hsc h)) x j) / 2))
  exact zok_of F hb (by have := (aTau F).2.2.2.2; simp [zcl, rnc] <;> omega) (fun i hi => (if_pos ⟨hn, hi⟩).trans (lc_l _ fun a ha => by rw [I1, ← wg_zero _ (zZ (hsc h)), P ha 0 (by omega)]; /-> i : ℕ;  hi : i < zn b;  a : ℕ;  ha : a < zn b  ⊢ zFP b h n a = zFP b h (n + 0) a -/ rfl))
    (by rw [I1, ← wg_zero _ (zZ (hsc h)), N]; rfl) (by rw [W, N, N]; rfl) fun a ha => by rw [W, P ha 0 (by omega), P ha 2 le_rfl]; /-> a : ℕ;  ha : a < zn b  ⊢ zw0 b (zcl (hsc h)) * zFP b h n a + zw1 b (zcl (hsc h)) * zFP b h (n + 2) a = zw0 b (zcl (hsc h)) * zFP b h (n + 0) a + zw1 b (zcl (hsc h)) * zFP b h (n + 2) a -/ rfl
omit hb in
theorem zus_f {t} (ht : t < znu) : (zus t).f = zu t := funext fun x => by rw [zus, atm_f (zaU F t ht).1, pow_zero, one_mul]; /-> ⊢ rexp (-zua t * (x - zZ (zuc t)) ^ 2) = zu t x -/ rfl
theorem zV_eq {i j} (hi : i < zn b) (hj : j < zn b) (k g) : zV b i j k g = ∑ t ∈ range znu,
    if zgr t = g then um 0 (zn b) (zg b) (zgm b) (zwt b (zuc t)) (zus t) (zcu k t) (zcr k t) k i j else 0 := by
  let P : S ℝ →ₗ[ℝ] S ℝ := .id - ∑ a ∈ range (zn b), (I1 0 (zg b a)).smulRight (zg b a)
  have hP (u) : P u = prj 0 (zn b) (zg b) u := by simp [P, prj]
  obtain ⟨B, hB⟩ : ∃ B : Bil (S ℝ), ∀ u v, B u v = ∑ t ∈ range znu, if zgr t = g then zcu k t * J1 0 (zus t).f u v + zcr k t * J1 0 (zwt b (zuc t)) (P (mul (zus t) u)) (P (mul (zus t) v)) else 0 :=
    ⟨∑ t ∈ range znu, if zgr t = g then zcu k t • J1 0 (zus t).f + zcr k t • (J1 0 (zwt b (zuc t))).compl₁₂ (P ∘ₗ mul (zus t)) (P ∘ₗ mul (zus t)) else 0, fun u v => by
      --> u v : S ℝ
      --> ⊢ ((∑ t ∈ range znu, if zgr t = g then zcu k t • J1 0 (zus t).f + zcr k t • LinearMap.compl₁₂ (J1 0 (zwt b (zuc t))) (P ∘ₗ mul (zus t)) (P ∘ₗ mul (zus t)) else 0) u) v = ∑ t ∈ range znu, if zgr t = g then zcu k t * ((J1 0 (zus t).f) u) v + zcr k t * ((J1 0 (zwt b (zuc t))) (P ((mul (zus t)) u))) (P ((mul (zus t)) v)) else 0
      simp only [LinearMap.sum_apply]; /-> ⊢ ∑ d ∈ range znu, ((if zgr d = g then zcu k d • J1 0 (zus d).f + zcr k d • LinearMap.compl₁₂ (J1 0 (zwt b (zuc d))) (P ∘ₗ mul (zus d)) (P ∘ₗ mul (zus d)) else 0) u) v = … -/ exact sc fun _ _ => by split_ifs <;> rfl⟩
  simp only [hP] at hB
  --> hB : ∀ (u v : S ℝ), (B u) v = ∑ x ∈ range znu, if zgr x = g then zcu k x * ((J1 0 (zus x).f) u) v + zcr k x * ((J1 0 (zwt b (zuc x))) (prj 0 (zn b) (zg b) ((mul (zus x)) u))) (prj 0 (zn b) (zg b) ((mul (zus x)) v)) else 0
  have V0 {a c} (ha : a < zn b) (hc : c < zn b) := symtab (L := zV0 b k g) (B := fun a c => B (zp b a) (zp b c))
    (fun a c => by simp only [hB, J1_symm _ _ (zp b a), J1_symm _ _ (prj _ _ _ (mul _ (zp b a)))]) (fun a ha c hc l => by
      --> ha✝ : a✝ < zn b;  hc✝ : c✝ < zn b;  a : ℕ;  ha : a < zn b;  c : ℕ;  hc : c < zn b;  l : c ≤ a
      --> ⊢ zV0 b k g a c = (B (zp b a)) (zp b c)
      rw [zV0, if_pos ⟨ha, l⟩, hB]; refine sc fun t ht => if_congr Iff.rfl ?_ rfl
      --> t : ℕ;  ht : t < znu
      --> ⊢ (zcu k t * zUU b t a c + if zcr k t = 0.0 then 0 else zcr k t * zUR b t a c) = zcu k t * ((J1 0 (zus t).f) (zp b a)) (zp b c) + zcr k t * ((J1 0 (zwt b (zuc t))) (prj 0 (zn b) (zg b) ((mul (zus t)) (zp b a)))) (prj 0 (zn b) (zg b) ((mul (zus t)) (zp b c)))
      have p := (zaU F t ht).1
      --> p : 0 < zua t
      have s := zwt_slow b (zuc t)
      --> s : Slow (zwt b (zuc t))
      have U0 {a d} (ha : a < zn b) (hd : d < zn b) : zUU b t a d = I1 0 (zp b d) (mul (zus t) (zp b a)) := by
        rw [zUU, if_pos ⟨ha, hd⟩, ← wtri_eq (za_pos F hb ha) (za_pos F hb hd) p.le (by simp [zA, rZ]), J_def (wg_w _ p.le ..), I1_def]
        --> ⊢ ∫ (x : ℝ), wg 0 (zua t) (zZ (zuc t)) 0 x * ((atm (za b a) (zA b a) (zk b a)).f x * (atm (za b d) (zA b d) (zk b d)).f x) = ∫ (x : ℝ), om 0 x * ((zp b d).f x * ((mul (zus t)) (zp b a)).f x)
        exact ic fun x => by simp only [mul_f, zus_f F ht, zu, wg, zp]; /-> x : ℝ  ⊢ om 0 x * ((x - zZ (zuc t)) ^ 0 * gs (zua t) (zZ (zuc t)) x) * … = om 0 x * ((atm (za b d) (zA b d) (zk b d)).f x * (gs (zua t) (zZ (zuc t)) x * (atm (za b a) (zA b a) (zk b a)).f x)) -/ ring
      have UV {a i} (ha : a < zn b) (hi : i < zn b) : zUV b t a i = I1 0 (zg b i) (mul (zus t) (zp b a)) := (if_pos ⟨ha, hi⟩).trans (lc_l _ fun d hd => U0 ha hd)
      have U1 {a} (ha : a < zn b) (i) : ∑ d ∈ range (zn b), zC b i d * zU1 b t a d = J1 0 (zwt b (zuc t)) (zg b i) (mul (zus t) (zp b a)) := lc_l _ fun d hd => by
        --> hi : i✝ < zn b;  ha✝¹ : a✝¹ < zn b;  l : c ≤ a✝;  d : ℕ;  hd : d < zn b
        --> ⊢ zU1 b t a d = ((J1 0 (zwt b (zuc t))) (zp b d)) ((mul (zus t)) (zp b a))
        rw [zU1, zWp_eq F hb _ ha hd p.le, J1_def _ s, J1_def _ (s.mul (gs_slow p.le _))]
        --> ⊢ ∫ (x : ℝ), om 0 x * (zwt b (zuc t) x * gs (zua t) (zZ (zuc t)) x) * ((zp b a).f x * (zp b d).f x) = ∫ (x : ℝ), om 0 x * zwt b (zuc t) x * ((zp b d).f x * ((mul (zus t)) (zp b a)).f x)
        exact ic fun x => by simp only [mul_f, zus_f F ht, zu]; /-> x : ℝ  ⊢ … = om 0 x * zwt b (zuc t) x * ((zp b d).f x * (gs (zua t) (zZ (zuc t)) x * (zp b a).f x)) -/ ring
      rw [skip0, zUR, zres_eq F hb]
      refine congrArg₂ (· + ·) (congrArg _ ?_) (congrArg _ (congrArg₂ (· - ·) ?_ (sc fun d hd => ?_)))
      --> ⊢ zUU b t a c = ((J1 0 (zus t).f) (zp b a)) (zp b c)
      · rw [U0 ha hc, I1_def, J1_def _ (S.slow _)]; /-> ⊢ ∫ (x : ℝ), om 0 x * ((zp b c).f x * ((mul (zus t)) (zp b a)).f x) = ∫ (x : ℝ), om 0 x * (zus t).f x * ((zp b a).f x * (zp b c).f x) -/ exact ic fun x => by rw [mul_f]; /-> x : ℝ  ⊢ om 0 x * ((zp b c).f x * ((zus t).f x * (zp b a).f x)) = om 0 x * (zus t).f x * ((zp b a).f x * (zp b c).f x) -/ ring
      --> ⊢ zWp b (zuc t) a c (zua t + zua t) = ((J1 0 (zwt b (zuc t))) ((mul (zus t)) (zp b a))) ((mul (zus t)) (zp b c))
      · rw [zWp_eq F hb _ ha hc (add_pos p p).le, J1_def _ s, J1_def _ (s.mul (gs_slow (add_pos p p).le _))]
        --> ⊢ ∫ (x : ℝ), om 0 x * (zwt b (zuc t) x * gs (zua t + zua t) (zZ (zuc t)) x) * ((zp b a).f x * (zp b c).f x) = ∫ (x : ℝ), om 0 x * zwt b (zuc t) x * (((mul (zus t)) (zp b a)).f x * ((mul (zus t)) (zp b c)).f x)
        exact ic fun x => by simp only [mul_f, zus_f F ht, zu, gs, neg_add, add_mul, exp_add]; /-> x : ℝ  ⊢ om 0 x * (zwt b (zuc t) x * (rexp (-zua t * (x - zZ (zuc t)) ^ 2) * rexp (-zua t * (x - zZ (zuc t)) ^ 2))) * ((zp b a).f x * (zp b c).f x) = om 0 x * zwt b (zuc t) x * (rexp (-zua t * (x - zZ (zuc t)) ^ 2) * (zp b a).f x * (rexp (-zua t * (x - zZ (zuc t)) ^ 2) * (zp b c).f x)) -/ ring
      --> d : ℕ;  hd : d < zn b  ⊢ (long)
      have UH {a} (ha : a < zn b) : zUH b t a d = J1 0 (zwt b (zuc t)) (zg b d) (mul (zus t) (zp b a)) - (∑ j ∈ range (zn b), I1 0 (zg b j) (mul (zus t) (zp b a)) * zWg b (zuc t) d j) / 2 := by
        rw [zUH, if_pos ⟨ha, hd⟩, U1 ha, sc fun j hj => by rw [UV ha hj]]
      rw [UH ha, UH hc, UV ha hd, UV hc hd]) ha hc
  --> V0 : ∀ {a c : ℕ}, a < zn b → c < zn b → zV0 b k g (max a c) (min a c) = (B (zp b a)) (zp b c)
  have e (p : Prop) [Decidable p] (i) : (if p then zg b i else zgm b i) = lc (zn b) (fun a => if p then zC b i a else zCM b i a) (zp b) := by
    split_ifs
    --> h✝ : p  ⊢ zg b i = lc (zn b) (fun a => zC b i a) (zp b)
    exacts [rfl, lc_lc ..]
  simp only [um]; rw [← hB, e, e, zV, if_pos ⟨hi, hj⟩]
  --> ⊢ ∑ a ∈ range (zn b), (if k = 1 then zC b i a else zCM b i a) * zV1 b k g j a = (B (lc (zn b) (fun a => if k = 1 then zC b i a else zCM b i a) (zp b))) (lc (zn b) (fun a => if k = 0 then zC b j a else zCM b j a) (zp b))
  exact lc_l _ fun a ha => (if_pos ⟨ha, hj⟩).trans (lc_r _ fun c hc => V0 ha hc)
end
def rp (b a : ℕ) : S ℝ := atm (ra b a) (rA b a) (rk b a)
def rg (b i : ℕ) : S ℝ := lc (rn b) (rC b i) (rp b)
def rΘ (b : ℕ) : ℝ → ℝ := stp (rN b + 1) (rX b) tau (rth b)
def rwt (b c : ℕ) (x : ℝ) : ℝ := rw0 b c + rw1 b c * (x - rZ c) ^ 2
def ru (t : ℕ) : ℝ → ℝ := gs (rua t) (rZ (ruc t))
theorem rwt_slow (b c) : Slow (rwt b c) := by unfold rwt; /-> ⊢ Slow fun x => rw0 b c + rw1 b c * (x - rZ c) ^ 2 -/ fun_prop
def rgm (b a : ℕ) : S ℝ := lc (rn b) (rH b 1 a) (rg b)
def rus (t : ℕ) : S ℝ := atm (rua t) (rZ (ruc t)) 0
/-- The coefficients, the norm, and the distance from the basis in a weighted norm. -/
def rOk (b : ℕ) (G : S ℝ) (v : ℕ → ℝ) (N e : ℝ) : Prop := (∀ i < rn b, v i = I1 1 (rg b i) G) ∧ N = I1 1 G G ∧
  ∃ c < rnc, e = J1 1 (rwt b c) (prj 1 (rn b) (rg b) G) (prj 1 (rn b) (rg b) G)
theorem rwt_split (b c) {u : ℝ} (hu : 0 ≤ u) (f g : S ℝ) : J1 1 (fun x => rwt b c x * gs u (rZ c) x) f g =
    rw0 b c * J (wg 1 u (rZ c) 0) f g + rw1 b c * J (wg 1 u (rZ c) 2) f g := by
  rw [← J_mul (wg_w _ hu ..), ← J_mul (wg_w _ hu ..), ← J_add ((wg_w _ hu ..).const_mul _) ((wg_w _ hu ..).const_mul _), J1]
  --> ⊢ ((J fun x => om 1 x * (rwt b c x * gs u (rZ c) x)) f) g = ((J fun x => rw0 b c * wg 1 u (rZ c) 0 x + rw1 b c * wg 1 u (rZ c) 2 x) f) g
  congr 3; ext x; simp only [wg, rwt]; /-> x : ℝ  ⊢ om 1 x * ((rw0 b c + rw1 b c * (x - rZ c) ^ 2) * gs u (rZ c) x) = rw0 b c * (om 1 x * ((x - rZ c) ^ 0 * gs u (rZ c) x)) + rw1 b c * (om 1 x * ((x - rZ c) ^ 2 * gs u (rZ c) x)) -/ ring
theorem rwt_zero (b c) : (fun x => rwt b c x * gs 0 (rZ c) x) = rwt b c := by simp [gs]
theorem rI_atm {p q P Q : ℝ} (hp : 0 < p) (hq : 0 < q) (h : 1 = 0 ∨ P = 0 ∧ Q = 0) (i j) : wtri 1 p P i q Q j 0 0 0 = I1 1 (atm p P i) (atm q Q j) := by
  rw [← wtri_eq hp hq le_rfl (by simpa using h), wg_zero, I1]
section
variable (F : Fac.Facts) {b : ℕ} (hb : b < 12)
include F hb
theorem ra_pos {a} (ha : a < rn b) : 0 < ra b a := (raP F b hb a ha).2.1
theorem rpv_eq {a} (ha : a < rn b) {p P : ℝ} (hp : 0 < p) (hP : 1 = 0 ∨ P = 0) (n) : rpv b a p P n = I1 1 (rp b a) (atm p P n) :=
  rI_atm (ra_pos F hb ha) hp (by simpa [rA, rZ] using hP) _ _
theorem rorth : Ortho (I1 1) (range (rn b)) (rg b) :=
  chol_tab (I1_pos _).symm (G := rS2 b) (L := rL b) (C0 := rC0 b) (fun i _ j _ => lc_l _ fun a ha => lc_r _ fun c hc => (if_pos ⟨ha, hc⟩).trans (rpv_eq F hb ha (ra_pos F hb hc) (by simp [rA, rZ]) _))
    (fun i hi j hj => by rw [rL, if_pos ⟨hi, hj⟩]) (raL F b hb) fun i hi a ha => by rw [rC, if_pos ⟨hi, ha⟩]
theorem rfac : Fc2 1 (rm b) (rn b) (rg b) (rgm b) (rΘ b) (rT b) (2 * tau) := by
  have hX := raX F b hb
  --> hX : ∀ i < rN b + 1, rX b i < rX b (i + 1) ∧ (1 = 0 ∨ 0 ≤ rX b i) ∧ 0 < rw b i ∧ 0 < rth b i
  have X1 (i hi) := (hX i hi).1
  --> X1 : ∀ i < rN b + 1, rX b i < rX b (i + 1)
  have hP := raP F b hb
  --> hP : ∀ a < rn b, rf b a < rnf b ∧ 0 < ra b a ∧ rk b a + 2 ≤ rfk b (rf b a) ∧ (1 = 0 ∨ rk b a = rm b ∨ rk b a = rm b + 2)
  obtain ⟨t0, e0, e1, l0, -⟩ := aTau F
  --> t0 : 0 < tau;  e0 : 0 ≤ peps;  e1 : peps ≤ 1;  l0 : 0 < nU
  let B (k : ℕ) := J1 1 (stp (rN b + 1) (rX b) (1 / tau) fun i => if k = 0 then 1 / rw b i else 1 / rth b i)
  have G0 (k) {a c i j} (ha : a < rn b) (hc : c < rn b) (hi : i ≤ rk b a + 2) (hj : j ≤ rk b c + 2) (h : rf b c ≤ rf b a) :
      rG0 b k a i c j = B k (atm (ra b a) (rA b a) i) (atm (ra b c) (rA b c) j) := by
    obtain ⟨a1, a2, a3, -⟩ := hP a ha; obtain ⟨c1, c2, c3, -⟩ := hP c hc
    --> a1 : rf b a < rnf b;  a2 : 0 < ra b a;  a3 : rk b a + 2 ≤ rfk b (rf b a);  c1 : rf b c < rnf b
    --> c2 : 0 < ra b c;  c3 : rk b c + 2 ≤ rfk b (rf b c)
    simp only [B, J1]; rw [stp_int X1, rG0, rI_atm a2 c2 (by simp [rA, rZ]), mul_atm a2 c2]
    simp only [map_sum, map_smul, mul_sum, smul_eq_mul]; rw [sum_comm]; congr 1
    --> ⊢ ∑ n ∈ range (i + j + 1), pco (ra b a) (rA b a) i (ra b c) (rA b c) j n * rMw b k (rf b a) (rf b c) n = ∑ y ∈ range (i + j + 1), ∑ x ∈ range (rN b + 1), ((if k = 0 then 1 / rw b x else 1 / rth b x) - 1 / tau) * (pco (ra b a) (rA b a) i (ra b c) (rA b c) j y * (C1 1 (rX b x) (rX b (x + 1))) (atm (ra b a + ra b c) (pce (ra b a) (rA b a) (ra b c) (rA b c)) y))
    refine sc fun n hn => ?_
    --> n : ℕ;  hn : n < i + j + 1
    --> ⊢ … = ∑ x ∈ range (rN b + 1), … * (pco (ra b a) (rA b a) i (ra b c) (rA b c) j n * (C1 1 (rX b x) (rX b (x + 1))) (atm (ra b a + ra b c) … n))
    simp only [rMw]; rw [if_pos ⟨h, a1, by omega⟩, mul_sum]; refine sc fun l hl => ?_
    --> l : ℕ;  hl : l < rN b + 1  ⊢ (long)
    rw [C1_def, cell_atm (add_pos a2 c2) (X1 l hl).le (by simpa [pce, rA, rZ] using (hX l hl).2.1), mul_left_comm]
    simp only [rE0, rE1, h, a1, show l < rN b + 2 by omega, show l + 1 < rN b + 2 by omega, and_self, if_true]; rfl
  have G (k) {a c i j} (ha : a < rn b) (hc : c < rn b) (hi : i ≤ rk b a + 2) (hj : j ≤ rk b c + 2) :
      rG b k a i c j = B k (atm (ra b a) (rA b a) i) (atm (ra b c) (rA b c) j) := by
    rw [rG]; split_ifs with h
    --> h : rf b c ≤ rf b a  ⊢ rG0 b k a i c j = ((B k) (atm (ra b a) (rA b a) i)) (atm (ra b c) (rA b c) j)
    exacts [G0 k ha hc hi hj h, (G0 k hc ha hj hi (by omega)).trans (J1_symm ..)]
  let K (a) := katm 1 (rm b) (ra b a) (rA b a) (rk b a)
  let f0 (s a) := lc (2 * s + 1) (rkw b s a) fun w => atm (ra b a) (rA b a) (rkp b s a w)
  let f (s i) := lc (rn b) (rC b i) (f0 s)
  have fg : f 0 = rg b := funext fun i => lc_cg (fun _ _ => rfl) fun a _ => by simp [f0, lc, rkw, rkp, rp]
  have kn' {s a w} (hs : s < 2) (h : w < 2 * s + 1) : rkp b s a w ≤ rk b a + 2 := by unfold rkp kn; /-> ⊢ (if s = 0 then rk b a else rk b a + 2 * w - 2) ≤ rk b a + 2 -/ split_ifs <;> omega
  have o := rorth F hb
  --> o : Ortho (I1 1) (range (rn b)) (rg b)
  have hB (s j) {i} (hi : i < rN b + 1) : rB b s j i = C1 1 (rX b i) (rX b (i + 1)) (f s j) := lc_lin _ fun a ha => (if_pos ha).trans <| lc_lin _ fun w _ =>
    (cell_atm (ra_pos F hb ha) (X1 i hi).le (by simpa [rA, rZ] using (hX i hi).2.1) _).symm
  let D := Dv 1 (rN b) (rX b) (rmu b) (rw b) tau
  have hD {s t} (hs : s < 2) (ht : t < 2) (a c) : rD b s t a c = D (f s a) (f t c) := by
    rw [Dv_eq, rD]; refine congrArg₂ (· - ·) (lc_l (B 0) fun a ha => lc_r _ fun c hc => ?_) (sc fun i hi => by rw [hB _ _ hi, hB _ _ hi, rmw])
    --> ha : a < rn b;  hc : c < rn b  ⊢ rM0 b s t a c = ((B 0) (f0 s a)) (f0 t c)
    rw [rM0, if_pos ⟨ha, hc⟩]; /-> ⊢ ∑ w ∈ range (2 * s + 1), rkw b s a w * ∑ v ∈ range (2 * t + 1), rkw b t c v * rG b 0 a (rkp b s a w) c (rkp b t c v) = ((B 0) (f0 s a)) (f0 t c) -/ exact lc_l _ fun w hw => lc_r _ fun v hv => G 0 ha hc (kn' hs hw) (kn' ht hv)
  let H (a) := ∑ s ∈ range 2, lc (rn b) (rH b s a) (f s)
  have hH {s} (hs : s < 2) (d a) : rDH b s d a = D (f s d) (H a) := by rw [map_sum]; /-> ⊢ rDH b s d a = ∑ x ∈ range 2, (D (f s d)) (lc (rn b) (rH b x a) (f x)) -/ exact sc fun t ht => lc_r _ fun c _ => hD hs ht _ _
  have dot (x y) : ∑ d ∈ range (rn b), x d * y d = I1 1 (lc (rn b) x (rg b)) (lc (rn b) y (rg b)) := (o.dot x y).symm
  have gm (a) : rgm b a = lc (rn b) (rCM b a) (rp b) := lc_lc ..
  refine fc2_of (q := rq b) (w := rw b) (μ := rmu b) (gn := fun a => lc (rn b) (rNN b a) (rg b)) (LM := fun a => lc (rn b) (rCM b a) K)
    (GY := fun a => lc (rn b) (rH b 0 a) (rg b)) (GZ := fun i => lc (rn b) (rZZ b i) (rg b)) (H := H) (W := rWW b) (Q := rQQ b) (PV := fun i j => ∑ c ∈ range (rn b), rZZ b j c * rZD b i c)
    X1 (fun i hi => by simpa [Dom] using (hX i hi).2.1) (by simp [zm]) t0 e0 e1 (fun _ => rfl) (fun _ => rfl) (fun i hi => (hX i hi).2.2.1) (fun i hi => (hX i hi).2.2.2) (fun i => by norm_num [C0, rmu]) o
    (fun _ u => prj_orth' o u _) (fun _ u => prj_orth' o u _) (fun _ u => prj_orth' o u _) (fun a ha => ?_) (funext fun a => ?_) (fun m0 i => ?_) (fun i u hu => ?_) (fun i hi j _ => ?_) (fun i hi a _ => ?_) (fun a _ c hc => ?_) (kdl_eq ▸ (raPs F b hb).1)
  --> a : ℕ;  ha : a < rn b  ⊢ lc (rn b) (rNN b a) (rg b) = rg b a - rgm b a
  · unfold rNN; rw [lc_sub, kdl_eq]; unfold dl; rw [lc_one ha, one_smul]; /-> ⊢ rg b a - lc (rn b) (rH b 1 a) (rg b) = rg b a - rgm b a -/ rfl
  --> a : ℕ  ⊢ H a = lc (rn b) (rH b 0 a) (rg b) + lc (rn b) (rCM b a) K
  · simp only [H, sum_range_succ, sum_range_zero, zero_add, fg]; /-> ⊢ lc (rn b) (rH b 0 a) (rg b) + lc (rn b) (rH b 1 a) (f 1) = lc (rn b) (rH b 0 a) (rg b) + lc (rn b) (rCM b a) K -/ exact congrArg _ (lc_lc ..)
  --> m0 : rm b ≠ 0;  i : ℕ  ⊢ (rgm b i).f 0 = 0
  · rw [gm, lc, S.sum_f]; refine sum_eq_zero fun a ha => ?_
    --> a : ℕ;  ha : a ∈ range (rn b)  ⊢ (rCM b i a • rp b a).f 0 = 0
    obtain ⟨-, a2, -, a4⟩ := hP a (mem_range.1 ha)
    --> a2 : 0 < ra b a;  a4 : 1 = 0 ∨ rk b a = rm b ∨ rk b a = rm b + 2
    have : rA b a = 0 ∧ rk b a ≠ 0 := by first | exact absurd rfl m0 | exact ⟨rfl, by omega⟩
    simp [rp, atm_f a2, this]
  --> i : ℕ;  u : S ℝ;  hu : rm b ≠ 0 → u.f 0 = 0
  --> ⊢ ((T1 1 (rm b)) (rgm b i)) u = ((I1 1) (lc (rn b) (rCM b i) K)) u
  · rw [gm, lc, bil_l]; /-> ⊢ ∑ i_1 ∈ range (rn b), rCM b i i_1 * ((T1 1 (rm b)) (rp b i_1)) u = ((I1 1) (lc (rn b) (rCM b i) K)) u -/ exact lc_l _ fun a ha => T1_atm (ra_pos F hb ha) (by simpa [zm, rA, rZ] using (hP a ha).2.2.2) u hu
  --> i : ℕ;  hi : i < rN b + 1;  j : ℕ;  x✝ : j < rN b + 1
  --> ⊢ ∑ c ∈ range (rn b), rZZ b j c * rZD b i c = 2 * (C1 1 (rX b i) (rX b (i + 1))) (lc (rn b) (rZZ b j) (rg b)) - ((Dv 1 (rN b) (rX b) (rmu b) (rw b) tau) (lc (rn b) (rZZ b i) (rg b))) (lc (rn b) (rZZ b j) (rg b))
  · refine lc_lin ((2 : ℝ) • C1 1 (rX b i) (rX b (i + 1)) - D (lc (rn b) (rZZ b i) (rg b))) fun c _ => ?_
    --> c : ℕ;  x✝ : c < rn b
    --> ⊢ rZD b i c = (2 • C1 1 (rX b i) (rX b (i + 1)) - D (lc (rn b) (rZZ b i) (rg b))) (rg b c)
    rw [rZD, hB _ _ hi, lc_l D fun a _ => hD two_pos two_pos a c, fg]; /-> ⊢ 2 * (C1 1 (rX b i) (rX b (i + 1))) (rg b c) - (D (lc (rn b) (rZZ b i) (rg b))) (rg b c) = … -/ rfl
  --> i : ℕ;  hi : i < rN b + 1;  a : ℕ;  x✝ : a < rn b
  --> ⊢ rWW b i a = ((Dv 1 (rN b) (rX b) (rmu b) (rw b) tau) (lc (rn b) (rZZ b i) (rg b))) (H a) + ((I1 1) (lc (rn b) (rZZ b i) (rg b))) (lc (rn b) (rNN b a) (rg b)) - (C1 1 (rX b i) (rX b (i + 1))) (H a)
  · rw [rWW, lc_l D fun d _ => hH two_pos d a, dot, fg, map_sum (C1 ..)]; /-> ⊢ (D (lc (rn b) (rZZ b i) (rg b))) (H a) + … - ∑ s ∈ range 2, ∑ d ∈ range (rn b), rH b s a d * rB b s d i = ((Dv 1 (rN b) (rX b) (rmu b) (rw b) tau) (lc (rn b) (rZZ b i) (rg b))) (H a) + ((I1 1) (lc (rn b) (rZZ b i) (rg b))) (lc (rn b) (rNN b a) (rg b)) - ∑ x ∈ range 2, (C1 1 (rX b i) (rX b (i + 1))) (lc (rn b) (rH b x a) (f x)) -/ exact congrArg _ (sc fun s _ => lc_lin _ fun d _ => hB _ _ hi)
  --> a : ℕ;  x✝ : a < rn b;  c : ℕ;  hc : c < rn b
  --> ⊢ rQQ b a c = ((I1 1) (lc (rn b) (rCM b a) K)) (rgm b c) + 2 * tau * (((I1 1) (rgm b a)) (rg b c) + ((I1 1) (rgm b a)) (lc (rn b) (rNN b c) (rg b))) - 2 * ((I1 1) (lc (rn b) (rH b 0 a) (rg b))) (lc (rn b) (rNN b c) (rg b)) - ((Dv 1 (rN b) (rX b) (rmu b) (rw b) tau) (H a)) (H c) - rT b a c
  · have e1 : ∑ s ∈ range 2, ∑ d ∈ range (rn b), rH b s a d * rDH b s d c = D (H a) (H c) := by
      rw [LinearMap.map_sum₂]; /-> ⊢ … = ∑ i ∈ range 2, (D (lc (rn b) (rH b i a) (f i))) (H c) -/ exact sc fun s hs => lc_l _ fun d _ => hH hs d c
    have e2 : ∑ d ∈ range (rn b), rCM b a d * rTM b c d = I1 1 (lc (rn b) (rCM b a) K) (rgm b c) := by
      rw [gm]; refine lc_l _ fun a ha => lc_r _ fun c hc => lc_l _ fun w _ => ?_
      --> x✝¹ : a✝ < rn b;  hc✝ : c✝ < rn b
      --> e1 : ∑ s ∈ range 2, ∑ d ∈ range (rn b), rH b s a✝ d * rDH b s d c✝ = (D (H a✝)) (H c✝);  ha : a < rn b
      --> w : ℕ;  x✝ : w < 3
      --> ⊢ rpv b c (ra b a) (rA b a) (kn (rk b a) w) = ((I1 1) (atm (ra b a) (rA b a) (kn (rk b a) w))) (rp b c)
      rw [rpv_eq F hb hc (ra_pos F hb ha) (by simp [rA, rZ]), (I1_pos _).symm]
    rw [rQQ, e1, e2, dot, dot, (I1_pos _).symm _ (rg b c), show I1 1 (rg b c) (rgm b a) = _ from o.coef _ (mem_range.2 hc)]; /-> ⊢ … + 2 * tau * (rH b 1 a c + ((I1 1) (lc (rn b) (rH b 1 a) (rg b))) (lc (rn b) (rNN b c) (rg b))) - … - (D (H a)) (H c) - rT b a c = ((I1 1) (lc (rn b) (rCM b a) K)) (rgm b c) + 2 * tau * (rH b 1 a c + ((I1 1) (rgm b a)) (lc (rn b) (rNN b c) (rg b))) - 2 * ((I1 1) (lc (rn b) (rH b 0 a) (rg b))) (lc (rn b) (rNN b c) (rg b)) - … - rT b a c -/ rfl
theorem rcell (x : ℝ) : ∃ i < rN b + 3, rΘ b x = rTh b i ∧ (i ≤ rN b + 1 → x ≤ rX b i) ∧ (∀ c, rdm b i c ≤ (x - c) ^ 2) ∧
    ∀ t < rnu, 0 ≤ rlo b i t ∧ rlo b i t ≤ ru t x ∧ ru t x ≤ rhi b i t := by
  obtain ⟨i, hi, lo, up, d⟩ := stp_cell (fun i hi => (raX F b hb i hi).1) x
  --> i : ℕ;  hi : i < rN b + 1 + 2;  lo : 0 < i → rX b (i - 1) ≤ x;  up : i ≤ rN b + 1 → x ≤ rX b i
  --> d : ∀ (c : ℝ) (w : ℕ → ℝ), stp (rN b + 1) (rX b) c w x = if i = 0 ∨ rN b + 1 < i then c else w (i - 1)
  have D (c) : rdm b i c ≤ (x - c) ^ 2 := by
    rw [← sq_abs (x - c)]; unfold rdm; gcongr
    --> ⊢ max (max (if i = 0 then 0 else rX b (i - 1) - c) (if rN b + 1 < i then 0 else c - rX b i)) 0 ≤ |x - c|
    have := le_abs_self (x - c); have := neg_le_abs (x - c)
    --> this✝ : x - c ≤ |x - c|;  this : -(x - c) ≤ |x - c|
    refine max_le (max_le ?_ ?_) (abs_nonneg _) <;> split_ifs
    --> h✝ : i = 0  ⊢ 0 ≤ |x - c|
    exacts [abs_nonneg _, by linarith [lo (by omega)], abs_nonneg _, by linarith [up (by omega)]]
  refine ⟨i, hi, d _ _, up, D, fun t ht => ?_⟩
  --> t : ℕ;  ht : t < rnu
  have p := (raU F t ht).1.le
  --> p : 0 ≤ rua t
  refine ⟨by unfold rlo; positivity, ?_, exp_le_exp.2 ?_⟩
  --> ⊢ rlo b i t ≤ ru t x
  · unfold rlo; split_ifs
    --> h✝ : i = 0 ∨ rN b + 1 < i  ⊢ 0 ≤ ru t x
    exacts [(gs_pos ..).le, exp_anti p (le_dmax (lo (by omega)) (up (by omega)) _)]
  --> ⊢ -rua t * (x - rZ (ruc t)) ^ 2 ≤ -min (rua t * rdm b i (rZ (ruc t))) 100
  · rw [neg_mul]; /-> ⊢ -(rua t * (x - rZ (ruc t)) ^ 2) ≤ -min (rua t * rdm b i (rZ (ruc t))) 100 -/ exact neg_le_neg ((min_le_left ..).trans (mul_le_mul_of_nonneg_left (D _) p))
theorem rwt_ok {c} (hc : c < rnc) (x : ℝ) (hx : 1 = 0 ∨ 0 < x) : 1 ≤ rwt b c x * rΘ b x := by
  obtain ⟨i, hi, e, up, D, -⟩ := rcell F hb x
  --> i : ℕ;  hi : i < rN b + 3;  e : rΘ b x = rTh b i;  up : i ≤ rN b + 1 → x ≤ rX b i
  --> D : ∀ (c : ℝ), rdm b i c ≤ (x - c) ^ 2
  obtain ⟨w, k⟩ := raW F b hb c hc
  --> w : 0 ≤ rw1 b c
  --> k : ∀ i < rN b + 3, 1 = 1 ∧ i = 0 ∧ rX b 0 ≤ 0 ∨ 1 ≤ (rw0 b c + rw1 b c * rdm b i (rZ c)) * rTh b i
  rcases k i hi with ⟨a, rfl, z⟩ | k
  --> a : 1 = 1;  z : rX b 0 ≤ 0;  hi : 0 < rN b + 3;  e : rΘ b x = rTh b 0;  up : 0 ≤ rN b + 1 → x ≤ rX b 0
  --> D : ∀ (c : ℝ), rdm b 0 c ≤ (x - c) ^ 2
  · linarith [hx.resolve_left (by omega), up (by omega)]
  --> k : 1 ≤ (rw0 b c + rw1 b c * rdm b i (rZ c)) * rTh b i
  · rw [← e] at k; have := (rfac F hb).pos x
    --> k : 1 ≤ (rw0 b c + rw1 b c * rdm b i (rZ c)) * rΘ b x;  this : 0 < rΘ b x
    refine k.trans ?_; unfold rwt; gcongr; /-> ⊢ rdm b i (rZ c) ≤ (x - rZ c) ^ 2 -/ exact D _
omit F hb in
theorem rW_eq (c) {p q P Q u : ℝ} (hp : 0 < p) (hq : 0 < q) (hu : 0 ≤ u) (h : 1 = 0 ∨ P = 0 ∧ Q = 0) (i j) :
    rW b c p P i q Q j u = J1 1 (fun x => rwt b c x * gs u (rZ c) x) (atm p P i) (atm q Q j) := by
  rw [rwt_split _ _ hu, wtri_eq hp hq hu (by simpa [rZ] using h), wtri_eq hp hq hu (by simpa [rZ] using h), rW]
theorem rWp_eq (c) {a d} (ha : a < rn b) (hd : d < rn b) {u} (hu : 0 ≤ u) : rWp b c a d u = J1 1 (fun x => rwt b c x * gs u (rZ c) x) (rp b a) (rp b d) :=
  (if_pos ⟨ha, hd⟩).trans (rW_eq c (ra_pos F hb ha) (ra_pos F hb hd) hu (by simp [rA, rZ]) _ _)
theorem rres_eq (c) (f g : S ℝ) : J1 1 (rwt b c) (prj 1 (rn b) (rg b) f) (prj 1 (rn b) (rg b) g) = J1 1 (rwt b c) f g -
    ∑ i ∈ range (rn b), (I1 1 (rg b i) f * (J1 1 (rwt b c) (rg b i) g - (∑ j ∈ range (rn b), I1 1 (rg b j) g * rWg b c i j) / 2) +
      I1 1 (rg b i) g * (J1 1 (rwt b c) (rg b i) f - (∑ j ∈ range (rn b), I1 1 (rg b j) f * rWg b c i j) / 2)) := by
  have W (i j) : rWg b c i j = J1 1 (rwt b c) (rg b i) (rg b j) := lc_l _ fun a ha => lc_r _ fun d hd => by rw [rW0, rWp_eq F hb c ha hd le_rfl, rwt_zero]
  simp only [W, ← bil_r, mul_sub, sum_add_distrib, sum_sub_distrib, ← mul_div_assoc, ← sum_div, ← bil_l, prj, map_sub, LinearMap.sub_apply]
  rw [J1_symm _ _ f (∑ _ ∈ _, _), J1_symm _ _ (∑ i ∈ _, I1 1 (rg b i) g • rg b i) (∑ _ ∈ _, _)]; ring
theorem rok_of {c} (hc : c < rnc) {G : S ℝ} {v M : ℕ → ℝ} {N W : ℝ} (hv : ∀ i < rn b, v i = I1 1 (rg b i) G) (hN : N = I1 1 G G) (hW : W = J1 1 (rwt b c) G G)
    (hM : ∀ a < rn b, M a = J1 1 (rwt b c) (rp b a) G) :
    rOk b G v N (W - 2 * ∑ i ∈ range (rn b), v i * (∑ a ∈ range (rn b), rC b i a * M a - (∑ j ∈ range (rn b), v j * rWg b c i j) / 2)) := by
  refine ⟨hv, hN, c, hc, ?_⟩
  --> ⊢ W - … = ((J1 1 (rwt b c)) (prj 1 (rn b) (rg b) G)) (prj 1 (rn b) (rg b) G)
  rw [rres_eq F hb, hW, mul_sum]; refine congrArg _ (sc fun i hi => ?_)
  --> i : ℕ;  hi : i < rn b
  --> ⊢ 2 * (v i * …) = ((I1 1) (rg b i)) G * (((J1 1 (rwt b c)) (rg b i)) G - (∑ j ∈ range (rn b), ((I1 1) (rg b j)) G * rWg b c i j) / 2) + ((I1 1) (rg b i)) G * (((J1 1 (rwt b c)) (rg b i)) G - (∑ j ∈ range (rn b), ((I1 1) (rg b j)) G * rWg b c i j) / 2)
  rw [lc_l _ hM, sc fun j hj => by rw [hv j hj], hv i hi, two_mul]; /-> ⊢ ((I1 1) (rg b i)) G * (((J1 1 (rwt b c)) (lc (rn b) (rC b i) (rp b))) G - (∑ i_1 ∈ range (rn b), ((I1 1) (rg b i_1)) G * rWg b c i i_1) / 2) + ((I1 1) (rg b i)) G * (((J1 1 (rwt b c)) (lc (rn b) (rC b i) (rp b))) G - (∑ i_1 ∈ range (rn b), ((I1 1) (rg b i_1)) G * rWg b c i i_1) / 2) = … -/ rfl
theorem rok_atm {c} (hc : c < rnc) {p P : ℝ} (hp : 0 < p) (hP : 1 = 0 ∨ P = 0) (n) {v : ℕ → ℝ} (hv : ∀ i < rn b, v i = ∑ a ∈ range (rn b), rC b i a * rpv b a p P n) :
    rOk b (atm p P n) v (wtri 1 p P n p P n 0 0 0) (rW b c p P n p P n 0 - 2 * ∑ i ∈ range (rn b), v i * (∑ a ∈ range (rn b), rC b i a * rW b c (ra b a) (rA b a) (rk b a) p P n 0 - (∑ j ∈ range (rn b), v j * rWg b c i j) / 2)) :=
  rok_of F hb hc (fun i hi => (hv i hi).trans (lc_l _ fun a ha => rpv_eq F hb ha hp hP n)) (rI_atm hp hp (by simpa using hP) _ _) (by rw [rW_eq c hp hp le_rfl (by simpa using hP), rwt_zero])
    fun a ha => by rw [rW_eq c (ra_pos F hb ha) hp le_rfl (by simpa [rA, rZ] using hP), rwt_zero]; /-> ⊢ ((J1 1 (rwt b c)) (atm (ra b a) (rA b a) (rk b a))) (atm p P n) = ((J1 1 (rwt b c)) (rp b a)) (atm p P n) -/ rfl
theorem rfeat {h n} (hh : h < nH) (hn : n < hsN h + 2) : rOk b (atm (hsa h + hsb h) (rZ (hsc h)) n) (rFV b h · n) (rFN h (n + n)) (rFE b h n) := by
  obtain ⟨a1, a2, a3, -⟩ := aH F h hh
  --> a1 : 0 < hsa h;  a2 : 0 < hsb h;  a3 : hsc h < 4
  have hp := add_pos a1 a2
  --> hp : 0 < hsa h + hsb h
  have P {a} (ha : a < rn b) (k) (hk : k ≤ 2) : J (wg 1 0 (rZ (hsc h)) k) (rp b a) (atm (hsa h + hsb h) (rZ (hsc h)) n) = rFP b h (n + k) a := by
    rw [wg_shift hp, rp, wtri_eq (ra_pos F hb ha) hp le_rfl (by simp [rA, rZ]), rFP, if_pos ⟨by omega, ha⟩]
  have N (k) : J (wg 1 0 (rZ (hsc h)) k) (atm (hsa h + hsb h) (rZ (hsc h)) n) (atm (hsa h + hsb h) (rZ (hsc h)) n) = rFN h (n + n + k) := by
    rw [wg_shift hp, J_symm, wg_shift hp, wtri_eq hp hp le_rfl (by simp [rZ]), rFN, add_assoc n]
  have W (f g) := rwt_split b (rcl (hsc h)) le_rfl f g
  --> W : ∀ (f g : S ℝ), ((J1 1 fun x => rwt b (rcl (hsc h)) x * gs 0 (rZ (rcl (hsc h))) x) f) g = rw0 b (rcl (hsc h)) * ((J (wg 1 0 (rZ (rcl (hsc h))) 0)) f) g + rw1 b (rcl (hsc h)) * ((J (wg 1 0 (rZ (rcl (hsc h))) 2)) f) g
  rw [rwt_zero, show rZ (rcl (hsc h)) = rZ (hsc h) from rfl] at W
  --> W : ∀ (f g : S ℝ), ((J1 1 (rwt b (rcl (hsc h)))) f) g = rw0 b (rcl (hsc h)) * ((J (wg 1 0 (rZ (hsc h)) 0)) f) g + rw1 b (rcl (hsc h)) * ((J (wg 1 0 (rZ (hsc h)) 2)) f) g
  simp only [rFE, if_pos hn]
  --> ⊢ rOk b … (fun x => rFV b h x n) (rFN h (n + n)) (rw0 b (rcl (hsc h)) * rFN h (n + n) + rw1 b (rcl (hsc h)) * rFN h (n + n + 2) - 2 * ∑ x ∈ range (rn b), rFV b h x n * (∑ x_1 ∈ range (rn b), rC b x x_1 * (rw0 b (rcl (hsc h)) * rFP b h n x_1 + rw1 b (rcl (hsc h)) * rFP b h (n + 2) x_1) - (∑ j ∈ range (rn b), rFV b h j n * rWg b (rcl (hsc h)) x j) / 2))
  exact rok_of F hb (by have := (aTau F).2.2.2.2; simp [rcl, rnc] <;> omega) (fun i hi => (if_pos ⟨hn, hi⟩).trans (lc_l _ fun a ha => by rw [I1, ← wg_zero _ (rZ (hsc h)), P ha 0 (by omega)]; /-> i : ℕ;  hi : i < rn b;  a : ℕ;  ha : a < rn b  ⊢ rFP b h n a = rFP b h (n + 0) a -/ rfl))
    (by rw [I1, ← wg_zero _ (rZ (hsc h)), N]; rfl) (by rw [W, N, N]; rfl) fun a ha => by rw [W, P ha 0 (by omega), P ha 2 le_rfl]; /-> a : ℕ;  ha : a < rn b  ⊢ rw0 b (rcl (hsc h)) * rFP b h n a + rw1 b (rcl (hsc h)) * rFP b h (n + 2) a = rw0 b (rcl (hsc h)) * rFP b h (n + 0) a + rw1 b (rcl (hsc h)) * rFP b h (n + 2) a -/ rfl
omit hb in
theorem rus_f {t} (ht : t < rnu) : (rus t).f = ru t := funext fun x => by rw [rus, atm_f (raU F t ht).1, pow_zero, one_mul]; /-> ⊢ rexp (-rua t * (x - rZ (ruc t)) ^ 2) = ru t x -/ rfl
theorem rV_eq {i j} (hi : i < rn b) (hj : j < rn b) (k g) : rV b i j k g = ∑ t ∈ range rnu,
    if rgr t = g then um 1 (rn b) (rg b) (rgm b) (rwt b (ruc t)) (rus t) (rcu k t) (rcr k t) k i j else 0 := by
  let P : S ℝ →ₗ[ℝ] S ℝ := .id - ∑ a ∈ range (rn b), (I1 1 (rg b a)).smulRight (rg b a)
  have hP (u) : P u = prj 1 (rn b) (rg b) u := by simp [P, prj]
  obtain ⟨B, hB⟩ : ∃ B : Bil (S ℝ), ∀ u v, B u v = ∑ t ∈ range rnu, if rgr t = g then rcu k t * J1 1 (rus t).f u v + rcr k t * J1 1 (rwt b (ruc t)) (P (mul (rus t) u)) (P (mul (rus t) v)) else 0 :=
    ⟨∑ t ∈ range rnu, if rgr t = g then rcu k t • J1 1 (rus t).f + rcr k t • (J1 1 (rwt b (ruc t))).compl₁₂ (P ∘ₗ mul (rus t)) (P ∘ₗ mul (rus t)) else 0, fun u v => by
      --> u v : S ℝ
      --> ⊢ ((∑ t ∈ range rnu, if rgr t = g then rcu k t • J1 1 (rus t).f + rcr k t • LinearMap.compl₁₂ (J1 1 (rwt b (ruc t))) (P ∘ₗ mul (rus t)) (P ∘ₗ mul (rus t)) else 0) u) v = ∑ t ∈ range rnu, if rgr t = g then rcu k t * ((J1 1 (rus t).f) u) v + rcr k t * ((J1 1 (rwt b (ruc t))) (P ((mul (rus t)) u))) (P ((mul (rus t)) v)) else 0
      simp only [LinearMap.sum_apply]; /-> ⊢ ∑ d ∈ range rnu, ((if rgr d = g then rcu k d • J1 1 (rus d).f + rcr k d • LinearMap.compl₁₂ (J1 1 (rwt b (ruc d))) (P ∘ₗ mul (rus d)) (P ∘ₗ mul (rus d)) else 0) u) v = … -/ exact sc fun _ _ => by split_ifs <;> rfl⟩
  simp only [hP] at hB
  --> hB : ∀ (u v : S ℝ), (B u) v = ∑ x ∈ range rnu, if rgr x = g then rcu k x * ((J1 1 (rus x).f) u) v + rcr k x * ((J1 1 (rwt b (ruc x))) (prj 1 (rn b) (rg b) ((mul (rus x)) u))) (prj 1 (rn b) (rg b) ((mul (rus x)) v)) else 0
  have V0 {a c} (ha : a < rn b) (hc : c < rn b) := symtab (L := rV0 b k g) (B := fun a c => B (rp b a) (rp b c))
    (fun a c => by simp only [hB, J1_symm _ _ (rp b a), J1_symm _ _ (prj _ _ _ (mul _ (rp b a)))]) (fun a ha c hc l => by
      --> ha✝ : a✝ < rn b;  hc✝ : c✝ < rn b;  a : ℕ;  ha : a < rn b;  c : ℕ;  hc : c < rn b;  l : c ≤ a
      --> ⊢ rV0 b k g a c = (B (rp b a)) (rp b c)
      rw [rV0, if_pos ⟨ha, l⟩, hB]; refine sc fun t ht => if_congr Iff.rfl ?_ rfl
      --> t : ℕ;  ht : t < rnu
      --> ⊢ (rcu k t * rUU b t a c + if rcr k t = 0.0 then 0 else rcr k t * rUR b t a c) = rcu k t * ((J1 1 (rus t).f) (rp b a)) (rp b c) + rcr k t * ((J1 1 (rwt b (ruc t))) (prj 1 (rn b) (rg b) ((mul (rus t)) (rp b a)))) (prj 1 (rn b) (rg b) ((mul (rus t)) (rp b c)))
      have p := (raU F t ht).1
      --> p : 0 < rua t
      have s := rwt_slow b (ruc t)
      --> s : Slow (rwt b (ruc t))
      have U0 {a d} (ha : a < rn b) (hd : d < rn b) : rUU b t a d = I1 1 (rp b d) (mul (rus t) (rp b a)) := by
        rw [rUU, if_pos ⟨ha, hd⟩, ← wtri_eq (ra_pos F hb ha) (ra_pos F hb hd) p.le (by simp [rA, rZ]), J_def (wg_w _ p.le ..), I1_def]
        --> ⊢ ∫ (x : ℝ), wg 1 (rua t) (rZ (ruc t)) 0 x * ((atm (ra b a) (rA b a) (rk b a)).f x * (atm (ra b d) (rA b d) (rk b d)).f x) = ∫ (x : ℝ), om 1 x * ((rp b d).f x * ((mul (rus t)) (rp b a)).f x)
        exact ic fun x => by simp only [mul_f, rus_f F ht, ru, wg, rp]; /-> x : ℝ  ⊢ om 1 x * ((x - rZ (ruc t)) ^ 0 * gs (rua t) (rZ (ruc t)) x) * … = om 1 x * ((atm (ra b d) (rA b d) (rk b d)).f x * (gs (rua t) (rZ (ruc t)) x * (atm (ra b a) (rA b a) (rk b a)).f x)) -/ ring
      have UV {a i} (ha : a < rn b) (hi : i < rn b) : rUV b t a i = I1 1 (rg b i) (mul (rus t) (rp b a)) := (if_pos ⟨ha, hi⟩).trans (lc_l _ fun d hd => U0 ha hd)
      have U1 {a} (ha : a < rn b) (i) : ∑ d ∈ range (rn b), rC b i d * rU1 b t a d = J1 1 (rwt b (ruc t)) (rg b i) (mul (rus t) (rp b a)) := lc_l _ fun d hd => by
        --> hi : i✝ < rn b;  ha✝¹ : a✝¹ < rn b;  l : c ≤ a✝;  d : ℕ;  hd : d < rn b
        --> ⊢ rU1 b t a d = ((J1 1 (rwt b (ruc t))) (rp b d)) ((mul (rus t)) (rp b a))
        rw [rU1, rWp_eq F hb _ ha hd p.le, J1_def _ s, J1_def _ (s.mul (gs_slow p.le _))]
        --> ⊢ ∫ (x : ℝ), om 1 x * (rwt b (ruc t) x * gs (rua t) (rZ (ruc t)) x) * ((rp b a).f x * (rp b d).f x) = ∫ (x : ℝ), om 1 x * rwt b (ruc t) x * ((rp b d).f x * ((mul (rus t)) (rp b a)).f x)
        exact ic fun x => by simp only [mul_f, rus_f F ht, ru]; /-> x : ℝ  ⊢ … = om 1 x * rwt b (ruc t) x * ((rp b d).f x * (gs (rua t) (rZ (ruc t)) x * (rp b a).f x)) -/ ring
      rw [skip0, rUR, rres_eq F hb]
      refine congrArg₂ (· + ·) (congrArg _ ?_) (congrArg _ (congrArg₂ (· - ·) ?_ (sc fun d hd => ?_)))
      --> ⊢ rUU b t a c = ((J1 1 (rus t).f) (rp b a)) (rp b c)
      · rw [U0 ha hc, I1_def, J1_def _ (S.slow _)]; /-> ⊢ ∫ (x : ℝ), om 1 x * ((rp b c).f x * ((mul (rus t)) (rp b a)).f x) = ∫ (x : ℝ), om 1 x * (rus t).f x * ((rp b a).f x * (rp b c).f x) -/ exact ic fun x => by rw [mul_f]; /-> x : ℝ  ⊢ om 1 x * ((rp b c).f x * ((rus t).f x * (rp b a).f x)) = om 1 x * (rus t).f x * ((rp b a).f x * (rp b c).f x) -/ ring
      --> ⊢ rWp b (ruc t) a c (rua t + rua t) = ((J1 1 (rwt b (ruc t))) ((mul (rus t)) (rp b a))) ((mul (rus t)) (rp b c))
      · rw [rWp_eq F hb _ ha hc (add_pos p p).le, J1_def _ s, J1_def _ (s.mul (gs_slow (add_pos p p).le _))]
        --> ⊢ ∫ (x : ℝ), om 1 x * (rwt b (ruc t) x * gs (rua t + rua t) (rZ (ruc t)) x) * ((rp b a).f x * (rp b c).f x) = ∫ (x : ℝ), om 1 x * rwt b (ruc t) x * (((mul (rus t)) (rp b a)).f x * ((mul (rus t)) (rp b c)).f x)
        exact ic fun x => by simp only [mul_f, rus_f F ht, ru, gs, neg_add, add_mul, exp_add]; /-> x : ℝ  ⊢ om 1 x * (rwt b (ruc t) x * (rexp (-rua t * (x - rZ (ruc t)) ^ 2) * rexp (-rua t * (x - rZ (ruc t)) ^ 2))) * ((rp b a).f x * (rp b c).f x) = om 1 x * rwt b (ruc t) x * (rexp (-rua t * (x - rZ (ruc t)) ^ 2) * (rp b a).f x * (rexp (-rua t * (x - rZ (ruc t)) ^ 2) * (rp b c).f x)) -/ ring
      --> d : ℕ;  hd : d < rn b  ⊢ (long)
      have UH {a} (ha : a < rn b) : rUH b t a d = J1 1 (rwt b (ruc t)) (rg b d) (mul (rus t) (rp b a)) - (∑ j ∈ range (rn b), I1 1 (rg b j) (mul (rus t) (rp b a)) * rWg b (ruc t) d j) / 2 := by
        rw [rUH, if_pos ⟨ha, hd⟩, U1 ha, sc fun j hj => by rw [UV ha hj]]
      rw [UH ha, UH hc, UV ha hd, UV hc hd]) ha hc
  --> V0 : ∀ {a c : ℕ}, a < rn b → c < rn b → rV0 b k g (max a c) (min a c) = (B (rp b a)) (rp b c)
  have e (p : Prop) [Decidable p] (i) : (if p then rg b i else rgm b i) = lc (rn b) (fun a => if p then rC b i a else rCM b i a) (rp b) := by
    split_ifs
    --> h✝ : p  ⊢ rg b i = lc (rn b) (fun a => rC b i a) (rp b)
    exacts [rfl, lc_lc ..]
  simp only [um]; rw [← hB, e, e, rV, if_pos ⟨hi, hj⟩]
  --> ⊢ ∑ a ∈ range (rn b), (if k = 1 then rC b i a else rCM b i a) * rV1 b k g j a = (B (lc (rn b) (fun a => if k = 1 then rC b i a else rCM b i a) (rp b))) (lc (rn b) (fun a => if k = 0 then rC b j a else rCM b j a) (rp b))
  exact lc_l _ fun a ha => (if_pos ⟨ha, hj⟩).trans (lc_r _ fun c hc => V0 ha hc)
end
end HF
end
end

-- Module NodeA
section
noncomputable section
namespace HF
open QM Finset Numerics Real Filter Topology

theorem integral_solidAngle_radius {f : Space → ℝ} (hf : Integrable f) : ∫ x, f x = ∫ ω, (∫ r in Set.Ioi (0 : ℝ), r ^ 2 * f (r • ω)) ∂solidAngle := by
  rw [Sphere.integral_eq hf.1, integral_prod_symm]
  --> ⊢ Integrable (fun p => p.1 ^ 2 * f (p.1 • p.2)) ((volume.restrict (Set.Ioi 0)).prod solidAngle)
  rw [Sphere.volume_eq] at hf
  --> hf : Integrable f (Measure.map (fun p => p.1 • p.2) (Sphere.polar.withDensity fun p => ENNReal.ofReal (p.1 ^ 2)))
  simpa [sq_nonneg] using (integrable_withDensity_iff_integrable_smul' (by fun_prop) (by simp)).1
    (hf.comp_measurable (by fun_prop))

theorem green0 (u : F3) : ∫ x, 1 / ‖x‖ * (Kin u).f x = 2 * π * u.f 0 := by
  have w1 : Weight fun x : Space => 1 / ‖x‖ := by fun_prop
  have w2 : Weight fun x : Space => 1 / ‖x‖ ^ 2 := by fun_prop
  have sl (k : Fin 3) : Slow fun x : Space => x k / ‖x‖ := .of_bounded (by fun_prop) 1 fun x => by
    --> k : Fin 3;  x : Space  ⊢ |x.ofLp k / ‖x‖| ≤ 1
    rw [abs_div, abs_norm]; /-> ⊢ |x.ofLp k| / ‖x‖ ≤ 1 -/ exact div_le_one_of_le₀ (PiLp.norm_apply_le x k) (norm_nonneg _)
  have lim (j : ℕ) (w : Weight fun x : Space => 1 / ‖x‖ ^ j) {f : Space → ℝ} (hf : Rapid f) :
      Tendsto (fun n : ℕ => ∫ x, 1 / (‖x‖ + 1 / (n + 1)) ^ j * f x) atTop (𝓝 (∫ x, 1 / ‖x‖ ^ j * f x)) := by
    have := hf.measurable
    --> this : Measurable f
    refine tendsto_integral_of_dominated_convergence _ (fun n => Measurable.aestronglyMeasurable (by fun_prop)) (w.mul_rapid hf).integrable.norm
      (fun n => (volume.ae_ne 0).mono fun x hx => ?_) ((volume.ae_ne 0).mono fun x hx => ?_)
    --> n : ℕ;  x : Space;  hx : x ≠ 0  ⊢ ‖1 / (‖x‖ + 1 / (↑n + 1)) ^ j * f x‖ ≤ ‖1 / ‖x‖ ^ j * f x‖
    · have := norm_pos_iff.2 hx
      --> this : 0 < ‖x‖
      rw [norm_mul, norm_mul, norm_of_nonneg (by positivity), norm_of_nonneg (r := 1 / _) (by positivity)]
      --> ⊢ 1 / (‖x‖ + 1 / (↑n + 1)) ^ j * ‖f x‖ ≤ 1 / ‖x‖ ^ j * ‖f x‖
      gcongr; /-> ⊢ ‖x‖ ≤ ‖x‖ + 1 / (↑n + 1) -/ exact le_add_of_nonneg_right (by positivity)
    --> x : Space;  hx : x ≠ 0
    --> ⊢ Tendsto (fun n => 1 / (‖x‖ + 1 / (↑n + 1)) ^ j * f x) atTop (𝓝 (1 / ‖x‖ ^ j * f x))
    · have := norm_pos_iff.2 hx
      --> this : 0 < ‖x‖
      have t := (tendsto_one_div_add_atTop_nhds_zero_nat (𝕜 := ℝ)).const_add ‖x‖
      --> t : Tendsto (fun x_1 => ‖x‖ + 1 / (↑x_1 + 1)) atTop (𝓝 (‖x‖ + 0))
      rw [add_zero] at t
      --> t : Tendsto (fun x_1 => ‖x‖ + 1 / (↑x_1 + 1)) atTop (𝓝 ‖x‖)
      exact (tendsto_const_nhds.div (t.pow j) (by positivity)).mul_const _
  have parts (k) (v : F3) : ∫ x, 1 / ‖x‖ * (der (unit k) v).f x = ∫ x : Space, 1 / ‖x‖ ^ 2 * (x k / ‖x‖ * v.f x) := by
    have a := lim 1 (by simpa using w1) (der (unit k) v).rapid
    --> a : Tendsto (fun n => ∫ (x : Space), 1 / (‖x‖ + 1 / (↑n + 1)) ^ 1 * ((der (unit k)) v).f x) atTop (𝓝 (∫ (x : Space), 1 / ‖x‖ ^ 1 * ((der (unit k)) v).f x))
    simp only [pow_one] at a
    --> a : Tendsto (fun n => ∫ (x : Space), 1 / (‖x‖ + 1 / (↑n + 1)) * ((der (unit k)) v).f x) atTop (𝓝 (∫ (x : Space), 1 / ‖x‖ * ((der (unit k)) v).f x))
    refine tendsto_nhds_unique a ((lim 2 w2 (v.rapid.slow_mul (sl k))).congr fun n => ?_)
    --> n : ℕ
    --> ⊢ ∫ (x : Space), 1 / (‖x‖ + 1 / (↑n + 1)) ^ 2 * (x.ofLp k / ‖x‖ * S.f v x) = ∫ (x : Space), 1 / (‖x‖ + 1 / (↑n + 1)) * ((der (unit k)) v).f x
    have p : (0 : ℝ) < 1 / (n + 1) := by positivity
    generalize (1 / (n + 1) : ℝ) = ε at p
    --> ε : ℝ;  p : 0 < ε
    --> ⊢ ∫ (x : Space), 1 / (‖x‖ + ε) ^ 2 * (x.ofLp k / ‖x‖ * S.f v x) = ∫ (x : Space), 1 / (‖x‖ + ε) * ((der (unit k)) v).f x
    simp only [one_div, der_f]
    --> ⊢ ∫ (x : Space), ((‖x‖ + ε) ^ 2)⁻¹ * (x.ofLp k / ‖x‖ * S.f v x) = ∫ (x : Space), (‖x‖ + ε)⁻¹ * pd (unit k) (S.f v) x
    rw [by_parts (Tempered.inv (f := fun x : Space => ‖x‖ + ε) (by fun_prop) p fun x => by simp) v.trial, ← integral_neg]
    --> ⊢ … = ∫ (a : Space), -(pd (unit k) (fun x => (‖x‖ + ε)⁻¹) a * S.f v a)
    refine integral_congr_ae ((volume.ae_ne 0).mono fun x hx => ?_)
    --> x : Space;  hx : x ≠ 0  ⊢ (fun x => …) x = (fun a => …) x
    have d := pd_norm k hx
    --> d : pd (unit k) (fun y => ‖y - 0‖) x = (x.ofLp k - WithLp.ofLp 0 k) / ‖x - 0‖
    simp only [sub_zero, PiLp.zero_apply] at d
    --> d : pd (unit k) (fun y => ‖y‖) x = x.ofLp k / ‖x‖
    have := pd_comp (v := unit k) (f := fun x : Space => ‖x‖) (((hasDerivAt_id' ‖x‖).add_const ε).fun_inv (by positivity)) (DifferentiableAt.norm ℝ differentiableAt_id hx)
    --> this : pd (unit k) (fun y => (‖y‖ + ε)⁻¹) x = -1 / (‖x‖ + ε) ^ 2 * pd (unit k) (fun x => ‖x‖) x
    beta_reduce; rw [this, d]; /-> ⊢ ((‖x‖ + ε) ^ 2)⁻¹ * (x.ofLp k / ‖x‖ * S.f v x) = -(-1 / (‖x‖ + ε) ^ 2 * (x.ofLp k / ‖x‖) * S.f v x) -/ ring
  have I := (w2.mul_rapid (Rapid.sum univ fun k _ => (der (unit k) u).rapid.slow_mul (sl k))).integrable
  --> I : Integrable (fun x => 1 / ‖x‖ ^ 2 * ∑ i, x.ofLp i / ‖x‖ * ((der (unit i)) u).f x) volume
  have : ∫ x, 1 / ‖x‖ * (Kin u).f x = -1 / 2 * ∫ x : Space, 1 / ‖x‖ ^ 2 * ∑ k, x k / ‖x‖ * (der (unit k) u).f x := by
    simp only [mul_sum]
    --> ⊢ … = -1 / 2 * ∫ (x : Space), ∑ i, 1 / ‖x‖ ^ 2 * (x.ofLp i / ‖x‖ * ((der (unit i)) u).f x)
    rw [integral_finsetSum _ fun k _ => (w2.mul_rapid ((der (unit k) u).rapid.slow_mul (sl k))).integrable]
    --> ⊢ … = -1 / 2 * ∑ i, ∫ (a : Space), 1 / ‖a‖ ^ 2 * (a.ofLp i / ‖a‖ * ((der (unit i)) u).f a)
    simp only [← parts]
    --> ⊢ … = -1 / 2 * ∑ x, ∫ (x_1 : Space), 1 / ‖x_1‖ * ((der (unit x)) ((der (unit x)) u)).f x_1
    show iw _ w1 (Kin u) = _ * ∑ k, iw _ w1 _
    --> ⊢ (iw (fun x => 1 / ‖x‖) w1) (Kin u) = -1 / 2 * ∑ k, (iw (fun x => 1 / ‖x‖) w1) ((der (unit k)) ((der (unit k)) u))
    simp [Kin]
  have mass : solidAngle.real Set.univ = 4 * π := by
    have i : Integrable fun x : Space => exp (-1 * ‖x‖ ^ 2) := Trial.integrable (by fun_prop (disch := positivity))
    have a := integral_radius_solidAngle i
    --> a : ∫ (x : Space), rexp (-1 * ‖x‖ ^ 2) = ∫ (r : ℝ) in Set.Ioi 0, r ^ 2 * ∫ (ω : Space), rexp (-1 * ‖r • ω‖ ^ 2) ∂solidAngle
    have b := (Transforms.radial 0 (fun r => exp (-1 * r ^ 2)) (by fun_prop)).integral
    --> b : ∫ (x : Space), rexp (-1 * ‖x - 0‖ ^ 2) = ∫ (p : ℝ) in Set.Ioi 0, 4 * π * p ^ 2 * rexp (-1 * p ^ 2)
    have c (r : ℝ) : ∫ ω, exp (-1 * ‖r • ω‖ ^ 2) ∂solidAngle = exp (-1 * r ^ 2) * solidAngle.real Set.univ := by
      rw [solidAngle_congr (g := fun _ => exp (-1 * r ^ 2)) fun ω h => by simp [norm_smul, h]]; /-> ⊢ ∫ (ω : Space), rexp (-1 * r ^ 2) ∂solidAngle = rexp (-1 * r ^ 2) * solidAngle.real Set.univ -/ simp [mul_comm]
    simp only [c, ← mul_assoc, integral_mul_const] at a
    --> a : ∫ (x : Space), rexp (-1 * ‖x‖ ^ 2) = (∫ (a : ℝ) in Set.Ioi 0, a ^ 2 * rexp (-1 * a ^ 2)) * solidAngle.real Set.univ
    simp only [sub_zero, mul_assoc (4 * π), integral_const_mul] at b
    --> b : ∫ (x : Space), rexp (-1 * ‖x‖ ^ 2) = 4 * π * ∫ (a : ℝ) in Set.Ioi 0, a ^ 2 * rexp (-1 * a ^ 2)
    have p := integral_exp_pos i
    --> p : 0 < ∫ (x : Space), rexp (-1 * ‖x‖ ^ 2)
    rw [a] at p b
    --> b : (∫ (a : ℝ) in Set.Ioi 0, a ^ 2 * rexp (-1 * a ^ 2)) * solidAngle.real Set.univ = …
    --> p : 0 < (∫ (a : ℝ) in Set.Ioi 0, a ^ 2 * rexp (-1 * a ^ 2)) * solidAngle.real Set.univ
    exact mul_left_cancel₀ (left_ne_zero_of_mul p.ne') (b.trans (mul_comm _ _))
  rw [this, integral_solidAngle_radius I, solidAngle_congr (g := fun _ => -u.f 0)]
  --> ⊢ -1 / 2 * ∫ (ω : Space), -S.f u 0 ∂solidAngle = 2 * π * S.f u 0
  · simp [mass]; /-> ⊢ -(-1 / 2 * (4 * π * S.f u 0)) = 2 * π * S.f u 0 -/ ring
  --> ⊢ ∀ (ω : Space), ‖ω‖ = 1 → ∫ (r : ℝ) in Set.Ioi 0, r ^ 2 * (1 / ‖r • ω‖ ^ 2 * ∑ i, (r • ω).ofLp i / ‖r • ω‖ * ((der (unit i)) u).f (r • ω)) = -S.f u 0
  intro ω h
  --> ω : Space;  h : ‖ω‖ = 1
  let v : Space → ℝ := (der ω u).f
  have pr : Proper fun r : ℝ => r • ω := ⟨.of_lipschitz (ContinuousLinearMap.toSpanSingleton ℝ ω).lipschitz, 1, fun r => by simp [norm_smul, h]⟩
  have d (r : ℝ) : HasDerivAt (fun r : ℝ => u.f (r • ω)) ((der ω u).f (r • ω)) r := by
    have := (u.diff _).hasFDerivAt.comp_hasDerivAt r ((hasDerivAt_id' r).smul_const ω)
    --> this : HasDerivAt (S.f u ∘ fun y => y • ω) ((fderiv ℝ (S.f u) (r • ω)) (1 • ω)) r
    rwa [one_smul] at this
  have i (u : F3) : IntegrableOn (fun r : ℝ => u.f (r • ω)) (Set.Ioi 0) := (u.trial.comp pr).integrable.integrableOn
  have z := integral_Ioi_of_hasDerivAt_of_tendsto' (a := 0) (fun x _ => d x) (i _) (tendsto_zero_of_hasDerivAt_of_integrableOn_Ioi (a := 0) (fun x _ => d x) (i _) (i _))
  --> z : ∫ (x : ℝ) in Set.Ioi 0, ((der ω) u).f (x • ω) = 0 - S.f u (0 • ω)
  rw [zero_smul, zero_sub] at z
  --> z : ∫ (x : ℝ) in Set.Ioi 0, ((der ω) u).f (x • ω) = -S.f u 0
  refine Eq.trans (setIntegral_congr_fun measurableSet_Ioi fun r (hr : 0 < r) => ?_) z
  --> r : ℝ;  hr : 0 < r  ⊢ … = ((der ω) u).f (r • ω)
  simp only [der_f, Sphere.pd_eq_sum ω, norm_smul, h, norm_of_nonneg hr.le, Fin.sum_univ_three, PiLp.smul_apply, smul_eq_mul]; /-> ⊢ r ^ 2 * (1 / (r * 1) ^ 2 * (r * ω.ofLp 0 / (r * 1) * pd (unit 0) (S.f u) (r • ω) + r * ω.ofLp 1 / (r * 1) * pd (unit 1) (S.f u) (r • ω) + r * ω.ofLp 2 / (r * 1) * pd (unit 2) (S.f u) (r • ω))) = ω.ofLp 0 * pd (unit 0) (S.f u) (r • ω) + ω.ofLp 1 * pd (unit 1) (S.f u) (r • ω) + ω.ofLp 2 * pd (unit 2) (S.f u) (r • ω) -/ field_simp

theorem sw_aff (L : Space ≃L[ℝ] Space) (y : Space) (u : F3) : Sw fun x => u.f (L x + y) := ⟨fun n => by
  --> ⊢ DN Trial n fun x => S.f u (L x + y)
  induction n generalizing u with
  --> ⊢ DN Trial 0 fun x => S.f u (L x + y)
  | zero => trivial
  | succ n ih =>
    --> ih : ∀ (u : F3), DN Trial n fun x => S.f u (L x + y)  ⊢ DN Trial (n + 1) fun x => S.f u (L x + y)
    have D (x) := (u.diff _).hasFDerivAt.comp x ((L.hasFDerivAt (x := x)).add_const y)
    --> D : ∀ (x : Space), HasFDerivAt (S.f u ∘ fun x => L x + y) (fderiv ℝ (S.f u) (L x + y) ∘SL ↑L) x
    refine ⟨fun x => (D x).differentiableAt, u.trial.comp ((Proper.equiv L).add_const y), fun v => ?_⟩
    --> v : Space  ⊢ DN Trial n (pd v fun x => S.f u (L x + y))
    convert ih (der (L v) u) using 2 with x
    --> x : Space  ⊢ pd v (fun x => S.f u (L x + y)) x = ((der (L v)) u).f (L x + y)
    exact pd_of_hasFDerivAt (D x)⟩
def aff (L : Space ≃L[ℝ] Space) (y : Space) : F3 →ₗ[ℝ] F3 := ⟨⟨fun u => .mk _ (sw_aff L y u), fun _ _ => rfl⟩, fun _ _ => rfl⟩
theorem aff_f (L y u x) : (aff L y u).f x = u.f (L x + y) := rfl
theorem der_aff (L y v u) : der v (aff L y u) = aff L y (der (L v) u) :=
  S.ext fun x => pd_of_hasFDerivAt ((u.diff _).hasFDerivAt.comp x ((L.hasFDerivAt (x := x)).add_const y))
theorem green (u v : F3) : DC u (Kin v) = 2 * π * ip u v := by
  rw [DC_pot, ip_def, ← integral_const_mul]; refine ic fun y => ?_
  --> y : Space  ⊢ S.f u y * (iw (fun x => 1 / ‖x - y‖) ⋯) (Kin v) = 2 * π * (S.f u y * S.f v y)
  have := green0 (aff (.refl ℝ _) y v)
  --> this : ∫ (x : Space), 1 / ‖x‖ * S.f (Kin ((aff (ContinuousLinearEquiv.refl ℝ Space) y) v)) x = 2 * π * S.f ((aff (ContinuousLinearEquiv.refl ℝ Space) y) v) 0
  rw [show Kin (aff (.refl ℝ _) y v) = aff (.refl ℝ _) y (Kin v) by simp [Kin, der_aff], ← integral_sub_right_eq_self _ y] at this
  --> this : ∫ (x : Space), 1 / ‖x - y‖ * S.f (… (Kin v)) (x - y) ∂volume = …
  simp only [aff_f, ContinuousLinearEquiv.refl_apply, sub_add_cancel, zero_add] at this
  --> this : ∫ (x : Space), 1 / ‖x - y‖ * S.f (Kin v) x ∂volume = 2 * π * S.f v y
  rw [show iw _ (w_coul y) (Kin v) = _ from this]; /-> ⊢ S.f u y * (2 * π * S.f v y) = 2 * π * (S.f u y * S.f v y) -/ ring

theorem hydrogen {a : ℝ} (ha : 0 < a) (y : Space) (u : F3) : Vc y u u ≤ a * T u u + 1 / (2 * a) * ip u u := by
  have := extend ((w_coul y).sub (Weight.const (1 / (2 * a)))) a (fun u hu => by
    --> u : Space → ℝ;  hu : Test u
    --> ⊢ ∫ (x : Space), (1 / ‖x - y‖ - 1 / (2 * a)) * u x ^ 2 ≤ a * ((∫ (x : Space), gradSq u x) / 2)
    have := mul_le_mul_of_nonneg_left (coulomb_le hu y (1 / a)) (half_pos ha).le
    --> this : a / 2 * (2 * (1 / a) * ∫ (x : Space), 1 / ‖x - y‖ * u x ^ 2) ≤ a / 2 * ((∫ (x : Space), gradSq u x) + (1 / a) ^ 2 * ∫ (x : Space), u x ^ 2)
    simp (disch := fun_prop) only [sub_mul, integral_sub, integral_const_mul]
    --> ⊢ (∫ (a : Space), 1 / ‖a - y‖ * u a ^ 2) - 1 / (2 * a) * ∫ (a : Space), u a ^ 2 ≤ …
    generalize ∫ x, 1 / ‖x - y‖ * u x ^ 2 = p at *
    --> p : ℝ
    --> this : a / 2 * (2 * (1 / a) * p) ≤ a / 2 * ((∫ (x : Space), gradSq u x) + (1 / a) ^ 2 * ∫ (x : Space), u x ^ 2)
    --> ⊢ p - 1 / (2 * a) * ∫ (a : Space), u a ^ 2 ≤ a * ((∫ (x : Space), gradSq u x) / 2)
    field_simp at this ⊢; linarith) u
  --> this : ((ipw (fun x => 1 / ‖x - y‖ - 1 / (2 * a)) ⋯) u) u ≤ a * (T u) u
  rw [← J_ipw, J_sub (w_coul y) (Weight.const _), J_const, ← Vc_J] at this; /-> this : ((Vc y) u) u - 1 / (2 * a) * (ip u) u ≤ a * (T u) u -/ linarith
theorem w_hardy (y : Space) : Weight fun x : Space => 1 / ‖x - y‖ ^ 2 := by fun_prop
theorem hardy8 (y : Space) (u : F3) : J (fun x => 1 / ‖x - y‖ ^ 2) u u ≤ 8 * T u u := by
  rw [J_ipw (w_hardy y)]; /-> ⊢ ((ipw (fun x => 1 / ‖x - y‖ ^ 2) ⋯) u) u ≤ 8 * (T u) u -/ exact extend _ 8 (fun u hu => by linarith [hardy hu y]) u
def uK (b r : ℝ) : ℝ := b / (1 + b * r) ^ 2 * (1 / r)
theorem slow_b {b : ℝ} (hb : 0 < b) (y : Space) : Slow fun x => (1 + b * ‖x - y‖)⁻¹ :=
  .of_bounded (by fun_prop) 1 fun x => by
    --> ⊢ |(1 + b * ‖x - y‖)⁻¹| ≤ 1
    rw [abs_of_pos (by positivity)]; /-> ⊢ (1 + b * ‖x - y‖)⁻¹ ≤ 1 -/ exact inv_le_one_of_one_le₀ (le_add_of_nonneg_right (by positivity))
theorem w_uK {b : ℝ} (hb : 0 < b) (y : Space) : Weight fun x => uK b ‖x - y‖ := by
  simpa [uK, div_eq_mul_inv] using (w_coul y).slow_mul (((slow_b hb y).pow 2).const_mul b)
theorem uK_le {b : ℝ} (hb : 0 < b) (y : Space) (u : F3) : J (fun x => uK b ‖x - y‖) u u ≤ T u u := by
  rw [J_ipw (w_uK hb y), ← one_mul (T u u)]
  --> ⊢ ((ipw (fun x => uK b ‖x - y‖) ⋯) u) u ≤ 1 * (T u) u
  refine extend _ 1 (fun u hu => ?_) u
  --> u : Space → ℝ;  hu : Test u
  --> ⊢ ∫ (x : Space), uK b ‖x - y‖ * u x ^ 2 ≤ 1 * ((∫ (x : Space), gradSq u x) / 2)
  have := barta_radial (C := ∅) (g := fun r => b * (1 + b * r)⁻¹) (g' := fun r => -b ^ 2 * (1 + b * r)⁻¹ ^ 2) hu y Set.countable_empty
    (fun r (hr : 0 < r) => ContinuousAt.continuousWithinAt (by fun_prop (disch := positivity)))
    (fun r hr _ => (((((hasDerivAt_id' r).const_mul b).const_add 1).fun_inv (by positivity)).const_mul b).congr_deriv (by field_simp))
    (by simpa [div_eq_mul_inv] using (w_coul y).slow_mul ((slow_b hb y).const_mul b)) (((slow_b hb y).pow 2).const_mul _).weight
    (Weight.const 1) ((w_uK hb y).const_mul 2) fun x r hr e => ⟨zero_le_one, by simp, le_of_eq (by simp only [e, uK]; field_simp; /-> x : Space;  r : ℝ;  hr : r > 0;  e : ‖x - y‖ = r  ⊢ 2 = -(b * r) + 2 * (1 + b * r) - b * r -/ ring)⟩
  --> this : ∫ (x : Space), 2 * uK b ‖x - y‖ * u x ^ 2 ≤ ∫ (x : Space), 1 * gradSq u x
  simp only [mul_assoc, integral_const_mul] at this; /-> this : 2 * ∫ (a : Space), uK b ‖a - y‖ * u a ^ 2 ≤ 1 * ∫ (a : Space), gradSq u a -/ linarith

theorem der_mul (v : Space) (a b : F3) : der v (mul a b) = mul (der v a) b + mul a (der v b) := S.ext fun x => pd_mul (a.diff x) (b.diff x)
theorem ims3 {a : ℝ} (ha : 0 < a) (y : Space) (u : F3) :
    T (mul (gau (a / 2) y) u) (mul (gau (a / 2) y) u) = J (g3 a y) u (Kin u) + a ^ 2 / 2 * J (fun x => ‖x - y‖ ^ 2 * g3 a y x) u u := by
  set G := gau (a / 2) y
  --> ⊢ (T ((mul G) u)) ((mul G) u) = ((J (g3 a y)) u) (Kin u) + a ^ 2 / 2 * ((J fun x => ‖x - y‖ ^ 2 * g3 a y x) u) u
  have gg : (mul G G).f = g3 a y := by ext x; simp only [mul_f, G, gau_f (half_pos ha), g3, ← exp_add]; congr 1; /-> x : Space  ⊢ -(a / 2) * ‖x - y‖ ^ 2 + -(a / 2) * ‖x - y‖ ^ 2 = -a * ‖x - y‖ ^ 2 -/ ring
  have k (v) : ip (der v (mul G u)) (der v (mul G u)) = -ip (mul (mul G G) u) (der v (der v u)) + J (mul (der v G) (der v G)).f u u := by
    rw [ip_der v (mul _ _), neg_neg, J_S]; simp only [der_mul, ip_def]
    --> ⊢ ∫ (x : Space), ((mul ((der v) G)) u + (mul G) ((der v) u)).f x * ((mul ((der v) G)) u + (mul G) ((der v) u)).f x = (∫ (x : Space), ((mul ((mul ((der v) G)) G + (mul G) ((der v) G))) u + (mul ((mul G) G)) ((der v) u)).f x * ((der v) u).f x) + ∫ (x : Space), ((mul ((mul ((der v) G)) ((der v) G))) u).f x * S.f u x
    rw [← integral_add (S.int2 _ _) (S.int2 _ _)]; /-> ⊢ … = ∫ (a : Space), … a * ((der v) u).f a + … a * S.f u a -/ exact ic fun x => by simp; /-> x : Space  ⊢ (((der v) G).f x * S.f u x + S.f G x * ((der v) u).f x) * (((der v) G).f x * S.f u x + S.f G x * ((der v) u).f x) = (((der v) G).f x * S.f G x * S.f u x + S.f G x * ((der v) G).f x * S.f u x + S.f G x * S.f G x * ((der v) u).f x) * ((der v) u).f x + ((der v) G).f x * ((der v) G).f x * S.f u x * S.f u x -/ ring
  have d (x) : ∑ k, (mul (der (unit k) G) (der (unit k) G)).f x = a ^ 2 * (‖x - y‖ ^ 2 * g3 a y x) := by
    rw [← gg]; simp [Fin.sum_univ_three, G, gau, der_sep, D1_atm, atm_f (half_pos ha), nsq]; ring
  simp only [T_der, k, sum_add_distrib]
  --> ⊢ (∑ x, -(ip ((mul ((mul G) G)) u)) ((der (unit x)) ((der (unit x)) u)) + ∑ x, ((J ((mul ((der (unit x)) G)) ((der (unit x)) G)).f) u) u) / 2 = …
  rw [← J_sum _ fun _ _ => S.weight _]; simp only [d]
  --> ⊢ (… + ((J fun x => a ^ 2 * (‖x - y‖ ^ 2 * g3 a y x)) u) u) / 2 = …
  rw [J_mul (Slow.mul (by fun_prop) (g3_slow ha.le y)).weight, ← gg, J_S]; simp [Kin]; /-> ⊢ (-∑ x, … + a ^ 2 * ((J fun x => ‖x - y‖ ^ 2 * (S.f G x * S.f G x)) u) u) / 2 = -1 / 2 * ∑ x, (ip ((mul ((mul G) G)) u)) ((der (unit x)) ((der (unit x)) u)) + a ^ 2 / 2 * ((J fun x => ‖x - y‖ ^ 2 * (S.f G x * S.f G x)) u) u -/ ring
theorem J_gau {a : ℝ} (ha : 0 < a) (y : Space) {w : Space → ℝ} (hw : Weight w) (u : F3) :
    J (fun x => w x * g3 a y x) u u = J w (mul (gau (a / 2) y) u) (mul (gau (a / 2) y) u) := by
  rw [J_def hw, J_def (hw.mul_slow (g3_slow ha.le y))]; refine ic fun x => ?_
  --> x : Space
  --> ⊢ w x * g3 a y x * (S.f u x * S.f u x) = w x * (((mul (gau (a / 2) y)) u).f x * ((mul (gau (a / 2) y)) u).f x)
  simp only [mul_f, gau_f (half_pos ha), g3]
  --> ⊢ w x * rexp (-a * ‖x - y‖ ^ 2) * (S.f u x * S.f u x) = w x * (rexp (-(a / 2) * ‖x - y‖ ^ 2) * S.f u x * (rexp (-(a / 2) * ‖x - y‖ ^ 2) * S.f u x))
  rw [show -a * ‖x - y‖ ^ 2 = -(a / 2) * ‖x - y‖ ^ 2 + -(a / 2) * ‖x - y‖ ^ 2 by ring, exp_add]; /-> ⊢ w x * (rexp (-(a / 2) * ‖x - y‖ ^ 2) * rexp (-(a / 2) * ‖x - y‖ ^ 2)) * (S.f u x * S.f u x) = … -/ ring
theorem pen_le {a b : ℝ} (ha : 0 < a) (hb : 0 < b) (y y' : Space) (u : F3) :
    J (fun x => uK b ‖x - y'‖ * g3 a y x) u u ≤ J (g3 a y) u (Kin u) + a * 5 / 2 * (J (g3 (0.8 * a) y) u u - J (g3 a y) u u) := by
  rw [J_gau ha y (w_uK hb y')]; refine (uK_le hb _ _).trans ?_
  --> ⊢ (T ((mul (gau (a / 2) y)) u)) ((mul (gau (a / 2) y)) u) ≤ …
  have w1 := (g3_slow ha.le y).weight; have w2 := (g3_slow (a := 0.8 * a) (by positivity) y).weight
  --> w1 : Weight (g3 a y);  w2 : Weight (g3 (0.8 * a) y)
  have w3 : Weight fun x => ‖x - y‖ ^ 2 * g3 a y x := (Slow.mul (by fun_prop) (g3_slow ha.le y)).weight
  rw [ims3 ha, ← J_sub w2 w1, ← J_mul (w2.sub w1), ← J_mul w3, add_le_add_iff_left]
  --> ⊢ ((J fun x => a ^ 2 / 2 * (‖x - y‖ ^ 2 * g3 a y x)) u) u ≤ ((J fun x => a * 5 / 2 * (g3 (0.8 * a) y x - g3 a y x)) u) u
  refine J_mono (w3.const_mul _) ((w2.sub w1).const_mul _) (fun x => ?_) u
  --> x : Space  ⊢ a ^ 2 / 2 * (‖x - y‖ ^ 2 * g3 a y x) ≤ a * 5 / 2 * (g3 (0.8 * a) y x - g3 a y x)
  simp only [g3]
  --> ⊢ a ^ 2 / 2 * (‖x - y‖ ^ 2 * rexp (-a * ‖x - y‖ ^ 2)) ≤ a * 5 / 2 * (rexp (-(0.8 * a) * ‖x - y‖ ^ 2) - rexp (-a * ‖x - y‖ ^ 2))
  rw [show -(0.8 * a) * ‖x - y‖ ^ 2 = -a * ‖x - y‖ ^ 2 + a * ‖x - y‖ ^ 2 / 5 by ring, exp_add]
  --> ⊢ … ≤ a * 5 / 2 * (rexp (-a * ‖x - y‖ ^ 2) * rexp (a * ‖x - y‖ ^ 2 / 5) - rexp (-a * ‖x - y‖ ^ 2))
  linear_combination mul_le_mul_of_nonneg_left (add_one_le_exp (a * ‖x - y‖ ^ 2 / 5)) (show 0 ≤ a * 5 / 2 * exp (-a * ‖x - y‖ ^ 2) by positivity)

theorem node_core {a a' β Δ ε b : ℝ} (ha : a' < a) (ha' : 0 < a') (hb : 0 < b) (hΔ : 0 < Δ) (hβ : Δ = β - 1 / (2 * (a - a')) - ε)
    (y y' : Space) {U : F3} {e P : Space → ℝ} (we : Weight e) (wP : Weight P) (hU : ∀ x ≠ y, U.f x ≤ 1 / ‖x - y‖ + ε)
    (h : ∀ x ≠ y', 0 ≤ P x ∧ e x * (P x + a' * uK b ‖x - y'‖) ≤ P x * (a' * uK b ‖x - y'‖)) (ψ ξ F : F3) :
    J U.f ψ ψ + J e ψ ψ + 2 * ip F ψ ≤ a * T ψ ψ + β * ip ψ ψ + 2 * ip F ξ - (a * T ξ ξ + β * ip ξ ξ - J U.f ξ ξ - J P ξ ξ) +
      ip (a • Kin ξ + β • ξ - mul U ξ - F) (a • Kin ξ + β • ξ - mul U ξ - F) / Δ := by
  obtain ⟨r, rfl⟩ : ∃ r, ψ = ξ + r := ⟨ψ - ξ, by abel⟩
  --> ⊢ ((J (S.f U)) (ξ + r)) (ξ + r) + ((J e) (ξ + r)) (ξ + r) + 2 * (ip F) (ξ + r) ≤ a * (T (ξ + r)) (ξ + r) + β * (ip (ξ + r)) (ξ + r) + 2 * (ip F) ξ - … + …
  have h1 := J_le2 we wP ((w_uK hb y').const_mul a') (a := ξ + r) (b := ξ + r) (u := ξ) (v := r) ((volume.ae_ne y').mono fun x hx =>
    harm2 (h x hx).1 (by have := norm_sub_pos_iff.2 hx; unfold uK; positivity) (h x hx).2 _ _)
  --> h1 : ((J e) (ξ + r)) (ξ + r) ≤ ((J P) ξ) ξ + ((J fun x => a' * uK b ‖x - y'‖) r) r
  rw [J_mul (w_uK hb y')] at h1
  --> h1 : ((J e) (ξ + r)) (ξ + r) ≤ ((J P) ξ) ξ + a' * ((J fun x => uK b ‖x - y'‖) r) r
  have h2 := mul_le_mul_of_nonneg_left (uK_le hb y' r) ha'.le
  --> h2 : a' * ((J fun x => uK b ‖x - y'‖) r) r ≤ a' * (T r) r
  have h3 := J_ae U.weight ((w_coul y).add (Weight.const ε)) ((volume.ae_ne y).mono hU) r
  --> h3 : ((J (S.f U)) r) r ≤ ((J fun x => 1 / ‖x - y‖ + ε) r) r
  rw [J_add (w_coul y) (Weight.const _), J_const, ← Vc_J] at h3
  --> h3 : ((J (S.f U)) r) r ≤ ((Vc y) r) r + ε * (ip r) r
  have h4 := hydrogen (sub_pos.2 ha) y r
  --> h4 : ((Vc y) r) r ≤ (a - a') * (T r) r + 1 / (2 * (a - a')) * (ip r) r
  have h5 := ip_pos.two hΔ (-r) (a • Kin ξ + β • ξ - mul U ξ - F)
  --> h5 : 2 * (ip (-r)) (a • Kin ξ + β • ξ - (mul U) ξ - F) ≤ Δ * (ip (-r)) (-r) + (ip (a • Kin ξ + β • ξ - (mul U) ξ - F)) (a • Kin ξ + β • ξ - (mul U) ξ - F) / Δ
  generalize ip (a • Kin ξ + β • ξ - mul U ξ - F) (a • Kin ξ + β • ξ - mul U ξ - F) / Δ = R at *
  --> R : ℝ;  h5 : 2 * (ip (-r)) (a • Kin ξ + β • ξ - (mul U) ξ - F) ≤ Δ * (ip (-r)) (-r) + R
  --> ⊢ ((J (S.f U)) (ξ + r)) (ξ + r) + ((J e) (ξ + r)) (ξ + r) + 2 * (ip F) (ξ + r) ≤ a * (T (ξ + r)) (ξ + r) + β * (ip (ξ + r)) (ξ + r) + 2 * (ip F) ξ - (a * (T ξ) ξ + β * (ip ξ) ξ - ((J (S.f U)) ξ) ξ - ((J P) ξ) ξ) + R
  generalize J e (ξ + r) (ξ + r) = Z at *
  --> Z : ℝ;  h1 : Z ≤ ((J P) ξ) ξ + a' * ((J fun x => uK b ‖x - y'‖) r) r
  --> ⊢ ((J (S.f U)) (ξ + r)) (ξ + r) + Z + 2 * (ip F) (ξ + r) ≤ …
  rw [ip_symm (-r), hβ] at h5; bsimp at h5 ⊢
  --> h5 : 2 * -(a * (ip (Kin ξ)) r + β * (ip ξ) r - (ip ((mul U) ξ)) r - (ip F) r) ≤ (β - 1 / (2 * (a - a')) - ε) * - -(ip r) r + R
  --> ⊢ ((J (S.f U)) ξ) ξ + ((J (S.f U)) r) ξ + (((J (S.f U)) ξ) r + ((J (S.f U)) r) r) + Z + 2 * ((ip F) ξ + (ip F) r) ≤ a * ((T ξ) ξ + (T r) ξ + ((T ξ) r + (T r) r)) + β * ((ip ξ) ξ + (ip r) ξ + ((ip ξ) r + (ip r) r)) + 2 * (ip F) ξ - … + R
  rw [← J_S, ← T_kin] at h5; rw [J_symm _ r ξ, T_pos.symm r ξ, ip_symm r ξ]; /-> h5 : 2 * -(a * (T ξ) r + β * (ip ξ) r - ((J (S.f U)) ξ) r - (ip F) r) ≤ …  ⊢ ((J (S.f U)) ξ) ξ + ((J (S.f U)) ξ) r + … + Z + 2 * ((ip F) ξ + (ip F) r) ≤ a * ((T ξ) ξ + (T ξ) r + ((T ξ) r + (T r) r)) + β * ((ip ξ) ξ + (ip ξ) r + ((ip ξ) r + (ip r) r)) + 2 * (ip F) ξ - … + R -/ linarith

theorem far_core {a β Δ1 Δ2 : ℝ} (ha : 0 < a) (d1 : 0 < Δ1) (d2 : 0 < Δ2) (hβ : Δ2 = β - 1 / (2 * a) - Δ1) (c : ℝ)
    (y : Space) {P : Space → ℝ} (wP : Weight P) (h : ∀ x ≠ y, 1 / ‖x - y‖ + (1 / ‖x - y‖ - c) ^ 2 / Δ1 ≤ P x) (ψ ξ F : F3) :
    Vc y ψ ψ + 2 * ip F ψ ≤ a * T ψ ψ + β * ip ψ ψ + 2 * ip F ξ - (a * T ξ ξ + β * ip ξ ξ - J P ξ ξ) +
      ip (a • Kin ξ + (β - c) • ξ - F) (a • Kin ξ + (β - c) • ξ - F) / Δ2 := by
  obtain ⟨r, rfl⟩ : ∃ r, ψ = ξ + r := ⟨ψ - ξ, by abel⟩
  --> ⊢ ((Vc y) (ξ + r)) (ξ + r) + 2 * (ip F) (ξ + r) ≤ a * (T (ξ + r)) (ξ + r) + β * (ip (ξ + r)) (ξ + r) + 2 * (ip F) ξ - … + …
  have w := (w_coul y).sub (Weight.const c)
  --> w : Weight fun x => 1 / ‖x - y‖ - c
  have h1 := J_le2 (w.const_mul 2) (wP.sub (w_coul y)) (Weight.const Δ1) (a := ξ) (b := r) (u := ξ) (v := r) ((volume.ae_ne y).mono fun x hx => by
    --> x : Space;  hx : x ≠ y
    --> ⊢ 2 * (1 / ‖x - y‖ - c) * (S.f ξ x * S.f r x) ≤ (P x - 1 / ‖x - y‖) * (S.f ξ x * S.f ξ x) + Δ1 * (S.f r x * S.f r x)
    have : 0 ≤ ((1 / ‖x - y‖ - c) * ξ.f x - Δ1 * r.f x) ^ 2 / Δ1 := by positivity
    linear_combination this + mul_le_mul_of_nonneg_right (h x hx) (mul_self_nonneg (ξ.f x)) +
      (Δ1 * r.f x ^ 2 - 2 * (1 / ‖x - y‖ - c) * ξ.f x * r.f x) * mul_inv_cancel₀ d1.ne')
  --> h1 : ((J fun x => 2 * (1 / ‖x - y‖ - c)) ξ) r ≤ ((J fun x => P x - 1 / ‖x - y‖) ξ) ξ + ((J fun x => Δ1) r) r
  rw [J_mul w, J_sub (w_coul y) (Weight.const _), J_sub wP (w_coul y), J_const, J_const] at h1
  --> h1 : 2 * (((J fun x => 1 / ‖x - y‖) ξ) r - c * (ip ξ) r) ≤ ((J P) ξ) ξ - ((J fun x => 1 / ‖x - y‖) ξ) ξ + Δ1 * (ip r) r
  have h4 := hydrogen ha y r
  --> h4 : ((Vc y) r) r ≤ a * (T r) r + 1 / (2 * a) * (ip r) r
  have h5 := ip_pos.two d2 (-r) (a • Kin ξ + (β - c) • ξ - F)
  --> h5 : 2 * (ip (-r)) (a • Kin ξ + (β - c) • ξ - F) ≤ Δ2 * (ip (-r)) (-r) + (ip (a • Kin ξ + (β - c) • ξ - F)) (a • Kin ξ + (β - c) • ξ - F) / Δ2
  generalize ip (a • Kin ξ + (β - c) • ξ - F) (a • Kin ξ + (β - c) • ξ - F) / Δ2 = R at *
  --> R : ℝ;  h5 : 2 * (ip (-r)) (a • Kin ξ + (β - c) • ξ - F) ≤ Δ2 * (ip (-r)) (-r) + R
  --> ⊢ ((Vc y) (ξ + r)) (ξ + r) + 2 * (ip F) (ξ + r) ≤ a * (T (ξ + r)) (ξ + r) + β * (ip (ξ + r)) (ξ + r) + 2 * (ip F) ξ - (a * (T ξ) ξ + β * (ip ξ) ξ - ((J P) ξ) ξ) + R
  rw [ip_symm (-r), hβ] at h5; rw [Vc_J] at *; bsimp at h5 ⊢
  --> h4 : ((J fun x => 1 / ‖x - y‖) r) r ≤ a * (T r) r + 1 / (2 * a) * (ip r) r
  --> h5 : 2 * -(a * (ip (Kin ξ)) r + (β - c) * (ip ξ) r - (ip F) r) ≤ (β - 1 / (2 * a) - Δ1) * - -(ip r) r + R
  --> ⊢ ((J fun x => 1 / ‖x - y‖) ξ) ξ + ((J fun x => 1 / ‖x - y‖) r) ξ + (((J fun x => 1 / ‖x - y‖) ξ) r + ((J fun x => 1 / ‖x - y‖) r) r) + 2 * ((ip F) ξ + (ip F) r) ≤ a * ((T ξ) ξ + (T r) ξ + ((T ξ) r + (T r) r)) + β * ((ip ξ) ξ + (ip r) ξ + ((ip ξ) r + (ip r) r)) + 2 * (ip F) ξ - … + R
  rw [← T_kin] at h5; rw [J_symm _ r ξ, T_pos.symm r ξ, ip_symm r ξ]; /-> h5 : 2 * -(a * (T ξ) r + (β - c) * (ip ξ) r - (ip F) r) ≤ (β - 1 / (2 * a) - Δ1) * - -(ip r) r + R  ⊢ ((J fun x => 1 / ‖x - y‖) ξ) ξ + ((J fun x => 1 / ‖x - y‖) ξ) r + … + 2 * ((ip F) ξ + (ip F) r) ≤ a * ((T ξ) ξ + (T ξ) r + ((T ξ) r + (T r) r)) + β * ((ip ξ) ξ + (ip ξ) r + ((ip ξ) r + (ip r) r)) + 2 * (ip F) ξ - … + R -/ linarith

/-! Reflections in planes through the axis. -/
theorem refl_ex {c s : ℝ} (h : c ^ 2 + s ^ 2 = 1) : ∃ R : F3 →ₗ[ℝ] F3,
    (∀ u x, (R u).f x = u.f !₂[c * x 0 + s * x 1, s * x 0 - c * x 1, x 2]) ∧ (∀ u, R (R u) = u) ∧ (∀ u v, ip (R u) (R v) = ip u v) ∧ (∀ u, Kin (R u) = R (Kin u)) ∧
    ∀ y u v, Vc y (R u) (R v) = Vc !₂[c * y 0 + s * y 1, s * y 0 - c * y 1, y 2] u v := by
  let M : Space →ₗ[ℝ] Space := ⟨⟨fun x => !₂[c * x 0 + s * x 1, s * x 0 - c * x 1, x 2], fun x y => by ext i; /-> x y : Space;  i : Fin 3  ⊢ !₂[c * (x + y).ofLp 0 + s * (x + y).ofLp 1, s * (x + y).ofLp 0 - c * (x + y).ofLp 1, (x + y).ofLp 2].ofLp i = (… + …).ofLp i -/ fin_cases i <;> simp <;> ring⟩,
    fun x y => by ext i; /-> x : ℝ;  y : Space;  i : Fin 3  ⊢ ({ toFun := fun x => …, map_add' := ⋯ }.toFun (x • y)).ofLp i = ((RingHom.id ℝ) x • { toFun := fun x => !₂[c * x.ofLp 0 + s * x.ofLp 1, s * x.ofLp 0 - c * x.ofLp 1, x.ofLp 2], map_add' := ⋯ }.toFun y).ofLp i -/ fin_cases i <;> simp <;> ring⟩
  have inv : Function.Involutive M := fun x => by ext i; /-> x : Space;  i : Fin 3  ⊢ (M (M x)).ofLp i = x.ofLp i -/ fin_cases i <;> simp [M] <;> grind
  let L : Space ≃ₗᵢ[ℝ] Space := ⟨LinearEquiv.ofInvolutive M inv, fun x => by
    --> x : Space  ⊢ ‖(LinearEquiv.ofInvolutive M inv) x‖ = ‖x‖
    show ‖M x‖ = _
    --> ⊢ ‖M x‖ = ‖x‖
    simp only [EuclideanSpace.norm_eq]; congr 1; simp [M, Fin.sum_univ_three]; /-> ⊢ (c * x.ofLp 0 + s * x.ofLp 1) ^ 2 + (s * x.ofLp 0 - c * x.ofLp 1) ^ 2 = x.ofLp 0 ^ 2 + x.ofLp 1 ^ 2 -/ grind⟩
  have e (x) : L.toContinuousLinearEquiv x = M x := rfl
  have f (u x) : (aff L.toContinuousLinearEquiv 0 u).f x = u.f (M x) := by rw [aff_f, add_zero, e]
  have I (g : Space → ℝ) : ∫ x, g (M x) = ∫ x, g x := integral_comp L g
  refine ⟨aff L.toContinuousLinearEquiv 0, f, fun u => S.ext fun x => by rw [f, f, inv], fun u v => ?_, fun u => ?_, fun y u v => ?_⟩
  --> u v : F3  ⊢ (ip ((aff (↑L) 0) u)) ((aff (↑L) 0) v) = (ip u) v
  · simp only [ip_def, f]; /-> ⊢ ∫ (x : Space), S.f u (M x) * S.f v (M x) = ∫ (x : Space), S.f u x * S.f v x -/ exact I fun x => u.f x * v.f x
  --> u : F3  ⊢ Kin ((aff (↑L) 0) u) = (aff (↑L) 0) (Kin u)
  · have d (v : Space) (u : F3) : der v u = ∑ k, v k • der (unit k) u := S.ext fun x => by simp only [S.sum_f, S.smul_f, der_f]; /-> v x : Space  ⊢ pd v (S.f u) x = ∑ i, v.ofLp i * pd (unit i) (S.f u) x -/ exact Sphere.pd_eq_sum ..
    simp only [Kin, LinearMap.smul_apply, LinearMap.sum_apply, LinearMap.comp_apply, der_aff, ← map_sum, ← map_smul, e]
    --> ⊢ (aff (↑L) 0) ((-1 / 2) • ∑ x, (der (M (unit x))) ((der (M (unit x))) u)) = (aff (↑L) 0) ((-1 / 2) • ∑ x, (der (unit x)) ((der (unit x)) u))
    congr 2
    --> ⊢ ∑ x, (der (M (unit x))) ((der (M (unit x))) u) = ∑ x, (der (unit x)) ((der (unit x)) u)
    simp only [d (M _), Fin.sum_univ_three, map_add, map_smul]
    have un (i j) : unit i j = if j = i then 1 else 0 := by simp [unit]
    simp [M, un]; match_scalars <;> grind
  --> y : Space;  u v : F3  ⊢ ((Vc y) ((aff (↑L) 0) u)) ((aff (↑L) 0) v) = …
  · simp only [Vc, ipw_def, f]; refine Eq.trans (ic fun x => ?_) (I _)
    --> x : Space  ⊢ 1 / ‖x - y‖ * (S.f u (M x) * S.f v (M x)) = 1 / ‖M x - …‖ * (S.f u (M x) * S.f v (M x))
    rw [← L.norm_map (x - y), map_sub]; /-> ⊢ 1 / ‖L x - L y‖ * (S.f u (M x) * S.f v (M x)) = … -/ rfl
end HF
end
end

-- Module Top
section
noncomputable section
namespace HF
open QM Finset Filter Topology

theorem adiabatic {ι : Type*} (W : Bil F3) {β : Space → ℝ} (hβ : Weight β)
    (h : ∀ y u, Vc y u u ≤ W u u + β y * ip u u) (s : Finset ι) (c : ι → ℝ) (u : ι → F3) :
    0 ≤ ∑ p ∈ s, ∑ q ∈ s, c p * c q *
      (ip (u p) (u q) * (W + J β) (u p) (u q) - DC (mul (u p) (u q)) (mul (u p) (u q))) := by
  let F (p q) (y : Space) := c p * c q * ((u p).f y * (u q).f y * W (u p) (u q) +
    β y * ((u p).f y * (u q).f y) * ip (u p) (u q) - (mul (u p) (u q)).f y * iw _ (w_coul y) (mul (u p) (u q)))
  have i1 (p q) := (S.int2 (u p) (u q)).mul_const (W (u p) (u q))
  --> i1 : ∀ (p q : ι), Integrable (fun x => S.f (u p) x * S.f (u q) x * (W (u p)) (u q)) volume
  have i2 (p q) := (S.intw hβ (u p) (u q)).mul_const (ip (u p) (u q))
  --> i2 : ∀ (p q : ι), Integrable (fun x => β x * (S.f (u p) x * S.f (u q) x) * (ip (u p)) (u q)) volume
  have I (p q) : Integrable (F p q) := (((i1 p q).add (i2 p q)).sub (int_pot _ _)).const_mul _
  have : 0 ≤ ∫ y, ∑ p ∈ s, ∑ q ∈ s, F p q y := integral_nonneg fun y => by
    --> y : Space  ⊢ 0 y ≤ ∑ p ∈ s, ∑ q ∈ s, F p q y
    have := sub_nonneg.2 (h y (∑ p ∈ s, (c p * (u p).f y) • u p))
    --> this : 0 ≤ (W (∑ p ∈ s, (c p * S.f (u p) y) • u p)) (∑ p ∈ s, (c p * S.f (u p) y) • u p) + β y * (ip (∑ p ∈ s, (c p * S.f (u p) y) • u p)) (∑ p ∈ s, (c p * S.f (u p) y) • u p) - ((Vc y) (∑ p ∈ s, (c p * S.f (u p) y) • u p)) (∑ p ∈ s, (c p * S.f (u p) y) • u p)
    simp only [bil_sum, mul_sum, ← sum_add_distrib, ← sum_sub_distrib] at this
    --> this : 0 ≤ ∑ x ∈ s, ∑ x_1 ∈ s, (c x * S.f (u x) y * (W (u x)) (u x_1) * (c x_1 * S.f (u x_1) y) + β y * (c x * S.f (u x) y * (ip (u x)) (u x_1) * (c x_1 * S.f (u x_1) y)) - c x * S.f (u x) y * ((Vc y) (u x)) (u x_1) * (c x_1 * S.f (u x_1) y))
    refine this.trans_eq (sum_congr rfl fun p _ => sum_congr rfl fun q _ => ?_)
    --> p : ι;  x✝¹ : p ∈ s;  q : ι;  x✝ : q ∈ s
    --> ⊢ c p * S.f (u p) y * (W (u p)) (u q) * (c q * S.f (u q) y) + β y * (c p * S.f (u p) y * (ip (u p)) (u q) * (c q * S.f (u q) y)) - c p * S.f (u p) y * ((Vc y) (u p)) (u q) * (c q * S.f (u q) y) = F p q y
    simp only [F, Vc, ipw, LinearMap.compr₂_apply, mul_f]; /-> ⊢ … - c p * S.f (u p) y * (iw (fun x => 1 / ‖x - y‖) ⋯) ((mul (u p)) (u q)) * (c q * S.f (u q) y) = c p * c q * (S.f (u p) y * S.f (u q) y * (W (u p)) (u q) + β y * (S.f (u p) y * S.f (u q) y) * (ip (u p)) (u q) - S.f (u p) y * S.f (u q) y * (iw (fun x => 1 / ‖x - y‖) ⋯) ((mul (u p)) (u q))) -/ ring
  rw [integral_finsetSum _ fun p _ => integrable_finsetSum _ fun q _ => I p q] at this
  --> this : 0 ≤ ∑ i ∈ s, ∫ (a : Space), ∑ i_1 ∈ s, F i i_1 a
  refine this.trans_eq (sum_congr rfl fun p _ => ?_)
  --> p : ι;  x✝ : p ∈ s  ⊢ ∫ (a : Space), ∑ i ∈ s, F p i a = …
  rw [integral_finsetSum _ fun q _ => I p q]
  --> ⊢ ∑ i ∈ s, ∫ (a : Space), F p i a = …
  refine sum_congr rfl fun q _ => ?_
  --> q : ι;  x✝ : q ∈ s  ⊢ ∫ (a : Space), F p q a = …
  simp only [F]
  --> ⊢ ∫ (a : Space), c p * c q * (S.f (u p) a * S.f (u q) a * (W (u p)) (u q) + β a * (S.f (u p) a * S.f (u q) a) * (ip (u p)) (u q) - ((mul (u p)) (u q)).f a * (iw (fun x => 1 / ‖x - a‖) ⋯) ((mul (u p)) (u q))) = …
  rw [integral_const_mul, integral_sub (by exact (i1 p q).add (i2 p q)) (int_pot _ _), integral_add (i1 p q) (i2 p q),
    integral_mul_const, integral_mul_const, ← DC_pot, ← ip_def, ← J_def hβ]
  --> ⊢ c p * c q * ((ip (u p)) (u q) * (W (u p)) (u q) + ((J β) (u p)) (u q) * (ip (u p)) (u q) - …) = c p * c q * ((ip (u p)) (u q) * ((W + J β) (u p)) (u q) - (DC ((mul (u p)) (u q))) ((mul (u p)) (u q)))
  bsimp; /-> ⊢ … = c p * c q * ((ip (u p)) (u q) * ((W (u p)) (u q) + ((J β) (u p)) (u q)) - …) -/ ring

def Ex (n : ℕ) (φ : ℕ → F3) : Bil F3 := ∑ j ∈ range n, DC.compl₁₂ (mul (φ j)) (mul (φ j))
theorem Ex_def (n φ u v) : Ex n φ u v = ∑ j ∈ range n, DC (mul (φ j) u) (mul (φ j) v) := by simp [Ex]

theorem exchange_le (W : Bil F3) (hW : ∀ u v, W u v = W v u) {β : Space → ℝ} (hβ : Weight β)
    (h : ∀ y u, Vc y u u ≤ W u u + β y * ip u u) (n m : ℕ) (ψ φ : ℕ → F3) (o : Ortho ip (range n) ψ) :
    ∑ k ∈ range n, Ex n ψ (ψ k) (ψ k) ≤ ∑ k ∈ range n, (2 * Ex m φ (ψ k) (ψ k) + (W + J β) (ψ k) (ψ k)
      - 2 * ∑ j ∈ range m, ip (φ j) (ψ k) * (W + J β) (φ j) (ψ k)) - ∑ j ∈ range m, Ex m φ (φ j) (φ j)
      + ∑ i ∈ range m, ∑ j ∈ range m, ip (φ i) (φ j) * (W + J β) (φ i) (φ j) := by
  have := adiabatic W hβ h ((range n).disjSum (range m)) (Sum.elim (fun _ => 1) (fun _ => -1)) (Sum.elim ψ φ)
  --> this : 0 ≤ ∑ p ∈ (range n).disjSum (range m), ∑ q ∈ (range n).disjSum (range m), Sum.elim (fun x => 1) (fun x => -1) p * Sum.elim (fun x => 1) (fun x => -1) q * ((ip (Sum.elim ψ φ p)) (Sum.elim ψ φ q) * ((W + J β) (Sum.elim ψ φ p)) (Sum.elim ψ φ q) - (DC ((mul (Sum.elim ψ φ p)) (Sum.elim ψ φ q))) ((mul (Sum.elim ψ φ p)) (Sum.elim ψ φ q)))
  have sy (u v) : (W + J β) u v = (W + J β) v u := by simp [hW u, J_symm β u]
  generalize W + J β = V at *
  --> V : Bil F3
  --> this : 0 ≤ ∑ p ∈ (range n).disjSum (range m), ∑ q ∈ (range n).disjSum (range m), … * (… * (V (Sum.elim ψ φ p)) (Sum.elim ψ φ q) - …)
  --> sy : ∀ (u v : F3), (V u) v = (V v) u
  --> ⊢ … ≤ ∑ k ∈ range n, (2 * ((Ex m φ) (ψ k)) (ψ k) + (V (ψ k)) (ψ k) - 2 * ∑ j ∈ range m, (ip (φ j)) (ψ k) * (V (φ j)) (ψ k)) - … + ∑ i ∈ range m, ∑ j ∈ range m, (ip (φ i)) (φ j) * (V (φ i)) (φ j)
  simp only [sum_disjSum, Sum.elim_inl, Sum.elim_inr, sum_add_distrib, ← mul_sum, sum_sub_distrib] at this
  simp only [sum_comm (s := range m) (t := range n), ip_symm (ψ _) (φ _), sy (ψ _) (φ _), mul_symm (ψ _) (φ _)] at this
  have e (n) (u : ℕ → F3) : ∑ k ∈ range n, Ex n u (u k) (u k) = ∑ i ∈ range n, ∑ j ∈ range n, DC (mul (u i) (u j)) (mul (u i) (u j)) := by
    simp only [Ex_def]; /-> ⊢ ∑ x ∈ range n, ∑ j ∈ range n, (DC ((mul (u j)) (u x))) ((mul (u j)) (u x)) = … -/ exact sum_comm
  rw [e, e]
  --> ⊢ ∑ i ∈ range n, ∑ j ∈ range n, (DC ((mul (ψ i)) (ψ j))) ((mul (ψ i)) (ψ j)) ≤ … - ∑ i ∈ range m, ∑ j ∈ range m, (DC ((mul (φ i)) (φ j))) ((mul (φ i)) (φ j)) + …
  simp only [Ex_def, sum_add_distrib, ← mul_sum, sum_sub_distrib]
  --> ⊢ … ≤ 2 * ∑ i ∈ range n, ∑ j ∈ range m, (DC ((mul (φ j)) (ψ i))) ((mul (φ j)) (ψ i)) + ∑ x ∈ range n, (V (ψ x)) (ψ x) - 2 * ∑ i ∈ range n, ∑ j ∈ range m, (ip (φ j)) (ψ i) * (V (φ j)) (ψ i) - … + …
  simp only [mul_sub, sum_sub_distrib, one_mul, mul_one, neg_mul, mul_neg, neg_neg, sum_neg_distrib] at this
  rw [sum_congr rfl fun i hi => (sum_congr rfl fun j hj => by rw [o i hi j hj] : ∑ j ∈ range n, ip (ψ i) (ψ j) * V (ψ i) (ψ j) = ∑ j ∈ range n, (if i = j then 1 else 0) * V (ψ i) (ψ j)).trans (by rw [sum_boole_mul, if_pos hi] : _ = V (ψ i) (ψ i))] at this
  linarith

def Vn (x : Space) : ℝ := (nuclei.map fun n => n.1 / ‖x - n.2‖).sum
theorem w_Vn : Weight Vn := by
  unfold Vn; simp only [nuclei, List.map, List.sum_cons, List.sum_nil]; fun_prop
def rho (n : ℕ) (ψ : ℕ → F3) : F3 := ∑ k ∈ range n, mul (ψ k) (ψ k)
def one (n : ℕ) (ψ : ℕ → F3) : ℝ := ∑ k ∈ range n, (T (ψ k) (ψ k) - J Vn (ψ k) (ψ k) - Ex n ψ (ψ k) (ψ k) / 2)
def EN (a b : ℕ → F3) : ℝ := one 13 a + one 12 b + DC (rho 13 a + rho 12 b) (rho 13 a + rho 12 b) / 2 + nuclearRepulsion nuclei

theorem hf_eq (a b : ℕ → F3) : hartreeFock nuclei (fun i : Fin 13 => (a i).f) (fun i : Fin 12 => (b i).f) = EN a b := by
  have s (u : F3) : selfRepulsion u.f = DC u u / 2 := by rw [DC_def]; /-> ⊢ selfRepulsion (S.f u) = (∫ (x : Space) (y : Space), S.f u x * S.f u y / ‖x - y‖) / 2 -/ rfl
  have o (n) (a : ℕ → F3) : oneSpin (fun i : Fin n => (a i).f) = one n a + iw _ w_Vn (rho n a) := by
    simp only [oneSpin, one, rho, map_sum, ← sum_add_distrib, ← sum_sub_distrib, Ex_def]
    --> ⊢ ∑ x, (gradientEnergy (S.f (a ↑x)) - ∑ x_1, selfRepulsion (S.f (a ↑x) * S.f (a ↑x_1))) = ∑ x ∈ range n, ((T (a x)) (a x) - ((J Vn) (a x)) (a x) - (∑ j ∈ range n, (DC ((mul (a j)) (a x))) ((mul (a j)) (a x))) / 2 + (iw Vn w_Vn) ((mul (a x)) (a x)))
    simp only [sum_range]
    --> ⊢ … = ∑ i, ((T (a ↑i)) (a ↑i) - ((J Vn) (a ↑i)) (a ↑i) - (∑ i_1, (DC ((mul (a ↑i_1)) (a ↑i))) ((mul (a ↑i_1)) (a ↑i))) / 2 + (iw Vn w_Vn) ((mul (a ↑i)) (a ↑i)))
    refine sum_congr rfl fun i _ => ?_
    --> i : Fin n;  x✝ : i ∈ univ
    --> ⊢ gradientEnergy (S.f (a ↑i)) - ∑ x, selfRepulsion (S.f (a ↑i) * S.f (a ↑x)) = … + (iw Vn w_Vn) ((mul (a ↑i)) (a ↑i))
    have g : gradientEnergy (a i).f = T (a i) (a i) := by
      rw [T_grad, ← integral_div]; /-> ⊢ gradientEnergy (S.f (a ↑i)) = ∫ (a_1 : Space), gradSq (S.f (a ↑i)) a_1 / 2 -/ exact ic fun x => (sum_div ..).symm
    have this (j) : selfRepulsion ((a i).f * (a j).f) = DC (mul (a j) (a i)) (mul (a j) (a i)) / 2 := by
      rw [mul_symm]; /-> ⊢ selfRepulsion (S.f (a ↑i) * S.f (a j)) = (DC ((mul (a ↑i)) (a j))) ((mul (a ↑i)) (a j)) / 2 -/ exact s (mul (a i) (a j))
    simp only [g, this, ← sum_div, J_ipw w_Vn, ipw, LinearMap.compr₂_apply]; /-> ⊢ (T (a ↑i)) (a ↑i) - … = (T (a ↑i)) (a ↑i) - (iw Vn w_Vn) ((mul (a ↑i)) (a ↑i)) - (∑ i_1, (DC ((mul (a ↑i_1)) (a ↑i))) ((mul (a ↑i_1)) (a ↑i))) / 2 + (iw Vn w_Vn) ((mul (a ↑i)) (a ↑i)) -/ ring
  --> o : ∀ (n : ℕ) (a : ℕ → F3), (oneSpin fun i => S.f (a ↑i)) = one n a + (iw Vn w_Vn) (rho n a)
  have r : (fun r => (∑ i : Fin 13, (a i).f r ^ 2) + ∑ i : Fin 12, (b i).f r ^ 2) = (rho 13 a + rho 12 b).f := by
    ext x; /-> x : Space  ⊢ ∑ i, S.f (a ↑i) x ^ 2 + ∑ i, S.f (b ↑i) x ^ 2 = S.f (rho 13 a + rho 12 b) x -/ simp only [rho, S.add_f, S.sum_f, mul_f, sum_range, sq]
  have v : ∫ r, (nuclei.map fun n => n.1 / ‖r - n.2‖).sum * (rho 13 a + rho 12 b).f r = iw _ w_Vn (rho 13 a + rho 12 b) := rfl
  --> v : ∫ (r : Space), (List.map (fun n => n.1 / ‖r - n.2‖) nuclei).sum * S.f (rho 13 a + rho 12 b) r = (iw Vn w_Vn) (rho 13 a + rho 12 b)
  rw [hartreeFock, o, o, r, electrostatic, s, v, map_add (iw _ _), EN]; /-> ⊢ one 13 a + (iw Vn w_Vn) (rho 13 a) + (one 12 b + (iw Vn w_Vn) (rho 12 b)) + (nuclearRepulsion nuclei + (DC (rho 13 a + rho 12 b)) (rho 13 a + rho 12 b) / 2 - ((iw Vn w_Vn) (rho 13 a) + (iw Vn w_Vn) (rho 12 b))) = one 13 a + one 12 b + (DC (rho 13 a + rho 12 b)) (rho 13 a + rho 12 b) / 2 + nuclearRepulsion nuclei -/ ring

theorem orb_lift {n : ℕ} {α : Fin n → Space → ℝ} (h : AreOrbitals α) :
    ∃ a : ℕ → F3, (∀ k, Test (a k).f) ∧ Ortho ip (range n) a ∧ α = fun i : Fin n => (a i).f := by
  have t (i) : Test (α i) := ⟨(h.1 i).1, (h.1 i).2⟩
  refine ⟨fun k => if hk : k < n then .mk _ (.of_test (t ⟨k, hk⟩)) else 0, fun k => ?_, fun i hi j hj => ?_, by simp⟩
  --> k : ℕ  ⊢ Test (S.f ((fun k => if hk : k < n then S.mk (α ⟨k, hk⟩) ⋯ else 0) k))
  · dsimp only; split_ifs
    --> h✝ : k < n  ⊢ Test (S.mk (α ⟨k, h✝⟩) ⋯).f
    exacts [t _, Test.zero]
  --> i : ℕ;  hi : i ∈ range n;  j : ℕ;  hj : j ∈ range n
  --> ⊢ (ip ((fun k => if hk : k < n then S.mk (α ⟨k, hk⟩) ⋯ else 0) i)) ((fun k => if hk : k < n then S.mk (α ⟨k, hk⟩) ⋯ else 0) j) = if i = j then 1 else 0
  · rw [mem_range] at hi hj
    --> hi : i < n;  hj : j < n
    simp [hi, hj, ip_def, h.2]

theorem conv_seq {F : ℕ → Space → ℝ} {f : Space → ℝ} (h : Converges F f) {c : ℕ → ℝ} {c₀ : ℝ}
    (hc : Tendsto c atTop (𝓝 c₀)) : Converges (fun n x => c n * F n x) fun x => c₀ * f x := by
  obtain ⟨B, hB⟩ := hc.abs.bddAbove_range
  refine ⟨fun n => (h.measurable n).const_mul _, fun k => ?_, h.tendsto.mono fun x hx => hc.mul hx⟩
  obtain ⟨C, hC⟩ := h.decay k
  refine ⟨B * C, fun n x => ?_⟩
  rw [abs_mul, mul_left_comm]
  exact mul_le_mul (hB ⟨n, rfl⟩) (hC n x) (by positivity) ((abs_nonneg _).trans (hB ⟨n, rfl⟩))
def Cv (U : ℕ → F3) (u : F3) : Prop := Converges (fun n => (U n).f) u.f
def Ap (U : ℕ → F3) (u : F3) : Prop := Approximates (fun n => (U n).f) u.f
variable {U V : ℕ → F3} {u v : F3}
theorem Ap.smul (h : Ap U u) {c : ℕ → ℝ} {c₀ : ℝ} (hc : Tendsto c atTop (𝓝 c₀)) : Ap (fun n => c n • U n) (c₀ • u) := by
  refine ⟨fun n => (h.test n).const_mul _, S.trial _, conv_seq h.value hc, fun v => ?_⟩
  --> v : Space  ⊢ Converges (fun n => pd v (S.f ((fun n => c n • U n) n))) (pd v (S.f (c₀ • u)))
  simp only [← der_f, map_smul]
  --> ⊢ Converges (fun n => (c n • (der v) (U n)).f) (c₀ • (der v) u).f
  exact conv_seq (h.slope v) hc
theorem Ap.sum {U : ℕ → ℕ → F3} {u : ℕ → F3} (m) (h : ∀ k < m, Ap (U k) (u k)) :
    Ap (fun n => ∑ k ∈ range m, U k n) (∑ k ∈ range m, u k) := by
  induction m with
  --> h : ∀ k < 0, Ap (U k) (u k)  ⊢ Ap (fun n => ∑ k ∈ range 0, U k n) (∑ k ∈ range 0, u k)
  | zero => exact Test.zero.approximates
  --> ih : (∀ k < m, Ap (U k) (u k)) → Ap (fun n => ∑ k ∈ range m, U k n) (∑ k ∈ range m, u k)
  --> h : ∀ k < m + 1, Ap (U k) (u k)
  --> ⊢ Ap (fun n => ∑ k ∈ range (m + 1), U k n) (∑ k ∈ range (m + 1), u k)
  | succ m ih => simp only [sum_range_succ]; /-> ⊢ Ap (fun n => ∑ k ∈ range m, U k n + U m n) (∑ k ∈ range m, u k + u m) -/ exact Approximates.add (ih fun k hk => h k (by omega)) (h m (by omega))
theorem Ap.mul (h : Ap U u) (g : Ap V v) : Cv (fun n => HF.mul (U n) (V n)) (HF.mul u v) := h.value.mul g.value
theorem Ap.ip (h : Ap U u) (g : Ap V v) : Tendsto (fun n => HF.ip (U n) (V n)) atTop (𝓝 (HF.ip u v)) :=
  Converges.integral_mul (h.mul g) (Weight.const 1)
theorem Cv.DC (h : Cv U u) : Tendsto (fun n => HF.DC (U n) (U n)) atTop (𝓝 (HF.DC u u)) := by
  refine Converges.integral_mul (F := fun n (z : Space × Space) => (U n).f z.1 * (U n).f z.2)
    (f := fun z => u.f z.1 * u.f z.2) (V := fun z => 1 / ‖z.1 - z.2‖) ⟨fun n => Continuous.measurable (by fun_prop), fun k => ?_, ?_⟩ (by fun_prop)
  --> k : ℕ  ⊢ ∃ C, ∀ (n : ℕ) (x : Space × Space), (1 + ‖x‖) ^ k * |S.f (U n) x.1 * S.f (U n) x.2| ≤ C
  · obtain ⟨C, hC⟩ := h.decay k
    --> C : ℝ;  hC : ∀ (n : ℕ) (x : Space), (1 + ‖x‖) ^ k * |S.f (U n) x| ≤ C
    refine ⟨C * C, fun n z => le_trans ?_ (mul_le_mul (hC n z.1) (hC n z.2) (by positivity) (le_trans (by positivity) (hC n z.1)))⟩
    --> n : ℕ;  z : Space × Space
    --> ⊢ (1 + ‖z‖) ^ k * |S.f (U n) z.1 * S.f (U n) z.2| ≤ (1 + ‖z.1‖) ^ k * |S.f (U n) z.1| * ((1 + ‖z.2‖) ^ k * |S.f (U n) z.2|)
    rw [abs_mul, mul_mul_mul_comm, ← mul_pow]
    --> ⊢ (1 + ‖z‖) ^ k * (|S.f (U n) z.1| * |S.f (U n) z.2|) ≤ ((1 + ‖z.1‖) * (1 + ‖z.2‖)) ^ k * (|S.f (U n) z.1| * |S.f (U n) z.2|)
    gcongr
    --> ⊢ 1 + ‖z‖ ≤ (1 + ‖z.1‖) * (1 + ‖z.2‖)
    have : ‖z‖ ≤ ‖z.1‖ + ‖z.2‖ := max_le (by simp) (by simp)
    nlinarith [mul_nonneg (norm_nonneg z.1) (norm_nonneg z.2)]
  --> ⊢ ∀ᵐ (x : Space × Space), Tendsto (fun x_1 => S.f (U x_1) x.1 * S.f (U x_1) x.2) atTop (𝓝 (S.f u x.1 * S.f u x.2))
  · filter_upwards [(Measure.quasiMeasurePreserving_fst (ν := (volume : Measure Space))).ae h.tendsto,
      (Measure.quasiMeasurePreserving_snd (μ := (volume : Measure Space))).ae h.tendsto] with z a b using a.mul b

theorem ap_ortho (a : ℕ → F3) (m) (h : Ortho ip (range m) a) :
    ∃ A : ℕ → ℕ → F3, (∀ k < m, Ap (A · k) (a k)) ∧ ∀ᶠ n in atTop, Ortho ip (range m) (A n) := by
  induction m with
  --> h : Ortho ip (range 0) a
  --> ⊢ ∃ A, (∀ k < 0, Ap (fun x => A x k) (a k)) ∧ ∀ᶠ (n : ℕ) in atTop, Ortho ip (range 0) (A n)
  | zero => exact ⟨0, by simp, by simp [Ortho]⟩
  | succ m ih =>
    --> ih : Ortho ip (range m) a → ∃ A, (∀ k < m, Ap (fun x => A x k) (a k)) ∧ ∀ᶠ (n : ℕ) in atTop, Ortho ip (range m) (A n)
    --> h : Ortho ip (range (m + 1)) a
    --> ⊢ ∃ A, (∀ k < m + 1, Ap (fun x => A x k) (a k)) ∧ ∀ᶠ (n : ℕ) in atTop, Ortho ip (range (m + 1)) (A n)
    simp only [Ortho, mem_range] at h
    --> h : ∀ i < m + 1, ∀ j < m + 1, (ip (a i)) (a j) = if i = j then 1 else 0
    obtain ⟨A, hA, hO⟩ := ih fun i hi j hj => h i (by have := mem_range.1 hi; omega) j (by have := mem_range.1 hj; /-> i : ℕ;  hi : i ∈ range m;  j : ℕ;  hj : j ∈ range m;  this : j < m  ⊢ j < m + 1 -/ omega)
    --> A : ℕ → ℕ → F3;  hA : ∀ k < m, Ap (fun x => A x k) (a k)
    --> hO : ∀ᶠ (n : ℕ) in atTop, Ortho ip (range m) (A n)
    obtain ⟨F, hF⟩ := (a m).trial.exists_approximates
    --> F : ℕ → Space → ℝ;  hF : Approximates F (S.f (a m))
    let U (n) : F3 := .mk _ (.of_test (hF.test n))
    have hU : Ap U (a m) := hF
    let V (n) := U n + ∑ k ∈ range m, (-ip (A n k) (U n)) • A n k
    have hV : Ap V (a m) := by
      have : Ap V (a m + ∑ k ∈ range m, (-ip (a k) (a m)) • a k) :=
        Approximates.add hU (Ap.sum m fun k hk => (hA k hk).smul ((hA k hk).ip hU).neg)
      rwa [sum_eq_zero fun k hk => by have := mem_range.1 hk; simp [h k (by omega) m (by omega), this.ne], add_zero] at this
    have N := hV.ip hV
    --> N : Tendsto (fun n => (ip (V n)) (V n)) atTop (𝓝 ((ip (a m)) (a m)))
    rw [h m (by omega) m (by omega), if_pos rfl] at N
    --> N : Tendsto (fun n => (ip (V n)) (V n)) atTop (𝓝 1)
    have hW := hV.smul (N.sqrt.inv₀ (by simp))
    --> hW : Ap (fun n => (√((ip (V n)) (V n)))⁻¹ • V n) ((√1)⁻¹ • a m)
    refine ⟨fun n k => if k < m then A n k else (√(ip (V n) (V n)))⁻¹ • V n, fun k hk => ?_, ?_⟩
    --> k : ℕ;  hk : k < m + 1
    --> ⊢ Ap (fun x => (fun n k => if k < m then A n k else (√((ip (V n)) (V n)))⁻¹ • V n) x k) (a k)
    · rcases Nat.lt_succ_iff_lt_or_eq.1 hk with c | c
      --> c : k < m
      · simpa [c] using hA k c
      --> c : k = m
      · simpa [c] using hW
    --> ⊢ ∀ᶠ (n : ℕ) in atTop, Ortho ip (range (m + 1)) ((fun n k => if k < m then A n k else (√((ip (V n)) (V n)))⁻¹ • V n) n)
    filter_upwards [hO, N.eventually (lt_mem_nhds one_pos)] with n O p
    --> n : ℕ;  O : Ortho ip (range m) (A n);  p : 0 < (ip (V n)) (V n)
    --> ⊢ Ortho ip (range (m + 1)) fun k => if k < m then A n k else (√((ip (V n)) (V n)))⁻¹ • V n
    have Z (k) (hk : k < m) : ip (A n k) (V n) = 0 := by
      simp only [V, map_add, O.coef _ (mem_range.2 hk), add_neg_cancel]
    intro i hi j hj
    --> i : ℕ;  hi : i ∈ range (m + 1);  j : ℕ;  hj : j ∈ range (m + 1)
    --> ⊢ (ip ((fun k => …) i)) ((fun k => if k < m then A n k else (√((ip (V n)) (V n)))⁻¹ • V n) j) = if i = j then 1 else 0
    rcases Nat.lt_succ_iff_lt_or_eq.1 (mem_range.1 hi) with a | a <;>
      rcases Nat.lt_succ_iff_lt_or_eq.1 (mem_range.1 hj) with b | b
    --> ih : Ortho ip (range m) a✝ → ∃ A, (∀ k < m, Ap (fun x => A x k) (a✝ k)) ∧ …
    --> h : ∀ i < m + 1, ∀ j < m + 1, (ip (a✝ i)) (a✝ j) = if i = j then 1 else 0
    --> hA : ∀ k < m, Ap (fun x => A x k) (a✝ k);  hF : Approximates F (S.f (a✝ m));  hU : Ap U (a✝ m)
    --> hV : Ap V (a✝ m);  hW : Ap (fun n => (√((ip (V n)) (V n)))⁻¹ • V n) ((√1)⁻¹ • a✝ m);  a : i < m
    --> b : j < m
    · simpa [a, b] using O i (mem_range.2 a) j (mem_range.2 b)
    --> ih : Ortho ip (range m) a✝ → ∃ A, (∀ k < m, Ap (fun x => A x k) (a✝ k)) ∧ …
    --> h : ∀ i < m + 1, ∀ j < m + 1, (ip (a✝ i)) (a✝ j) = if i = j then 1 else 0
    --> hA : ∀ k < m, Ap (fun x => A x k) (a✝ k);  hF : Approximates F (S.f (a✝ m));  hU : Ap U (a✝ m)
    --> hV : Ap V (a✝ m);  hW : Ap (fun n => (√((ip (V n)) (V n)))⁻¹ • V n) ((√1)⁻¹ • a✝ m);  a : i < m
    --> b : j = m
    · simp [a, b, Z i a, a.ne]
    --> ih : Ortho ip (range m) a✝ → ∃ A, (∀ k < m, Ap (fun x => A x k) (a✝ k)) ∧ …
    --> h : ∀ i < m + 1, ∀ j < m + 1, (ip (a✝ i)) (a✝ j) = if i = j then 1 else 0
    --> hA : ∀ k < m, Ap (fun x => A x k) (a✝ k);  hF : Approximates F (S.f (a✝ m));  hU : Ap U (a✝ m)
    --> hV : Ap V (a✝ m);  hW : Ap (fun n => (√((ip (V n)) (V n)))⁻¹ • V n) ((√1)⁻¹ • a✝ m);  a : i = m
    --> b : j < m
    · rw [ip_symm]; /-> ⊢ (ip …) ((fun k => if k < m then A n k else (√((ip (V n)) (V n)))⁻¹ • V n) i) = if i = j then 1 else 0 -/ simp [a, b, Z j b, b.ne']
    --> ih : Ortho ip (range m) a✝ → ∃ A, (∀ k < m, Ap (fun x => A x k) (a✝ k)) ∧ …
    --> h : ∀ i < m + 1, ∀ j < m + 1, (ip (a✝ i)) (a✝ j) = if i = j then 1 else 0
    --> hA : ∀ k < m, Ap (fun x => A x k) (a✝ k);  hF : Approximates F (S.f (a✝ m));  hU : Ap U (a✝ m)
    --> hV : Ap V (a✝ m);  hW : Ap (fun n => (√((ip (V n)) (V n)))⁻¹ • V n) ((√1)⁻¹ • a✝ m);  a : i = m
    --> b : j = m
    · simp [a, b, ← mul_assoc, ← mul_inv, Real.mul_self_sqrt p.le, p.ne', -mul_inv_rev]

theorem both_bounds {lo hi : ℝ}
    (L : ∀ a b : ℕ → F3, (∀ k, Test (a k).f) → (∀ k, Test (b k).f) → Ortho ip (range 13) a → Ortho ip (range 12) b → lo ≤ EN a b)
    (a b : ℕ → F3) (ha : Ortho ip (range 13) a) (hb : Ortho ip (range 12) b) (h : EN a b < hi) : Claim lo ∧ ¬Claim hi := by
  obtain ⟨A, hA, oA⟩ := ap_ortho a _ ha
  --> A : ℕ → ℕ → F3;  hA : ∀ k < 13, Ap (fun x => A x k) (a k)
  --> oA : ∀ᶠ (n : ℕ) in atTop, Ortho ip (range 13) (A n)
  obtain ⟨B, hB, oB⟩ := ap_ortho b _ hb
  --> B : ℕ → ℕ → F3;  hB : ∀ k < 12, Ap (fun x => B x k) (b k)
  --> oB : ∀ᶠ (n : ℕ) in atTop, Ortho ip (range 12) (B n)
  have o {m} {A : ℕ → ℕ → F3} {a : ℕ → F3} (hA : ∀ k < m, Ap (A · k) (a k)) : Tendsto (fun n => one m (A n)) atTop (𝓝 (one m a)) := by
    refine tendsto_finsetSum _ fun k hk => ?_
    --> k : ℕ;  hk : k ∈ range m
    --> ⊢ Tendsto (fun n => (T (A n k)) (A n k) - ((J Vn) (A n k)) (A n k) - ((Ex m (A n)) (A n k)) (A n k) / 2) atTop (𝓝 ((T (a k)) (a k) - ((J Vn) (a k)) (a k) - ((Ex m a) (a k)) (a k) / 2))
    have K := hA k (mem_range.1 hk)
    --> K : Ap (fun x => A x k) (a k)
    simp only [T_grad, J_def w_Vn, Ex_def]
    --> ⊢ Tendsto (fun n => ((∫ (x : Space), gradSq (S.f (A n k)) x) / 2 - ∫ (x : Space), Vn x * (S.f (A n k) x * S.f (A n k) x)) - (∑ j ∈ range m, (DC ((mul (A n j)) (A n k))) ((mul (A n j)) (A n k))) / 2) atTop (𝓝 (((∫ (x : Space), gradSq (S.f (a k)) x) / 2 - ∫ (x : Space), Vn x * (S.f (a k) x * S.f (a k) x)) - (∑ j ∈ range m, (DC ((mul (a j)) (a k))) ((mul (a j)) (a k))) / 2))
    exact (((Approximates.gradSq K).integral.div_const 2).sub (Converges.integral_mul (K.mul K) w_Vn)).sub
      ((tendsto_finsetSum _ fun j hj => ((hA j (mem_range.1 hj)).mul K).DC).div_const 2)
  have r {m} {A : ℕ → ℕ → F3} {a : ℕ → F3} (hA : ∀ k < m, Ap (A · k) (a k)) : Cv (fun n => rho m (A n)) (rho m a) := by
    have e (a : ℕ → F3) : (rho m a).f = _ := funext (S.sum_f _ _)
    --> e : ∀ (a : ℕ → F3), S.f (rho m a) = fun x => ∑ i ∈ range m, ((mul (a i)) (a i)).f x
    simp only [Cv, e]
    --> ⊢ Converges (fun n x => ∑ i ∈ range m, ((mul (A n i)) (A n i)).f x) fun x => ∑ i ∈ range m, ((mul (a i)) (a i)).f x
    exact Converges.sum _ fun k hk => (hA k (mem_range.1 hk)).mul (hA k (mem_range.1 hk))
  have R : Cv (fun n => rho 13 (A n) + rho 12 (B n)) (rho 13 a + rho 12 b) := Converges.add (r hA) (r hB)
  have t : Tendsto (fun n => EN (A n) (B n)) atTop (𝓝 (EN a b)) := (((o hA).add (o hB)).add (R.DC.div_const 2)).add_const _
  obtain ⟨n, p, q, e⟩ := (oA.and (oB.and (t.eventually (gt_mem_nhds h)))).exists
  --> n : ℕ;  p : Ortho ip (range 13) (A n);  q : Ortho ip (range 12) (B n);  e : EN (A n) (B n) < hi
  have orb {m} {A : ℕ → F3} (t : ∀ k < m, Test (A k).f) (o : Ortho ip (range m) A) : AreOrbitals fun i : Fin m => (A i).f :=
    ⟨fun i => ⟨(t i i.2).1, (t i i.2).2⟩, fun i j => by simp [← ip_def, o i (by simp) j (by simp), Fin.ext_iff]⟩
  set X := {E | ∃ (α : Fin 13 → Space → ℝ) (β : Fin 12 → Space → ℝ), AreOrbitals α ∧ AreOrbitals β ∧ E = hartreeFock nuclei α β}
  have mem : EN (A n) (B n) ∈ X := ⟨_, _, orb (fun k hk => (hA k hk).test n) p, orb (fun k hk => (hB k hk).test n) q, (hf_eq _ _).symm⟩
  have low : ∀ E ∈ X, lo ≤ E := by
    rintro _ ⟨α, β, h1, h2, rfl⟩
    --> α : Fin 13 → Space → ℝ;  β : Fin 12 → Space → ℝ;  h1 : AreOrbitals α;  h2 : AreOrbitals β
    --> ⊢ lo ≤ hartreeFock nuclei α β
    obtain ⟨a, t1, o1, rfl⟩ := orb_lift h1
    --> ha : Ortho ip (range 13) a✝;  h : EN a✝ b < hi;  hA : ∀ k < 13, Ap (fun x => A x k) (a✝ k)
    --> R : Cv (fun n => rho 13 (A n) + rho 12 (B n)) (rho 13 a✝ + rho 12 b)
    --> t : Tendsto (fun n => EN (A n) (B n)) atTop (𝓝 (EN a✝ b));  t1 : ∀ (k : ℕ), Test (S.f (a k))
    --> o1 : Ortho ip (range 13) a;  h1 : AreOrbitals fun i => S.f (a ↑i)
    --> ⊢ lo ≤ hartreeFock nuclei (fun i => S.f (a ↑i)) β
    obtain ⟨b, t2, o2, rfl⟩ := orb_lift h2
    --> hb : Ortho ip (range 12) b✝;  h : EN a✝ b✝ < hi;  hB : ∀ k < 12, Ap (fun x => B x k) (b✝ k)
    --> R : Cv (fun n => rho 13 (A n) + rho 12 (B n)) (rho 13 a✝ + rho 12 b✝)
    --> t : Tendsto (fun n => EN (A n) (B n)) atTop (𝓝 (EN a✝ b✝));  t2 : ∀ (k : ℕ), Test (S.f (b k))
    --> o2 : Ortho ip (range 12) b;  h2 : AreOrbitals fun i => S.f (b ↑i)
    --> ⊢ lo ≤ hartreeFock nuclei (fun i => S.f (a ↑i)) fun i => S.f (b ↑i)
    rw [hf_eq]; /-> ⊢ lo ≤ EN a b -/ exact L a b t1 t2 o1 o2
  exact ⟨le_csInf ⟨_, mem⟩ low, not_le.2 ((csInf_le ⟨lo, low⟩ mem).trans_lt e)⟩
end HF
end
end

-- Module Gto
def Gto.Facts : Prop :=
  (((Numerics.«bro» (0 : ℕ)) = (0 : ℕ)) ∧ (((Numerics.«bro» (Numerics.«bnR»)) = (Numerics.«bnG»)) ∧ (((Numerics.«bgo» (0 : ℕ)) = (0 : ℕ)) ∧ ((Numerics.«bgo» (Numerics.«bnG»)) = (Numerics.«bnT»))))) ∧
  (∀ «r» : ℕ, «r» < (Numerics.«bnR») → (((Numerics.«bro» («r» + (1 : ℕ))) = … (the rest restates the numerics in Lean)
section
noncomputable section
namespace HF
open QM Finset Numerics Real
facts bA0 bAR bAG bAT xA0 xAR xAG xAT aS aKid aCg aPid aUL aOp aIp of Gto.Facts

def EX1 : Submodule ℝ (S ℝ) where
  carrier := {u | ∀ l : ℝ, ∃ v : S ℝ, ∀ x, v.f x = exp (l * x) * u.f x}
  add_mem' a b l := by obtain ⟨u, a⟩ := a l; obtain ⟨v, b⟩ := b l; /-> a✝ : a✝¹ ∈ {u | ∀ (l : ℝ), ∃ v, ∀ (x : ℝ), v.f x = rexp (l * x) * u.f x};  b✝ : b✝¹ ∈ {u | ∀ (l : ℝ), ∃ v, ∀ (x : ℝ), v.f x = rexp (l * x) * u.f x};  u : S ℝ;  a : ∀ (x : ℝ), u.f x = rexp (l * x) * a✝¹.f x;  v : S ℝ;  b : ∀ (x : ℝ), v.f x = rexp (l * x) * b✝¹.f x  ⊢ ∃ v, ∀ (x : ℝ), v.f x = rexp (l * x) * (a✝¹ + b✝¹).f x -/ exact ⟨u + v, fun x => by simp [a, b, mul_add]⟩
  zero_mem' _ := ⟨0, by simp⟩
  smul_mem' c _ a l := by obtain ⟨u, a⟩ := a l; /-> u : S ℝ;  a : ∀ (x : ℝ), u.f x = rexp (l * x) * x✝.f x  ⊢ ∃ v, ∀ (x : ℝ), v.f x = rexp (l * x) * (c • x✝).f x -/ exact ⟨c • u, fun x => by simp [a]; /-> x : ℝ  ⊢ c * (rexp (l * x) * x✝.f x) = rexp (l * x) * (c * x✝.f x) -/ ring⟩
theorem atm_ex (a A n) : atm a A n ∈ EX1 := by
  by_cases ha : 0 < a
  swap; /-> ha : ¬0 < a -/ simp [atm, ha]
  --> ha : 0 < a
  intro l
  --> l : ℝ  ⊢ ∃ v, ∀ (x : ℝ), v.f x = rexp (l * x) * (atm a A n).f x
  refine ⟨exp (l * A + l ^ 2 / (4 * a)) • .mk _ (Tm.sw (f := fun x => (x - A) ^ n) (by fun_prop) (atm a (A + l / (2 * a)) 0).sw), fun x => ?_⟩
  --> x : ℝ
  --> ⊢ (rexp (l * A + l ^ 2 / (4 * a)) • S.mk (fun x => (x - A) ^ n * (atm a (A + l / (2 * a)) 0).f x) ⋯).f x = rexp (l * x) * (atm a A n).f x
  simp only [S.smul_f, S.mk_f, atm_f ha, pow_zero, one_mul, mul_left_comm (exp _), ← exp_add]; congr 2; field_simp; /-> ⊢ l * (A * 4 * a + l) * 2 ^ 2 + -(4 * (a * x * 2 - (A * a * 2 + l)) ^ 2) = 4 * a * 2 ^ 2 * (l * x + -(a * (x - A) ^ 2)) -/ ring
theorem katm_ex (a A n) : katm 0 0 a A n ∈ EX1 := sum_mem fun _ _ => EX1.smul_mem _ (atm_ex _ _ _)
def E1 (c C l : ℝ) (u v : S ℝ) : ℝ := ∫ x, gs c C x * exp (2 * l * (x - C)) * (u.f x * v.f x)
theorem E1_symm (c C l u v) : E1 c C l u v = E1 c C l v u := ic fun _ => by ring
theorem E1_k {c : ℝ} (hc : 0 ≤ c) (C l u a A n) : E1 c C l u (katm 0 0 a A n) = ∑ w ∈ range 3, kc 0 0 a n w * E1 c C l u (atm a A (kn n w)) := by
  refine ((HI.sum (range 3) fun w _ => HI.mul ⟨?_, rfl⟩ _).cg (fun x => ?_) rfl).e
  --> w : ℕ;  x✝ : w ∈ range 3
  --> ⊢ Integrable (fun x => gs c C x * rexp (2 * l * (x - C)) * (u.f x * (atm a A (kn n w)).f x)) volume
  · obtain ⟨v, h⟩ := atm_ex a A (kn n w) (2 * l)
    --> v : S ℝ;  h : ∀ (x : ℝ), v.f x = rexp (2 * l * x) * (atm a A (kn n w)).f x
    refine ((S.intw (gs_slow hc C).weight u v).const_mul (exp (2 * l * C))⁻¹).congr (.of_forall fun x => ?_)
    --> x : ℝ  ⊢ (fun x => (rexp (2 * l * C))⁻¹ * (gs c C x * (u.f x * v.f x))) x = … x
    simp only [h, mul_sub, exp_sub]; /-> ⊢ (rexp (2 * l * C))⁻¹ * (gs c C x * (u.f x * (rexp (2 * l * x) * (atm a A (kn n w)).f x))) = gs c C x * (rexp (2 * l * x) / rexp (2 * l * C)) * (u.f x * (atm a A (kn n w)).f x) -/ ring
  --> x : ℝ
  --> ⊢ gs c C x * rexp (2 * l * (x - C)) * (u.f x * (katm 0 0 a A n).f x) = ∑ i ∈ range 3, kc 0 0 a n i * (gs c C x * rexp (2 * l * (x - C)) * (u.f x * (atm a A (kn n i)).f x))
  · simp only [katm, S.sum_f, S.smul_f, mul_sum]; /-> ⊢ ∑ i ∈ range 3, gs c C x * rexp (2 * l * (x - C)) * (u.f x * (kc 0 0 a n i * (atm a A (kn n i)).f x)) = … -/ exact sc fun _ _ => by ring
theorem lin_eq {a b c : ℝ} (ha : 0 < a) (hb : 0 < b) (hc : 0 ≤ c) (A B C l i j) :
    lin 0 a A i b B j c C l = E1 c C l (atm a A i) (atm b B j) ∧ lin 1 a A i b B j c C l = E1 c C l (atm a A i) (katm 0 0 b B j) ∧
    lin 2 a A i b B j c C l = E1 c C l (katm 0 0 a A i) (katm 0 0 b B j) := by
  have z (i j) : E1 c C l (atm a A i) (atm b B j) = tri a A i b B j c C 0 l := by rw [← tri_eq ha hb hc]; /-> ⊢ E1 c C l (atm a A i) (atm b B j) = ∫ (x : ℝ), (x - C) ^ 0 * gs c C x * rexp (2 * l * (x - C)) * ((atm a A i).f x * (atm b B j).f x) -/ exact ic fun _ => by ring
  refine ⟨by rw [z]; rfl, ?_, ?_⟩
  --> ⊢ lin 1 a A i b B j c C l = E1 c C l (atm a A i) (katm 0 0 b B j)
  · simp only [E1_k hc, z, lin, li, one_ne_zero, if_false, if_true, mul_sum, tri]
    --> ⊢ (∑ i_1 ∈ range 3, trik a A b B c C l * if i_1 = 0 ∧ j < 2 then 0 else kc 0 0 b j i_1 * mtwo i (kn j i_1) 0 (C - A) (C - B) (triw a A b B c C l) (1 / (2 * (a + b + c)))) = ∑ x ∈ range 3, kc 0 0 b j x * (trik a A b B c C l * mtwo i (kn j x) 0 (C - A) (C - B) (triw a A b B c C l) (1 / (2 * (a + b + c))))
    refine sc fun v _ => ?_
    --> v : ℕ;  x✝ : v < 3
    --> ⊢ (trik a A b B c C l * if v = 0 ∧ j < 2 then 0 else kc 0 0 b j v * mtwo i (kn j v) 0 (C - A) (C - B) (triw a A b B c C l) (1 / (2 * (a + b + c)))) = kc 0 0 b j v * (trik a A b B c C l * mtwo i (kn j v) 0 (C - A) (C - B) (triw a A b B c C l) (1 / (2 * (a + b + c))))
    split_ifs with h
    --> h : v = 0 ∧ j < 2  ⊢ trik a A b B c C l * 0 = …
    · obtain ⟨rfl, h⟩ := h; /-> h : j < 2;  x✝ : 0 < 3  ⊢ trik a A b B c C l * 0 = kc 0 0 b j 0 * (trik a A b B c C l * mtwo i (kn j 0) 0 (C - A) (C - B) (triw a A b B c C l) (1 / (2 * (a + b + c)))) -/ interval_cases j <;> simp [kc]
    --> h : ¬(v = 0 ∧ j < 2)  ⊢ trik a A b B c C l * (kc 0 0 b j v * …) = …
    · ring
  --> ⊢ lin 2 a A i b B j c C l = E1 c C l (katm 0 0 a A i) (katm 0 0 b B j)
  · rw [E1_symm, E1_k hc]; simp only [E1_symm _ _ _ (katm ..), E1_k hc, z, lin, li, tri]
    rw [if_neg (by omega), if_neg (by omega)]; simp only [mul_sum]; /-> ⊢ ∑ x ∈ range 3, ∑ i_1 ∈ range 3, trik a A b B c C l * (kc 0 0 a i x * (kc 0 0 b j i_1 * mtwo (kn i x) (kn j i_1) 0 (C - A) (C - B) (triw a A b B c C l) (1 / (2 * (a + b + c))))) = ∑ x ∈ range 3, ∑ i_1 ∈ range 3, kc 0 0 a i x * (kc 0 0 b j i_1 * (trik a A b B c C l * mtwo (kn i x) (kn j i_1) 0 (C - A) (C - B) (triw a A b B c C l) (1 / (2 * (a + b + c))))) -/ exact sc fun _ _ => sc fun _ _ => by ring
theorem E1_ip (C u v) : E1 0 C 0 u v = ip u v := by simp [E1, gs, ip_def]

def Par (p : ℕ) : Submodule ℝ F3 where
  carrier := {u | ∀ x : Space, u.f !₂[-x 0, x 1, x 2] = (-1) ^ p * u.f x ∧ u.f !₂[x 0, -x 1, x 2] = (-1) ^ (p / 2) * u.f x}
  add_mem' a b x := by simp [a x, b x, mul_add]
  zero_mem' _ := by simp
  smul_mem' c _ a x := by simp only [S.smul_f, a x]; /-> ⊢ c * ((-1) ^ p * S.f x✝ x) = (-1) ^ p * (c * S.f x✝ x) ∧ c * ((-1) ^ (p / 2) * S.f x✝ x) = (-1) ^ (p / 2) * (c * S.f x✝ x) -/ constructor <;> ring
theorem sgn_eq {a b : ℕ} (h : a % 2 = b % 2) : (-1 : ℝ) ^ a = (-1) ^ b := by rw [neg_one_pow_eq_pow_mod_two, h, ← neg_one_pow_eq_pow_mod_two]
theorem par_mul {p q u v} (a : u ∈ Par p) (b : v ∈ Par q) : mul u v ∈ Par (xo p q) := fun x => by
  --> ⊢ ((mul u) v).f !₂[-x.ofLp 0, x.ofLp 1, x.ofLp 2] = (-1) ^ xo p q * ((mul u) v).f x ∧ ((mul u) v).f !₂[x.ofLp 0, -x.ofLp 1, x.ofLp 2] = (-1) ^ (xo p q / 2) * ((mul u) v).f x
  rw [sgn_eq (a := xo p q) (b := p + q) (by unfold xo; omega), sgn_eq (a := xo p q / 2) (b := p / 2 + q / 2) (by unfold xo; /-> ⊢ ((p + q) % 2 + 2 * ((p / 2 + q / 2) % 2)) / 2 % 2 = (p / 2 + q / 2) % 2 -/ omega)]
  --> ⊢ … = (-1) ^ (p + q) * ((mul u) v).f x ∧ … = (-1) ^ (p / 2 + q / 2) * ((mul u) v).f x
  simp only [mul_f, a x, b x]; /-> ⊢ (-1) ^ p * S.f u x * ((-1) ^ q * S.f v x) = (-1) ^ (p + q) * (S.f u x * S.f v x) ∧ (-1) ^ (p / 2) * S.f u x * ((-1) ^ (q / 2) * S.f v x) = (-1) ^ (p / 2 + q / 2) * (S.f u x * S.f v x) -/ constructor <;> ring
theorem par_cg {p q u} (a : u ∈ Par q) (h : xo p q = 0) : u ∈ Par p := fun x => by
  --> ⊢ S.f u !₂[-x.ofLp 0, x.ofLp 1, x.ofLp 2] = (-1) ^ p * S.f u x ∧ S.f u !₂[x.ofLp 0, -x.ofLp 1, x.ofLp 2] = (-1) ^ (p / 2) * S.f u x
  unfold xo at h; rw [sgn_eq (a := p) (b := q) (by omega), sgn_eq (a := p / 2) (b := q / 2) (by omega)]; /-> h : (p + q) % 2 + 2 * ((p / 2 + q / 2) % 2) = 0  ⊢ … = (-1) ^ q * S.f u x ∧ … = (-1) ^ (q / 2) * S.f u x -/ exact a x
theorem par_zero {p q u v} (a : u ∈ Par p) (b : v ∈ Par q) (h : xo p q ≠ 0) : ip u v = 0 ∧ DC u v = 0 := by
  obtain ⟨c, i, j, hc, o, A⟩ : ∃ (c : ℝ) (i j : ℕ), c ^ 2 = 1 ∧ (i + j) % 2 = 1 % 2 ∧ ∀ x : Space, u.f !₂[c * x 0, -(c * x 1), x 2] = (-1) ^ i * u.f x ∧ v.f !₂[c * x 0, -(c * x 1), x 2] = (-1) ^ j * v.f x := by
    by_cases k : (p + q) % 2 = 1
    --> k : (p + q) % 2 = 1
    · exact ⟨-1, p, q, by simp, k, fun x => by simp [a x, b x]⟩
    --> k : ¬(p + q) % 2 = 1
    · exact ⟨1, p / 2, q / 2, by simp, by unfold xo at h; omega, fun x => by simp [a x, b x]⟩
  have s := sgn_eq o
  --> s : (-1) ^ (i + j) = (-1) ^ 1
  let M : Space →ₗ[ℝ] Space := ⟨⟨fun x => !₂[c * x 0, -(c * x 1), x 2], fun x y => by ext i; fin_cases i <;> simp <;> ring⟩, fun x y => by ext i; /-> o : (i✝ + j) % 2 = 1 % 2;  A : ∀ (x : Space), … = (-1) ^ i✝ * S.f u x ∧ …;  s : (-1) ^ (i✝ + j) = (-1) ^ 1;  x : ℝ;  y : Space;  i : Fin 3  ⊢ ({ toFun := fun x => !₂[c * x.ofLp 0, -(c * x.ofLp 1), x.ofLp 2], map_add' := ⋯ }.toFun (x • y)).ofLp i = ((RingHom.id ℝ) x • { toFun := fun x => !₂[c * x.ofLp 0, -(c * x.ofLp 1), x.ofLp 2], map_add' := ⋯ }.toFun y).ofLp i -/ fin_cases i <;> simp <;> ring⟩
  let L : Space ≃ₗᵢ[ℝ] Space := ⟨LinearEquiv.ofInvolutive M fun x => by ext i; fin_cases i <;> simp [M, ← mul_assoc, ← sq, hc], fun x => by
    --> x : Space  ⊢ ‖(LinearEquiv.ofInvolutive M ⋯) x‖ = ‖x‖
    show ‖M x‖ = _
    --> ⊢ ‖M x‖ = ‖x‖
    simp [EuclideanSpace.norm_eq, M, Fin.sum_univ_three, mul_pow, hc]⟩
  have A' (x) : u.f (L x) = _ ∧ v.f (L x) = _ := A x
  --> A' : ∀ (x : Space), S.f u (L x) = (-1) ^ i * S.f u x ∧ S.f v (L x) = (-1) ^ j * S.f v x
  have e1 : ip u v = -ip u v := by
    rw [ip_def, ← integral_neg, ← integral_comp L]; /-> ⊢ ∫ (x : Space), S.f u (L x) * S.f v (L x) = ∫ (a : Space), -(S.f u a * S.f v a) -/ exact ic fun x => by simp only [A']; /-> x : Space  ⊢ (-1) ^ i * S.f u x * ((-1) ^ j * S.f v x) = -(S.f u x * S.f v x) -/ linear_combination u.f x * v.f x * s
  have e2 : DC u v = -DC u v := by
    rw [DC_def, ← integral_neg, ← integral_comp L]; refine ic fun x => ?_
    --> x : Space
    --> ⊢ ∫ (y : Space), S.f u (L x) * S.f v y / ‖L x - y‖ = -∫ (y : Space), S.f u x * S.f v y / ‖x - y‖
    rw [← integral_neg, ← integral_comp L]; /-> ⊢ ∫ (x_1 : Space), S.f u (L x) * S.f v (L x_1) / ‖L x - L x_1‖ = ∫ (a : Space), -(S.f u x * S.f v a / ‖x - a‖) -/ exact ic fun y => by simp only [A', ← map_sub, L.norm_map]; /-> y : Space  ⊢ (-1) ^ i * S.f u x * ((-1) ^ j * S.f v y) / ‖x - y‖ = -(S.f u x * S.f v y / ‖x - y‖) -/ linear_combination u.f x * v.f y / ‖x - y‖ * s
  constructor <;> linarith
theorem par_lc {p n c} {u : ℕ → F3} {q : ℕ → ℕ} (a : ∀ t < n, u t ∈ Par (q t)) (h : ∀ t < n, xo p (q t) = 0 ∨ c t = 0) : lc n c u ∈ Par p :=
  sum_mem fun t ht => by
    --> ⊢ c t • u t ∈ Par p
    rw [mem_range] at ht
    --> ht : t < n
    rcases h t ht with h | h
    --> h : xo p (q t) = 0
    · exact Submodule.smul_mem _ _ (par_cg (a t ht) h)
    --> h : c t = 0
    · simp [h]
def bf (t : ℕ) : F3 := sep (atm (bA t) 0 (bpx t)) (atm (bA t) 0 (bpy t)) (atm (bB t) (bC t) (bpz t))
theorem bf_par (F : Gto.Facts) {t} (ht : t < bnT) : bf t ∈ Par (bpar t) := fun x => by
  --> ⊢ S.f (bf t) !₂[-x.ofLp 0, x.ofLp 1, x.ofLp 2] = (-1) ^ bpar t * S.f (bf t) x ∧ S.f (bf t) !₂[x.ofLp 0, -x.ofLp 1, x.ofLp 2] = (-1) ^ (bpar t / 2) * S.f (bf t) x
  rw [sgn_eq (a := bpar t) (b := bpx t) (by unfold bpar; omega), sgn_eq (a := bpar t / 2) (b := bpy t) (by unfold bpar; /-> ⊢ (bpx t % 2 + 2 * (bpy t % 2)) / 2 % 2 = bpy t % 2 -/ omega)]
  --> ⊢ … = (-1) ^ bpx t * S.f (bf t) x ∧ … = (-1) ^ bpy t * S.f (bf t) x
  simp only [bf, sep_f, atm_f (bAT F t ht).1, sub_zero]
  constructor <;> simp <;> rw [neg_pow] <;> ring
def xf (t : ℕ) : F3 := sep (atm (xA t) 0 (xpx t)) (atm (xA t) 0 (xpy t)) (atm (xB t) (xC t) (xpz t))
theorem xf_par (F : Gto.Facts) {t} (ht : t < xnT) : xf t ∈ Par (xpar t) := fun x => by
  --> ⊢ S.f (xf t) !₂[-x.ofLp 0, x.ofLp 1, x.ofLp 2] = (-1) ^ xpar t * S.f (xf t) x ∧ S.f (xf t) !₂[x.ofLp 0, -x.ofLp 1, x.ofLp 2] = (-1) ^ (xpar t / 2) * S.f (xf t) x
  rw [sgn_eq (a := xpar t) (b := xpx t) (by unfold xpar; omega), sgn_eq (a := xpar t / 2) (b := xpy t) (by unfold xpar; /-> ⊢ (xpx t % 2 + 2 * (xpy t % 2)) / 2 % 2 = xpy t % 2 -/ omega)]
  --> ⊢ … = (-1) ^ xpx t * S.f (xf t) x ∧ … = (-1) ^ xpy t * S.f (xf t) x
  simp only [xf, sep_f, atm_f (xAT F t ht).1, sub_zero]
  constructor <;> simp <;> rw [neg_pow] <;> ring
def Bop : F3 →ₗ[ℝ] F3 := wa • Kin + wB • .id
def chi (m e u : ℕ) : F3 := lc (m + 1) (hco m e) fun q => bf (bgo (cg m u) + q)
def Fn (m e k : ℕ) : F3 := lc (cn m) (cL m k) fun u => Bop (chi m e u)
def orb (s j : ℕ) : F3 := lc nS (oc s j) bf
def ph (i : ℕ) : F3 := lc nS (phi i) bf
theorem dens_eq (B : Bil F3) (s) {M : ℕ → ℕ → ℝ} (h : ∀ a < nS, ∀ b < nS, M a b = dens s a b * B (bf a) (bf b)) :
    ∑ a ∈ range nS, ∑ b ∈ range nS, M a b = ∑ j ∈ range (nO s), B (orb s j) (orb s j) := by
  simp only [orb, lc, bil_sum]; rw [sum_comm (s := range (nO s))]; refine sc fun a ha => ?_
  --> a : ℕ;  ha : a < nS
  --> ⊢ ∑ b ∈ range nS, M a b = ∑ x ∈ range (nO s), ∑ j ∈ range nS, oc s x a * (B (bf a)) (bf j) * oc s x j
  rw [sum_comm]; refine sc fun b hb => ?_
  --> b : ℕ;  hb : b < nS  ⊢ M a b = ∑ x ∈ range (nO s), oc s x a * (B (bf a)) (bf b) * oc s x b
  rw [h a ha b hb, Numerics.dens, sum_mul]; /-> ⊢ ∑ i ∈ range (nO s), oc s i a * oc s i b * (B (bf a)) (bf b) = … -/ exact sc fun _ _ => by ring
theorem dens_DC (u v : F3) (s) {M : ℕ → ℕ → ℝ} (h : ∀ a < nS, ∀ b < nS, M a b = dens s a b * DC (mul (bf a) u) (mul (bf b) v)) :
    ∑ a ∈ range nS, ∑ b ∈ range nS, M a b = ∑ j ∈ range (nO s), DC (mul (orb s j) u) (mul (orb s j) v) := by
  have e (D : Bil F3) (m : F3 →ₗ[ℝ] F3 →ₗ[ℝ] F3) : ∃ B : Bil F3, ∀ x y, D (m x u) (m y v) = B x y := ⟨D.compl₁₂ (m.flip u) (m.flip v), fun _ _ => rfl⟩
  obtain ⟨B, e⟩ := e DC mul
  --> B : Bil F3;  e : ∀ (x y : F3), (DC ((mul x) u)) ((mul y) v) = (B x) y
  simp only [e] at h ⊢; /-> h : ∀ a < nS, ∀ b < nS, M a b = Numerics.dens s a b * (B (bf a)) (bf b)  ⊢ ∑ a ∈ range nS, ∑ b ∈ range nS, M a b = ∑ x ∈ range (nO s), (B (orb s x)) (orb s x) -/ exact dens_eq B s h
theorem coef_zero : ∀ t n, t ≠ 2 * n → qm_gauss_coefficient t n 0 = 0 := by
  intro t; induction t using Nat.strong_induction_on with | _ t ih =>
  intro n h; rw [qm_gauss_coefficient]; split_ifs
  · rfl
  · omega
  · by_cases k : t = 1
    · simp [k]
    · simp [ih (t - 2) (by omega) (n - 1) (by omega)]
theorem coef_sum (t) (f : ℕ → ℝ) : ∑ i ∈ range (t + 1), qm_gauss_coefficient t i 0 * f i = qm_gauss_coefficient t (t / 2) 0 * f (t / 2) :=
  sum_eq_single_of_mem _ (mem_range.2 (by omega)) fun i _ h => by rw [coef_zero t i (by omega), zero_mul]
theorem Vn_eq (x : Space) : Vn x = ∑ c ∈ range 4, nucq c * (1 / ‖x - pt 0 (nucz c)‖) := by
  simp [Vn, nuclei, sum_range_succ, nucq, nucz, pt]; /-> ⊢ 9 / ‖x - !₂[0, 0, -4.49]‖ + (‖x - !₂[0, 0, -2.31]‖⁻¹ + (3 / ‖x - !₂[0, 0, 7.03]‖ + 12 / ‖x - !₂[0, 0, 1.802]‖)) = 9 * ‖x - !₂[0, 0, -4.49]‖⁻¹ + ‖x - !₂[0, 0, -2.31]‖⁻¹ + 3 * ‖x - !₂[0, 0, 7.03]‖⁻¹ + 12 * ‖x - !₂[0, 0, 1.802]‖⁻¹ -/ ring
theorem enuc_eq : nuclearRepulsion nuclei = enuc := by
  have (a b : ℝ) : ‖(!₂[0, 0, a] : Space) - !₂[0, 0, b]‖ = |a - b| := by simp [EuclideanSpace.norm_eq, Fin.sum_univ_three, sqrt_sq_eq_abs]
  simp only [nuclearRepulsion, nuclei, List.map, List.sum_cons, List.sum_nil, this, enuc]; norm_num
theorem bil3 (A B C : Bil F3) (c : ℝ) (u v) : (A - B - c • C) u v = A u v - B u v - c * C u v := rfl
theorem DC_mul (a b c d : F3) : DC (mul a b) (mul c d) = ∫ x, ∫ y, a.f x * b.f x * (c.f y * d.f y) / ‖x - y‖ := DC_def _ _
theorem leaf_eq (v : ℕ) (Z : ℝ) (f : ℕ → ℝ) (n : ℕ) : (if v = 0 then f n else if v = 1 then Z * f (n + 1) else ∑ k ∈ range (v + 1), qm_gauss_coefficient v k Z * f (n + k)) =
    ∑ k ∈ range (v + 1), qm_gauss_coefficient v k Z * f (n + k) := by
  have h0 : qm_gauss_coefficient 0 0 Z = 1 := by rw [qm_gauss_coefficient, if_neg (by omega), if_pos rfl]
  have h1 : qm_gauss_coefficient 1 0 Z = 0 := by rw [qm_gauss_coefficient, if_pos (by omega)]
  have h2 (t) (h : t = 1) : qm_gauss_coefficient t t Z = Z := by
    rw [qm_gauss_coefficient, if_neg (by omega), if_neg (by omega), show t - 1 = 0 by omega, h0, Nat.cast_zero, zero_mul, add_zero, mul_one]
  split_ifs with a b
  --> a : v = 0  ⊢ f n = ∑ k ∈ range (v + 1), qm_gauss_coefficient v k Z * f (n + k)
  · rw [show v + 1 = 1 by omega, sum_range_one, a, h0, one_mul, add_zero]
  --> a : ¬v = 0;  b : v = 1  ⊢ Z * f (n + 1) = ∑ k ∈ range (v + 1), qm_gauss_coefficient v k Z * f (n + k)
  · rw [sum_range_succ, h2 v b, b, sum_range_one, h1, zero_mul, zero_add]
  --> a : ¬v = 0;  b : ¬v = 1
  --> ⊢ ∑ k ∈ range (v + 1), qm_gauss_coefficient v k Z * f (n + k) = ∑ k ∈ range (v + 1), qm_gauss_coefficient v k Z * f (n + k)
  · rfl
theorem xo_a : ∀ a < 4, ∀ b < 4, ∀ c < 4, ∀ d < 4, xo a b = 0 ∧ ¬c = d → xo (xo c a) (xo d b) ≠ 0 ∧ xo (xo a b) (xo c d) ≠ 0 := by
  intro a ha b hb; /-> a : ℕ;  ha : a < 4;  b : ℕ;  hb : b < 4 -/ interval_cases a <;> interval_cases b <;> unfold xo <;> decide
theorem xo_m (a b) : xo a b = xo (a % 4) b := by unfold xo; /-> ⊢ (a + b) % 2 + 2 * ((a / 2 + b / 2) % 2) = (a % 4 + b) % 2 + 2 * ((a % 4 / 2 + b / 2) % 2) -/ congr 1 <;> omega
theorem xo_b (o) : ∀ a < 4, ∀ b < 4, xo (xo o a) (xo o b) = xo a b := by
  simp only [xo_m o]; have := Nat.mod_lt o four_pos; generalize o % 4 = k at *; /-> k : ℕ;  this : k < 4  ⊢ ∀ a < 4, ∀ b < 4, xo (xo k a) (xo k b) = xo a b -/ interval_cases k <;> unfold xo <;> decide
theorem xo_c : ∀ a < 4, ∀ b < 4, xo (xo a b) 0 = xo a b := by unfold xo; /-> ⊢ ∀ a < 4, ∀ b < 4, ((a + b) % 2 + 2 * ((a / 2 + b / 2) % 2) + 0) % 2 + 2 * ((((a + b) % 2 + 2 * ((a / 2 + b / 2) % 2)) / 2 + 0 / 2) % 2) = (a + b) % 2 + 2 * ((a / 2 + b / 2) % 2) -/ decide
theorem xo_d (o) : xo 0 (xo o o) = 0 := by rw [show xo o o = 0 by unfold xo; omega]; /-> ⊢ xo 0 0 = 0 -/ rfl
theorem sep_cg {a b c a' b' c' : ℝ} {i j k i' j' k' : ℕ} (h1 : a = a') (h2 : b = b') (h3 : c = c') (h4 : i = i') (h5 : j = j') (h6 : k = k') :
    sep (atm a 0 i) (atm a 0 j) (atm b c k) = sep (atm a' 0 i') (atm a' 0 j') (atm b' c' k') := by subst_vars; /-> ⊢ ((sep (atm a' 0 i')) (atm a' 0 j')) (atm b' c' k') = ((sep (atm a' 0 i')) (atm a' 0 j')) (atm b' c' k') -/ rfl
theorem Kin_aux (a b c : ℝ) (i j l : ℕ) : ∑ k ∈ range 3, ∑ w ∈ range 3, (if k = 0 then kc 0 0 a i w else if k = 1 then kc 0 0 a j w else kc 0 0 b l w) •
    sep (atm a 0 (if k = 0 then kn i w else i)) (atm a 0 (if k = 1 then kn j w else j)) (atm b c (if k = 2 then kn l w else l)) = Kin (sep (atm a 0 i) (atm a 0 j) (atm b c l)) := by
  have g (P : S ℝ →ₗ[ℝ] S ℝ →ₗ[ℝ] S ℝ →ₗ[ℝ] F3) (A B : ℕ → S ℝ) (x y z : ℕ → ℝ) : ∑ k ∈ range 3, ∑ w ∈ range 3, (if k = 0 then x w else if k = 1 then y w else z w) •
      P (A (if k = 0 then kn i w else i)) (A (if k = 1 then kn j w else j)) (B (if k = 2 then kn l w else l)) =
      P (∑ w ∈ range 3, x w • A (kn i w)) (A j) (B l) + P (A i) (∑ w ∈ range 3, y w • A (kn j w)) (B l) + P (A i) (A j) (∑ w ∈ range 3, z w • B (kn l w)) := by
    rw [sum_range_succ, sum_range_succ, sum_range_one]; simp
  exact (g sep (atm a 0) (atm b c) _ _ _).trans (Kin_atm a a b 0 0 c i j l).symm

variable (F : Gto.Facts)
include F
theorem nS_lt {t} (h : t < nS) : t < bnT := by have := aS F; /-> this : nS ≤ n1 ∧ n1 ≤ bnT ∧ ∀ t < nS, bB t = bA t -/ omega
theorem bS_eq {t u} (ht : t < bnT) (hu : u < bnT) : bS t u = ip (bf t) (bf u) := by
  obtain ⟨a, b⟩ := bAT F t ht; obtain ⟨c, d⟩ := bAT F u hu
  --> a : 0 < bA t;  b : 0 < bB t;  c : 0 < bA u;  d : 0 < bB u
  simp only [bS, bX, bY, bZ, lin_eq a c le_rfl, lin_eq b d le_rfl, E1_ip, bf, ip_sep]
theorem xT_eq {t u} (ht : t < xnT) (hu : u < xnT) : xT t u = T (xf t) (xf u) := by
  obtain ⟨a, b⟩ := xAT F t ht; obtain ⟨c, d⟩ := xAT F u hu
  --> a : 0 < xA t;  b : 0 < xB t;  c : 0 < xA u;  d : 0 < xB u
  rw [T_pos.symm, T_kin, ip_symm]
  --> ⊢ xT t u = (ip (xf t)) (Kin (xf u))
  simp only [xT, xX, xY, xZ, lin_eq a c le_rfl, lin_eq b d le_rfl, E1_ip, xf, Kin_atm, map_add, ip_sep]
theorem KM_eq {t} (ht : t < n1) : lc bnT (KM t) bf = Kin (bf t) := by
  have K := aKid F t ht
  --> K : ∀ k < 3, ∀ w < 3, kid t k w < bnT ∧ bA (kid t k w) = bA t ∧ bgf (btg (kid t k w)) = bgf (btg t) ∧ (bpx (kid t k w) = if k = 0 then kn (bpx t) w else bpx t) ∧ (bpy (kid t k w) = if k = 1 then kn (bpy t) w else bpy t) ∧ bpz (kid t k w) = if k = 2 then kn (bpz t) w else bpz t
  have e (k) (hk : k < 3) (w) (hw : w < 3) : bf (kid t k w) = sep (atm (bA t) 0 (if k = 0 then kn (bpx t) w else bpx t)) (atm (bA t) 0 (if k = 1 then kn (bpy t) w else bpy t)) (atm (bB t) (bC t) (if k = 2 then kn (bpz t) w else bpz t)) := by
    obtain ⟨-, a, b, c, d, e⟩ := K k hk w hw
    --> a : bA (kid t k w) = bA t;  b : bgf (btg (kid t k w)) = bgf (btg t)
    --> c : bpx (kid t k w) = if k = 0 then kn (bpx t) w else bpx t
    --> d : bpy (kid t k w) = if k = 1 then kn (bpy t) w else bpy t
    --> e : bpz (kid t k w) = if k = 2 then kn (bpz t) w else bpz t
    exact sep_cg a (congrArg bfa b) (congrArg (fun f => cen (bfc f)) b) c d e
  unfold KM
  --> ⊢ lc bnT (fun u => ∑ k ∈ range 3, ∑ w ∈ range 3, if kid t k w = u then if k = 0 then kc 0 0 (bA t) (bpx t) w else if k = 1 then kc 0 0 (bA t) (bpy t) w else kc 0 0 (bB t) (bpz t) w else 0) bf = Kin (bf t)
  rw [lc_sum]
  --> ⊢ ∑ i ∈ range 3, lc bnT (fun u => ∑ w ∈ range 3, if kid t i w = u then if i = 0 then kc 0 0 (bA t) (bpx t) w else if i = 1 then kc 0 0 (bA t) (bpy t) w else kc 0 0 (bB t) (bpz t) w else 0) bf = Kin (bf t)
  refine (sc fun k hk => (lc_sum ..).trans (sc fun w hw => (lc_one (K k hk w hw).1 _ _).trans (congrArg _ (e k hk w hw)))).trans (Kin_aux ..)
theorem Fc_eq {m} (hm : m < 4) (e k) : lc bnT (Fc m e k) bf = Fn m e k := by
  unfold Fc; rw [← lc_lc]; refine lc_cg (fun _ _ => rfl) fun u hu => ?_
  --> u : ℕ;  hu : u < cn m
  --> ⊢ lc bnT (fun t => ∑ q ∈ range (m + 1), hco m e q * (wa * KM (bgo (cg m u) + q) t + if bgo (cg m u) + q = t then wB else 0)) bf = Bop (chi m e u)
  rw [← lc_lc, chi, lc_map]; refine lc_cg (fun _ _ => rfl) fun q hq => ?_
  --> q : ℕ;  hq : q < m + 1
  --> ⊢ lc bnT (fun t => wa * KM (bgo (cg m u) + q) t + …) bf = Bop (bf (bgo (cg m u) + q))
  have := aCg F m hm u hu; have := aS F
  --> this✝ : cg m u < bnG ∧ brd (bgr (cg m u)) = m ∧ bgo (cg m u) + m < n1
  --> this : nS ≤ n1 ∧ n1 ≤ bnT ∧ ∀ t < nS, bB t = bA t
  rw [lc_add, lc_mul, KM_eq F (by omega), lc_one (by omega)]; /-> ⊢ wa • Kin (bf (bgo (cg m u) + q)) + wB • bf (bgo (cg m u) + q) = Bop (bf (bgo (cg m u) + q)) -/ rfl
theorem FS_eq {m} (hm : m < 4) (e k) {u} (hu : u < bnT) : FS m e k u = ip (Fn m e k) (bf u) := by
  rw [← Fc_eq F hm]; /-> ⊢ FS m e k u = (ip (lc bnT (Fc m e k) bf)) (bf u) -/ exact lc_l _ fun t ht => bS_eq F ht hu
theorem bf_gto {t} (ht : t < nS) : (bf t).f = gto (bB t) (pt 0 (bC t)) ![bpx t, bpy t, bpz t] := by
  ext x
  --> x : Space  ⊢ S.f (bf t) x = gto (bB t) (pt 0 (bC t)) ![bpx t, bpy t, bpz t] x
  simp only [bf, ← (aS F).2.2 t ht, sep_f, atm_f (bAT F t (nS_lt F ht)).2, gto, Fin.prod_univ_three, nsq, mul_add, exp_add, pt0, pt1, pt2]
  simp; /-> ⊢ x.ofLp 0 ^ bpx t * rexp (-(bB t * x.ofLp 0 ^ 2)) * (x.ofLp 1 ^ bpy t * rexp (-(bB t * x.ofLp 1 ^ 2))) * ((x.ofLp 2 - bC t) ^ bpz t * rexp (-(bB t * (x.ofLp 2 - bC t) ^ 2))) = x.ofLp 0 ^ bpx t * x.ofLp 1 ^ bpy t * (x.ofLp 2 - bC t) ^ bpz t * (rexp (-(bB t * x.ofLp 0 ^ 2)) * rexp (-(bB t * x.ofLp 1 ^ 2)) * rexp (-(bB t * (x.ofLp 2 - bC t) ^ 2))) -/ ring
def PairOk (p : ℕ) : Prop := pa p < nS ∧ pb p < nS ∧ qp (pq p) = bB (pa p) + bB (pb p) ∧ qP (pq p) = (bB (pa p) * bC (pa p) + bB (pb p) * bC (pb p)) / qp (pq p)
def pf (p : ℕ) : F3 := mul (bf (pa p)) (bf (pb p))
theorem pid_ok {a b} (ha : a < nS) (hb : b < nS) : PairOk (pid a b) ∧ pf (pid a b) = mul (bf a) (bf b) := by
  obtain ⟨h1, h2, h3, h4⟩ := aPid F a ha b hb
  --> h1 : pa (pid a b) = max a b;  h2 : pb (pid a b) = min a b
  --> h3 : qa (pq (pid a b)) = bgf (btg (pa (pid a b)));  h4 : qb (pq (pid a b)) = bgf (btg (pb (pid a b)))
  refine ⟨⟨by omega, by omega, by rw [qp, h3, h4]; rfl, by rw [qP, h3, h4]; rfl⟩, ?_⟩
  --> ⊢ pf (pid a b) = (mul (bf a)) (bf b)
  rw [pf, h1, h2]; /-> ⊢ (mul (bf (max a b))) (bf (min a b)) = (mul (bf a)) (bf b) -/ rcases le_total a b with c | c <;> simp [c, mul_symm (bf a)]
theorem pair_pos {p} (h : PairOk p) : 0 < bB (pa p) + bB (pb p) := add_pos (bAT F _ (nS_lt F h.1)).2 (bAT F _ (nS_lt F h.2.1)).2
omit F in
theorem pair_c {p} (h : PairOk p) : productCentre (bB (pa p)) (pt 0 (bC (pa p))) (bB (pb p)) (pt 0 (bC (pb p))) = pt 0 (qP (pq p)) := by
  ext k; /-> k : Fin 3  ⊢ (productCentre (bB (pa p)) (pt 0 (bC (pa p))) (bB (pb p)) (pt 0 (bC (pb p)))).ofLp k = (pt 0 (qP (pq p))).ofLp k -/ fin_cases k <;> simp [productCentre, h.2.2.2, h.2.2.1]
omit F in
theorem pair_s (p) (f) : hermiteSum (bB (pa p)) (pt 0 (bC (pa p))) ![bpx (pa p), bpy (pa p), bpz (pa p)] (bB (pb p)) (pt 0 (bC (pb p))) ![bpx (pb p), bpy (pb p), bpz (pb p)] f =
    ∑ i ∈ range (pL p 0), pE p 0 i * ∑ j ∈ range (pL p 1), pE p 1 j * ∑ k ∈ range (pL p 2), pE p 2 k * f ![i, j, k] := rfl
theorem eri1_eq {p q} (hp : PairOk p) (hq : PairOk q) : eri1 p q = DC (pf p) (pf q) := by
  have k {p q} (hp : PairOk p) (hq : PairOk q) (h : ¬pq p < pq q) : eri0 p q = DC (pf p) (pf q) := by
    have f (n) : (-2 * qr (pq p) (pq q)) ^ n * boys n (qr (pq p) (pq q) * (qP (pq p) - qP (pq q)) ^ 2) = qF (pq p) (pq q) n := by
      simp only [qF, qB, h, if_false]; norm_num
      --> ⊢ n ≤ 8 → … = qm_boys_down n (8 - n) (qr (pq p) (pq q) * (qP (pq p) - qP (pq q)) ^ 2) (rexp (-(qr (pq p) (pq q) * (qP (pq p) - qP (pq q)) ^ 2))) (boys 8 (qr (pq p) (pq q) * (qP (pq p) - qP (pq q)) ^ 2)) ∨ qr (pq p) (pq q) = 0 ∧ ¬n = 0
      exact fun c => .inl (boys_down c _).symm
    rw [pf, pf, DC_mul, bf_gto F hp.1, bf_gto F hp.2.1, bf_gto F hq.1, bf_gto F hq.2.1]
    --> ⊢ eri0 p q = ∫ (x : Space) (y : Space), gto (bB (pa p)) (pt 0 (bC (pa p))) ![bpx (pa p), bpy (pa p), bpz (pa p)] x * gto (bB (pb p)) (pt 0 (bC (pb p))) ![bpx (pb p), bpy (pb p), bpz (pb p)] x * (gto (bB (pa q)) (pt 0 (bC (pa q))) ![bpx (pa q), bpy (pa q), bpz (pa q)] y * gto (bB (pb q)) (pt 0 (bC (pb q))) ![bpx (pb q), bpy (pb q), bpz (pb q)] y) / ‖x - y‖
    rw [gto_repulsion (pair_pos F hp) (pair_pos F hq), pair_c hp, pair_c hq, ← hp.2.2.1, ← hq.2.2.1, ← qr]
    --> ⊢ eri0 p q = 2 * π ^ 2 * √(π / (qp (pq p) + qp (pq q))) / (qp (pq p) * qp (pq q)) * hermiteSum (bB (pa p)) (pt 0 (bC (pa p))) … (bB (pb p)) (pt 0 (bC (pb p))) … fun t => hermiteSum (bB (pa q)) (pt 0 (bC (pa q))) … (bB (pb q)) (pt 0 (bC (pb q))) … fun s => (-1) ^ (s 0 + s 1 + s 2) * hermiteCoulomb 0 (qr (pq p) (pq q)) (t + s) (pt 0 (qP (pq p)) - pt 0 (qP (pq q)))
    simp only [eri0, skip0, pair_s]
    refine congrArg₂ _ (by simp [qB, h, PI_eq]) (sc fun t _ => congrArg _ <| sc fun u _ => congrArg _ <| sc fun v _ => congrArg _ <|
      sc fun i _ => congrArg _ <| sc fun j _ => congrArg _ <| sc fun k _ => congrArg _ ?_)
    --> t : ℕ;  x✝⁵ : t < pL p 0;  u : ℕ;  x✝⁴ : u < pL p 1;  v : ℕ;  x✝³ : v < pL p 2;  i : ℕ
    --> x✝² : i < pL q 0;  j : ℕ;  x✝¹ : j < pL q 1;  k : ℕ;  x✝ : k < pL q 2  ⊢ (long)
    rw [hermiteCoulomb_eq_sum]
    simp only [PiLp.sub_apply, pt0, pt1, pt2, sub_self, coef_sum, Pi.add_apply, Matrix.cons_val, ne_eq, OfNat.ofNat_ne_zero, not_false_eq_true, zero_pow, zero_add, f, cxy, mul_assoc]
    congr 3; exact leaf_eq (v + k) _ (fun n => qF (pq p) (pq q) n) _
  rw [eri1]; split_ifs with h
  --> h : pq p < pq q  ⊢ eri0 q p = (DC (pf p)) (pf q)
  exacts [(k hq hp (by omega)).trans (DC_pos.symm ..), k hp hq h]
theorem eri2_eq {a b c d} (ha : a < nS) (hb : b < nS) (hc : c < nS) (hd : d < nS) : eri2 (pid a b) (pid c d) = DC (mul (bf a) (bf b)) (mul (bf c) (bf d)) := by
  obtain ⟨p, e⟩ := pid_ok F ha hb; obtain ⟨q, f⟩ := pid_ok F hc hd
  --> p : PairOk (pid a b);  e : pf (pid a b) = (mul (bf a)) (bf b);  q : PairOk (pid c d)
  --> f : pf (pid c d) = (mul (bf c)) (bf d)
  rw [← e, ← f]; simp only [eri2]; split_ifs with h k
  --> h : 2 * ((pid c d + pcn (pid a b) - pid a b) % pcn (pid a b)) ≤ pcn (pid a b) ∧ part (pid a b) ((pid c d + pcn (pid a b) - pid a b) % pcn (pid a b)) = pid c d
  --> ⊢ ERI (pid a b) ((pid c d + pcn (pid a b) - pid a b) % pcn (pid a b)) = (DC (pf (pid a b))) (pf (pid c d))
  · rw [ERI, if_pos h.1, h.2, eri1_eq F p q]
  --> h : ¬(2 * ((pid c d + pcn (pid a b) - pid a b) % pcn (pid a b)) ≤ pcn (pid a b) ∧ part (pid a b) ((pid c d + pcn (pid a b) - pid a b) % pcn (pid a b)) = pid c d)
  --> k : 2 * (pcn (pid a b) - (pid c d + pcn (pid a b) - pid a b) % pcn (pid a b)) ≤ pcn (pid c d) ∧ part (pid c d) (pcn (pid a b) - (pid c d + pcn (pid a b) - pid a b) % pcn (pid a b)) = pid a b
  --> ⊢ ERI (pid c d) (pcn (pid a b) - (pid c d + pcn (pid a b) - pid a b) % pcn (pid a b)) = (DC (pf (pid a b))) (pf (pid c d))
  · rw [ERI, if_pos k.1, k.2, eri1_eq F q p, DC_pos.symm]
  --> h : ¬(2 * ((pid c d + pcn (pid a b) - pid a b) % pcn (pid a b)) ≤ pcn (pid a b) ∧ part (pid a b) ((pid c d + pcn (pid a b) - pid a b) % pcn (pid a b)) = pid c d)
  --> k : ¬(2 * (pcn (pid a b) - (pid c d + pcn (pid a b) - pid a b) % pcn (pid a b)) ≤ pcn (pid c d) ∧ part (pid c d) (pcn (pid a b) - (pid c d + pcn (pid a b) - pid a b) % pcn (pid a b)) = pid a b)
  --> ⊢ eri1 (pid a b) (pid c d) = (DC (pf (pid a b))) (pf (pid c d))
  · exact eri1_eq F p q
theorem bs_par {t} (ht : t < nS) : bf t ∈ Par (bpar t) := bf_par F (nS_lt F ht)
theorem orb_par {s j} (hs : s < 3) (hj : j < nO s) : orb s j ∈ Par (opar s j) := par_lc (fun _ => bs_par F) (aOp F s hs j hj)
theorem ph_par {i} (hi : i < nI) : ph i ∈ Par (ipar i) := par_lc (fun _ => bs_par F) (aIp F i hi)
omit F in
theorem bpar_lt (t) : bpar t < 4 := by unfold bpar; /-> ⊢ bpx t % 2 + 2 * (bpy t % 2) < 4 -/ omega
theorem Km_eq {s a b} (hs : s < 3) (ha : a < nS) (hb : b < nS) : Km s a b = Ex (nO s) (orb s) (bf a) (bf b) := by
  refine symtab (L := Kml s) (B := fun a b => Ex (nO s) (orb s) (bf a) (bf b)) (fun a b => by simp only [Ex_def]; exact sc fun _ _ => DC_pos.symm ..) (fun a ha b hb l => ?_) ha hb
  --> ha✝ : a✝ < nS;  hb✝ : b✝ < nS;  l : b ≤ a  ⊢ Kml s a b = ((Ex (nO s) (orb s)) (bf a)) (bf b)
  rw [Kml, Ex_def]; split_ifs with h
  --> h : b ≤ a ∧ xo (bpar a) (bpar b) = 0
  --> ⊢ (∑ c ∈ range nS, ∑ d ∈ range nS, if bpar c = bpar d then Numerics.dens s c d * eri2 (pid c a) (pid d b) else 0) = ∑ j ∈ range (nO s), (DC ((mul (orb s j)) (bf a))) ((mul (orb s j)) (bf b))
  · refine dens_DC (bf a) (bf b) s fun c hc d hd => ?_
    --> c : ℕ;  hc : c < nS;  d : ℕ;  hd : d < nS
    --> ⊢ (if bpar c = bpar d then … else 0) = Numerics.dens s c d * (DC ((mul (bf c)) (bf a))) ((mul (bf d)) (bf b))
    split_ifs with k
    --> k : bpar c = bpar d
    --> ⊢ Numerics.dens s c d * eri2 (pid c a) (pid d b) = Numerics.dens s c d * (DC ((mul (bf c)) (bf a))) ((mul (bf d)) (bf b))
    · rw [eri2_eq F hc ha hd hb]
    --> k : ¬bpar c = bpar d  ⊢ 0 = Numerics.dens s c d * (DC ((mul (bf c)) (bf a))) ((mul (bf d)) (bf b))
    · exact (mul_eq_zero_of_right _ (par_zero (par_mul (bs_par F hc) (bs_par F ha)) (par_mul (bs_par F hd) (bs_par F hb))
        (xo_a _ (bpar_lt a) _ (bpar_lt b) _ (bpar_lt c) _ (bpar_lt d) ⟨h.2, k⟩).1).2).symm
  --> h : ¬(b ≤ a ∧ xo (bpar a) (bpar b) = 0)
  --> ⊢ 0 = ∑ j ∈ range (nO s), (DC ((mul (orb s j)) (bf a))) ((mul (orb s j)) (bf b))
  · refine (sum_eq_zero fun j hj => ?_).symm
    --> j : ℕ;  hj : j ∈ range (nO s)  ⊢ (DC ((mul (orb s j)) (bf a))) ((mul (orb s j)) (bf b)) = 0
    have o := orb_par F hs (mem_range.1 hj)
    --> o : orb s j ∈ Par (opar s j)
    exact (par_zero (par_mul o (bs_par F ha)) (par_mul o (bs_par F hb)) (fun k => h ⟨l, (xo_b _ _ (bpar_lt a) _ (bpar_lt b)).symm.trans k⟩)).2

theorem upper : Ortho ip (range 13) (orb 0) ∧ Ortho ip (range 12) (orb 1) ∧ EN (orb 0) (orb 1) = eupper := by
  obtain ⟨n0, n1', hL⟩ := aUL F
  --> n0 : nO 0 = 13;  n1' : nO 1 = 12;  hL : ∀ b < 2, ∀ i < nO b, 0 < uL b i i
  have O (s) (hs : s < 2) : Ortho ip (range (nO s)) (orb s) := by
    have := chol_tab (B := ip) (n := nO s) (m := nS) (u := bf) ip_symm (G := uS s) (L := uL s) (C0 := uC0 s) (C := uC s) (fun i _ j _ => lc_l _ fun a ha => lc_r _ fun c hc => bS_eq F (nS_lt F ha) (nS_lt F hc))
      (fun i hi j hj => by rw [uL, if_pos ⟨hi, hj⟩]) (hL s hs) fun i hi a _ => by rw [uC, if_pos hi]
    --> this : Ortho ip (range (nO s)) fun i => lc nS (uC s i) bf
    have e (i) (hi : i ∈ range (nO s)) : orb s i = lc nS (uC s i) bf := lc_cg (fun t _ => by
      --> i : ℕ;  hi : i ∈ range (nO s);  t : ℕ;  x✝ : t < nS  ⊢ oc s i t = uC s i t
      rw [oc, if_neg hs.ne, if_pos (by rw [mem_range] at hi; interval_cases s <;> omega)]) fun _ _ => rfl
    intro i hi j hj; rw [e i hi, e j hj]; /-> i : ℕ;  hi : i ∈ range (nO s);  j : ℕ;  hj : j ∈ range (nO s)  ⊢ (ip (lc nS (uC s i) bf)) (lc nS (uC s j) bf) = if i = j then 1 else 0 -/ exact this i hi j hj
  have V {a b} (ha : a < nS) (hb : b < nS) : pV (pid a b) = J Vn (bf a) (bf b) := by
    obtain ⟨p, e⟩ := pid_ok F ha hb
    --> p : PairOk (pid a b);  e : pf (pid a b) = (mul (bf a)) (bf b)
    rw [funext Vn_eq, J_sum _ fun c _ => (w_coul _).const_mul _]; refine sc fun c _ => ?_
    --> c : ℕ;  x✝ : c < 4
    --> ⊢ nucq c * (2 * PI / qp (pq (pid a b)) * ∑ i ∈ range (pL (pid a b) 0), pE (pid a b) 0 i * ∑ j ∈ range (pL (pid a b) 1), pE (pid a b) 1 j * ∑ k ∈ range (pL (pid a b) 2), pE (pid a b) 2 k * qm_hermite_coulomb (qp (pq (pid a b))) i j k 0 0 (qP (pq (pid a b)) - nucz c)) = ((J fun x => nucq c * (1 / ‖x - pt 0 (nucz c)‖)) (bf a)) (bf b)
    rw [J_mul (w_coul _), J_def (w_coul _)]; simp only [← mul_f, ← e]; simp only [pf, mul_f, bf_gto F p.1, bf_gto F p.2.1]
    --> ⊢ … = nucq c * ∫ (x : Space), 1 / ‖x - pt 0 (nucz c)‖ * (gto (bB (pa (pid a b))) (pt 0 (bC (pa (pid a b)))) ![bpx (pa (pid a b)), bpy (pa (pid a b)), bpz (pa (pid a b))] x * gto (bB (pb (pid a b))) (pt 0 (bC (pb (pid a b)))) ![bpx (pb (pid a b)), bpy (pb (pid a b)), bpz (pb (pid a b))] x)
    rw [gto_coulomb (pair_pos F p), pair_c p, ← p.2.2.1, pair_s]; /-> ⊢ … = nucq c * (2 * π / qp (pq (pid a b)) * ∑ i ∈ range (pL (pid a b) 0), pE (pid a b) 0 i * ∑ j ∈ range (pL (pid a b) 1), pE (pid a b) 1 j * ∑ k ∈ range (pL (pid a b) 2), pE (pid a b) 2 k * hermiteCoulomb 0 (qp (pq (pid a b))) ![i, j, k] (pt 0 (qP (pq (pid a b))) - pt 0 (nucz c))) -/ simp [hermiteCoulomb_eq, PI_eq]
  have E (s) (hs : s < 3) : eone s = one (nO s) (orb s) := by
    refine (dens_eq (T - J Vn - (1 / 2 : ℝ) • Ex (nO s) (orb s)) s fun a ha b hb => ?_).trans (sc fun _ _ => by bsimp; /-> x✝ : x✝¹ < nO s  ⊢ (T (orb s x✝¹)) (orb s x✝¹) - ((J Vn) (orb s x✝¹)) (orb s x✝¹) - 1 / 2 * ((Ex (nO s) (orb s)) (orb s x✝¹)) (orb s x✝¹) = (T (orb s x✝¹)) (orb s x✝¹) - ((J Vn) (orb s x✝¹)) (orb s x✝¹) - ((Ex (nO s) (orb s)) (orb s x✝¹)) (orb s x✝¹) / 2 -/ ring)
    --> a : ℕ;  ha : a < nS;  b : ℕ;  hb : b < nS
    --> ⊢ Numerics.dens s a b * (hcore a b - 1 / 2 * Km s a b) = Numerics.dens s a b * ((T - J Vn - (1 / 2) • Ex (nO s) (orb s)) (bf a)) (bf b)
    rw [hcore, V ha hb, Km_eq F hs ha hb, lc_l ip fun t ht => bS_eq F ht (nS_lt F hb), KM_eq F (ha.trans_le (aS F).1), ← T_kin, bil3]
  set ρ := rho (nO 0) (orb 0) + rho (nO 1) (orb 1) with hρ
  have R (L : F3 →ₗ[ℝ] ℝ) {M : ℕ → ℕ → ℝ} (h : ∀ a < nS, ∀ b < nS, M a b = (dens 0 a b + dens 1 a b) * L (mul (bf a) (bf b))) : ∑ a ∈ range nS, ∑ b ∈ range nS, M a b = L ρ := by
    have k (s) := dens_eq (mul.compr₂ L) s fun _ _ _ _ => rfl
    --> k : ∀ (s : ℕ), ∑ a ∈ range nS, ∑ b ∈ range nS, Numerics.dens s a b * ((mul.compr₂ L) (bf a)) (bf b) = ∑ j ∈ range (nO s), ((mul.compr₂ L) (orb s j)) (orb s j)
    simp only [LinearMap.compr₂_apply] at k
    --> k : ∀ (s : ℕ), ∑ a ∈ range nS, ∑ b ∈ range nS, Numerics.dens s a b * L ((mul (bf a)) (bf b)) = ∑ j ∈ range (nO s), L ((mul (orb s j)) (orb s j))
    simp only [ρ, rho, map_add, map_sum, ← k, ← sum_add_distrib, ← add_mul]; /-> ⊢ … = ∑ x ∈ range nS, ∑ x_1 ∈ range nS, (Numerics.dens 0 x x_1 + Numerics.dens 1 x x_1) * L ((mul (bf x)) (bf x_1)) -/ exact sc fun a ha => sc (h a ha)
  have P (s) (hs : s < 3) : rho (nO s) (orb s) ∈ Par 0 := sum_mem fun j hj =>
    have o := orb_par F hs (mem_range.1 hj); par_cg (par_mul o o) (xo_d _)
  refine ⟨n0 ▸ O 0 (by omega), n1' ▸ O 1 (by omega), ?_⟩
  --> ⊢ EN (orb 0) (orb 1) = eupper
  rw [eupper, E 0 (by omega), E 1 (by omega), R (DC.flip ρ), hρ, n0, n1', EN, enuc_eq, LinearMap.flip_apply]
  --> ⊢ ∀ a < nS, ∀ b < nS, (Numerics.dens 0 a b + Numerics.dens 1 a b) * Jml (max a b) (min a b) = (Numerics.dens 0 a b + Numerics.dens 1 a b) * ((LinearMap.flip DC) ρ) ((mul (bf a)) (bf b))
  refine fun a ha b hb => congrArg _ (symtab (L := Jml) (B := fun a b => DC (mul (bf a) (bf b)) ρ) (fun a b => by simp only [mul_symm (bf a)]) (fun a ha b hb l => ?_) ha hb)
  --> a✝ : ℕ;  ha✝ : a✝ < nS;  b✝ : ℕ;  hb✝ : b✝ < nS;  a : ℕ;  ha : a < nS;  b : ℕ;  hb : b < nS
  --> l : b ≤ a  ⊢ Jml a b = (DC ((mul (bf a)) (bf b))) ρ
  have ab := par_mul (bs_par F ha) (bs_par F hb)
  --> ab : (mul (bf a)) (bf b) ∈ Par (xo (bpar a) (bpar b))
  rw [Jml]; split_ifs with h
  --> h : b ≤ a ∧ xo (bpar a) (bpar b) = 0
  --> ⊢ (∑ c ∈ range nS, ∑ d ∈ range nS, if bpar c = bpar d then (Numerics.dens 0 c d + Numerics.dens 1 c d) * eri2 (pid a b) (pid c d) else 0) = (DC ((mul (bf a)) (bf b))) ρ
  · refine R (DC _) fun c hc d hd => ?_
    --> c : ℕ;  hc : c < nS;  d : ℕ;  hd : d < nS
    --> ⊢ (if bpar c = bpar d then … else 0) = (Numerics.dens 0 c d + Numerics.dens 1 c d) * (DC ((mul (bf a)) (bf b))) ((mul (bf c)) (bf d))
    split_ifs with k
    --> k : bpar c = bpar d
    --> ⊢ (Numerics.dens 0 c d + Numerics.dens 1 c d) * eri2 (pid a b) (pid c d) = (Numerics.dens 0 c d + Numerics.dens 1 c d) * (DC ((mul (bf a)) (bf b))) ((mul (bf c)) (bf d))
    · rw [eri2_eq F ha hb hc hd]
    --> k : ¬bpar c = bpar d
    --> ⊢ 0 = (Numerics.dens 0 c d + Numerics.dens 1 c d) * (DC ((mul (bf a)) (bf b))) ((mul (bf c)) (bf d))
    · exact (mul_eq_zero_of_right _ (par_zero ab (par_mul (bs_par F hc) (bs_par F hd)) (xo_a _ (bpar_lt a) _ (bpar_lt b) _ (bpar_lt c) _ (bpar_lt d) ⟨h.2, k⟩).2).2).symm
  --> h : ¬(b ≤ a ∧ xo (bpar a) (bpar b) = 0)  ⊢ 0 = (DC ((mul (bf a)) (bf b))) ρ
  · exact (par_zero ab (add_mem (P 0 (by omega)) (P 1 (by omega))) (fun k => h ⟨l, (xo_c _ (bpar_lt a) _ (bpar_lt b)).symm.trans k⟩)).2.symm
end HF
end
end

-- Module Node
def Node.Facts : Prop :=
  ((∀ «b» : ℕ, «b» < (14 : ℕ) → (((0 : ℝ) < (Numerics.«UA» «b»)) ∧ ((0 : ℝ) ≤ (Numerics.«UC» «b»)))) ∧ (∀ «c» : ℕ, «c» < (Numerics.«nNear») → (((0 : ℝ) < (Numerics.«pal» «c»)) ∧ (((0 : ℝ) ≤ (Numerics.«pa2» «c»)) ∧ ((0 : ℝ) ≤ (Numerics.«pep» «c»)))))) ∧
  (∀ «e» : ℕ, «e» < … (the rest restates the numerics in Lean)
section
noncomputable section
namespace HF
open QM Finset Numerics Real
facts aBand aTr aChi aKm aKof aRow aNd of Node.Facts

def EX : Submodule ℝ F3 where
  carrier := {u | ∀ l k : ℝ, ∃ v : F3, ∀ x, v.f x = exp (l * x 0) * exp (k * x 2) * u.f x}
  add_mem' a b l k := by obtain ⟨u, a⟩ := a l k; obtain ⟨v, b⟩ := b l k; exact ⟨u + v, fun x => by simp [a, b, mul_add]⟩
  zero_mem' _ _ := ⟨0, by simp⟩
  smul_mem' c _ a l k := by obtain ⟨u, a⟩ := a l k; /-> u : F3;  a : ∀ (x : Space), S.f u x = rexp (l * x.ofLp 0) * rexp (k * x.ofLp 2) * S.f x✝ x  ⊢ ∃ v, ∀ (x : Space), S.f v x = rexp (l * x.ofLp 0) * rexp (k * x.ofLp 2) * S.f (c • x✝) x -/ exact ⟨c • u, fun x => by simp [a]; /-> x : Space  ⊢ c * (… * S.f x✝ x) = rexp (l * x.ofLp 0) * rexp (k * x.ofLp 2) * (c * S.f x✝ x) -/ ring⟩
theorem sep_ex {a c} (ha : a ∈ EX1) (hc : c ∈ EX1) (b) : sep a b c ∈ EX := fun l k => by
  --> ⊢ ∃ v, ∀ (x : Space), S.f v x = rexp (l * x.ofLp 0) * rexp (k * x.ofLp 2) * S.f (((sep a) b) c) x
  obtain ⟨u, a⟩ := ha l; obtain ⟨v, c⟩ := hc k; /-> ha : a✝ ∈ EX1;  hc : c✝ ∈ EX1;  u : S ℝ;  a : ∀ (x : ℝ), u.f x = rexp (l * x) * a✝.f x;  v : S ℝ;  c : ∀ (x : ℝ), v.f x = rexp (k * x) * c✝.f x  ⊢ ∃ v, ∀ (x : Space), S.f v x = rexp (l * x.ofLp 0) * rexp (k * x.ofLp 2) * S.f (((sep a✝) b) c✝) x -/ exact ⟨sep u b v, fun x => by simp [a, c]; /-> x : Space  ⊢ rexp (l * x.ofLp 0) * a✝.f (x.ofLp 0) * b.f (x.ofLp 1) * (rexp (k * x.ofLp 2) * c✝.f (x.ofLp 2)) = … * (a✝.f (x.ofLp 0) * b.f (x.ofLp 1) * c✝.f (x.ofLp 2)) -/ ring⟩
def ew (a s z l k : ℝ) (x : Space) : ℝ := g3 a (pt s z) x * exp (2 * l * (x 0 - s)) * exp (2 * k * (x 2 - z))
theorem EB_ex {a : ℝ} (ha : 0 ≤ a) (s z l k : ℝ) : ∃ B : Bil F3, (∀ u v, B u v = B v u) ∧ ∀ u ∈ EX, ∀ v ∈ EX, HI (fun x => ew a s z l k x * (u.f x * v.f x)) (B u v) := by
  obtain ⟨P, hP⟩ := EX.subtype.exists_leftInverse_of_injective EX.ker_subtype
  --> P : F3 →ₗ[ℝ] ↥EX;  hP : P ∘ₗ EX.subtype = LinearMap.id
  have I (u v : EX) : Integrable fun x => ew a s z l k x * (u.1.f x * v.1.f x) := by
    obtain ⟨w, h⟩ := u.2 (2 * l) (2 * k)
    --> w : F3;  h : ∀ (x : Space), S.f w x = rexp (2 * l * x.ofLp 0) * rexp (2 * k * x.ofLp 2) * S.f (↑u) x
    refine ((S.intw (g3_slow ha (pt s z)).weight w v).const_mul (exp (2 * l * s) * exp (2 * k * z))⁻¹).congr (.of_forall fun x => ?_)
    --> x : Space
    --> ⊢ (fun x => (rexp (2 * l * s) * rexp (2 * k * z))⁻¹ * (g3 a (pt s z) x * (S.f w x * S.f (↑v) x))) x = … x
    simp only [h, ew, mul_sub, exp_sub]; /-> ⊢ … * (g3 a (pt s z) x * (rexp (2 * l * x.ofLp 0) * rexp (2 * k * x.ofLp 2) * S.f (↑u) x * S.f (↑v) x)) = g3 a (pt s z) x * (rexp (2 * l * x.ofLp 0) / rexp (2 * l * s)) * (rexp (2 * k * x.ofLp 2) / rexp (2 * k * z)) * (S.f (↑u) x * S.f (↑v) x) -/ ring
  refine ⟨LinearMap.mk₂ ℝ (fun u v => ∫ x, ew a s z l k x * ((P u).1.f x * (P v).1.f x))
    (fun a b c => by rw [← integral_add (I ..) (I ..)]; /-> ha : 0 ≤ a✝;  I : ∀ (u v : ↥EX), Integrable (fun x => ew a✝ s z l k x * (S.f (↑u) x * S.f (↑v) x)) volume;  a b c : F3  ⊢ ∫ (x : Space), ew a✝ s z l k x * (S.f (↑(P (a + b))) x * S.f (↑(P c)) x) = ∫ (a_1 : Space), ew a✝ s z l k a_1 * (S.f (↑(P a)) a_1 * S.f (↑(P c)) a_1) + ew a✝ s z l k a_1 * (S.f (↑(P b)) a_1 * S.f (↑(P c)) a_1) -/ exact ic fun x => by simp; /-> x : Space  ⊢ ew a✝ s z l k x * ((S.f (↑(P a)) x + S.f (↑(P b)) x) * S.f (↑(P c)) x) = ew a✝ s z l k x * (S.f (↑(P a)) x * S.f (↑(P c)) x) + ew a✝ s z l k x * (S.f (↑(P b)) x * S.f (↑(P c)) x) -/ ring)
    (fun a b c => by rw [smul_eq_mul, ← integral_const_mul]; /-> ha : 0 ≤ a✝;  I : ∀ (u v : ↥EX), Integrable (fun x => ew a✝ s z l k x * (S.f (↑u) x * S.f (↑v) x)) volume;  b c : F3  ⊢ ∫ (x : Space), ew a✝ s z l k x * (S.f (↑(P (a • b))) x * S.f (↑(P c)) x) = ∫ (a_1 : Space), a * (ew a✝ s z l k a_1 * (S.f (↑(P b)) a_1 * S.f (↑(P c)) a_1)) -/ exact ic fun x => by simp; /-> x : Space  ⊢ ew a✝ s z l k x * (a * S.f (↑(P b)) x * S.f (↑(P c)) x) = a * (ew a✝ s z l k x * (S.f (↑(P b)) x * S.f (↑(P c)) x)) -/ ring)
    (fun a b c => by rw [← integral_add (I ..) (I ..)]; /-> ha : 0 ≤ a✝;  I : ∀ (u v : ↥EX), Integrable (fun x => ew a✝ s z l k x * (S.f (↑u) x * S.f (↑v) x)) volume;  a b c : F3  ⊢ ∫ (x : Space), ew a✝ s z l k x * (S.f (↑(P a)) x * S.f (↑(P (b + c))) x) = ∫ (a_1 : Space), ew a✝ s z l k a_1 * (S.f (↑(P a)) a_1 * S.f (↑(P b)) a_1) + ew a✝ s z l k a_1 * (S.f (↑(P a)) a_1 * S.f (↑(P c)) a_1) -/ exact ic fun x => by simp; /-> x : Space  ⊢ ew a✝ s z l k x * (S.f (↑(P a)) x * (S.f (↑(P b)) x + S.f (↑(P c)) x)) = ew a✝ s z l k x * (S.f (↑(P a)) x * S.f (↑(P b)) x) + ew a✝ s z l k x * (S.f (↑(P a)) x * S.f (↑(P c)) x) -/ ring)
    (fun a b c => by rw [smul_eq_mul, ← integral_const_mul]; exact ic fun x => by simp; ring), fun u v => ic fun x => by ring, fun u hu v hv => ⟨I ⟨u, hu⟩ ⟨v, hv⟩, ?_⟩⟩
  --> u : F3;  hu : u ∈ EX;  v : F3;  hv : v ∈ EX
  --> ⊢ ∫ (x : Space), … = ((LinearMap.mk₂ ℝ (fun u v => ∫ (x : Space), ew a s z l k x * (S.f (↑(P u)) x * S.f (↑(P v)) x)) ⋯ ⋯ ⋯ ⋯) u) v
  have e (u) (hu : u ∈ EX) : P u = ⟨u, hu⟩ := LinearMap.congr_fun hP ⟨u, hu⟩
  simp only [LinearMap.mk₂_apply, e u hu, e v hv]
theorem ew_sep (a s z l k) (u v w u' v' w' : S ℝ) : ∫ x, ew a s z l k x * ((sep u v w).f x * (sep u' v' w').f x) = E1 a s l u u' * E1 a 0 0 v v' * E1 a z k w w' := by
  have := HermiteGaussian.integral_prod_coord ![fun x => gs a s x * exp (2 * l * (x - s)) * (u.f x * u'.f x),
    fun x => gs a 0 x * exp (2 * 0 * (x - 0)) * (v.f x * v'.f x), fun x => gs a z x * exp (2 * k * (x - z)) * (w.f x * w'.f x)]
  simp only [Fin.prod_univ_three] at this
  exact (ic fun x => by simp only [ew, g3, nsq, mul_add, exp_add]; simp [gs]; ring).trans this

theorem flag0 {p : Prop} [Decidable p] {r : ℕ} (h : (if p then 0 else 1) + r = 0) : p ∧ r = 0 := by simpa using h
def SymP (n : ℕ) (A : ℕ → ℕ → ℝ) : Prop := (∀ i j, A i j = A j i) → psd n A
theorem schur {n k : ℕ} {A : ℕ → ℕ → ℝ} (h : n ≤ k ∨ 0 < A 0 0) (B : ℕ → ℕ → ℝ) (e : B = fun i j => A (i + 1) (j + 1) - A (i + 1) 0 * A (j + 1) 0 / A 0 0)
    (p : SymP (n - (k + 1)) B) : SymP (n - k) A := fun s x => by
  by_cases c : n ≤ k
  --> c : n ≤ k
  · simp [Nat.sub_eq_zero_of_le c]
  --> c : ¬n ≤ k
  have h := h.resolve_left c
  --> h : 0 < A 0 0
  subst e
  --> p : SymP (n - (k + 1)) fun i j => A (i + 1) (j + 1) - A (i + 1) 0 * A (j + 1) 0 / A 0 0
  have p := p (fun i j => by simp only [s (i + 1) (j + 1), mul_comm]) fun i => x (i + 1)
  --> p : 0 ≤ ∑ i ∈ range (n - (k + 1)), ∑ j ∈ range (n - (k + 1)), x (i + 1) * (fun i j => …) i j * x (j + 1)
  rw [show n - k = n - (k + 1) + 1 by omega]; generalize n - (k + 1) = m at p
  --> m : ℕ;  p : 0 ≤ ∑ i ∈ range m, ∑ j ∈ range m, …
  have q : ∑ i ∈ range m, ∑ j ∈ range m, x (i + 1) * (A (i + 1) 0 * A (j + 1) 0 / A 0 0) * x (j + 1) = (∑ i ∈ range m, x (i + 1) * A (i + 1) 0) ^ 2 / A 0 0 := by
    rw [sq, sum_mul_sum]; simp only [sum_div]; /-> ⊢ … = ∑ x_1 ∈ range m, ∑ i ∈ range m, x (x_1 + 1) * A (x_1 + 1) 0 * (x (i + 1) * A (i + 1) 0) / A 0 0 -/ exact sc fun _ _ => sc fun _ _ => by ring
  simp only [mul_sub, sub_mul, sum_sub_distrib, q] at p
  --> p : 0 ≤ ∑ x_1 ∈ range m, ∑ x_2 ∈ range m, x (x_1 + 1) * A (x_1 + 1) (x_2 + 1) * x (x_2 + 1) - (∑ i ∈ range m, x (i + 1) * A (i + 1) 0) ^ 2 / A 0 0
  simp only [sum_range_succ', sum_add_distrib, fun j => show x 0 * A 0 (j + 1) * x (j + 1) = x (j + 1) * A (j + 1) 0 * x 0 by rw [s]; ring, ← sum_mul]
  --> ⊢ 0 ≤ ∑ k ∈ range m, ∑ k_1 ∈ range m, x (k + 1) * A (k + 1) (k_1 + 1) * x (k_1 + 1) + (∑ i ∈ range m, x (i + 1) * A (i + 1) 0) * x 0 + (∑ i ∈ range m, x (i + 1) * A (i + 1) 0 + x 0 * A 0 0) * x 0
  generalize ∑ i ∈ range m, x (i + 1) * A (i + 1) 0 = b at p
  --> b : ℝ
  --> p : 0 ≤ ∑ x_1 ∈ range m, ∑ x_2 ∈ range m, x (x_1 + 1) * A (x_1 + 1) (x_2 + 1) * x (x_2 + 1) - b ^ 2 / A 0 0
  --> ⊢ 0 ≤ … + b * x 0 + (b + x 0 * A 0 0) * x 0
  have : 0 ≤ (b + A 0 0 * x 0) ^ 2 / A 0 0 := by positivity
  linear_combination p + this + (2 * b * x 0 + A 0 0 * x 0 ^ 2) * mul_inv_cancel₀ h.ne'

theorem add_self_div_two_aux (a b : ℝ) : a * (b + b) / 2 = a * b := by ring
def zeta (e : ℕ) (s z : ℝ) (a : ℕ) : F3 := lc (txm (txy a) + 1) (hco (txm (txy a)) e) fun q =>
  sep (atm (txa (txf (txy a))) (txA (txf (txy a)) s) (txm (txy a) - q)) (atm (txa (txf (txy a))) 0 q) (atm (tza (tzf (tzi a))) (tzA (tzf (tzi a)) z) (tzk (tzi a)))
theorem lc_mem {P : Submodule ℝ F3} {n c} {u : ℕ → F3} (h : ∀ a, u a ∈ P) : lc n c u ∈ P := sum_mem fun _ _ => P.smul_mem _ (h _)
theorem zeta_ex (e s z a) : zeta e s z a ∈ EX ∧ Kin (zeta e s z a) ∈ EX := ⟨lc_mem fun _ => sep_ex (atm_ex _ _ _) (atm_ex _ _ _) _, by
  --> ⊢ Kin (zeta e s z a) ∈ EX
  rw [zeta, lc_map]; refine lc_mem fun _ => ?_
  --> ⊢ Kin (((sep (atm (txa (txf (txy a))) (txA (txf (txy a)) s) (txm (txy a) - x✝))) (atm (txa (txf (txy a))) 0 x✝)) (atm (tza (tzf (tzi a))) (tzA (tzf (tzi a)) z) (tzk (tzi a)))) ∈ EX
  rw [Kin_atm]; exact add_mem (add_mem (sep_ex (katm_ex _ _ _) (atm_ex _ _ _) _) (sep_ex (atm_ex _ _ _) (atm_ex _ _ _) _)) (sep_ex (atm_ex _ _ _) (katm_ex _ _ _) _)⟩
def ncl (j : ℕ) : ℕ := rowc (ndr j)
def nw (j b : ℕ) : Space → ℝ := ew (bal (ncl j) b) (cols (ndc j)) (rowz (ndr j)) (bll (ncl j) b * fnx (ncl j)) (bll (ncl j) b * fnz (ncl j))
def Fsq (e : ℕ) (ψ : F3) : ℝ := ∑ k ∈ range (kof (4 - e)), ip (Fn (kmm k) e (kkk k)) ψ ^ 2

variable (FG : Gto.Facts) (F : Node.Facts)
include F
theorem bal_nn (c b) : 0 ≤ bal c b := by
  obtain ⟨p, q⟩ := aBand F
  --> p : ∀ b < 14, 0 < UA b ∧ 0 ≤ UC b;  q : ∀ c < nNear, 0 < pal c ∧ 0 ≤ pa2 c ∧ 0 ≤ pep c
  unfold bal; split_ifs with h k
  --> h : c < nNear;  k : b < 14  ⊢ 0 ≤ UA b
  exacts [(p b k).1.le, le_rfl, (q c h).1.le, by linarith [(q c h).1], le_rfl]
theorem zeta_ints {c b e x y : ℕ} {z : ℝ} (he : e < 2) (hx : x < tn e) (hy : y < tn e) {B : Bil F3}
    (hB : ∀ u ∈ EX, ∀ v ∈ EX, HI (fun x => ew (bal (colc c) b) (cols c) z (bll (colc c) b * fnx (colc c)) (bll (colc c) b * fnz (colc c)) x * (u.f x * v.f x)) (B u v))
    (Z : ℕ → ℕ → ℕ → ℝ) (hZ : Z = fun d x y => lin d (tza (tzf x)) (tzA (tzf x) z) (tzk x) (tza (tzf y)) (tzA (tzf y) z) (tzk y) (bal (colc c) b) z (bll (colc c) b * fnz (colc c))) :
    XY0 0 e c (txy x) (txy y) b * Z 0 (tzi x) (tzi y) = B (zeta e (cols c) z x) (zeta e (cols c) z y) ∧
    XY0 1 e c (txy x) (txy y) b * Z 0 (tzi x) (tzi y) + XY0 0 e c (txy x) (txy y) b * Z 1 (tzi x) (tzi y) = B (zeta e (cols c) z x) (Kin (zeta e (cols c) z y)) ∧
    XY0 2 e c (txy x) (txy y) b * Z 0 (tzi x) (tzi y) + XY0 0 e c (txy x) (txy y) b * Z 2 (tzi x) (tzi y) + XY0 1 e c (txy x) (txy y) b * Z 1 (tzi y) (tzi x) +
      XY0 1 e c (txy y) (txy x) b * Z 1 (tzi x) (tzi y) = B (Kin (zeta e (cols c) z x)) (Kin (zeta e (cols c) z y)) := by
  obtain ⟨a1, a2, a3⟩ := aTr F e he x hx; obtain ⟨b1, b2, b3⟩ := aTr F e he y hy
  --> a1 : 0 < txa (txf (txy x));  a2 : 0 < tza (tzf (tzi x));  a3 : txm (txy x) ≤ txk (txf (txy x))
  --> b1 : 0 < txa (txf (txy y));  b2 : 0 < tza (tzf (tzi y));  b3 : txm (txy y) ≤ txk (txf (txy y))
  have n := bal_nn F (colc c) b
  --> n : 0 ≤ bal (colc c) b
  have S {u w u' w'} (v v') (h1 : u ∈ EX1) (h2 : w ∈ EX1) (h3 : u' ∈ EX1) (h4 : w' ∈ EX1) := (hB _ (sep_ex h1 h2 v) _ (sep_ex h3 h4 v')).e.symm.trans (ew_sep ..)
  --> S : ∀ {u w u' w' : HF.S ℝ} (v v' : HF.S ℝ), u ∈ EX1 → w ∈ EX1 → u' ∈ EX1 → w' ∈ EX1 → (B (((sep u) v) w)) (((sep u') v') w') = E1 (bal (colc c) b) (cols c) (bll (colc c) b * fnx (colc c)) u u' * E1 (bal (colc c) b) 0 0 v v' * E1 (bal (colc c) b) z (bll (colc c) b * fnz (colc c)) w w'
  have g (m m' q p) (t : ℝ) : (if q % 2 = e ∧ p % 2 = e then hco m e q * t * hco m' e p else 0) = hco m e q * t * hco m' e p :=
    ite_eq_left_iff.2 fun h => by rcases not_and_or.1 h with h | h <;> simp [hco, h]
  subst hZ
  simp only [zeta, lc_map Kin, Kin_atm]; simp only [lc, bil_sum]
  refine ⟨?_, ?_, ?_⟩
  on_goal 3 => rw [XY0.eq_1 1 e c (txy y)]; dsimp only; rw [sum_comm (s := range (txm (txy y) + 1))]
  all_goals
    simp only [XY0, g, sum_mul, ← sum_add_distrib]; refine sc fun q hq => sc fun p hp => ?_
    have X (d f i g j) : XL0 d c b f i g j = lin d (txa f) (txA f (cols c)) i (txa g) (txA g (cols c)) j (bal (colc c) b) (cols c) (bll (colc c) b * fnx (colc c)) := rfl
    simp only [X, YL, show q ≤ txk (txf (txy x)) by omega, show p ≤ txk (txf (txy y)) by omega, and_self, if_true, map_add, LinearMap.add_apply, S, atm_ex, katm_ex,
      lin_eq a1 b1 n, lin_eq b1 a1 n, lin_eq a2 b2 n, lin_eq b2 a2 n, one_ne_zero, OfNat.ofNat_ne_zero, OfNat.ofNat_ne_one, if_false, E1_symm _ _ _ (katm ..) (atm ..),
      E1_symm _ _ _ (atm (txa (txf (txy y))) _ _) (atm (txa (txf (txy x))) _ _)]
    ring

include FG
theorem node_gen {j e : ℕ} (hj : j < nNd) (he : e < 2) (ψ : F3) : ∃ (ξ G : F3) (B : ℕ → Bil F3), ξ ∈ EX ∧ Kin ξ ∈ EX ∧ G ∈ EX ∧ ip G ψ = Fsq e ψ ∧
    (∀ b, ∀ u ∈ EX, ∀ v ∈ EX, HI (fun x => nw j b x * (u.f x * v.f x)) (B b u v)) ∧
    2 * ip G ξ - (wa * T ξ ξ + ndb j * ip ξ ξ) + (ip (wa • Kin ξ + ndb j • ξ - G) (wa • Kin ξ + ndb j • ξ - G) -
      2 * ∑ b ∈ range 14, bcu (ncl j) b * B b ξ (wa • Kin ξ + ndb j • ξ - G)) / ndD (ncl j) j + ∑ b ∈ range 17, bc0 (ncl j) b (ndD (ncl j) j) * B b ξ ξ +
      (if ncl j < nNear then pa2 (ncl j) * B 15 ξ (Kin ξ) else fK2 (ncl j) * B 15 (Kin ξ) (Kin ξ)) ≤ Fsq e ψ := by
  obtain ⟨r1, r2, r3, r4, -, -⟩ := aNd F j hj
  choose B sB hB using fun b => EB_ex (bal_nn F (ncl j) b) (cols (ndc j)) (rowz (ndr j)) (bll (ncl j) b * fnx (ncl j)) (bll (ncl j) b * fnz (ncl j))
  have h : rowbad (ndr j) = 0 := aRow F _ r1
  delta rowbad at h
  extract_lets -underBinder -merge c ZK Z0 Z Z2 bad at h
  have h := sum_eq_zero_iff.1 (sum_eq_zero_iff.1 h e (mem_range.2 he)) (j - rowo (ndr j)) (mem_range.2 (by omega))
  rw [Nat.add_sub_cancel' r2] at h
  dsimp -zeta -zetaHave -zetaUnused only [bad] at h
  extract_lets -underBinder -merge s n D c0 K0 K1 K2 XU U0 NK Q G mw X P M A0 A1 A2 A3 A4 A5 A6 A7 A8 A9 A10 A11 A12 A13 A14 A15 A16 A17 A18 A19 A20 A21 A22 A23 A24 A25 A26 A27 A28 A29 A30 A31 A32 A33 A34 A35 A36 A37 A38 A39 A40 A41 A42 A43 A44 A45 A46 A47 A48 A49 A50 A51 A52 A53 A54 A55 A56 at h
  have pM : psd n A0 := by
    refine (?_ : SymP (n - 0) A0) fun _ _ => add_comm _ _
    refine schur (k := 0) (A := A0) (flag0 h).1 A1 rfl ?_; replace h := (flag0 h).2
    refine schur (k := 1) (A := A1) (flag0 h).1 A2 rfl ?_; replace h := (flag0 h).2
    refine schur (k := 2) (A := A2) (flag0 h).1 A3 rfl ?_; replace h := (flag0 h).2
    refine schur (k := 3) (A := A3) (flag0 h).1 A4 rfl ?_; replace h := (flag0 h).2
    refine schur (k := 4) (A := A4) (flag0 h).1 A5 rfl ?_; replace h := (flag0 h).2
    refine schur (k := 5) (A := A5) (flag0 h).1 A6 rfl ?_; replace h := (flag0 h).2
    … (49 more lines like those above)
    refine schur (k := 55) (A := A55) (flag0 h).1 A56 rfl ?_; replace h := (flag0 h).2
    rw [Nat.sub_eq_zero_of_le ((aKof F).2.2 e he)]; exact fun _ _ => le_of_eq (sum_range_zero _).symm
  clear h
  let ζ := zeta e (cols (ndc j)) (rowz (ndr j))
  have ex (a) : ζ a ∈ EX ∧ Kin (ζ a) ∈ EX := zeta_ex ..
  have r4 : colc (ndc j) = ncl j := r4
  have I (b) {x y} (hx : x < tn e) (hy : y < tn e) := zeta_ints F (c := ndc j) (b := b) (z := rowz (ndr j)) (B := B b) he hx hy (by rw [r4]; exact hB b) (fun d x y => Z0 d x y b) (by rw [r4]; rfl)
  have k0 (b) {x y} (hx : x < tn e) (hy : y < tn e) : K0 x y b = B b (ζ x) (ζ y) := (I b hx hy).1
  have k1 (b) {x y} (hx : x < tn e) (hy : y < tn e) : K1 x y b = B b (ζ x) (Kin (ζ y)) := (I b hx hy).2.1
  have k2 (b) {x y} (hx : x < tn e) (hy : y < tn e) (h : ¬(b = 1 ∧ c < nNear)) : K2 x y b = B (14 + b) (Kin (ζ x)) (Kin (ζ y)) := by
    simp only [K2, Z2, if_neg h]; exact (I _ hx hy).2.2
  have b14 {u v} (hu : u ∈ EX) (hv : v ∈ EX) : B 14 u v = ip u v := by rw [← (hB 14 u hu v hv).e, ip_def]; simp [ew, bal, bll, g3]
  let U : Bil F3 := ∑ b ∈ range 14, bcu c b • B b
  let C : Bil F3 := ∑ b ∈ range 17, c0 b • B b
  have eU (u v) : U u v = ∑ b ∈ range 14, bcu c b * B b u v := by simp only [U, LinearMap.sum_apply]; rfl
  have eC (u v) : C u v = ∑ b ∈ range 17, c0 b * B b u v := by simp only [C, LinearMap.sum_apply]; rfl
  clear_value U C
  have sU (u v) : U u v = U v u := by simp only [eU, sB _ u]
  have sC (u v) : C u v = C v u := by simp only [eC, sB _ u]
  have tk (u v) : ip u (Kin v) = T u v := by rw [ip_symm, T_pos.symm]; rfl
  have u0 (x) (hx : x < tn e) (y) (hy : y < tn e) (l : y ≤ x) : U0 x y = U (ζ x) (ζ y) := by
    rw [eU]; refine (if_pos l).trans (sc fun b hb => ?_)
    rw [← k0 b hx hy]; simp only [XU, K0, hb, if_true, OfNat.zero_ne_ofNat, if_false, mul_assoc]
  have nk {x y} (hx : x < tn e) (hy : y < tn e) : NK x y = ndb j * T (ζ x) (ζ y) - U (ζ x) (Kin (ζ y)) := by
    rw [← tk, ← b14 (ex x).1 (ex y).2, ← k1 _ hx hy, eU]; refine congrArg (_ - ·) (sc fun b hb => ?_)
    rw [← k1 b hx hy]; simp only [XU, K1, hb, if_true, OfNat.zero_ne_ofNat, OfNat.one_ne_ofNat, if_false]; ring
  let W : Bil F3 := if c < nNear then (pa2 c / 2) • ((B 15).compl₂ Kin + ((B 15).compl₂ Kin).flip) else fK2 c • (B 15).compl₁₂ Kin Kin
  have eW (u v) : W u v = if c < nNear then pa2 c * (B 15 u (Kin v) + B 15 v (Kin u)) / 2 else fK2 c * B 15 (Kin u) (Kin v) := by
    simp only [W]; split_ifs <;> simp; ring
  clear_value W
  obtain ⟨QB, eQ⟩ : ∃ QB : Bil F3, ∀ u v, QB u v = (wa ^ 2 * ip (Kin u) (Kin v) + 2 * wa * ndb j * T u v - wa * (U u (Kin v) + U v (Kin u)) + ndb j ^ 2 * ip u v - 2 * ndb j * U u v) / D
      - (wa * T u v + ndb j * ip u v) + C u v + W u v :=
    ⟨D⁻¹ • (wa ^ 2 • ip.compl₁₂ Kin Kin + (2 * wa * ndb j) • T - wa • (U.compl₂ Kin + (U.compl₂ Kin).flip) + ndb j ^ 2 • ip - (2 * ndb j) • U) - (wa • T + ndb j • ip) + C + W,
      fun u v => by rw [div_eq_inv_mul]; rfl⟩
  obtain ⟨GB, eG⟩ : ∃ GB : Bil F3, ∀ u v, GB u v = ip u v - (wa * ip (Kin u) v + ndb j * ip u v - U u v) / D :=
    ⟨ip - D⁻¹ • (wa • T + ndb j • ip - U), fun u v => by rw [div_eq_inv_mul]; rfl⟩
  have q {x y} (hx : x < tn e) (l : y ≤ x) : Q x y = (if y < x then 2.0 else 1.0) * QB (ζ x) (ζ y) := by
    have hy := l.trans_lt hx
    refine (if_pos l).trans (congrArg _ ?_)
    rw [eQ, eW, eC]; refine congrArg₂ (· + ·) (congrArg₂ (· + ·) ?_ (sc fun b _ => ?_)) (ite_congr rfl (fun _ => ?_) fun h => ?_)
    · rw [k2 0 hx hy (by simp), nk hx hy, nk hy hx, u0 x hx y hy l, k0 _ hx hy, k1 _ hx hy, b14 (ex x).1 (ex y).1, b14 (ex x).1 (ex y).2, b14 (ex x).2 (ex y).2, tk (ζ x), T_pos.symm (ζ y)]; ring
    · rw [← k0 b hx hy]; exact mul_assoc _ _ _
    · rw [k1 _ hx hy, k1 _ hy hx]
    · rw [k2 1 hx hy (by simp [h])]
  have g {x y} (hx : x < tn e) (hy : y < tn e) : G x y = GB (ζ x) (Bop (ζ y)) := by
    simp only [G]
    rw [symtab (B := fun x y => U (ζ x) (ζ y)) (fun _ _ => sU _ _) u0 hx hy, k2 0 hx hy (by simp), nk hx hy, k0 _ hx hy, k1 _ hx hy, b14 (ex x).1 (ex y).1, b14 (ex x).1 (ex y).2, b14 (ex x).2 (ex y).2, eG, Bop]
    bsimp; simp only [LinearMap.id_apply, tk (ζ x), ← T_kin _ (ζ y)]; ring
  have f {k} (hk : k < n) : Fn (kmm k) e (kkk k) = lc (cn (kmm k)) (cL (kmm k) (kkk k)) fun u => Bop (ζ (cof (kmm k) + u)) := by
    have m := (aKm F e he k hk).1
    refine lc_cg (fun _ _ => rfl) fun u hu => congrArg _ ?_
    obtain ⟨c1, c2, c3, c4, c5, c6, c7⟩ := aChi F _ m u hu
    obtain ⟨d1, d2, -⟩ := aCg FG _ m u hu
    simp only [ζ, zeta, txA, tzA, c1, c2, c3, c4, c5, c6, c7, if_true]
    refine lc_cg (fun _ _ => rfl) fun q hq => ?_
    obtain ⟨t1, t2⟩ := (bAG FG _ d1).2.2.2.2.2.2 q (by omega)
    simp only [bf, bA, bB, bC, bpx, bpz, t1, t2, d2]
  let z (k) := ip (Fn (kmm k) e (kkk k)) ψ
  let w (x) := ∑ k ∈ range n, z k * X k x
  set ξ := lc (tn e) w ζ with hξ
  set Fz := lc n z fun k => Fn (kmm k) e (kkk k) with hF
  refine ⟨ξ, Fz, B, lc_mem fun _ => (ex _).1, by rw [lc_map]; exact lc_mem fun _ => (ex _).2, sum_mem fun k hk => EX.smul_mem _ ?_, ?_, hB, ?_⟩
  · beta_reduce; rw [f (mem_range.1 hk)]; exact lc_mem fun _ => add_mem (EX.smul_mem _ (ex _).2) (EX.smul_mem _ (ex _).1)
  · rw [hF, lc, bil_l]; exact sc fun _ _ => (sq _).symm
  have m0 : 0 ≤ quad n M z := by
    have : 0 ≤ quad n (fun k l => M k l + M l k) z := pM z
    rw [quad_add, show quad n (fun k l => M l k) z = quad n M z from sum_comm.trans (sc fun _ _ => sc fun _ _ => by ring)] at this; linarith
  have tr (N) (hN : N ≤ tn e) : ∑ x ∈ range N, w x * ∑ y ∈ range (x + 1), w y * Q x y = QB (lc N w ζ) (lc N w ζ) := by
    have sQ (u v) : QB u v = QB v u := by simp only [eQ, eW, ip_symm (Kin u), ip_symm u, T_pos.symm u, sU u v, sC u, sB 15 (Kin u) (Kin v), add_comm (U u _), add_comm (B 15 u _)]
    induction N with
    | zero => simp [lc]
    | succ N ih =>
      rw [sum_range_succ, ih (by omega), sum_range_succ, q hN le_rfl, lc_r ((2 : ℝ) • QB) (u := ζ) (v := ζ N) fun y hy => by rw [q hN hy.le, if_pos hy]; norm_num,
        show lc (N + 1) w ζ = lc N w ζ + w N • ζ N from sum_range_succ _ _, if_neg (lt_irrefl _), show (1.0 : ℝ) = 1 by norm_num]
      bsimp; rw [sQ (lc ..) (ζ N)]; ring
  have m1 : quad n M z = Fsq e ψ - ip Fz Fz / D - (QB ξ ξ + 2 * GB ξ Fz) := by
    simp only [M]; rw [quad_sub, quad_sub]; refine congrArg₂ (· - ·) (congrArg₂ (· - ·) (sc fun k hk => ?_) ?_) ?_
    · simp [kdl_eq, dl, hk, sq, z]
    · simp only [div_eq_inv_mul]; rw [quad_mul]; refine congrArg _ (quad_bil _ _ _ (fun k hk l hl => ?_) _)
      rw [← Fc_eq FG (aKm F e he l hl).1]; exact lc_r _ fun t ht => FS_eq FG (aKm F e he k hk).1 _ _ ht
    have p (x) (hx : x < tn e) : ∑ l ∈ range n, z l * P l x = ∑ y ∈ range (x + 1), w y * Q x y + 2 * GB (ζ x) Fz := by
      simp only [w, sum_mul]; rw [sum_comm, hF, lc, bil_r, mul_sum, ← sum_add_distrib]; refine sc fun l hl => ?_
      rw [f hl, ← lc_r GB fun u hu => g hx (by have := aKm F e he l hl; omega)]; simp only [P, mul_assoc, ← mul_sum]; ring
    rw [← tr _ le_rfl, hξ, lc, bil_l, mul_sum, ← sum_add_distrib, quad_sum]; refine sc fun x hx => ?_
    rw [mul_left_comm, ← mul_add, ← p x hx, sum_mul_sum]; exact sc fun _ _ => sc fun _ _ => by ring
  rw [m1, eQ, eG, eW, add_self_div_two_aux] at m0
  change _ + (_ - 2 * ∑ b ∈ range 14, bcu c b * _) / D + ∑ b ∈ range 17, c0 b * _ + (if c < nNear then pa2 c * _ else fK2 c * _) ≤ _
  rw [← eU, ← eC]; bsimp; rw [ip_symm Fz ξ, ip_symm Fz (Kin ξ), tk ξ ξ, ← T_kin ξ ξ]
  linear_combination m0
end HF
end
end

-- Module KL
section
noncomputable section
namespace HF
open QM Finset Numerics Real

def tay (N : ℕ) (t : ℝ) : ℝ := ∑ i ∈ range N, t ^ i / i.factorial
theorem tay_le (N t) : |tay N t| ≤ exp |t| := (abs_sum_le_sum_abs ..).trans (by
  --> ⊢ ∑ i ∈ range N, |t ^ i / ↑i.factorial| ≤ rexp |t|
  simpa [abs_div] using sum_le_exp_of_nonneg (abs_nonneg t) N)
theorem tay_err {θ : ℝ} (h : 1 ≤ θ) (N t) : |exp t - tay N t| ≤ exp (θ * |t|) / θ ^ N := by
  have S (t : ℝ) := (hasSum_nat_add_iff' N).2 (NormedSpace.expSeries_div_hasSum_exp t)
  --> S : ∀ (t : ℝ), HasSum (fun n => t ^ (n + N) / ↑(n + N).factorial) (NormedSpace.exp t - ∑ i ∈ range N, t ^ i / ↑i.factorial)
  rw [← exp_eq_exp_ℝ] at S
  --> S : ∀ (t : ℝ), HasSum (fun n => t ^ (n + N) / ↑(n + N).factorial) (rexp t - ∑ i ∈ range N, t ^ i / ↑i.factorial)
  have p : 0 < θ := by linarith
  refine ((S t).norm_le_of_bounded ((S (θ * |t|)).div_const (θ ^ N)) fun i => ?_).trans ?_
  --> i : ℕ  ⊢ ‖t ^ (i + N) / ↑(i + N).factorial‖ ≤ (θ * |t|) ^ (i + N) / ↑(i + N).factorial / θ ^ N
  · rw [norm_eq_abs, abs_div, abs_pow, Nat.abs_cast, div_right_comm, mul_pow]; gcongr
    --> ⊢ |t| ^ (i + N) ≤ θ ^ (i + N) * |t| ^ (i + N) / θ ^ N
    rw [le_div_iff₀' (by positivity)]; gcongr; /-> ⊢ N ≤ i + N -/ omega
  --> ⊢ (rexp (θ * |t|) - ∑ i ∈ range N, (θ * |t|) ^ i / ↑i.factorial) / θ ^ N ≤ rexp (θ * |t|) / θ ^ N
  · gcongr; /-> ⊢ rexp (θ * |t|) - ∑ i ∈ range N, (θ * |t|) ^ i / ↑i.factorial ≤ rexp (θ * |t|) -/ exact sub_le_self _ (by positivity)
theorem tay_two {θ : ℝ} (h : 1 ≤ θ) (N s t) : |exp (s + t) - tay N s * tay N t| ≤ 2 / θ ^ N * exp (θ * (|s| + |t|)) := by
  have p : 0 < θ := by linarith
  have k (t : ℝ) : exp |t| ≤ exp (θ * |t|) := exp_le_exp.2 (le_mul_of_one_le_left (abs_nonneg _) h)
  rw [show exp (s + t) - tay N s * tay N t = (exp s - tay N s) * exp t + tay N s * (exp t - tay N t) by rw [exp_add]; /-> ⊢ rexp s * rexp t - tay N s * tay N t = (rexp s - tay N s) * rexp t + tay N s * (rexp t - tay N t) -/ ring]
  --> ⊢ |(rexp s - tay N s) * rexp t + tay N s * (rexp t - tay N t)| ≤ 2 / θ ^ N * rexp (θ * (|s| + |t|))
  refine (abs_add_le ..).trans ?_
  --> ⊢ |(rexp s - tay N s) * rexp t| + |tay N s * (rexp t - tay N t)| ≤ 2 / θ ^ N * rexp (θ * (|s| + |t|))
  rw [abs_mul, abs_mul, abs_exp, mul_add, exp_add]
  --> ⊢ |rexp s - tay N s| * rexp t + |tay N s| * |rexp t - tay N t| ≤ 2 / θ ^ N * (rexp (θ * |s|) * rexp (θ * |t|))
  linear_combination mul_le_mul (tay_err h N s) ((exp_le_exp.2 (le_abs_self t)).trans (k t)) (by positivity) (by positivity) +
    mul_le_mul ((tay_le N s).trans (k s)) (tay_err h N t) (by positivity) (by positivity)

def cw0 (m n : ℕ) : ℝ := nu m * ∑ p ∈ range (n + 1), if (2 * p - n) + (n - 2 * p) = m then (n.choose p : ℝ) / 2 ^ n else 0
def cfq (q : F3) (a C : ℝ) (j n n' : ℕ) : ℝ := ∫ p : ℝ × ℝ, om 1 p.1 * (p.1 ^ n * gs a 0 p.1 * ((p.2 - C) ^ n' * gs a C p.2)) * pw j q p
theorem g3_cyl (a C p θ) : g3 a (pt 0 C) (cyl (p, θ)) = gs a 0 p.1 * gs a C p.2 := by
  simp only [g3, gs, nsq, pt0, pt1, pt2, sub_zero, cyl_s, cyl2, mul_add, exp_add]
theorem HI.prod {f g : Space → ℝ} {a b} (h : HI f a) (k : HI g b) : HI (fun z : Space × Space => f z.1 * g z.2) (a * b) :=
  ⟨h.i.mul_prod k.i, (integral_prod_mul f g).trans (by rw [h.e, k.e])⟩

theorem feat_hi (q : F3) {a : ℝ} (ha : 0 ≤ a) (C : ℝ) {M n : ℕ} (hn : n ≤ M) (n' : ℕ) :
    HI (fun z : Space × Space => (z.1 0 * z.2 0 + z.1 1 * z.2 1) ^ n * ((z.1 2 - C) * (z.2 2 - C)) ^ n' * (g3 a (pt 0 C) z.1 * g3 a (pt 0 C) z.2 * (q.f z.1 * q.f z.2)))
      (∑ j ∈ range (2 * M + 1), cw0 (mj j) n * cfq q a C j n n' ^ 2) := by
  let w (x : Space) : ℂ := x 0 + x 1 * Complex.I
  let H (p : ℕ) (x : Space) : ℂ := w x ^ p * (starRingEnd ℂ (w x)) ^ (n - p)
  have cH (p) : Continuous (H p) := by fun_prop
  let L (h : ℝ → ℝ) := ∫ p : ℝ × ℝ, om 1 p.1 * (p.1 ^ n * gs a 0 p.1 * ((p.2 - C) ^ n' * gs a C p.2)) * av fun θ => h θ * q.f (cyl (p, θ))
  have Lm (c : ℝ) (h : ℝ → ℝ) : L (fun θ => c * h θ) = c * L h := by
    rw [← integral_const_mul]; /-> ⊢ (L fun θ => c * h θ) = ∫ (a_1 : ℝ × ℝ), c * (om 1 a_1.1 * (a_1.1 ^ n * gs a 0 a_1.1 * ((a_1.2 - C) ^ n' * gs a C a_1.2)) * av fun θ => h θ * S.f q (cyl (a_1, θ))) -/ exact ic fun p => by simp only [mul_assoc c, av_mul]; /-> p : ℝ × ℝ  ⊢ om 1 p.1 * (p.1 ^ n * gs a 0 p.1 * ((p.2 - C) ^ n' * gs a C p.2)) * (c * av fun x => h x * S.f q (cyl (p, x))) = c * (om 1 p.1 * (p.1 ^ n * gs a 0 p.1 * ((p.2 - C) ^ n' * gs a C p.2)) * av fun θ => h θ * S.f q (cyl (p, θ))) -/ ring
  have one (p) (r : ℂ → ℝ) (cr : Continuous r) (br : ∀ z, |r z| ≤ ‖z‖) (h : ℝ → ℝ) (e : ∀ P θ, r (H p (cyl (P, θ))) = P.1 ^ n * h θ) :
      HI (fun x => r (H p x) * ((x 2 - C) ^ n' * g3 a (pt 0 C) x * q.f x)) (L h) := by
    have s : Slow fun x => r (H p x) := Slow.mono (g := fun x : Space => (|x 0| + |x 1|) ^ p * (|x 0| + |x 1|) ^ (n - p)) (by fun_prop) (cr.comp (cH p)).measurable
      fun x => (br _).trans (by
        --> x : Space  ⊢ ‖H p x‖ ≤ (|x.ofLp 0| + |x.ofLp 1|) ^ p * (|x.ofLp 0| + |x.ofLp 1|) ^ (n - p)
        have : ‖w x‖ ≤ |x 0| + |x 1| := (norm_add_le ..).trans (by simp)
        simp only [H, norm_mul, norm_pow, Complex.norm_conj]; /-> ⊢ ‖w x‖ ^ p * ‖w x‖ ^ (n - p) ≤ (|x.ofLp 0| + |x.ofLp 1|) ^ p * (|x.ofLp 0| + |x.ofLp 1|) ^ (n - p) -/ gcongr)
    have I := ((q.rapid.slow_mul (Slow.mul (f := fun x : Space => (x 2 - C) ^ n') (by fun_prop) (g3_slow ha (pt 0 C)))).slow_mul s).integrable
    --> I : Integrable (fun x => r (H p x) * ((x.ofLp 2 - C) ^ n' * g3 a (pt 0 C) x * S.f q x)) volume
    refine ⟨I, (int_cyl (by have := cH p; unfold g3; fun_prop) I).2.trans (ic fun P => ?_)⟩
    --> P : ℝ × ℝ
    --> ⊢ (om 1 P.1 * av fun θ => r (H p (cyl (P, θ))) * (((cyl (P, θ)).ofLp 2 - C) ^ n' * g3 a (pt 0 C) (cyl (P, θ)) * S.f q (cyl (P, θ)))) = om 1 P.1 * (P.1 ^ n * gs a 0 P.1 * ((P.2 - C) ^ n' * gs a C P.2)) * av fun θ => h θ * S.f q (cyl (P, θ))
    rw [mul_assoc, ← av_mul (_ * _)]; congr 1
    --> ⊢ (av …) = av fun x => P.1 ^ n * gs a 0 P.1 * ((P.2 - C) ^ n' * gs a C P.2) * (h x * S.f q (cyl (P, x)))
    exact avc fun θ => by rw [e, g3_cyl, cyl2]; /-> θ : ℝ  ⊢ P.1 ^ n * h θ * (((P, θ).1.2 - C) ^ n' * (gs a 0 P.1 * gs a C P.2) * S.f q (cyl (P, θ))) = … * (h θ * S.f q (cyl (P, θ))) -/ ring
  have Hc (p) (hp : p ≤ n) (P θ) : H p (cyl (P, θ)) = ((P.1 ^ n : ℝ) : ℂ) * Complex.exp (((2 * p - n) * θ : ℝ) * Complex.I) := by
    have : w (cyl (P, θ)) = P.1 * Complex.exp (θ * Complex.I) := by simp [w, Complex.exp_mul_I]; /-> ⊢ ↑P.1 * Complex.cos ↑θ + ↑P.1 * Complex.sin ↑θ * Complex.I = ↑P.1 * (Complex.cos ↑θ + Complex.sin ↑θ * Complex.I) -/ ring
    obtain ⟨k, rfl⟩ := Nat.exists_eq_add_of_le hp
    --> k : ℕ;  hn : p + k ≤ M
    --> one : ∀ (p_1 : ℕ) (r : ℂ → ℝ), Continuous r → (∀ (z : ℂ), |r z| ≤ ‖z‖) → ∀ (h : ℝ → ℝ), (∀ (P : ℝ × ℝ) (θ : ℝ), r (H p_1 (cyl (P, θ))) = P.1 ^ (p + k) * h θ) → HI (fun x => r (H p_1 x) * …) (L h)
    --> hp : p ≤ p + k
    --> ⊢ H p (cyl (P, θ)) = ↑(P.1 ^ (p + k)) * Complex.exp (↑((2 * ↑p - ↑(p + k)) * θ) * Complex.I)
    simp only [H, this, map_mul, ← Complex.exp_conj, Complex.conj_ofReal, Complex.conj_I, mul_pow, ← Complex.exp_nat_mul, Nat.add_sub_cancel_left]
    --> ⊢ ↑P.1 ^ p * Complex.exp (↑p * (↑θ * Complex.I)) * (↑P.1 ^ k * Complex.exp (↑k * (↑θ * -Complex.I))) = …
    rw [mul_mul_mul_comm, ← Complex.exp_add, ← pow_add]; push_cast; congr 2; /-> ⊢ ↑p * (↑θ * Complex.I) + ↑k * (↑θ * -Complex.I) = (2 * ↑p - (↑p + ↑k)) * ↑θ * Complex.I -/ ring
  refine (HI.sum (range (n + 1)) fun p hp =>
    have hp := Nat.lt_succ_iff.1 (mem_range.1 hp)
    have a := one p Complex.re Complex.continuous_re Complex.abs_re_le_norm (fun θ => cos ((2 * p - n) * θ)) fun P θ => by
      --> p : ℕ;  hp✝ : p ∈ range (n + 1);  hp : p ≤ n;  P : ℝ × ℝ;  θ : ℝ
      --> ⊢ (H p (cyl (P, θ))).re = P.1 ^ n * cos ((2 * ↑p - ↑n) * θ)
      rw [Hc p hp, Complex.re_ofReal_mul, Complex.exp_ofReal_mul_I_re]
    have b := one p Complex.im Complex.continuous_im Complex.abs_im_le_norm (fun θ => sin ((2 * p - n) * θ)) fun P θ => by
      --> ha : 0 ≤ a✝
      --> one : ∀ (p : ℕ) (r : ℂ → ℝ), Continuous r → (∀ (z : ℂ), |r z| ≤ ‖z‖) → ∀ (h : ℝ → ℝ), … → HI (fun x => r (H p x) * ((x.ofLp 2 - C) ^ n' * g3 a✝ (pt 0 C) x * S.f q x)) (L h)
      --> p : ℕ;  hp✝ : p ∈ range (n + 1);  hp : p ≤ n
      --> a : HI (fun x => (H p x).re * ((x.ofLp 2 - C) ^ n' * g3 a✝ (pt 0 C) x * S.f q x)) (L fun θ => cos ((2 * ↑p - ↑n) * θ))
      --> P : ℝ × ℝ;  θ : ℝ  ⊢ (H p (cyl (P, θ))).im = P.1 ^ n * sin ((2 * ↑p - ↑n) * θ)
      rw [Hc p hp, Complex.im_ofReal_mul, Complex.exp_ofReal_mul_I_im]
    ((a.prod a).add (b.prod b)).mul ((n.choose p : ℝ) / 2 ^ n)).cg (fun ⟨x, y⟩ => ?_) ?_
  --> x✝ : Space × Space;  x y : Space  ⊢ (long)
  · have e : (((2 * (x 0 * y 0 + x 1 * y 1)) ^ n : ℝ) : ℂ) = ∑ p ∈ range (n + 1), ((n.choose p : ℝ) : ℂ) * (H p x * starRingEnd ℂ (H p y)) := by
      rw [Complex.ofReal_pow, show ((2 * (x 0 * y 0 + x 1 * y 1) : ℝ) : ℂ) = w x * starRingEnd ℂ (w y) + starRingEnd ℂ (w x) * w y by
        apply Complex.ext <;> simp [w] <;> ring, add_pow]
      --> ⊢ ∑ m ∈ range (n + 1), (w x * (starRingEnd ℂ) (w y)) ^ m * ((starRingEnd ℂ) (w x) * w y) ^ (n - m) * ↑(n.choose m) = …
      exact sc fun p _ => by simp only [H, map_mul, map_pow, Complex.conj_conj, mul_pow]; push_cast; /-> p : ℕ;  x✝ : p < n + 1  ⊢ w x ^ p * (starRingEnd ℂ) (w y) ^ p * ((starRingEnd ℂ) (w x) ^ (n - p) * w y ^ (n - p)) * ↑(n.choose p) = ↑(n.choose p) * (w x ^ p * (starRingEnd ℂ) (w x) ^ (n - p) * ((starRingEnd ℂ) (w y) ^ p * w y ^ (n - p))) -/ ring
    have e := congrArg Complex.re e
    --> e : (↑…).re = (∑ p ∈ range (n + 1), …).re  ⊢ (long)
    rw [Complex.ofReal_re, Complex.re_sum, mul_pow, mul_comm, ← eq_div_iff (by positivity)] at e
    --> e : … ^ n = (∑ i ∈ range (n + 1), (↑↑(n.choose i) * (H i x * (starRingEnd ℂ) (H i y))).re) / 2 ^ n
    --> ⊢ (long)
    simp only [e, sum_div, sum_mul]
    exact sc fun p _ => by rw [Complex.re_ofReal_mul, Complex.mul_re, Complex.conj_re, Complex.conj_im, mul_pow]; /-> p : ℕ;  x✝ : p < n + 1  ⊢ (long) -/ ring
  --> ⊢ ∑ j ∈ range (2 * M + 1), cw0 (mj j) n * cfq q a C j n n' ^ 2 = ∑ i ∈ range (n + 1), ↑(n.choose i) / 2 ^ n * (((L fun θ => cos ((2 * ↑i - ↑n) * θ)) * L fun θ => cos ((2 * ↑i - ↑n) * θ)) + (L fun θ => sin ((2 * ↑i - ↑n) * θ)) * L fun θ => sin ((2 * ↑i - ↑n) * θ))
  simp only [cw0, mul_sum, sum_mul]; rw [sum_comm]; refine sc fun p _ => ?_
  --> p : ℕ;  x✝ : p < n + 1
  --> ⊢ ∑ x ∈ range (2 * M + 1), (nu (mj x) * if 2 * p - n + (n - 2 * p) = mj x then ↑(n.choose p) / 2 ^ n else 0) * cfq q a C x n n' ^ 2 = ↑(n.choose p) / 2 ^ n * (((L fun θ => cos ((2 * ↑p - ↑n) * θ)) * L fun θ => cos ((2 * ↑p - ↑n) * θ)) + (L fun θ => sin ((2 * ↑p - ↑n) * θ)) * L fun θ => sin ((2 * ↑p - ↑n) * θ))
  have Ly (j) : nu (mj j) * cfq q a C j n n' ^ 2 = L (yy j) ^ 2 := by
    rw [funext (yy_Y j), Lm, mul_pow, sq_sqrt (nu_pos _).le]; /-> ⊢ nu (mj j) * cfq q a C j n n' ^ 2 = nu (mj j) * L (Y j) ^ 2 -/ rfl
  have k (m : ℕ) (hm : m ≤ M) : ∑ j ∈ range (2 * M + 1), (if m = mj j then L (yy j) ^ 2 else 0) = L (fun θ => cos (m * θ)) ^ 2 + L (fun θ => sin (m * θ)) ^ 2 := by
    simp only [sum_pairs, mj_odd, mj_even, show mj 0 = 0 from rfl, funext yy_zero, funext (yy_odd _), funext (yy_even _), sum_add_distrib]
    --> ⊢ (if m = 0 then (L fun x => 1) ^ 2 else 0) + ((∑ x ∈ range M, if m = x + 1 then (L fun x_1 => cos ((↑x + 1) * x_1)) ^ 2 else 0) + ∑ x ∈ range M, if m = x + 1 then (L fun x_1 => sin ((↑x + 1) * x_1)) ^ 2 else 0) = …
    rcases m with _ | m
    --> hm : 0 ≤ M
    --> ⊢ (if 0 = 0 then (L fun x => 1) ^ 2 else 0) + ((∑ x ∈ range M, if 0 = x + 1 then … else 0) + ∑ x ∈ range M, if 0 = x + 1 then … else 0) = (L fun θ => cos (↑0 * θ)) ^ 2 + (L fun θ => sin (↑0 * θ)) ^ 2
    · simp [show L (fun _ => 0) = 0 by simpa using Lm 0 id]
    --> hm : m + 1 ≤ M
    --> ⊢ (if m + 1 = 0 then (L fun x => 1) ^ 2 else 0) + ((∑ x ∈ range M, if m + 1 = x + 1 then … else 0) + ∑ x ∈ range M, if m + 1 = x + 1 then … else 0) = (L fun θ => cos (↑(m + 1) * θ)) ^ 2 + (L fun θ => sin (↑(m + 1) * θ)) ^ 2
    · simp [show m < M from hm]
  have : L (fun θ => cos ((2 * p - n) * θ)) ^ 2 + L (fun θ => sin ((2 * p - n) * θ)) ^ 2 = ∑ j ∈ range (2 * M + 1), if (2 * p - n) + (n - 2 * p) = mj j then L (yy j) ^ 2 else 0 := by
    rw [k _ (by omega)]
    --> ⊢ … = (L fun θ => cos (↑(2 * p - n + (n - 2 * p)) * θ)) ^ 2 + (L fun θ => sin (↑(2 * p - n + (n - 2 * p)) * θ)) ^ 2
    rcases le_total n (2 * p) with h | h
    --> h : n ≤ 2 * p
    · simp [h]
    --> h : 2 * p ≤ n
    · have := Lm (-1) fun θ => sin ((n - 2 * p) * θ)
      --> this : (L fun θ => -1 * sin ((↑n - 2 * ↑p) * θ)) = -1 * L fun θ => sin ((↑n - 2 * ↑p) * θ)
      rw [← neg_sub (n : ℝ)]; simp only [neg_mul, cos_neg, sin_neg, one_mul] at this ⊢; /-> this : (L fun θ => -sin ((↑n - 2 * ↑p) * θ)) = -L fun θ => sin ((↑n - 2 * ↑p) * θ)  ⊢ (L fun θ => cos ((↑n - 2 * ↑p) * θ)) ^ 2 + (L fun θ => -sin ((↑n - 2 * ↑p) * θ)) ^ 2 = … -/ simp [h, this]
  rw [← sq, ← sq, this, mul_sum]; /-> ⊢ … = ∑ i ∈ range (2 * M + 1), ↑(n.choose p) / 2 ^ n * if 2 * p - n + (n - 2 * p) = mj i then L (yy i) ^ 2 else 0 -/ exact sc fun j _ => by rw [← Ly]; /-> j : ℕ;  x✝ : j < 2 * M + 1  ⊢ (nu (mj j) * if 2 * p - n + (n - 2 * p) = mj j then ↑(n.choose p) / 2 ^ n else 0) * cfq q a C j n n' ^ 2 = ↑(n.choose p) / 2 ^ n * if 2 * p - n + (n - 2 * p) = mj j then nu (mj j) * cfq q a C j n n' ^ 2 else 0 -/ split_ifs <;> ring

theorem gg_hi {a b : ℝ} (ha : 0 < a) (hb : 0 ≤ b) (A x : Space) : HI (fun y => g3 b x y * g3 a A y) (√(π / (a + b)) ^ 3 * g3 (a * b / (a + b)) A x) := by
  refine ⟨by simpa only [gau_f ha, g3] using ((gau a A).rapid.slow_mul (g3_slow hb x)).integrable, ?_⟩
  --> ⊢ ∫ (x_1 : Space), g3 b x x_1 * g3 a A x_1 = √(π / (a + b)) ^ 3 * g3 (a * b / (a + b)) A x
  simpa only [hermiteGauss_zero, g3, norm_sub_rev A] using hermiteGauss_gaussian (l := 0) (P := A) (C := x) ha hb
theorem hc_soft {a : ℝ} (ha : 0 < a) (X : Space) : 2 * π / a * hermiteCoulomb 0 a 0 X = √(π / a) ^ 3 * softCoulomb √a ‖X‖ := by
  rw [show (0 : Fin 3 → ℕ) = ![0, 0, 0] by decide, hermiteCoulomb_zero, softCoulomb_eq_boys, sq_sqrt ha.le, EuclideanSpace.norm_sq_eq,
    pow_succ (√_), sq_sqrt (by positivity), sqrt_div pi_pos.le]
  --> ⊢ 2 * π / a * ((-2 * a) ^ 0 * boys 0 (a * (X.ofLp 0 ^ 2 + X.ofLp 1 ^ 2 + X.ofLp 2 ^ 2))) = π / a * (√π / √a) * (2 * √a / √π * boys 0 (a * ∑ i, ‖X.ofLp i‖ ^ 2))
  have := sqrt_pos.2 ha
  --> this : 0 < √a
  simp only [Fin.sum_univ_three, norm_eq_abs, sq_abs]; /-> ⊢ … = π / a * (√π / √a) * (2 * √a / √π * boys 0 (a * (X.ofLp 0 ^ 2 + X.ofLp 1 ^ 2 + X.ofLp 2 ^ 2))) -/ field_simp
theorem gc_hi {a : ℝ} (ha : 0 < a) (A x : Space) : HI (fun y => 1 / ‖y - x‖ * g3 a A y) (√(π / a) ^ 3 * softCoulomb √a ‖x - A‖) := by
  refine ⟨by simpa only [gau_f ha, g3] using ((w_coul x).mul_rapid (gau a A).rapid).integrable, ?_⟩
  --> ⊢ ∫ (x_1 : Space), 1 / ‖x_1 - x‖ * g3 a A x_1 = √(π / a) ^ 3 * softCoulomb √a ‖x - A‖
  simpa only [hermiteGauss_zero, g3, hc_soft ha, norm_sub_rev A] using hermiteGauss_coulomb (l := 0) (P := A) (C := x) ha
theorem g_hi {a : ℝ} (ha : 0 < a) (A : Space) : HI (g3 a A) (√(π / a) ^ 3) := (gg_hi ha le_rfl A A).cg (by simp [g3]) (by simp [g3])

def env (l : ℕ) (e : ℝ) : ℝ := (l / (2 * e * exp 1)) ^ l
theorem env_le (l : ℕ) {e s : ℝ} (he : 0 < e) (hs : 0 ≤ s) : (s / 2) ^ l ≤ env l e * exp (e * s) := by
  rcases l.eq_zero_or_pos with rfl | h
  --> ⊢ (s / 2) ^ 0 ≤ env 0 e * rexp (e * s)
  · simp [env]; /-> ⊢ 0 ≤ e * s -/ positivity
  --> h : l > 0
  have l0 : (0 : ℝ) < l := by positivity
  rw [env, show e * s = l * (e * s / l) by field_simp, exp_nat_mul, ← mul_pow]; gcongr ?_ ^ _
  --> ⊢ s / 2 ≤ ↑l / (2 * e * rexp 1) * rexp (e * s / ↑l)
  have := add_one_le_exp (e * s / l - 1)
  --> this : e * s / ↑l - 1 + 1 ≤ rexp (e * s / ↑l - 1)
  rw [exp_sub, sub_add_cancel] at this
  --> this : e * s / ↑l ≤ rexp (e * s / ↑l) / rexp 1
  generalize exp (e * s / l) = y at *; field_simp at this ⊢; /-> y : ℝ;  this : e * s * rexp 1 ≤ ↑l * y  ⊢ e * s * rexp 1 ≤ ↑l * y -/ linarith

/-- The exchange with one shell is at most a local potential and a form of finite rank. -/
theorem shell_le (q : F3) {a e θ ε : ℝ} (ha : 0 < a) (he : 0 < e) (hθ : 0 < θ) (hε : 0 ≤ ε) (hγ : 0 < 2 * (a - e) - θ) (C : ℝ) (l nb M : ℕ)
    (b c t : ℕ → ℝ) (N : ℕ → ℕ) (hb : ∀ i < nb, 0 < b i ∧ 0 ≤ c i ∧ 1 ≤ t i ∧ N i + l ≤ M ∧ 0 < a - e - (t i - 1) * b i)
    (h1 : ∀ r, 0 < r → ∑ i ∈ range nb, c i * exp (-b i * r ^ 2) ≤ 1 / r + ε) {P : Space → ℝ} (wP : Weight P)
    (h2 : ∀ x ≠ pt 0 C, env l e * g3 (2 * (a - e) - θ) (pt 0 C) x * (√(π / θ) ^ 3 * softCoulomb √θ ‖x - pt 0 C‖ + 2 * ε * √(π / θ) ^ 3 -
      ∑ i ∈ range nb, c i * (√(π / (θ + b i)) ^ 3 * g3 (θ * b i / (θ + b i)) (pt 0 C) x)) ≤ P x) :
    ∑ k ∈ range (l + 1), ∑ j ∈ range (k + 1), (l.choose k : ℝ) * k.choose j *
      DC (mul (sep (atm a 0 (k - j)) (atm a 0 j) (atm a C (l - k))) q) (mul (sep (atm a 0 (k - j)) (atm a 0 j) (atm a C (l - k))) q) ≤
    J P q q + ∑ i ∈ range nb, c i * (2 / t i ^ N i * env l e * √(π / (2 * (a - e - (t i - 1) * b i))) ^ 3 * ip q q +
      ∑ k ∈ range (l + 1), ∑ n ∈ range (N i), ∑ n' ∈ range (N i), (l.choose k : ℝ) * ((2 * b i) ^ n / n.factorial) * ((2 * b i) ^ n' / n'.factorial) *
        ∑ j ∈ range (2 * M + 1), cw0 (mj j) (n + k) * cfq q (a + b i) C j (n + k) (n' + (l - k)) ^ 2) := by
  set A := pt 0 C
  have swap {f : Space × Space → ℝ} {v} (h : HI f v) : HI (fun z : Space × Space => f (z.2, z.1)) v := ⟨Integrable.swap h.i, (integral_prod_swap f).trans h.e⟩
  let E (x y : Space) := 1 / ‖y - x‖ + 2 * ε - ∑ i ∈ range nb, c i * g3 (b i) x y
  let H (z : Space × Space) := env l e * g3 (2 * (a - e) - θ) A z.1 * (q.f z.1 * q.f z.1) * (E z.1 z.2 * g3 θ A z.2)
  have iH : Integrable H := by
    have w : Weight (E 0) := ((w_coul 0).add (.const _)).sub (.sum _ fun i hi => (g3_slow (hb i (mem_range.1 hi)).1.le 0).weight.const_mul _)
    refine ((int_pair w (mul (gau (2 * (a - e) - θ) A) (mul q q)) (gau θ A)).const_mul (env l e)).congr (.of_forall fun z => ?_)
    --> z : Space × Space
    --> ⊢ (fun x => env l e * (E 0 (x.1 - x.2) * (((mul (gau (2 * (a - e) - θ) A)) ((mul q) q)).f x.1 * S.f (gau θ A) x.2))) z = H z
    simp only [H, E, mul_f, gau_f hθ, gau_f hγ, g3, sub_zero, norm_sub_rev z.2 z.1]; /-> ⊢ env l e * ((1 / ‖z.1 - z.2‖ + 2 * ε - ∑ x ∈ range nb, c x * rexp (-b x * ‖z.1 - z.2‖ ^ 2)) * (rexp (-(2 * (a - e) - θ) * ‖z.1 - A‖ ^ 2) * (S.f q z.1 * S.f q z.1) * rexp (-θ * ‖z.2 - A‖ ^ 2))) = env l e * rexp (-(2 * (a - e) - θ) * ‖z.1 - A‖ ^ 2) * (S.f q z.1 * S.f q z.1) * ((1 / ‖z.1 - z.2‖ + 2 * ε - ∑ x ∈ range nb, c x * rexp (-b x * ‖z.1 - z.2‖ ^ 2)) * rexp (-θ * ‖z.2 - A‖ ^ 2)) -/ ring
  have HP : ∫ z, H z ≤ J P q q := by
    refine HI.ae (f := fun x => ∫ y, H (x, y)) ⟨iH.integral_prod_left, (integral_prod _ iH).symm⟩ (HI.J wP q q) ((volume.ae_ne A).mono fun x hx => ?_)
    --> x : Space;  hx : x ≠ A  ⊢ ∫ (y : Space), H (x, y) ≤ P x * (S.f q x * S.f q x)
    have : HI (fun y => E x y * g3 θ A y) _ := (((gc_hi hθ A x).add ((g_hi hθ A).mul (2 * ε))).sub (HI.sum (range nb) fun i hi => (gg_hi hθ (hb i (mem_range.1 hi)).1.le A x).mul (c i))).cg
      (fun y => by simp only [E, sub_mul, add_mul, sum_mul, mul_assoc]) rfl
    --> this : HI (fun y => E x y * g3 θ A y) (√(π / θ) ^ 3 * softCoulomb √θ ‖x - A‖ + 2 * ε * √(π / θ) ^ 3 - ∑ i ∈ range nb, c i * (√(π / (θ + b i)) ^ 3 * g3 (θ * b i / (θ + b i)) A x))
    simp only [H]; rw [integral_const_mul, this.e]
    --> ⊢ env l e * g3 (2 * (a - e) - θ) A x * (S.f q x * S.f q x) * (√(π / θ) ^ 3 * softCoulomb √θ ‖x - A‖ + 2 * ε * √(π / θ) ^ 3 - ∑ i ∈ range nb, c i * (√(π / (θ + b i)) ^ 3 * g3 (θ * b i / (θ + b i)) A x)) ≤ P x * (S.f q x * S.f q x)
    linear_combination mul_le_mul_of_nonneg_right (h2 x hx) (mul_self_nonneg (q.f x))
  have hq : HI (fun x => q.f x * q.f x) (ip q q) := ⟨S.int2 _ _, (ip_def _ _).symm⟩
  have sy {f : Space × Space → ℝ} {v} (h : HI f v) : HI (fun z : Space × Space => 1 / 2 * (f z + f (z.2, z.1))) v := ((h.add (swap h)).mul _).cg (fun _ => rfl) (by ring)
  refine le_trans ?_ (add_le_add_left HP _)
  --> ⊢ … ≤ (∫ (z : Space × Space), H z) + …
  refine HI.ae (HI.sum _ fun k _ => HI.sum _ fun j _ => HI.mul ⟨int_pair HermiteGaussian.weight_coulomb _ _, rfl⟩ _)
    ((sy ⟨iH, rfl⟩).add (HI.sum _ fun i hi => HI.mul (HI.add (sy (((g_hi (mul_pos two_pos (hb i (mem_range.1 hi)).2.2.2.2) A).mul _).prod hq))
      (HI.sum _ fun k hk => HI.sum _ fun n hn => HI.sum _ fun n' _ => HI.mul (feat_hi q (add_pos ha (hb i (mem_range.1 hi)).1).le C (by
        --> i : ℕ;  hi : i ∈ range nb;  k : ℕ;  hk : k ∈ range (l + 1);  n : ℕ;  hn : n ∈ range (N i);  n' : ℕ
        --> x✝ : n' ∈ range (N i)  ⊢ n + k ≤ M
        have := (hb i (mem_range.1 hi)).2.2.2.1; rw [mem_range] at hk hn; omega) _) _)) _)) ?_
  have apart : ∀ᵐ p : Space × Space ∂volume.prod volume, 0 < ‖p.1 - p.2‖ :=
    (Measure.ae_prod_iff_ae_ae (measurableSet_lt measurable_const (by fun_prop))).2
      (.of_forall fun x => (volume.ae_ne x).mono fun y hy => norm_sub_pos_iff.2 hy.symm)
  refine apart.mono fun ⟨x, y⟩ hr => ?_
  --> x✝ : Space × Space;  x y : Space;  hr : 0 < ‖(x, y).1 - (x, y).2‖  ⊢ (long)
  dsimp only at hr ⊢
  --> hr : 0 < ‖x - y‖  ⊢ (long)
  obtain ⟨u, hu⟩ : ∃ u, x 0 * y 0 + x 1 * y 1 = u := ⟨_, rfl⟩
  obtain ⟨v, hv⟩ : ∃ v, (x 2 - C) * (y 2 - C) = v := ⟨_, rfl⟩
  rw [hu, hv]
  have uv : |u| + |v| ≤ (‖x - A‖ ^ 2 + ‖y - A‖ ^ 2) / 2 := by
    have k (s t : ℝ) : |s * t| ≤ (s ^ 2 + t ^ 2) / 2 := abs_le.2 ⟨by nlinarith only [sq_nonneg (s + t)], by nlinarith only [sq_nonneg (s - t)]⟩
    simp only [nsq, A, pt0, pt1, pt2, sub_zero, ← hu, ← hv]
    --> ⊢ |x.ofLp 0 * y.ofLp 0 + x.ofLp 1 * y.ofLp 1| + |(x.ofLp 2 - C) * (y.ofLp 2 - C)| ≤ (x.ofLp 0 ^ 2 + x.ofLp 1 ^ 2 + (x.ofLp 2 - C) ^ 2 + (y.ofLp 0 ^ 2 + y.ofLp 1 ^ 2 + (y.ofLp 2 - C) ^ 2)) / 2
    linarith only [abs_add_le (x 0 * y 0) (x 1 * y 1), k (x 0) (y 0), k (x 1) (y 1), k (x 2 - C) (y 2 - C)]
  have rr : ‖x - y‖ ^ 2 = ‖x - A‖ ^ 2 + ‖y - A‖ ^ 2 - 2 * (u + v) := by simp only [nsq, A, pt0, pt1, pt2, ← hu, ← hv]; /-> ⊢ (x.ofLp 0 - y.ofLp 0) ^ 2 + (x.ofLp 1 - y.ofLp 1) ^ 2 + (x.ofLp 2 - y.ofLp 2) ^ 2 = (x.ofLp 0 - 0) ^ 2 + (x.ofLp 1 - 0) ^ 2 + (x.ofLp 2 - C) ^ 2 + ((y.ofLp 0 - 0) ^ 2 + (y.ofLp 1 - 0) ^ 2 + (y.ofLp 2 - C) ^ 2) - 2 * (x.ofLp 0 * y.ofLp 0 + x.ofLp 1 * y.ofLp 1 + (x.ofLp 2 - C) * (y.ofLp 2 - C)) -/ ring
  have D : |(u + v) ^ l| ≤ env l e * exp (e * (‖x - A‖ ^ 2 + ‖y - A‖ ^ 2)) := by
    rw [abs_pow]; /-> ⊢ |u + v| ^ l ≤ env l e * rexp (e * (‖x - A‖ ^ 2 + ‖y - A‖ ^ 2)) -/ exact (pow_le_pow_left₀ (abs_nonneg _) ((abs_add_le u v).trans uv) l).trans (env_le l he (by positivity))
  have e0 : 0 ≤ env l e := by unfold env; /-> ⊢ 0 ≤ (↑l / (2 * e * rexp 1)) ^ l -/ positivity
  have AM {K K' s s1 s2 : ℝ} (k : |K| ≤ K' * exp s) (k0 : 0 ≤ K') (h : 2 * s ≤ s1 + s2) : K * (q.f x * q.f y) ≤ K' / 2 * (exp s1 * (q.f x * q.f x) + exp s2 * (q.f y * q.f y)) := by
    have : |K| ≤ K' * (exp (s1 / 2) * exp (s2 / 2)) := k.trans (by rw [← exp_add]; gcongr; /-> ⊢ s ≤ s1 / 2 + s2 / 2 -/ linarith only [h])
    refine (le_abs_self _).trans ?_
    --> ⊢ |K * (S.f q x * S.f q y)| ≤ K' / 2 * (rexp s1 * (S.f q x * S.f q x) + rexp s2 * (S.f q y * S.f q y))
    rw [abs_mul, abs_mul, ← abs_mul_abs_self (q.f x), ← abs_mul_abs_self (q.f y), ← add_halves s1, ← add_halves s2, exp_add, exp_add]
    --> ⊢ |K| * (|S.f q x| * |S.f q y|) ≤ K' / 2 * (rexp (s1 / 2) * rexp (s1 / 2) * (|S.f q x| * |S.f q x|) + rexp (s2 / 2) * rexp (s2 / 2) * (|S.f q y| * |S.f q y|))
    linear_combination mul_le_mul_of_nonneg_right this (mul_nonneg (abs_nonneg (q.f x)) (abs_nonneg (q.f y))) +
      1 / 2 * mul_nonneg k0 (sq_nonneg (exp (s1 / 2) * |q.f x| - exp (s2 / 2) * |q.f y|))
  have Es : E y x = E x y := by simp only [E, g3, norm_sub_rev x y]
  refine le_of_eq_of_le (b := (E y x - 2 * ε) * ((u + v) ^ l * (g3 a A x * g3 a A y) * (q.f x * q.f y)) +
    ∑ i ∈ range nb, c i * (g3 (b i) y x * ((u + v) ^ l * (g3 a A x * g3 a A y) * (q.f x * q.f y)))) ?_ (add_le_add ?_ (sle fun i hi => mul_le_mul_of_nonneg_left ?_ (hb i hi).2.1))
  · simp only [← mul_assoc (c _), ← sum_mul, ← add_mul, E]
    --> ⊢ ∑ i ∈ range (l + 1), ∑ i_1 ∈ range (i + 1), ↑(l.choose i) * ↑(i.choose i_1) * (1 / ‖x - y‖ * (((mul (((sep (atm a 0 (i - i_1))) (atm a 0 i_1)) (atm a C (l - i)))) q).f x * ((mul (((sep (atm a 0 (i - i_1))) (atm a 0 i_1)) (atm a C (l - i)))) q).f y)) = (1 / ‖x - y‖ + 2 * ε - ∑ i ∈ range nb, c i * g3 (b i) y x - 2 * ε + ∑ i ∈ range nb, c i * g3 (b i) y x) * ((u + v) ^ l * (g3 a A x * g3 a A y) * (S.f q x * S.f q y))
    rw [show ∀ p s : ℝ, p + 2 * ε - s - 2 * ε + s = p from fun _ _ => by ring, add_pow, ← hu, add_comm (x 0 * y 0), ← hv]
    --> ⊢ … = 1 / ‖x - y‖ * ((∑ m ∈ range (l + 1), (x.ofLp 1 * y.ofLp 1 + x.ofLp 0 * y.ofLp 0) ^ m * ((x.ofLp 2 - C) * (y.ofLp 2 - C)) ^ (l - m) * ↑(l.choose m)) * (g3 a A x * g3 a A y) * (S.f q x * S.f q y))
    simp only [add_pow, sum_mul, mul_sum]
    --> ⊢ … = ∑ x_1 ∈ range (l + 1), ∑ i ∈ range (x_1 + 1), 1 / ‖x - y‖ * ((x.ofLp 1 * y.ofLp 1) ^ i * (x.ofLp 0 * y.ofLp 0) ^ (x_1 - i) * ↑(x_1.choose i) * ((x.ofLp 2 - C) * (y.ofLp 2 - C)) ^ (l - x_1) * ↑(l.choose x_1) * (g3 a A x * g3 a A y) * (S.f q x * S.f q y))
    refine sc fun k _ => sc fun j _ => ?_
    --> k : ℕ;  x✝¹ : k < l + 1;  j : ℕ;  x✝ : j < k + 1
    --> ⊢ ↑(l.choose k) * ↑(k.choose j) * (1 / ‖x - y‖ * (((mul (((sep (atm a 0 (k - j))) (atm a 0 j)) (atm a C (l - k)))) q).f x * ((mul (((sep (atm a 0 (k - j))) (atm a 0 j)) (atm a C (l - k)))) q).f y)) = 1 / ‖x - y‖ * ((x.ofLp 1 * y.ofLp 1) ^ j * (x.ofLp 0 * y.ofLp 0) ^ (k - j) * ↑(k.choose j) * ((x.ofLp 2 - C) * (y.ofLp 2 - C)) ^ (l - k) * ↑(l.choose k) * (g3 a A x * g3 a A y) * (S.f q x * S.f q y))
    simp only [mul_f, sep_f, atm_f ha, g3, nsq x A, nsq y A, mul_add, exp_add, mul_pow]
    simp only [A, pt0, pt1, pt2, sub_zero]; generalize x 2 - C = p1; generalize y 2 - C = p2; /-> p1 p2 : ℝ  ⊢ (long) -/ ring
  --> ⊢ (E y x - 2 * ε) * ((u + v) ^ l * (g3 a A x * g3 a A y) * (S.f q x * S.f q y)) ≤ 1 / 2 * (H (x, y) + H (y, x))
  · have k : |E y x - 2 * ε| ≤ E y x := by
      have := h1 _ hr
      --> this : ∑ i ∈ range nb, c i * rexp (-b i * ‖x - y‖ ^ 2) ≤ 1 / ‖x - y‖ + ε
      simp only [E, g3]; /-> ⊢ |1 / ‖x - y‖ + 2 * ε - ∑ i ∈ range nb, c i * rexp (-b i * ‖x - y‖ ^ 2) - 2 * ε| ≤ 1 / ‖x - y‖ + 2 * ε - ∑ i ∈ range nb, c i * rexp (-b i * ‖x - y‖ ^ 2) -/ exact abs_le.2 ⟨by linarith only [this], by linarith only [hε]⟩
    have K := AM (K := (E y x - 2 * ε) * (u + v) ^ l * (g3 a A x * g3 a A y)) (K' := E y x * env l e)
      (s := e * (‖x - A‖ ^ 2 + ‖y - A‖ ^ 2) + -a * ‖x - A‖ ^ 2 + -a * ‖y - A‖ ^ 2)
      (s1 := -(2 * (a - e) - θ) * ‖x - A‖ ^ 2 + -θ * ‖y - A‖ ^ 2) (s2 := -(2 * (a - e) - θ) * ‖y - A‖ ^ 2 + -θ * ‖x - A‖ ^ 2) (by
        --> ⊢ |(E y x - 2 * ε) * (u + v) ^ l * (g3 a A x * g3 a A y)| ≤ E y x * env l e * rexp (e * (‖x - A‖ ^ 2 + ‖y - A‖ ^ 2) + -a * ‖x - A‖ ^ 2 + -a * ‖y - A‖ ^ 2)
        rw [abs_mul, abs_mul, abs_of_pos (a := g3 _ _ _ * _) (by unfold g3; /-> ⊢ 0 < rexp (-a * ‖x - A‖ ^ 2) * rexp (-a * ‖y - A‖ ^ 2) -/ positivity)]
        --> ⊢ |E y x - 2 * ε| * |(u + v) ^ l| * (g3 a A x * g3 a A y) ≤ …
        refine (mul_le_mul_of_nonneg_right (mul_le_mul k D (abs_nonneg _) ((abs_nonneg _).trans k)) (by unfold g3; positivity)).trans_eq ?_
        --> ⊢ E y x * (env l e * rexp (e * (‖x - A‖ ^ 2 + ‖y - A‖ ^ 2))) * (g3 a A x * g3 a A y) = …
        simp only [g3, exp_add]; ring) (mul_nonneg ((abs_nonneg _).trans k) e0) (by linarith only [])
    --> K : (E y x - 2 * ε) * (u + v) ^ l * (g3 a A x * g3 a A y) * (S.f q x * S.f q y) ≤ E y x * env l e / 2 * (rexp (-(2 * (a - e) - θ) * ‖x - A‖ ^ 2 + -θ * ‖y - A‖ ^ 2) * (S.f q x * S.f q x) + rexp (-(2 * (a - e) - θ) * ‖y - A‖ ^ 2 + -θ * ‖x - A‖ ^ 2) * (S.f q y * S.f q y))
    simp only [H, ← Es]; simp only [g3, exp_add] at K ⊢
    --> K : (E y x - 2 * ε) * (u + v) ^ l * (rexp (-a * ‖x - A‖ ^ 2) * rexp (-a * ‖y - A‖ ^ 2)) * (S.f q x * S.f q y) ≤ E y x * env l e / 2 * (rexp (-(2 * (a - e) - θ) * ‖x - A‖ ^ 2) * rexp (-θ * ‖y - A‖ ^ 2) * (S.f q x * S.f q x) + rexp (-(2 * (a - e) - θ) * ‖y - A‖ ^ 2) * rexp (-θ * ‖x - A‖ ^ 2) * (S.f q y * S.f q y))
    --> ⊢ (E y x - 2 * ε) * ((u + v) ^ l * (rexp (-a * ‖x - A‖ ^ 2) * rexp (-a * ‖y - A‖ ^ 2)) * (S.f q x * S.f q y)) ≤ 1 / 2 * (env l e * rexp (-(2 * (a - e) - θ) * ‖x - A‖ ^ 2) * (S.f q x * S.f q x) * (E y x * rexp (-θ * ‖y - A‖ ^ 2)) + env l e * rexp (-(2 * (a - e) - θ) * ‖y - A‖ ^ 2) * (S.f q y * S.f q y) * (E y x * rexp (-θ * ‖x - A‖ ^ 2)))
    linear_combination K
  --> i : ℕ;  hi : i < nb  ⊢ (long)
  obtain ⟨b0, -, t1, -, g0⟩ := hb i hi
  --> b0 : 0 < b i;  t1 : 1 ≤ t i;  g0 : 0 < a - e - (t i - 1) * b i  ⊢ (long)
  have T : ∑ k ∈ range (l + 1), ∑ n ∈ range (N i), ∑ n' ∈ range (N i), (l.choose k : ℝ) * ((2 * b i) ^ n / n.factorial) * ((2 * b i) ^ n' / n'.factorial) *
      (u ^ (n + k) * v ^ (n' + (l - k)) * (g3 (a + b i) (pt 0 C) x * g3 (a + b i) (pt 0 C) y * (q.f x * q.f y))) =
      (u + v) ^ l * (tay (N i) (2 * b i * u) * tay (N i) (2 * b i * v) * (g3 (a + b i) A x * g3 (a + b i) A y * (q.f x * q.f y))) := by
    rw [add_pow, sum_mul]; refine sc fun k _ => ?_
    --> k : ℕ;  x✝ : k < l + 1  ⊢ … = u ^ k * v ^ (l - k) * ↑(l.choose k) * …
    rw [tay, tay, sum_mul_sum]; simp only [sum_mul, mul_sum]
    --> ⊢ … = ∑ x_1 ∈ range (N i), ∑ i_1 ∈ range (N i), u ^ k * v ^ (l - k) * ↑(l.choose k) * ((2 * b i * u) ^ x_1 / ↑x_1.factorial * ((2 * b i * v) ^ i_1 / ↑i_1.factorial) * …)
    exact sc fun n _ => sc fun n' _ => by simp only [A]; /-> n : ℕ;  x✝¹ : n < N i;  n' : ℕ;  x✝ : n' < N i  ⊢ … = u ^ k * v ^ (l - k) * ↑(l.choose k) * ((2 * b i * u) ^ n / ↑n.factorial * ((2 * b i * v) ^ n' / ↑n'.factorial) * (g3 (a + b i) (pt 0 C) x * g3 (a + b i) (pt 0 C) y * (S.f q x * S.f q y))) -/ ring
  have G : g3 (b i) y x * (g3 a A x * g3 a A y) = exp (2 * b i * u + 2 * b i * v) * (g3 (a + b i) A x * g3 (a + b i) A y) := by
    simp only [g3, ← exp_add, rr]; congr 1; /-> ⊢ -b i * (‖x - A‖ ^ 2 + ‖y - A‖ ^ 2 - 2 * (u + v)) + (-a * ‖x - A‖ ^ 2 + -a * ‖y - A‖ ^ 2) = 2 * b i * u + 2 * b i * v + (-(a + b i) * ‖x - A‖ ^ 2 + -(a + b i) * ‖y - A‖ ^ 2) -/ ring
  have t0 : 0 < t i := by linarith only [t1]
  have K := AM (K := (u + v) ^ l * (exp (2 * b i * u + 2 * b i * v) - tay (N i) (2 * b i * u) * tay (N i) (2 * b i * v)) * (g3 (a + b i) A x * g3 (a + b i) A y))
    (K' := 2 / t i ^ N i * env l e) (s := e * (‖x - A‖ ^ 2 + ‖y - A‖ ^ 2) + t i * (|2 * b i * u| + |2 * b i * v|) + -(a + b i) * ‖x - A‖ ^ 2 + -(a + b i) * ‖y - A‖ ^ 2)
    (s1 := -(2 * (a - e - (t i - 1) * b i)) * ‖y - A‖ ^ 2) (s2 := -(2 * (a - e - (t i - 1) * b i)) * ‖x - A‖ ^ 2) (by
      --> ⊢ |(u + v) ^ l * (rexp (2 * b i * u + 2 * b i * v) - tay (N i) (2 * b i * u) * tay (N i) (2 * b i * v)) * (g3 (a + b i) A x * g3 (a + b i) A y)| ≤ 2 / t i ^ N i * env l e * rexp (e * (‖x - A‖ ^ 2 + ‖y - A‖ ^ 2) + t i * (|2 * b i * u| + |2 * b i * v|) + -(a + b i) * ‖x - A‖ ^ 2 + -(a + b i) * ‖y - A‖ ^ 2)
      rw [abs_mul, abs_mul, abs_of_pos (a := g3 _ _ _ * _) (by unfold g3; /-> ⊢ 0 < rexp (-(a + b i) * ‖x - A‖ ^ 2) * rexp (-(a + b i) * ‖y - A‖ ^ 2) -/ positivity)]
      --> ⊢ |(u + v) ^ l| * |rexp (2 * b i * u + 2 * b i * v) - …| * … ≤ …
      refine (mul_le_mul_of_nonneg_right (mul_le_mul D (tay_two t1 _ _ _) (abs_nonneg _) (by positivity)) (by unfold g3; positivity)).trans_eq ?_
      --> ⊢ env l e * rexp (e * (‖x - A‖ ^ 2 + ‖y - A‖ ^ 2)) * (2 / t i ^ N i * rexp (t i * (|2 * b i * u| + |2 * b i * v|))) * … = …
      simp only [g3, exp_add]; ring) (by positivity) (by
      --> ⊢ 2 * (e * (‖x - A‖ ^ 2 + ‖y - A‖ ^ 2) + t i * (|2 * b i * u| + |2 * b i * v|) + -(a + b i) * ‖x - A‖ ^ 2 + -(a + b i) * ‖y - A‖ ^ 2) ≤ -(2 * (a - e - (t i - 1) * b i)) * ‖y - A‖ ^ 2 + -(2 * (a - e - (t i - 1) * b i)) * ‖x - A‖ ^ 2
      rw [abs_mul _ u, abs_mul _ v, abs_of_pos (mul_pos two_pos b0)]
      --> ⊢ 2 * (e * (‖x - A‖ ^ 2 + ‖y - A‖ ^ 2) + t i * (2 * b i * |u| + 2 * b i * |v|) + -(a + b i) * ‖x - A‖ ^ 2 + -(a + b i) * ‖y - A‖ ^ 2) ≤ …
      linear_combination 4 * mul_le_mul_of_nonneg_left uv (mul_pos t0 b0).le)
  --> K : (u + v) ^ l * (rexp (2 * b i * u + 2 * b i * v) - tay (N i) (2 * b i * u) * tay (N i) (2 * b i * v)) * (g3 (a + b i) A x * g3 (a + b i) A y) * (S.f q x * S.f q y) ≤ 2 / t i ^ N i * env l e / 2 * (rexp (-(2 * (a - e - (t i - 1) * b i)) * ‖y - A‖ ^ 2) * (S.f q x * S.f q x) + rexp (-(2 * (a - e - (t i - 1) * b i)) * ‖x - A‖ ^ 2) * (S.f q y * S.f q y))
  --> ⊢ (long)
  rw [T]; simp only [g3] at K G ⊢
  --> G : rexp (-b i * ‖x - y‖ ^ 2) * (rexp (-a * ‖x - A‖ ^ 2) * rexp (-a * ‖y - A‖ ^ 2)) = rexp (2 * b i * u + 2 * b i * v) * (rexp (-(a + b i) * ‖x - A‖ ^ 2) * rexp (-(a + b i) * ‖y - A‖ ^ 2))
  --> K : … * (rexp (-(a + b i) * ‖x - A‖ ^ 2) * rexp (-(a + b i) * ‖y - A‖ ^ 2)) * (S.f q x * S.f q y) ≤ …
  --> ⊢ (long)
  linear_combination K + (u + v) ^ l * (q.f x * q.f y) * G
end HF
end
end

-- Module Rad
section
noncomputable section
namespace HF
open QM Finset Numerics Real
theorem rad_le {B y z r p : ℝ} {nG nS nM : ℕ} {c a q μ : ℕ → ℝ}
    (h : ∀ i < nM + 1, B ≤ ∑ k ∈ range 7, cut k (qm_below_poles y z 6 (msh r p nM i) (msh r p nM (i + 1)) k + ∑ j ∈ range nG, qm_below_gaussian (c j) (a j) 6 (msh r p nM i) (msh r p nM (i + 1)) k +
      ∑ j ∈ range nS, qm_below_soft (q j) (μ j) 6 (msh r p nM i) (msh r p nM (i + 1)) k)) (hy : 0 < y ∨ y = 0 ∧ 0 ≤ z) (ha : ∀ j < nG, 0 ≤ a j) {x : ℝ} (hx : 0 < x) :
    B ≤ y / x ^ 2 + z / x + ∑ j ∈ range nG, c j * exp (-a j * x ^ 2) + ∑ j ∈ range nS, q j * softCoulomb (μ j) x := by
  refine Minorant.le (g := msh r p nM) (m := nM + 1) (n := 6) (x := x) (f := fun x => y / x ^ 2 + z / x + ∑ j ∈ range nG, c j * exp (-a j * x ^ 2) + ∑ j ∈ range nS, q j * softCoulomb (μ j) x) (((minorant_poles y z hy).add (.sum fun j hj => minorant_gaussian (c j) (ha j hj))).add (.sum fun j (_ : j < nS) => minorant_soft (q j) (μ j)))
    (fun i hi => (h i hi).trans_eq ?_) (by omega) (by simp [msh]) hx (by simp [msh, hx.le]) (by simp [msh])
  --> i : ℕ;  hi : i < nM + 1  ⊢ (long)
  rw [sum_range_succ', add_comm]; simp only [cut, if_true, Nat.add_one_ne_zero, if_false]
theorem harm_mono {e E P P0 u u0 : ℝ} (h : E * (P0 + u0) ≤ P0 * u0) (he : e ≤ E) (p0 : 0 ≤ P0) (p : P0 ≤ P) (v0 : 0 < u0) (v : u0 ≤ u) : e * (P + u) ≤ P * u := by
  rw [← le_div_iff₀ (by linarith)] at h ⊢
  --> h : E ≤ P0 * u0 / (P0 + u0)  ⊢ e ≤ P * u / (P + u)
  refine he.trans (h.trans ?_)
  --> ⊢ P0 * u0 / (P0 + u0) ≤ P * u / (P + u)
  rw [div_le_div_iff₀ (by linarith) (by linarith)]
  --> ⊢ P0 * u0 * (P + u) ≤ P * u * (P0 + u0)
  linear_combination mul_le_mul_of_nonneg_left v (mul_nonneg p0 (p0.trans p)) + mul_le_mul_of_nonneg_left p (mul_nonneg v0.le (v0.le.trans v))
theorem jen {n : ℕ} {w y : ℕ → ℝ} {x : ℝ} (h0 : ∀ i < n, 0 ≤ w i) (h1 : ∑ i ∈ range n, w i = 1) (h : x ≤ ∑ i ∈ range n, w i * y i) : exp x ≤ ∑ i ∈ range n, w i * exp (y i) :=
  (exp_le_exp.2 h).trans (convexOn_exp.map_sum_le (fun i hi => h0 i (mem_range.1 hi)) h1 fun _ _ => trivial)
theorem any_cell (X : ℕ → ℝ) (N : ℕ) (x : ℝ) : ∃ i < N + 1, (0 < i → X i ≤ x) ∧ (i < N → x ≤ X (i + 1)) := by
  induction N with
  | zero => exact ⟨0, by simp⟩
  | succ N ih =>
    rcases le_total (X (N + 1)) x with h | h
    · exact ⟨N + 1, by simp [h]⟩
    obtain ⟨i, a, b, c⟩ := ih
    exact ⟨i, by omega, b, fun _ => (Nat.lt_succ_iff_lt_or_eq.1 a).elim c fun e => e ▸ h⟩
theorem der_exp {u v : F3} (L : Space →L[ℝ] ℝ) (c : ℝ) (h : ∀ x, v.f x = exp (L x + c) * u.f x) (d x) : (der d v).f x = exp (L x + c) * (L d * u.f x + (der d u).f x) := by
  rw [der_f, funext h]
  --> ⊢ pd d (fun x => rexp (L x + c) * S.f u x) x = rexp (L x + c) * (L d * S.f u x + ((der d) u).f x)
  refine (pd_of_hasFDerivAt (((L.hasFDerivAt (x := x)).add_const c).exp.mul (u.diff x).hasFDerivAt)).trans ?_
  --> ⊢ (rexp (L x + c) • fderiv ℝ (S.f u) x + S.f u x • rexp (L x + c) • L) d = …
  simp [der_f, pd]; /-> ⊢ rexp (L x + c) * (fderiv ℝ (S.f u) x) d + S.f u x * (rexp (L x + c) * L d) = rexp (L x + c) * (L d * S.f u x + (fderiv ℝ (S.f u) x) d) -/ ring
theorem T_exp {u v w : F3} (L : Space →L[ℝ] ℝ) (c : ℝ) (h : ∀ x, v.f x = exp (L x + c) * u.f x) (k : ∀ x, w.f x = exp (L x + c) * v.f x) :
    T v v = T u w + (∑ k, L (unit k) ^ 2) / 2 * ip v v := by
  have this (d) : ip (der d v) (der d v) = ip (der d u) (der d w) + L d ^ 2 * ip v v := by
    simp only [ip_def]; rw [← integral_const_mul, ← integral_add (S.int2 ..) ((S.int2 ..).const_mul _)]
    --> ⊢ ∫ (x : Space), ((der d) v).f x * ((der d) v).f x = ∫ (a : Space), ((der d) u).f a * ((der d) w).f a + L d ^ 2 * (S.f v a * S.f v a)
    exact ic fun x => by rw [der_exp L c k, der_exp L c h, h]; /-> x : Space  ⊢ rexp (L x + c) * (L d * S.f u x + ((der d) u).f x) * (rexp (L x + c) * (L d * S.f u x + ((der d) u).f x)) = ((der d) u).f x * (rexp (L x + c) * (L d * (rexp (L x + c) * S.f u x) + rexp (L x + c) * (L d * S.f u x + ((der d) u).f x))) + L d ^ 2 * (rexp (L x + c) * S.f u x * (rexp (L x + c) * S.f u x)) -/ ring
  simp only [T_der, this, sum_add_distrib, ← sum_mul]; /-> ⊢ (∑ x, (ip ((der (unit x)) u)) ((der (unit x)) w) + (∑ i, L (unit i) ^ 2) * (ip v) v) / 2 = (∑ x, (ip ((der (unit x)) u)) ((der (unit x)) w)) / 2 + (∑ i, L (unit i) ^ 2) / 2 * (ip v) v -/ ring
theorem HI.ip (u v : F3) : HI (fun x => u.f x * v.f x) (ip u v) := ⟨S.int2 u v, (ip_def ..).symm⟩
end HF
end
end

-- Module Cov
def Cov.Facts : Prop :=
  (((0 : ℝ) < (Numerics.«wap»)) ∧ (((Numerics.«wap») < (Numerics.«wa»)) ∧ (((0 : ℝ) ≤ (Numerics.«epsV»)) ∧ (∀ «c» : ℕ, «c» < (Numerics.«nNear») → (((0 : ℝ) ≤ (Numerics.«psig» «c»)) ∧ (((0 : ℝ) < (Numerics.«pb1» «c»)) ∧ ((0 : ℝ) < (Numerics.«pb2» «c»)))))))) ∧
  (∀ «i» : ℕ, … (the rest restates the numerics in Lean)
section
noncomputable section
namespace HF
open QM Finset Numerics Real
facts cPar cUle cQge cPen cFk cFar cCell cBox of Cov.Facts
def ndy (j : ℕ) : Space := pt (nds j) (ndz j)
def Ufn (y : Space) : F3 := lc 14 UC fun b => gau (UA b) y
def efn (c : ℕ) (y x : Space) : ℝ := 1 / ‖x - y‖ - Usq (‖x - y‖ ^ 2 + psig c ^ 2) - epsV
def Half (y : Space) (β : ℝ) : Prop := ∀ e < 2, ∀ ψ, Vc y ψ ψ + Fsq e ψ ≤ wa * T ψ ψ + β * ip ψ ψ
def bet (s z : ℝ) : ℝ := wb0 + ∑ t ∈ range nU, ubet t * exp (-uQ t s z)
theorem Half.mono {y a b} (h : Half y a) (l : a ≤ b) : Half y b := fun e he ψ => by linarith [h e he ψ, mul_le_mul_of_nonneg_right l (ip_nonneg ψ)]
theorem refl_Fn {c s : ℝ} (h : c ^ 2 + s ^ 2 = 1) {R : F3 →ₗ[ℝ] F3} (f : ∀ u x, (R u).f x = u.f !₂[c * x 0 + s * x 1, s * x 0 - c * x 1, x 2]) (K : ∀ u, Kin (R u) = R (Kin u))
    (FG : Gto.Facts) {m} (hm : m < 4) : ∃ α β : ℝ, α ^ 2 + β ^ 2 = 1 ∧ (c = 1 → s = 0 → α = 1 ∧ β = 0) ∧ ∀ k, R (Fn m 0 k) = α • Fn m 0 k + β • Fn m 1 k ∧ R (Fn m 1 k) = β • Fn m 0 k + (-α) • Fn m 1 k := by
  obtain ⟨P, hP⟩ : ∃ P : ℕ → ℝ → ℝ → ℝ, ∀ e x y, P e x y = ∑ q ∈ range (m + 1), hco m e q * (x ^ (m - q) * y ^ q) := ⟨_, fun _ _ _ => rfl⟩
  have A : P 0 c s ^ 2 + P 1 c s ^ 2 = (c ^ 2 + s ^ 2) ^ m := by interval_cases m <;> simp [hP, sum_range_succ, hco] <;> ring
  have B (x y) : P 0 (c * x + s * y) (s * x - c * y) = P 0 c s * P 0 x y + P 1 c s * P 1 x y := by interval_cases m <;> simp [hP, sum_range_succ, hco] <;> ring
  have C (x y) : P 1 (c * x + s * y) (s * x - c * y) = P 1 c s * P 0 x y + -P 0 c s * P 1 x y := by interval_cases m <;> simp [hP, sum_range_succ, hco] <;> ring
  have ch {u} (hu : u < cn m) (e x) : (chi m e u).f x = P e (x 0) (x 1) * (exp (-bra (bgr (cg m u)) * (x 0 ^ 2 + x 1 ^ 2)) * (atm (bfa (bgf (cg m u))) (cen (bfc (bgf (cg m u)))) (bgz (cg m u))).f (x 2)) := by
    obtain ⟨d1, d2, -⟩ := aCg FG _ hm u hu
    --> d1 : cg m u < bnG;  d2 : brd (bgr (cg m u)) = m
    rw [chi, lc, S.sum_f, hP, sum_mul]; refine sc fun q hq => ?_
    --> q : ℕ;  hq : q < m + 1
    --> ⊢ S.f (hco m e q • bf (bgo (cg m u) + q)) x = hco m e q * (x.ofLp 0 ^ (m - q) * x.ofLp 1 ^ q) * …
    obtain ⟨t1, t2⟩ := (bAG FG _ d1).2.2.2.2.2.2 q (by omega)
    --> t1 : btg (bgo (cg m u) + q) = cg m u;  t2 : bpy (bgo (cg m u) + q) = q
    simp only [bf, bA, bB, bC, bpx, bpz, t1, t2, d2, S.smul_f, sep_f, atm_f (bAG FG _ d1).2.1, sub_zero, mul_add, exp_add]; /-> ⊢ hco m e q * (x.ofLp 0 ^ (m - q) * rexp (-bra (bgr (cg m u)) * x.ofLp 0 ^ 2) * (x.ofLp 1 ^ q * rexp (-bra (bgr (cg m u)) * x.ofLp 1 ^ 2)) * …) = hco m e q * (x.ofLp 0 ^ (m - q) * x.ofLp 1 ^ q) * (rexp (-bra (bgr (cg m u)) * x.ofLp 0 ^ 2) * rexp (-bra (bgr (cg m u)) * x.ofLp 1 ^ 2) * (atm (bfa (bgf (cg m u))) (cen (bfc (bgf (cg m u)))) (bgz (cg m u))).f (x.ofLp 2)) -/ ring
  have key (e a b) (H : ∀ x y, P e (c * x + s * y) (s * x - c * y) = a * P 0 x y + b * P 1 x y) (k) : R (Fn m e k) = a • Fn m 0 k + b • Fn m 1 k := by
    simp only [Fn, lc, map_sum, smul_sum, ← sum_add_distrib]; refine sc fun u hu => ?_
    --> u : ℕ;  hu : u < cn m
    --> ⊢ R (cL m k u • Bop (chi m e u)) = a • cL m k u • Bop (chi m 0 u) + b • cL m k u • Bop (chi m 1 u)
    have : R (chi m e u) = a • chi m 0 u + b • chi m 1 u := by
      ext x
      --> x : Space  ⊢ S.f (R (chi m e u)) x = S.f (a • chi m 0 u + b • chi m 1 u) x
      have n : (c * x 0 + s * x 1) ^ 2 + (s * x 0 - c * x 1) ^ 2 = x 0 ^ 2 + x 1 ^ 2 := by linear_combination (x 0 ^ 2 + x 1 ^ 2) * h
      simp only [f, S.add_f, S.smul_f, ch hu, Matrix.cons_val, H, n]; ring
    rw [map_smul, show R (Bop (chi m e u)) = Bop (R (chi m e u)) by simp [Bop, K], this, map_add, map_smul, map_smul]; /-> ⊢ cL m k u • (a • Bop (chi m 0 u) + b • Bop (chi m 1 u)) = … -/ module
  exact ⟨_, _, A.trans (by simp [h]), by rintro rfl rfl; interval_cases m <;> simp [hP, sum_range_succ, hco], fun k => ⟨key _ _ _ B k, key _ _ _ C k⟩⟩

variable (FF : Fac.Facts) (FG : Gto.Facts) (FN : Node.Facts) (F : Cov.Facts)
include FN
theorem Ufn_f (y x) : (Ufn y).f x = Usq (‖x - y‖ ^ 2) := by
  rw [Ufn, lc, S.sum_f]; /-> ⊢ ∑ i ∈ range 14, S.f (UC i • gau (UA i) y) x = Usq (‖x - y‖ ^ 2) -/ exact sc fun b hb => by rw [S.smul_f, gau_f ((aBand FN).1 b hb).1]
theorem w_efn (c y) : Weight (efn c y) := by
  have : Weight fun x => Usq (‖x - y‖ ^ 2 + psig c ^ 2) := by
    convert (lc 14 (fun b => UC b * exp (-UA b * psig c ^ 2)) fun b => gau (UA b) y).weight using 2 with x
    --> x : Space
    --> ⊢ Usq (‖x - y‖ ^ 2 + psig c ^ 2) = S.f (lc 14 (fun b => UC b * rexp (-UA b * psig c ^ 2)) fun b => gau (UA b) y) x
    rw [lc, S.sum_f]; /-> ⊢ Usq (‖x - y‖ ^ 2 + psig c ^ 2) = ∑ i ∈ range 14, S.f ((UC i * rexp (-UA i * psig c ^ 2)) • gau (UA i) y) x -/ exact sc fun b hb => by rw [S.smul_f, gau_f ((aBand FN).1 b hb).1, mul_add, exp_add]; /-> b : ℕ;  hb : b < 14  ⊢ UC b * (rexp (-UA b * ‖x - y‖ ^ 2) * rexp (-UA b * psig c ^ 2)) = UC b * rexp (-UA b * psig c ^ 2) * rexp (-UA b * ‖x - y‖ ^ 2) -/ ring
  exact ((w_coul y).sub this).sub (.const _)
theorem Fsq_eq {e} (he : e < 2) (ψ) : Fsq e ψ = ∑ m ∈ range 4, ∑ k ∈ range (crho m), ip (Fn m e k) ψ ^ 2 := by
  obtain ⟨a, b, -⟩ := aKof FN
  --> a : kof 0 = 0
  --> b : ∀ u < 4, kof (u + 1) = kof u + crho (3 - u) ∧ ∀ k < crho (3 - u), kmm (kof u + k) = 3 - u ∧ kkk (kof u + k) = k
  rw [Fsq, sum_off a fun u hu => (b u (by omega)).1, sc fun u hu => sc fun k hk => by rw [((b u (by omega)).2 k hk).1, ((b u (by omega)).2 k hk).2]]
  --> ⊢ ∑ i ∈ range (4 - e), ∑ i_1 ∈ range (crho (3 - i)), (ip (Fn (3 - i) e i_1)) ψ ^ 2 = …
  have z (k) : Fn 0 1 k = 0 := by simp [Fn, chi, lc, hco]
  interval_cases e <;> simp [sum_range_succ, z] <;> ring
include F
theorem pen_ok {c} (hc : c < nNear) {r g : ℝ} (hr : 0 < r) (hg : exp (-pal c * (r + 2 * psig c) ^ 2) ≤ g) : 0 ≤ pa2 c * (uK (pb2 c) r * g) + pep c ∧
    (1 / r - Usq (r ^ 2 + psig c ^ 2) - epsV) * (pa2 c * (uK (pb2 c) r * g) + pep c + wap * uK (pb1 c) r) ≤ (pa2 c * (uK (pb2 c) r * g) + pep c) * (wap * uK (pb1 c) r) := by
  obtain ⟨a0, -, v0, h⟩ := cPar F; obtain ⟨s0, b1, b2⟩ := h c hc; obtain ⟨p1, p2, p3⟩ := (aBand FN).2 c hc; obtain ⟨n0, l, h⟩ := cPen F
  --> a0 : 0 < wap;  v0 : 0 ≤ epsV;  h✝ : ∀ c < nNear, 0 ≤ psig c ∧ 0 < pb1 c ∧ 0 < pb2 c;  s0 : 0 ≤ psig c
  --> b1 : 0 < pb1 c;  b2 : 0 < pb2 c;  p1 : 0 < pal c;  p2 : 0 ≤ pa2 c;  p3 : 0 ≤ pep c;  n0 : 0 < pnn
  --> l : 1 ≤ pnr pnn * epsV;  h : ∀ c < nNear, ∀ i < pnn, 0 ≤ pnf c (pnr i) (pnr (i + 1))
  have g0 := (exp_pos _).trans_le hg
  --> g0 : 0 < g
  have U0 (x) : 0 ≤ Usq x := sum_nonneg fun b hb => mul_nonneg ((aBand FN).1 b (mem_range.1 hb)).2 (exp_pos _).le
  unfold uK
  --> ⊢ 0 ≤ pa2 c * (pb2 c / (1 + pb2 c * r) ^ 2 * (1 / r) * g) + pep c ∧ … * (pa2 c * (pb2 c / (1 + pb2 c * r) ^ 2 * (1 / r) * g) + pep c + wap * (pb1 c / (1 + pb1 c * r) ^ 2 * (1 / r))) ≤ (pa2 c * (pb2 c / (1 + pb2 c * r) ^ 2 * (1 / r) * g) + pep c) * (wap * (pb1 c / (1 + pb1 c * r) ^ 2 * (1 / r)))
  refine ⟨by positivity, ?_⟩
  --> ⊢ (1 / r - Usq (r ^ 2 + psig c ^ 2) - epsV) * (pa2 c * (pb2 c / (1 + pb2 c * r) ^ 2 * (1 / r) * g) + pep c + wap * (pb1 c / (1 + pb1 c * r) ^ 2 * (1 / r))) ≤ (pa2 c * (pb2 c / (1 + pb2 c * r) ^ 2 * (1 / r) * g) + pep c) * (wap * (pb1 c / (1 + pb1 c * r) ^ 2 * (1 / r)))
  rcases le_total (pnr pnn) r with k | k
  --> k : pnr pnn ≤ r
  · have : 1 / r ≤ epsV := (div_le_iff₀' hr).2 (l.trans (by gcongr))
    exact (mul_nonpos_of_nonpos_of_nonneg (by linarith [U0 (r ^ 2 + psig c ^ 2)]) (by positivity)).trans (by positivity)
  --> k : r ≤ pnr pnn
  obtain ⟨i, hi, lo, up⟩ := exists_mesh_cell pnr n0 (x := r) ⟨by simp [pnr, hr.le], k⟩
  --> i : ℕ;  hi : i < pnn;  lo : pnr i ≤ r;  up : r ≤ pnr (i + 1)
  have h := sub_nonneg.1 (h c hc i hi)
  --> h : (1 - pnr i * (Usq (pnr (i + 1) ^ 2 + psig c ^ 2) + epsV)) * (pa2 c * (pb2 c / (1 + pb2 c * pnr (i + 1)) ^ 2 * rexp (-pal c * (pnr (i + 1) + 2 * psig c) ^ 2)) + pep c * pnr i + wap * (pb1 c / (1 + pb1 c * pnr (i + 1)) ^ 2)) ≤ (pa2 c * (pb2 c / (1 + pb2 c * pnr (i + 1)) ^ 2 * rexp (-pal c * (pnr (i + 1) + 2 * psig c) ^ 2)) + pep c * pnr i) * (wap * (pb1 c / (1 + pb1 c * pnr (i + 1)) ^ 2))
  have r0p : 0 ≤ pnr i := mul_nonneg (by norm_num) (sub_nonneg.2 (one_le_pow₀ (by norm_num)))
  generalize pnr i = r0 at *; generalize pnr (i + 1) = r1 at *
  --> r0 : ℝ;  lo : r0 ≤ r;  r0p : 0 ≤ r0;  r1 : ℝ;  up : r ≤ r1
  --> h : (1 - r0 * (Usq (r1 ^ 2 + psig c ^ 2) + epsV)) * (pa2 c * (pb2 c / (1 + pb2 c * r1) ^ 2 * rexp (-pal c * (r1 + 2 * psig c) ^ 2)) + pep c * r0 + wap * (pb1 c / (1 + pb1 c * r1) ^ 2)) ≤ (pa2 c * (pb2 c / (1 + pb2 c * r1) ^ 2 * rexp (-pal c * (r1 + 2 * psig c) ^ 2)) + pep c * r0) * (wap * (pb1 c / (1 + pb1 c * r1) ^ 2))
  have r1p := hr.trans_le up
  --> r1p : 0 < r1
  have U1 : Usq (r1 ^ 2 + psig c ^ 2) ≤ Usq (r ^ 2 + psig c ^ 2) := sle fun b hb => mul_le_mul_of_nonneg_left (exp_anti ((aBand FN).1 b hb).1.le (by gcongr)) ((aBand FN).1 b hb).2
  have g1 : exp (-pal c * (r1 + 2 * psig c) ^ 2) ≤ g := (exp_anti p1.le (by gcongr)).trans hg
  have := harm_mono h (e := 1 - r * (Usq (r ^ 2 + psig c ^ 2) + epsV)) (P := pa2 c * (pb2 c / (1 + pb2 c * r) ^ 2 * g) + pep c * r) (u := wap * (pb1 c / (1 + pb1 c * r) ^ 2))
    (by have := U0 (r1 ^ 2 + psig c ^ 2); gcongr) (by positivity) (by gcongr) (by positivity) (by gcongr)
  --> this : (1 - r * (Usq (r ^ 2 + psig c ^ 2) + epsV)) * (pa2 c * (pb2 c / (1 + pb2 c * r) ^ 2 * g) + pep c * r + wap * (pb1 c / (1 + pb1 c * r) ^ 2)) ≤ (pa2 c * (pb2 c / (1 + pb2 c * r) ^ 2 * g) + pep c * r) * (wap * (pb1 c / (1 + pb1 c * r) ^ 2))
  refine le_of_eq_of_le ?_ ((div_le_div_of_nonneg_right this (sq_nonneg r)).trans_eq ?_) <;> field_simp <;> ring
include FG
theorem near_ok {j e} (hj : j < nNd) (hc : ncl j < nNear) (he : e < 2) {y : Space} (hy : ‖y - ndy j‖ ≤ 2 * psig (ncl j)) (ψ : F3) :
    J (Ufn (ndy j)).f ψ ψ + J (efn (ncl j) y) ψ ψ + Fsq e ψ ≤ wa * T ψ ψ + ndb j * ip ψ ψ := by
  obtain ⟨ξ, G, B, x1, x2, x3, eG, hB, M⟩ := node_gen FG FN hj he ψ
  --> ξ G : F3;  B : ℕ → Bil F3;  x1 : ξ ∈ EX;  x2 : Kin ξ ∈ EX;  x3 : G ∈ EX;  eG : (ip G) ψ = Fsq e ψ
  --> hB : ∀ (b : ℕ), ∀ u ∈ EX, ∀ v ∈ EX, HI (fun x => nw j b x * (S.f u x * S.f v x)) (((B b) u) v)
  --> M : (2 * (ip G) ξ - (wa * (T ξ) ξ + ndb j * (ip ξ) ξ) + ((ip (wa • Kin ξ + ndb j • ξ - G)) (wa • Kin ξ + ndb j • ξ - G) - 2 * ∑ b ∈ range 14, bcu (ncl j) b * ((B b) ξ) (wa • Kin ξ + ndb j • ξ - G)) / ndD (ncl j) j + ∑ b ∈ range 17, bc0 (ncl j) b (ndD (ncl j) j) * ((B b) ξ) ξ + if ncl j < nNear then pa2 (ncl j) * ((B 15) ξ) (Kin ξ) else fK2 (ncl j) * ((B 15) (Kin ξ)) (Kin ξ)) ≤ Fsq e ψ
  obtain ⟨a0, a1, -, h⟩ := cPar F; obtain ⟨-, b1, b2⟩ := h _ hc; obtain ⟨p1, p2, -⟩ := (aBand FN).2 _ hc
  --> a0 : 0 < wap;  a1 : wap < wa;  h : ∀ c < nNear, 0 ≤ psig c ∧ 0 < pb1 c ∧ 0 < pb2 c
  --> b1 : 0 < pb1 (ncl j);  b2 : 0 < pb2 (ncl j);  p1 : 0 < pal (ncl j);  p2 : 0 ≤ pa2 (ncl j)
  have D0 : 0 < ndD (ncl j) j := (aNd FN j hj).2.2.2.2.2
  have w : Weight fun x => uK (pb2 (ncl j)) ‖x - y‖ * g3 (pal (ncl j)) (ndy j) x := (w_uK b2 y).mul_slow (g3_slow p1.le _)
  have K := node_core (β := ndb j) (ε := epsU) a1 a0 b1 D0 (if_pos hc) (ndy j) y (U := Ufn (ndy j)) (w_efn FN (ncl j) y) ((w.const_mul (pa2 (ncl j))).add (.const (pep (ncl j)))) (fun x hx => by
      --> x : Space;  hx : x ≠ ndy j  ⊢ S.f (Ufn (ndy j)) x ≤ 1 / ‖x - ndy j‖ + epsU
      have := rad_le (cUle F) (by simp) (fun b hb => ((aBand FN).1 b hb).1.le) (norm_sub_pos_iff.2 hx)
      --> this : -epsU ≤ 0 / ‖x - ndy j‖ ^ 2 + 1 / ‖x - ndy j‖ + ∑ j_1 ∈ range 14, -UC j_1 * rexp (-UA j_1 * ‖x - ndy j‖ ^ 2) + ∑ j_1 ∈ range 0, 0 * softCoulomb 0 ‖x - ndy j‖
      simp only [Ufn_f FN, Usq, neg_mul, sum_neg_distrib, zero_div, sum_range_zero] at this ⊢; /-> this : -epsU ≤ 0 + 1 / ‖x - ndy j‖ + -∑ x_1 ∈ range 14, UC x_1 * rexp (-(UA x_1 * ‖x - ndy j‖ ^ 2)) + 0  ⊢ ∑ x_1 ∈ range 14, UC x_1 * rexp (-(UA x_1 * ‖x - ndy j‖ ^ 2)) ≤ 1 / ‖x - ndy j‖ + epsU -/ linarith)
    (fun x hx => pen_ok FN F hc (norm_sub_pos_iff.2 hx) (exp_anti p1.le (by gcongr; linarith [norm_sub_le_norm_sub_add_norm_sub x y (ndy j)]))) ψ ξ G
  have HB (b) {v} (hv : v ∈ EX) : HI (fun x => g3 (bal (ncl j) b) (ndy j) x * (ξ.f x * v.f x)) (B b ξ v) := (hB b ξ x1 v hv).cg (fun x => by simp [nw, ew, bll, hc, ndy, nds, ndz]) rfl
  have eB (b) {v} (hv : v ∈ EX) : B b ξ v = J (g3 (bal (ncl j) b) (ndy j)) ξ v := (HB b hv).e.symm.trans (J_def (g3_slow (bal_nn FN _ _) _).weight _ _).symm
  have x4 : wa • Kin ξ + ndb j • ξ - G ∈ EX := sub_mem (add_mem (EX.smul_mem _ x2) (EX.smul_mem _ x1)) x3
  rw [sub_right_comm _ _ G, J_add (w.const_mul _) (.const _), J_mul w, J_const] at K
  generalize wa • Kin ξ + ndb j • ξ - G = R at *
  --> R : F3
  --> M : (… + ((ip R) R - 2 * ∑ b ∈ range 14, bcu (ncl j) b * ((B b) ξ) R) / ndD (ncl j) j + … + …) ≤ Fsq e ψ
  --> K : ((J (S.f (Ufn (ndy j)))) ψ) ψ + ((J (efn (ncl j) y)) ψ) ψ + 2 * (ip G) ψ ≤ wa * (T ψ) ψ + ndb j * (ip ψ) ψ + 2 * (ip G) ξ - (wa * (T ξ) ξ + ndb j * (ip ξ) ξ - ((J (S.f (Ufn (ndy j)))) ξ) ξ - (pa2 (ncl j) * ((J fun x => uK (pb2 (ncl j)) ‖x - y‖ * g3 (pal (ncl j)) (ndy j) x) ξ) ξ + pep (ncl j) * (ip ξ) ξ)) + (ip (R - (mul (Ufn (ndy j))) ξ)) (R - (mul (Ufn (ndy j))) ξ) / ndD (ncl j) j
  --> x4 : R ∈ EX
  have u : ∑ b ∈ range 14, bcu (ncl j) b * B b ξ R = ip (mul (Ufn (ndy j)) ξ) R := by
    rw [← (HI.sum (range 14) fun b _ => (HB b x4).mul _).e, ip_def]; refine ic fun x => ?_
    --> x : Space
    --> ⊢ ∑ i ∈ range 14, bcu (ncl j) i * (g3 (bal (ncl j) i) (ndy j) x * (S.f ξ x * S.f R x)) = ((mul (Ufn (ndy j))) ξ).f x * S.f R x
    rw [mul_f, Ufn_f FN, Usq, sum_mul, sum_mul]; /-> ⊢ … = ∑ i ∈ range 14, UC i * rexp (-UA i * ‖x - ndy j‖ ^ 2) * S.f ξ x * S.f R x -/ exact sc fun b hb => by simp only [bcu, bal, hc, hb, if_true, g3]; /-> b : ℕ;  hb : b < 14  ⊢ UC b * (rexp (-UA b * ‖x - ndy j‖ ^ 2) * (S.f ξ x * S.f R x)) = UC b * rexp (-UA b * ‖x - ndy j‖ ^ 2) * S.f ξ x * S.f R x -/ ring
  have q := HI.ae (HI.ip (mul (Ufn (ndy j)) ξ) (mul (Ufn (ndy j)) ξ)) ((HI.sum (range 14) fun b _ => (HB b x1).mul (QC b)).add ((HI.ip ξ ξ).mul epsQ)) ((Measure.ae_ne _ (ndy j)).mono fun x hx => by
    --> x : Space;  hx : x ≠ ndy j
    --> ⊢ ((mul (Ufn (ndy j))) ξ).f x * ((mul (Ufn (ndy j))) ξ).f x ≤ ∑ i ∈ range 14, QC i * (g3 (bal (ncl j) i) (ndy j) x * (S.f ξ x * S.f ξ x)) + epsQ * (S.f ξ x * S.f ξ x)
    have := rad_le (cQge F) (by simp) (fun b hb => add_nonneg ((aBand FN).1 _ (by omega)).1.le (by split_ifs; exacts [le_rfl, ((aBand FN).1 _ (by omega)).1.le])) (norm_sub_pos_iff.2 hx)
    --> this : -epsQ ≤ 0 / ‖x - ndy j‖ ^ 2 + 0 / ‖x - ndy j‖ + ∑ j_1 ∈ range (14 * 15), (if j_1 % 15 = 14 then QC (j_1 / 15) else -(UC (j_1 / 15) * UC (j_1 % 15))) * rexp (-(UA (j_1 / 15) + if j_1 % 15 = 14 then 0 else UA (j_1 % 15)) * ‖x - ndy j‖ ^ 2) + ∑ j_1 ∈ range 0, 0 * softCoulomb 0 ‖x - ndy j‖
    rw [sum_range_div_mod 14 15 fun a b => (if b = 14 then QC a else -(UC a * UC b)) * exp (-(UA a + if b = 14 then 0 else UA b) * ‖x - ndy j‖ ^ 2),
      sc (n := 14) (g := fun a => QC a * g3 (bal (ncl j) a) (ndy j) x - UC a * exp (-UA a * ‖x - ndy j‖ ^ 2) * Usq (‖x - ndy j‖ ^ 2)) fun a ha => by
        --> this : -epsQ ≤ … + ∑ i ∈ range 14, ∑ j_1 ∈ range 15, (if j_1 = 14 then QC i else -(UC i * UC j_1)) * rexp (-(UA i + if j_1 = 14 then 0 else UA j_1) * ‖x - ndy j‖ ^ 2) + …
        --> a : ℕ;  ha : a < 14
        --> ⊢ ∑ j_1 ∈ range 15, (if j_1 = 14 then QC a else -(UC a * UC j_1)) * rexp (-(UA a + if j_1 = 14 then 0 else UA j_1) * ‖x - ndy j‖ ^ 2) = QC a * g3 (bal (ncl j) a) (ndy j) x - UC a * rexp (-UA a * ‖x - ndy j‖ ^ 2) * Usq (‖x - ndy j‖ ^ 2)
        rw [sum_range_succ_comm, Usq, mul_sum, sub_eq_add_neg (_ * _), ← sum_neg_distrib]
        --> ⊢ (if 14 = 14 then QC a else -(UC a * UC 14)) * rexp (-(UA a + if 14 = 14 then 0 else UA 14) * ‖x - ndy j‖ ^ 2) + ∑ x_1 ∈ range 14, (if x_1 = 14 then QC a else -(UC a * UC x_1)) * rexp (-(UA a + if x_1 = 14 then 0 else UA x_1) * ‖x - ndy j‖ ^ 2) = QC a * g3 (bal (ncl j) a) (ndy j) x + ∑ x_1 ∈ range 14, -(… * (UC x_1 * rexp (-UA x_1 * ‖x - ndy j‖ ^ 2)))
        exact congrArg₂ _ (by simp [bal, hc, ha, g3]) (sc fun b hb => by simp only [if_neg hb.ne, neg_add, add_mul, exp_add]; ring), sum_sub_distrib, ← sum_mul, ← Usq, sum_range_zero] at this
    --> this : -epsQ ≤ … + (∑ x_1 ∈ range 14, QC x_1 * g3 (bal (ncl j) x_1) (ndy j) x - Usq (‖x - ndy j‖ ^ 2) * Usq (‖x - ndy j‖ ^ 2)) + 0
    simp only [← mul_assoc (QC _), ← sum_mul, mul_f, Ufn_f FN]
    --> ⊢ Usq (‖x - ndy j‖ ^ 2) * S.f ξ x * (Usq (‖x - ndy j‖ ^ 2) * S.f ξ x) ≤ (∑ i ∈ range 14, QC i * g3 (bal (ncl j) i) (ndy j) x) * (S.f ξ x * S.f ξ x) + epsQ * (S.f ξ x * S.f ξ x)
    linear_combination mul_le_mul_of_nonneg_right this (mul_self_nonneg (ξ.f x)))
  --> q : (ip ((mul (Ufn (ndy j))) ξ)) ((mul (Ufn (ndy j))) ξ) ≤ ∑ i ∈ range 14, QC i * ((B i) ξ) ξ + epsQ * (ip ξ) ξ
  rw [u, sum_range_succ _ 16, sum_range_succ _ 15, sum_range_succ _ 14, sc (n := 14) (g := fun b => bcu (ncl j) b * B b ξ ξ + QC b * B b ξ ξ / ndD (ncl j) j) fun b hb => by simp only [bc0, bcu, hc, hb, if_true]; ring,
    sum_add_distrib, ← sum_div, if_pos hc, eB 14 x1, eB 15 x1, eB 16 x1, eB 15 x2] at M
  have u' : ∑ b ∈ range 14, bcu (ncl j) b * B b ξ ξ = J (Ufn (ndy j)).f ξ ξ := by
    rw [← (HI.sum (range 14) fun b _ => (HB b x1).mul _).e, J_S, ip_def]; refine ic fun x => ?_
    --> x : Space
    --> ⊢ ∑ i ∈ range 14, bcu (ncl j) i * (g3 (bal (ncl j) i) (ndy j) x * (S.f ξ x * S.f ξ x)) = ((mul (Ufn (ndy j))) ξ).f x * S.f ξ x
    rw [mul_f, Ufn_f FN, Usq, sum_mul, sum_mul]; /-> ⊢ … = ∑ i ∈ range 14, UC i * rexp (-UA i * ‖x - ndy j‖ ^ 2) * S.f ξ x * S.f ξ x -/ exact sc fun b hb => by simp only [bcu, bal, hc, hb, if_true, g3]; /-> b : ℕ;  hb : b < 14  ⊢ UC b * (rexp (-UA b * ‖x - ndy j‖ ^ 2) * (S.f ξ x * S.f ξ x)) = UC b * rexp (-UA b * ‖x - ndy j‖ ^ 2) * S.f ξ x * S.f ξ x -/ ring
  have z : g3 0 (ndy j) = fun _ => 1 := by ext; /-> ⊢ g3 0 (ndy j) x✝ = 1 -/ simp [g3]
  --> z : g3 0 (ndy j) = fun x => 1
  simp only [u', bc0, bal, hc, if_true, Nat.reduceLT, Nat.reduceEqDiff, if_false, z, J_const, lt_self_iff_false] at M
  simp only [map_sub, LinearMap.sub_apply, ip_symm R (mul _ _)] at K
  --> K : … ≤ … + ((ip R) R - (ip ((mul (Ufn (ndy j))) ξ)) R - ((ip ((mul (Ufn (ndy j))) ξ)) R - (ip ((mul (Ufn (ndy j))) ξ)) ((mul (Ufn (ndy j))) ξ))) / ndD (ncl j) j
  linear_combination K + M - 2 * eG + div_le_div_of_nonneg_right q D0.le + mul_le_mul_of_nonneg_left (pen_le p1 b2 (ndy j) y ξ) p2
omit FG FN in
theorem far_pt {c} (hc : c < nCl) (hn : ¬c < nNear) {x t : ℝ} (hx : 0 ≤ x) (h : x * -t ≤ 1) : fphi c x ≤ fE c t + fH * exp (fk 15 * t) * x ^ 2 := by
  obtain ⟨k0, H0, k, G⟩ := cFk F
  --> k0 : fk 0 = 0;  H0 : 0 ≤ fH;  k : ∀ b < 16, 0 ≤ fk b;  G : ∀ i < 700, 0 < fG i
  obtain ⟨D, -, -, -, -, a, b, z, C, L⟩ := (cFar F c hc).resolve_left hn
  --> D : 0 < fD1 c;  a : 2 / fD1 c ≤ fH * rexp (fk 15 * -fG 0)
  --> b : (fcc c ^ 2 + (fD1 c / 2 - fcc c) ^ 2) / fD1 c ≤ fE c (-fG 0);  z : fphi c 0 ≤ fC c 0
  --> C : ∀ b < 14, 0 ≤ fC c b
  --> L : ∀ i < 700, fphi c (1 / fG i) ≤ if i < 699 then fE c (-fG (i + 1)) else fC c 0
  have mono {s} (l : s ≤ t) : fE c s ≤ fE c t := sle fun b hb => by have := C b hb; have := k b (by omega); /-> s : ℝ;  l : s ≤ t;  b : ℕ;  hb : b < 14;  this✝ : 0 ≤ fC c b;  this : 0 ≤ fk b  ⊢ fC c b * rexp (fk b * s) ≤ fC c b * rexp (fk b * t) -/ gcongr
  have low : fC c 0 ≤ fE c t := le_trans (by simp [k0]) (single_le_sum (f := fun b => fC c b * exp (fk b * t)) (a := 0) (fun b hb => mul_nonneg (C b (mem_range.1 hb)) (exp_pos _).le) (by simp))
  rcases le_total (-fG 0) t with l | l
  --> l : -fG 0 ≤ t
  · have : 2 / fD1 c ≤ fH * exp (fk 15 * t) := a.trans (by have := k 15 (by omega); /-> this : 0 ≤ fk 15  ⊢ fH * rexp (fk 15 * -fG 0) ≤ fH * rexp (fk 15 * t) -/ gcongr)
    have s : 0 ≤ (x - fD1 c / 2 + fcc c) ^ 2 / fD1 c := by positivity
    rw [fphi]; /-> ⊢ x + (x - fcc c) ^ 2 / fD1 c ≤ fE c t + fH * rexp (fk 15 * t) * x ^ 2 -/ linear_combination b + mono l + mul_le_mul_of_nonneg_right this (sq_nonneg x) + s - x * mul_inv_cancel₀ D.ne'
  --> l : t ≤ -fG 0
  refine le_add_of_le_of_nonneg ?_ (by positivity)
  --> ⊢ fphi c x ≤ fE c t
  obtain ⟨i, hi, lo, up⟩ := any_cell fG 699 (-t)
  --> i : ℕ;  hi : i < 699 + 1;  lo : 0 < i → fG i ≤ -t;  up : i < 699 → -t ≤ fG (i + 1)
  have lo : fG i ≤ -t := by rcases i.eq_zero_or_pos with rfl | p; /-> hi : 0 < 699 + 1;  lo : 0 < 0 → fG 0 ≤ -t;  up : 0 < 699 → -t ≤ fG (0 + 1)  ⊢ fG 0 ≤ -t -/ exacts [by linarith, lo p]
  have x1 : x ≤ 1 / fG i := (le_div_iff₀ (G i hi)).2 ((mul_le_mul_of_nonneg_left lo hx).trans h)
  have e : fphi c (1 / fG i) ≤ fE c t := (L i hi).trans (by split_ifs with p; /-> p : i < 699  ⊢ fE c (-fG (i + 1)) ≤ fE c t -/ exacts [mono (by linarith [up p]), low])
  have w := one_div_pos.2 (G i hi)
  --> w : 0 < 1 / fG i
  generalize 1 / fG i = y at *
  --> y : ℝ;  x1 : x ≤ y;  e : fphi c y ≤ fE c t;  w : 0 < y
  refine le_of_mul_le_mul_left ?_ w
  --> ⊢ y * fphi c x ≤ y * fE c t
  have s : 0 ≤ x * (y - x) * y / fD1 c := by have := sub_nonneg.2 x1; /-> this : 0 ≤ y - x -/ positivity
  have z := z.trans low
  --> z : fphi c 0 ≤ fE c t
  unfold fphi at *
  --> z✝ : 0 + (0 - fcc c) ^ 2 / fD1 c ≤ fC c 0
  --> L : ∀ i < 700, 1 / fG i + (1 / fG i - fcc c) ^ 2 / fD1 c ≤ if i < 699 then fE c (-fG (i + 1)) else fC c 0
  --> e : y + (y - fcc c) ^ 2 / fD1 c ≤ fE c t;  z : 0 + (0 - fcc c) ^ 2 / fD1 c ≤ fE c t
  --> ⊢ y * (x + (x - fcc c) ^ 2 / fD1 c) ≤ y * fE c t
  linear_combination s + mul_le_mul_of_nonneg_left e hx + mul_le_mul_of_nonneg_left z (sub_nonneg.2 x1)
theorem far_ok {j} (hj : j < nNd) (hc : ¬ncl j < nNear) {s z : ℝ} (hy : 0 ≤ gside j s z) : Half (pt s z) (ndb j) := fun e he ψ => by
  --> ⊢ ((Vc (pt s z)) ψ) ψ + Fsq e ψ ≤ wa * (T ψ) ψ + ndb j * (ip ψ) ψ
  obtain ⟨ξ, G, B, x1, x2, x3, eG, hB, M⟩ := node_gen FG FN hj he ψ
  --> ξ G : F3;  B : ℕ → Bil F3;  x1 : ξ ∈ EX;  x2 : Kin ξ ∈ EX;  x3 : G ∈ EX;  eG : (ip G) ψ = Fsq e ψ
  --> hB : ∀ (b : ℕ), ∀ u ∈ EX, ∀ v ∈ EX, HI (fun x => nw j b x * (S.f u x * S.f v x)) (((B b) u) v)
  --> M : (2 * (ip G) ξ - (wa * (T ξ) ξ + ndb j * (ip ξ) ξ) + ((ip (wa • Kin ξ + ndb j • ξ - G)) (wa • Kin ξ + ndb j • ξ - G) - 2 * ∑ b ∈ range 14, bcu (ncl j) b * ((B b) ξ) (wa • Kin ξ + ndb j • ξ - G)) / ndD (ncl j) j + ∑ b ∈ range 17, bc0 (ncl j) b (ndD (ncl j) j) * ((B b) ξ) ξ + if ncl j < nNear then pa2 (ncl j) * ((B 15) ξ) (Kin ξ) else fK2 (ncl j) * ((B 15) (Kin ξ)) (Kin ξ)) ≤ Fsq e ψ
  obtain ⟨a0, a1, -⟩ := cPar F; obtain ⟨k0, H0, -⟩ := cFk F
  --> a0 : 0 < wap;  a1 : wap < wa;  k0 : fk 0 = 0;  H0 : 0 ≤ fH
  have cl : ncl j < nCl := (aNd FN j hj).2.2.2.2.1
  have D0 : 0 < ndD (ncl j) j := (aNd FN j hj).2.2.2.2.2
  obtain ⟨D, -, nn, K0, K2, -⟩ := (cFar F _ cl).resolve_left hc
  --> D : 0 < fD1 (ncl j);  nn : fnx (ncl j) ^ 2 + fnz (ncl j) ^ 2 ≤ 1
  --> K0 : fH * (4 + fk 15 ^ 2) ≤ fK0 (ncl j);  K2 : 4 * fH ≤ fK2 (ncl j)
  have w : Weight fun x : Space => fphi (ncl j) (1 / ‖x - pt s z‖) := by
    convert (((w_coul (pt s z)).const_mul (1 - 2 * fcc (ncl j) / fD1 (ncl j))).add ((w_hardy (pt s z)).const_mul (1 / fD1 (ncl j)))).add (.const (fcc (ncl j) ^ 2 / fD1 (ncl j))) using 2
    --> x✝ : Space
    --> ⊢ fphi (ncl j) (1 / ‖x✝ - pt s z‖) = (1 - 2 * fcc (ncl j) / fD1 (ncl j)) * (1 / ‖x✝ - pt s z‖) + 1 / fD1 (ncl j) * (1 / ‖x✝ - pt s z‖ ^ 2) + fcc (ncl j) ^ 2 / fD1 (ncl j)
    simp only [fphi, Pi.add_apply]; /-> ⊢ 1 / ‖x✝ - pt s z‖ + (1 / ‖x✝ - pt s z‖ - fcc (ncl j)) ^ 2 / fD1 (ncl j) = … -/ ring
  have K := far_core (β := ndb j) (a0.trans a1) D D0 (if_neg hc) (fcc (ncl j)) (pt s z) w (fun _ _ => le_rfl) ψ ξ G
  --> K : ((Vc (pt s z)) ψ) ψ + 2 * (ip G) ψ ≤ wa * (T ψ) ψ + ndb j * (ip ψ) ψ + 2 * (ip G) ξ - (wa * (T ξ) ξ + ndb j * (ip ξ) ξ - ((J fun x => fphi (ncl j) (1 / ‖x - pt s z‖)) ξ) ξ) + (ip (wa • Kin ξ + (ndb j - fcc (ncl j)) • ξ - G)) (wa • Kin ξ + (ndb j - fcc (ncl j)) • ξ - G) / ndD (ncl j) j
  have en (b) (hb : b ≠ 14) (x) : nw j b x = exp (fk b * gside j (x 0) (x 2)) := by
    simp only [nw, ew, bll, bal, hc, hb, or_self, if_false, g3, ← exp_add]; simp only [gside, ncl, nds, ndz]; congr 1; /-> ⊢ -0 * ‖x - pt (cols (ndc j)) (rowz (ndr j))‖ ^ 2 + 2 * (fk b / 2 * fnx (rowc (ndr j))) * (x.ofLp 0 - cols (ndc j)) + 2 * (fk b / 2 * fnz (rowc (ndr j))) * (x.ofLp 2 - rowz (ndr j)) = fk b * (fnx (rowc (ndr j)) * (x.ofLp 0 - cols (ndc j)) + fnz (rowc (ndr j)) * (x.ofLp 2 - rowz (ndr j))) -/ ring
  have x4 : wa • Kin ξ + ndb j • ξ - G ∈ EX := sub_mem (add_mem (EX.smul_mem _ x2) (EX.smul_mem _ x1)) x3
  rw [show wa • Kin ξ + (ndb j - fcc (ncl j)) • ξ - G = wa • Kin ξ + ndb j • ξ - G - fcc (ncl j) • ξ by module] at K
  --> K : ((Vc (pt s z)) ψ) ψ + 2 * (ip G) ψ ≤ … + (ip (wa • Kin ξ + ndb j • ξ - G - fcc (ncl j) • ξ)) (wa • Kin ξ + ndb j • ξ - G - fcc (ncl j) • ξ) / ndD (ncl j) j
  generalize wa • Kin ξ + ndb j • ξ - G = R at *
  --> R : F3
  --> M : (… + ((ip R) R - 2 * ∑ b ∈ range 14, bcu (ncl j) b * ((B b) ξ) R) / ndD (ncl j) j + … + …) ≤ Fsq e ψ
  --> K : ((Vc (pt s z)) ψ) ψ + 2 * (ip G) ψ ≤ … + (ip (R - fcc (ncl j) • ξ)) (R - fcc (ncl j) • ξ) / ndD (ncl j) j
  --> x4 : R ∈ EX
  have u : ∑ b ∈ range 14, bcu (ncl j) b * B b ξ R = fcc (ncl j) * ip ξ R := by
    rw [sum_eq_single_of_mem 0 (by simp) fun b _ h => by simp [bcu, hc, h], ← (hB 0 ξ x1 R x4).e, ip_def]; /-> ⊢ bcu (ncl j) 0 * ∫ (x : Space), nw j 0 x * (S.f ξ x * S.f R x) = fcc (ncl j) * ∫ (x : Space), S.f ξ x * S.f R x -/ simp [bcu, hc, en, k0]
  have b14 : B 14 ξ ξ = ip ξ ξ := by rw [← (hB 14 ξ x1 ξ x1).e, ip_def]; /-> ⊢ ∫ (x : Space), nw j 14 x * (S.f ξ x * S.f ξ x) = ∫ (x : Space), S.f ξ x * S.f ξ x -/ simp [nw, ew, bal, bll, g3]
  rw [u, sum_range_succ _ 16, sum_range_succ _ 15, sum_range_succ _ 14, sc (n := 14) (g := fun b => fC (ncl j) b * B b ξ ξ) fun b hb => by simp only [bc0, hc, hb, if_true, if_false], b14] at M
  --> M : (… + ((ip R) R - 2 * (fcc (ncl j) * (ip ξ) R)) / ndD (ncl j) j + (∑ i ∈ range 14, fC (ncl j) i * ((B i) ξ) ξ + bc0 (ncl j) 14 (ndD (ncl j) j) * (ip ξ) ξ + bc0 (ncl j) 15 (ndD (ncl j) j) * ((B 15) ξ) ξ + bc0 (ncl j) 16 (ndD (ncl j) j) * ((B 16) ξ) ξ) + …) ≤ Fsq e ψ
  simp only [bc0, hc, if_true, Nat.reduceLT, Nat.reduceEqDiff, if_false, lt_self_iff_false] at M
  --> M : … + (… + fcc (ncl j) ^ 2 / ndD (ncl j) j * (ip ξ) ξ + fK0 (ncl j) * ((B 15) ξ) ξ + 0 * ((B 16) ξ) ξ) + … ≤ Fsq e ψ
  let L : Space →L[ℝ] ℝ := (fk 15 / 2 * fnx (ncl j)) • EuclideanSpace.proj 0 + (fk 15 / 2 * fnz (ncl j)) • EuclideanSpace.proj 2
  have eL (x) : L x = fk 15 / 2 * fnx (ncl j) * x 0 + fk 15 / 2 * fnz (ncl j) * x 2 := rfl
  let c := fk 15 / 2 * gside j 0 0
  have e15 (x : Space) : nw j 15 x = exp (L x + c) * exp (L x + c) := by rw [en _ (by omega), ← exp_add, eL]; simp only [c, gside, ncl]; congr 1; ring
  have ex (k : ℝ) : ∃ v : F3, ∀ x, v.f x = exp (k * (L x + c)) * ξ.f x := by
    obtain ⟨v, h⟩ := x1 (k * (fk 15 / 2 * fnx (ncl j))) (k * (fk 15 / 2 * fnz (ncl j)))
    --> v : F3
    --> h : ∀ (x : Space), S.f v x = rexp (k * (fk 15 / 2 * fnx (ncl j)) * x.ofLp 0) * rexp (k * (fk 15 / 2 * fnz (ncl j)) * x.ofLp 2) * S.f ξ x
    exact ⟨exp (k * c) • v, fun x => by rw [S.smul_f, h, ← mul_assoc (exp _), ← exp_add, ← exp_add, eL]; congr 2; /-> x : Space  ⊢ k * c + (k * (fk 15 / 2 * fnx (ncl j)) * x.ofLp 0 + k * (fk 15 / 2 * fnz (ncl j)) * x.ofLp 2) = k * (fk 15 / 2 * fnx (ncl j) * x.ofLp 0 + fk 15 / 2 * fnz (ncl j) * x.ofLp 2 + c) -/ ring⟩
  obtain ⟨v, hv⟩ := ex 1; obtain ⟨v', hv'⟩ := ex 2
  --> v : F3;  hv : ∀ (x : Space), S.f v x = rexp (1 * (L x + c)) * S.f ξ x;  v' : F3
  --> hv' : ∀ (x : Space), S.f v' x = rexp (2 * (L x + c)) * S.f ξ x
  simp only [one_mul, two_mul, exp_add (_ + _)] at hv hv'
  --> hv : ∀ (x : Space), S.f v x = rexp (L x + c) * S.f ξ x
  --> hv' : ∀ (x : Space), S.f v' x = rexp (L x + c) * rexp (L x + c) * S.f ξ x
  have t := T_exp (w := v') L c hv fun x => by rw [hv, hv', mul_assoc]
  --> t : (T v) v = (T ξ) v' + (∑ k, L (unit k) ^ 2) / 2 * (ip v) v
  have vv : ip v v = B 15 ξ ξ := by rw [← (hB 15 ξ x1 ξ x1).e, ip_def]; /-> ⊢ ∫ (x : Space), S.f v x * S.f v x = ∫ (x : Space), nw j 15 x * (S.f ξ x * S.f ξ x) -/ exact ic fun x => by rw [hv, e15]; /-> x : Space  ⊢ rexp (L x + c) * S.f ξ x * (rexp (L x + c) * S.f ξ x) = rexp (L x + c) * rexp (L x + c) * (S.f ξ x * S.f ξ x) -/ ring
  have am := HI.le ((HI.ip (Kin ξ) v').mul 2) ((hB 15 ξ x1 ξ x1).add (hB 15 _ x2 _ x2)) fun x => by
    --> x : Space
    --> ⊢ 2 * (S.f (Kin ξ) x * S.f v' x) ≤ nw j 15 x * (S.f ξ x * S.f ξ x) + nw j 15 x * (S.f (Kin ξ) x * S.f (Kin ξ) x)
    rw [hv', e15]; /-> ⊢ 2 * (S.f (Kin ξ) x * (rexp (L x + c) * rexp (L x + c) * S.f ξ x)) ≤ rexp (L x + c) * rexp (L x + c) * (S.f ξ x * S.f ξ x) + rexp (L x + c) * rexp (L x + c) * (S.f (Kin ξ) x * S.f (Kin ξ) x) -/ linear_combination sq_nonneg (exp (L x + c) * (ξ.f x - (Kin ξ).f x))
  --> am : 2 * (ip (Kin ξ)) v' ≤ ((B 15) ξ) ξ + ((B 15) (Kin ξ)) (Kin ξ)
  have p0 := vv ▸ ip_nonneg v
  --> p0 : 0 ≤ ((B 15) ξ) ξ
  have p2 : 0 ≤ B 15 (Kin ξ) (Kin ξ) := (hB 15 _ x2 _ x2).e ▸ integral_nonneg fun x => by rw [e15]; /-> x : Space  ⊢ 0 x ≤ rexp (L x + c) * rexp (L x + c) * (S.f (Kin ξ) x * S.f (Kin ξ) x) -/ exact mul_nonneg (mul_self_nonneg _) (mul_self_nonneg _)
  have sL : ∑ k, L (unit k) ^ 2 = fk 15 ^ 2 / 4 * (fnx (ncl j) ^ 2 + fnz (ncl j) ^ 2) := by simp [eL, Fin.sum_univ_three, unit]; /-> ⊢ (fk 15 / 2 * fnx (ncl j)) ^ 2 + (fk 15 / 2 * fnz (ncl j)) ^ 2 = … -/ ring
  have P := HI.le (HI.J w ξ ξ) ((HI.sum (range 14) fun b _ => (hB b ξ x1 ξ x1).mul (fC (ncl j) b)).add ((HI.J (w_hardy (pt s z)) v v).mul fH)) fun x => by
    --> x : Space
    --> ⊢ fphi (ncl j) (1 / ‖x - pt s z‖) * (S.f ξ x * S.f ξ x) ≤ ∑ i ∈ range 14, fC (ncl j) i * (nw j i x * (S.f ξ x * S.f ξ x)) + fH * (1 / ‖x - pt s z‖ ^ 2 * (S.f v x * S.f v x))
    have cs : -gside j (x 0) (x 2) ≤ ‖x - pt s z‖ := by
      have : gside j s z - gside j (x 0) (x 2) ≤ ‖x - pt s z‖ := abs_le_of_sq_le_sq' (by
        --> ⊢ (gside j s z - gside j (x.ofLp 0) (x.ofLp 2)) ^ 2 ≤ ‖x - pt s z‖ ^ 2
        simp only [nsq, gside, pt0, pt1, pt2]; unfold ncl at nn
        --> nn : fnx (rowc (ndr j)) ^ 2 + fnz (rowc (ndr j)) ^ 2 ≤ 1
        --> ⊢ (fnx (rowc (ndr j)) * (s - nds j) + fnz (rowc (ndr j)) * (z - ndz j) - (fnx (rowc (ndr j)) * (x.ofLp 0 - nds j) + fnz (rowc (ndr j)) * (x.ofLp 2 - ndz j))) ^ 2 ≤ (x.ofLp 0 - s) ^ 2 + (x.ofLp 1 - 0) ^ 2 + (x.ofLp 2 - z) ^ 2
        linear_combination sq_nonneg (x 1) + sq_nonneg (fnx (rowc (ndr j)) * (x 2 - z) - fnz (rowc (ndr j)) * (x 0 - s)) + mul_le_mul_of_nonneg_left nn (add_nonneg (sq_nonneg (x 0 - s)) (sq_nonneg (x 2 - z)))) (norm_nonneg _) |>.2
      linarith
    have := far_pt F cl hc (x := 1 / ‖x - pt s z‖) (t := gside j (x 0) (x 2)) (by positivity) (by rw [one_div_mul_eq_div]; /-> ⊢ -gside j (x.ofLp 0) (x.ofLp 2) / ‖x - pt s z‖ ≤ 1 -/ exact div_le_one_of_le₀ cs (norm_nonneg _))
    --> this : fphi (ncl j) (1 / ‖x - pt s z‖) ≤ fE (ncl j) (gside j (x.ofLp 0) (x.ofLp 2)) + fH * rexp (fk 15 * gside j (x.ofLp 0) (x.ofLp 2)) * (1 / ‖x - pt s z‖) ^ 2
    rw [sc (n := 14) fun b hb => by rw [en b hb.ne, ← mul_assoc], ← sum_mul, ← fE, hv]
    --> ⊢ … ≤ fE (ncl j) (gside j (x.ofLp 0) (x.ofLp 2)) * (S.f ξ x * S.f ξ x) + fH * (1 / ‖x - pt s z‖ ^ 2 * (rexp (L x + c) * S.f ξ x * (rexp (L x + c) * S.f ξ x)))
    rw [← en 15 (by omega), e15] at this
    --> this : fphi (ncl j) (1 / ‖x - pt s z‖) ≤ … + fH * (rexp (L x + c) * rexp (L x + c)) * (1 / ‖x - pt s z‖) ^ 2
    linear_combination mul_le_mul_of_nonneg_right this (mul_self_nonneg (ξ.f x))
  --> P : ((J fun x => fphi (ncl j) (1 / ‖x - pt s z‖)) ξ) ξ ≤ ∑ i ∈ range 14, fC (ncl j) i * ((B i) ξ) ξ + fH * ((J fun x => 1 / ‖x - pt s z‖ ^ 2) v) v
  rw [sL, vv, T_kin ξ] at t
  --> t : (T v) v = (ip (Kin ξ)) v' + fk 15 ^ 2 / 4 * (fnx (ncl j) ^ 2 + fnz (ncl j) ^ 2) / 2 * ((B 15) ξ) ξ
  have hh : J (fun x => 1 / ‖x - pt s z‖ ^ 2) v v ≤ (4 + fk 15 ^ 2) * B 15 ξ ξ + 4 * B 15 (Kin ξ) (Kin ξ) := by
    linear_combination hardy8 (pt s z) v + 8 * t + 4 * am + mul_le_mul_of_nonneg_left nn (mul_nonneg (sq_nonneg (fk 15)) p0)
  simp only [map_sub, map_smul, LinearMap.sub_apply, LinearMap.smul_apply, smul_eq_mul, ip_symm R ξ] at K
  --> K : ((Vc (pt s z)) ψ) ψ + 2 * (ip G) ψ ≤ … + ((ip R) R - fcc (ncl j) * (ip ξ) R - fcc (ncl j) * ((ip ξ) R - fcc (ncl j) * (ip ξ) ξ)) / ndD (ncl j) j
  linear_combination K + M - 2 * eG + P + mul_le_mul_of_nonneg_left hh H0 + mul_le_mul_of_nonneg_left K0 p0 + mul_le_mul_of_nonneg_left K2 p2
include FF
theorem cell_ok {c} (hc : c < nCe) {s z : ℝ} (hs : s ∈ Set.Icc (nds (cnd c 0)) (nds (cnd c 3))) (hz : z ∈ Set.Icc (ndz (cnd c 0)) (ndz (cnd c 3))) : Half (pt s z) (bet s z) := by
  obtain ⟨cl, dg, H⟩ := cCell F c hc
  --> cl : rowc (ndr (cnd c 0)) < nNear
  --> dg : (nds (cnd c 3) - nds (cnd c 0)) ^ 2 + (ndz (cnd c 3) - ndz (cnd c 0)) ^ 2 ≤ 4 * psig (rowc (ndr (cnd c 0))) ^ 2
  --> H : ∀ i < 4, cnd c i < nNd ∧ rowc (ndr (cnd c i)) = rowc (ndr (cnd c 0)) ∧ nds (cnd c i) = nds (cnd c (i % 2 * 3)) ∧ ndz (cnd c i) = ndz (cnd c (i / 2 * 3)) ∧ ndb (cnd c i) + epsV ≤ wb0 + ∑ t ∈ range nU, bterm t (nds (cnd c i)) (ndz (cnd c i)) (nds (cnd c 0)) (nds (cnd c 3)) (ndz (cnd c 0)) (ndz (cnd c 3))
  have sg0 := ((cPar F).2.2.2 _ cl).1
  --> sg0 : 0 ≤ psig (rowc (ndr (cnd c 0)))
  have par {x a b : ℝ} (h : x ∈ Set.Icc a b) : ∃ p, 0 ≤ p ∧ 0 ≤ 1 - p ∧ x = a + p * (b - a) := by
    obtain ⟨u, v, p, q, e, rfl⟩ := Icc_subset_segment h
    --> u v : ℝ;  p : 0 ≤ u;  q : 0 ≤ v;  e : u + v = 1;  h : u • a + v • b ∈ Set.Icc a b
    --> ⊢ ∃ p, 0 ≤ p ∧ 0 ≤ 1 - p ∧ u • a + v • b = a + p * (b - a)
    exact ⟨v, q, by linarith, by simp only [smul_eq_mul]; /-> ⊢ u * a + v * b = a + v * (b - a) -/ linear_combination a * e⟩
  obtain ⟨p, p0, p1, es⟩ := par hs; obtain ⟨q, q0, q1, ez⟩ := par hz
  --> p : ℝ;  p0 : 0 ≤ p;  p1 : 0 ≤ 1 - p;  es : s = nds (cnd c 0) + p * (nds (cnd c 3) - nds (cnd c 0))
  --> q : ℝ;  q0 : 0 ≤ q;  q1 : 0 ≤ 1 - q;  ez : z = ndz (cnd c 0) + q * (ndz (cnd c 3) - ndz (cnd c 0))
  let w (i : ℕ) := (if i % 2 = 0 then 1 - p else p) * if i / 2 = 0 then 1 - q else q
  have w0 (i) (_ : i < 4) : 0 ≤ w i := by simp only [w]; /-> ⊢ 0 ≤ (if i % 2 = 0 then 1 - p else p) * if i / 2 = 0 then 1 - q else q -/ split_ifs <;> positivity
  have w1 : ∑ i ∈ range 4, w i = 1 := by simp [w, sum_range_succ]; /-> ⊢ (1 - p) * (1 - q) + p * (1 - q) + (1 - p) * q + p * q = 1 -/ ring
  have av (f : ℝ → ℝ → ℝ) : ∑ i ∈ range 4, w i * f (nds (cnd c i)) (ndz (cnd c i)) = (1 - p) * (1 - q) * f (nds (cnd c 0)) (ndz (cnd c 0)) + p * (1 - q) * f (nds (cnd c 3)) (ndz (cnd c 0)) +
      (1 - p) * q * f (nds (cnd c 0)) (ndz (cnd c 3)) + p * q * f (nds (cnd c 3)) (ndz (cnd c 3)) := by
    rw [sc fun i hi => by rw [(H i hi).2.2.1, (H i hi).2.2.2.1]]; /-> ⊢ ∑ i ∈ range 4, w i * f (nds (cnd c (i % 2 * 3))) (ndz (cnd c (i / 2 * 3))) = … -/ simp [w, sum_range_succ]
  have ds (i) (hi : i < 4) : ‖pt s z - ndy (cnd c i)‖ ≤ 2 * psig (rowc (ndr (cnd c 0))) := by
    refine (abs_le_of_sq_le_sq' ?_ (by positivity)).2
    --> ⊢ ‖pt s z - ndy (cnd c i)‖ ^ 2 ≤ (2 * psig (rowc (ndr (cnd c 0)))) ^ 2
    have k {p : ℝ} (p0 : 0 ≤ p) (p1 : 0 ≤ 1 - p) (f : ℕ → ℝ) (i) (hi : i < 2) : (f 0 + p * (f 3 - f 0) - f (i * 3)) ^ 2 ≤ (f 3 - f 0) ^ 2 := by
      have a := mul_nonneg (mul_nonneg p0 p1) (sq_nonneg (f 3 - f 0))
      --> a : 0 ≤ p * (1 - p) * (f 3 - f 0) ^ 2
      interval_cases i
      --> hi : 0 < 2  ⊢ (f 0 + p * (f 3 - f 0) - f (0 * 3)) ^ 2 ≤ (f 3 - f 0) ^ 2
      exacts [by linear_combination a + mul_nonneg p1 (sq_nonneg (f 3 - f 0)), by linear_combination a + mul_nonneg p0 (sq_nonneg (f 3 - f 0))]
    rw [nsq, ndy, (H i hi).2.2.1, (H i hi).2.2.2.1]; simp only [pt0, pt1, pt2]; rw [es, ez]
    --> ⊢ (nds (cnd c 0) + p * (nds (cnd c 3) - nds (cnd c 0)) - nds (cnd c (i % 2 * 3))) ^ 2 + (0 - 0) ^ 2 + (ndz (cnd c 0) + q * (ndz (cnd c 3) - ndz (cnd c 0)) - ndz (cnd c (i / 2 * 3))) ^ 2 ≤ …
    linear_combination dg + k p0 p1 (fun i => nds (cnd c i)) (i % 2) (by omega) + k q0 q1 (fun i => ndz (cnd c i)) (i / 2) (by omega)
  have N (i) (hi : i < 4) (e) (he : e < 2) (ψ) := by
    have k : ncl (cnd c i) = _ := (H i hi).2.1
    --> k : ncl (cnd c i) = rowc (ndr (cnd c 0))
    have := near_ok FG FN F (H i hi).1 (k ▸ cl) he (k ▸ ds i hi) ψ
    --> ψ : F3
    --> this : ((J (S.f (Ufn (ndy (cnd c i))))) ψ) ψ + ((J (efn (ncl (cnd c i)) (pt s z))) ψ) ψ + Fsq e ψ ≤ wa * (T ψ) ψ + ndb (cnd c i) * (ip ψ) ψ
    rw [k] at this; /-> this : … + ((J (efn (rowc (ndr (cnd c 0))) (pt s z))) ψ) ψ + Fsq e ψ ≤ … -/ exact mul_le_mul_of_nonneg_left this (w0 i hi)
  --> N : ∀ i < 4, ∀ e < 2, ∀ (ψ : F3), w i * (((J (S.f (Ufn (ndy (cnd c i))))) ψ) ψ + ((J (efn (rowc (ndr (cnd c 0))) (pt s z))) ψ) ψ + Fsq e ψ) ≤ w i * (wa * (T ψ) ψ + ndb (cnd c i) * (ip ψ) ψ)
  have Bt := sle fun i hi => mul_le_mul_of_nonneg_left (H i hi).2.2.2.2 (w0 i hi)
  --> Bt : ∑ i ∈ range 4, w i * (ndb (cnd c i) + epsV) ≤ ∑ i ∈ range 4, w i * (wb0 + ∑ t ∈ range nU, bterm t (nds (cnd c i)) (ndz (cnd c i)) (nds (cnd c 0)) (nds (cnd c 3)) (ndz (cnd c 0)) (ndz (cnd c 3)))
  clear H ds hs hz
  generalize nds (cnd c 0) = s0 at *; generalize nds (cnd c 3) = s1 at *; generalize ndz (cnd c 0) = z0 at *; generalize ndz (cnd c 3) = z1 at *
  --> s0 s1 : ℝ;  es : s = s0 + p * (s1 - s0);  z0 z1 : ℝ;  ez : z = z0 + q * (z1 - z0)
  --> dg : (s1 - s0) ^ 2 + (z1 - z0) ^ 2 ≤ 4 * psig (rowc (ndr (cnd c 0))) ^ 2
  --> av : ∀ (f : ℝ → ℝ → ℝ), … = (1 - p) * (1 - q) * f s0 z0 + p * (1 - q) * f s1 z0 + (1 - p) * q * f s0 z1 + p * q * f s1 z1
  --> Bt : … ≤ ∑ i ∈ range 4, w i * (wb0 + ∑ t ∈ range nU, bterm t (nds (cnd c i)) (ndz (cnd c i)) s0 s1 z0 z1)
  generalize rowc (ndr (cnd c 0)) = k at *
  --> k : ℕ;  cl : k < nNear;  sg0 : 0 ≤ psig k
  --> N : ∀ i < 4, ∀ e < 2, ∀ (ψ : F3), w i * (… + ((J (efn k (pt s z))) ψ) ψ + Fsq e ψ) ≤ …
  --> dg : (s1 - s0) ^ 2 + (z1 - z0) ^ 2 ≤ 4 * psig k ^ 2
  have v1 := sq_nonneg ((p - 1 / 2) * (s1 - s0)); have v2 := sq_nonneg ((q - 1 / 2) * (z1 - z0))
  --> v1 : 0 ≤ ((p - 1 / 2) * (s1 - s0)) ^ 2;  v2 : 0 ≤ ((q - 1 / 2) * (z1 - z0)) ^ 2
  refine Half.mono (fun e he ψ => ?_) (Bt.trans ?_)
  --> e : ℕ;  he : e < 2;  ψ : F3
  --> ⊢ ((Vc (pt s z)) ψ) ψ + Fsq e ψ ≤ wa * (T ψ) ψ + (∑ i ∈ range 4, w i * (ndb (cnd c i) + epsV)) * (ip ψ) ψ
  · have N := sle fun i hi => N i hi e he ψ
    --> N : ∑ i ∈ range 4, … ≤ ∑ i ∈ range 4, …
    have V := HI.le (HI.J (w_coul (pt s z)) ψ ψ) (((HI.sum (range 4) fun i _ => (HI.J (Ufn (ndy (cnd c i))).weight ψ ψ).mul (w i)).add (HI.J (w_efn FN k (pt s z)) ψ ψ)).add ((HI.ip ψ ψ).mul epsV)) fun x => by
      --> x : Space
      --> ⊢ 1 / ‖x - pt s z‖ * (S.f ψ x * S.f ψ x) ≤ ∑ i ∈ range 4, w i * (S.f (Ufn (ndy (cnd c i))) x * (S.f ψ x * S.f ψ x)) + efn k (pt s z) x * (S.f ψ x * S.f ψ x) + epsV * (S.f ψ x * S.f ψ x)
      have : Usq (‖x - pt s z‖ ^ 2 + psig k ^ 2) ≤ ∑ i ∈ range 4, w i * (Ufn (ndy (cnd c i))).f x := by
        simp only [Ufn_f FN, Usq, mul_sum]; rw [sum_comm]; refine sle fun b hb => ?_
        --> b : ℕ;  hb : b < 14
        --> ⊢ UC b * rexp (-UA b * (‖x - pt s z‖ ^ 2 + psig k ^ 2)) ≤ ∑ x_1 ∈ range 4, w x_1 * (UC b * rexp (-UA b * ‖x - ndy (cnd c x_1)‖ ^ 2))
        simp only [mul_left_comm (w _), ← mul_sum]
        --> ⊢ … ≤ UC b * ∑ i ∈ range 4, w i * rexp (-UA b * ‖x - ndy (cnd c i)‖ ^ 2)
        refine mul_le_mul_of_nonneg_left (jen w0 w1 (le_of_le_of_eq ?_ (av fun s z => -UA b * ‖x - pt s z‖ ^ 2).symm)) ((aBand FN).1 b hb).2
        --> ⊢ -UA b * (‖x - pt s z‖ ^ 2 + psig k ^ 2) ≤ (1 - p) * (1 - q) * (-UA b * ‖x - pt s0 z0‖ ^ 2) + p * (1 - q) * (-UA b * ‖x - pt s1 z0‖ ^ 2) + (1 - p) * q * (-UA b * ‖x - pt s0 z1‖ ^ 2) + p * q * (-UA b * ‖x - pt s1 z1‖ ^ 2)
        simp only [nsq, pt0, pt1, pt2]; rw [es, ez]
        linear_combination mul_le_mul_of_nonneg_left (add_le_add (add_le_add v1 v2) (div_le_div_of_nonneg_right dg zero_le_four)) ((aBand FN).1 b hb).1.le
      simp only [← mul_assoc (w _), ← sum_mul, efn]; /-> ⊢ … ≤ (∑ i ∈ range 4, w i * S.f (Ufn (ndy (cnd c i))) x) * (S.f ψ x * S.f ψ x) + (1 / ‖x - pt s z‖ - Usq (‖x - pt s z‖ ^ 2 + psig k ^ 2) - epsV) * (S.f ψ x * S.f ψ x) + epsV * (S.f ψ x * S.f ψ x) -/ linear_combination mul_le_mul_of_nonneg_right this (mul_self_nonneg (ψ.f x))
    --> V : ((J fun x => 1 / ‖x - pt s z‖) ψ) ψ ≤ ∑ i ∈ range 4, w i * ((J (S.f (Ufn (ndy (cnd c i))))) ψ) ψ + ((J (efn k (pt s z))) ψ) ψ + epsV * (ip ψ) ψ
    simp only [mul_add, sum_add_distrib, ← mul_assoc (w _), ← sum_mul, w1] at N ⊢
    --> N : ∑ x ∈ range 4, w x * ((J (S.f (Ufn (ndy (cnd c x))))) ψ) ψ + 1 * ((J (efn k (pt s z))) ψ) ψ + 1 * Fsq e ψ ≤ 1 * wa * (T ψ) ψ + (∑ i ∈ range 4, w i * ndb (cnd c i)) * (ip ψ) ψ
    --> ⊢ ((Vc (pt s z)) ψ) ψ + Fsq e ψ ≤ wa * (T ψ) ψ + (∑ x ∈ range 4, w x * ndb (cnd c x) + 1 * epsV) * (ip ψ) ψ
    rw [Vc_J]; /-> ⊢ ((J fun x => 1 / ‖x - pt s z‖) ψ) ψ + Fsq e ψ ≤ … -/ linarith
  --> ⊢ ∑ i ∈ range 4, w i * (wb0 + ∑ t ∈ range nU, bterm t (nds (cnd c i)) (ndz (cnd c i)) s0 s1 z0 z1) ≤ bet s z
  simp only [mul_add, sum_add_distrib, ← sum_mul, w1, mul_sum, one_mul]; rw [sum_comm]; refine add_le_add le_rfl (sle fun t ht => ?_)
  --> t : ℕ;  ht : t < nU
  --> ⊢ ∑ x ∈ range 4, w x * bterm t (nds (cnd c x)) (ndz (cnd c x)) s0 s1 z0 z1 ≤ ubet t * rexp (-uQ t s z)
  have b : 0 ≤ uza t := (zaU FF t ht).1.le
  have a : 0 ≤ uga (ugr t) := (raU FF _ (zaU FF t ht).2.2).1.le
  simp only [bterm, skip0, mul_left_comm (w _) (ubet t), ← mul_sum]
  --> ⊢ (ubet t * ∑ i ∈ range 4, w i * if 0 < ubet t then rexp (-uQ t ((s0 + s1) / 2) ((z0 + z1) / 2)) * (1 + uQ t ((s0 + s1) / 2) ((z0 + z1) / 2) - uQ t (nds (cnd c i)) (ndz (cnd c i))) else rexp ((uga (ugr t) * (s1 - s0) ^ 2 + uza t * (z1 - z0) ^ 2) / 4 - uQ t (nds (cnd c i)) (ndz (cnd c i)))) ≤ ubet t * rexp (-uQ t s z)
  split_ifs with h
  --> h : 0 < ubet t
  --> ⊢ ubet t * ∑ x ∈ range 4, w x * (… * (… - uQ t (nds (cnd c x)) (ndz (cnd c x)))) ≤ ubet t * rexp (-uQ t s z)
  · generalize uQ t ((s0 + s1) / 2) ((z0 + z1) / 2) = Q
    --> Q : ℝ  ⊢ ubet t * ∑ x ∈ range 4, w x * (rexp (-Q) * (1 + Q - …)) ≤ ubet t * rexp (-uQ t s z)
    refine mul_le_mul_of_nonneg_left ((av fun s z => exp (-Q) * (1 + Q - uQ t s z)).trans_le ?_) h.le
    --> ⊢ (1 - p) * (1 - q) * (rexp (-Q) * (1 + Q - uQ t s0 z0)) + p * (1 - q) * (rexp (-Q) * (1 + Q - uQ t s1 z0)) + (1 - p) * q * (rexp (-Q) * (1 + Q - uQ t s0 z1)) + p * q * (rexp (-Q) * (1 + Q - uQ t s1 z1)) ≤ rexp (-uQ t s z)
    have := add_le_add (add_le_add (add_one_le_exp (Q - uQ t s z)) (mul_nonneg (mul_nonneg a (mul_nonneg p0 p1)) (sq_nonneg (s1 - s0)))) (mul_nonneg (mul_nonneg b (mul_nonneg q0 q1)) (sq_nonneg (z1 - z0)))
    --> this : Q - uQ t s z + 1 + 0 + 0 ≤ rexp (Q - uQ t s z) + uga (ugr t) * (p * (1 - p)) * (s1 - s0) ^ 2 + uza t * (q * (1 - q)) * (z1 - z0) ^ 2
    rw [show exp (-uQ t s z) = exp (-Q) * exp (Q - uQ t s z) by rw [← exp_add]; congr 1; /-> ⊢ -uQ t s z = -Q + (Q - uQ t s z) -/ ring]
    --> ⊢ … ≤ rexp (-Q) * rexp (Q - uQ t s z)
    generalize exp (Q - uQ t s z) = E at *
    --> E : ℝ;  this : Q - uQ t s z + 1 + 0 + 0 ≤ E + … + …  ⊢ … ≤ rexp (-Q) * E
    simp only [uQ] at this ⊢; rw [es, ez] at this; linear_combination mul_le_mul_of_nonneg_left this (exp_pos (-Q)).le
  --> h : ¬0 < ubet t
  --> ⊢ ubet t * ∑ x ∈ range 4, w x * rexp (… - uQ t (nds (cnd c x)) (ndz (cnd c x))) ≤ ubet t * rexp (-uQ t s z)
  · refine mul_le_mul_of_nonpos_left (jen w0 w1 (le_of_le_of_eq ?_ (av fun s z => (uga (ugr t) * (s1 - s0) ^ 2 + uza t * (z1 - z0) ^ 2) / 4 - uQ t s z).symm)) (not_lt.1 h)
    --> ⊢ -uQ t s z ≤ (1 - p) * (1 - q) * (… - uQ t s0 z0) + p * (1 - q) * ((uga (ugr t) * (s1 - s0) ^ 2 + uza t * (z1 - z0) ^ 2) / 4 - uQ t s1 z0) + (1 - p) * q * ((uga (ugr t) * (s1 - s0) ^ 2 + uza t * (z1 - z0) ^ 2) / 4 - uQ t s0 z1) + p * q * ((uga (ugr t) * (s1 - s0) ^ 2 + uza t * (z1 - z0) ^ 2) / 4 - uQ t s1 z1)
    simp only [uQ]; rw [es, ez]; /-> ⊢ -(uga (ugr t) * (s0 + p * (s1 - s0)) ^ 2 + uza t * (z0 + q * (z1 - z0) - cen (uzc t)) ^ 2) ≤ (1 - p) * (1 - q) * (… - (uga (ugr t) * s0 ^ 2 + uza t * (z0 - cen (uzc t)) ^ 2)) + p * (1 - q) * (… - (uga (ugr t) * s1 ^ 2 + uza t * (z0 - cen (uzc t)) ^ 2)) + (1 - p) * q * (… - (uga (ugr t) * s0 ^ 2 + uza t * (z1 - cen (uzc t)) ^ 2)) + p * q * (… - (uga (ugr t) * s1 ^ 2 + uza t * (z1 - cen (uzc t)) ^ 2)) -/ linear_combination mul_nonneg a v1 + mul_nonneg b v2
theorem half_ok {s : ℝ} (hs : 0 ≤ s) (z : ℝ) : Half (pt s z) (bet s z) := by
  obtain ⟨i, hi, l1, u1⟩ := any_cell (gX 0) (gN 0) s; obtain ⟨k, hk, l2, u2⟩ := any_cell (gX 1) (gN 1) z
  --> i : ℕ;  hi : i < gN 0 + 1;  l1 : 0 < i → gX 0 i ≤ s;  u1 : i < gN 0 → s ≤ gX 0 (i + 1);  k : ℕ
  --> hk : k < gN 1 + 1;  l2 : 0 < k → gX 1 k ≤ z;  u2 : k < gN 1 → z ≤ gX 1 (k + 1)
  have l1 : gX 0 i ≤ s := by rcases i.eq_zero_or_pos with rfl | p; /-> hi : 0 < gN 0 + 1;  l1 : 0 < 0 → gX 0 0 ≤ s;  u1 : 0 < gN 0 → s ≤ gX 0 (0 + 1)  ⊢ gX 0 0 ≤ s -/ exacts [(cBox F).1.trans_le hs, l1 p]
  rcases (cBox F).2 i hi k hk with ⟨a, b, c, d, e, f, g, h⟩ | ⟨a, b, c, d⟩
  --> a : gown i k < nCe;  b : i < gN 0;  c : 0 < k;  d : k < gN 1;  e : nds (cnd (gown i k) 0) ≤ gX 0 i
  --> f : gX 0 (i + 1) ≤ nds (cnd (gown i k) 3);  g : ndz (cnd (gown i k) 0) ≤ gX 1 k
  --> h : gX 1 (k + 1) ≤ ndz (cnd (gown i k) 3)
  · exact cell_ok FF FG FN F a ⟨e.trans l1, (u1 b).trans f⟩ ⟨g.trans (l2 c), (u2 d).trans h⟩
  --> a : gfar i k < nNd;  b : nNear ≤ rowc (ndr (gfar i k))
  --> c : ndb (gfar i k) ≤ wb0 + ∑ t ∈ range nU, ubet t * (gbs i t * gbz k t)
  --> d : 0 ≤ fnz (rowc (ndr (gfar i k))) ∧ (0 < k ∨ fnz (rowc (ndr (gfar i k))) = 0) ∧ 0 ≤ gside (gfar i k) (gX 0 i) (gX 1 k) ∨ fnz (rowc (ndr (gfar i k))) ≤ 0 ∧ k < gN 1 ∧ 0 ≤ gside (gfar i k) (gX 0 i) (gX 1 (k + 1))
  generalize gfar i k = j at *
  --> j : ℕ;  a : j < nNd;  b : nNear ≤ rowc (ndr j)
  --> c : ndb j ≤ wb0 + ∑ t ∈ range nU, ubet t * (gbs i t * gbz k t)
  --> d : 0 ≤ fnz (rowc (ndr j)) ∧ (0 < k ∨ fnz (rowc (ndr j)) = 0) ∧ 0 ≤ gside j (gX 0 i) (gX 1 k) ∨ fnz (rowc (ndr j)) ≤ 0 ∧ k < gN 1 ∧ 0 ≤ gside j (gX 0 i) (gX 1 (k + 1))
  have nx := mul_le_mul_of_nonneg_left l1 ((cFar F _ (aNd FN j a).2.2.2.2.1).resolve_left (not_lt.2 b)).2.1
  --> nx : fnx (rowc (ndr j)) * gX 0 i ≤ fnx (rowc (ndr j)) * s
  refine (far_ok FG FN F a (not_lt.2 b) ?_).mono (c.trans (add_le_add le_rfl (sle fun t ht => ?_)))
  --> ⊢ 0 ≤ gside j s z
  · unfold gside at *
    --> d : 0 ≤ fnz (rowc (ndr j)) ∧ (0 < k ∨ fnz (rowc (ndr j)) = 0) ∧ 0 ≤ fnx (rowc (ndr j)) * (gX 0 i - nds j) + fnz (rowc (ndr j)) * (gX 1 k - ndz j) ∨ fnz (rowc (ndr j)) ≤ 0 ∧ k < gN 1 ∧ 0 ≤ fnx (rowc (ndr j)) * (gX 0 i - nds j) + fnz (rowc (ndr j)) * (gX 1 (k + 1) - ndz j)
    --> ⊢ 0 ≤ fnx (rowc (ndr j)) * (s - nds j) + fnz (rowc (ndr j)) * (z - ndz j)
    rcases d with ⟨p, q | q, r⟩ | ⟨p, q, r⟩
    --> p : 0 ≤ fnz (rowc (ndr j))
    --> r : 0 ≤ fnx (rowc (ndr j)) * (gX 0 i - nds j) + fnz (rowc (ndr j)) * (gX 1 k - ndz j);  q : 0 < k
    · linarith [mul_le_mul_of_nonneg_left (l2 q) p]
    --> p : 0 ≤ fnz (rowc (ndr j))
    --> r : 0 ≤ fnx (rowc (ndr j)) * (gX 0 i - nds j) + fnz (rowc (ndr j)) * (gX 1 k - ndz j)
    --> q : fnz (rowc (ndr j)) = 0
    · rw [q] at r ⊢; /-> r : 0 ≤ fnx (rowc (ndr j)) * (gX 0 i - nds j) + 0 * (gX 1 k - ndz j)  ⊢ 0 ≤ fnx (rowc (ndr j)) * (s - nds j) + 0 * (z - ndz j) -/ linarith
    --> p : fnz (rowc (ndr j)) ≤ 0;  q : k < gN 1
    --> r : 0 ≤ fnx (rowc (ndr j)) * (gX 0 i - nds j) + fnz (rowc (ndr j)) * (gX 1 (k + 1) - ndz j)
    · linarith [mul_le_mul_of_nonpos_left (u2 q) p]
  --> t : ℕ;  ht : t < nU  ⊢ ubet t * (gbs i t * gbz k t) ≤ ubet t * rexp (-uQ t s z)
  have K {d i} {a x : ℝ} (c) (ha : 0 < a) (l : 0 < i ∨ d = 0 → gX d i ≤ x) (u : i < gN d → x ≤ gX d (i + 1)) :
      0 ≤ gbd d i a c (ubet t) ∧ (0 ≤ ubet t → gbd d i a c (ubet t) ≤ gs a c x) ∧ (¬0 ≤ ubet t → gs a c x ≤ gbd d i a c (ubet t)) := by
    unfold gbd; refine ⟨by positivity, fun h => ?_, fun h => ?_⟩
    --> h : 0 ≤ ubet t
    --> ⊢ (if 0 ≤ ubet t then if (0 < i ∨ d = 0) ∧ i < gN d then rexp (-a * dmax (gX d i) (gX d (i + 1)) c ^ 2) else 0 else rexp (-a * max (max (if 0 < i then gX d i - c else 0) (if i < gN d then c - gX d (i + 1) else 0)) 0 ^ 2)) ≤ gs a c x
    · rw [if_pos h]; split_ifs with k
      --> hk : k✝ < gN 1 + 1;  l2 : 0 < k✝ → gX 1 k✝ ≤ z;  u2 : k✝ < gN 1 → z ≤ gX 1 (k✝ + 1)
      --> c✝ : ndb j ≤ wb0 + ∑ t ∈ range nU, ubet t * (gbs i✝ t * gbz k✝ t)
      --> d✝ : 0 ≤ fnz (rowc (ndr j)) ∧ (0 < k✝ ∨ fnz (rowc (ndr j)) = 0) ∧ 0 ≤ gside j (gX 0 i✝) (gX 1 k✝) ∨ fnz (rowc (ndr j)) ≤ 0 ∧ k✝ < gN 1 ∧ 0 ≤ gside j (gX 0 i✝) (gX 1 (k✝ + 1))
      --> k : (0 < i ∨ d = 0) ∧ i < gN d  ⊢ rexp (-a * dmax (gX d i) (gX d (i + 1)) c ^ 2) ≤ gs a c x
      exacts [exp_anti ha.le (le_dmax (l k.1) (u k.2) _), (gs_pos ..).le]
    --> h : ¬0 ≤ ubet t
    --> ⊢ gs a c x ≤ if 0 ≤ ubet t then if (0 < i ∨ d = 0) ∧ i < gN d then rexp (-a * dmax (gX d i) (gX d (i + 1)) c ^ 2) else 0 else rexp (-a * max (max (if 0 < i then gX d i - c else 0) (if i < gN d then c - gX d (i + 1) else 0)) 0 ^ 2)
    rw [if_neg h]; refine exp_anti ha.le ?_
    --> ⊢ max (max (if 0 < i then gX d i - c else 0) (if i < gN d then c - gX d (i + 1) else 0)) 0 ^ 2 ≤ (x - c) ^ 2
    rw [← sq_abs (x - c)]; gcongr
    --> ⊢ max (max (if 0 < i then gX d i - c else 0) (if i < gN d then c - gX d (i + 1) else 0)) 0 ≤ |x - c|
    have := le_abs_self (x - c); have := neg_le_abs (x - c)
    --> this✝ : x - c ≤ |x - c|;  this : -(x - c) ≤ |x - c|
    refine max_le (max_le ?_ ?_) (abs_nonneg _) <;> split_ifs with k
    --> hk : k✝ < gN 1 + 1;  l2 : 0 < k✝ → gX 1 k✝ ≤ z;  u2 : k✝ < gN 1 → z ≤ gX 1 (k✝ + 1)
    --> c✝ : ndb j ≤ wb0 + ∑ t ∈ range nU, ubet t * (gbs i✝ t * gbz k✝ t)
    --> d✝ : 0 ≤ fnz (rowc (ndr j)) ∧ (0 < k✝ ∨ fnz (rowc (ndr j)) = 0) ∧ 0 ≤ gside j (gX 0 i✝) (gX 1 k✝) ∨ fnz (rowc (ndr j)) ≤ 0 ∧ k✝ < gN 1 ∧ 0 ≤ gside j (gX 0 i✝) (gX 1 (k✝ + 1))
    --> k : 0 < i  ⊢ gX d i - c ≤ |x - c|
    exacts [by linarith [l (.inl k)], abs_nonneg _, by linarith [u k], abs_nonneg _]
  have A := K (a := uga (ugr t)) 0 (raU FF _ (zaU FF t ht).2.2).1 (fun _ => l1) u1
  --> A : 0 ≤ gbd 0 i (uga (ugr t)) 0 (ubet t) ∧ (0 ≤ ubet t → gbd 0 i (uga (ugr t)) 0 (ubet t) ≤ gs (uga (ugr t)) 0 s) ∧ (¬0 ≤ ubet t → gs (uga (ugr t)) 0 s ≤ gbd 0 i (uga (ugr t)) 0 (ubet t))
  have B := K (a := uza t) (cen (uzc t)) (zaU FF t ht).1 (fun _ => l2 (by omega)) u2
  --> B : 0 ≤ gbd 1 k (uza t) (cen (uzc t)) (ubet t) ∧ (0 ≤ ubet t → gbd 1 k (uza t) (cen (uzc t)) (ubet t) ≤ gs (uza t) (cen (uzc t)) z) ∧ (¬0 ≤ ubet t → gs (uza t) (cen (uzc t)) z ≤ gbd 1 k (uza t) (cen (uzc t)) (ubet t))
  rw [show exp (-uQ t s z) = gs (uga (ugr t)) 0 s * gs (uza t) (cen (uzc t)) z by rw [gs, gs, ← exp_add, uQ]; congr 1; /-> ⊢ -(uga (ugr t) * s ^ 2 + uza t * (z - cen (uzc t)) ^ 2) = -uga (ugr t) * (s - 0) ^ 2 + -uza t * (z - cen (uzc t)) ^ 2 -/ ring]
  --> ⊢ ubet t * (gbs i t * gbz k t) ≤ ubet t * (gs (uga (ugr t)) 0 s * gs (uza t) (cen (uzc t)) z)
  by_cases h : 0 ≤ ubet t
  --> h : 0 ≤ ubet t
  · exact mul_le_mul_of_nonneg_left (mul_le_mul (A.2.1 h) (B.2.1 h) B.1 (gs_pos ..).le) h
  --> h : ¬0 ≤ ubet t
  · exact mul_le_mul_of_nonpos_left (mul_le_mul (A.2.2 h) (B.2.2 h) (gs_pos ..).le A.1) (not_le.1 h).le
theorem cover (y : Space) (ψ : F3) : Vc y ψ ψ + ∑ m ∈ range 4, ∑ k ∈ range (crho m), (ip (Fn m 0 k) ψ ^ 2 + ip (Fn m 1 k) ψ ^ 2) ≤ wa * T ψ ψ + bet √(y 0 ^ 2 + y 1 ^ 2) (y 2) * ip ψ ψ := by
  have H (r) (hr : 0 ≤ r) (z ψ) : Vc (pt r z) ψ ψ + ∑ m ∈ range 4, ∑ k ∈ range (crho m), (ip (Fn m 0 k) ψ ^ 2 + ip (Fn m 1 k) ψ ^ 2) ≤ wa * T ψ ψ + bet r z * ip ψ ψ := by
    obtain ⟨R, f, RR, I, K, V⟩ := refl_ex (c := 1) (s := 0) (by simp)
    --> R : F3 →ₗ[ℝ] F3
    --> f : ∀ (u : F3) (x : Space), S.f (R u) x = S.f u !₂[1 * x.ofLp 0 + 0 * x.ofLp 1, 0 * x.ofLp 0 - 1 * x.ofLp 1, x.ofLp 2]
    --> RR : ∀ (u : F3), R (R u) = u;  I : ∀ (u v : F3), (ip (R u)) (R v) = (ip u) v
    --> K : ∀ (u : F3), Kin (R u) = R (Kin u)
    --> V : ∀ (y : Space) (u v : F3), ((Vc y) (R u)) (R v) = ((Vc !₂[1 * y.ofLp 0 + 0 * y.ofLp 1, 0 * y.ofLp 0 - 1 * y.ofLp 1, y.ofLp 2]) u) v
    have V : Vc (pt r z) (R ψ) (R ψ) = Vc (pt r z) ψ ψ := by rw [V]; /-> ⊢ ((Vc !₂[1 * (pt r z).ofLp 0 + 0 * (pt r z).ofLp 1, 0 * (pt r z).ofLp 0 - 1 * (pt r z).ofLp 1, (pt r z).ofLp 2]) ψ) ψ = ((Vc (pt r z)) ψ) ψ -/ simp [pt]
    have t : T (R ψ) (R ψ) = T ψ ψ := by rw [T_kin, K, I]; /-> ⊢ (ip (Kin ψ)) ψ = (T ψ) ψ -/ rfl
    have a := half_ok FF FG FN F hr z 0 (by omega) (ψ + R ψ); have b := half_ok FF FG FN F hr z 1 (by omega) (ψ - R ψ)
    --> a : ((Vc (pt r z)) (ψ + R ψ)) (ψ + R ψ) + Fsq 0 (ψ + R ψ) ≤ wa * (T (ψ + R ψ)) (ψ + R ψ) + bet r z * (ip (ψ + R ψ)) (ψ + R ψ)
    --> b : ((Vc (pt r z)) (ψ - R ψ)) (ψ - R ψ) + Fsq 1 (ψ - R ψ) ≤ wa * (T (ψ - R ψ)) (ψ - R ψ) + bet r z * (ip (ψ - R ψ)) (ψ - R ψ)
    have : Fsq 0 (ψ + R ψ) + Fsq 1 (ψ - R ψ) = 4 * ∑ m ∈ range 4, ∑ k ∈ range (crho m), (ip (Fn m 0 k) ψ ^ 2 + ip (Fn m 1 k) ψ ^ 2) := by
      rw [Fsq_eq FN (by omega), Fsq_eq FN (by omega)]; simp only [← sum_add_distrib, mul_sum]; refine sc fun m hm => sc fun k _ => ?_
      --> m : ℕ;  hm : m < 4;  k : ℕ;  x✝ : k < crho m
      --> ⊢ (ip (Fn m 0 k)) (ψ + R ψ) ^ 2 + (ip (Fn m 1 k)) (ψ - R ψ) ^ 2 = 4 * …
      obtain ⟨α, β, -, e, h⟩ := refl_Fn (by simp) f K FG hm; obtain ⟨rfl, rfl⟩ := e rfl rfl
      --> e : 1 = 1 → 0 = 0 → 1 = 1 ∧ 0 = 0
      --> h : ∀ (k : ℕ), R (Fn m 0 k) = 1 • Fn m 0 k + 0 • Fn m 1 k ∧ R (Fn m 1 k) = 0 • Fn m 0 k + -1 • Fn m 1 k
      rw [map_add, map_sub, ← I _ (R ψ), ← I (Fn m 1 k) (R ψ), RR, (h k).1, (h k).2]; bsimp; /-> ⊢ ((ip (Fn m 0 k)) ψ + (1 * (ip (Fn m 0 k)) ψ + 0 * (ip (Fn m 1 k)) ψ)) ^ 2 + ((ip (Fn m 1 k)) ψ - (0 * (ip (Fn m 0 k)) ψ + -1 * (ip (Fn m 1 k)) ψ)) ^ 2 = … -/ ring
    bsimp at a b; rw [V, t, I] at a b; linarith
  obtain ⟨c, s, h, e0, e1⟩ : ∃ c s : ℝ, c ^ 2 + s ^ 2 = 1 ∧ c * √(y 0 ^ 2 + y 1 ^ 2) = y 0 ∧ s * √(y 0 ^ 2 + y 1 ^ 2) = y 1 := by
    have n := Complex.norm_eq_sqrt_sq_add_sq ⟨y 0, y 1⟩
    --> n : ‖{ re := y.ofLp 0, im := y.ofLp 1 }‖ = √({ re := y.ofLp 0, im := y.ofLp 1 }.re ^ 2 + { re := y.ofLp 0, im := y.ofLp 1 }.im ^ 2)
    exact ⟨_, _, cos_sq_add_sin_sq (Complex.arg ⟨y 0, y 1⟩), by rw [mul_comm, ← n, Complex.norm_mul_cos_arg], by rw [mul_comm, ← n, Complex.norm_mul_sin_arg]⟩
  obtain ⟨R, f, RR, I, K, V⟩ := refl_ex h
  --> R : F3 →ₗ[ℝ] F3
  --> f : ∀ (u : F3) (x : Space), S.f (R u) x = S.f u !₂[c * x.ofLp 0 + s * x.ofLp 1, s * x.ofLp 0 - c * x.ofLp 1, x.ofLp 2]
  --> RR : ∀ (u : F3), R (R u) = u;  I : ∀ (u v : F3), (ip (R u)) (R v) = (ip u) v
  --> K : ∀ (u : F3), Kin (R u) = R (Kin u)
  --> V : ∀ (y : Space) (u v : F3), ((Vc y) (R u)) (R v) = ((Vc !₂[c * y.ofLp 0 + s * y.ofLp 1, s * y.ofLp 0 - c * y.ofLp 1, y.ofLp 2]) u) v
  have H := H _ (sqrt_nonneg (y 0 ^ 2 + y 1 ^ 2)) (y 2) (R ψ)
  --> H : ((Vc (pt (√(y.ofLp 0 ^ 2 + y.ofLp 1 ^ 2)) (y.ofLp 2))) (R ψ)) (R ψ) + ∑ m ∈ range 4, ∑ k ∈ range (crho m), ((ip (Fn m 0 k)) (R ψ) ^ 2 + (ip (Fn m 1 k)) (R ψ) ^ 2) ≤ wa * (T (R ψ)) (R ψ) + bet (√(y.ofLp 0 ^ 2 + y.ofLp 1 ^ 2)) (y.ofLp 2) * (ip (R ψ)) (R ψ)
  rw [V, T_kin, K, I, I] at H
  --> H : ((Vc !₂[c * ….ofLp 0 + s * (pt (√(y.ofLp 0 ^ 2 + y.ofLp 1 ^ 2)) (y.ofLp 2)).ofLp 1, s * (pt (√(y.ofLp 0 ^ 2 + y.ofLp 1 ^ 2)) (y.ofLp 2)).ofLp 0 - c * (pt (√(y.ofLp 0 ^ 2 + y.ofLp 1 ^ 2)) (y.ofLp 2)).ofLp 1, (pt (√(y.ofLp 0 ^ 2 + y.ofLp 1 ^ 2)) (y.ofLp 2)).ofLp 2]) ψ) ψ + … ≤ wa * (ip (Kin ψ)) ψ + … * (ip ψ) ψ
  refine le_of_eq_of_le (congrArg₂ (Vc · ψ ψ + ·) (by ext i; fin_cases i <;> simp [e0, e1]) (sc fun m hm => sc fun k _ => ?_)) H
  --> m : ℕ;  hm : m < 4;  k : ℕ;  x✝ : k < crho m
  --> ⊢ (ip (Fn m 0 k)) ψ ^ 2 + (ip (Fn m 1 k)) ψ ^ 2 = (ip (Fn m 0 k)) (R ψ) ^ 2 + (ip (Fn m 1 k)) (R ψ) ^ 2
  obtain ⟨α, β, e, -, h⟩ := refl_Fn h f K FG hm
  --> α β : ℝ;  e : α ^ 2 + β ^ 2 = 1
  --> h : ∀ (k : ℕ), R (Fn m 0 k) = α • Fn m 0 k + β • Fn m 1 k ∧ R (Fn m 1 k) = β • Fn m 0 k + -α • Fn m 1 k
  rw [← I _ (R ψ), ← I (Fn m 1 k) (R ψ), RR, (h k).1, (h k).2]; bsimp; /-> ⊢ … = (α * (ip (Fn m 0 k)) ψ + β * (ip (Fn m 1 k)) ψ) ^ 2 + (β * (ip (Fn m 0 k)) ψ + -α * (ip (Fn m 1 k)) ψ) ^ 2 -/ linear_combination -(ip (Fn m 0 k) ψ ^ 2 + ip (Fn m 1 k) ψ ^ 2) * e
end HF
end
end

-- Module Wv
section
noncomputable section
namespace HF
open QM Finset Numerics Real
def IsW (j : ℕ) (g : F3) (f : F2) : Prop := ∀ p θ, g.f (cyl (p, θ)) = Y j θ * f.f p
def HasW (j : ℕ) (u : F3) (f : F2) : Prop := ∀ p, pw j u p = f.f p
open Classical in
def PW (j : ℕ) (u : F3) : F2 := if h : Test u.f then .mk _ (.of_test (pw_test h j)) else 0
theorem PW_f {u : F3} (h : Test u.f) (j) : (PW j u).f = pw j u := by rw [PW, dif_pos h]; /-> ⊢ (S.mk (pw j u) ⋯).f = pw j u -/ rfl
theorem PW_has {u : F3} (h : Test u.f) (j) : HasW j u (PW j u) := fun p => by rw [PW_f h]
theorem HasW.sum {j n} {u : ℕ → F3} {f : ℕ → F2} (c) (h : ∀ i < n, HasW j (u i) (f i)) : HasW j (lc n c u) (lc n c f) := fun p => by
  --> ⊢ pw j (lc n c u) p = S.f (lc n c f) p
  simp only [pw, fc, lc, S.sum_f, S.smul_f, mul_sum, mul_left_comm (Y _ _)]
  --> ⊢ (av fun θ => ∑ x ∈ range n, c x * (Y j θ * S.f (u x) (cyl (p, θ)))) = ∑ i ∈ range n, c i * S.f (f i) p
  rw [av_sum _ fun i => by fun_prop]; /-> ⊢ (∑ i ∈ range n, av fun θ => c i * (Y j θ * S.f (u i) (cyl (p, θ)))) = ∑ i ∈ range n, c i * S.f (f i) p -/ exact sc fun i hi => by rw [av_mul, ← h i hi]; /-> i : ℕ;  hi : i < n  ⊢ (c i * av fun θ => Y j θ * S.f (u i) (cyl (p, θ))) = c i * pw j (u i) p -/ rfl
theorem HasW.sub {j u v f g} (a : HasW j u f) (b : HasW j v g) : HasW j (u - v) (f - g) := by
  have := HasW.sum (j := j) (n := 2) (u := fun i => if i = 0 then u else v) (f := fun i => if i = 0 then f else g) (fun i => if i = 0 then 1 else -1) fun i _ => by split_ifs <;> assumption
  --> this : HasW j (lc 2 (fun i => if i = 0 then 1 else -1) fun i => if i = 0 then u else v) (lc 2 (fun i => if i = 0 then 1 else -1) fun i => if i = 0 then f else g)
  simpa [lc, sum_range_succ, sub_eq_add_neg] using this
theorem IsW.has {j g f} (h : IsW j g f) (k) : HasW k g (if k = j then f else 0) := fun p => by
  --> ⊢ pw k g p = S.f (if k = j then f else 0) p
  rw [pw, fc, avc (g := fun θ => f.f p * (Y k θ * Y j θ)) fun θ => by rw [h]; ring, av_mul, av_YY]; /-> ⊢ (S.f f p * if k = j then 1 else 0) = S.f (if k = j then f else 0) p -/ split_ifs <;> simp
theorem I2_hi (u v : F2) : HI (fun p : ℝ × ℝ => om 1 p.1 * (u.f p * v.f p)) (I2 u v) := (J2_hi o1s o1s u v).cg (by simp [o1]) rfl
theorem IsW.ip {j g G u f} (h : IsW j g G) (k : HasW j u f) : ip g u = I2 G f := by
  rw [← ((HI.ip g u).cyl (by fun_prop)).e, ← (I2_hi G f).e]; refine ic fun p => congrArg _ ?_
  --> p : ℝ × ℝ  ⊢ (av fun θ => S.f g (cyl (p, θ)) * S.f u (cyl (p, θ))) = S.f G p * S.f f p
  rw [← k, pw, fc, ← av_mul]; /-> ⊢ (av fun θ => S.f g (cyl (p, θ)) * S.f u (cyl (p, θ))) = av fun x => S.f G p * (Y j x * S.f u (cyl (p, x))) -/ exact avc fun θ => by rw [h]; /-> θ : ℝ  ⊢ Y j θ * S.f G p * S.f u (cyl (p, θ)) = S.f G p * (Y j θ * S.f u (cyl (p, θ))) -/ ring
theorem HasW.le {j u f} (k : HasW j u f) : I2 f f ≤ ip u u := (I2_hi f f).le ((HI.ip u u).cyl (by fun_prop)) fun p => om_le fun _ => by
  --> ⊢ S.f f p * S.f f p ≤ av fun θ => S.f u (cyl (p, θ)) * S.f u (cyl (p, θ))
  simpa [tl, k p, sq] using tl_ge u (Nat.zero_le j) p
theorem zbound {n N : ℕ} {e : ℕ → F2} (o : Ortho I2 (range n) e) {ψ : ℕ → F3} (t : ∀ k, Test (ψ k).f) (O : Ortho ip (range N) ψ) (j) (z : ℕ → ℝ) :
    ∑ k ∈ range N, (∑ x ∈ range n, I2 (e x) (PW j (ψ k)) * z x) ^ 2 ≤ ∑ x ∈ range n, z x * z x := by
  let a (k) := I2 (lc n z e) (PW j (ψ k))
  have h := (HasW.sum (n := N) a fun k _ => PW_has (t k) j).le
  --> h : (I2 (lc N a fun k => PW j (ψ k))) (lc N a fun k => PW j (ψ k)) ≤ (ip (lc N a ψ)) (lc N a ψ)
  have p := I2_pos.two one_pos (lc n z e) (lc N a fun k => PW j (ψ k))
  --> p : 2 * (I2 (lc n z e)) (lc N a fun k => PW j (ψ k)) ≤ 1 * (I2 (lc n z e)) (lc n z e) + (I2 (lc N a fun k => PW j (ψ k))) (lc N a fun k => PW j (ψ k)) / 1
  rw [← lc_r I2 (f := a) (v := lc n z e) (u := fun k => PW j (ψ k)) fun _ _ => rfl, show I2 (lc n z e) (lc n z e) = _ from o.dot z z] at p
  --> p : 2 * ∑ a_1 ∈ range N, a a_1 * a a_1 ≤ 1 * ∑ j ∈ range n, z j * z j + …
  rw [show ip (lc N a ψ) (lc N a ψ) = _ from O.dot a a] at h
  --> h : (I2 (lc N a fun k => PW j (ψ k))) (lc N a fun k => PW j (ψ k)) ≤ ∑ j ∈ range N, a j * a j
  rw [sc (n := N) (g := fun k => a k * a k) fun k _ => by simp only [a, lc, bil_l, sq, mul_comm (z _)]]; /-> ⊢ ∑ i ∈ range N, a i * a i ≤ ∑ x ∈ range n, z x * z x -/ linarith
def mono (d q : ℕ) (θ : ℝ) : ℝ := cos θ ^ (d - q) * sin θ ^ q
theorem sep_cyl {a : ℝ} (ha : 0 < a) {d q} (h : q < d + 1) (Z p θ) : (sep (atm a 0 (d - q)) (atm a 0 q) Z).f (cyl (p, θ)) = mono d q θ * (tens (atm a 0 d) Z).f p := by
  obtain ⟨k, rfl⟩ := Nat.exists_eq_add_of_le (Nat.le_of_lt_succ h)
  --> k : ℕ;  h : q < q + k + 1
  --> ⊢ S.f (((sep (atm a 0 (q + k - q))) (atm a 0 q)) Z) (cyl (p, θ)) = mono (q + k) q θ * S.f ((tens (atm a 0 (q + k))) Z) p
  simp only [sep_f, tens_f, atm_f ha, cyl0, cyl1, cyl2, mono, Nat.add_sub_cancel_left, sub_zero]
  --> ⊢ (p.1 * cos θ) ^ k * rexp (-a * (p.1 * cos θ) ^ 2) * ((p.1 * sin θ) ^ q * rexp (-a * (p.1 * sin θ) ^ 2)) * Z.f p.2 = cos θ ^ k * sin θ ^ q * (p.1 ^ (q + k) * rexp (-a * p.1 ^ 2) * Z.f p.2)
  rw [show -a * p.1 ^ 2 = -a * (p.1 * cos θ) ^ 2 + -a * (p.1 * sin θ) ^ 2 by linear_combination a * p.1 ^ 2 * cos_sq_add_sin_sq θ, exp_add]; /-> ⊢ … = cos θ ^ k * sin θ ^ q * (p.1 ^ (q + k) * (rexp (-a * (p.1 * cos θ) ^ 2) * rexp (-a * (p.1 * sin θ) ^ 2)) * Z.f p.2) -/ ring
theorem hwv_eq {j d} (hj : j < 7) (h : wm j ≤ d ∧ d ≤ 5 ∧ (d - wm j) % 2 = 0) (θ) : ∑ q ∈ range (d + 1), hwv j d q * mono d q θ = yy j θ := by
  obtain ⟨a, b, c⟩ := h
  --> a : wm j ≤ d;  b : d ≤ 5;  c : (d - wm j) % 2 = 0
  have := cos_sq_add_sin_sq θ
  --> this : cos θ ^ 2 + sin θ ^ 2 = 1
  unfold wm at a c
  --> a : (j + 1) / 2 ≤ d;  c : (d - (j + 1) / 2) % 2 = 0
  interval_cases j <;> interval_cases d <;> first
    | (exfalso; omega)
    | (simp [hwv, wm, we, mono, sum_range_succ, yy, mj, Nat.choose, cos_two_mul, sin_two_mul, cos_three_mul, sin_three_mul, -cos_sq_add_sin_sq] <;> (generalize cos θ = x at *; generalize sin θ = y at *; grind))
theorem pure1 {j d} {W : ℝ} {c : ℕ → ℝ} (hj : j < 7) (h : (W = 0 ∨ wm j ≤ d ∧ d ≤ 5 ∧ (d - wm j) % 2 = 0) ∧ ∀ q < d + 1, c q = W * hwv j d q) (θ) :
    ∑ q ∈ range (d + 1), c q * mono d q θ = Y j θ * (√(nu (mj j)) * W) := by
  rw [sc fun q hq => by rw [h.2 q hq, mul_assoc], ← mul_sum]
  --> ⊢ W * ∑ i ∈ range (d + 1), hwv j d i * mono d i θ = Y j θ * (√(nu (mj j)) * W)
  rcases h.1 with k | k
  --> k : W = 0
  · simp [k]
  --> k : wm j ≤ d ∧ d ≤ 5 ∧ (d - wm j) % 2 = 0
  · rw [hwv_eq hj k, yy_Y]; /-> ⊢ W * (√(nu (mj j)) * Y j θ) = Y j θ * (√(nu (mj j)) * W) -/ ring
theorem pure2 {j d e} {W : ℝ} {c : ℕ → ℕ → ℝ} (hj : j < 7) (h : (W = 0 ∨ wm j ≤ d + e ∧ d + e ≤ 5 ∧ (d + e - wm j) % 2 = 0) ∧
    ∀ q < d + e + 1, ∑ a ∈ range (d + 1), ∑ b ∈ range (e + 1), (if a + b = q then c a b else 0) = W * hwv j (d + e) q) (θ) :
    ∑ a ∈ range (d + 1), ∑ b ∈ range (e + 1), c a b * (mono d a θ * mono e b θ) = Y j θ * (√(nu (mj j)) * W) := by
  rw [← pure1 hj h]; simp only [sum_mul]; rw [sum_comm (s := range (d + e + 1))]; refine sc fun a ha => ?_
  --> a : ℕ;  ha : a < d + 1
  --> ⊢ … = ∑ x ∈ range (d + e + 1), ∑ i ∈ range (e + 1), (if a + i = x then c a i else 0) * mono (d + e) x θ
  rw [sum_comm]; refine sc fun b hb => ?_
  --> b : ℕ;  hb : b < e + 1
  --> ⊢ c a b * (mono d a θ * mono e b θ) = ∑ x ∈ range (d + e + 1), (if a + b = x then c a b else 0) * mono (d + e) x θ
  simp only [ite_mul, zero_mul, sum_ite_eq, mem_range]; rw [if_pos (by omega)]
  --> ⊢ c a b * (mono d a θ * mono e b θ) = c a b * mono (d + e) (a + b) θ
  simp only [mono, show d + e - (a + b) = d - a + (e - b) by omega]; /-> ⊢ c a b * (cos θ ^ (d - a) * sin θ ^ a * (cos θ ^ (e - b) * sin θ ^ b)) = c a b * (cos θ ^ (d - a + (e - b)) * sin θ ^ (a + b)) -/ ring
theorem waves {n : ℕ} {C : ℕ → ℝ} {g : ℕ → F3} {us uz : ℕ → S ℝ} {γ sh κ : ℝ} (hγ : 0 ≤ γ) (hg : ∀ t < n, ∀ p θ, (g t).f (cyl (p, θ)) = (us t).f p.1 * (uz t).f p.2)
    (pt : ∀ s, 0 < s → ∀ z, κ ≤ γ * (72 / s ^ 2) + ∑ t ∈ range n, C t * ((us t).f s * (uz t).f z) + sh) {u : F3} (hu : Test u.f) :
    ∃ L, (∀ j, 23 ≤ j → I2 (PW j u) (PW j u) ≤ L) ∧ ∑ j ∈ range 23, (γ * T2 (mj j) (PW j u) + ∑ t ∈ range n, C t * J2 (us t).f (uz t).f (PW j u) (PW j u) + sh * I2 (PW j u) (PW j u)) + κ * L ≤
      γ * T u u + J (lc n C g).f u u + sh * ip u u := by
  have N := (HI.ip u u).cyl (by fun_prop)
  --> N : HI (fun p => om 1 p.1 * av fun θ => S.f u (cyl (p, θ)) * S.f u (cyl (p, θ))) ((ip u) u)
  have L : HI (fun p : ℝ × ℝ => om 1 p.1 * tl 23 u p) _ := (N.sub (HI.sum (range 23) fun j _ => I2_hi (PW j u) (PW j u))).cg (fun p => by simp only [tl, PW_f hu, sq, mul_sub, mul_sum]) rfl
  --> L : HI (fun p => om 1 p.1 * tl 23 u p) ((ip u) u - ∑ i ∈ range 23, (I2 (PW i u)) (PW i u))
  refine ⟨_, fun j hj => (I2_hi _ _).le L fun p => om_le fun _ => by rw [PW_f hu, ← sq]; exact tl_ge u hj p, ?_⟩
  --> ⊢ … + κ * ((ip u) u - ∑ i ∈ range 23, (I2 (PW i u)) (PW i u)) ≤ …
  have K (j) : HI (fun p : ℝ × ℝ => om 1 p.1 * kd (mj j) (PW j u).f p) (2 * T2 (mj j) (PW j u)) :=
    ⟨(T2_hi fun h z => by rw [PW_f hu, pw_axis u h]).i, by rw [T2]; /-> j : ℕ  ⊢ ∫ (x : ℝ × ℝ), om 1 x.1 * kd (mj j) (S.f (PW j u)) x = 2 * ((∫ (p : ℝ × ℝ), om 1 p.1 * kd (mj j) (S.f (PW j u)) p) / 2) -/ ring⟩
  have G : HI (gradSq u.f) (2 * T u u) := (HI.sum univ fun k _ => HI.ip (der (unit k) u) (der (unit k) u)).cg (fun x => by simp [gradSq, der_f, sq]) (by rw [T_der]; /-> ⊢ 2 * ((∑ k, (ip ((der (unit k)) u)) ((der (unit k)) u)) / 2) = ∑ i, (ip ((der (unit i)) u)) ((der (unit i)) u) -/ ring)
  have := HI.le ((HI.sum (range 23) fun j _ => (((K j).mul (γ / 2)).add (HI.sum (range n) fun t _ => (J2_hi (us t).slow (uz t).slow (PW j u) (PW j u)).mul (C t))).add ((I2_hi (PW j u) (PW j u)).mul sh)).add (L.mul κ))
    ((((G.cyl (by unfold gradSq; simp only [← der_f]; fun_prop)).mul (γ / 2)).add ((HI.J (lc n C g).weight u u).cyl (by fun_prop))).add (N.mul sh)) fun p => by
      --> p : ℝ × ℝ  ⊢ (long)
      have e (θ) : (lc n C g).f (cyl (p, θ)) = ∑ t ∈ range n, C t * ((us t).f p.1 * (uz t).f p.2) := by rw [lc, S.sum_f]; /-> ⊢ ∑ i ∈ range n, S.f (C i • g i) (cyl (p, θ)) = ∑ t ∈ range n, C t * ((us t).f p.1 * (uz t).f p.2) -/ exact sc fun t ht => by rw [S.smul_f, hg t ht]
      have f (x : ℝ) : ∑ t ∈ range n, C t * (om 1 p.1 * (us t).f p.1 * (uz t).f p.2 * x) = (∑ t ∈ range n, C t * ((us t).f p.1 * (uz t).f p.2)) * om 1 p.1 * x := by
        simp only [sum_mul]; /-> ⊢ … = ∑ i ∈ range n, C i * ((us i).f p.1 * (uz i).f p.2) * om 1 p.1 * x -/ exact sc fun _ _ => by ring
      simp only [e, f, av_mul, PW_f hu, sum_add_distrib, ← mul_sum]
      have := om_le (s := p.1) fun s => add_le_add (mul_le_mul_of_nonneg_left (kin_pw hu 11 s) (div_nonneg hγ zero_le_two)) (mul_le_mul_of_nonneg_right (pt _ s p.2) ((sq_nonneg _).trans (tl_ge u (le_refl 23) p)))
      --> this : om 1 p.1 * (γ / 2 * (∑ j ∈ range (2 * 11 + 1), kd (mj j) (pw j u) p + (↑11 + 1) ^ 2 / p.1 ^ 2 * tl (2 * 11 + 1) u p) + κ * tl 23 u p) ≤ om 1 p.1 * ((γ / 2 * av fun θ => gradSq (S.f u) (cyl (p, θ))) + (γ * (72 / p.1 ^ 2) + ∑ t ∈ range n, C t * ((us t).f p.1 * (uz t).f p.2) + sh) * tl 23 u p)
      --> ⊢ (long)
      simp only [tl, sq (pw _ _ _), Nat.reduceMul, Nat.reduceAdd, Nat.cast_ofNat] at this ⊢; /-> this : om 1 p.1 * (γ / 2 * (∑ j ∈ range 23, kd (mj j) (pw j u) p + (11 + 1) ^ 2 / p.1 ^ 2 * ((av fun θ => S.f u (cyl (p, θ)) * S.f u (cyl (p, θ))) - ∑ x ∈ range 23, pw x u p * pw x u p)) + κ * ((av fun θ => S.f u (cyl (p, θ)) * S.f u (cyl (p, θ))) - ∑ x ∈ range 23, pw x u p * pw x u p)) ≤ om 1 p.1 * (… + … * ((av fun θ => S.f u (cyl (p, θ)) * S.f u (cyl (p, θ))) - ∑ x ∈ range 23, pw x u p * pw x u p))  ⊢ (long) -/ linear_combination this
  --> this : ∑ i ∈ range 23, (γ / 2 * (2 * T2 (mj i) (PW i u)) + ∑ i_1 ∈ range n, C i_1 * ((J2 (us i_1).f (uz i_1).f) (PW i u)) (PW i u) + sh * (I2 (PW i u)) (PW i u)) + κ * ((ip u) u - ∑ i ∈ range 23, (I2 (PW i u)) (PW i u)) ≤ γ / 2 * (2 * (T u) u) + ((J (S.f (lc n C g))) u) u + sh * (ip u) u
  simpa only [show ∀ x, γ / 2 * (2 * x) = γ * x from fun _ => by ring] using this

def Nr (n : ℕ) (c : ℕ → ℝ) (ρ x : ℝ) (v : ℕ → ℝ) (e : ℝ) : Prop := |x - ∑ i ∈ range n, c i * v i| ≤ e * ρ
section
variable {n : ℕ} {c v w : ℕ → ℝ} {ρ x y e g : ℝ}
theorem Nr.cg (h : Nr n c ρ x v e) (a : y = x) (b : ∀ i < n, w i = v i) (d : g = e) : Nr n c ρ y w g := by rw [Nr, a, d, sc fun i hi => by rw [b i hi]]; /-> ⊢ |x - ∑ i ∈ range n, c i * v i| ≤ e * ρ -/ exact h
theorem Nr.add (h : Nr n c ρ x v e) (k : Nr n c ρ y w g) : Nr n c ρ (x + y) (fun i => v i + w i) (e + g) := by
  simp only [Nr, mul_add, sum_add_distrib, abs_le] at *; /-> h : -(e * ρ) ≤ x - ∑ i ∈ range n, c i * v i ∧ x - ∑ i ∈ range n, c i * v i ≤ e * ρ;  k : -(g * ρ) ≤ y - ∑ i ∈ range n, c i * w i ∧ y - ∑ i ∈ range n, c i * w i ≤ g * ρ  ⊢ -((e + g) * ρ) ≤ x + y - (∑ x ∈ range n, c x * v x + ∑ x ∈ range n, c x * w x) ∧ x + y - (∑ x ∈ range n, c x * v x + ∑ x ∈ range n, c x * w x) ≤ (e + g) * ρ -/ constructor <;> linarith [h.1, h.2, k.1, k.2]
theorem Nr.sub (h : Nr n c ρ x v e) (k : Nr n c ρ y w g) : Nr n c ρ (x - y) (fun i => v i - w i) (e + g) := by
  simp only [Nr, mul_sub, sum_sub_distrib, abs_le] at *; /-> h : -(e * ρ) ≤ x - ∑ i ∈ range n, c i * v i ∧ x - ∑ i ∈ range n, c i * v i ≤ e * ρ;  k : -(g * ρ) ≤ y - ∑ i ∈ range n, c i * w i ∧ y - ∑ i ∈ range n, c i * w i ≤ g * ρ  ⊢ -((e + g) * ρ) ≤ x - y - (∑ x ∈ range n, c x * v x - ∑ x ∈ range n, c x * w x) ∧ x - y - (∑ x ∈ range n, c x * v x - ∑ x ∈ range n, c x * w x) ≤ (e + g) * ρ -/ constructor <;> linarith [h.1, h.2, k.1, k.2]
theorem Nr.mul (h : Nr n c ρ x v e) (a : ℝ) : Nr n c ρ (a * x) (fun i => a * v i) (|a| * e) := by
  simp only [Nr, mul_left_comm (c _), ← mul_sum, ← mul_sub, abs_mul, mul_assoc]; /-> ⊢ |a| * |x - ∑ i ∈ range n, c i * v i| ≤ |a| * (e * ρ) -/ exact mul_le_mul_of_nonneg_left h (abs_nonneg _)
theorem Nr.refl (v) : Nr n c ρ (∑ i ∈ range n, c i * v i) v 0 := by simp [Nr]
theorem Nr.sum (k) {x e : ℕ → ℝ} {v : ℕ → ℕ → ℝ} (h : ∀ a < k, Nr n c ρ (x a) (v a) (e a)) : Nr n c ρ (∑ a ∈ range k, x a) (fun i => ∑ a ∈ range k, v a i) (∑ a ∈ range k, e a) := by
  induction k with
  --> h : ∀ a < 0, Nr n c ρ (x a) (v a) (e a)
  --> ⊢ Nr n c ρ (∑ a ∈ range 0, x a) (fun i => ∑ a ∈ range 0, v a i) (∑ a ∈ range 0, e a)
  | zero => simp [Nr]
  --> ih : (∀ a < k, Nr n c ρ (x a) (v a) (e a)) → Nr n c ρ (∑ a ∈ range k, x a) (fun i => ∑ a ∈ range k, v a i) (∑ a ∈ range k, e a)
  --> h : ∀ a < k + 1, Nr n c ρ (x a) (v a) (e a)
  --> ⊢ Nr n c ρ (∑ a ∈ range (k + 1), x a) (fun i => ∑ a ∈ range (k + 1), v a i) (∑ a ∈ range (k + 1), e a)
  | succ k ih => simp only [sum_range_succ]; /-> ⊢ Nr n c ρ (∑ a ∈ range k, x a + x k) (fun i => ∑ a ∈ range k, v a i + v k i) (∑ a ∈ range k, e a + e k) -/ exact (ih fun a ha => h a (by omega)).add (h k (by omega))
theorem Nr.prod (h : Nr n c ρ x v e) (k : Nr n c ρ y w g) {p q : ℝ} (hp : 0 < p) (hq : 0 < q) :
    quad n (fun i j => v i * (w j / 2 - g ^ 2 / (4 * p) * v j) + w i * (v j / 2 - e ^ 2 / (4 * q) * w j)) c ≤ x * y + (p + q + e * g) * ρ ^ 2 := by
  rw [quad_add, quad_out, quad_out]; simp only [mul_sub (c _), sum_sub_distrib, mul_left_comm (c _) (_ / _), ← mul_sum, ← mul_div_assoc (c _), ← sum_div]
  --> ⊢ (∑ i ∈ range n, c i * v i) * ((∑ i ∈ range n, c i * w i) / 2 - g ^ 2 / (4 * p) * ∑ i ∈ range n, c i * v i) + (∑ i ∈ range n, c i * w i) * ((∑ i ∈ range n, c i * v i) / 2 - e ^ 2 / (4 * q) * ∑ i ∈ range n, c i * w i) ≤ x * y + (p + q + e * g) * ρ ^ 2
  unfold Nr at *; generalize ∑ i ∈ range n, c i * v i = a at *; generalize ∑ i ∈ range n, c i * w i = b at *
  --> a : ℝ;  h : |x - a| ≤ e * ρ;  b : ℝ;  k : |y - b| ≤ g * ρ
  --> ⊢ a * (b / 2 - g ^ 2 / (4 * p) * a) + b * (a / 2 - e ^ 2 / (4 * q) * b) ≤ x * y + (p + q + e * g) * ρ ^ 2
  have am {d e p : ℝ} (a) (h : |d| ≤ e * ρ) (hp : 0 < p) : -(a * d) ≤ e ^ 2 / (4 * p) * a ^ 2 + p * ρ ^ 2 := by
    refine (neg_le_abs _).trans ((abs_mul ..).trans_le ((mul_le_mul_of_nonneg_left h (abs_nonneg a)).trans (sub_nonneg.1 ?_)))
    --> ⊢ 0 ≤ e ^ 2 / (4 * p) * a ^ 2 + p * ρ ^ 2 - |a| * (e * ρ)
    rw [← sq_abs a]; generalize |a| = a
    --> h✝ : |x - a✝¹| ≤ e✝ * ρ  ⊢ 0 ≤ e ^ 2 / (4 * p) * a ^ 2 + p * ρ ^ 2 - a * (e * ρ)
    exact le_of_le_of_eq (b := (e * a - 2 * p * ρ) ^ 2 / (4 * p)) (by positivity) (by field_simp; /-> ⊢ (e * a - 2 * p * ρ) ^ 2 = e ^ 2 * a ^ 2 + p ^ 2 * ρ ^ 2 * 4 - e * a * p * ρ * 4 -/ ring)
  linear_combination am a k hp + am b h hq + (neg_le_abs _).trans ((abs_mul ..).trans_le (mul_le_mul h k (abs_nonneg _) ((abs_nonneg _).trans h)))
theorem Nr.sq (h : Nr n c ρ x v e) {p : ℝ} (hp : 0 < p) : quad n (fun i j => v i * ((1 / 2 - e ^ 2 / (4 * p)) * v j)) c ≤ x ^ 2 / 2 + (p + e ^ 2 / 2) * ρ ^ 2 := by
  have := h.prod h hp hp
  --> this : quad n (fun i j => v i * (v j / 2 - e ^ 2 / (4 * p) * v j) + v i * (v j / 2 - e ^ 2 / (4 * p) * v j)) c ≤ x * x + (p + p + e * e) * ρ ^ 2
  rw [quad_cg (B := fun i j => 2 * (v i * ((1 / 2 - e ^ 2 / (4 * p)) * v j))) fun _ _ _ _ => by ring, quad_mul] at this; /-> this : 2 * quad n (fun i j => v i * ((1 / 2 - e ^ 2 / (4 * p)) * v j)) c ≤ x * x + (p + p + e * e) * ρ ^ 2 -/ linarith
end
theorem psd_tri {n} {A : ℕ → ℕ → ℝ} (h : psd n fun i j => if j < i then 2 * A i j else if j = i then A i j else 0) (s : ∀ i < n, ∀ j < n, A i j = A j i) (c) : 0 ≤ quad n A c := by
  have : 0 ≤ quad n (fun i j => 2 * A i j) c := psd_congr (psd_add h (psd_transpose h)) (fun i hi j hj => by rw [s j hj i hi]; split_ifs <;> first | omega | ring) c
  rw [quad_mul] at this; /-> this : 0 ≤ 2 * quad n A c -/ linarith
theorem sum_group {n k : ℕ} {gr : ℕ → ℕ} (h : ∀ t < n, gr t < k) (a b : ℕ → ℝ) : ∑ g ∈ range k, a g * ∑ t ∈ range n, (if gr t = g then b t else 0) = ∑ t ∈ range n, a (gr t) * b t := by
  simp only [mul_sum]; rw [sum_comm]; /-> ⊢ (∑ y ∈ range n, ∑ x ∈ range k, a x * if gr y = x then b y else 0) = ∑ t ∈ range n, a (gr t) * b t -/ exact sc fun t ht => by simp [h t ht]
end HF
end
end

-- Module Blk
def Blk.Facts : Prop :=
  (((Numerics.«bro» (Numerics.«nSR»)) = (Numerics.«nSG»)) ∧ (((Numerics.«bgo» (Numerics.«nSG»)) = (Numerics.«nS»)) ∧ (((Numerics.«nSR») ≤ (Numerics.«bnR»)) ∧ (((Numerics.«nSG») ≤ (Numerics.«bnG»)) ∧ (∀ «G» : ℕ, «G» < (Numerics.«nSG») → ((Numerics.«bgz» «G») ≤ (Numerics.«sfz» … (the rest restates the numerics in Lean)
section
noncomputable section
namespace HF
open QM Finset Numerics Real
facts kS kPb kPy kSh kBW kPar kOw kPt kTl kBud kPsd of Blk.Facts
theorem zb_lt (m) : zb m < 2 := by unfold zb; omega
theorem ni_lt {m i} (h : i < ni m) : m < 3 := by unfold ni at h; /-> h : i < if m < 3 then nid m else 0 -/ split_ifs at h <;> omega
theorem bcn_lt {k m i} (h : i < bcn k m) : m < 4 := by unfold bcn ncr ni at h; /-> h : i < if k = 2 then if m < 4 then crho m else 0 else if m < 3 then nid m else 0 -/ split_ifs at h <;> omega
theorem zb_ok (F : Fac.Facts) {b x y n} (hb : b < 2) (hp : 0 < zbp x y) (hc : zbc x y < znc) (hn : n < zbk x y) :
    zOk b (atm (zbp x y) (zbP x y) (zbn x y n)) (zbV b x y n) (zbN x y n) (zbE b x y n) := by
  simp only [zbE, if_pos hn]
  --> ⊢ zOk b … (zbV b x y n) (zbN x y n) (zW b (zbc x y) (zbp x y) (zbP x y) (zbn x y n) (zbp x y) (zbP x y) (zbn x y n) 0 - 2 * ∑ x_1 ∈ range (zn b), zbV b x y n x_1 * (∑ x_2 ∈ range (zn b), zC b x_1 x_2 * zW b (zbc x y) (za b x_2) (zA b x_2) (zk b x_2) (zbp x y) (zbP x y) (zbn x y n) 0 - (∑ j ∈ range (zn b), zbV b x y n j * zWg b (zbc x y) x_1 j) / 2))
  exact zok_atm F hb hc hp (by simp [rbP, rxP]) _ fun i hi => (if_pos ⟨hn, hi⟩).trans (sc fun a ha => congrArg _ (if_pos ⟨hn, ha⟩))
theorem rb_ok (F : Fac.Facts) {b x y n} (hb : b < 12) (hp : 0 < rbp x y) (hc : rbc x y < rnc) (hn : n < rbk x y) :
    rOk b (atm (rbp x y) (rbP x y) (rbn x y n)) (rbV b x y n) (rbN x y n) (rbE b x y n) := by
  simp only [rbE, if_pos hn]
  --> ⊢ rOk b … (rbV b x y n) (rbN x y n) (rW b (rbc x y) (rbp x y) (rbP x y) (rbn x y n) (rbp x y) (rbP x y) (rbn x y n) 0 - 2 * ∑ x_1 ∈ range (rn b), rbV b x y n x_1 * (∑ x_2 ∈ range (rn b), rC b x_1 x_2 * rW b (rbc x y) (ra b x_2) (rA b x_2) (rk b x_2) (rbp x y) (rbP x y) (rbn x y n) 0 - (∑ j ∈ range (rn b), rbV b x y n j * rWg b (rbc x y) x_1 j) / 2))
  exact rok_atm F hb hc hp (by simp [rbP, rxP]) _ fun i hi => (if_pos ⟨hn, hi⟩).trans (sc fun a ha => congrArg _ (if_pos ⟨hn, ha⟩))
theorem zx_ok (F : Fac.Facts) {b x y n} (hb : b < 2) (hp : 0 < zxp x y) (hc : zxc x y < znc) (hn : n < zxk x y) :
    zOk b (atm (zxp x y) (zxP x y) (zxn x y n)) (zxV b x y n) (zxN x y n) (zxE b x y n) := by
  simp only [zxE, if_pos hn]
  --> ⊢ zOk b … (zxV b x y n) (zxN x y n) (zW b (zxc x y) (zxp x y) (zxP x y) (zxn x y n) (zxp x y) (zxP x y) (zxn x y n) 0 - 2 * ∑ x_1 ∈ range (zn b), zxV b x y n x_1 * (∑ x_2 ∈ range (zn b), zC b x_1 x_2 * zW b (zxc x y) (za b x_2) (zA b x_2) (zk b x_2) (zxp x y) (zxP x y) (zxn x y n) 0 - (∑ j ∈ range (zn b), zxV b x y n j * zWg b (zxc x y) x_1 j) / 2))
  exact zok_atm F hb hc hp (by simp [rbP, rxP]) _ fun i hi => (if_pos ⟨hn, hi⟩).trans (sc fun a ha => congrArg _ (if_pos ⟨hn, ha⟩))
theorem rx_ok (F : Fac.Facts) {b x y n} (hb : b < 12) (hp : 0 < rxp x y) (hc : rxc x y < rnc) (hn : n < rxk x y) :
    rOk b (atm (rxp x y) (rxP x y) (rxn x y n)) (rxV b x y n) (rxN x y n) (rxE b x y n) := by
  simp only [rxE, if_pos hn]
  --> ⊢ rOk b … (rxV b x y n) (rxN x y n) (rW b (rxc x y) (rxp x y) (rxP x y) (rxn x y n) (rxp x y) (rxP x y) (rxn x y n) 0 - 2 * ∑ x_1 ∈ range (rn b), rxV b x y n x_1 * (∑ x_2 ∈ range (rn b), rC b x_1 x_2 * rW b (rxc x y) (ra b x_2) (rA b x_2) (rk b x_2) (rxp x y) (rxP x y) (rxn x y n) 0 - (∑ j ∈ range (rn b), rxV b x y n j * rWg b (rxc x y) x_1 j) / 2))
  exact rok_atm F hb hc hp (by simp [rbP, rxP]) _ fun i hi => (if_pos ⟨hn, hi⟩).trans (sc fun a ha => congrArg _ (if_pos ⟨hn, ha⟩))
def zbq (G : ℕ) : S ℝ := atm (zbp G 0) (zbP G 0) (zbn G 0 0)
def zge (b a : ℕ) : S ℝ := if a < zn b then zg b a else zbq (a - zn b)
def zft (h n : ℕ) : S ℝ := atm (hsa h + hsb h) (zZ (hsc h)) n
theorem zge_l {b a} (h : a < zn b) : a < znx b ∧ zge b a = zg b a := ⟨by unfold znx; omega, if_pos h⟩
theorem zge_r {b G} (hb : b < 3) (h : G < nSG) : zn b + G < znx b ∧ zge b (zn b + G) = zbq G := ⟨by simp [znx, hb, h], by rw [zge, if_neg (by omega), Nat.add_sub_cancel_left]⟩
theorem zFX_eq (F : Fac.Facts) (FG : Gto.Facts) (K : Blk.Facts) {b h a n} (hb : b < 2) (hh : h < nH) (ha : a < znx b) (hn : n < hsN h + 2) : zFX b h a n = I1 0 (zge b a) (zft h n) := by
  by_cases k : a < zn b
  --> k : a < zn b
  · rw [zFX, zge, if_pos k, if_pos k]; /-> ⊢ zFV b h a n = ((I1 0) (zg b a)) (zft h n) -/ exact (zfeat F hb hh hn).1 a k
  --> k : ¬a < zn b
  have : b < 3 ∧ a - zn b < bnG := by have := (kS K).2.2.2.1; unfold znx at ha; /-> ha : a < zn b + if b < 3 then nSG else 0;  this : nSG ≤ bnG -/ split_ifs at ha <;> omega
  obtain ⟨-, p, q, -⟩ := bAG FG _ this.2
  --> p : 0 < bra (bgr (a - zn b));  q : 0 < bfa (bgf (a - zn b))
  rw [zFX, zge, if_neg k, if_neg k, if_pos ⟨this.1, hn⟩, ← wtri_eq (by assumption) (add_pos (aH F h hh).1 (aH F h hh).2.1) le_rfl (by simp [rbP, rZ]), I1, ← wg_zero _ (zZ (hsc h))]
  --> ⊢ ((J (wg 0 0 (zZ (hsc h)) n)) (atm (zbp (a - zn b) 0) (zbP (a - zn b) 0) (zbn (a - zn b) 0 0))) (atm (hsa h + hsb h) (zZ (hsc h)) 0) = ((J (wg 0 0 (zZ (hsc h)) 0)) (zbq (a - zn b))) (zft h n)
  exact (wg_shift (add_pos (aH F h hh).1 (aH F h hh).2.1) _ _ 0 n _).symm
def rbq (G : ℕ) : S ℝ := atm (rbp G 0) (rbP G 0) (rbn G 0 0)
def rge (b a : ℕ) : S ℝ := if a < rn b then rg b a else rbq (a - rn b)
def rft (h n : ℕ) : S ℝ := atm (hsa h + hsb h) (rZ (hsc h)) n
theorem rge_l {b a} (h : a < rn b) : a < rnx b ∧ rge b a = rg b a := ⟨by unfold rnx; omega, if_pos h⟩
theorem rge_r {b G} (hb : b < 3) (h : G < nSG) : rn b + G < rnx b ∧ rge b (rn b + G) = rbq G := ⟨by simp [rnx, hb, h], by rw [rge, if_neg (by omega), Nat.add_sub_cancel_left]⟩
theorem rFX_eq (F : Fac.Facts) (FG : Gto.Facts) (K : Blk.Facts) {b h a n} (hb : b < 12) (hh : h < nH) (ha : a < rnx b) (hn : n < hsN h + 2) : rFX b h a n = I1 1 (rge b a) (rft h n) := by
  by_cases k : a < rn b
  --> k : a < rn b
  · rw [rFX, rge, if_pos k, if_pos k]; /-> ⊢ rFV b h a n = ((I1 1) (rg b a)) (rft h n) -/ exact (rfeat F hb hh hn).1 a k
  --> k : ¬a < rn b
  have : b < 3 ∧ a - rn b < bnG := by have := (kS K).2.2.2.1; unfold rnx at ha; /-> ha : a < rn b + if b < 3 then nSG else 0;  this : nSG ≤ bnG -/ split_ifs at ha <;> omega
  obtain ⟨-, p, q, -⟩ := bAG FG _ this.2
  --> p : 0 < bra (bgr (a - rn b));  q : 0 < bfa (bgf (a - rn b))
  rw [rFX, rge, if_neg k, if_neg k, if_pos ⟨this.1, hn⟩, ← wtri_eq (by assumption) (add_pos (aH F h hh).1 (aH F h hh).2.1) le_rfl (by simp [rbP, rZ]), I1, ← wg_zero _ (rZ (hsc h))]
  --> ⊢ ((J (wg 1 0 (rZ (hsc h)) n)) (atm (rbp (a - rn b) 0) (rbP (a - rn b) 0) (rbn (a - rn b) 0 0))) (atm (hsa h + hsb h) (rZ (hsc h)) 0) = ((J (wg 1 0 (rZ (hsc h)) 0)) (rbq (a - rn b))) (rft h n)
  exact (wg_shift (add_pos (aH F h hh).1 (aH F h hh).2.1) _ _ 0 n _).symm
def b2 (G : ℕ) : F2 := tens (atm (bra (bgr G)) 0 (brd (bgr G))) (atm (bfa (bgf G)) (cen (bfc (bgf G))) (bgz G))
def x2 (G : ℕ) : F2 := tens (atm (xra (xgr G)) 0 (xrd (xgr G))) (atm (xfa (xgf G)) (cen (xfc (xgf G))) (xgz G))
theorem b2_eq (G) : b2 G = tens (rbq G) (zbq G) := rfl
def fb (k m i : ℕ) : F2 := lc bnG (BW k m i) b2
def fy (m i : ℕ) : F2 := ∑ G ∈ range xnG, lc nSG (YW m i G) fun H => mul (x2 G) (b2 H)
def eb (m : ℕ) : ℕ → F2 := e2 (zn (zb m)) (rg m) (zg (zb m))
def SF {V : Type*} [AddCommGroup V] [Module ℝ V] (m : ℕ) (φ : ℕ → ℕ → ℕ → V) : V := ∑ g ∈ range nSh, ∑ i ∈ range (shn g), ∑ k ∈ range (shl g + 1),
  kwt g i k • ∑ n ∈ range (hsN (sho g + i)), (ktw (sho g + i) n * kcw m (n + k)) • ∑ p ∈ range (hsN (sho g + i)), ktw (sho g + i) p • φ (sho g + i) (n + k) (p + (shl g - k))
def PHI (m : ℕ) : Bil F2 := SF m fun h n p => rk1 (I2 (tens (rft h n) (zft h p)))
theorem PHI_eq (m u v) : PHI m u v = SF m fun h n p => I2 (tens (rft h n) (zft h p)) u * I2 (tens (rft h n) (zft h p)) v := by
  simp only [PHI, SF, LinearMap.sum_apply, LinearMap.smul_apply, rk1_eq]
theorem PHI_symm (m u v) : PHI m u v = PHI m v u := by simp only [PHI_eq, mul_comm]
def Hb (m : ℕ) (f : F2) : ℝ := ∑ k ∈ range (ncr m), I2 (fb 2 m k) f ^ 2 / 2 + ∑ i ∈ range (ni m), I2 (fb 0 m i) f *
  (I2 (fy m i) f + wa * I2 (fb 1 m i) f + wb0 * I2 (fb 3 m i) f - ∑ k ∈ range (ncr m), FGp m i k * I2 (fb 2 m k) f) - quad (ni m) (EE m) (fun i => I2 (fb 0 m i) f) -
  PHI m (f - lc (ni m) (fun i => I2 (fb 0 m i) f) (fb 0 m)) (f - lc (ni m) (fun i => I2 (fb 0 m i) f) (fb 0 m))
def Zs (m : ℕ) (f : F2) : ℝ := ∑ n ∈ range (nzv m), (∑ x ∈ range (dim m), I2 (eb m x) f * zvec m x n) ^ 2

variable (F : Fac.Facts) (FG : Gto.Facts) (K : Blk.Facts)
include F K
theorem SF_le (m) {φ ψ χ : ℕ → ℕ → ℕ → ℝ} {a b : ℝ} (H : ∀ h < nH, ∀ n < hsN h + 2, ∀ p < hsN h + 2, φ h n p ≤ a * ψ h n p + b * χ h n p) : SF m φ ≤ a * SF m ψ + b * SF m χ := by
  simp only [SF, smul_eq_mul, mul_sum, ← sum_add_distrib]
  refine sle fun g hg => sle fun i hi => sle fun k hk => sle fun n hn => sle fun p hp => ?_
  --> g : ℕ;  hg : g < nSh;  i : ℕ;  hi : i < shn g;  k : ℕ;  hk : k < shl g + 1;  n : ℕ
  --> hn : n < hsN (sho g + i);  p : ℕ;  hp : p < hsN (sho g + i)
  --> ⊢ kwt g i k * (ktw (sho g + i) n * kcw m (n + k) * (ktw (sho g + i) p * φ (sho g + i) (n + k) (p + (shl g - k)))) ≤ a * (kwt g i k * (ktw (sho g + i) n * kcw m (n + k) * (ktw (sho g + i) p * ψ (sho g + i) (n + k) (p + (shl g - k))))) + b * (kwt g i k * (ktw (sho g + i) n * kcw m (n + k) * (ktw (sho g + i) p * χ (sho g + i) (n + k) (p + (shl g - k)))))
  obtain ⟨l, _, h⟩ := kSh K g hg; obtain ⟨h, _, -⟩ := h i hi; have := (aH F _ h).2.1
  --> l : shl g ≤ 2;  left✝¹ : 0 ≤ shlam g
  --> h✝ : ∀ i < shn g, sho g + i < nH ∧ 0 ≤ hsk (sho g + i) ∧ ∀ k < shl g + 1, kgr (sho g + i) k < nKy ∧ kyk (kgr (sho g + i) k) = k ∧ kyh (kgr (sho g + i) k) < nH ∧ hsa (kyh (kgr (sho g + i) k)) = hsa (sho g + i) ∧ hsb (kyh (kgr (sho g + i) k)) = hsb (sho g + i) ∧ hsN (kyh (kgr (sho g + i) k)) = hsN (sho g + i)
  --> h : sho g + i < nH;  left✝ : 0 ≤ hsk (sho g + i);  this : 0 < hsb (sho g + i)
  have w : 0 ≤ kwt g i k * (ktw (sho g + i) n * kcw m (n + k)) * ktw (sho g + i) p := by have : 0 < anu m := nu_pos m; unfold kwt ktw kcw; /-> ⊢ 0 ≤ shlam g * (hsk (sho g + i) * ↑((shl g).choose k)) * ((2 * hsb (sho g + i)) ^ n / ↑n.factorial * (anu m * ∑ p ∈ range (n + k + 1), if 2 * p - (n + k) + (n + k - 2 * p) = m then ↑((n + k).choose p) / 2 ^ (n + k) else 0)) * ((2 * hsb (sho g + i)) ^ p / ↑p.factorial) -/ positivity
  linear_combination mul_le_mul_of_nonneg_left (H _ h (n + k) (by omega) (p + (shl g - k)) (by omega)) w
theorem PHI_le (m) {f : F2} {L : ℝ} (h : I2 f f ≤ L) : PHI m f f ≤ KTr m * L := by
  rw [PHI_eq]
  --> ⊢ (SF m fun h n p => (I2 ((tens (rft h n)) (zft h p))) f * (I2 ((tens (rft h n)) (zft h p))) f) ≤ KTr m * L
  refine (SF_le F K m (a := L) (b := 0) (χ := 0) (ψ := fun h n p => rFN h (n + n) * zFN h (p + p)) fun k hk n hn p hp => ?_).trans_eq (by rw [zero_mul, add_zero, mul_comm]; /-> ⊢ (SF m fun h n p => rFN h (n + n) * zFN h (p + p)) * L = KTr m * L -/ rfl)
  --> k : ℕ;  hk : k < nH;  n : ℕ;  hn : n < hsN k + 2;  p : ℕ;  hp : p < hsN k + 2
  --> ⊢ (I2 ((tens (rft k n)) (zft k p))) f * (I2 ((tens (rft k n)) (zft k p))) f ≤ L * (rFN k (n + n) * zFN k (p + p)) + 0 * 0 k n p
  rw [(rfeat F (b := 0) (by omega) hk hn).2.1, (zfeat F (b := 0) (by omega) hk hp).2.1, ← I2_tens, ← rft, ← zft]
  --> ⊢ … ≤ L * (I2 ((tens (rft k n)) (zft k p))) ((tens (rft k n)) (zft k p)) + 0 * 0 k n p
  linear_combination I2_pos.cs (tens (rft k n) (zft k p)) f + mul_le_mul_of_nonneg_left h (I2_pos.nonneg (tens (rft k n) (zft k p)))
omit K in
theorem Ulow_le {m i k} {s z : ℝ} (a : ∀ t < rnu, 0 ≤ rlo m i t ∧ rlo m i t ≤ ru t s ∧ ru t s ≤ rhi m i t) (b : ∀ t < znu, 0 ≤ zlo (zb m) k t ∧ zlo (zb m) k t ≤ zu t z ∧ zu t z ≤ zhi (zb m) k t) :
    Ulow m i k ≤ ∑ t ∈ range nU, uco t * ((rus (ugr t)).f s * (zus t).f z) := by
  have g (t) (ht : t < nU) : ugr t < nUG := (zaU F t ht).2.2
  simp only [Ulow, Uzc, sum_group g, ← sum_add_distrib]; refine sle fun t ht => ?_
  --> t : ℕ;  ht : t < nU
  --> ⊢ ((rlo m i (ugr t) * if True then max (uco t) 0 * zlo (zb m) k t else min (uco t) 0 * zhi (zb m) k t) + rhi m i (ugr t) * if 1 = 0 then max (uco t) 0 * zlo (zb m) k t else min (uco t) 0 * zhi (zb m) k t) ≤ …
  obtain ⟨a0, a1, a2⟩ := a _ (g t ht); obtain ⟨b0, b1, b2⟩ := b t ht
  --> a0 : 0 ≤ rlo m i (ugr t);  a1 : rlo m i (ugr t) ≤ ru (ugr t) s;  a2 : ru (ugr t) s ≤ rhi m i (ugr t)
  --> b0 : 0 ≤ zlo (zb m) k t;  b1 : zlo (zb m) k t ≤ zu t z;  b2 : zu t z ≤ zhi (zb m) k t
  rw [rus_f F (g t ht), zus_f F ht]; simp only [if_true, one_ne_zero, if_false]
  --> ⊢ rlo m i (ugr t) * (max (uco t) 0 * zlo (zb m) k t) + rhi m i (ugr t) * (min (uco t) 0 * zhi (zb m) k t) ≤ uco t * (ru (ugr t) s * zu t z)
  linear_combination mul_le_mul_of_nonneg_left (mul_le_mul a1 b1 b0 (a0.trans a1)) (le_max_right (uco t) 0) +
    mul_le_mul_of_nonpos_left (mul_le_mul a2 b2 (b0.trans b1) (a0.trans (a1.trans a2))) (min_le_right (uco t) 0) + ru (ugr t) s * zu t z * max_add_min (uco t) 0
theorem tail_pt (s : ℝ) (hs : 0 < s) (z : ℝ) : ktrace ≤ gam * (72 / s ^ 2) + ∑ t ∈ range nU, uco t * ((rus (ugr t)).f s * (zus t).f z) + shf := by
  obtain ⟨i, hi, -, up, -, a⟩ := rcell F (b := 11) (by omega) s; obtain ⟨k, hk, -, -, -, b⟩ := zcell F (zb_lt 11) z
  --> i : ℕ;  hi : i < rN 11 + 3;  up : i ≤ rN 11 + 1 → s ≤ rX 11 i
  --> a : ∀ t < rnu, 0 ≤ rlo 11 i t ∧ rlo 11 i t ≤ ru t s ∧ ru t s ≤ rhi 11 i t;  k : ℕ
  --> hk : k < zN (zb 11) + 3
  --> b : ∀ t < znu, 0 ≤ zlo (zb 11) k t ∧ zlo (zb 11) k t ≤ zu t z ∧ zu t z ≤ zhi (zb 11) k t
  refine ((kTl K i hi k hk).resolve_left (by rintro ⟨rfl, h⟩; linarith [up (by omega)])).trans (add_le_add (add_le_add (mul_le_mul_of_nonneg_left ?_ (kPar K).1) (Ulow_le F a b)) le_rfl)
  --> ⊢ (if i ≤ rN 11 + 1 then 72 / rX 11 i ^ 2 else 0) ≤ 72 / s ^ 2
  split_ifs with h
  --> h : i ≤ rN 11 + 1  ⊢ 72 / rX 11 i ^ 2 ≤ 72 / s ^ 2
  · gcongr; /-> ⊢ s ≤ rX 11 i -/ exact up h
  --> h : ¬i ≤ rN 11 + 1  ⊢ 0 ≤ 72 / s ^ 2
  · positivity
include FG
theorem KK_eq {m a b c d} (hm : m < 12) {A B C D : S ℝ} (ha : a < rnx m ∧ rge m a = A) (hb : b < znx (zb m) ∧ zge (zb m) b = B) (hc : c < rnx m ∧ rge m c = C) (hd : d < znx (zb m) ∧ zge (zb m) d = D) :
    KK m a b c d = PHI m (tens A B) (tens C D) := by
  have Z (y) := symtab (L := fun b d => KZ (zb m) b d y) (B := fun b d => ∑ g ∈ range nSh, ∑ i ∈ range (shn g), ∑ k ∈ range (shl g + 1), if kgr (sho g + i) k = y then
    kwt g i k * ∑ n ∈ range (hsN (sho g + i)), ktw (sho g + i) n * (zFX (zb m) (sho g + i) b (n + (shl g - k)) * zFX (zb m) (sho g + i) d (n + (shl g - k))) else 0)
    (fun b d => by simp only [mul_comm (zFX _ _ b _)]) (fun b hb d _ l => if_pos ⟨hb, l⟩) hb.1 hd.1
  --> Z : ∀ (y : ℕ), KZ (zb m) (max b d) (min b d) y = ∑ g ∈ range nSh, ∑ i ∈ range (shn g), ∑ k ∈ range (shl g + 1), if kgr (sho g + i) k = y then kwt g i k * ∑ n ∈ range (hsN (sho g + i)), ktw (sho g + i) n * (zFX (zb m) (sho g + i) b (n + (shl g - k)) * zFX (zb m) (sho g + i) d (n + (shl g - k))) else 0
  rw [KK, sc fun y _ => by rw [Z, mul_sum], sum_comm, PHI_eq]; refine sc fun g hg => ?_
  --> g : ℕ;  hg : g < nSh  ⊢ (long)
  rw [sc fun y _ => mul_sum .., sum_comm]; refine sc fun i hi => ?_
  --> i : ℕ;  hi : i < shn g  ⊢ (long)
  obtain ⟨l, -, h⟩ := kSh K g hg; obtain ⟨h, -, e⟩ := h i hi
  --> l : shl g ≤ 2
  --> h✝ : ∀ i < shn g, sho g + i < nH ∧ 0 ≤ hsk (sho g + i) ∧ ∀ k < shl g + 1, kgr (sho g + i) k < nKy ∧ kyk (kgr (sho g + i) k) = k ∧ kyh (kgr (sho g + i) k) < nH ∧ hsa (kyh (kgr (sho g + i) k)) = hsa (sho g + i) ∧ hsb (kyh (kgr (sho g + i) k)) = hsb (sho g + i) ∧ hsN (kyh (kgr (sho g + i) k)) = hsN (sho g + i)
  --> h : sho g + i < nH
  --> e : ∀ k < shl g + 1, kgr (sho g + i) k < nKy ∧ kyk (kgr (sho g + i) k) = k ∧ kyh (kgr (sho g + i) k) < nH ∧ hsa (kyh (kgr (sho g + i) k)) = hsa (sho g + i) ∧ hsb (kyh (kgr (sho g + i) k)) = hsb (sho g + i) ∧ hsN (kyh (kgr (sho g + i) k)) = hsN (sho g + i)
  --> ⊢ (long)
  rw [sum_group fun k hk => (e k hk).1]; refine sc fun k hk => ?_
  --> k : ℕ;  hk : k < shl g + 1  ⊢ (long)
  obtain ⟨-, e1, e2, e3, e4, e5⟩ := e k hk
  --> e1 : kyk (kgr (sho g + i) k) = k;  e2 : kyh (kgr (sho g + i) k) < nH
  --> e3 : hsa (kyh (kgr (sho g + i) k)) = hsa (sho g + i)
  --> e4 : hsb (kyh (kgr (sho g + i) k)) = hsb (sho g + i)
  --> e5 : hsN (kyh (kgr (sho g + i) k)) = hsN (sho g + i)  ⊢ (long)
  rw [KR, if_pos ⟨ha.1, hc.1⟩, e1, e5, mul_left_comm, sum_mul]; refine congrArg (_ * ·) (sc fun n hn => ?_)
  --> n : ℕ;  hn : n < hsN (sho g + i)  ⊢ (long)
  rw [rFX_eq F FG K hm e2 ha.1 (by omega), rFX_eq F FG K hm e2 hc.1 (by omega), show rft (kyh (kgr (sho g + i) k)) = rft (sho g + i) by unfold rft rZ; rw [e3, e4], ktw, e4, ← ktw, mul_assoc, mul_sum]; refine congrArg (_ * ·) (sc fun p hp => ?_)
  --> p : ℕ;  hp : p < hsN (sho g + i)
  --> ⊢ ((I1 1) (rge m a)) (rft (sho g + i) (n + k)) * ((I1 1) (rge m c)) (rft (sho g + i) (n + k)) * (ktw (sho g + i) p * (zFX (zb m) (sho g + i) b (p + (shl g - k)) * zFX (zb m) (sho g + i) d (p + (shl g - k)))) = ktw (sho g + i) p • (fun h n p => (I2 ((tens (rft h n)) (zft h p))) ((tens A) B) * (I2 ((tens (rft h n)) (zft h p))) ((tens C) D)) (sho g + i) (n + k) (p + (shl g - k))
  rw [zFX_eq F FG K (zb_lt m) h hb.1 (by omega), zFX_eq F FG K (zb_lt m) h hd.1 (by omega), ha.2, hb.2, hc.2, hd.2]
  --> ⊢ ((I1 1) A) (rft (sho g + i) (n + k)) * ((I1 1) C) (rft (sho g + i) (n + k)) * (ktw (sho g + i) p * (((I1 0) B) (zft (sho g + i) (p + (shl g - k))) * ((I1 0) D) (zft (sho g + i) (p + (shl g - k))))) = …
  simp only [I2_tens, (I1_pos _).symm (rft ..), (I1_pos _).symm (zft ..), smul_eq_mul]; /-> ⊢ … = ktw (sho g + i) p * (((I1 1) A) (rft (sho g + i) (n + k)) * ((I1 0) B) (zft (sho g + i) (p + (shl g - k))) * (((I1 1) C) (rft (sho g + i) (n + k)) * ((I1 0) D) (zft (sho g + i) (p + (shl g - k))))) -/ ring
theorem block3 {m} (hm : m < 12) {f : F2} (hf : Test f.f) (h0 : m ≠ 0 → ∀ z, f.f (0, z) = 0) : ∃ ρ : ℝ,
    (∀ {A B v w M N e g}, rOk m A v M e → zOk (zb m) B w N g → Nr (dim m) (fun x => I2 (eb m x) f) ρ (I2 (tens A B) f) (fun x => v (x / zn (zb m)) * w (x % zn (zb m))) √(M * g + e * N) ∧
      I2 (tens A B) (f - lc (dim m) (fun x => I2 (eb m x) f) (eb m)) ^ 2 ≤ (M * g + e * N) * ρ ^ 2) ∧
    (∀ x < dim m, ∀ y < dim m, HV m (x / zn (zb m)) (x % zn (zb m)) (y / zn (zb m)) (y % zn (zb m)) = HV m (y / zn (zb m)) (y % zn (zb m)) (x / zn (zb m)) (x % zn (zb m))) ∧
    quad (dim m) (fun x y => HV m (x / zn (zb m)) (x % zn (zb m)) (y / zn (zb m)) (y % zn (zb m))) (fun x => I2 (eb m x) f) + (gam - thm m - ∑ t ∈ range nU, ulam t) * ρ ^ 2 ≤
      gam * T2 m f + 2 * gam * (2 * tau) * I2 f f + ∑ t ∈ range nU, uco t * J2 (rus (ugr t)).f (zus t).f f f := by
  obtain ⟨g0, -, -, l0, sz, sr⟩ := kPar K; obtain ⟨t0, w0, w1, -, P⟩ := kOw K m hm
  --> g0 : 0 ≤ gam;  l0 : ∀ t < nU, 0 < ulam t;  sz : ∀ b < 2, ∀ i < zn b, ∀ j < zn b, zT b i j = zT b j i
  --> sr : ∀ b < 12, ∀ i < rn b, ∀ j < rn b, rT b i j = rT b j i;  t0 : 0 < thm m;  w0 : 0 ≤ ow0 m
  --> w1 : ∀ g < nUG, 0 ≤ owc m g
  --> P : psd (rn m) fun a b => kdl a b - (ow0 m * ∑ d ∈ range (rn m), rH m 1 a d * rH m 1 b d + ∑ g ∈ range nUG, owc m g * rV m a b 2 g)
  have hz := zb_lt m
  --> hz : zb m < 2
  have g (t) (ht : t < nU) : ugr t < nUG := (zaU F t ht).2.2
  have RV {a c} (ha : a < rn m) (hc : c < rn m) (k) {g} (hg : g < nUG) : rV m a c k g = um 1 (rn m) (rg m) (rgm m) (rwt m 0) (rus g) (rcu k g) (rcr k g) k a c :=
    (rV_eq F hm ha hc k g).trans ((sum_ite_eq' _ _ _).trans (if_pos (mem_range.2 hg)))
  have sω : Slow fun s => ow0 m + (lc nUG (owc m) rus).f s := by fun_prop
  obtain ⟨N, N0, L, Q⟩ := block2 (m := m) (rfac F hm) (zfac F hz) (by linarith [(aTau F).1]) sω (raPs F m hm).2 (psd_congr P fun a ha b hb => by
      --> a : ℕ;  ha : a < rn m;  b : ℕ;  hb : b < rn m
      --> ⊢ kdl a b - (ow0 m * ∑ d ∈ range (rn m), rH m 1 a d * rH m 1 b d + ∑ g ∈ range nUG, owc m g * rV m a b 2 g) = dl a b - ((J1 1 fun s => ow0 m + (lc nUG (owc m) rus).f s) (rgm m a)) (rgm m b)
      rw [kdl_eq, J1_def _ sω, ← (rorth F hm).dot (rH m 1 a) (rH m 1 b), sc (n := nUG) fun g hg => by rw [RV ha hb 2 hg]]; refine congrArg _ (HI.e ?_).symm
      --> ⊢ HI (fun x => om 1 x * (ow0 m + (lc nUG (owc m) rus).f x) * ((rgm m a).f x * (rgm m b).f x)) (ow0 m * ((I1 1) (∑ j ∈ range (rn m), rH m 1 a j • rg m j)) (∑ j ∈ range (rn m), rH m 1 b j • rg m j) + ∑ i ∈ range nUG, owc m i * um 1 (rn m) (rg m) (rgm m) (rwt m 0) (rus i) (rcu 2 i) (rcr 2 i) 2 a b)
      refine (((HI.J (om_w 1) (rgm m a) (rgm m b)).mul (ow0 m)).add (HI.sum (range nUG) fun g _ => (HI.J ((om_slow 1).mul (rus g).slow).weight (rgm m a) (rgm m b)).mul (owc m g))).cg (fun x => ?_) (congrArg₂ (· + ·) rfl (sc fun g _ => by simp [um, rcu, rcr, J1]))
      --> x : ℝ
      --> ⊢ … = ow0 m * (om 1 x * ((rgm m a).f x * (rgm m b).f x)) + ∑ i ∈ range nUG, owc m i * (om 1 x * (rus i).f x * ((rgm m a).f x * (rgm m b).f x))
      rw [mul_add, add_mul, lc, S.sum_f, mul_sum, sum_mul]; exact congrArg₂ _ (by ring) (sc fun _ _ => by rw [S.smul_f]; ring)) g0 t0 (nU := nU) (C := uco) (us := fun t => rus (ugr t)) (uz := zus)
    (wz := fun t => zwt (zb m) (zuc t)) (rwt_slow m 0) (fun s hs => rwt_ok F hm one_pos s (.inr hs)) l0
    (fun t ht x => by rw [rus_f F (g t ht)]; exact ⟨(gs_pos ..).le, gs_le (raU F _ (g t ht)).1.le ..⟩) (fun t ht x => by rw [zus_f F ht]; /-> t : ℕ;  ht : t < nU;  x : ℝ  ⊢ 0 ≤ zu t x ∧ zu t x ≤ 1 -/ exact ⟨(gs_pos ..).le, gs_le (zaU F _ ht).1.le ..⟩)
    (fun t ht => ⟨zwt_slow _ _, fun z => zwt_ok F hz (zaU F t ht).2.1 z (.inl rfl)⟩) (fun s hs z => by
      --> s : ℝ;  hs : 0 < s;  z : ℝ
      --> ⊢ 0 ≤ thm m * ((ow0 m + (lc nUG (owc m) rus).f s) * zΘ (zb m) z) ∧ (-∑ t ∈ range nU, uco t * ((rus (ugr t)).f s * (zus t).f z)) * (thm m * ((ow0 m + (lc nUG (owc m) rus).f s) * zΘ (zb m) z) + thm m * rΘ m s) ≤ thm m * ((ow0 m + (lc nUG (owc m) rus).f s) * zΘ (zb m) z) * (thm m * rΘ m s)
      obtain ⟨i, hi, e1, up, -, a⟩ := rcell F hm s; obtain ⟨k, hk, e2, -, -, b⟩ := zcell F hz z
      --> i : ℕ;  hi : i < rN m + 3;  e1 : rΘ m s = rTh m i;  up : i ≤ rN m + 1 → s ≤ rX m i
      --> a : ∀ t < rnu, 0 ≤ rlo m i t ∧ rlo m i t ≤ ru t s ∧ ru t s ≤ rhi m i t;  k : ℕ
      --> hk : k < zN (zb m) + 3;  e2 : zΘ (zb m) z = zTh (zb m) k
      --> b : ∀ t < znu, 0 ≤ zlo (zb m) k t ∧ zlo (zb m) k t ≤ zu t z ∧ zu t z ≤ zhi (zb m) k t
      have h := (kPt K m hm i hi k hk).resolve_left (by rintro ⟨rfl, h⟩; /-> h : rX m 0 ≤ 0;  hi : 0 < rN m + 3;  e1 : rΘ m s = rTh m 0;  up : 0 ≤ rN m + 1 → s ≤ rX m 0;  a : ∀ t < rnu, 0 ≤ rlo m 0 t ∧ rlo m 0 t ≤ ru t s ∧ ru t s ≤ rhi m 0 t  ⊢ False -/ linarith [up (by omega)])
      --> h : -Ulow m i k * (thm m * (owl m i * zTh (zb m) k) + thm m * rTh m i) ≤ thm m * (owl m i * zTh (zb m) k) * (thm m * rTh m i)
      rw [← e1, ← e2] at h
      --> h : -Ulow m i k * (thm m * (owl m i * zΘ (zb m) z) + thm m * rΘ m s) ≤ thm m * (owl m i * zΘ (zb m) z) * (thm m * rΘ m s)
      have p := (zfac F hz).pos z
      --> p : 0 < zΘ (zb m) z
      have o0 : 0 ≤ owl m i := add_nonneg w0 (sum_nonneg fun g hg => mul_nonneg (w1 g (mem_range.1 hg)) (a g (mem_range.1 hg)).1)
      have o1 : owl m i ≤ ow0 m + (lc nUG (owc m) rus).f s := by
        rw [lc, S.sum_f]; /-> ⊢ owl m i ≤ ow0 m + ∑ i ∈ range nUG, (owc m i • rus i).f s -/ exact add_le_add le_rfl (sle fun g hg => by rw [S.smul_f, rus_f F hg]; /-> g : ℕ;  hg : g < nUG  ⊢ owc m g * rlo m i g ≤ owc m g * ru g s -/ exact mul_le_mul_of_nonneg_left (a g hg).2.1 (w1 g hg))
      exact ⟨mul_nonneg t0.le (mul_nonneg (o0.trans o1) p.le), harm_mono h (neg_le_neg (Ulow_le F a b)) (by positivity) (by gcongr) (mul_pos t0 ((rfac F hm).pos s)) le_rfl⟩) hf h0
  --> N : ℝ;  N0 : 0 ≤ N
  have V (x) (hx : x < dim m) (y) (hy : y < dim m) : HV m (x / zn (zb m)) (x % zn (zb m)) (y / zn (zb m)) (y % zn (zb m)) = gam * (kron (zn (zb m)) (rT m) dl x y + kron (zn (zb m)) dl (zT (zb m)) x y) +
      ∑ t ∈ range nU, ∑ k ∈ range 4, kron (zn (zb m)) (um 1 (rn m) (rg m) (rgm m) (rwt m 0) (rus (ugr t)) (rcu k (ugr t)) (rcr k (ugr t)) k)
        (um 0 (zn (zb m)) (zg (zb m)) (zgm (zb m)) (zwt (zb m) (zuc t)) (zus t) (zcu k t) (zcr k t) k) x y := by
    rw [HV, kdl_eq, sum_comm (s := range nU)]; refine congrArg (_ + ·) (sc fun k _ => ?_)
    --> k : ℕ;  x✝ : k < 4
    --> ⊢ ∑ g ∈ range nUG, rV m (x / zn (zb m)) (y / zn (zb m)) k g * zV (zb m) (x % zn (zb m)) (y % zn (zb m)) k g = ∑ x_1 ∈ range nU, kron (zn (zb m)) (um 1 (rn m) (rg m) (rgm m) (rwt m 0) (rus (ugr x_1)) (rcu k (ugr x_1)) (rcr k (ugr x_1)) k) (um 0 (zn (zb m)) (zg (zb m)) (zgm (zb m)) (zwt (zb m) (zuc x_1)) (zus x_1) (zcu k x_1) (zcr k x_1) k) x y
    simp only [zV_eq F hz (dm_lt hx).2 (dm_lt hy).2]
    --> ⊢ (∑ x_1 ∈ range nUG, rV m (x / zn (zb m)) (y / zn (zb m)) k x_1 * ∑ t ∈ range znu, if zgr t = x_1 then um 0 (zn (zb m)) (zg (zb m)) (zgm (zb m)) (zwt (zb m) (zuc t)) (zus t) (zcu k t) (zcr k t) k (x % zn (zb m)) (y % zn (zb m)) else 0) = …
    exact (sum_group g _ _).trans (sc fun t ht => congrArg (· * _) (RV (dm_lt hx).1 (dm_lt hy).1 k (g t ht)))
  refine ⟨√N, ?_, fun x hx y hy => ?_, by rw [sq_sqrt N0, quad_cg V]; /-> ⊢ (quad (dim m) (fun a b => gam * (kron (zn (zb m)) (rT m) dl a b + kron (zn (zb m)) dl (zT (zb m)) a b) + ∑ t ∈ range nU, ∑ k ∈ range 4, kron (zn (zb m)) (um 1 (rn m) (rg m) (rgm m) (rwt m 0) (rus (ugr t)) (rcu k (ugr t)) (rcr k (ugr t)) k) (um 0 (zn (zb m)) (zg (zb m)) (zgm (zb m)) (zwt (zb m) (zuc t)) (zus t) (zcu k t) (zcr k t) k) a b) fun x => (I2 (eb m x)) f) + … * N ≤ … -/ exact Q⟩
  --> ⊢ ∀ {A B : S ℝ} {v w : ℕ → ℝ} {M N_1 e g : ℝ}, rOk m A v M e → zOk (zb m) B w N_1 g → Nr (dim m) (fun x => (I2 (eb m x)) f) (√N) ((I2 ((tens A) B)) f) … √(M * g + e * N_1) ∧ … ≤ (M * g + e * N_1) * √N ^ 2
  · rintro A B v w M N' e g ⟨a, rfl, c, hc, rfl⟩ ⟨b, rfl, d, hd, rfl⟩
    --> A B : S ℝ;  v w : ℕ → ℝ;  a : ∀ i < rn m, v i = ((I1 1) (rg m i)) A;  c : ℕ;  hc : c < rnc
    --> b : ∀ i < zn (zb m), w i = ((I1 0) (zg (zb m) i)) B;  d : ℕ;  hd : d < znc  ⊢ (long)
    obtain rfl : c = 0 := Nat.lt_one_iff.1 hc
    have := L _ (zwt_slow (zb m) d) (fun z => zwt_ok F hz hd z (.inl rfl)) A B
    --> this : ((I2 ((tens A) B)) f - ∑ i ∈ range (rn m * zn (zb m)), (I2 (e2 (zn (zb m)) (rg m) (zg (zb m)) i)) f * (((I1 1) (rg m (i / zn (zb m)))) A * ((I1 0) (zg (zb m) (i % zn (zb m)))) B)) ^ 2 ≤ (((I1 1) A) A * ((J1 0 (zwt (zb m) d)) (prj 0 (zn (zb m)) (zg (zb m)) B)) (prj 0 (zn (zb m)) (zg (zb m)) B) + ((J1 1 (rwt m 0)) (prj 1 (rn m) (rg m) A)) (prj 1 (rn m) (rg m) A) * ((I1 0) B) B) * N
    --> ⊢ (long)
    constructor
    --> ⊢ Nr (dim m) (fun x => (I2 (eb m x)) f) (√N) ((I2 ((tens A) B)) f) … √(((I1 1) A) A * ((J1 0 (zwt (zb m) d)) (prj 0 (zn (zb m)) (zg (zb m)) B)) (prj 0 (zn (zb m)) (zg (zb m)) B) + ((J1 1 (rwt m 0)) (prj 1 (rn m) (rg m) A)) (prj 1 (rn m) (rg m) A) * ((I1 0) B) B)
    · rw [Nr, ← sqrt_mul' _ N0, sc fun x hx => by rw [a _ (dm_lt hx).1, b _ (dm_lt hx).2]]; /-> ⊢ |(I2 ((tens A) B)) f - ∑ i ∈ range (dim m), (I2 (eb m i)) f * (((I1 1) (rg m (i / zn (zb m)))) A * ((I1 0) (zg (zb m) (i % zn (zb m)))) B)| ≤ √(… * N) -/ exact abs_le_sqrt this
    --> ⊢ … ≤ (((I1 1) A) A * ((J1 0 (zwt (zb m) d)) (prj 0 (zn (zb m)) (zg (zb m)) B)) (prj 0 (zn (zb m)) (zg (zb m)) B) + ((J1 1 (rwt m 0)) (prj 1 (rn m) (rg m) A)) (prj 1 (rn m) (rg m) A) * ((I1 0) B) B) * √N ^ 2
    · rw [sq_sqrt N0, map_sub, I2_pos.symm _ (lc ..), ← lc_l I2 (u := eb m) fun x _ => (I2_tens _ _ A B).symm]; /-> ⊢ ((I2 ((tens A) B)) f - ∑ a ∈ range (dim m), (I2 (eb m a)) f * (((I1 1) (rg m (a / zn (zb m)))) A * ((I1 0) (zg (zb m) (a % zn (zb m)))) B)) ^ 2 ≤ … * N -/ exact this
  --> x : ℕ;  hx : x < dim m;  y : ℕ;  hy : y < dim m
  --> ⊢ HV m (x / zn (zb m)) (x % zn (zb m)) (y / zn (zb m)) (y % zn (zb m)) = HV m (y / zn (zb m)) (y % zn (zb m)) (x / zn (zb m)) (x % zn (zb m))
  rw [V x hx y hy, V y hy x hx]; simp only [kron]
  rw [sr m hm _ (dm_lt hx).1 _ (dm_lt hy).1, sz _ hz _ (dm_lt hx).2 _ (dm_lt hy).2]; refine congrArg₂ _ (by simp only [dl, eq_comm]) (sc fun t _ => ?_)
  --> t : ℕ;  x✝ : t < nU  ⊢ (long)
  have s {κ n g gs w u p q} (a b) : um κ n g gs w u p q 0 a b = um κ n g gs w u p q 1 b a ∧ um κ n g gs w u p q 1 a b = um κ n g gs w u p q 0 b a ∧
      um κ n g gs w u p q 2 a b = um κ n g gs w u p q 2 b a ∧ um κ n g gs w u p q 3 a b = um κ n g gs w u p q 3 b a := by
    refine ⟨?_, ?_, ?_, ?_⟩ <;> exact congrArg₂ (p * · + q * ·) (J1_symm ..) (J1_symm ..)
  simp only [sum_range_succ, s (x / _), s (x % _)]; simp [rcu, rcr, zcu, zcr]; ring
theorem block_ok {m} (hm : m < 12) {f : F2} (hf : Test f.f) (h0 : m ≠ 0 → ∀ z, f.f (0, z) = 0) :
    0 ≤ gam * T2 m f + ∑ t ∈ range nU, uco t * J2 (rus (ugr t)).f (zus t).f f f + shf * I2 f f + (Hb m f + Zs m f) := by
  obtain ⟨ρ, L, sy, Q⟩ := block3 F FG K hm hf h0
  --> ρ : ℝ
  --> L : ∀ {A B : S ℝ} {v w : ℕ → ℝ} {M N e g : ℝ}, rOk m A v M e → zOk (zb m) B w N g → Nr (dim m) (fun x => (I2 (eb m x)) f) ρ ((I2 ((tens A) B)) f) (fun x => v (x / zn (zb m)) * w (x % zn (zb m))) √(M * g + e * N) ∧ (I2 ((tens A) B)) (f - lc (dim m) (fun x => (I2 (eb m x)) f) (eb m)) ^ 2 ≤ (M * g + e * N) * ρ ^ 2
  --> sy : ∀ x < dim m, ∀ y < dim m, HV m (x / zn (zb m)) (x % zn (zb m)) (y / zn (zb m)) (y % zn (zb m)) = HV m (y / zn (zb m)) (y % zn (zb m)) (x / zn (zb m)) (x % zn (zb m))
  --> Q : (quad (dim m) (fun x y => HV m (x / zn (zb m)) (x % zn (zb m)) (y / zn (zb m)) (y % zn (zb m))) fun x => (I2 (eb m x)) f) + (gam - thm m - ∑ t ∈ range nU, ulam t) * ρ ^ 2 ≤ gam * T2 m f + 2 * gam * (2 * tau) * (I2 f) f + ∑ t ∈ range nU, uco t * ((J2 (rus (ugr t)).f (zus t).f) f) f
  obtain ⟨-, η0, sh, -⟩ := kPar K; obtain ⟨-, -, -, am, -⟩ := kOw K m hm; obtain ⟨s1, -, s3, s4, s5⟩ := kS K
  --> η0 : 0 < keta;  sh : 4 * gam * tau ≤ shf;  am : ∀ k < 3, ∀ i < bcn k m, 0 < amw k m i
  --> s1 : bro nSR = nSG;  s3 : nSR ≤ bnR;  s4 : nSG ≤ bnG;  s5 : ∀ G < nSG, bgz G ≤ sfz (bgf G)
  have hz := zb_lt m
  --> hz : zb m < 2
  rw [Zs, Hb]
  obtain ⟨c, hc⟩ : ∃ c : ℕ → ℝ, ∀ x, I2 (eb m x) f = c x := ⟨_, fun _ => rfl⟩
  simp only [hc] at L Q ⊢
  --> L : ∀ {A B : S ℝ} {v w : ℕ → ℝ} {M N e g : ℝ}, rOk m A v M e → zOk (zb m) B w N g → Nr (dim m) (fun x => c x) ρ ((I2 ((tens A) B)) f) … √(M * g + e * N) ∧ (I2 ((tens A) B)) (f - lc (dim m) (fun x => c x) (eb m)) ^ 2 ≤ (M * g + e * N) * ρ ^ 2
  --> Q : (quad (dim m) … fun x => c x) + … ≤ …  ⊢ (long)
  have B (k i) (hi : i < bcn k m) : Nr (dim m) c ρ (I2 (fb k m i) f) (BV k m · i) (BE k m i) :=
    (Nr.sum bnG fun G hG => (L (rb_ok F (x := G) (y := 0) hm (bAG FG G hG).2.1 one_pos one_pos) (zb_ok F (x := G) (y := 0) hz (bAG FG G hG).2.2.1 (bAG FG G hG).2.2.2.2.1 one_pos)).1.mul (BW k m i G)).cg
      (bil_l I2 (range bnG) (BW k m i) b2 f) (fun x hx => (if_pos ⟨hi, hx⟩).trans (sc fun _ _ => skip0 ..)) rfl
  have P (G) (hG : G < xnG) (H) (hH : H < nSG) : Nr (dim m) c ρ (I2 (mul (x2 G) (b2 H)) f) (fun x => rxV m (xgr G) (bgr H) 0 (x / zn (zb m)) * PZ (zb m) (x % zn (zb m)) G H) (PE m G H) := by
    obtain ⟨-, a1, a2, a3, a4, -⟩ := xAG FG G hG; obtain ⟨-, b1, b2', -, b4, -⟩ := bAG FG H (by omega)
    --> a1 : 0 < xra (xgr G);  a2 : 0 < xfa (xgf G);  a3 : xgz G ≤ xfz (xgf G);  a4 : xfc (xgf G) < znc
    --> b1 : 0 < bra (bgr H);  b2' : 0 < bfa (bgf H);  b4 : bfc (bgf H) < znc
    refine (Nr.sum (xgz G + bgz H + 1) fun n hn => (L (rx_ok F (x := xgr G) (y := bgr H) hm (add_pos a1 b1) one_pos one_pos) (zx_ok F (x := xgf G) (y := bgf H) (n := n) hz (add_pos a2 b2')
      (by unfold zxc; split_ifs <;> assumption) (by have := s5 H hH; unfold zxk; omega))).1.mul (PC G H n)).cg ?_ (fun x _ => by rw [PZ, mul_sum]; exact sc fun _ _ => by ring) rfl
    --> ⊢ (I2 ((mul (x2 G)) (b2 H))) f = ∑ a ∈ range (xgz G + bgz H + 1), PC G H a * (I2 ((tens (atm (rxp (xgr G) (bgr H)) (rxP (xgr G) (bgr H)) (rxn (xgr G) (bgr H) 0))) (atm (zxp (xgf G) (bgf H)) (zxP (xgf G) (bgf H)) (zxn (xgf G) (bgf H) a)))) f
    have e (a b c d : S ℝ) : mul (tens a b) (tens c d) = tens (mul a c) (mul b d) := by ext; simp; /-> x✝ : ℝ × ℝ  ⊢ a.f x✝.1 * b.f x✝.2 * (c.f x✝.1 * d.f x✝.2) = a.f x✝.1 * c.f x✝.1 * (b.f x✝.2 * d.f x✝.2) -/ ring
    have r (i j) : mul (atm (xra (xgr G)) 0 i) (atm (bra (bgr H)) 0 j) = atm (xra (xgr G) + bra (bgr H)) 0 (i + j) := by
      ext; simp only [mul_f, atm_f a1, atm_f b1, atm_f (add_pos a1 b1), neg_add, add_mul, exp_add]; /-> ⊢ (x✝ - 0) ^ i * rexp (-xra (xgr G) * (x✝ - 0) ^ 2) * ((x✝ - 0) ^ j * rexp (-bra (bgr H) * (x✝ - 0) ^ 2)) = (x✝ - 0) ^ (i + j) * (rexp (-xra (xgr G) * (x✝ - 0) ^ 2) * rexp (-bra (bgr H) * (x✝ - 0) ^ 2)) -/ ring
    rw [x2, b2, e, r, mul_atm a2 b2', ← lc, lc_map]; /-> ⊢ (I2 (lc (xgz G + bgz H + 1) (pco (xfa (xgf G)) (cen (xfc (xgf G))) (xgz G) (bfa (bgf H)) (cen (bfc (bgf H))) (bgz H)) fun a => (tens (atm (xra (xgr G) + bra (bgr H)) 0 (xrd (xgr G) + brd (bgr H)))) (atm (xfa (xgf G) + bfa (bgf H)) (pce (xfa (xgf G)) (cen (xfc (xgf G))) (bfa (bgf H)) (cen (bfc (bgf H)))) a))) f = … -/ exact bil_l ..
  have Y (i) (hi : i < ni m) : Nr (dim m) c ρ (I2 (fy m i) f) (fun x => YV m i (x % zn (zb m)) (x / zn (zb m))) (∑ G ∈ range xnG, ∑ H ∈ range nSG, |YW m i G H| * PE m G H) := by
    refine (Nr.sum xnG fun G hG => Nr.sum nSG fun H hH => (P G hG H hH).mul (YW m i G H)).cg ((LinearMap.map_sum₂ ..).trans (sc fun _ _ => bil_l ..)) (fun x hx => ?_) rfl
    --> x : ℕ;  hx : x < dim m
    --> ⊢ … = ∑ a ∈ range xnG, ∑ a_1 ∈ range nSG, YW m i a a_1 * (rxV m (xgr a) (bgr a_1) 0 (x / zn (zb m)) * PZ (zb m) (x % zn (zb m)) a a_1)
    have e (z r s) : (if m = 0 then Ya i z r s else if m = 1 then Yb i z r s else Yc i z r s) = ∑ u ∈ range (xrc r), ∑ v ∈ range (brc s), YW m i (xro r + u) (bro s + v) * PZ (zb m) z (xro r + u) (bro s + v) := by
      obtain h | h | h : m = 0 ∨ m = 1 ∨ m = 2 := by have := ni_lt hi; /-> this : m < 3 -/ omega
      all_goals rw [h]; rfl
    rw [YV, if_pos ⟨hi, (dm_lt hx).2, (dm_lt hx).1⟩, ← (xA0 FG).2.1, sum_off (xA0 FG).1 fun r hr => (xAR FG r hr).1, ← s1]; refine sc fun r hr => ?_
    --> r : ℕ;  hr : r < xnR
    --> ⊢ (∑ s ∈ range nSR, rxV m r s 0 (x / zn (zb m)) * if m = 0 then Ya i (x % zn (zb m)) r s else if m = 1 then Yb i (x % zn (zb m)) r s else Yc i (x % zn (zb m)) r s) = ∑ u ∈ range (xrc r), ∑ a ∈ range (bro nSR), YW m i (xro r + u) a * (rxV m (xgr (xro r + u)) (bgr a) 0 (x / zn (zb m)) * PZ (zb m) (x % zn (zb m)) (xro r + u) a)
    simp only [e, mul_sum, sum_off (n := nSR) (bA0 FG).1 fun r hr => (bAR FG r (by omega)).1]; rw [sum_comm]
    --> ⊢ ∑ y ∈ range (xrc r), ∑ x_1 ∈ range nSR, ∑ i_1 ∈ range (brc x_1), rxV m r x_1 0 (x / zn (zb m)) * (YW m i (xro r + y) (bro x_1 + i_1) * PZ (zb m) (x % zn (zb m)) (xro r + y) (bro x_1 + i_1)) = ∑ x_1 ∈ range (xrc r), ∑ k ∈ range nSR, ∑ u ∈ range (brc k), YW m i (xro r + x_1) (bro k + u) * (rxV m (xgr (xro r + x_1)) (bgr (bro k + u)) 0 (x / zn (zb m)) * PZ (zb m) (x % zn (zb m)) (xro r + x_1) (bro k + u))
    exact sc fun u hu => sc fun s hs => sc fun v hv => by rw [(xAR FG r hr).2.2 u hu, (bAR FG s (by omega)).2.2 v hv, mul_left_comm]
  have f0 {i} (hi : i < ni m) : fb 0 m i = lc nSG (BW 0 m i) b2 := (sum_subset (range_mono s4) fun G a b => by
    --> i : ℕ;  hi : i < ni m;  G : ℕ;  a : G ∈ range bnG;  b : G ∉ range nSG  ⊢ BW 0 m i G • b2 G = 0
    rw [(kBW K m (ni_lt hi) i hi G (mem_range.1 a)).resolve_left (mt mem_range.2 b), zero_smul]).symm
  have kk (x) (hx : x < dim m) (y) (hy : y < dim m) : KK m (x / zn (zb m)) (x % zn (zb m)) (y / zn (zb m)) (y % zn (zb m)) = PHI m (eb m x) (eb m y) :=
    KK_eq F FG K hm (rge_l (dm_lt hx).1) (zge_l (dm_lt hx).2) (rge_l (dm_lt hy).1) (zge_l (dm_lt hy).2)
  have YY' (i) (hi : i < ni m) : Nr (dim m) c ρ (I2 (fy m i) f + wa * I2 (fb 1 m i) f + wb0 * I2 (fb 3 m i) f - ∑ k ∈ range (ncr m), FGp m i k * I2 (fb 2 m k) f -
      ∑ j ∈ range (ni m), KS m i j * I2 (fb 0 m j) f + 2 * (1 + keta) * PHI m (fb 0 m i) (lc (dim m) c (eb m))) (YY m · i) (YE m i) := by
    refine ((((((Y i hi).add ((B 1 i hi).mul wa)).add ((B 3 i hi).mul wb0)).sub (Nr.sum (ncr m) fun k hk => (B 2 k hk).mul (FGp m i k))).sub (Nr.sum (ni m) fun j hj => (B 0 j hj).mul (KS m i j))).add
      ((Nr.refl fun x => PHI m (fb 0 m i) (eb m x)).mul (2 * (1 + keta)))).cg (by rw [lc, bil_r]) (fun x hx => ?_) (by rw [mul_zero, add_zero, YE])
    --> x : ℕ;  hx : x < dim m
    --> ⊢ YY m x i = YV m i (x % zn (zb m)) (x / zn (zb m)) + wa * BV 1 m x i + wb0 * BV 3 m x i - ∑ a ∈ range (ncr m), FGp m i a * BV 2 m x a - ∑ a ∈ range (ni m), KS m i a * BV 0 m x a + 2 * (1 + keta) * ((PHI m) (fb 0 m i)) (eb m x)
    rw [YY, if_pos ⟨hi, hx⟩, f0 hi, lc_l (PHI m) (n := nSG) (u := b2) (v := eb m x) (f := KB m x) fun G hG => (if_pos hx).trans (KK_eq F FG K hm (rge_r (ni_lt hi) hG) (zge_r (by omega) hG) (rge_l (dm_lt hx).1) (zge_l (dm_lt hx).2))]
  have u0 {i} (hi : i < ni m) (x) : BU 0 m x i = YY m x i / 2 - YE m i ^ 2 / (4 * amw 0 m i) * BV 0 m x i := if_pos hi
  have u1 {i} (hi : i < ni m) (x) : BU 1 m x i = BV 0 m x i / 2 - BE 0 m i ^ 2 / (4 * amw 1 m i) * YY m x i := if_pos hi
  have u2 {i} (hi : i < ncr m) (x) : BU 2 m x i = (1 / 2 - BE 2 m i ^ 2 / (4 * amw 2 m i)) * BV 2 m x i := if_pos hi
  have M := kPsd K (m / 4) (by omega) (m % 4) (by omega)
  --> M : psd (dim (4 * (m / 4) + m % 4)) fun x y => if y < x then 2 * HM (4 * (m / 4) + m % 4) x y else if y = x then HM (4 * (m / 4) + m % 4) x y else 0
  --> ⊢ (long)
  rw [Nat.div_add_mod] at M
  --> M : psd (dim m) fun x y => if y < x then 2 * HM m x y else if y = x then HM m x y else 0  ⊢ (long)
  have M := psd_tri M (fun x hx y hy => by
    --> x : ℕ;  hx : x < dim m;  y : ℕ;  hy : y < dim m  ⊢ HM m x y = HM m y x
    rw [HM, HM, sy x hx y hy, kk x hx y hy, kk y hy x hx, PHI_symm, kdl, kdl, if_congr (eq_comm (a := x) (b := y)) rfl rfl]
    refine congrArg₂ (· + ·) (congrArg₂ (· + ·) (congrArg₂ (· + ·) (congrArg (_ + ·) (sc fun i hi => ?_)) (sc fun k hk => ?_)) (sc fun _ _ => mul_comm ..)) rfl
    --> i : ℕ;  hi : i < ni m
    --> ⊢ BV 0 m x i * BU 0 m y i + YY m x i * BU 1 m y i = BV 0 m y i * BU 0 m x i + YY m y i * BU 1 m x i
    · simp only [u0 hi, u1 hi]; /-> ⊢ BV 0 m x i * (YY m y i / 2 - YE m i ^ 2 / (4 * amw 0 m i) * BV 0 m y i) + YY m x i * (BV 0 m y i / 2 - BE 0 m i ^ 2 / (4 * amw 1 m i) * YY m y i) = BV 0 m y i * (YY m x i / 2 - YE m i ^ 2 / (4 * amw 0 m i) * BV 0 m x i) + YY m y i * (BV 0 m x i / 2 - BE 0 m i ^ 2 / (4 * amw 1 m i) * YY m x i) -/ ring
    --> k : ℕ;  hk : k < ncr m  ⊢ BV 2 m x k * BU 2 m y k = BV 2 m y k * BU 2 m x k
    · simp only [u2 hk]; ring) c
  --> M : 0 ≤ quad (dim m) (HM m) c  ⊢ (long)
  unfold HM at M
  --> M : 0 ≤ quad (dim m) (fun x y => HV m (x / zn (zb m)) (x % zn (zb m)) (y / zn (zb m)) (y % zn (zb m)) - (1 + keta) * KK m (x / zn (zb m)) (x % zn (zb m)) (y / zn (zb m)) (y % zn (zb m)) + ∑ i ∈ range (ni m), (BV 0 m x i * BU 0 m y i + YY m x i * BU 1 m y i) + ∑ k ∈ range (ncr m), BV 2 m x k * BU 2 m y k + ∑ n ∈ range (nzv m), zvec m x n * zvec m y n + (shf - 4 * gam * tau) * kdl x y) c
  --> ⊢ (long)
  rw [quad_add, quad_add, quad_add, quad_add, quad_sub, quad_mul, quad_mul, quad_sum, quad_sum, quad_sum, quad_cg kk, quad_lc, sc (n := nzv m) fun n _ => by rw [quad_out, ← sq],
    sc (n := ni m) fun i hi => quad_cg (fun x _ y _ => by rw [u0 hi, u1 hi]) c, sc (n := ncr m) fun i hi => quad_cg (fun x _ y _ => by rw [u2 hi]) c] at M
  have A1 := sle fun i (hi : i < ni m) => (B 0 i hi).prod (YY' i hi) (am 0 (by omega) i hi) (am 1 (by omega) i hi)
  have A2 := sle fun k (hk : k < ncr m) => (B 2 k hk).sq (am 2 (by omega) k hk)
  --> A2 : ∑ i ∈ range (ncr m), quad (dim m) (fun i_1 j => BV 2 m i_1 i * ((1 / 2 - BE 2 m i ^ 2 / (4 * amw 2 m i)) * BV 2 m j i)) c ≤ ∑ i ∈ range (ncr m), ((I2 (fb 2 m i)) f ^ 2 / 2 + (amw 2 m i + BE 2 m i ^ 2 / 2) * ρ ^ 2)
  --> ⊢ (long)
  obtain ⟨d, hd⟩ : ∃ d : ℕ → ℝ, ∀ i, I2 (fb 0 m i) f = d i := ⟨_, fun _ => rfl⟩
  simp only [hd] at A1 ⊢
  --> ⊢ 0 ≤ … + ((∑ k ∈ range (ncr m), (I2 (fb 2 m k)) f ^ 2 / 2 + ∑ x ∈ range (ni m), d x * ((I2 (fy m x)) f + wa * (I2 (fb 1 m x)) f + wb0 * (I2 (fb 3 m x)) f - ∑ k ∈ range (ncr m), FGp m x k * (I2 (fb 2 m k)) f) - quad (ni m) (EE m) fun i => d i) - ((PHI m) (f - lc (ni m) (fun i => d i) (fb 0 m))) (f - lc (ni m) (fun i => d i) (fb 0 m)) + ∑ x ∈ range (nzv m), (∑ x_1 ∈ range (dim m), c x_1 * zvec m x_1 x) ^ 2)
  rw [sum_add_distrib, ← sum_mul] at A1 A2
  --> A2 : … ≤ ∑ x ∈ range (ncr m), (I2 (fb 2 m x)) f ^ 2 / 2 + (∑ i ∈ range (ncr m), (amw 2 m i + BE 2 m i ^ 2 / 2)) * ρ ^ 2
  have ks : ∑ i ∈ range (ni m), d i * ∑ j ∈ range (ni m), KS m i j * d j = quad (ni m) (EE m) d + (1 + keta) * PHI m (lc (ni m) d (fb 0 m)) (lc (ni m) d (fb 0 m)) := by
    rw [← quad_lc, ← quad_mul, ← quad_add]; refine sc fun i hi => (mul_sum ..).trans (sc fun j hj => ?_)
    --> i : ℕ;  hi : i < ni m;  j : ℕ;  hj : j < ni m
    --> ⊢ d i * (KS m i j * d j) = d i * (fun i j => EE m i j + (1 + keta) * ((PHI m) (fb 0 m i)) (fb 0 m j)) i j * d j
    beta_reduce
    --> ⊢ d i * (KS m i j * d j) = d i * (EE m i j + (1 + keta) * ((PHI m) (fb 0 m i)) (fb 0 m j)) * d j
    rw [← mul_assoc, KS, f0 hi, f0 hj, lc_l (PHI m) (n := nSG) (u := b2) fun G hG => lc_r _ (u := b2) (c := BW 0 m j) (f := KBB m G) fun H hH => KK_eq F FG K hm (rge_r (ni_lt hi) hG) (zge_r (by omega) hG) (rge_r (ni_lt hi) hH) (zge_r (by omega) hH)]
  rw [sc (f := fun i => d i * (_ - _ + _)) fun i _ => by rw [mul_add (d i), mul_sub (d i), mul_left_comm (d i)], sum_add_distrib, sum_sub_distrib, ks, ← mul_sum, lc_l (PHI m) fun _ _ => rfl] at A1
  generalize lc (ni m) d (fb 0 m) = p at A1 ⊢
  --> p : F2  ⊢ 0 ≤ … + (… - ((PHI m) (f - p)) (f - p) + …)
  have Φ : PHI m (f - p) (f - p) ≤ (1 + keta) * PHI m (lc (dim m) c (eb m) - p) (lc (dim m) c (eb m) - p) + (1 + 1 / keta) * ρ ^ 2 * KTail m := by
    rw [PHI_eq, PHI_eq]; refine SF_le F K m (χ := fun h n p => rFN h (n + n) * zFE (zb m) h p + rFE m h n * zFN h (p + p)) fun h hh n hn k hk => ?_
    --> h : ℕ;  hh : h < nH;  n : ℕ;  hn : n < hsN h + 2;  k : ℕ;  hk : k < hsN h + 2
    --> ⊢ (I2 ((tens (rft h n)) (zft h k))) (f - p) * (I2 ((tens (rft h n)) (zft h k))) (f - p) ≤ (1 + keta) * ((I2 ((tens (rft h n)) (zft h k))) (lc (dim m) c (eb m) - p) * (I2 ((tens (rft h n)) (zft h k))) (lc (dim m) c (eb m) - p)) + (1 + 1 / keta) * ρ ^ 2 * (rFN h (n + n) * zFE (zb m) h k + rFE m h n * zFN h (k + k))
    have a := (L (A := rft h n) (B := zft h k) (rfeat F hm hh hn) (zfeat F hz hh hk)).2
    --> a : (I2 ((tens (rft h n)) (zft h k))) (f - lc (dim m) (fun x => c x) (eb m)) ^ 2 ≤ (rFN h (n + n) * zFE (zb m) h k + rFE m h n * zFN h (k + k)) * ρ ^ 2
    have b := Pos.split (B := rk1 (I2 (tens (rft h n) (zft h k)))) ⟨fun _ _ => mul_comm (I2 _ _) _, fun _ => mul_self_nonneg (I2 _ _)⟩ η0 (lc (dim m) c (eb m) - p) (f - lc (dim m) c (eb m))
    --> b : ((rk1 (I2 ((tens (rft h n)) (zft h k)))) (lc (dim m) c (eb m) - p + (f - lc (dim m) c (eb m)))) (lc (dim m) c (eb m) - p + (f - lc (dim m) c (eb m))) ≤ (1 + keta) * ((rk1 (I2 ((tens (rft h n)) (zft h k)))) (lc (dim m) c (eb m) - p)) (lc (dim m) c (eb m) - p) + (1 + 1 / keta) * ((rk1 (I2 ((tens (rft h n)) (zft h k)))) (f - lc (dim m) c (eb m))) (f - lc (dim m) c (eb m))
    simp only [rk1_eq, sub_add_sub_cancel'] at b
    --> b : (I2 ((tens (rft h n)) (zft h k))) (f - p) * (I2 ((tens (rft h n)) (zft h k))) (f - p) ≤ (1 + keta) * ((I2 ((tens (rft h n)) (zft h k))) (lc (dim m) c (eb m) - p) * (I2 ((tens (rft h n)) (zft h k))) (lc (dim m) c (eb m) - p)) + (1 + 1 / keta) * ((I2 ((tens (rft h n)) (zft h k))) (f - lc (dim m) c (eb m)) * (I2 ((tens (rft h n)) (zft h k))) (f - lc (dim m) c (eb m)))
    linear_combination b + mul_le_mul_of_nonneg_left a (show 0 ≤ 1 + 1 / keta by positivity)
  rw [LinearMap.map_sub₂ _ (lc ..), map_sub _ (lc ..), map_sub _ (lc ..), PHI_symm m (lc ..) p] at Φ
  --> Φ : ((PHI m) (f - p)) (f - p) ≤ (1 + keta) * (((PHI m) (lc (dim m) c (eb m))) (lc (dim m) c (eb m)) - ((PHI m) p) (lc (dim m) c (eb m)) - (((PHI m) p) (lc (dim m) c (eb m)) - ((PHI m) p) p)) + (1 + 1 / keta) * ρ ^ 2 * KTail m
  have bs : quad (dim m) kdl c ≤ I2 f f := le_of_eq_of_le (sc fun x hx => by rw [← eb, hc]; simp [kdl_eq, dl, hx, sq]) ((e2_orth (rorth F hm) (zorth F hz)).bessel I2_pos f)
  linear_combination M + Q + A1 + A2 + Φ + mul_le_mul_of_nonneg_right (kBud K m hm) (sq_nonneg ρ) + mul_le_mul_of_nonneg_left bs (sub_nonneg.2 sh)
end HF
end
end

-- Module Low
def Low.Facts : Prop :=
  (((0 : ℝ) < (Numerics.«kkap»)) ∧ (((Numerics.«io» (0 : ℕ)) = (0 : ℕ)) ∧ (((Numerics.«io» (23 : ℕ)) = (Numerics.«nI»)) ∧ (∀ «j» : ℕ, «j» < (23 : ℕ) → ((Numerics.«io» («j» + (1 : ℕ))) = ((Numerics.«io» «j») + (Numerics.«ni» (Numerics.«wm» «j»)))))))) ∧
  (∀ «t» : ℕ, «t» < … (the rest restates the numerics in Lean)
section
noncomputable section
namespace HF
open QM Finset Numerics Real
facts lIo lUt lSh lR1 lR2 lSw lLoc lShb lDens lEE lNuc of Low.Facts
def ug (t : ℕ) : F3 := xf (ut t)
def uf (k : ℕ) : F3 := lc nU (uxc k) ug
def gp (I : ℕ) : F3 := lc nS (gph I) bf
def wf (j I : ℕ) : F3 := lc xnT (fit j I) xf
def FW : Bil F3 := ∑ m ∈ range 4, ∑ k ∈ range (crho m), (rk1 (ip (Fn m 0 k)) + rk1 (ip (Fn m 1 k)))
def VV : Bil F3 := wa • T - FW + (wb0 • ip + J (uf 0).f)
def nuf : F3 := ∑ c ∈ range 4, lc 11 (nqq c) fun k => gau (nqa k) (pt 0 (nucz c))
def sig : F3 := nuf + (1 / (2 * π)) • Kin (lc nU uhar ug)
theorem FW_eq (u v) : FW u v = ∑ m ∈ range 4, ∑ k ∈ range (crho m), (ip (Fn m 0 k) u * ip (Fn m 0 k) v + ip (Fn m 1 k) u * ip (Fn m 1 k) v) := by
  simp only [FW, LinearMap.sum_apply, LinearMap.add_apply, rk1_eq]
theorem VV_eq (u v) : VV u v = wa * T u v - FW u v + (wb0 * ip u v + J (uf 0).f u v) := by rw [VV]; /-> ⊢ ((wa • T - FW + (wb0 • ip + J (S.f (uf 0)))) u) v = … -/ bsimp
theorem FW_wave (u v) : FW u v = ∑ j ∈ range 23, ∑ k ∈ range (ncr (wm j)), ip (Fn (wm j) (we j) k) u * ip (Fn (wm j) (we j) k) v := by
  have z (k) : Fn 0 1 k = 0 := by simp [Fn, chi, lc, hco]
  have this (h : ℕ → ℕ → ℕ → ℝ) (z : ∀ k, h 0 1 k = 0) : ∑ m ∈ range 4, ∑ k ∈ range (crho m), (h m 0 k + h m 1 k) = ∑ j ∈ range 23, ∑ k ∈ range (ncr (wm j)), h (wm j) (we j) k := by
    simp [sum_range_succ, wm, we, ncr, z, sum_add_distrib]; ring
  exact (FW_eq u v).trans (this (fun m e k => ip (Fn m e k) u * ip (Fn m e k) v) fun k => by simp only [z, map_zero, LinearMap.zero_apply, mul_zero])
theorem J_ip (w u v : F3) : J w.f u v = ip w (mul u v) := by rw [J_def w.weight, ip_def]; /-> ⊢ ∫ (x : Space), S.f w x * (S.f u x * S.f v x) = ∫ (x : Space), S.f w x * ((mul u) v).f x -/ rfl
theorem J_rot (w u v : F3) : J w.f u v = J v.f w u := by rw [J_def w.weight, J_def v.weight]; /-> ⊢ ∫ (x : Space), S.f w x * (S.f u x * S.f v x) = ∫ (x : Space), S.f v x * (S.f w x * S.f u x) -/ exact ic fun _ => by ring
theorem J_lc (n c) (w : ℕ → F3) (u v : F3) : J (lc n c w).f u v = ∑ t ∈ range n, c t * J (w t).f u v := by simp only [J_ip, lc, bil_l]
theorem tri_ip {a b c : ℝ} (ha : 0 < a) (hb : 0 < b) (hc : 0 < c) (A B C i j k) : tri a A i b B j c C k 0 = ip (atm c C k) (mul (atm a A i) (atm b B j)) := by
  rw [← tri_eq ha hb hc.le, ip_def]; /-> ⊢ ∫ (x : ℝ), (x - C) ^ k * gs c C x * rexp (2 * 0 * (x - C)) * ((atm a A i).f x * (atm b B j).f x) = ∫ (x : ℝ), (atm c C k).f x * ((mul (atm a A i)) (atm b B j)).f x -/ exact ic fun x => by simp [atm_f hc, gs]
theorem green' (u w : F3) : DC u ((1 / (2 * π)) • Kin w) = ip w u := by rw [map_smul, green, ip_symm, smul_eq_mul]; /-> ⊢ 1 / (2 * π) * (2 * π * (ip w) u) = (ip w) u -/ field_simp
theorem fit_le {κ : ℝ} (h : 0 < κ) (φ p u w : F3) : DC (mul φ u) (mul φ u) ≤ 2 * J u.f w φ + (1 + 1 / κ) * DC (mul φ p) (mul φ p) +
    (1 / (2 * PI * κ) * T w w - 2 * (1 + 1 / κ) * J φ.f w p) + (1 + κ) * DC (mul φ (u - p)) (mul φ (u - p)) := by
  have g := fun x => green' x w
  --> g : ∀ (x : F3), (DC x) ((1 / (2 * π)) • Kin w) = (ip w) x
  have t : ip w ((1 / (2 * π)) • Kin w) = 1 / (2 * π) * T w w := by rw [map_smul, ip_symm]; /-> ⊢ (1 / (2 * π)) • (ip (Kin w)) w = 1 / (2 * π) * (T w) w -/ rfl
  generalize (1 / (2 * π)) • Kin w = k at *
  --> k : F3;  g : ∀ (x : F3), (DC x) k = (ip w) x;  t : (ip w) k = 1 / (2 * π) * (T w) w
  have s := DC_pos.split h (mul φ (u - p)) (mul φ p - k)
  --> s : (DC ((mul φ) (u - p) + ((mul φ) p - k))) ((mul φ) (u - p) + ((mul φ) p - k)) ≤ (1 + κ) * (DC ((mul φ) (u - p))) ((mul φ) (u - p)) + (1 + 1 / κ) * (DC ((mul φ) p - k)) ((mul φ) p - k)
  rw [show mul φ (u - p) + (mul φ p - k) = mul φ u - k by simp] at s
  --> s : (DC ((mul φ) u - k)) ((mul φ) u - k) ≤ …
  rw [← J_rot w φ u, J_symm φ.f, J_rot φ p w, J_ip, J_ip, PI_eq]
  --> ⊢ (DC ((mul φ) u)) ((mul φ) u) ≤ 2 * (ip w) ((mul φ) u) + … + (1 / (2 * π * κ) * (T w) w - 2 * (1 + 1 / κ) * (ip w) ((mul φ) p)) + …
  generalize mul φ (u - p) = q at *
  --> q : S Space
  --> s : (DC ((mul φ) u - k)) ((mul φ) u - k) ≤ (1 + κ) * (DC q) q + (1 + 1 / κ) * (DC ((mul φ) p - k)) ((mul φ) p - k)
  --> ⊢ (DC ((mul φ) u)) ((mul φ) u) ≤ … + (1 + κ) * (DC q) q
  bsimp at s; simp only [DC_pos.symm k (mul _ _), g, t] at s; /-> s : (DC ((mul φ) u)) ((mul φ) u) - (ip w) ((mul φ) u) - ((ip w) ((mul φ) u) - 1 / (2 * π) * (T w) w) ≤ (1 + κ) * (DC q) q + (1 + 1 / κ) * ((DC ((mul φ) p)) ((mul φ) p) - (ip w) ((mul φ) p) - ((ip w) ((mul φ) p) - 1 / (2 * π) * (T w) w)) -/ linear_combination s
theorem gau_hi {a : ℝ} (ha : 0 < a) (A : Space) (u : F3) : HI (fun x => u.f x * (vol a * softCoulomb √a ‖x - A‖)) (DC u (gau a A)) :=
  HI.cg ⟨int_pot _ _, (DC_pot _ _).symm⟩ (fun x => congrArg _ ((gc_hi ha A x).e.symm.trans (ic fun y => by rw [gau_f ha]; rfl))) rfl
theorem gau_DC {a b : ℝ} (ha : 0 < a) (hb : 0 < b) (A B : Space) : DC (gau a A) (gau b B) = vol a * vol b * softCoulomb √(a * b / (a + b)) ‖A - B‖ := by
  have p : 0 < a * b / (a + b) := by positivity
  have h := hermiteGauss_interaction (l := 0) (m := 0) (P := A) (Q := B) ha hb HermiteGaussian.weight_coulomb
  --> h : ∫ (x : Space) (y : Space), hermiteGauss a 0 (A - x) * hermiteGauss b 0 (B - y) * (1 / ‖x - y‖) = (-1) ^ (0 0 + 0 1 + 0 2) * √(π / (a + b)) ^ 3 * ∫ (x : Space), 1 / ‖x - B‖ * hermiteGauss (a * b / (a + b)) (0 + 0) (A - x)
  have g := (gc_hi p A B).e
  --> g : ∫ (x : Space), 1 / ‖x - B‖ * g3 (a * b / (a + b)) A x = √(π / (a * b / (a + b))) ^ 3 * softCoulomb √(a * b / (a + b)) ‖B - A‖
  simp only [g3] at g
  --> g : ∫ (x : Space), 1 / ‖x - B‖ * rexp (-(a * b / (a + b)) * ‖x - A‖ ^ 2) = …
  simp only [add_zero, hermiteGauss_zero, norm_sub_rev A, norm_sub_rev B, Pi.zero_apply, pow_zero, one_mul, mul_one_div] at h
  --> h : ∫ (x : Space) (y : Space), rexp (-a * ‖x - A‖ ^ 2) * rexp (-b * ‖y - B‖ ^ 2) / ‖x - y‖ = √(π / (a + b)) ^ 3 * ∫ (x : Space), 1 / ‖x - B‖ * rexp (-(a * b / (a + b)) * ‖x - A‖ ^ 2)
  simp only [DC_def, gau_f ha, gau_f hb]; rw [h, g, norm_sub_rev B, ← mul_assoc, vol, vol, PI_eq, ← mul_pow, ← mul_pow, ← sqrt_mul (by positivity), ← sqrt_mul (by positivity)]
  --> ⊢ √(π / (a + b) * (π / (a * b / (a + b)))) ^ 3 * … = √(π / a * (π / b)) ^ 3 * softCoulomb √(a * b / (a + b)) ‖A - B‖
  congr 3; /-> ⊢ π / (a + b) * (π / (a * b / (a + b))) = π / a * (π / b) -/ field_simp
theorem cfq_eq {q j f} (h : HasW j q f) {a : ℝ} (ha : 0 < a) (C n k) : cfq q a C j n k = I2 (tens (atm a 0 n) (atm a C k)) f := by
  rw [← (I2_hi _ _).e]; /-> ⊢ cfq q a C j n k = ∫ (x : ℝ × ℝ), om 1 x.1 * (S.f ((tens (atm a 0 n)) (atm a C k)) x * S.f f x) -/ exact ic fun p => by simp only [h p, tens_f, atm_f ha, gs, sub_zero]; /-> p : ℝ × ℝ  ⊢ om 1 p.1 * (p.1 ^ n * rexp (-a * p.1 ^ 2) * ((p.2 - C) ^ k * rexp (-a * (p.2 - C) ^ 2))) * S.f f p = om 1 p.1 * (p.1 ^ n * rexp (-a * p.1 ^ 2) * ((p.2 - C) ^ k * rexp (-a * (p.2 - C) ^ 2)) * S.f f p) -/ ring
theorem gp_eq (I) : gp I = lc (nO 2) (Cg · I) (orb 2) := (lc_lc (nO 2) nS (Cg · I) (oc 2) bf).symm
theorem orb_eq (j) : orb 2 j = lc nI (Cg j) ph := (lc_cg (fun _ _ => if_pos rfl) fun _ _ => rfl).trans (lc_lc nI nS (Cg j) phi bf).symm

variable (FF : Fac.Facts) (FG : Gto.Facts) (K : Blk.Facts) (F : Low.Facts)
include F in
theorem ug_eq {t} (ht : t < nU) : ug t = sep (atm (uga (ugr t)) 0 0) (atm (uga (ugr t)) 0 0) (atm (uza t) (cen (uzc t)) 0) := by
  obtain ⟨-, a, b, c, d, e, f⟩ := lUt F t ht; /-> a : xA (ut t) = uga (ugr t);  b : xB (ut t) = uza t;  c : xfc (xgf (xtg (ut t))) = uzc t;  d : xpx (ut t) = 0;  e : xpy (ut t) = 0;  f : xpz (ut t) = 0 -/ exact sep_cg a b (congrArg cen c) d e f
include F in
theorem uf_eq (k) : uf k = lc xnT (ux k) xf := by unfold ux; rw [lc_sum]; /-> ⊢ uf k = ∑ i ∈ range nU, lc xnT (fun x => if ut i = x then uxc k i else 0) xf -/ exact sc fun t ht => (lc_one (lUt F t ht).1 _ _).symm
include FF F
theorem ug_f {t} (ht : t < nU) (x) : (ug t).f x = exp (-(uga (ugr t) * (x 0 ^ 2 + x 1 ^ 2) + uza t * (x 2 - cen (uzc t)) ^ 2)) := by
  have b : 0 < uza t := (zaU FF t ht).1
  have a : 0 < uga (ugr t) := (raU FF _ (zaU FF t ht).2.2).1
  rw [ug_eq F ht, sep_f, atm_f a, atm_f a, atm_f b]; simp only [pow_zero, one_mul, ← exp_add]; congr 1; /-> ⊢ -uga (ugr t) * (x.ofLp 0 - 0) ^ 2 + -uga (ugr t) * (x.ofLp 1 - 0) ^ 2 + -uza t * (x.ofLp 2 - cen (uzc t)) ^ 2 = -… -/ ring
theorem ug_rad {t} (ht : t < nU) (h : uga (ugr t) = uza t) (x) : (ug t).f x = exp (-uza t * ‖x - pt 0 (cen (uzc t))‖ ^ 2) := by
  rw [ug_f FF F ht, h, nsq, pt0, pt1, pt2]; congr 1; /-> ⊢ -(uza t * (x.ofLp 0 ^ 2 + x.ofLp 1 ^ 2) + uza t * (x.ofLp 2 - cen (uzc t)) ^ 2) = -uza t * ((x.ofLp 0 - 0) ^ 2 + (x.ofLp 1 - 0) ^ 2 + (x.ofLp 2 - cen (uzc t)) ^ 2) -/ ring
theorem nuc_le (u : F3) : J Vn u u ≤ 8 * (∑ c ∈ range 4, nYH c) * T u u + 4 * nBB * ip u u + ∑ t ∈ range nU, unuc t * J (ug t).f u u + DC (mul u u) nuf := by
  obtain ⟨-, a0, z, R⟩ := lNuc F
  --> a0 : ∀ k < 11, 0 < nqa k;  z : ∀ t < nU, unuc t = 0 ∨ uzc t < 4 ∧ uga (ugr t) = uza t
  --> R : ∀ c < 4, 0 < nYH c ∧ ∀ i < 4500 + 1, -nBB ≤ ∑ k ∈ range 7, cut k (qm_below_poles (nYH c) (-nucq c) 6 (msh 1e-9 1.008 4500 i) (msh 1e-9 1.008 4500 (i + 1)) k + ∑ j ∈ range nU, qm_below_gaussian (if uzc j = c then unuc j else 0) (uza j) 6 (msh 1e-9 1.008 4500 i) (msh 1e-9 1.008 4500 (i + 1)) k + ∑ j ∈ range 11, qm_below_soft (nqq c j * vol (nqa j)) (√(nqa j)) 6 (msh 1e-9 1.008 4500 i) (msh 1e-9 1.008 4500 (i + 1)) k)
  have H (c) (hc : c < 4) : nucq c * J (fun x => 1 / ‖x - pt 0 (nucz c)‖) u u ≤ nYH c * (8 * T u u) + nBB * ip u u + ∑ t ∈ range nU, (if uzc t = c then unuc t else 0) * J (ug t).f u u +
      ∑ k ∈ range 11, nqq c k * DC (mul u u) (gau (nqa k) (pt 0 (nucz c))) := by
    have := HI.ae ((HI.J (w_coul (pt 0 (nucz c))) u u).mul (nucq c)) (((((HI.J (w_hardy (pt 0 (nucz c))) u u).mul (nYH c)).add ((HI.ip u u).mul nBB)).add
      (HI.sum (range nU) fun t _ => (HI.J (ug t).weight u u).mul (if uzc t = c then unuc t else 0))).add (HI.sum (range 11) fun k hk => (gau_hi (a0 k (mem_range.1 hk)) (pt 0 (nucz c)) (mul u u)).mul (nqq c k)))
      ((Measure.ae_ne _ (pt 0 (nucz c))).mono fun x hx => by
        --> x : Space;  hx : x ≠ pt 0 (nucz c)
        --> ⊢ nucq c * (1 / ‖x - pt 0 (nucz c)‖ * (S.f u x * S.f u x)) ≤ nYH c * (1 / ‖x - pt 0 (nucz c)‖ ^ 2 * (S.f u x * S.f u x)) + nBB * (S.f u x * S.f u x) + ∑ i ∈ range nU, (if uzc i = c then unuc i else 0) * (S.f (ug i) x * (S.f u x * S.f u x)) + ∑ i ∈ range 11, nqq c i * (((mul u) u).f x * (vol (nqa i) * softCoulomb √(nqa i) ‖x - pt 0 (nucz c)‖))
        have := mul_le_mul_of_nonneg_right (rad_le (R c hc).2 (.inl (R c hc).1) (fun t ht => (zaU FF t ht).1.le) (norm_sub_pos_iff.2 hx)) (mul_self_nonneg (u.f x))
        --> this : -nBB * (S.f u x * S.f u x) ≤ (nYH c / ‖x - pt 0 (nucz c)‖ ^ 2 + -nucq c / ‖x - pt 0 (nucz c)‖ + ∑ j ∈ range nU, (if uzc j = c then unuc j else 0) * rexp (-uza j * ‖x - pt 0 (nucz c)‖ ^ 2) + ∑ j ∈ range 11, nqq c j * vol (nqa j) * softCoulomb √(nqa j) ‖x - pt 0 (nucz c)‖) * (S.f u x * S.f u x)
        rw [sc (n := nU) (g := fun t => (if uzc t = c then unuc t else 0) * exp (-uza t * ‖x - pt 0 (nucz c)‖ ^ 2) * (u.f x * u.f x)) fun t ht => by
            --> t : ℕ;  ht : t < nU
            --> ⊢ (if uzc t = c then unuc t else 0) * (S.f (ug t) x * (S.f u x * S.f u x)) = (if uzc t = c then unuc t else 0) * rexp (-uza t * ‖x - pt 0 (nucz c)‖ ^ 2) * (S.f u x * S.f u x)
            rcases z t ht with h | h
            --> h : unuc t = 0
            · simp only [h, ite_self, zero_mul]
            --> h : uzc t < 4 ∧ uga (ugr t) = uza t
            split_ifs with k
            --> k : uzc t = c  ⊢ unuc t * … = unuc t * … * (S.f u x * S.f u x)
            · rw [ug_rad FF F ht h.2, k, cen, if_pos hc, mul_assoc]
            --> k : ¬uzc t = c
            --> ⊢ 0 * (S.f (ug t) x * (S.f u x * S.f u x)) = 0 * rexp (-uza t * ‖x - pt 0 (nucz c)‖ ^ 2) * (S.f u x * S.f u x)
            · simp only [zero_mul],
          sc (n := 11) (g := fun k => nqq c k * vol (nqa k) * softCoulomb √(nqa k) ‖x - pt 0 (nucz c)‖ * (u.f x * u.f x)) fun k _ => by rw [mul_f]; ring, ← sum_mul, ← sum_mul]
        --> ⊢ … ≤ … + (∑ i ∈ range nU, (if uzc i = c then unuc i else 0) * rexp (-uza i * ‖x - pt 0 (nucz c)‖ ^ 2)) * (S.f u x * S.f u x) + (∑ i ∈ range 11, nqq c i * vol (nqa i) * …) * (S.f u x * S.f u x)
        linear_combination this)
    --> this : nucq c * ((J fun x => 1 / ‖x - pt 0 (nucz c)‖) u) u ≤ nYH c * ((J fun x => 1 / ‖x - pt 0 (nucz c)‖ ^ 2) u) u + nBB * (ip u) u + ∑ i ∈ range nU, (if uzc i = c then unuc i else 0) * ((J (S.f (ug i))) u) u + ∑ i ∈ range 11, nqq c i * (DC ((mul u) u)) (gau (nqa i) (pt 0 (nucz c)))
    linarith [mul_le_mul_of_nonneg_left (hardy8 (pt 0 (nucz c)) u) (R c hc).1.le]
  rw [funext Vn_eq, J_sum _ fun c _ => (w_coul _).const_mul _, sc fun c _ => J_mul (w_coul _) ..]
  --> ⊢ ∑ i ∈ range 4, nucq i * ((J fun x => 1 / ‖x - pt 0 (nucz i)‖) u) u ≤ …
  refine (sle H).trans_eq ?_
  --> ⊢ ∑ i ∈ range 4, (nYH i * (8 * (T u) u) + nBB * (ip u) u + ∑ t ∈ range nU, (if uzc t = i then unuc t else 0) * ((J (S.f (ug t))) u) u + ∑ k ∈ range 11, nqq i k * (DC ((mul u) u)) (gau (nqa k) (pt 0 (nucz i)))) = …
  rw [sum_add_distrib, sum_add_distrib, sum_add_distrib, ← sum_mul, sum_comm (t := range nU), nuf, map_sum, sum_const, card_range]
  --> ⊢ (∑ i ∈ range 4, nYH i) * (8 * (T u) u) + 4 • (nBB * (ip u) u) + ∑ y ∈ range nU, ∑ x ∈ range 4, (if uzc y = x then unuc y else 0) * ((J (S.f (ug y))) u) u + ∑ x ∈ range 4, ∑ k ∈ range 11, nqq x k * (DC ((mul u) u)) (gau (nqa k) (pt 0 (nucz x))) = … + ∑ x ∈ range 4, (DC ((mul u) u)) (lc 11 (nqq x) fun k => gau (nqa k) (pt 0 (nucz x)))
  refine congrArg₂ (· + ·) (congrArg₂ (· + ·) (by ring) (sc fun t ht => ?_)) (sc fun _ _ => (bil_r ..).symm)
  --> t : ℕ;  ht : t < nU
  --> ⊢ ∑ x ∈ range 4, (if uzc t = x then unuc t else 0) * ((J (S.f (ug t))) u) u = unuc t * ((J (S.f (ug t))) u) u
  rw [← sum_mul]; congr 1; /-> ⊢ (∑ i ∈ range 4, if uzc t = i then unuc t else 0) = unuc t -/ rcases z t ht with h | h <;> simp [h]
include FG
theorem sig_eq : DC sig sig = ehart := by
  obtain ⟨-, a0, -⟩ := lNuc F
  --> a0 : ∀ k < 11, 0 < nqa k
  rw [ehart, lc_l T (n := nU) (c := uhar) (u := ug) fun t ht => lc_r T (n := nU) (c := uhar) (u := ug) fun u hu => xT_eq FG (lUt F t ht).1 (lUt F u hu).1,
    sc (n := 4) fun c _ => lc_lin (DC.flip nuf + (2 : ℝ) • ip.flip (lc nU uhar ug)) (n := 11) (c := nqq c) (u := fun k => gau (nqa k) (pt 0 (nucz c))) fun k hk => ?_, ← map_sum, ← nuf, sig]
  --> ⊢ (DC (nuf + (1 / (2 * π)) • Kin (lc nU uhar ug))) (nuf + (1 / (2 * π)) • Kin (lc nU uhar ug)) = ((LinearMap.flip DC) nuf + 2 • (LinearMap.flip ip) (lc nU uhar ug)) nuf + (T (lc nU uhar ug)) (lc nU uhar ug) / (2 * PI)
  · generalize nuf = n; generalize lc nU uhar ug = w
    --> n w : F3
    --> ⊢ (DC (n + (1 / (2 * π)) • Kin w)) (n + (1 / (2 * π)) • Kin w) = ((LinearMap.flip DC) n + 2 • (LinearMap.flip ip) w) n + (T w) w / (2 * PI)
    rw [map_add (DC _), green', LinearMap.map_add₂, DC_pos.symm (_ • _), green']; bsimp; simp only [LinearMap.flip_apply, ip_symm w, T_kin, PI_eq]; /-> ⊢ (DC n) n + (ip n) w + ((ip n) w + 1 / (2 * π) * (ip (Kin w)) w) = (DC n) n + 2 * (ip n) w + (ip (Kin w)) w / (2 * π) -/ ring
  --> c : ℕ;  x✝ : c < 4;  k : ℕ;  hk : k < 11
  --> ⊢ ∑ d ∈ range 4, ∑ l ∈ range 11, nqq d l * nhc c k d l + 2 * ∑ t ∈ range nU, uhar t * (tri (nqa k) 0 0 (uga (ugr t)) 0 0 0 0 0 0 * tri (nqa k) 0 0 (uga (ugr t)) 0 0 0 0 0 0 * tri (nqa k) (nucz c) 0 (uza t) (cen (uzc t)) 0 0 0 0 0) = ((LinearMap.flip DC) nuf + 2 • (LinearMap.flip ip) (lc nU uhar ug)) (gau (nqa k) (pt 0 (nucz c)))
  rw [LinearMap.add_apply, LinearMap.smul_apply, LinearMap.flip_apply, LinearMap.flip_apply, nuf, map_sum]
  --> ⊢ … = ∑ x ∈ range 4, (DC (gau (nqa k) (pt 0 (nucz c)))) (lc 11 (nqq x) fun k => gau (nqa k) (pt 0 (nucz x))) + 2 • (ip (gau (nqa k) (pt 0 (nucz c)))) (lc nU uhar ug)
  refine congrArg₂ (· + 2 * ·) (sc fun d _ => lc_r _ fun l hl => ?_) (lc_r _ fun t ht => ?_)
  --> d : ℕ;  x✝ : d < 4;  l : ℕ;  hl : l < 11
  --> ⊢ nhc c k d l = (DC (gau (nqa k) (pt 0 (nucz c)))) (gau (nqa l) (pt 0 (nucz d)))
  · rw [gau_DC (a0 k hk) (a0 l hl), softCoulomb_eq_boys, nsq]; /-> ⊢ nhc c k d l = vol (nqa k) * vol (nqa l) * (2 * √(nqa k * nqa l / (nqa k + nqa l)) / √π * boys 0 (√(nqa k * nqa l / (nqa k + nqa l)) ^ 2 * (((pt 0 (nucz c)).ofLp 0 - (pt 0 (nucz d)).ofLp 0) ^ 2 + ((pt 0 (nucz c)).ofLp 1 - (pt 0 (nucz d)).ofLp 1) ^ 2 + ((pt 0 (nucz c)).ofLp 2 - (pt 0 (nucz d)).ofLp 2) ^ 2))) -/ simp [nhc, PI_eq]
  --> t : ℕ;  ht : t < nU  ⊢ … * … = (ip (gau (nqa k) (pt 0 (nucz c)))) (ug t)
  have b : 0 < uza t := (zaU FF t ht).1
  have a : 0 < uga (ugr t) := (raU FF _ (zaU FF t ht).2.2).1
  rw [ug_eq F ht, gau, ip_sep, ← I1_zero, pt0, pt1, pt2, ← zI_atm (a0 k hk) a (.inl rfl), ← zI_atm (a0 k hk) b (.inl rfl)]; /-> ⊢ … = wtri 0 (nqa k) 0 0 (uga (ugr t)) 0 0 0 0 0 * wtri 0 (nqa k) 0 0 (uga (ugr t)) 0 0 0 0 0 * wtri 0 (nqa k) (nucz c) 0 (uza t) (cen (uzc t)) 0 0 0 0 -/ simp only [wtri, if_true]
omit FF F in
theorem XB_eq {t a b} (ht : t < xnT) (ha : a < nS) (hb : b < nS) : XBl t (max a b) (min a b) = J (xf t).f (bf a) (bf b) := by
  refine symtab (L := XBl t) (B := fun a b => J (xf t).f (bf a) (bf b)) (fun _ _ => J_symm ..) (fun a ha b hb l => ?_) ha hb
  --> ha✝ : a✝ < nS;  hb✝ : b✝ < nS;  l : b ≤ a  ⊢ XBl t a b = ((J (S.f (xf t))) (bf a)) (bf b)
  obtain ⟨a1, a2⟩ := bAT FG a (nS_lt FG ha); obtain ⟨b1, b2⟩ := bAT FG b (nS_lt FG hb); obtain ⟨c1, c2⟩ := xAT FG t ht
  --> a1 : 0 < bA a;  a2 : 0 < bB a;  b1 : 0 < bA b;  b2 : 0 < bB b;  c1 : 0 < xA t;  c2 : 0 < xB t
  rw [XBl, J_ip]; split_ifs with h
  --> h : b ≤ a ∧ xo (xpar t) (xo (bpar a) (bpar b)) = 0
  --> ⊢ tri (bA a) 0 (bpx a) (bA b) 0 (bpx b) (xA t) 0 (xpx t) 0 * tri (bA a) 0 (bpy a) (bA b) 0 (bpy b) (xA t) 0 (xpy t) 0 * tri (bB a) (bC a) (bpz a) (bB b) (bC b) (bpz b) (xB t) (xC t) (xpz t) 0 = (ip (xf t)) ((mul (bf a)) (bf b))
  · rw [bf, bf, xf, mul_sep, ip_sep, tri_ip a1 b1 c1, tri_ip a1 b1 c1, tri_ip a2 b2 c2]
  --> h : ¬(b ≤ a ∧ xo (xpar t) (xo (bpar a) (bpar b)) = 0)  ⊢ 0 = (ip (xf t)) ((mul (bf a)) (bf b))
  · exact (par_zero (xf_par FG ht) (par_mul (bs_par FG ha) (bs_par FG hb)) fun k => h ⟨l, k⟩).1.symm
omit FF in
theorem Um_eq (k) {a b} (ha : a < nS) (hb : b < nS) : Umx k a b = J (uf k).f (bf a) (bf b) := by
  rw [uf_eq F, J_lc]; /-> ⊢ Umx k a b = ∑ t ∈ range xnT, ux k t * ((J (S.f (xf t))) (bf a)) (bf b) -/ exact sc fun t ht => by rw [XB_eq FG ht ha hb]
omit FF in
theorem eref_eq : eref = ∑ j ∈ range (nO 2), Ex (nO 2) (orb 2) (orb 2 j) (orb 2 j) - ∑ i ∈ range (nO 2), ∑ j ∈ range (nO 2), ip (orb 2 i) (orb 2 j) * VV (orb 2 i) (orb 2 j) := by
  refine congrArg₂ (· - ·) (dens_eq _ 2 fun a ha b hb => by rw [Km_eq FG (by omega) ha hb]) (sc fun i _ => sc fun j _ => congrArg₂ (· * ·)
    (lc_l _ fun a ha => lc_r _ fun b hb => bS_eq FG (nS_lt FG ha) (nS_lt FG hb)) (lc_l _ fun a ha => lc_r _ fun b hb => ?_))
  --> i : ℕ;  x✝¹ : i < nO 2;  j : ℕ;  x✝ : j < nO 2;  a : ℕ;  ha : a < nS;  b : ℕ;  hb : b < nS
  --> ⊢ Vmx a b = (VV (bf a)) (bf b)
  rw [VV_eq, Vmx, Um_eq FG F 0 ha hb, bS_eq FG (nS_lt FG ha) (nS_lt FG hb), lc_l ip fun t ht => bS_eq FG ht (nS_lt FG hb), KM_eq FG (ha.trans_le (aS FG).1), FW_eq, T_kin,
    sc (n := 4) fun m hm => sc fun k _ => by rw [FS_eq FG hm _ _ (nS_lt FG ha), FS_eq FG hm _ _ (nS_lt FG ha), FS_eq FG hm _ _ (nS_lt FG hb), FS_eq FG hm _ _ (nS_lt FG hb)]]
omit FF in
theorem EE_le (d : ℕ → ℝ) : (1 + 1 / kkap) * Ex (nO 2) (orb 2) (lc nI d ph) (lc nI d ph) + J (uf 1).f (lc nI d ph) (lc nI d ph) + kcq * ip (lc nI d ph) (lc nI d ph) +
    ∑ j ∈ range (nO 2), (1 / (2 * PI * kkap) * T (lc nI d (wf j)) (lc nI d (wf j)) - 2 * (1 + 1 / kkap) * J (orb 2 j).f (lc nI d (wf j)) (lc nI d ph)) - 2 * kcq * ∑ I ∈ range nI, d I * d I ≤
    ∑ j ∈ range 23, quad (ni (wm j)) (EE (wm j)) fun i => d (io j + i) := by
  have h := quad_le (lEE F) d
  --> h : quad nI QE d ≤ quad nI (fun i j => ∑ j_1 ∈ range 23, ∑ a ∈ range (ni (wm j_1)), ∑ b ∈ range (ni (wm j_1)), EE (wm j_1) a b * (kdl (io j_1 + a) i * kdl (io j_1 + b) j)) d
  obtain ⟨B, hB⟩ : ∃ B : Bil F3, ∀ u v, B u v = (1 + 1 / kkap) * Ex (nO 2) (orb 2) u v + J (uf 1).f u v + kcq * ip u v := ⟨(1 + 1 / kkap) • Ex (nO 2) (orb 2) + J (uf 1).f + kcq • ip, fun _ _ => by bsimp⟩
  have e (I) (_ : I < nI) (K) (_ : K < nI) : QE I K = B (ph I) (ph K) + ∑ j ∈ range (nO 2), (1 / (2 * PI * kkap) * T (wf j I) (wf j K) - 2 * (1 + 1 / kkap) * J (orb 2 j).f (wf j I) (ph K)) - 2 * kcq * kdl I K := by
    refine congrArg₂ (· + · - _) (lc_l _ fun a ha => lc_r _ fun b hb => ?_) (sc fun j _ => ?_)
    --> a : ℕ;  ha : a < nS;  b : ℕ;  hb : b < nS
    --> ⊢ (1 + 1 / kkap) * Km 2 a b + Umx 1 a b + kcq * bS a b = (B (bf a)) (bf b)
    · rw [hB, Km_eq FG (by omega) ha hb, Um_eq FG F 1 ha hb, bS_eq FG (nS_lt FG ha) (nS_lt FG hb)]
    --> j : ℕ;  x✝ : j < nO 2  ⊢ ∑ t ∈ range xnT, fit j I t * XTT j K t = … - …
    rw [wf.eq_1 j I, lc, bil_l, bil_l, mul_sum, mul_sum, ← sum_sub_distrib]; refine sc fun t ht => ?_
    --> t : ℕ;  ht : t < xnT
    --> ⊢ fit j I t * XTT j K t = 1 / (2 * PI * kkap) * (fit j I t * (T (xf t)) (wf j K)) - 2 * (1 + 1 / kkap) * (fit j I t * ((J (S.f (orb 2 j))) (xf t)) (ph K))
    have a : ∑ a ∈ range nS, oc 2 j a * XB1 t K a = J (xf t).f (orb 2 j) (ph K) := lc_l _ fun a ha => lc_r _ fun b hb => XB_eq FG ht ha hb
    rw [XTT, a, lc_r T fun u hu => xT_eq FG ht hu, ← wf, J_symm (xf t).f, J_rot (xf t)]; /-> ⊢ fit j I t * (1 / (2 * PI * kkap) * (T (xf t)) (wf j K) - 2 * (1 + 1 / kkap) * ((J (S.f (orb 2 j))) (xf t)) (ph K)) = … -/ ring
  rw [quad_cg e, quad_sub, quad_add, quad_mul, quad_lc, hB, quad_sum, quad_sum, show quad nI kdl d = ∑ I ∈ range nI, d I * d I from sc fun x hx => by simp [kdl_eq, dl, hx]] at h
  simp only [quad_sub, quad_mul, quad_lc, quad_sum] at h
  refine h.trans_eq (sc fun j hj => sc fun a ha => sc fun b hb => ?_)
  --> j : ℕ;  hj : j < 23;  a : ℕ;  ha : a < ni (wm j);  b : ℕ;  hb : b < ni (wm j)
  --> ⊢ EE (wm j) a b * quad nI (fun i j_1 => kdl (io j + a) i * kdl (io j + b) j_1) d = (fun i => d (io j + i)) a * EE (wm j) a b * (fun i => d (io j + i)) b
  obtain ⟨-, -, n, o⟩ := lIo F
  --> n : io 23 = nI;  o : ∀ j < 23, io (j + 1) = io j + ni (wm j)
  rw [quad_out]; simp [kdl_eq, dl, n ▸ off_lt o hj ha, n ▸ off_lt o hj hb]; /-> ⊢ EE (wm j) a b * (d (io j + a) * d (io j + b)) = d (io j + a) * EE (wm j) a b * d (io j + b) -/ ring
include K
omit FG in
theorem shell_ok {g} (hg : g < nSh) {q : F3} {Q : ℕ → F2} (hQ : ∀ j, HasW j q (Q j)) :
    ∑ k ∈ range (shl g + 1), ∑ j ∈ range (k + 1), ((shl g).choose k : ℝ) * k.choose j * DC (mul (bf (shb g k j)) q) (mul (bf (shb g k j)) q) ≤
    ∑ i ∈ range 2, shp g i * J (ug (shu g i)).f q q + shq g * ip q q + ∑ j ∈ range 129, ∑ i ∈ range (shn g), ∑ k ∈ range (shl g + 1),
      hsk (sho g + i) * (shl g).choose k * ∑ n ∈ range (hsN (sho g + i)), ktw (sho g + i) n * kcw (wm j) (n + k) * ∑ p ∈ range (hsN (sho g + i)), ktw (sho g + i) p *
        I2 (tens (rft (sho g + i) (n + k)) (zft (sho g + i) (p + (shl g - k)))) (Q j) ^ 2 := by
  obtain ⟨a0, e0, t0, ε0, γ0, d0, Y0, H⟩ := lSh F g hg; obtain ⟨l2, -, H'⟩ := kSh K g hg; obtain ⟨w1, ws, wa', W⟩ := lSw F g hg
  --> a0 : 0 < sha g;  e0 : 0 < she g;  t0 : 0 < shth g;  ε0 : 0 ≤ sheps
  --> γ0 : 0 < 2 * (sha g - she g) - shth g;  d0 : 0 ≤ shd g;  Y0 : 0 ≤ shY g
  --> H : ∀ i < shn g, hsa (sho g + i) = sha g ∧ hsc (sho g + i) = shc g ∧ 1 ≤ hst (sho g + i) ∧ 0 < sha g - she g - (hst (sho g + i) - 1) * hsb (sho g + i)
  --> l2 : shl g ≤ 2
  --> H' : ∀ i < shn g, sho g + i < nH ∧ 0 ≤ hsk (sho g + i) ∧ ∀ k < shl g + 1, kgr (sho g + i) k < nKy ∧ kyk (kgr (sho g + i) k) = k ∧ kyh (kgr (sho g + i) k) < nH ∧ hsa (kyh (kgr (sho g + i) k)) = hsa (sho g + i) ∧ hsb (kyh (kgr (sho g + i) k)) = hsb (sho g + i) ∧ hsN (kyh (kgr (sho g + i) k)) = hsN (sho g + i)
  --> w1 : ∑ i ∈ range 2, shw g i = 1;  ws : 0 ≤ ∑ i ∈ range 2, shw g i * shs g i
  --> wa' : ∑ i ∈ range 2, shw g i * uza (shu g i) ≤ 2 * (sha g - she g) - shth g - shd g
  --> W : ∀ i < 2, 0 ≤ shw g i ∧ shu g i < nU ∧ uga (ugr (shu g i)) = uza (shu g i) ∧ uzc (shu g i) = shc g
  have b0 (i hi) := (aH FF _ (H' i hi).1).2.1
  --> b0 : ∀ i < shn g, 0 < hsb (sho g + i)
  have S := shell_le q a0 e0 t0 ε0 γ0 (cen (shc g)) (shl g) (shn g) 64 (fun i => hsb (sho g + i)) (fun i => hsk (sho g + i)) (fun i => hst (sho g + i)) (fun i => hsN (sho g + i))
    (fun i hi => ⟨b0 i hi, (H' i hi).2.1, (H i hi).2.2.1, by have := (aH FF _ (H' i hi).1).2.2.2; omega, (H i hi).2.2.2⟩) (fun r hr => by
      --> r : ℝ;  hr : 0 < r
      --> ⊢ ∑ i ∈ range (shn g), hsk (sho g + i) * rexp (-hsb (sho g + i) * r ^ 2) ≤ 1 / r + sheps
      have := rad_le (lR1 F g hg) (by simp) (fun i hi => (b0 i hi).le) hr
      --> this : -sheps ≤ 0 / r ^ 2 + 1 / r + ∑ j ∈ range (shn g), -hsk (sho g + j) * rexp (-hsb (sho g + j) * r ^ 2) + ∑ j ∈ range 0, 0 * softCoulomb 0 r
      simp only [neg_mul, sum_neg_distrib, zero_div, sum_range_zero] at this ⊢; linarith) (lc 2 (shp g) fun i => ug (shu g i)).weight fun x hx => by
      --> x : Space;  hx : x ≠ pt 0 (cen (shc g))
      --> ⊢ env (shl g) (she g) * g3 (2 * (sha g - she g) - shth g) (pt 0 (cen (shc g))) x * (√(π / shth g) ^ 3 * softCoulomb √(shth g) ‖x - pt 0 (cen (shc g))‖ + 2 * sheps * √(π / shth g) ^ 3 - ∑ i ∈ range (shn g), hsk (sho g + i) * (√(π / (shth g + hsb (sho g + i))) ^ 3 * g3 (shth g * hsb (sho g + i) / (shth g + hsb (sho g + i))) (pt 0 (cen (shc g))) x)) ≤ S.f (lc 2 (shp g) fun i => ug (shu g i)) x
      have R := rad_le (lR2 F g hg) (by simp) (fun i _ => by split_ifs with h; exacts [by have := b0 i h; positivity, by positivity]) (norm_sub_pos_iff.2 hx)
      rw [sum_range_succ _ (shn g), sum_range_one, if_neg (lt_irrefl _), if_neg (lt_irrefl _), sc (n := shn g) fun i hi => by rw [if_pos hi, if_pos hi, mul_assoc]] at R
      --> R : 2 * sheps * vol (shth g) - 11 * shY g ≤ 0 / ‖x - pt 0 (cen (shc g))‖ ^ 2 + 0 / ‖x - pt 0 (cen (shc g))‖ + (∑ i ∈ range (shn g), hsk (sho g + i) * (vol (shth g + hsb (sho g + i)) * rexp (-(shth g * hsb (sho g + i) / (shth g + hsb (sho g + i))) * ‖x - pt 0 (cen (shc g))‖ ^ 2)) + -(10 * shY g) * rexp (-(shd g / 10) * ‖x - pt 0 (cen (shc g))‖ ^ 2)) + -vol (shth g) * softCoulomb √(shth g) ‖x - pt 0 (cen (shc g))‖
      rw [lc, S.sum_f, sc (n := 2) (g := fun i => kenv g * shY g * (shw g i * exp (shs g i + -uza (shu g i) * ‖x - pt 0 (cen (shc g))‖ ^ 2))) fun i hi => by
        --> i : ℕ;  hi : i < 2
        --> ⊢ S.f (shp g i • ug (shu g i)) x = kenv g * shY g * (shw g i * rexp (shs g i + -uza (shu g i) * ‖x - pt 0 (cen (shc g))‖ ^ 2))
        rw [S.smul_f, ug_rad FF F (W i hi).2.1 (W i hi).2.2.1, (W i hi).2.2.2, shp, exp_add]; ring, ← mul_sum]
      --> ⊢ … ≤ kenv g * shY g * ∑ i ∈ range 2, shw g i * rexp (shs g i + -uza (shu g i) * ‖x - pt 0 (cen (shc g))‖ ^ 2)
      simp only [g3, vol, PI_eq] at R ⊢
      --> R : 2 * sheps * √(π / shth g) ^ 3 - 11 * shY g ≤ … + (∑ i ∈ range (shn g), hsk (sho g + i) * (√(π / (shth g + hsb (sho g + i))) ^ 3 * …) + …) + -√(π / shth g) ^ 3 * …
      --> ⊢ env (shl g) (she g) * rexp (-(2 * (sha g - she g) - shth g) * ‖x - pt 0 (cen (shc g))‖ ^ 2) * (… - ∑ i ∈ range (shn g), hsk (sho g + i) * (… * rexp (-… * ‖x - pt 0 (cen (shc g))‖ ^ 2))) ≤ …
      generalize ‖x - pt 0 (cen (shc g))‖ = r at *
      --> r : ℝ
      --> R : … ≤ 0 / r ^ 2 + 0 / r + (∑ i ∈ range (shn g), hsk (sho g + i) * (… * rexp (… * r ^ 2)) + -(10 * shY g) * rexp (-(shd g / 10) * r ^ 2)) + -√(π / shth g) ^ 3 * softCoulomb (√(shth g)) r
      --> ⊢ env (shl g) (she g) * rexp (-(2 * (sha g - she g) - shth g) * r ^ 2) * (√(π / shth g) ^ 3 * softCoulomb (√(shth g)) r + 2 * sheps * √(π / shth g) ^ 3 - ∑ i ∈ range (shn g), hsk (sho g + i) * (… * rexp (… * r ^ 2))) ≤ kenv g * shY g * ∑ i ∈ range 2, shw g i * rexp (shs g i + -uza (shu g i) * r ^ 2)
      have v0 : 0 ≤ kenv g := by unfold kenv; /-> ⊢ 0 ≤ (↑(shl g) / (2 * she g * rexp 1)) ^ shl g -/ positivity
      have Jn := jen (x := -(2 * (sha g - she g) - shth g) * r ^ 2 + shd g * r ^ 2) (y := fun i => shs g i + -uza (shu g i) * r ^ 2) (fun i hi => (W i hi).1) w1 (by
        --> ⊢ -(2 * (sha g - she g) - shth g) * r ^ 2 + shd g * r ^ 2 ≤ ∑ i ∈ range 2, shw g i * (shs g i + -uza (shu g i) * r ^ 2)
        simp only [sum_range_succ, sum_range_zero] at ws wa' ⊢; /-> ws : 0 ≤ 0 + shw g 0 * shs g 0 + shw g 1 * shs g 1;  wa' : 0 + shw g 0 * uza (shu g 0) + shw g 1 * uza (shu g 1) ≤ 2 * (sha g - she g) - shth g - shd g  ⊢ … ≤ 0 + shw g 0 * (shs g 0 + -uza (shu g 0) * r ^ 2) + shw g 1 * (shs g 1 + -uza (shu g 1) * r ^ 2) -/ linear_combination ws + mul_le_mul_of_nonneg_right wa' (sq_nonneg r))
      --> Jn : rexp (-(2 * (sha g - she g) - shth g) * r ^ 2 + shd g * r ^ 2) ≤ ∑ i ∈ range 2, shw g i * rexp (shs g i + -uza (shu g i) * r ^ 2)
      refine le_trans ((mul_le_mul_of_nonneg_left (c := shY g * exp (shd g * r ^ 2)) ?_ (mul_nonneg v0 (exp_pos _).le)).trans_eq (by rw [exp_add]; ring)) (mul_le_mul_of_nonneg_left Jn (mul_nonneg v0 Y0))
      --> ⊢ … - … ≤ shY g * rexp (shd g * r ^ 2)
      linear_combination R + mul_le_mul_of_nonneg_left (add_one_le_exp (shd g * r ^ 2)) Y0 + 10 * mul_le_mul_of_nonneg_left (add_one_le_exp (-(shd g / 10) * r ^ 2)) Y0
  refine le_of_eq_of_le (sc fun k hk => sc fun j hj => ?_) (S.trans_eq ?_)
  --> k : ℕ;  hk : k < shl g + 1;  j : ℕ;  hj : j < k + 1
  --> ⊢ … = ↑((shl g).choose k) * ↑(k.choose j) * (DC ((mul (((sep (atm (sha g) 0 (k - j))) (atm (sha g) 0 j)) (atm (sha g) (cen (shc g)) (shl g - k)))) q)) ((mul (((sep (atm (sha g) 0 (k - j))) (atm (sha g) 0 j)) (atm (sha g) (cen (shc g)) (shl g - k)))) q)
  · obtain ⟨-, a, b, c, d, e, f⟩ := lShb F g hg k hk j hj
    --> a : bA (shb g k j) = sha g;  b : bB (shb g k j) = sha g;  c : bfc (bgf (btg (shb g k j))) = shc g
    --> d : bpx (shb g k j) = k - j;  e : bpy (shb g k j) = j;  f : bpz (shb g k j) = shl g - k
    rw [show bf (shb g k j) = _ from sep_cg a b (congrArg cen c) d e f]
  rw [J_lc, add_assoc, shq, sum_mul, sum_comm (s := range 129), ← sum_add_distrib]; refine congrArg _ (sc fun i hi => ?_)
  --> i : ℕ;  hi : i < shn g  ⊢ (long)
  rw [mul_add, ← mul_assoc]; refine congrArg₂ (· + ·) rfl ?_
  simp only [mul_sum]; simp only [sum_comm (s := range 129)]
  refine sc fun k _ => sc fun n _ => sc fun p _ => sc fun j _ => ?_
  --> k : ℕ;  x✝³ : k < shl g + 1;  n : ℕ;  x✝² : n < hsN (sho g + i);  p : ℕ;  x✝¹ : p < hsN (sho g + i)
  --> j : ℕ;  x✝ : j < 2 * 64 + 1
  --> ⊢ hsk (sho g + i) * (↑((shl g).choose k) * ((2 * hsb (sho g + i)) ^ n / ↑n.factorial) * ((2 * hsb (sho g + i)) ^ p / ↑p.factorial) * (cw0 (mj j) (n + k) * cfq q (sha g + hsb (sho g + i)) (cen (shc g)) j (n + k) (p + (shl g - k)) ^ 2)) = … * (… * (ktw (sho g + i) p * …))
  rw [cfq_eq (hQ j) (add_pos a0 (b0 i hi)), rft, zft, (H i hi).1, (H i hi).2.1, ktw, ktw, rZ, zZ, show kcw (wm j) (n + k) = cw0 (mj j) (n + k) from rfl]; ring
theorem Ex_le {q : F3} {Q : ℕ → F2} (hQ : ∀ j, HasW j q (Q j)) : (1 + kkap) * Ex (nO 2) (orb 2) q q ≤ J (uf 1).f q q + kcq * ip q q + ∑ j ∈ range 129, PHI (wm j) (Q j) (Q j) := by
  have A := psd_trace (lDens F) (B := fun a b => DC (mul (bf a) q) (mul (bf b) q)) (fun x => le_of_le_of_eq (DC_pos.nonneg _) (quad_lc DC nS (fun a => mul (bf a) q) (fun a => mul (bf a) q) x).symm) fun _ _ _ _ => DC_pos.symm ..
  --> A : 0 ≤ ∑ i ∈ range nS, ∑ j ∈ range nS, ((if i = j then ∑ g ∈ range nSh, ∑ k ∈ range (shl g + 1), ∑ j ∈ range (k + 1), if shb g k j = i then shlam g * (↑((shl g).choose k) * ↑(k.choose j)) else 0 else 0) - (1 + kkap) * Numerics.dens 2 i j) * (DC ((mul (bf i)) q)) ((mul (bf j)) q)
  have D := dens_DC q q 2 fun _ _ _ _ => rfl
  --> D : ∑ a ∈ range nS, ∑ b ∈ range nS, Numerics.dens 2 a b * (DC ((mul (bf a)) q)) ((mul (bf b)) q) = ∑ j ∈ range (nO 2), (DC ((mul (orb 2 j)) q)) ((mul (orb 2 j)) q)
  simp only [sub_mul, sum_sub_distrib, mul_assoc (1 + kkap), ← mul_sum, D, ← Ex_def, sub_nonneg] at A
  --> A : (1 + kkap) * ((Ex (nO 2) (orb 2)) q) q ≤ ∑ x ∈ range nS, ∑ x_1 ∈ range nS, (if x = x_1 then ∑ g ∈ range nSh, ∑ k ∈ range (shl g + 1), ∑ j ∈ range (k + 1), if shb g k j = x then … else 0 else 0) * (DC ((mul (bf x)) q)) ((mul (bf x_1)) q)
  refine A.trans (le_of_eq_of_le ?_ ((sle fun g hg => mul_le_mul_of_nonneg_left (shell_ok FF K F hg hQ) (kSh K g hg).2.1).trans ?_))
  --> ⊢ ∑ x ∈ range nS, ∑ x_1 ∈ range nS, (if x = x_1 then ∑ g ∈ range nSh, ∑ k ∈ range (shl g + 1), ∑ j ∈ range (k + 1), if shb g k j = x then shlam g * (↑((shl g).choose k) * ↑(k.choose j)) else 0 else 0) * (DC ((mul (bf x)) q)) ((mul (bf x_1)) q) = ∑ i ∈ range nSh, shlam i * ∑ k ∈ range (shl i + 1), ∑ j ∈ range (k + 1), ↑((shl i).choose k) * ↑(k.choose j) * (DC ((mul (bf (shb i k j))) q)) ((mul (bf (shb i k j))) q)
  · rw [sc fun a ha => by rw [sc fun b _ => ite_zero_mul .., sum_ite_eq, if_pos (mem_range.2 ha)]]
    --> ⊢ ∑ i ∈ range nS, (∑ g ∈ range nSh, ∑ k ∈ range (shl g + 1), ∑ j ∈ range (k + 1), if shb g k j = i then … else 0) * (DC ((mul (bf i)) q)) ((mul (bf i)) q) = …
    simp only [sum_mul, mul_sum]; simp only [sum_comm (s := range nS)]; refine sc fun g hg => sc fun k hk => sc fun j hj => ?_
    --> g : ℕ;  hg : g < nSh;  k : ℕ;  hk : k < shl g + 1;  j : ℕ;  hj : j < k + 1
    --> ⊢ ∑ x ∈ range nS, (if shb g k j = x then … else 0) * (DC ((mul (bf x)) q)) ((mul (bf x)) q) = shlam g * (↑((shl g).choose k) * ↑(k.choose j) * (DC ((mul (bf (shb g k j))) q)) ((mul (bf (shb g k j))) q))
    rw [sc fun b _ => ite_zero_mul .., sum_ite_eq, if_pos (mem_range.2 (lShb F g hg k hk j hj).1), mul_assoc]
  simp only [mul_add (shlam _), sum_add_distrib]
  refine add_le_add (add_le_add ?_ (le_of_eq (by simp only [kcq, sum_mul, mul_assoc]))) (le_of_eq ?_)
  --> ⊢ ∑ x ∈ range nSh, shlam x * ∑ i ∈ range 2, shp x i * ((J (S.f (ug (shu x i)))) q) q ≤ ((J (S.f (uf 1))) q) q
  · rw [uf, J_lc]; refine le_of_eq_of_le ?_ (sle fun t ht => mul_le_mul_of_nonneg_right (lLoc F t ht) ((J_pos fun x => by rw [ug_f FF F ht]; positivity).nonneg q))
    --> ⊢ … = ∑ i ∈ range nU, (∑ g ∈ range nSh, ∑ i_1 ∈ range 2, if shu g i_1 = i then shlam g * shp g i_1 else 0) * ((J (S.f (ug i))) q) q
    simp only [sum_mul, mul_sum]; simp only [sum_comm (s := range nU)]; refine sc fun g hg => sc fun i hi => ?_
    --> g : ℕ;  hg : g < nSh;  i : ℕ;  hi : i < 2
    --> ⊢ shlam g * (shp g i * ((J (S.f (ug (shu g i)))) q) q) = ∑ x ∈ range nU, (if shu g i = x then shlam g * shp g i else 0) * ((J (S.f (ug x))) q) q
    rw [sc fun b _ => ite_zero_mul .., sum_ite_eq, if_pos (mem_range.2 ((lSw F g hg).2.2.2 i hi).2.1), mul_assoc]
  --> ⊢ ∑ x ∈ range nSh, shlam x * ∑ j ∈ range 129, ∑ i ∈ range (shn x), ∑ k ∈ range (shl x + 1), hsk (sho x + i) * ↑((shl x).choose k) * ∑ n ∈ range (hsN (sho x + i)), ktw (sho x + i) n * kcw (wm j) (n + k) * ∑ p ∈ range (hsN (sho x + i)), ktw (sho x + i) p * (I2 ((tens (rft (sho x + i) (n + k))) (zft (sho x + i) (p + (shl x - k))))) (Q j) ^ 2 = …
  rw [sc fun g _ => mul_sum .., sum_comm]; refine sc fun j _ => ?_
  --> j : ℕ;  x✝ : j < 129  ⊢ ∑ x ∈ range nSh, shlam x * … = ((PHI (wm j)) (Q j)) (Q j)
  rw [PHI_eq]; refine sc fun g _ => (mul_sum ..).trans (sc fun i _ => (mul_sum ..).trans (sc fun k _ => ?_))
  --> g : ℕ;  x✝² : g < nSh;  i : ℕ;  x✝¹ : i < shn g;  k : ℕ;  x✝ : k < shl g + 1  ⊢ (long)
  simp only [kwt, smul_eq_mul, sq, mul_assoc]
omit FF F in
theorem wave_b {k j i} (hk : k < 4) (hi : i < bcn k (wm j)) : IsW j (lc bnT (bco k j i) bf) (fb k (wm j) i) := fun p θ => by
  --> ⊢ S.f (lc bnT (bco k j i) bf) (cyl (p, θ)) = Y j θ * S.f (fb k (wm j) i) p
  have hj : j < 7 := by have := bcn_lt hi; unfold wm at this; /-> this : (j + 1) / 2 < 4 -/ omega
  rw [fb, lc, lc, S.sum_f, S.sum_f, ← (bA0 FG).2.2.2, sum_off (bA0 FG).2.2.1 fun G hG => (bAG FG G hG).1, mul_sum]; refine sc fun G hG => ?_
  --> G : ℕ;  hG : G < bnG
  --> ⊢ ∑ u ∈ range (brd (bgr G) + 1), S.f (bco k j i (bgo G + u) • bf (bgo G + u)) (cyl (p, θ)) = Y j θ * S.f (BW k (wm j) i G • b2 G) p
  obtain ⟨-, a, -, -, -, -, e⟩ := bAG FG G hG
  --> a : 0 < bra (bgr G);  e : ∀ e < brd (bgr G) + 1, btg (bgo G + e) = G ∧ bpy (bgo G + e) = e
  rw [S.smul_f, BW, if_pos hi, ← mul_assoc, show anu (wm j) = nu (mj j) from rfl, ← pure1 hj (kPb K k hk j hj i hi G hG), sum_mul]; refine sc fun q hq => ?_
  --> q : ℕ;  hq : q < brd (bgr G) + 1
  --> ⊢ S.f (bco k j i (bgo G + q) • bf (bgo G + q)) (cyl (p, θ)) = bco k j i (bgo G + q) * mono (brd (bgr G)) q θ * S.f (b2 G) p
  rw [S.smul_f, mul_assoc, b2, ← sep_cyl a hq, bf, bA, bB, bC, bpx, bpz, (e q hq).1, (e q hq).2]
omit FF F in
theorem wave_p {j i} (hi : i < ni (wm j)) : IsW j (ph (io j + i)) (fb 0 (wm j) i) ∧ IsW j (Kin (gp (io j + i))) (fb 1 (wm j) i) ∧ IsW j (gp (io j + i)) (fb 3 (wm j) i) := by
  have pad (c : ℕ → ℝ) : lc bnT (fun t => if t < nS then c t else 0) bf = lc nS c bf :=
    (sum_subset (range_mono ((aS FG).1.trans (aS FG).2.1)) fun t _ h => by beta_reduce; rw [if_neg (mt mem_range.2 h), zero_smul]).symm.trans (sc fun t h => by beta_reduce; /-> c : ℕ → ℝ;  t : ℕ;  h : t < nS  ⊢ (if t < nS then c t else 0) • bf t = c t • bf t -/ rw [if_pos h])
  refine ⟨?_, ?_, ?_⟩
  --> ⊢ IsW j (ph (io j + i)) (fb 0 (wm j) i)
  · rw [ph, ← pad]; /-> ⊢ IsW j (lc bnT (fun t => if t < nS then phi (io j + i) t else 0) bf) (fb 0 (wm j) i) -/ exact wave_b FG K (k := 0) (by omega) hi
  --> ⊢ IsW j (Kin (gp (io j + i))) (fb 1 (wm j) i)
  · rw [gp, lc_map, lc_cg (fun _ _ => rfl) fun a ha => (KM_eq FG (ha.trans_le (aS FG).1)).symm, lc_lc]; /-> ⊢ IsW j (lc bnT (fun a => ∑ i_1 ∈ range nS, gph (io j + i) i_1 * KM i_1 a) bf) (fb 1 (wm j) i) -/ exact wave_b FG K (k := 1) (by omega) hi
  --> ⊢ IsW j (gp (io j + i)) (fb 3 (wm j) i)
  · rw [gp, ← pad]; /-> ⊢ IsW j (lc bnT (fun t => if t < nS then gph (io j + i) t else 0) bf) (fb 3 (wm j) i) -/ exact wave_b FG K (k := 3) (by omega) hi
omit FF F in
theorem wave_F {j k} (hk : k < ncr (wm j)) : IsW j (Fn (wm j) (we j) k) (fb 2 (wm j) k) := by
  rw [← Fc_eq FG (bcn_lt (k := 2) hk)]; /-> ⊢ IsW j (lc bnT (Fc (wm j) (we j) k) bf) (fb 2 (wm j) k) -/ exact wave_b FG K (k := 2) (by omega) hk
omit FF in
theorem wave_y {j i u f} (hi : i < ni (wm j)) (h : HasW j u f) : I2 (fy (wm j) i) f =
    J (uf 0).f (gp (io j + i)) u + 2 * J (uf 1).f (ph (io j + i)) u - 2 * ∑ l ∈ range (nO 2), J u.f (wf l (io j + i)) (orb 2 l) := by
  have hj : j < 7 := by have := ni_lt hi; unfold wm at this; /-> this : (j + 1) / 2 < 3 -/ omega
  obtain ⟨-, s2, -, s4, -⟩ := kS K
  --> s2 : bgo nSG = nS;  s4 : nSG ≤ bnG
  have W : IsW j (∑ t ∈ range xnT, ∑ a ∈ range nS, yc (io j + i) t a • mul (xf t) (bf a)) (fy (wm j) i) := fun p θ => by
    --> p : ℝ × ℝ;  θ : ℝ
    --> ⊢ S.f (∑ t ∈ range xnT, ∑ a ∈ range nS, yc (io j + i) t a • (mul (xf t)) (bf a)) (cyl (p, θ)) = Y j θ * S.f (fy (wm j) i) p
    simp only [fy, lc, S.sum_f, mul_sum]
    --> ⊢ ∑ x ∈ range xnT, ∑ i_1 ∈ range nS, (yc (io j + i) x i_1 • (mul (xf x)) (bf i_1)).f (cyl (p, θ)) = ∑ x ∈ range xnG, ∑ i_1 ∈ range nSG, Y j θ * S.f (YW (wm j) i x i_1 • (mul (x2 x)) (b2 i_1)) p
    rw [← (xA0 FG).2.2.2, sum_off (xA0 FG).2.2.1 fun G hG => (xAG FG G hG).1]; refine sc fun G hG => ?_
    --> G : ℕ;  hG : G < xnG
    --> ⊢ ∑ u ∈ range (xrd (xgr G) + 1), ∑ i_1 ∈ range nS, (yc (io j + i) (xgo G + u) i_1 • (mul (xf (xgo G + u))) (bf i_1)).f (cyl (p, θ)) = ∑ i_1 ∈ range nSG, Y j θ * S.f (YW (wm j) i G i_1 • (mul (x2 G)) (b2 i_1)) p
    rw [sum_comm, ← s2, sum_off (bA0 FG).2.2.1 fun G hG => (bAG FG G (by omega)).1]; refine sc fun H hH => ?_
    --> H : ℕ;  hH : H < nSG
    --> ⊢ ∑ u ∈ range (brd (bgr H) + 1), ∑ x ∈ range (xrd (xgr G) + 1), (yc (io j + i) (xgo G + x) (bgo H + u) • (mul (xf (xgo G + x))) (bf (bgo H + u))).f (cyl (p, θ)) = Y j θ * S.f (YW (wm j) i G H • (mul (x2 G)) (b2 H)) p
    obtain ⟨-, a, -, -, -, -, e⟩ := xAG FG G hG; obtain ⟨-, b, -, -, -, -, e'⟩ := bAG FG H (by omega)
    --> a : 0 < xra (xgr G);  e : ∀ e < xrd (xgr G) + 1, xtg (xgo G + e) = G ∧ xpy (xgo G + e) = e
    --> b : 0 < bra (bgr H);  e' : ∀ e < brd (bgr H) + 1, btg (bgo H + e) = H ∧ bpy (bgo H + e) = e
    rw [sum_comm, S.smul_f, YW, if_pos hi, ← mul_assoc, show anu (wm j) = nu (mj j) from rfl, ← pure2 hj (kPy K j hj i hi G hG H hH), sum_mul]; refine sc fun q hq => ?_
    --> q : ℕ;  hq : q < xrd (xgr G) + 1
    --> ⊢ ∑ x ∈ range (brd (bgr H) + 1), (yc (io j + i) (xgo G + q) (bgo H + x) • (mul (xf (xgo G + q))) (bf (bgo H + x))).f (cyl (p, θ)) = (∑ b ∈ range (brd (bgr H) + 1), yc (io j + i) (xgo G + q) (bgo H + b) * (mono (xrd (xgr G)) q θ * mono (brd (bgr H)) b θ)) * ((mul (x2 G)) (b2 H)).f p
    rw [sum_mul]; refine sc fun r hr => ?_
    --> r : ℕ;  hr : r < brd (bgr H) + 1
    --> ⊢ (yc (io j + i) (xgo G + q) (bgo H + r) • (mul (xf (xgo G + q))) (bf (bgo H + r))).f (cyl (p, θ)) = yc (io j + i) (xgo G + q) (bgo H + r) * (mono (xrd (xgr G)) q θ * mono (brd (bgr H)) r θ) * ((mul (x2 G)) (b2 H)).f p
    rw [S.smul_f, mul_f, mul_f, bf, bA, bB, bC, bpx, bpz, xf, xA, xB, xC, xpx, xpz, (e q hq).1, (e q hq).2, (e' r hr).1, (e' r hr).2, sep_cyl a hq, sep_cyl b hr, b2, x2]; ring
  have t (a b : F3) : ip (mul a b) u = J u.f a b := by rw [J_ip, ip_symm]
  rw [← W.ip h, J_rot (uf 0), J_rot (uf 1), uf_eq F, uf_eq F, LinearMap.map_sum₂]
  --> ⊢ ∑ i_1 ∈ range xnT, (ip (∑ a ∈ range nS, yc (io j + i) i_1 a • (mul (xf i_1)) (bf a))) u = ((J (S.f u)) (lc xnT (ux 0) xf)) (gp (io j + i)) + 2 * ((J (S.f u)) (lc xnT (ux 1) xf)) (ph (io j + i)) - …
  simp only [gp, ph, wf, orb, lc, bil_sum]; rw [sum_comm (s := range (nO 2)), mul_sum, mul_sum, ← sum_add_distrib, ← sum_sub_distrib]; refine sc fun x _ => ?_
  --> x : ℕ;  x✝ : x < xnT
  --> ⊢ (ip (∑ a ∈ range nS, yc (io j + i) x a • (mul (xf x)) (bf a))) u = ∑ j_1 ∈ range nS, ux 0 x * ((J (S.f u)) (xf x)) (bf j_1) * gph (io j + i) j_1 + 2 * ∑ j_1 ∈ range nS, ux 1 x * ((J (S.f u)) (xf x)) (bf j_1) * phi (io j + i) j_1 - 2 * ∑ x_1 ∈ range (nO 2), ∑ j_1 ∈ range nS, fit x_1 (io j + i) x * ((J (S.f u)) (xf x)) (bf j_1) * oc 2 x_1 j_1
  rw [sum_comm (s := range (nO 2)), mul_sum, mul_sum, ← sum_add_distrib, ← sum_sub_distrib, bil_l]; refine sc fun a _ => ?_
  --> a : ℕ;  x✝ : a < nS
  --> ⊢ yc (io j + i) x a * (ip ((mul (xf x)) (bf a))) u = ux 0 x * ((J (S.f u)) (xf x)) (bf a) * gph (io j + i) a + 2 * (ux 1 x * ((J (S.f u)) (xf x)) (bf a) * phi (io j + i) a) - 2 * ∑ x_1 ∈ range (nO 2), fit x_1 (io j + i) x * ((J (S.f u)) (xf x)) (bf a) * oc 2 x_1 a
  rw [t, yc, sc (f := fun l => fit l _ _ * J _ _ _ * _) fun _ _ => mul_right_comm .., ← sum_mul]; /-> ⊢ (ux 0 x * gph (io j + i) a + 2 * (ux 1 x * phi (io j + i) a) - 2 * ∑ j_1 ∈ range (nO 2), fit j_1 (io j + i) x * oc 2 j_1 a) * ((J (S.f u)) (xf x)) (bf a) = … - 2 * ((∑ i_1 ∈ range (nO 2), fit i_1 (io j + i) x * oc 2 i_1 a) * ((J (S.f u)) (xf x)) (bf a)) -/ ring
omit FF F in
theorem wave_FW {j i} {u : F3} (hi : i < ni (wm j)) (hu : Test u.f) : ∑ k ∈ range (ncr (wm j)), FGp (wm j) i k * I2 (fb 2 (wm j) k) (PW j u) = FW (gp (io j + i)) u := by
  have hj : j < 7 := by have := ni_lt hi; unfold wm at this; omega
  rw [FW_wave, sum_eq_single_of_mem j (s := range 23) (mem_range.2 (by omega)) fun l _ h => sum_eq_zero fun k hk => by
    --> l : ℕ;  x✝ : l ∈ range 23;  h : l ≠ j;  k : ℕ;  hk : k ∈ range (ncr (wm l))
    --> ⊢ (ip (Fn (wm l) (we l) k)) (gp (io j + i)) * (ip (Fn (wm l) (we l) k)) u = 0
    rw [(wave_F FG K (mem_range.1 hk)).ip ((wave_p FG K hi).2.2.has l), if_neg h, map_zero, zero_mul]]
  --> ⊢ … = ∑ x ∈ range (ncr (wm j)), (ip (Fn (wm j) (we j) x)) (gp (io j + i)) * (ip (Fn (wm j) (we j) x)) u
  refine sc fun k hk => ?_
  --> k : ℕ;  hk : k < ncr (wm j)
  --> ⊢ … = (ip (Fn (wm j) (we j) k)) (gp (io j + i)) * (ip (Fn (wm j) (we j) k)) u
  have a : wm (2 * wm j - 1) = wm j := by unfold wm; /-> ⊢ (2 * ((j + 1) / 2) - 1 + 1) / 2 = (j + 1) / 2 -/ omega
  have b : we (2 * wm j - 1) = 0 := if_neg (by omega)
  have e := (wave_F FG K (j := 2 * wm j - 1) (a.symm ▸ hk)).ip ((wave_p FG K (j := 2 * wm j - 1) (a.symm ▸ hi)).2.2.has _)
  --> e : (ip (Fn (wm (2 * wm j - 1)) (we (2 * wm j - 1)) k)) (gp (io (2 * wm j - 1) + i)) = (I2 (fb 2 (wm (2 * wm j - 1)) k)) (if 2 * wm j - 1 = 2 * wm j - 1 then fb 3 (wm (2 * wm j - 1)) i else 0)
  rw [if_pos rfl, a, b] at e
  --> e : (ip (Fn (wm j) 0 k)) (gp (io (2 * wm j - 1) + i)) = (I2 (fb 2 (wm j) k)) (fb 3 (wm j) i)
  rw [(wave_F FG K hk).ip (PW_has hu j), (wave_F FG K hk).ip ((wave_p FG K hi).2.2.has j), if_pos rfl, ← e, FGp, if_pos hi, lc_r ip fun t ht => FS_eq FG (bcn_lt (k := 2) hk) 0 k (nS_lt FG ht), gp]
theorem body {u : F3} (hu : Test u.f) : 0 ≤ T u u - J Vn u u - (2 * Ex (nO 2) (orb 2) u u + VV u u - 2 * ∑ j ∈ range (nO 2), ip (orb 2 j) u * VV (orb 2 j) u) / 2 + DC (mul u u) sig +
    emu * ip u u + ∑ j ∈ range 23, Zs (wm j) (PW j u) := by
  obtain ⟨κ0, i0, i1, io'⟩ := lIo F
  --> κ0 : 0 < kkap;  i0 : io 0 = 0;  i1 : io 23 = nI;  io' : ∀ j < 23, io (j + 1) = io j + ni (wm j)
  obtain ⟨d, hd⟩ : ∃ d : ℕ → ℝ, ∀ I, d I = ip (ph I) u := ⟨_, fun _ => rfl⟩
  have dx {j i} (hi : i < ni (wm j)) : I2 (fb 0 (wm j) i) (PW j u) = d (io j + i) := by rw [hd, (wave_p FG K hi).1.ip (PW_has hu j)]
  obtain ⟨Q, eQ⟩ : ∃ Q : ℕ → F2, ∀ j, PW j u - lc (ni (wm j)) (fun i => I2 (fb 0 (wm j) i) (PW j u)) (fb 0 (wm j)) = Q j := ⟨_, fun _ => rfl⟩
  have z {j} (h : 23 ≤ j) : ni (wm j) = 0 := if_neg (by unfold wm; /-> j : ℕ;  h : 23 ≤ j  ⊢ ¬(j + 1) / 2 < 3 -/ omega)
  have hQ (j) : HasW j (u - lc nI d ph) (Q j) := by
    rw [← eQ]; refine (PW_has hu j).sub ?_
    --> ⊢ HasW j (lc nI d ph) (lc (ni (wm j)) (fun i => (I2 (fb 0 (wm j) i)) (PW j u)) (fb 0 (wm j)))
    refine (congrArg₂ (HasW j) ?_ ?_).mpr (HasW.sum (n := 23) (fun _ => 1) fun l _ => HasW.sum (n := ni (wm l)) (fun i => d (io l + i)) fun i hi => (wave_p FG K hi).1.has j)
    --> ⊢ lc nI d ph = lc 23 (fun x => 1) fun l => lc (ni (wm l)) (fun i => d (io l + i)) fun i => ph (io l + i)
    · simp only [lc, one_smul]; /-> ⊢ ∑ a ∈ range nI, d a • ph a = ∑ x ∈ range 23, ∑ x_1 ∈ range (ni (wm x)), d (io x + x_1) • ph (io x + x_1) -/ rw [← i1, sum_off i0 io']
    --> ⊢ lc (ni (wm j)) … (fb 0 (wm j)) = lc 23 (fun x => 1) fun l => lc (ni (wm l)) (fun i => d (io l + i)) fun i => if j = l then fb 0 (wm l) i else 0
    rw [lc.eq_1 23, sum_eq_single j (fun l _ h => by simp only [lc, if_neg h.symm, smul_zero, sum_const_zero]) (fun h => by rw [z (not_lt.1 (mt mem_range.2 h)), lc, sum_range_zero, smul_zero]), one_smul]
    --> ⊢ … = lc (ni (wm j)) (fun i => d (io j + i)) fun i => if j = j then fb 0 (wm j) i else 0
    exact lc_cg (fun i hi => dx hi) fun _ _ => (if_pos rfl).symm
  have X := Ex_le FF FG K F hQ
  --> X : (1 + kkap) * ((Ex (nO 2) (orb 2)) (u - lc nI d ph)) (u - lc nI d ph) ≤ ((J (S.f (uf 1))) (u - lc nI d ph)) (u - lc nI d ph) + kcq * (ip (u - lc nI d ph)) (u - lc nI d ph) + ∑ j ∈ range 129, ((PHI (wm j)) (Q j)) (Q j)
  obtain ⟨L, hL, W⟩ := waves (g := ug) (kPar K).1 (fun t ht p θ => by
    --> t : ℕ;  ht : t < nU;  p : ℝ × ℝ;  θ : ℝ
    --> ⊢ S.f (ug t) (cyl (p, θ)) = (rus (ugr t)).f p.1 * (zus t).f p.2
    rw [ug_eq F ht]; refine (sep_cyl (d := 0) (q := 0) (raU FF _ (zaU FF t ht).2.2).1 one_pos _ p θ).trans ?_
    --> ⊢ mono 0 0 θ * S.f ((tens (atm (rua (zgr t)) 0 0)) (atm (uza t) (cen (uzc t)) 0)) p = (rus (ugr t)).f p.1 * (zus t).f p.2
    rw [mono, pow_zero, pow_zero, one_mul, one_mul, tens_f]; rfl) (tail_pt FF K) hu
  --> L : ℝ;  hL : ∀ (j : ℕ), 23 ≤ j → (I2 (PW j u)) (PW j u) ≤ L
  --> W : ∑ j ∈ range 23, (gam * T2 (mj j) (PW j u) + ∑ t ∈ range nU, uco t * ((J2 (rus (ugr t)).f (zus t).f) (PW j u)) (PW j u) + shf * (I2 (PW j u)) (PW j u)) + ktrace * L ≤ gam * (T u) u + ((J (S.f (lc nU uco ug))) u) u + shf * (ip u) u
  have Tl : ∑ j ∈ range 106, PHI (wm (23 + j)) (Q (23 + j)) (Q (23 + j)) ≤ ktrace * L := by
    rw [ktrace, sum_mul]; refine sle fun j _ => PHI_le FF K _ ?_
    --> j : ℕ;  x✝ : j < 106  ⊢ (I2 (Q (23 + j))) (Q (23 + j)) ≤ L
    rw [← eQ, z (by omega), lc, sum_range_zero, sub_zero]; /-> ⊢ (I2 (PW (23 + j) u)) (PW (23 + j) u) ≤ L -/ exact hL _ (by omega)
  rw [sum_range_add _ 23 106] at X
  --> X : … ≤ … + (∑ x ∈ range 23, ((PHI (wm x)) (Q x)) (Q x) + ∑ x ∈ range 106, ((PHI (wm (23 + x))) (Q (23 + x))) (Q (23 + x)))
  have B := sle (n := 23) fun j hj => block_ok FF FG K (m := wm j) (f := PW j u) (by unfold wm; omega) (PW_f hu j ▸ pw_test hu j) fun h z => by rw [PW_f hu, pw_axis u h]
  --> B : ∑ i ∈ range 23, 0 ≤ ∑ i ∈ range 23, (gam * T2 (wm i) (PW i u) + ∑ t ∈ range nU, uco t * ((J2 (rus (ugr t)).f (zus t).f) (PW i u)) (PW i u) + shf * (I2 (PW i u)) (PW i u) + (Hb (wm i) (PW i u) + Zs (wm i) (PW i u)))
  rw [sum_const_zero, sum_add_distrib, sum_add_distrib (f := fun j => Hb _ _)] at B
  --> B : 0 ≤ ∑ x ∈ range 23, (gam * T2 (wm x) (PW x u) + ∑ t ∈ range nU, uco t * ((J2 (rus (ugr t)).f (zus t).f) (PW x u)) (PW x u) + shf * (I2 (PW x u)) (PW x u)) + (∑ x ∈ range 23, Hb (wm x) (PW x u) + ∑ x ∈ range 23, Zs (wm x) (PW x u))
  have H : ∑ j ∈ range 23, Hb (wm j) (PW j u) = FW u u / 2 + ∑ I ∈ range nI, d I * (VV (gp I) u + 2 * J (uf 1).f (ph I) u - 2 * ∑ l ∈ range (nO 2), J u.f (wf l I) (orb 2 l)) -
      (∑ j ∈ range 23, quad (ni (wm j)) (EE (wm j)) fun i => d (io j + i)) - ∑ j ∈ range 23, PHI (wm j) (Q j) (Q j) := by
    rw [FW_wave, sum_div, ← i1, sum_off i0 io', ← sum_add_distrib, ← sum_sub_distrib, ← sum_sub_distrib]; refine sc fun j _ => ?_
    --> j : ℕ;  x✝ : j < 23
    --> ⊢ Hb (wm j) (PW j u) = ((∑ k ∈ range (ncr (wm j)), (ip (Fn (wm j) (we j) k)) u * (ip (Fn (wm j) (we j) k)) u) / 2 + ∑ u_1 ∈ range (ni (wm j)), d (io j + u_1) * ((VV (gp (io j + u_1))) u + 2 * ((J (S.f (uf 1))) (ph (io j + u_1))) u - 2 * ∑ l ∈ range (nO 2), ((J (S.f u)) (wf l (io j + u_1))) (orb 2 l)) - …) - ((PHI (wm j)) (Q j)) (Q j)
    rw [Hb, eQ, sum_div]; refine congrArg₂ (· - · - _) (congrArg₂ (· + ·) (sc fun k hk => ?_) (sc fun i hi => ?_)) (sc fun a ha => sc fun b hb => by beta_reduce; /-> a : ℕ;  ha : a < ni (wm j);  b : ℕ;  hb : b < ni (wm j)  ⊢ (I2 (fb 0 (wm j) a)) (PW j u) * EE (wm j) a b * (I2 (fb 0 (wm j) b)) (PW j u) = d (io j + a) * EE (wm j) a b * d (io j + b) -/ rw [dx ha, dx hb])
    --> k : ℕ;  hk : k < ncr (wm j)
    --> ⊢ (I2 (fb 2 (wm j) k)) (PW j u) ^ 2 / 2 = (ip (Fn (wm j) (we j) k)) u * (ip (Fn (wm j) (we j) k)) u / 2
    · rw [(wave_F FG K hk).ip (PW_has hu j), sq]
    --> i : ℕ;  hi : i < ni (wm j)
    --> ⊢ (I2 (fb 0 (wm j) i)) (PW j u) * ((I2 (fy (wm j) i)) (PW j u) + wa * (I2 (fb 1 (wm j) i)) (PW j u) + wb0 * (I2 (fb 3 (wm j) i)) (PW j u) - ∑ k ∈ range (ncr (wm j)), FGp (wm j) i k * (I2 (fb 2 (wm j) k)) (PW j u)) = d (io j + i) * ((VV (gp (io j + i))) u + 2 * ((J (S.f (uf 1))) (ph (io j + i))) u - 2 * ∑ l ∈ range (nO 2), ((J (S.f u)) (wf l (io j + i))) (orb 2 l))
    rw [dx hi, wave_FW FG K hi hu, wave_y FG K F hi (PW_has hu j), ← (wave_p FG K hi).2.1.ip (PW_has hu j), ← (wave_p FG K hi).2.2.ip (PW_has hu j), VV_eq, T_kin]; /-> ⊢ d (io j + i) * (((J (S.f (uf 0))) (gp (io j + i))) u + … - … + wa * (ip (Kin (gp (io j + i)))) u + wb0 * (ip (gp (io j + i))) u - (FW (gp (io j + i))) u) = d (io j + i) * (wa * (ip (Kin (gp (io j + i)))) u - (FW (gp (io j + i))) u + (wb0 * (ip (gp (io j + i))) u + ((J (S.f (uf 0))) (gp (io j + i))) u) + 2 * ((J (S.f (uf 1))) (ph (io j + i))) u - 2 * ∑ l ∈ range (nO 2), ((J (S.f u)) (wf l (io j + i))) (orb 2 l)) -/ ring
  simp only [mul_sub (d _), mul_add (d _), mul_left_comm (d _), sum_sub_distrib, sum_add_distrib, ← mul_sum] at H
  --> H : ∑ j ∈ range 23, Hb (wm j) (PW j u) = ((FW u) u / 2 + (∑ x ∈ range nI, d x * (VV (gp x)) u + 2 * ∑ i ∈ range nI, d i * ((J (S.f (uf 1))) (ph i)) u - 2 * ∑ i ∈ range nI, d i * ∑ l ∈ range (nO 2), ((J (S.f u)) (wf l i)) (orb 2 l)) - …) - …
  rw [lc_l VV fun _ _ => rfl, lc_l (J (uf 1).f) fun _ _ => rfl, show ∑ I ∈ range nI, d I * ∑ l ∈ range (nO 2), J u.f (wf l I) (orb 2 l) = ∑ l ∈ range (nO 2), J u.f (lc nI d (wf l)) (orb 2 l) by
    simp only [mul_sum, lc, bil_l]; exact sum_comm, show VV (lc nI d gp) u = ∑ j ∈ range (nO 2), ip (orb 2 j) u * VV (orb 2 j) u by
    rw [funext gp_eq, lc_lc, lc, bil_l]; refine sc fun j _ => congrArg (· * _) ?_
    --> j : ℕ;  x✝ : j < nO 2  ⊢ ∑ i ∈ range nI, d i * Cg j i = (ip (orb 2 j)) u
    rw [orb_eq, ← lc_l ip fun I _ => hd I]; exact sc fun _ _ => mul_comm ..] at H
  --> H : ∑ j ∈ range 23, Hb (wm j) (PW j u) = ((FW u) u / 2 + (∑ j ∈ range (nO 2), (ip (orb 2 j)) u * (VV (orb 2 j)) u + 2 * ((J (S.f (uf 1))) (lc nI d ph)) u - 2 * ∑ l ∈ range (nO 2), ((J (S.f u)) (lc nI d (wf l))) (orb 2 l)) - …) - …
  have Ft := sle (n := nO 2) fun j _ => fit_le κ0 (orb 2 j) (lc nI d ph) u (lc nI d (wf j))
  simp only [sum_add_distrib, ← mul_sum, ← Ex_def] at Ft
  --> Ft : ((Ex (nO 2) (orb 2)) u) u ≤ 2 * ∑ i ∈ range (nO 2), ((J (S.f u)) (lc nI d (wf i))) (orb 2 i) + (1 + 1 / kkap) * ((Ex (nO 2) (orb 2)) (lc nI d ph)) (lc nI d ph) + ∑ x ∈ range (nO 2), (1 / (2 * PI * kkap) * (T (lc nI d (wf x))) (lc nI d (wf x)) - 2 * (1 + 1 / kkap) * ((J (S.f (orb 2 x))) (lc nI d (wf x))) (lc nI d ph)) + (1 + kkap) * ((Ex (nO 2) (orb 2)) (u - lc nI d ph)) (u - lc nI d ph)
  have E := EE_le FG F d
  --> E : (1 + 1 / kkap) * ((Ex (nO 2) (orb 2)) (lc nI d ph)) (lc nI d ph) + ((J (S.f (uf 1))) (lc nI d ph)) (lc nI d ph) + kcq * (ip (lc nI d ph)) (lc nI d ph) + ∑ j ∈ range (nO 2), (1 / (2 * PI * kkap) * (T (lc nI d (wf j))) (lc nI d (wf j)) - 2 * (1 + 1 / kkap) * ((J (S.f (orb 2 j))) (lc nI d (wf j))) (lc nI d ph)) - 2 * kcq * ∑ I ∈ range nI, d I * d I ≤ ∑ j ∈ range 23, quad (ni (wm j)) (EE (wm j)) fun i => d (io j + i)
  rw [lc_l ip fun I _ => hd I] at E
  --> E : … - 2 * kcq * (ip (lc nI d ph)) u ≤ …
  have U : J (lc nU uco ug).f u u = J (lc nU uhar ug).f u u - ∑ t ∈ range nU, unuc t * J (ug t).f u u - J (uf 0).f u u / 2 - J (uf 1).f u u := by
    simp only [uf, J_lc, sum_div, ← sum_sub_distrib]; /-> ⊢ ∑ t ∈ range nU, uco t * ((J (S.f (ug t))) u) u = ∑ x ∈ range nU, (uhar x * ((J (S.f (ug x))) u) u - unuc x * ((J (S.f (ug x))) u) u - uxc 0 x * ((J (S.f (ug x))) u) u / 2 - uxc 1 x * ((J (S.f (ug x))) u) u) -/ exact sc fun t _ => by simp only [uco, uxc, if_true, one_ne_zero, if_false]; /-> t : ℕ;  x✝ : t < nU  ⊢ (uhar t - unuc t - ubet t / 2 - uloc t) * ((J (S.f (ug t))) u) u = uhar t * ((J (S.f (ug t))) u) u - unuc t * ((J (S.f (ug t))) u) u - ubet t * ((J (S.f (ug t))) u) u / 2 - uloc t * ((J (S.f (ug t))) u) u -/ ring
  rw [sig, map_add (DC _), green', ← J_ip, VV_eq u u, emu]
  --> ⊢ 0 ≤ (T u) u - ((J Vn) u) u - (2 * ((Ex (nO 2) (orb 2)) u) u + (wa * (T u) u - (FW u) u + (wb0 * (ip u) u + ((J (S.f (uf 0))) u) u)) - …) / 2 + ((DC ((mul u) u)) nuf + ((J (S.f (lc nU uhar ug))) u) u) + (shf + wb0 / 2 + 4 * nBB + kcq) * (ip u) u + ∑ j ∈ range 23, Zs (wm j) (PW j u)
  generalize lc nI d ph = p at *
  --> p : F3;  hQ : ∀ (j : ℕ), HasW j (u - p) (Q j)
  --> X : (1 + kkap) * ((Ex (nO 2) (orb 2)) (u - p)) (u - p) ≤ ((J (S.f (uf 1))) (u - p)) (u - p) + kcq * (ip (u - p)) (u - p) + …
  --> H : ∑ j ∈ range 23, Hb (wm j) (PW j u) = ((FW u) u / 2 + (… + 2 * ((J (S.f (uf 1))) p) u - …) - …) - …
  --> Ft : ((Ex (nO 2) (orb 2)) u) u ≤ … + (1 + 1 / kkap) * ((Ex (nO 2) (orb 2)) p) p + ∑ x ∈ range (nO 2), (… - 2 * (1 + 1 / kkap) * … p) + (1 + kkap) * ((Ex (nO 2) (orb 2)) (u - p)) (u - p)
  --> E : (1 + 1 / kkap) * ((Ex (nO 2) (orb 2)) p) p + ((J (S.f (uf 1))) p) p + kcq * (ip p) p + ∑ j ∈ range (nO 2), (… - 2 * (1 + 1 / kkap) * … p) - 2 * kcq * (ip p) u ≤ …
  have sb (B : Bil F3) (s : B u p = B p u) : B (u - p) (u - p) = B u u - 2 * B p u + B p p := by bsimp; /-> ⊢ (B u) u - (B p) u - ((B u) p - (B p) p) = (B u) u - 2 * (B p) u + (B p) p -/ linarith
  rw [sb ip (ip_symm ..), sb (J _) (J_symm ..)] at X
  --> X : … ≤ ((J (S.f (uf 1))) u) u - 2 * ((J (S.f (uf 1))) p) u + ((J (S.f (uf 1))) p) p + kcq * ((ip u) u - 2 * (ip p) u + (ip p) p) + …
  simp only [show mj = wm from rfl] at W
  --> W : ∑ x ∈ range 23, (gam * T2 (wm x) (PW x u) + ∑ t ∈ range nU, uco t * ((J2 (rus (ugr t)).f (zus t).f) (PW x u)) (PW x u) + shf * (I2 (PW x u)) (PW x u)) + ktrace * L ≤ …
  linear_combination B + W + H + X + Tl + Ft + E + U + nuc_le FF F u + mul_le_mul_of_nonneg_right (lNuc F).1 (T_pos.nonneg u)
theorem lower (FN : Node.Facts) (FC : Cov.Facts) (a b : ℕ → F3) (ta : ∀ k, Test (a k).f) (tb : ∀ k, Test (b k).f) (oa : Ortho ip (range 13) a) (ob : Ortho ip (range 12) b) : elower ≤ EN a b := by
  have w : Weight fun y => wb0 + (uf 0).f y := (Weight.const _).add (uf 0).weight
  have V : wa • T - FW + J (fun y => wb0 + (uf 0).f y) = VV := LinearMap.ext₂ fun u v => by rw [VV_eq]; bsimp; /-> u v : F3  ⊢ wa * (T u) v - (FW u) v + ((J fun y => wb0 + S.f (uf 0) y) u) v = wa * (T u) v - (FW u) v + (wb0 * (ip u) v + ((J (S.f (uf 0))) u) v) -/ rw [J_add (.const _) (uf 0).weight, J_const]
  have sp (n) (ψ : ℕ → F3) (t : ∀ k, Test (ψ k).f) (o : Ortho ip (range n) ψ) : eref / 2 - n * emu - ezv ≤ one n ψ + DC (rho n ψ) sig := by
    have X := exchange_le (wa • T - FW) (fun u v => by bsimp; simp only [FW_eq, T_pos.symm u, mul_comm (ip _ u)]) w (fun y u => by
      --> y : Space;  u : F3  ⊢ ((Vc y) u) u ≤ ((wa • T - FW) u) u + (wb0 + S.f (uf 0) y) * (ip u) u
      have := cover FF FG FN FC y u
      --> this : ((Vc y) u) u + ∑ m ∈ range 4, ∑ k ∈ range (crho m), ((ip (Fn m 0 k)) u ^ 2 + (ip (Fn m 1 k)) u ^ 2) ≤ wa * (T u) u + bet (√(y.ofLp 0 ^ 2 + y.ofLp 1 ^ 2)) (y.ofLp 2) * (ip u) u
      rw [show bet √(y 0 ^ 2 + y 1 ^ 2) (y 2) = wb0 + (uf 0).f y by
        rw [uf, lc, S.sum_f]; exact congrArg (wb0 + ·) (sc fun t ht => by rw [S.smul_f, ug_f FF F ht, uQ, sq_sqrt (by positivity), uxc, if_pos rfl])] at this
      --> this : … ≤ wa * (T u) u + (wb0 + S.f (uf 0) y) * (ip u) u
      simp only [sq, ← FW_eq] at this; bsimp; linarith) n (nO 2) ψ (orb 2) o
    rw [V] at X
    --> X : ∑ k ∈ range n, ((Ex n ψ) (ψ k)) (ψ k) ≤ ∑ k ∈ range n, (2 * ((Ex (nO 2) (orb 2)) (ψ k)) (ψ k) + (VV (ψ k)) (ψ k) - 2 * ∑ j ∈ range (nO 2), (ip (orb 2 j)) (ψ k) * (VV (orb 2 j)) (ψ k)) - ∑ j ∈ range (nO 2), ((Ex (nO 2) (orb 2)) (orb 2 j)) (orb 2 j) + ∑ i ∈ range (nO 2), ∑ j ∈ range (nO 2), (ip (orb 2 i)) (orb 2 j) * (VV (orb 2 i)) (orb 2 j)
    have B := sle (n := n) fun k hk => (body FF FG K F (t k)).trans_eq (by rw [o k (mem_range.2 hk) k (mem_range.2 hk), if_pos rfl])
    --> B : ∑ i ∈ range n, 0 ≤ ∑ i ∈ range n, ((T (ψ i)) (ψ i) - ((J Vn) (ψ i)) (ψ i) - (2 * ((Ex (nO 2) (orb 2)) (ψ i)) (ψ i) + (VV (ψ i)) (ψ i) - 2 * ∑ j ∈ range (nO 2), (ip (orb 2 j)) (ψ i) * (VV (orb 2 j)) (ψ i)) / 2 + (DC ((mul (ψ i)) (ψ i))) sig + emu * 1 + ∑ j ∈ range 23, Zs (wm j) (PW j (ψ i)))
    rw [sum_const_zero, sum_add_distrib, sum_add_distrib, sum_add_distrib, sum_sub_distrib, ← sum_div, sum_const, card_range, nsmul_eq_mul] at B
    --> B : 0 ≤ ∑ x ∈ range n, ((T (ψ x)) (ψ x) - ((J Vn) (ψ x)) (ψ x)) - (∑ i ∈ range n, …) / 2 + ∑ x ∈ range n, (DC ((mul (ψ x)) (ψ x))) sig + ↑n * (emu * 1) + ∑ x ∈ range n, ∑ j ∈ range 23, Zs (wm j) (PW j (ψ x))
    have Z : ∑ k ∈ range n, ∑ j ∈ range 23, Zs (wm j) (PW j (ψ k)) ≤ ezv := by
      rw [sum_comm]; refine sle fun j hj => ?_
      --> j : ℕ;  hj : j < 23
      --> ⊢ ∑ x ∈ range n, Zs (wm j) (PW j (ψ x)) ≤ ∑ n ∈ range (nzv (wm j)), ∑ x ∈ range (dim (wm j)), zvec (wm j) x n * zvec (wm j) x n
      unfold Zs; rw [sum_comm]; /-> ⊢ ∑ y ∈ range (nzv (wm j)), ∑ x ∈ range n, (∑ x_1 ∈ range (dim (wm j)), (I2 (eb (wm j) x_1)) (PW j (ψ x)) * zvec (wm j) x_1 y) ^ 2 ≤ … -/ exact sle fun l _ => zbound (e2_orth (rorth FF (by unfold wm; omega)) (zorth FF (zb_lt _))) t o j _
    rw [one, sum_sub_distrib, ← sum_div, rho, LinearMap.map_sum₂, eref_eq FG F]; /-> ⊢ (∑ j ∈ range (nO 2), ((Ex (nO 2) (orb 2)) (orb 2 j)) (orb 2 j) - ∑ i ∈ range (nO 2), ∑ j ∈ range (nO 2), (ip (orb 2 i)) (orb 2 j) * (VV (orb 2 i)) (orb 2 j)) / 2 - ↑n * emu - ezv ≤ ∑ x ∈ range n, ((T (ψ x)) (ψ x) - ((J Vn) (ψ x)) (ψ x)) - (∑ i ∈ range n, ((Ex n ψ) (ψ i)) (ψ i)) / 2 + ∑ i ∈ range n, (DC ((mul (ψ i)) (ψ i))) sig -/ linarith
  have A := sp 13 a ta oa; have B := sp 12 b tb ob
  --> A : eref / 2 - ↑13 * emu - ezv ≤ one 13 a + (DC (rho 13 a)) sig
  --> B : eref / 2 - ↑12 * emu - ezv ≤ one 12 b + (DC (rho 12 b)) sig
  have D := DC_pos.two one_pos (rho 13 a + rho 12 b) sig
  --> D : 2 * (DC (rho 13 a + rho 12 b)) sig ≤ 1 * (DC (rho 13 a + rho 12 b)) (rho 13 a + rho 12 b) + (DC sig) sig / 1
  rw [sig_eq FF FG F, LinearMap.map_add₂ DC _ _ sig] at D
  --> D : 2 * ((DC (rho 13 a)) sig + (DC (rho 12 b)) sig) ≤ … + ehart / 1
  rw [EN, elower, enuc_eq]; push_cast at A B; /-> A : eref / 2 - 13 * emu - ezv ≤ one 13 a + (DC (rho 13 a)) sig;  B : eref / 2 - 12 * emu - ezv ≤ one 12 b + (DC (rho 12 b)) sig  ⊢ enuc - ehart / 2 + eref - 25 * emu - 2 * ezv ≤ one 13 a + one 12 b + (DC (rho 13 a + rho 12 b)) (rho 13 a + rho 12 b) / 2 + enuc -/ linarith
end HF
end
end

-- Module Main
def Main.Facts : Prop :=
  (((-(52942.0 : ℝ)) ≤ Numerics.«elower») ∧ (Numerics.«eupper» < (-(307.0658757 : ℝ)))) ∧
  True
theorem Facts.Fac (h : _root_.Facts) : Fac.Facts := …  -- left out, as it's much like another proof
theorem Facts.Gto (h : _root_.Facts) : Gto.Facts :=
  ⟨h.2.2.2.2.2.2.2.2.2.2.2.2.2.2.1, h.2.2.2.2.2.2.2.2.2.2.2.2.2.2.2.1, h.2.2.2.2.2.2.2.2.2.2.2.2.2.2.2.2.1, h.2.2.2.2.2.2.2.2.2.2.2.2.2.2.2.2.2.1, h.2.2.2.2.2.2.2.2.2.2.2.2.2.2.2.2.2.2.1, h.2.2.2.2.2.2.2.2.2.2.2.2.2.2.2.2.2.2.2.1, h.2.2.2.2.2.2.2.2.2.2.2.2.2.2.2.2.2.2.2.2.1, h.2.2.2.2.2.2.2.2.2.2.2.2.2.2.2.2.2.2.2.2.2.1, h.2.2.2.2.2.2.2.2.2.2.2.2.2.2.2.2.2.2.2.2.2.2.1, h.2.2.2.2.2.2.2.2.2.2.2.2.2.2.2.2.2.2.2.2.2.2.2.1, h.2.2.2.2.2.2.2.2.2.2.2.2.2.2.2.2.2.2.2.2.2.2.2.2.1, h.2.2.2.2.2.2.2.2.2.2.2.2.2.2.2.2.2.2.2.2.2.2.2.2.2.1, h.2.2.2.2.2.2.2.2.2.2.2.2.2.2.2.2.2.2.2.2.2.2.2.2.2.2.1, h.2.2.2.2.2.2.2.2.2.2.2.2.2.2.2.2.2.2.2.2.2.2.2.2.2.2.2.1, h.2.2.2.2.2.2.2.2.2.2.2.2.2.2.2.2.2.2.2.2.2.2.2.2.2.2.2.2.1, trivial⟩
theorem Facts.Node (h : _root_.Facts) : Node.Facts := …  -- left out, as it's much like another proof
theorem Facts.Cov (h : _root_.Facts) : Cov.Facts := …  -- left out, as it's much like another proof
theorem Facts.Blk (h : _root_.Facts) : Blk.Facts := …  -- left out, as it's much like another proof
theorem Facts.Low (h : _root_.Facts) : Low.Facts :=
  ⟨h.2.2.2.2.2.2.2.2.2.2.2.2.2.2.2.2.2.2.2.2.2.2.2.2.2.2.2.2.2.2.2.2.2.2.2.2.2.2.2.2.2.2.2.2.2.2.2.2.2.2.2.2.2.2.2.1, h.2.2.2.2.2.2.2.2.2.2.2.2.2.2.2.2.2.2.2.2.2.2.2.2.2.2.2.2.2.2.2.2.2.2.2.2.2.2.2.2.2.2.2.2.2.2.2.2.2.2.2.2.2.2.2.2.1, h.2.2.2.2.2.2.2.2.2.2.2.2.2.2.2.2.2.2.2.2.2.2.2.2.2.2.2.2.2.2.2.2.2.2.2.2.2.2.2.2.2.2.2.2.2.2.2.2.2.2.2.2.2.2.2.2.2.1, h.2.2.2.2.2.2.2.2.2.2.2.2.2.2.2.2.2.2.2.2.2.2.2.2.2.2.2.2.2.2.2.2.2.2.2.2.2.2.2.2.2.2.2.2.2.2.2.2.2.2.2.2.2.2.2.2.2.2.1, h.2.2.2.2.2.2.2.2.2.2.2.2.2.2.2.2.2.2.2.2.2.2.2.2.2.2.2.2.2.2.2.2.2.2.2.2.2.2.2.2.2.2.2.2.2.2.2.2.2.2.2.2.2.2.2.2.2.2.2.1, h.2.2.2.2.2.2.2.2.2.2.2.2.2.2.2.2.2.2.2.2.2.2.2.2.2.2.2.2.2.2.2.2.2.2.2.2.2.2.2.2.2.2.2.2.2.2.2.2.2.2.2.2.2.2.2.2.2.2.2.2.1, h.2.2.2.2.2.2.2.2.2.2.2.2.2.2.2.2.2.2.2.2.2.2.2.2.2.2.2.2.2.2.2.2.2.2.2.2.2.2.2.2.2.2.2.2.2.2.2.2.2.2.2.2.2.2.2.2.2.2.2.2.2.1, h.2.2.2.2.2.2.2.2.2.2.2.2.2.2.2.2.2.2.2.2.2.2.2.2.2.2.2.2.2.2.2.2.2.2.2.2.2.2.2.2.2.2.2.2.2.2.2.2.2.2.2.2.2.2.2.2.2.2.2.2.2.2.1, h.2.2.2.2.2.2.2.2.2.2.2.2.2.2.2.2.2.2.2.2.2.2.2.2.2.2.2.2.2.2.2.2.2.2.2.2.2.2.2.2.2.2.2.2.2.2.2.2.2.2.2.2.2.2.2.2.2.2.2.2.2.2.2.1, h.2.2.2.2.2.2.2.2.2.2.2.2.2.2.2.2.2.2.2.2.2.2.2.2.2.2.2.2.2.2.2.2.2.2.2.2.2.2.2.2.2.2.2.2.2.2.2.2.2.2.2.2.2.2.2.2.2.2.2.2.2.2.2.2.1, h.2.2.2.2.2.2.2.2.2.2.2.2.2.2.2.2.2.2.2.2.2.2.2.2.2.2.2.2.2.2.2.2.2.2.2.2.2.2.2.2.2.2.2.2.2.2.2.2.2.2.2.2.2.2.2.2.2.2.2.2.2.2.2.2.2.1, trivial⟩
theorem Facts.Main (h : _root_.Facts) : Main.Facts := …  -- left out, as it's much like another proof
section
theorem main : Facts → Claim (-52942.0) ∧ ¬Claim (-307.0658757) := fun h =>
  have u := HF.upper h.Gto
  HF.both_bounds (fun a b ta tb oa ob => le_trans h.Main.1.1 (HF.lower h.Fac h.Gto h.Blk h.Low h.Node h.Cov a b ta tb oa ob)) _ _ u.1 u.2.1 (lt_of_eq_of_lt u.2.2 h.Main.1.2)
end
```
